# Two isomers of CH₂BeN: bounds proved in Lean

## Problem

I want rigorous lower and upper bounds on the ground-state energy of CH₂BeN at a geometry A minus that at a geometry B, in hartree. A is the radical CH₂BeN (SMILES [Be]=[C]N). B is the radical CH₂BeN (SMILES [BeH][N]=[CH]). The Hamiltonian is the nonrelativistic Coulomb one, with fixed point nuclei, and each energy includes their repulsion. The Lean file below gives their positions in bohr. Each energy is the infimum over states of every spin.

## Result

The exact value is between -1.83361 and 1.88451.

## The claim in Lean 4

```lean
import Mathlib

open MeasureTheory

abbrev Space := EuclideanSpace ℝ (Fin 3)

/-- `N` quantum particles: their masses, their potential energy, and a condition on their wave function. -/
structure Particles (N : ℕ) where
  mass : Fin N → ℝ
  potential : (Fin N → Space) → ℝ
  Allowed : ((Fin N → Space) → ℝ) → Prop

def Particles.IsState {N : ℕ} (S : Particles N) (ψ : (Fin N → Space) → ℝ) : Prop :=
  ContDiff ℝ (⊤ : ℕ∞) ψ ∧ HasCompactSupport ψ ∧ S.Allowed ψ ∧ ∫ x, ψ x ^ 2 = 1

noncomputable def kinetic {N : ℕ} (mass : Fin N → ℝ) (ψ : (Fin N → Space) → ℝ)
    (x : Fin N → Space) : ℝ :=
  ∑ i, ∑ k, fderiv ℝ ψ x (Pi.single i (EuclideanSpace.single k 1)) ^ 2 / (2 * mass i)

noncomputable def Particles.energy {N : ℕ} (S : Particles N) (ψ : (Fin N → Space) → ℝ) : ℝ :=
  ∫ x, (kinetic S.mass ψ x + S.potential x * ψ x ^ 2)

noncomputable def Particles.groundEnergy {N : ℕ} (S : Particles N) : ℝ :=
  sInf (S.energy '' {ψ | S.IsState ψ})

/-- The Pauli principle for electrons, of which the first `up` have spin up and the rest spin down. -/
def Pauli {N : ℕ} (up : ℕ) (ψ : (Fin N → Space) → ℝ) : Prop :=
  ∀ i j : Fin N, i ≠ j → (i.val < up ↔ j.val < up) → ∀ x, ψ (x ∘ Equiv.swap i j) = -ψ x

/-- The Coulomb energy of electrons at `x`, among nuclei given as (charge, position). -/
noncomputable def coulomb {N : ℕ} (nuclei : List (ℝ × Space)) (x : Fin N → Space) : ℝ :=
  ∑ i, ((∑ j ∈ Finset.Iio i, 1 / ‖x i - x j‖) - (nuclei.map fun n => n.1 / ‖x i - n.2‖).sum)

/-- The Coulomb repulsion of the nuclei, with each pair counted once. -/
noncomputable def nuclearRepulsion : List (ℝ × Space) → ℝ
  | [] => 0
  | n :: rest => (rest.map fun m => n.1 * m.1 / ‖n.2 - m.2‖).sum + nuclearRepulsion rest

/-- `N` electrons, `up` of them with spin up, among fixed nuclei. -/
noncomputable def molecule (N up : ℕ) (nuclei : List (ℝ × Space)) : Particles N where
  mass _ := 1
  potential x := coulomb nuclei x + nuclearRepulsion nuclei
  Allowed := Pauli up

/-- The same particles, with a further condition on their wave function. -/
def Particles.restrict {N : ℕ} (S : Particles N) (P : ((Fin N → Space) → ℝ) → Prop) : Particles N :=
  { S with Allowed := fun ψ => S.Allowed ψ ∧ P ψ }

/-- The same particles, with `V` added to their potential energy. -/
def Particles.perturb {N : ℕ} (S : Particles N) (V : (Fin N → Space) → ℝ) : Particles N :=
  { S with potential := fun x => S.potential x + V x }

/-- The energy levels, by the min-max principle. They are counted from 0, with multiplicity. -/
noncomputable def Particles.level {N : ℕ} (S : Particles N) (k : ℕ) : ℝ :=
  sInf {E | ∃ ψ : Fin (k + 1) → (Fin N → Space) → ℝ, ∀ c : Fin (k + 1) → ℝ, ∑ a, c a ^ 2 = 1 →
    S.IsState (∑ a, c a • ψ a) ∧ S.energy (∑ a, c a • ψ a) ≤ E}

noncomputable def mean {N : ℕ} (f ψ : (Fin N → Space) → ℝ) : ℝ :=
  ∫ x, f x * ψ x ^ 2

/-- The value of `A` in the ground state, or its least value if there are several: the lower limit of
`A ψ` as the energy of `ψ` tends to the lowest. -/
noncomputable def Particles.groundValue {N : ℕ} (S : Particles N) (A : ((Fin N → Space) → ℝ) → ℝ) : ℝ :=
  sSup {a | ∃ ε > 0, ∀ ψ, S.IsState ψ → S.energy ψ ≤ S.groundEnergy + ε → a ≤ A ψ}

noncomputable def geometryA : List (ℝ × Space) :=
  [(4, !₂[-3.638, -0.015, 0]), (6, !₂[-0.621, 0.024, 0]), (7, !₂[1.789, -0.006, 0]),
   (1, !₂[2.896, 1.6, 0]), (1, !₂[2.855, -1.64, 0])]

noncomputable def geometryB : List (ℝ × Space) :=
  [(4, !₂[-2.889, 0.032, 0]), (7, !₂[-0.037, 0.042, 0]), (6, !₂[2.243, -0.28, 0]),
   (1, !₂[-5.385, 0.062, 0]), (1, !₂[3.741, 1.197, 0])]

noncomputable def quantity : ℝ :=
  (molecule 19 10 geometryA).groundEnergy
    - (molecule 19 10 geometryB).groundEnergy

def Claim (bound : ℝ) : Prop :=
  bound ≤ quantity
```

## Numerical facts

These assertions were checked in ball arithmetic. The proof assumes them, as the proposition `Facts` about exact real numbers, with their definitions in the namespace `Numerics`. A body of `...` stands for an array in the certificate.

```python
# Left out here: 86 repetitive lines, which define qm_gauss_derivative, qm_gauss_coefficient, qm_boys_down, qm_hermite_coulomb, qm_expansion, qm_product, qm_overlap, qm_slopes, qm_triple, qm_oscillator, sg, sqr and more.

def ovl(a: Real, b: Real, d: Real) -> Real:
    q = 1 / (a + b)
    return p32(cpi * q) * exp(-(a * b * q * d))
def kinl(a: Real, b: Real, d: Real) -> Real:
    m = a * b / (a + b)
    return m * (3 - 2 * m * d) * ovl(a, b, d)
def cm(s: Real, d: Real) -> Real:
    return erf(sqrt(d / s)) / sqrt(d) if 0.0000013 * s < d else 2 * rpi / sqrt(s) * boys(0, d / s)
def coul(a: Real, b: Real, d: Real) -> Real:
    return p32(cpi / a) * p32(cpi / b) * cm(1 / a + 1 / b, d)
def ove(p: Nat, a: Real, x: Real, y: Real, z: Real, b: Real, u: Real, v: Real, w: Real) -> Real:
    q = 1 / (a + b)
    m = -(a * b * q)
    d = sqr(x - u) + sqr(y - v)
    return p32(cpi * q) * (exp(m * (d + sqr(z - w))) + sg(p) * exp(m * (d + sqr(z + w)))) * 0.5
def kine(p: Nat, a: Real, x: Real, y: Real, z: Real, b: Real, u: Real, v: Real, w: Real) -> Real:
    return (kinl(a, b, dd(x, y, z, u, v, w)) + sg(p) * kinl(a, b, dd(x, y, z, u, v, -w))) / 2

def om0(s: Nat) -> Real:
    return 2 - sg(s)
def om1(s: Nat) -> Real:
    return 6 - 4 * sg(s)

def tri(a: Nat, b: Nat) -> Nat:
    return a * (a + 1) // 2 + b if b <= a else b * (b + 1) // 2 + a
def ta(i: Nat) -> Nat: ...
def tb(i: Nat) -> Nat: ...
def ntri() -> Nat: ...
assert all(ta(tri(a, b)) == a and tb(tri(a, b)) == b or ta(tri(a, b)) == b and tb(tri(a, b)) == a for a in range(ntri()) for b in range(ntri()))
def wt(p: Nat, q: Nat) -> Real:
    return 0.5 if p == q else 1
def sn(s: Nat, p: Nat, q: Nat) -> Real:
    return 1 if s == 0 or q < p else 0 if p == q else -1
def bsr(x: Real, lo: Nat, h: Nat, k: Nat) -> Nat:
    return lo if k == 0 else bsr(x, lo + h if real(lo + h) < x else lo, h // 2, k - 1)

def pm(k1: Real, k2: Real, k3: Real, k4: Real, k5: Real, k6: Real, s: Real, d: Real) -> Real:
    m = cm(s, d)
    h = s * 0.5
    h3 = s + h
    a0 = (d - h) * m + sqrt(s) * rpi * exp(-(d / s))
    r1 = a0 + s * m
    a1 = d * r1 + h * a0
    r3 = a1 + (s + s) * r1
    r5 = d * r3 + h3 * (a1 + r3 + r3)
    r2 = d + h3
    a2 = d * (r2 + s)
    r4 = a2 + (h3 + s) * r2
    r6 = (r2 + s + s) * r4 + (s + s) * a2
    return k1 * r1 + k2 * r2 + k3 * r3 + k4 * r4 + k5 * r5 + k6 * r6
def kr(i: Nat) -> Real: ...
def lc(i: Nat) -> Real: ...
def lt(i: Nat) -> Real: ...
def ln() -> Nat: ...
def nc(i: Nat) -> Real: ...
def nt(i: Nat) -> Real: ...
def nn() -> Nat: ...
def ninf() -> Real: ...
def neps() -> Real: ...
def rmean(s: Real, d: Real) -> Real:
    return pm(kr(1), kr(2), kr(3), kr(4), kr(5), kr(6), s, d)
def rq(r: Real) -> Real:
    return kr(1) + r * (kr(2) + r * (kr(3) + r * (kr(4) + r * (kr(5) + r * kr(6)))))
def wl(r: Real) -> Real:
    return sum(lc(i) * exp(-lt(i) * r ** 2) for i in range(ln()))
def wn(r: Real) -> Real:
    return sum(nc(i) * exp(-nt(i) * r ** 2) for i in range(nn()))
def gk(w: Nat, i: Nat) -> Real: ...
def gn(w: Nat) -> Nat: ...
def grid(w: Nat, i: Nat) -> Real:
    return gk(w, i // 256) + (gk(w, i // 256 + 1) - gk(w, i // 256)) * (i % 256) / 256
assert all(0 < kr(i + 1) for i in range(6))
assert all(0 < lc(i) and 0 < lt(i) for i in range(ln()))
assert all(0 < nc(i) and 0 < nt(i) for i in range(nn()))
assert 0 < ninf() and 0 < neps() and grid(0, 0) == 0 and grid(1, 0) == 0
assert all(0 <= grid(0, i) and 1 <= (1 - grid(0, i + 1) * wl(grid(0, i))) * rq(grid(0, i)) for i in range(gn(0)))
assert 0 < grid(0, gn(0)) and 1 <= (1 - sum(lc(i) / lt(i) for i in range(ln())) / grid(0, gn(0))) * rq(grid(0, gn(0)))
assert all(0 <= grid(1, i) and 1 <= grid(1, i) * (wn(grid(1, i + 1)) + ninf()) + neps() / grid(1, i + 1) for i in range(gn(1)))
assert 1 <= grid(1, gn(1)) * ninf()
def cloud(s: Real, d: Real) -> Real:
    return exp(-d / s) / sqrt(s) ** 3
def wid(t: Real, b: Real) -> Real:
    return posi(1 / b - 1 / (2 * t))
def swt(t: Real, b: Real) -> Real:
    return sqrt(1 / (2 * t) + wid(t, b)) ** 3

def A_gr(e: Nat, i: Nat) -> Real: ...
def A_nL() -> Nat: ...
def A_oP() -> Nat: ...
def A_NZ(a: Nat) -> Real:
    return (real(4) if a == 0 else real(6) if a == 1 else real(7) if a == 2 else real(1) if a == 3 else real(1))
def A_NX(a: Nat, k: Nat) -> Real:
    return ((real(-3.638) if k == 0 else real(-0.015) if k == 1 else real(0)) if a == 0 else (real(-0.621) if k == 0 else real(0.024) if k == 1 else real(0)) if a == 1 else (real(1.789) if k == 0 else real(-0.006) if k == 1 else real(0)) if a == 2 else (real(2.896) if k == 0 else real(1.6) if k == 1 else real(0)) if a == 3 else (real(2.855) if k == 0 else real(-1.64) if k == 1 else real(0)))
A_enuc = sum(A_NZ(a) * A_NZ(b) / sqrt(sum((A_NX(a, k) - A_NX(b, k)) ** 2 for k in range(3))) for a in range(5) for b in range(a))
@table(A_nL())
def A_ex(i: Nat) -> Real:
    return posi(A_gr(0, i))
@table(A_nL())
def A_gx(i: Nat) -> Real:
    return A_NX((i - A_oP()) // nn(), 0) if A_oP() <= i and i < A_oP() + 5 * nn() else A_gr(1, i)
@table(A_nL())
def A_gy(i: Nat) -> Real:
    return A_NX((i - A_oP()) // nn(), 1) if A_oP() <= i and i < A_oP() + 5 * nn() else A_gr(2, i)
@table(A_nL())
def A_gz(i: Nat) -> Real:
    return A_gr(3, i)
def A_na() -> Nat: ...
def A_no() -> Nat: ...
def A_M() -> Nat: ...
def A_par0(p: Nat) -> Nat: ...
def A_C0(p: Nat, i: Nat) -> Real: ...
@table(ntri())
def A_par(p: Nat) -> Nat:
    return A_par0(p) % 2
def A_len(p: Nat) -> Nat:
    return A_na() if A_par(p) == 0 else A_no()
def A_ov(p: Nat, i: Nat, j: Nat) -> Real:
    return ove(p, A_ex(i), A_gx(i), A_gy(i), A_gz(i), A_ex(j), A_gx(j), A_gy(j), A_gz(j))
@table(A_M(), A_na())
def A_SC0(q: Nat, i: Nat) -> Real:
    return sum(A_C0(q, j) * A_ov(A_par(q), i, j) for j in range(A_na()))
def A_S0(p: Nat, q: Nat) -> Real:
    return sum(A_C0(p, i) * A_SC0(q, i) for i in range(A_na())) if A_par(p) == A_par(q) else 0
@table(A_M(), A_M())
def A_GW(i: Nat, j: Nat) -> Real:
    return A_S0(j, i) - sum(A_GW(k, j) * A_GW(k, i) / A_GW(k, k) for k in range(i))
@table(A_M(), A_M())
def A_GU(i: Nat, p: Nat) -> Real:
    return (dl(i, p) - sum(A_GW(k, i) / sqrt(A_GW(k, k)) * A_GU(k, p) for k in range(i))) / sqrt(A_GW(i, i))
@table(A_M(), A_na())
def A_C(p: Nat, i: Nat) -> Real:
    return sum(A_GU(p, q) * A_C0(q, i) for q in range(A_M()))
A_n1 = A_na() + A_no()
assert A_no() <= A_na() and A_n1 <= ntri() and A_M() <= ntri()
assert all(0 < A_GW(i, i) for i in range(A_M()))
assert all(A_par(q) == A_par(p) or A_GU(p, q) == 0 for p in range(A_M()) for q in range(A_M()))
assert all(i < A_len(p) or A_C(p, i) == 0 for p in range(A_M()) for i in range(A_na()))
assert all(i < A_no() or A_gz(i) == 0 for i in range(A_na()))
@table(A_n1)
def A_hi(d: Nat) -> Nat:
    return d if d < A_na() else d - A_na()
@table(A_n1)
def A_fl(d: Nat) -> Nat:
    return 0 if d < A_na() else 1
@table(A_n1)
def A_zz(d: Nat) -> Real:
    return sg(A_fl(d)) * A_gz(A_hi(d))
@table(A_n1)
def A_d1(d: Nat) -> Nat:
    return A_na() + A_hi(d) if A_hi(d) < A_no() else A_hi(d)

def g1(a: Real, c: Real, x: Real) -> Real:
    return exp(-(a * sqr(x - c)))
def up1(a: Real, c: Real, lo: Real, h: Real, i: Nat) -> Real:
    return exp(a * (h * h / 4 - sqr(lo + i * h - c))) if a * (h * h) < 1.7 else exp(-(a * sqr(max(0, max(lo - c, c - (lo + 8 * h))))))
def lo1(a: Real, c: Real, lo: Real, h: Real, i: Nat) -> Real:
    return exp(-(a * (h * h / 4 + sqr(lo + i * h + h / 2 - c))))
def sl1(a: Real, c: Real, lo: Real, h: Real, i: Nat) -> Real:
    return a * h * (lo + i * h + h / 2 - c)
def gap(c: Real, lo: Real, up: Real) -> Real:
    return lo - c if c < lo else c - up if up < c else 0

def A_nP() -> Nat: ...
def A_nJ() -> Nat: ...
def A_nf() -> Nat: ...
def A_oA() -> Nat: ...
def A_nm() -> Nat: ...
def A_pf(m: Nat) -> Nat: ...
def A_F0(m: Nat, t: Nat, j: Nat) -> Real: ...
def A_cb(m: Nat) -> Real: ...
def A_cP0(k: Nat) -> Real: ...
def A_lim(w: Nat) -> Real: ...
A_nV = 5 * nn() + A_nJ()
A_ns = (A_nf() + A_nJ()) * 2
def A_ai(j: Nat) -> Nat:
    return A_oA() + j if j < A_nf() else A_oP() + (5 * nn() + (j - A_nf()))
def A_F(m: Nat, t: Nat, j: Nat) -> Real:
    return A_F0(m, t, j) if A_ex(A_ai(j)) < 2 * lt(t) else 0
@table(A_nm() + 1, A_nf() + A_nJ())
def A_Fc(m: Nat, j: Nat) -> Real:
    return sum(A_F(m, t, j) for t in range(ln()))
@table(A_nm() + 1, ln(), A_ns)
def A_Fq(m: Nat, t: Nat, s: Nat) -> Real:
    return A_F(m, t, s // 2) * sg(A_pf(m) * (s % 2)) / 2
@table(ln(), A_ns, A_ns)
def A_SG(t: Nat, s: Nat, r: Nat) -> Real:
    i = A_ai(s // 2)
    j = A_ai(r // 2)
    return swt(lt(t), A_ex(i)) * swt(lt(t), A_ex(j)) * cloud(wid(lt(t), A_ex(i)) + wid(lt(t), A_ex(j)), dd(A_gx(i), A_gy(i), sg(s % 2) * A_gz(i), A_gx(j), A_gy(j), sg(r % 2) * A_gz(j))) / (lc(t) * sqrt(1 / lt(t)) ** 3)
@table(A_nm() + 1, ln(), A_ns)
def A_SF(m: Nat, t: Nat, s: Nat) -> Real:
    return sum(A_SG(t, s, r) * A_Fq(m, t, r) for r in range(A_ns))
assert psd(A_nm() + 1, lambda m, n: (2 * A_cb(m) if n == A_nm() else dl(m, n)) - sum(A_Fq(m, t, s) * A_SF(n, t, s) for t in range(ln()) for s in range(A_ns)))
assert A_pf(A_nm()) == 0 and all(A_Fc(A_nm(), j) == 0 for j in range(A_nf())) and all(A_Fc(m, A_nf() + j) == 0 for m in range(A_nm()) for j in range(A_nJ()))
assert all(A_gz(A_oP() + k) == 0 for k in range(A_nV)) and all(A_ex(A_oP() + k) == nt(k % nn()) for k in range(5 * nn()))
@table(A_nV)
def A_cV(k: Nat) -> Real:
    return -(A_NZ(k // nn()) * nc(k % nn())) if k < 5 * nn() else A_Fc(A_nm(), A_nf() + (k - 5 * nn()))
def A_cP(k: Nat) -> Real:
    return posi(A_cP0(k))
@table(2, A_nP())
def A_tot(w: Nat, k: Nat) -> Real:
    return (A_cV(k) if k < A_nV else 0) + A_cP(k) if w == 0 else -(A_cP(k) / A_ex(A_oP() + k))
def A_nN(w: Nat) -> Nat: ...
@table(2, A_nP() + A_nP())
def A_tc(w: Nat, k: Nat) -> Real:
    return (A_tot(w, k) if A_gz(A_oP() + k) == 0 else A_tot(w, k) / 2) if k < A_nP() else (0 if A_gz(A_oP() + (k - A_nP())) == 0 else A_tot(w, k - A_nP()) / 2)
def A_pk(k: Nat) -> Nat:
    return A_oP() + (k if k < A_nP() else k - A_nP())
@table(3, A_nP() + A_nP())
def A_PX(e: Nat, k: Nat) -> Real:
    return A_gx(A_pk(k)) if e == 0 else A_gy(A_pk(k)) if e == 1 else A_gz(A_pk(k)) if k < A_nP() else -A_gz(A_pk(k))
def A_lo(w: Nat, b: Nat, e: Nat) -> Real: ...
def A_up(w: Nat, b: Nat, e: Nat) -> Real: ...
def A_ax(w: Nat, b: Nat) -> Nat: ...
def A_ch(w: Nat, b: Nat, k: Nat) -> Nat: ...
def A_nl(w: Nat) -> Nat: ...
def A_root(w: Nat) -> Nat: ...
def A_bn(w: Nat, b: Nat) -> Nat: ...
def A_bi(w: Nat, b: Nat, k: Nat) -> Nat: ...
def A_bm(w: Nat, b: Nat) -> Nat: ...
def A_bj(w: Nat, b: Nat, k: Nat) -> Nat: ...
def A_bx(w: Nat, b: Nat, k: Nat) -> Real:
    return -A_tc(w, k) * exp(-(A_ex(A_pk(k)) * sum(sqr(gap(A_PX(e, k), A_lo(w, b, e), A_up(w, b, e))) for e in range(3)))) if A_tc(w, k) < 0 else 0
def A_blk(w: Nat, b: Nat) -> Nat:
    n = A_bm(w, b)
    d = A_lim(w) - sum(A_bx(w, b, k) for k in range(A_nN(w))) + sum(A_bx(w, b, A_bj(w, b, k)) for k in range(n))
    m = A_bn(w, b)
    @table(3)
    def h(e: Nat) -> Real:
        return (A_up(w, b, e) - A_lo(w, b, e)) / 8
    @table(3, 9, n)
    def U(e: Nat, i: Nat, k: Nat) -> Real:
        return up1(A_ex(A_pk(A_bj(w, b, k))), A_PX(e, A_bj(w, b, k)), A_lo(w, b, e), h(e), i)
    @table(9, 9, n)
    def UU(i: Nat, j: Nat, k: Nat) -> Real:
        return (-A_tc(w, A_bj(w, b, k)) if A_tc(w, A_bj(w, b, k)) < 0 else 0) * U(0, i, k) * U(1, j, k)
    @table(9, 9, 9)
    def N(i: Nat, j: Nat, l: Nat) -> Real:
        return sum(UU(i, j, k) * U(2, l, k) for k in range(n))
    @table(3, 8, m)
    def L(e: Nat, i: Nat, k: Nat) -> Real:
        return lo1(A_ex(A_pk(A_bi(w, b, k))), A_PX(e, A_bi(w, b, k)), A_lo(w, b, e), h(e), i)
    @table(3, 8, m)
    def G(e: Nat, i: Nat, k: Nat) -> Real:
        return sl1(A_ex(A_pk(A_bi(w, b, k))), A_PX(e, A_bi(w, b, k)), A_lo(w, b, e), h(e), i)
    @table(8, 8, m)
    def X0(i: Nat, j: Nat, k: Nat) -> Real:
        return (0 if A_tc(w, A_bi(w, b, k)) < 0 else A_tc(w, A_bi(w, b, k))) * L(0, i, k) * L(1, j, k)
    @table(8, 8, m)
    def X1(i: Nat, j: Nat, k: Nat) -> Real:
        return X0(i, j, k) * G(0, i, k)
    @table(8, 8, m)
    def X2(i: Nat, j: Nat, k: Nat) -> Real:
        return X0(i, j, k) * G(1, j, k)
    @table(8, m)
    def X3(l: Nat, k: Nat) -> Real:
        return L(2, l, k) * G(2, l, k)
    def bad(i: Nat, j: Nat, l: Nat) -> Nat:
        p0 = d + sum(X0(i, j, k) * L(2, l, k) for k in range(m))
        p1 = sum(X1(i, j, k) * L(2, l, k) for k in range(m))
        p2 = sum(X2(i, j, k) * L(2, l, k) for k in range(m))
        p3 = sum(X0(i, j, k) * X3(l, k) for k in range(m))
        return sum(0 if N(i + u, j + v, l + t) <= p0 + sg(u) * p1 + sg(v) * p2 + sg(t) * p3 else 1 for u in range(2) for v in range(2) for t in range(2))
    return sum(bad(i, j, l) for i in range(8) for j in range(8) for l in range(8))
assert A_nV <= A_nP() and all(abs(A_PX(e, k)) <= 2048 for k in range(A_nP() + A_nP()) for e in range(3))
assert all(A_nN(w) <= A_nP() + A_nP() and all(k < A_nN(w) or 0 <= A_tc(w, k) for k in range(A_nP() + A_nP())) and all(A_lo(w, A_root(w), e) <= (0 if e == 2 else -4096) and 4096 <= A_up(w, A_root(w), e) for e in range(3)) and sum((-A_tc(w, k) if A_tc(w, k) < 0 else 0) * g1(A_ex(A_pk(k)), 0, 2048) for k in range(A_nN(w))) <= A_lim(w) for w in range(2))
assert all(b < A_nl(w) or A_ch(w, b, 0) < b and A_ch(w, b, 1) < b and A_lo(w, A_ch(w, b, 1), A_ax(w, b)) <= A_up(w, A_ch(w, b, 0), A_ax(w, b)) and all(A_lo(w, A_ch(w, b, 0), e) <= A_lo(w, b, e) and A_up(w, b, e) <= A_up(w, A_ch(w, b, 1), e) and (e == A_ax(w, b) or A_up(w, b, e) <= A_up(w, A_ch(w, b, 0), e) and A_lo(w, A_ch(w, b, 1), e) <= A_lo(w, b, e)) for e in range(3)) for w in range(2) for b in range(A_root(w) + 1))
assert all(all(A_lo(w, b, e) < A_up(w, b, e) for e in range(3)) and all(A_bi(w, b, k) < A_nP() + A_nP() and (k == 0 or A_bi(w, b, k - 1) < A_bi(w, b, k)) for k in range(A_bn(w, b))) and all(A_bj(w, b, k) < A_nN(w) and (k == 0 or A_bj(w, b, k - 1) < A_bj(w, b, k)) for k in range(A_bm(w, b))) and A_blk(w, b) == 0 for w in range(2) for b in range(A_nl(w)))

def A_nU() -> Nat: ...
def A_nT() -> Nat: ...
def A_ui(k: Nat) -> Nat: ...
def A_Uc(p: Nat, k: Nat) -> Real: ...
def A_K0(a: Nat, b: Nat) -> Real: ...
@table(2, A_nT(), A_nT())
def A_K(p: Nat, a: Nat, b: Nat) -> Real:
    return A_K0(max(a, b) + 1, min(a, b)) if p == 0 else A_K0(min(a, b), max(a, b))
@table(2, A_nL(), A_nL())
def A_SL0(p: Nat, i: Nat, j: Nat) -> Real:
    return A_ov(p, i, j) if j <= i else 0
def A_SL(p: Nat, i: Nat, j: Nat) -> Real:
    return A_SL0(p, i, j) if j <= i else A_SL0(p, j, i)
@table(ntri(), A_nL())
def A_Uh(p: Nat, i: Nat) -> Real:
    return sum(A_Uc(p, k) * A_SL(A_par(p), i, A_ui(k)) for k in range(A_nU()))
@table(A_M(), A_nT())
def A_Bh(p: Nat, i: Nat) -> Real:
    return sum(A_C(p, k) * A_SL(A_par(p), i, k) for k in range(A_na()))
def A_Ah(p: Nat, i: Nat) -> Real: ...
def A_Au(s: Nat, i: Nat, p: Nat) -> Real:
    return A_Uh(p, i) if s % 2 == A_par(p) else 0
def A_A(s: Nat, i: Nat, p: Nat) -> Real:
    return A_Ah(p, i) if s % 2 == A_par(p) else 0
def A_B(s: Nat, i: Nat, p: Nat) -> Real:
    return A_Bh(p, i) if s % 2 == A_par(p) else 0
@table(ntri(), ntri())
def A_pp(p: Nat, q: Nat) -> Nat:
    return (A_par(p) + A_par(q)) % 2

def A_M0() -> Nat: ...
def A_nx() -> Nat: ...
def A_nc(c: Nat) -> Nat: ...
def A_pi(c: Nat, i: Nat) -> Nat: ...
def A_pj(c: Nat, i: Nat) -> Nat: ...
def A_pos0(p: Nat, q: Nat) -> Nat: ...
def A_xl(k: Nat, E: Nat) -> Nat: ...
def A_ci(s: Nat, c: Nat, l: Nat, E: Nat) -> Real: ...
def A_adj(w: Nat, a: Nat, k: Nat) -> Nat: ...
def A_deg(w: Nat, a: Nat) -> Nat: ...
def A_apos(w: Nat, j: Nat) -> Nat: ...
def A_prm0(k: Nat) -> Real: ...
def A_pw0(s: Nat, p: Nat, q: Nat) -> Real: ...
def A_D0(p: Nat, q: Nat) -> Real: ...
@table(12)
def A_prm(k: Nat) -> Real:
    return posi(A_prm0(k))
def A_pw(s: Nat, p: Nat, q: Nat) -> Real:
    return posi(A_pw0(s, p, q))
@table(A_M(), A_M())
def A_pos(p: Nat, q: Nat) -> Nat:
    return A_pos0(max(p, q), min(p, q))
@table(2, A_nx() * 2)
def A_key(w: Nat, j: Nat) -> Nat:
    return A_xl((w + j % 2) % 2, j // 2)
@table(2, 2, 2, A_nx() * 2)
def A_sig(s: Nat, c: Nat, p: Nat, j: Nat) -> Real:
    return sg((p + c) * A_xl(2, j // 2)) if j % 2 == 0 else sg(s) * sg(p * A_xl(2, j // 2))
assert all(all(A_key(w, j) < A_nT() and A_apos(w, j) < A_deg(w, A_key(w, j)) and A_adj(w, A_key(w, j), A_apos(w, j)) == j for j in range(A_nx() * 2)) and all(A_adj(w, i, k) < A_nx() * 2 and A_key(w, A_adj(w, i, k)) == i and A_apos(w, A_adj(w, i, k)) == k for i in range(A_nT()) for k in range(A_deg(w, i))) for w in range(2))
assert all(A_pp(p, q) < 2 and A_pos(p, q) < A_nc(A_pp(p, q)) and A_pi(A_pp(p, q), A_pos(p, q)) == p and A_pj(A_pp(p, q), A_pos(p, q)) == q for p in range(A_M0()) for q in range(p + 1)) and all(A_pi(c, i) < A_M0() and A_pj(c, i) <= A_pi(c, i) and A_pp(A_pi(c, i), A_pj(c, i)) == c and A_pos(A_pi(c, i), A_pj(c, i)) == i for c in range(2) for i in range(A_nc(c)))
assert A_M0() <= A_M() and all(sum(A_pw(s, k, i) for i in range(A_M0()) for s in range(2)) <= 1 for k in range(A_M0()))
@table(2, 2, A_nc(0), A_M(), A_nT())
def A_tm(s: Nat, c: Nat, l: Nat, r: Nat, a: Nat) -> Real:
    p = (A_par(r) + c) % 2
    return sum(A_ci(s, c, l, A_adj(0, a, k) // 2) * A_sig(s, c, p, A_adj(0, a, k)) * A_Ah(r, A_key(1, A_adj(0, a, k))) for k in range(A_deg(0, a)))
@table(2, 2, A_nc(0), A_M(), A_M())
def A_AA(s: Nat, c: Nat, l: Nat, r: Nat, t: Nat) -> Real:
    return sum(A_Ah(r, a) * A_tm(s, c, l, t, a) for a in range(A_nT())) if A_par(r) == (A_par(t) + c) % 2 else 0
@table(2, 2, A_nc(0), A_M0(), A_nT())
def A_Kt(s: Nat, c: Nat, l: Nat, r: Nat, a: Nat) -> Real:
    p = (A_par(r) + c) % 2
    return sum(A_K(p, a, b) * A_tm(s, c, l, r, b) for b in range(A_nT()))
def A_cw(w: Nat, s: Nat) -> Real:
    return om0(s) / 2 if w == 2 else sg(s) if w == 3 else dl(w, s)
@table(4, A_M0(), A_M0(), A_M0(), A_nT())
def A_xy(w: Nat, r: Nat, p: Nat, q: Nat, a: Nat) -> Real:
    return sum(A_cw(w, s) * sn(s, p, q) * A_tm(s, A_pp(p, q), A_pos(p, q), r, a) for s in range(2))
@table(4, A_M0(), A_M0(), A_M0(), A_nT())
def A_Kxy(w: Nat, r: Nat, p: Nat, q: Nat, a: Nat) -> Real:
    return sum(A_cw(w, s) * sn(s, p, q) * A_Kt(s, A_pp(p, q), A_pos(p, q), r, a) for s in range(2))
def A_p3(r: Nat, p: Nat, q: Nat) -> Nat:
    return (A_par(r) + A_pp(p, q)) % 2
def A_KG(w: Nat, r: Nat, p: Nat, q: Nat, s: Nat, t: Nat, u: Nat) -> Real:
    return sum(A_xy(w, r, p, q, a) * A_Kxy(w, s, t, u, a) for a in range(A_nT())) if A_p3(r, p, q) == A_p3(s, t, u) else 0
@table(2, A_M0(), A_M0(), A_M0(), A_M0())
def A_XX(w: Nat, p: Nat, q: Nat, r: Nat, s: Nat) -> Real:
    return sum(A_KG(w + 2, p, l, q, r, l, s) for l in range(A_M0()))
@table(A_M0(), A_M0())
def A_NN(r: Nat, s: Nat) -> Real:
    return sum(om0(c) * A_KG(c, r, p, q, s, p, q) for p in range(A_M0()) for q in range(A_M0()) for c in range(2))
@table(2, A_M0(), A_nT())
def A_mf(s: Nat, p: Nat, a: Nat) -> Real:
    return sum((A_xy(2, r, p, q, a) if s == A_p3(r, p, q) else 0) * A_D0(r, q) for q in range(A_M0()) for r in range(A_M0()))
@table(3, A_nT(), A_nT())
def A_WG(s: Nat, a: Nat, b: Nat) -> Real:
    return (A_SL(s % 2, a, b) + sum(A_A(s, a, p) * A_B(s, b, p) + A_A(s, b, p) * (A_B(s, a, p) + A_A(s, a, p)) for p in range(A_M()))) / 4
def A_sk(s: Nat, c: Nat, p: Nat, j: Nat, k: Nat) -> Real:
    return A_sig(s, c, p, j) * (A_K(p, A_key(0, j), A_key(0, k)) * A_WG(p + c, A_key(1, j), A_key(1, k))) * A_sig(s, c, p, k)
@table(2, 2, A_nx(), A_nx())
def A_SK(s: Nat, c: Nat, E: Nat, F: Nat) -> Real:
    return sum(A_sk(s, c, p, 2 * E + u, 2 * F + v) for p in range(2) for u in range(2) for v in range(2)) if F <= E else 0
@table(2, 2, A_nc(0), A_nx())
def A_SKc(s: Nat, c: Nat, l: Nat, E: Nat) -> Real:
    return A_SK(s, c, E, E) * A_ci(s, c, l, E) / 2 + sum(A_SK(s, c, E, F) * A_ci(s, c, l, F) for F in range(E))
@table(2, 2, A_nc(0), A_nc(0))
def A_SH(s: Nat, c: Nat, l: Nat, m: Nat) -> Real:
    return sum(A_ci(s, c, l, E) * A_SKc(s, c, m, E) for E in range(A_nx()))
def A_SS(p: Nat, q: Nat, r: Nat, t: Nat) -> Real:
    return sum(sn(s, p, q) * sn(s, r, t) * (A_SH(s, A_pp(p, q), A_pos(p, q), A_pos(r, t)) + A_SH(s, A_pp(p, q), A_pos(r, t), A_pos(p, q))) for s in range(2)) if A_pp(r, t) == A_pp(p, q) else 0
def A_om(s: Nat, p: Nat, q: Nat) -> Real:
    return ((1 + 1 / A_prm(0)) * om1(s) / A_pw(s, p, q) + om0(s) / A_prm(1)) * (sn(s, p, q) * sn(s, p, q))
@table(2, 2, A_nx(), A_nc(0))
def A_oc(s: Nat, c: Nat, E: Nat, l: Nat) -> Real:
    return wt(A_pi(c, l), A_pj(c, l)) * (A_om(s, A_pi(c, l), A_pj(c, l)) + A_om(s, A_pj(c, l), A_pi(c, l))) * A_ci(s, c, l, E) if l < A_nc(c) else 0
@table(2, 2, A_nx(), A_nc(0))
def A_ct(s: Nat, c: Nat, E: Nat, l: Nat) -> Real:
    return A_ci(s, c, l, E)
@table(2, 2, A_nx(), A_nx())
def A_DD(s: Nat, c: Nat, E: Nat, F: Nat) -> Real:
    return sum(A_oc(s, c, E, l) * A_ct(s, c, F, l) for l in range(A_nc(c))) if F <= E else 0
def A_ka(r: Nat, j: Nat, k: Nat) -> Real:
    return sum(A_K((r + c) % 2, A_key(0, j), A_key(0, k)) * sum(A_sig(s, c, (r + c) % 2, j) * A_sig(s, c, (r + c) % 2, k) * A_DD(s, c, max(j // 2, k // 2), min(j // 2, k // 2)) for s in range(2)) for c in range(2))
@table(2, A_nT(), A_nT())
def A_kap0(r: Nat, a: Nat, b: Nat) -> Real:
    return sum(A_ka(r, A_adj(1, a, j), A_adj(1, b, k)) for j in range(A_deg(1, a)) for k in range(A_deg(1, b)))
@table(2, A_nT(), A_nT())
def A_kap(r: Nat, a: Nat, b: Nat) -> Real:
    return (A_kap0(r, a, b) + A_kap0(r, b, a)) / 2 + A_prm(5) * dl(a, b) * (1 + A_kap0(r, a, a))
@table(2, A_nT(), A_nT())
def A_Kk(r: Nat, i: Nat, k: Nat) -> Real:
    return sum(A_K(r, i, l) * A_kap(r, k, l) for l in range(A_nT()))
assert all(psd(A_nT(), lambda i, j: A_K(r, i, j) - A_prm(6) * dl(i, j)) and psd(A_nT(), lambda i, j: A_prm(4) * A_K(r, i, j) - sum(A_Kk(r, i, k) * A_K(r, j, k) for k in range(A_nT()))) and psd(A_nT(), lambda i, j: A_kap(r, i, j)) and psd(A_nT(), lambda i, j: A_kap(r, i, j) - A_kap0(r, i, j)) for r in range(2))
def A_A1(s: Nat, i: Nat, p: Nat) -> Real:
    return 0 if p < A_M0() else A_A(s, i, p)
@table(2, A_M(), A_nT())
def A_kA(r: Nat, q: Nat, a: Nat) -> Real:
    return sum(A_kap(r, a, b) * A_A1(r, b, q) for b in range(A_nT()))
@table(A_M(), A_M())
def A_hk(p: Nat, q: Nat) -> Real:
    return sum(A_A1(r, a, p) * A_kA(r, q, a) for r in range(2) for a in range(A_nT()))

def A_My() -> Nat: ...
def A_he(p: Nat, q: Nat) -> Real: ...
def A_nR(c: Nat) -> Nat: ...
def A_gpos(p: Nat, q: Nat) -> Nat: ...
def A_Rl(c: Nat, i: Nat, m: Nat) -> Real: ...
def A_nL2() -> Nat: ...
def A_f1(p: Nat, i: Nat) -> Real: ...
def A_f2(p: Nat, i: Nat) -> Real: ...
def A_La(I: Nat, p: Nat) -> Real: ...
def A_H0(s: Nat, p: Nat, q: Nat) -> Real: ...
def A_dlt0(k: Nat) -> Real: ...
def A_dlt(k: Nat) -> Real:
    return posi(A_dlt0(k))
A_al = 1 - 152 * neps() - A_lim(1)
def A_R(m: Nat, p: Nat, q: Nat) -> Real:
    return A_Rl(A_pp(p, q), A_gpos(p, q), m) if A_pf(m) == A_pp(p, q) and A_gpos(p, q) < A_nR(A_pp(p, q)) else 0
def A_pr(k: Nat, i: Nat, j: Nat, w: Real) -> Real:
    a = A_ex(i)
    b = A_ex(j)
    return kf(a, b, dd(A_gx(i), A_gy(i), A_gz(i), A_gx(j), A_gy(j), w)) if k == 0 else a + b if k == 1 else mid(a, b, A_gx(i), A_gx(j)) if k == 2 else mid(a, b, A_gy(i), A_gy(j)) if k == 3 else mid(a, b, A_gz(i), w)
@table(A_nV, A_nV, 4)
def A_VV(j: Nat, k: Nat, n: Nat) -> Real:
    return A_cV(j) * A_cV(k) * A_pr(0, A_oP() + j, A_oP() + k, 0) if n == 0 else A_pr(n, A_oP() + j, A_oP() + k, 0)
def A_vv(j: Nat, k: Nat, a: Real, x: Real, y: Real, zz: Real) -> Real:
    return A_VV(j, k, 0) * ovl(A_VV(j, k, 1), a, sqr(A_VV(j, k, 2) - x) + sqr(A_VV(j, k, 3) - y) + zz)
@table(A_nV)
def A_cls(j: Nat) -> Nat:
    return j % nn() if j < 5 * nn() else j - 4 * nn()
def A_exc(c: Nat) -> Real:
    return A_ex(A_oP() + (c if c < nn() else c + 4 * nn()))
def A_vs(a: Real, x: Real, y: Real, zz: Real) -> Real:
    @table(A_nV - 4 * nn(), A_nV - 4 * nn())
    def q(c: Nat, d: Nat) -> Real:
        return 1 / (A_exc(c) + A_exc(d) + a) if d <= c else 0
    @table(A_nV - 4 * nn(), A_nV - 4 * nn())
    def f(c: Nat, d: Nat) -> Real:
        return p32(cpi * q(c, d)) if d <= c else 0
    @table(A_nV - 4 * nn(), A_nV - 4 * nn())
    def m(c: Nat, d: Nat) -> Real:
        return -((A_exc(c) + A_exc(d)) * a * q(c, d)) if d <= c else 0
    def t(j: Nat, k: Nat) -> Real:
        c = max(A_cls(j), A_cls(k))
        d = min(A_cls(j), A_cls(k))
        return A_VV(j, k, 0) * f(c, d) * exp(m(c, d) * (sqr(A_VV(j, k, 2) - x) + sqr(A_VV(j, k, 3) - y) + zz))
    return sum(t(j, j) + 2 * sum(t(j, k) for k in range(j)) for j in range(A_nV))
def A_vp(w: Nat, a: Real, x: Real, y: Real, zz: Real) -> Real:
    return sum(A_cV(k) * ovl(A_ex(A_oP() + k), a, sqr(A_gx(A_oP() + k) - x) + sqr(A_gy(A_oP() + k) - y) + zz) for k in range(A_nV)) if w == 0 else A_vs(a, x, y, zz)
def A_vq(w: Nat, i: Nat, j: Nat, z: Real) -> Real:
    return A_pr(0, i, j, z) * A_vp(w, A_pr(1, i, j, z), A_pr(2, i, j, z), A_pr(3, i, j, z), sqr(A_pr(4, i, j, z)))
def A_vw(i: Nat) -> Nat:
    return 1 if i < A_nU() else 0
def A_vi(i: Nat) -> Nat:
    return A_ui(i) if i < A_nU() else i - A_nU()
@table(A_nU(), A_nU() + A_nL())
def A_V0(k: Nat, i: Nat) -> Real:
    return 0 if i < k else A_vq(A_vw(i), A_vi(i), A_ui(k), A_gz(A_ui(k)))
@table(A_nU(), A_nU() + A_nL())
def A_V1(k: Nat, i: Nat) -> Real:
    return 0 if i < k else A_V0(k, i) if A_gz(A_ui(k)) == 0 else A_vq(A_vw(i), A_vi(i), A_ui(k), -A_gz(A_ui(k)))
def A_Ve(s: Nat, k: Nat, i: Nat) -> Real:
    return (A_V0(k, i) + sg(s) * A_V1(k, i)) * 0.5
@table(A_My(), A_nL())
def A_VU(p: Nat, i: Nat) -> Real:
    return sum(A_Uc(p, k) * A_Ve(A_par(p), k, A_nU() + i) for k in range(A_nU()))
@table(A_My(), A_nU())
def A_V2U(p: Nat, i: Nat) -> Real:
    return sum(A_Uc(p, k) * A_Ve(A_par(p), min(k, i), max(k, i)) for k in range(A_nU()))
@table(A_My(), A_nU())
def A_TU(p: Nat, i: Nat) -> Real:
    return sum(A_Uc(p, k) * kine(A_par(p), A_ex(A_ui(i)), A_gx(A_ui(i)), A_gy(A_ui(i)), A_gz(A_ui(i)), A_ex(A_ui(k)), A_gx(A_ui(k)), A_gy(A_ui(k)), A_gz(A_ui(k))) for k in range(A_nU()))
@table(A_My(), A_nL())
def A_Sf1(p: Nat, i: Nat) -> Real:
    s = A_par(p)
    return A_SL(s, i, i) * A_f1(p, i) / 2 + sum(A_SL(s, i, j) * A_f1(p, j) for j in range(i))
@table(A_My(), A_nL2())
def A_Sf2(p: Nat, i: Nat) -> Real:
    s = A_par(p)
    return A_SL(s, i, i) * A_f2(p, i) / 2 + sum(A_SL(s, i, j) * A_f2(p, j) for j in range(i))
A_ne = A_nf() * A_n1
@table(A_ne, 5)
def A_EP(k: Nat, n: Nat) -> Real:
    return A_pr(n, A_oA() + k // A_n1, A_hi(k % A_n1), A_zz(k % A_n1))
@table(A_M(), A_n1)
def A_Cd(q: Nat, d: Nat) -> Real:
    return A_C(q, A_hi(d)) * (1 if d < A_no() else 1 + sg(A_par(q)) if d < A_na() else sg(A_par(q))) / 2
@table(A_nm(), A_My(), A_n1)
def A_RC(m: Nat, p: Nat, d: Nat) -> Real:
    return sum(A_R(m, p, q) * A_Cd(q, d) for q in range(A_M()))
@table(A_My(), A_ne)
def A_Ec(p: Nat, k: Nat) -> Real:
    return sum(A_Fc(m, k // A_n1) * A_RC(m, p, k % A_n1) for m in range(A_nm())) * (-A_EP(k, 0) / 2)
@table(2, A_ne, A_ne)
def A_ES(s: Nat, k: Nat, l: Nat) -> Real:
    return ove(s, A_EP(k, 1), A_EP(k, 2), A_EP(k, 3), A_EP(k, 4), A_EP(l, 1), A_EP(l, 2), A_EP(l, 3), A_EP(l, 4)) if l <= k else 0
@table(A_My(), A_ne)
def A_ESc(p: Nat, i: Nat) -> Real:
    s = A_par(p)
    return A_ES(s, i, i) * A_Ec(p, i) / 2 + sum(A_ES(s, i, j) * A_Ec(p, j) for j in range(i))
@table(2, A_nL2(), A_ne)
def A_EL(s: Nat, i: Nat, l: Nat) -> Real:
    return ove(s, A_ex(i), A_gx(i), A_gy(i), A_gz(i), A_EP(l, 1), A_EP(l, 2), A_EP(l, 3), A_EP(l, 4))
@table(A_My(), A_nL2())
def A_EO(p: Nat, i: Nat) -> Real:
    s = A_par(p)
    return sum(A_Ec(p, l) * A_EL(s, i, l) for l in range(A_ne))
@table(A_My(), A_My())
def A_hb(p: Nat, q: Nat) -> Real:
    return (sum(A_Uc(p, k) * A_VU(q, A_ui(k)) for k in range(A_nU())) + (A_lim(0) + A_dlt(0) + A_dlt(1)) * sum(A_Uc(p, k) * A_Uh(q, A_ui(k)) for k in range(A_nU())) + 2 * sum(A_Uc(p, k) * A_EO(q, A_ui(k)) for k in range(A_nU()))
        - (A_al + A_lim(1)) * A_lim(1) / A_al * sum(A_Uc(p, k) * A_TU(q, k) for k in range(A_nU()))
        - (sum(A_Uc(p, k) * A_V2U(q, k) for k in range(A_nU())) - 2 * sum(A_f1(p, i) * A_VU(q, i) for i in range(A_nL())) + (sum(A_f1(p, i) * A_Sf1(q, i) for i in range(A_nL())) + sum(A_f1(q, i) * A_Sf1(p, i) for i in range(A_nL())))) / A_dlt(0)
        - (sum(A_Ec(p, i) * A_ESc(q, i) for i in range(A_ne)) + sum(A_Ec(q, i) * A_ESc(p, i) for i in range(A_ne)) - 2 * sum(A_f2(p, i) * A_EO(q, i) for i in range(A_nL2())) + (sum(A_f2(p, i) * A_Sf2(q, i) for i in range(A_nL2())) + sum(A_f2(q, i) * A_Sf2(p, i) for i in range(A_nL2())))) / A_dlt(1)) if A_par(p) == A_par(q) else 0
def A_cl(i: Nat, j: Nat, w: Real) -> Real:
    return coul(A_ex(i), A_ex(j), dd(A_gx(i), A_gy(i), A_gz(i), A_gx(j), A_gy(j), w))
@table(A_nL() + 1, A_nL())
def A_G0(i: Nat, j: Nat) -> Real:
    return A_cl(i - 1, j, A_gz(j)) if j < i else A_cl(j, i, -A_gz(i))
@table(2, A_nL(), A_nL())
def A_GL(s: Nat, i: Nat, j: Nat) -> Real:
    return (A_G0(max(i, j) + 1, min(i, j)) + sg(s) * A_G0(min(i, j), max(i, j))) / 2
A_nE = A_nP() + A_nT()
def A_ei(I: Nat) -> Nat:
    return A_oP() + I if I < A_nP() else I - A_nP()
@table(2, A_My(), A_nL())
def A_fc(s: Nat, p: Nat, i: Nat) -> Real:
    return -((A_f1(p, i) + (A_f2(p, i) if i < A_nL2() else 0) + (A_lim(0) + A_dlt(0) + A_dlt(1)) * sum(A_Uc(p, k) if A_ui(k) == i else 0 for k in range(A_nU())) if s == A_par(p) else 0) + ((A_mf(s, p, i) if i < A_nT() else 0) if p < A_M0() else 0))
assert 0 < A_al and A_nL2() <= A_nL() and A_nT() <= A_nL() and all(A_ui(k) < A_nL2() for k in range(A_nU()))
assert all(s == A_par(p) or all(A_fc(s, p, i) == 0 for i in range(A_nL())) for s in range(2) for p in range(A_My()))
@table(2, A_My(), A_nL())
def A_Gf(s: Nat, p: Nat, i: Nat) -> Real:
    return sum(A_fc(s, p, j) * A_GL(s, i, j) for j in range(A_nL())) if s == A_par(p) else 0
def A_Ge(s: Nat, i: Nat, I: Nat) -> Real:
    return A_GL(s, i, A_ei(I)) if I < A_nE else A_Gf(s, I - A_nE, i)
def A_lam(s: Nat, I: Nat, p: Nat) -> Real:
    return A_La(I, p) if s == A_par(p) else 0
def A_Ay(s: Nat, i: Nat, p: Nat) -> Real:
    return A_A(s, i, p) if p < A_M() else 0
def A_pn(p: Nat) -> Nat:
    return A_na() if p < A_M() else A_nL2()
def A_Fx(p: Nat, i: Nat) -> Real: ...
def A_px(p: Nat, i: Nat) -> Nat:
    return i
def A_pc(p: Nat, i: Nat) -> Real:
    return A_C(p, i) if p < A_M() else A_Fx(p, i)
@table(A_My(), A_nL2())
def A_Gx(q: Nat, i: Nat) -> Real:
    return sum(A_pc(q, j) * A_GL(A_par(q), i, A_px(q, j)) for j in range(A_pn(q)))
@table(A_nE + A_My(), A_My())
def A_Gp(I: Nat, p: Nat) -> Real:
    return sum(A_pc(p, i) * A_Ge(A_par(p), A_px(p, i), I) for i in range(A_pn(p)))
@table(A_My(), A_My())
def A_Gpp(p: Nat, q: Nat) -> Real:
    return sum(A_pc(p, i) * A_Gx(q, A_px(p, i)) for i in range(A_pn(p)))
@table(A_nE + A_My(), A_My())
def A_Gh(I: Nat, p: Nat) -> Real:
    return 2 * A_Gp(I, p) + sum(A_lam(A_par(p), I, q) * A_Gpp(p, q) for q in range(A_My()))
def A_Gr(s: Nat, I: Nat, J: Nat) -> Real:
    return (A_Ge(s, A_ei(I), J) if I < A_nE else sum(A_fc(s, I - A_nE, i) * A_Ge(s, i, J) for i in range(A_nL()))) + sum(A_La(I, p) * A_Gh(J, p) if s == A_par(p) else 0 for p in range(A_My()))
@table(A_My(), A_My())
def A_pU(p: Nat, q: Nat) -> Real:
    return sum(A_pc(p, i) * A_Au(A_par(p), A_px(p, i), q) for i in range(A_pn(p)))
def A_Xq(s: Nat, I: Nat, q: Nat) -> Real:
    return (0 if I < A_nP() else A_Ay(s, I - A_nP(), q) - A_Au(s, I - A_nP(), q) if I < A_nE else 0) + A_lam(s, I, q) + (1 + A_lim(1) / A_al) * (A_Au(s, A_ei(I), q) if I < A_nE else sum(A_fc(s, I - A_nE, i) * A_Au(s, i, q) for i in range(A_nL()))) + A_lim(1) / A_al * sum(A_lam(s, I, p) * A_pU(p, q) for p in range(A_My()))
@table(2, A_My(), A_My())
def A_HH(s: Nat, p: Nat, q: Nat) -> Real:
    return A_H0(s, p, q) + (1 / (2 * cpi * A_al) * A_Gr(s, A_nE + p, A_nE + q) - 2 * A_Xq(s, A_nE + p, q) if s == A_par(p) and s == A_par(q) else 0)
def A_Dg(s: Nat, I: Nat, J: Nat) -> Real:
    return (1 / (A_cP(I) / p32(cpi / A_ex(A_oP() + I))) if I == J else 0) if I < A_nP() or J < A_nP() else (A_K(s, I - A_nP(), J - A_nP()) if J < A_nE else 0) if I < A_nE else (0 if J < A_nE else A_HH(s, I - A_nE, J - A_nE))
assert all(psd(A_nE + A_My(), lambda I, J: A_Dg(s, I, J) + 2 * (0 if J < A_nE else A_Xq(s, I, J - A_nE)) - 1 / (2 * cpi * A_al) * A_Gr(s, I, J)) for s in range(2))
def A_hm(p: Nat, q: Nat) -> Real:
    return sum(A_mf(s, p, a) * (A_Ay(s, a, q) - A_Au(s, a, q)) for s in range(2) for a in range(A_nT())) if p < A_M0() else 0
assert psd(A_My(), lambda p, q: A_hb(p, q) - A_HH(0, p, q) - A_HH(1, p, q) - 2 * A_hm(p, q) - (A_he(p, q) if p < A_M() and q < A_M() else 0))
assert A_M() <= A_My() and all(p < A_M() or all(A_R(m, p, q) == 0 for m in range(A_nm()) for q in range(A_M())) for p in range(A_My()))
assert all(A_exc(A_cls(j)) == A_ex(A_oP() + j) for j in range(A_nV))

A_nI = tri(A_n1, 0)
A_nK = tri(A_M(), 0)
def A_pd(k: Nat, i: Nat, z: Real, j: Nat, w: Real) -> Real:
    a = A_ex(i)
    b = A_ex(j)
    return kf(a, b, dd(A_gx(i), A_gy(i), z, A_gx(j), A_gy(j), w)) * p32(cpi / (a + b)) if k == 0 else 1 / (a + b) if k == 1 else mid(a, b, A_gx(i), A_gx(j)) if k == 2 else mid(a, b, A_gy(i), A_gy(j)) if k == 3 else mid(a, b, z, w)
@table(A_nI, 5)
def A_PD(I: Nat, k: Nat) -> Real:
    return A_pd(k, A_hi(ta(I)), A_zz(ta(I)), A_hi(tb(I)), A_zz(tb(I)))
@table(A_nI, A_nI)
def A_E0(I: Nat, J: Nat) -> Real:
    return A_PD(I, 0) * A_PD(J, 0) * rmean(A_PD(I, 1) + A_PD(J, 1), dd(A_PD(I, 2), A_PD(I, 3), A_PD(I, 4), A_PD(J, 2), A_PD(J, 3), A_PD(J, 4))) if J <= I else 0
def A_E1(I: Nat, J: Nat) -> Real:
    return A_E0(I, J) if J <= I else A_E0(J, I)
def A_E2(J: Nat, c: Nat, b: Nat) -> Real:
    return A_E1(J, tri(c, A_hi(b))) if A_d1(b) == A_hi(b) and A_fl(b) == 0 else 0.5 * (A_E1(J, tri(c, A_hi(b))) + sg(A_fl(b)) * A_E1(J, tri(c, A_d1(b))))
def A_E3(J: Nat, a: Nat, b: Nat) -> Real:
    return A_E2(J, A_hi(a), b) if A_d1(a) == A_hi(a) and A_fl(a) == 0 else 0.5 * (A_E2(J, A_hi(a), b) + sg(A_fl(a)) * A_E2(J, A_d1(a), b))
def A_E4(I: Nat, c: Nat, b: Nat) -> Real:
    return A_E3(tri(c, A_hi(b)), ta(I), tb(I)) if A_d1(b) == A_hi(b) and A_fl(b) == 0 else 0.5 * (A_E3(tri(c, A_hi(b)), ta(I), tb(I)) + sg(A_fl(b)) * A_E3(tri(c, A_d1(b)), ta(I), tb(I)))
def A_E5(I: Nat, a: Nat, b: Nat) -> Real:
    return A_E4(I, A_hi(a), b) if A_d1(a) == A_hi(a) and A_fl(a) == 0 else 0.5 * (A_E4(I, A_hi(a), b) + sg(A_fl(a)) * A_E4(I, A_d1(a), b))
@table(A_nI, A_nI)
def A_Ad(I: Nat, J: Nat) -> Real:
    return A_E5(I, ta(J), tb(J)) if (A_fl(ta(I)) + A_fl(tb(I))) % 2 == (A_fl(ta(J)) + A_fl(tb(J))) % 2 else 0
@table(A_nI, A_M(), A_n1)
def A_Q1(I: Nat, s: Nat, a: Nat) -> Real:
    o = A_par(s) * A_na()
    return sum(A_C(s, i) * A_Ad(I, tri(a, o + i)) for i in range(A_len(s))) if (A_fl(ta(I)) + A_fl(tb(I))) % 2 == (A_fl(a) + A_par(s)) % 2 else 0
@table(A_nK, A_nI)
def A_Q2(K: Nat, I: Nat) -> Real:
    r = ta(K)
    s = tb(K)
    o = A_par(r) * A_na()
    return sum(A_C(r, i) * A_Q1(I, s, o + i) for i in range(A_len(r))) if (A_fl(ta(I)) + A_fl(tb(I))) % 2 == (A_par(r) + A_par(s)) % 2 else 0
@table(A_nK, A_M(), A_n1)
def A_Q3(K: Nat, s: Nat, a: Nat) -> Real:
    o = A_par(s) * A_na()
    return 0 if ta(K) < s else sum(A_C(s, i) * A_Q2(K, tri(a, o + i)) for i in range(A_len(s))) if (A_par(ta(K)) + A_par(tb(K))) % 2 == (A_fl(a) + A_par(s)) % 2 else 0
@table(A_nK, A_nK)
def A_Q4(K: Nat, L: Nat) -> Real:
    r = ta(L)
    s = tb(L)
    o = A_par(r) * A_na()
    return 0 if ta(K) < r else sum(A_C(r, i) * A_Q3(K, s, o + i) for i in range(A_len(r))) if (A_par(ta(K)) + A_par(tb(K))) % 2 == (A_par(r) + A_par(s)) % 2 else 0
def A_eri(p: Nat, q: Nat, r: Nat, s: Nat) -> Real:
    K = tri(p, q)
    L = tri(r, s)
    return A_Q4(L, K) if ta(K) < ta(L) else A_Q4(K, L)
assert all(tb(tri(p, q)) <= ta(tri(p, q)) for p in range(A_M()) for q in range(A_M()))

@table(2 * A_nT(), 2 * A_nT(), 5)
def A_TP(a: Nat, b: Nat, k: Nat) -> Real:
    return A_pd(k, a // 2, sg(a) * A_gz(a // 2), b // 2, sg(b) * A_gz(b // 2))
def A_e4(a: Nat, b: Nat, c: Nat, d: Nat) -> Real:
    return A_TP(a, c, 0) * A_TP(b, d, 0) * rmean(A_TP(a, c, 1) + A_TP(b, d, 1), dd(A_TP(a, c, 2), A_TP(a, c, 3), A_TP(a, c, 4), A_TP(b, d, 2), A_TP(b, d, 3), A_TP(b, d, 4)))
def A_xa(E: Nat, f: Nat) -> Nat:
    return 2 * A_xl(0, E) + f % 2
def A_xb(E: Nat, f: Nat) -> Nat:
    return 2 * A_xl(1, E) + (f + A_xl(2, E)) % 2
@table(A_n1, A_n1, A_nx())
def A_CR(c: Nat, d: Nat, E: Nat) -> Real:
    return A_e4(A_xa(E, 0), A_xb(E, 0), 2 * A_hi(c) + A_fl(c) % 2, 2 * A_hi(d) + A_fl(d) % 2)
def A_C1(c: Nat, b: Nat, E: Nat) -> Real:
    return A_CR(c, A_hi(b), E) if A_d1(b) == A_hi(b) and A_fl(b) == 0 else 0.5 * (A_CR(c, A_hi(b), E) + sg(A_fl(b)) * A_CR(c, A_d1(b), E))
def A_C2(a: Nat, b: Nat, E: Nat) -> Real:
    return A_C1(A_hi(a), b, E) if A_d1(a) == A_hi(a) and A_fl(a) == 0 else 0.5 * (A_C1(A_hi(a), b, E) + sg(A_fl(a)) * A_C1(A_d1(a), b, E))
@table(2, A_nI, A_nx())
def A_CA(s: Nat, J: Nat, E: Nat) -> Real:
    return A_C2(ta(J), tb(J), E) + sg(s) * A_C2(tb(J), ta(J), E)
@table(2, 2, A_nI, A_nc(0))
def A_TC(s: Nat, c: Nat, J: Nat, l: Nat) -> Real:
    return 0 if A_nc(c) <= l else 2 * sum(A_ci(s, c, l, E) * A_CA(s, J, E) for E in range(A_nx())) if (A_fl(ta(J)) + A_fl(tb(J))) % 2 == c % 2 else 0
def A_TA(s: Nat, c: Nat, l: Nat, a: Nat, b: Nat) -> Real:
    return A_TC(s, c, tri(a, b), l) if ta(tri(a, b)) == a else sg(s) * A_TC(s, c, tri(a, b), l)
@table(2, 2, A_nc(0), A_M(), A_n1)
def A_TQ(s: Nat, c: Nat, l: Nat, t: Nat, a: Nat) -> Real:
    return 0 if A_nc(c) <= l else sum(A_C(t, i) * A_TA(s, c, l, a, A_par(t) * A_na() + i) for i in range(A_len(t)))
def A_np(c: Nat) -> Nat: ...
@table(2, 2, A_nc(0), A_np(0))
def A_TF(s: Nat, c: Nat, l: Nat, j: Nat) -> Real:
    r = A_pi(c, j)
    return sum(A_C(r, i) * A_TQ(s, c, l, A_pj(c, j), A_par(r) * A_na() + i) for i in range(A_len(r)))
@table(2, 2, A_nx(), A_nx())
def A_XE(u: Nat, f: Nat, E: Nat, F: Nat) -> Real:
    return 0 if E < F else A_e4(A_xa(E, 0), A_xb(E, 0), A_xa(F, f), A_xb(F, f)) if u == 0 else A_e4(A_xa(E, 0), A_xb(E, 0), A_xb(F, f), A_xa(F, f))
@table(2, 2, A_nx(), A_nx())
def A_RE(s: Nat, c: Nat, E: Nat, F: Nat) -> Real:
    return 0 if E < F else A_XE(0, 0, E, F) + sg(s) * A_XE(1, 0, E, F) + sg(c) * (A_XE(0, 1, E, F) + sg(s) * A_XE(1, 1, E, F))
@table(2, 2, A_nx(), A_nc(0))
def A_REc(s: Nat, c: Nat, E: Nat, l: Nat) -> Real:
    return 0 if A_nc(c) <= l else A_RE(s, c, E, E) * A_ci(s, c, l, E) / 2 + sum(A_RE(s, c, E, F) * A_ci(s, c, l, F) for F in range(E))
@table(2, 2, A_nc(0), A_nc(0))
def A_RH(s: Nat, c: Nat, l: Nat, m: Nat) -> Real:
    return sum(A_ci(s, c, l, E) * A_REc(s, c, E, m) for E in range(A_nx()))
def A_r4(s: Nat, p: Nat, q: Nat, r: Nat, t: Nat) -> Real:
    return 2 * (A_eri(p, r, q, t) + sg(s) * A_eri(p, t, q, r))
def A_RG(s: Nat, c: Nat, i: Nat, j: Nat) -> Real:
    n = A_nc(c)
    return (A_RH(s, c, i, j) + A_RH(s, c, j, i) if j < n else A_TF(s, c, i, j - n)) if i < n else (A_TF(s, c, j, i - n) if j < n else A_r4(s, A_pi(c, i - n), A_pj(c, i - n), A_pi(c, j - n), A_pj(c, j - n)))
assert all(A_pp(p, q) < 2 and A_pos(p, q) < A_np(A_pp(p, q)) and A_pi(A_pp(p, q), A_pos(p, q)) == p and A_pj(A_pp(p, q), A_pos(p, q)) == q for p in range(A_M()) for q in range(p + 1)) and all(A_pi(c, i) < A_M() and A_pj(c, i) <= A_pi(c, i) and A_pp(A_pi(c, i), A_pj(c, i)) == c and A_pos(A_pi(c, i), A_pj(c, i)) == i for c in range(2) for i in range(A_np(c)))

def A_nQ(c: Nat) -> Nat: ...
def A_Yi(k: Nat) -> Real: ...
def A_Yo(w: Nat, c: Nat) -> Nat: ...
def A_Ys(w: Nat, c: Nat, i: Nat) -> Real: ...
def A_Y1(w: Nat, p: Nat, q: Nat) -> Real: ...
def A_D1(p: Nat, q: Nat) -> Real: ...
def A_sc0(s: Nat, c: Nat, i: Nat) -> Real: ...
def A_un(k: Nat, s: Nat, c: Nat) -> Real: ...
def A_nY(w: Nat, c: Nat) -> Nat:
    return A_nR(c) if w < 2 else A_nQ(c)
def A_Y(w: Nat, c: Nat, i: Nat, j: Nat) -> Real:
    return A_Yi(A_Yo(w, c) + tri(i, j)) * (A_Ys(w, c, i) * A_Ys(w, c, j))
def A_YC(p: Nat, q: Nat) -> Real:
    return A_Y1(0, max(p, q), min(p, q))
assert all(psd(A_nY(w, c), lambda i, j: A_Y(w, c, i, j)) for w in range(4) for c in range(2))
assert psd(A_M(), lambda i, j: A_YC(i, j)) and psd(A_M(), lambda i, j: A_Y1(1, i, j))
assert all(A_R(m, p, q) == -A_R(m, q, p) for m in range(A_nm()) for p in range(A_M()) for q in range(A_M()))
assert A_prm(3) + (1 + 1 / A_prm(2)) / 4 * A_prm(4) / A_prm(3) <= 1
def A_Ex(w: Nat, p: Nat, q: Nat, r: Nat, s: Nat) -> Real:
    return A_Y(w, A_pp(p, q), A_gpos(p, q), A_gpos(r, s)) if A_pp(p, q) == A_pp(r, s) and A_gpos(p, q) < A_nY(w, A_pp(p, q)) and A_gpos(r, s) < A_nY(w, A_pp(p, q)) else 0
def A_Eq(w: Nat, p: Nat, q: Nat, r: Nat, s: Nat) -> Real:
    return A_Y(w, A_pp(p, q), A_pos(p, q), A_pos(r, s)) if A_pp(p, q) == A_pp(r, s) and A_pos(p, q) < A_nY(w, A_pp(p, q)) and A_pos(r, s) < A_nY(w, A_pp(p, q)) else 0
def A_YQ(p: Nat, q: Nat, r: Nat, s: Nat) -> Real:
    return A_Eq(2, p, q, r, s) + A_Eq(3, p, q, r, s) * (sn(1, p, q) * sn(1, r, s))
@table(2, A_nR(0), A_nR(0))
def A_RRt(c: Nat, i: Nat, j: Nat) -> Real:
    return sum(A_Rl(c, i, m) * A_Rl(c, j, m) if A_pf(m) == c else 0 for m in range(A_nm())) if j <= i and i < A_nR(c) else 0
def A_RR(p: Nat, q: Nat, r: Nat, s: Nat) -> Real:
    return A_RRt(A_pp(p, q), max(A_gpos(p, q), A_gpos(r, s)), min(A_gpos(p, q), A_gpos(r, s))) if A_pp(r, s) == A_pp(p, q) and A_gpos(p, q) < A_nR(A_pp(p, q)) and A_gpos(r, s) < A_nR(A_pp(p, q)) else 0
A_k0 = 1 / A_prm(3)
A_k1 = (1 + A_prm(0)) / A_prm(3)
def A_Wd(p: Nat, q: Nat, r: Nat, s: Nat) -> Real:
    return (0.5 * (A_RR(p, r, s, q) - A_Ex(1, p, r, s, q)) + A_Ex(0, p, r, s, q) - A_Ex(1, p, s, r, q) + A_YQ(p, q, r, s) - (A_YC(p, r) if q == s else 0)
        - (sum(sn(t, r, s) * A_AA(t, A_pp(r, s), A_pos(r, s), p, q) for t in range(2)) if r < A_M0() and s < A_M0() else 0)
        + (A_k0 * A_SS(p, q, r, s) + A_k1 * (2 * A_XX(0, p, r, s, q) - A_XX(1, p, s, r, q) - 0.5 * A_XX(1, p, r, s, q)) if p < A_M0() and q < A_M0() and r < A_M0() and s < A_M0() else 0))
assert all(A_pp(p, q) == A_pp(r, s) or A_Wd(p, q, r, s) == 0 for p in range(A_M()) for q in range(A_M()) for r in range(A_M()) for s in range(A_M()))
@table(A_M(), A_M())
def A_mG(p: Nat, q: Nat) -> Real:
    return sum((A_Ex(0, p, q, r, s) + A_Ex(0, r, s, p, q)) * A_D1(r, s) for r in range(A_M()) for s in range(A_M()))
@table(A_M0(), A_M0())
def A_mX(p: Nat, q: Nat) -> Real:
    return sum((A_XX(0, p, q, r, s) + A_XX(0, r, s, p, q)) * A_D0(r, s) for r in range(A_M0()) for s in range(A_M0()))
@table(A_M(), A_M())
def A_ht(p: Nat, r: Nat) -> Real:
    return (A_he(p, r) - 0.5 * sum(A_RR(p, q, r, q) for q in range(A_M())) - (1 + A_prm(2)) * A_k0 * A_hk(p, r)
        + (A_k0 / (1 + A_prm(1)) * A_NN(p, r) - A_k1 * (2 * sum(A_XX(0, p, q, r, q) for q in range(A_M0())) - 2 * A_mX(p, r) + 1.5 * sum(A_XX(1, p, q, r, q) for q in range(A_M0()))) if p < A_M0() and r < A_M0() else 0)
        - sum(A_Ex(0, p, q, r, q) for q in range(A_M())) + A_mG(p, r) - 1.5 * sum(A_Ex(1, p, q, r, q) for q in range(A_M()))
        - sum(A_YQ(q, p, r, q) + A_YQ(p, q, q, r) - 2 * A_YQ(q, p, q, r) - 2 * A_YQ(p, q, r, q) for q in range(A_M())) - 18 * A_YC(p, r) + A_Y1(1, p, r))
assert psd(A_M(), lambda i, j: A_ht(i, j))
A_low = (A_enuc - (A_cb(A_nm()) + 19 * sum(lc(t) for t in range(ln())) / 2) - 19 * (A_lim(0) + A_dlt(0) + A_dlt(1) + 19 * ninf())
    - A_k1 * sum(A_mX(p, q) * A_D0(p, q) for p in range(A_M0()) for q in range(A_M0())) - sum(A_mG(p, q) * A_D1(p, q) for p in range(A_M()) for q in range(A_M())) / 2
    - sum(4 * A_YQ(p, q, p, q) - 2 * A_YQ(p, q, q, p) for p in range(A_M()) for q in range(A_M())) - 2 * sum(A_Y1(1, p, p) for p in range(A_M())))
assert show(A_low) < 0
def A_nb(c: Nat) -> Nat:
    return A_nc(c) + A_np(c)
@table(2, 2, A_nb(0))
def A_sc(s: Nat, c: Nat, i: Nat) -> Real:
    return posi(A_sc0(s, c, i))
def A_fo(s: Nat, p: Nat, q: Nat, r: Nat, t: Nat) -> Real:
    return wt(p, q) * wt(r, t) * (A_Wd(p, q, r, t) + A_Wd(q, p, t, r) + sg(s) * (A_Wd(q, p, r, t) + A_Wd(p, q, t, r))) / 4
def A_WW(s: Nat, c: Nat, i: Nat, j: Nat) -> Real:
    return 0 if j < A_nc(c) else (wt(A_pi(c, i), A_pj(c, i)) if j - A_nc(c) == i else 0) if i < A_nc(c) else A_fo(s, A_pi(c, i - A_nc(c)), A_pj(c, i - A_nc(c)), A_pi(c, j - A_nc(c)), A_pj(c, j - A_nc(c)))
@table(2, 2, A_nb(0), A_nb(0))
def A_WT(s: Nat, c: Nat, i: Nat, j: Nat) -> Real:
    return 2 * A_WW(s, c, i, j) / (A_sc(s, c, i) * A_sc(s, c, j)) if i < A_nb(c) and j < A_nb(c) else 0
@table(2, 2, 2, A_nb(0), A_nb(0))
def A_N0(w: Nat, s: Nat, c: Nat, i: Nat, j: Nat) -> Nat:
    return (bsr((A_sc(s, c, i) * A_sc(s, c, j) * A_RG(s, c, i, j) + A_un(2, s, c) * dl(i, j)) / A_un(0, s, c) + 134217728.5001, 0, 134217728, 28) if w == 0 else
        bsr(((A_WT(s, c, i, j) + A_WT(s, c, j, i)) / 2 + A_un(3, s, c) * dl(i, j)) / A_un(1, s, c) + 67108864.5001, 0, 67108864, 27)) if j <= i and i < A_nb(c) else 0
@table(4 * A_nb(0), A_nb(0))
def A_RN(I: Nat, j: Nat) -> Nat:
    return A_N0(0, I % 4 // 2, I % 2, max(I // 4, j), min(I // 4, j))
@table(4 * A_nb(0), A_nb(0))
def A_WN(I: Nat, j: Nat) -> Nat:
    return A_N0(1, I % 4 // 2, I % 2, max(I // 4, j), min(I // 4, j))
def A_ix(s: Nat, c: Nat, i: Nat) -> Nat:
    return 4 * i + 2 * s + c
def A_rt(s: Nat, c: Nat, i: Nat, j: Nat) -> Real:
    return A_un(0, s, c) * (real(A_RN(A_ix(s, c, i), j)) - 134217728)
def A_Wt(s: Nat, c: Nat, i: Nat, j: Nat) -> Real:
    return A_un(1, s, c) * (real(A_WN(A_ix(s, c, i), j)) - 67108864)
assert all(A_nc(c) <= A_np(c) and psd(A_nb(c), lambda i, j: A_rt(s, c, i, j) - A_sc(s, c, i) * A_sc(s, c, j) * A_RG(s, c, i, j)) and psd(A_nb(c), lambda i, j: A_Wt(s, c, i, j) - A_WT(s, c, i, j)) for s in range(2) for c in range(2))
@table(2, 2, A_nb(0))
def A_SR(s: Nat, c: Nat, i: Nat) -> Nat:
    return sum(A_RN(A_ix(s, c, i), k) for k in range(A_nb(c)))
@table(2, 2, A_nb(0))
def A_SW(s: Nat, c: Nat, i: Nat) -> Nat:
    return sum(A_WN(A_ix(s, c, i), k) for k in range(A_nb(c)))
@table(2, 2, A_nb(0), A_nb(0))
def A_PN(s: Nat, c: Nat, i: Nat, j: Nat) -> Nat:
    I = A_ix(s, c, i)
    J = A_ix(s, c, j)
    return sum(A_RN(I, k) * A_WN(J, k) for k in range(A_nb(c))) if i < A_nb(c) and j < A_nb(c) else 0
@table(4 * A_nb(0), A_nb(0))
def A_PP(I: Nat, j: Nat) -> Nat:
    s = I % 4 // 2
    c = I % 2
    return (A_PN(s, c, I // 4, j) + 576460752303423488 - 67108864 * A_SR(s, c, I // 4)) + (A_nb(c) * 9007199254740992 + 576460752303423488 - 134217728 * A_SW(s, c, j)) + 9007199254740992 - 1152921504606846976 if I // 4 < A_nb(c) and j < A_nb(c) else 0
assert all(real(A_PP(A_ix(s, c, i), j)) - 9007199254740992 == real(A_PN(s, c, i, j)) - 67108864 * real(A_SR(s, c, i)) - 134217728 * real(A_SW(s, c, j)) + real(A_nb(c)) * 9007199254740992 for s in range(2) for c in range(2) for i in range(A_nb(c)) for j in range(A_nb(c)))
@table(2, 2, A_nb(0))
def A_SP(s: Nat, c: Nat, i: Nat) -> Real:
    return sum(real(A_PP(A_ix(s, c, i), k)) for k in range(A_nb(c)))
@table(2, 2, 2, A_nb(0), A_nb(0))
def A_TN(w: Nat, s: Nat, c: Nat, i: Nat, j: Nat) -> Nat:
    I = A_ix(s, c, i)
    J = A_ix(s, c, j)
    return (sum(A_PP(I, k) % 134217728 * A_RN(J, k) for k in range(A_nb(c))) if w == 0 else sum(A_PP(I, k) // 134217728 * A_RN(J, k) for k in range(A_nb(c)))) if j <= i and i < A_nb(c) else 0
def A_TT(s: Nat, c: Nat, i: Nat, j: Nat) -> Real:
    return A_un(0, s, c) * A_un(0, s, c) * A_un(1, s, c) * (real(A_TN(0, s, c, i, j)) + 134217728 * real(A_TN(1, s, c, i, j)) - 134217728 * A_SP(s, c, i) - 9007199254740992 * real(A_SR(s, c, j)) + real(A_nb(c)) * 134217728 * 9007199254740992)
assert all(psd(A_nb(c), lambda i, j: A_rt(s, c, i, j) - A_TT(s, c, max(i, j), min(i, j)) - A_prm(7) * dl(i, j)) for s in range(2) for c in range(2))

def B_gr(e: Nat, i: Nat) -> Real: ...
def B_nL() -> Nat: ...
def B_oP() -> Nat: ...
def B_NZ(a: Nat) -> Real:
    return (real(4) if a == 0 else real(7) if a == 1 else real(6) if a == 2 else real(1) if a == 3 else real(1))
def B_NX(a: Nat, k: Nat) -> Real:
    return ((real(-2.889) if k == 0 else real(0.032) if k == 1 else real(0)) if a == 0 else (real(-0.037) if k == 0 else real(0.042) if k == 1 else real(0)) if a == 1 else (real(2.243) if k == 0 else real(-0.28) if k == 1 else real(0)) if a == 2 else (real(-5.385) if k == 0 else real(0.062) if k == 1 else real(0)) if a == 3 else (real(3.741) if k == 0 else real(1.197) if k == 1 else real(0)))
B_enuc = sum(B_NZ(a) * B_NZ(b) / sqrt(sum((B_NX(a, k) - B_NX(b, k)) ** 2 for k in range(3))) for a in range(5) for b in range(a))
@table(B_nL())
def B_ex(i: Nat) -> Real:
    return posi(B_gr(0, i))
@table(B_nL())
def B_gx(i: Nat) -> Real:
    return B_NX((i - B_oP()) // nn(), 0) if B_oP() <= i and i < B_oP() + 5 * nn() else B_gr(1, i)
@table(B_nL())
def B_gy(i: Nat) -> Real:
    return B_NX((i - B_oP()) // nn(), 1) if B_oP() <= i and i < B_oP() + 5 * nn() else B_gr(2, i)
@table(B_nL())
def B_gz(i: Nat) -> Real:
    return B_gr(3, i)
def B_na() -> Nat: ...
def B_no() -> Nat: ...
def B_M() -> Nat: ...
def B_par0(p: Nat) -> Nat: ...
def B_C0(p: Nat, i: Nat) -> Real: ...
@table(ntri())
def B_par(p: Nat) -> Nat:
    return B_par0(p) % 2
def B_len(p: Nat) -> Nat:
    return B_na() if B_par(p) == 0 else B_no()
def B_ov(p: Nat, i: Nat, j: Nat) -> Real:
    return ove(p, B_ex(i), B_gx(i), B_gy(i), B_gz(i), B_ex(j), B_gx(j), B_gy(j), B_gz(j))
@table(B_M(), B_na())
def B_SC0(q: Nat, i: Nat) -> Real:
    return sum(B_C0(q, j) * B_ov(B_par(q), i, j) for j in range(B_na()))
def B_S0(p: Nat, q: Nat) -> Real:
    return sum(B_C0(p, i) * B_SC0(q, i) for i in range(B_na())) if B_par(p) == B_par(q) else 0
@table(B_M(), B_M())
def B_GW(i: Nat, j: Nat) -> Real:
    return B_S0(j, i) - sum(B_GW(k, j) * B_GW(k, i) / B_GW(k, k) for k in range(i))
@table(B_M(), B_M())
def B_GU(i: Nat, p: Nat) -> Real:
    return (dl(i, p) - sum(B_GW(k, i) / sqrt(B_GW(k, k)) * B_GU(k, p) for k in range(i))) / sqrt(B_GW(i, i))
@table(B_M(), B_na())
def B_C(p: Nat, i: Nat) -> Real:
    return sum(B_GU(p, q) * B_C0(q, i) for q in range(B_M()))
B_n1 = B_na() + B_no()
assert B_no() <= B_na() and B_n1 <= ntri() and B_M() <= ntri()
assert all(0 < B_GW(i, i) for i in range(B_M()))
assert all(B_par(q) == B_par(p) or B_GU(p, q) == 0 for p in range(B_M()) for q in range(B_M()))
assert all(i < B_len(p) or B_C(p, i) == 0 for p in range(B_M()) for i in range(B_na()))
assert all(i < B_no() or B_gz(i) == 0 for i in range(B_na()))
@table(B_n1)
def B_hi(d: Nat) -> Nat:
    return d if d < B_na() else d - B_na()
@table(B_n1)
def B_fl(d: Nat) -> Nat:
    return 0 if d < B_na() else 1
@table(B_n1)
def B_zz(d: Nat) -> Real:
    return sg(B_fl(d)) * B_gz(B_hi(d))
@table(B_n1)
def B_d1(d: Nat) -> Nat:
    return B_na() + B_hi(d) if B_hi(d) < B_no() else B_hi(d)

def B_nP() -> Nat: ...
def B_nJ() -> Nat: ...
def B_nf() -> Nat: ...
def B_oA() -> Nat: ...
def B_nm() -> Nat: ...
def B_pf(m: Nat) -> Nat: ...
def B_F0(m: Nat, t: Nat, j: Nat) -> Real: ...
def B_cb(m: Nat) -> Real: ...
def B_cP0(k: Nat) -> Real: ...
def B_lim(w: Nat) -> Real: ...
B_nV = 5 * nn() + B_nJ()
B_ns = (B_nf() + B_nJ()) * 2
def B_ai(j: Nat) -> Nat:
    return B_oA() + j if j < B_nf() else B_oP() + (5 * nn() + (j - B_nf()))
def B_F(m: Nat, t: Nat, j: Nat) -> Real:
    return B_F0(m, t, j) if B_ex(B_ai(j)) < 2 * lt(t) else 0
@table(B_nm() + 1, B_nf() + B_nJ())
def B_Fc(m: Nat, j: Nat) -> Real:
    return sum(B_F(m, t, j) for t in range(ln()))
@table(B_nm() + 1, ln(), B_ns)
def B_Fq(m: Nat, t: Nat, s: Nat) -> Real:
    return B_F(m, t, s // 2) * sg(B_pf(m) * (s % 2)) / 2
@table(ln(), B_ns, B_ns)
def B_SG(t: Nat, s: Nat, r: Nat) -> Real:
    i = B_ai(s // 2)
    j = B_ai(r // 2)
    return swt(lt(t), B_ex(i)) * swt(lt(t), B_ex(j)) * cloud(wid(lt(t), B_ex(i)) + wid(lt(t), B_ex(j)), dd(B_gx(i), B_gy(i), sg(s % 2) * B_gz(i), B_gx(j), B_gy(j), sg(r % 2) * B_gz(j))) / (lc(t) * sqrt(1 / lt(t)) ** 3)
@table(B_nm() + 1, ln(), B_ns)
def B_SF(m: Nat, t: Nat, s: Nat) -> Real:
    return sum(B_SG(t, s, r) * B_Fq(m, t, r) for r in range(B_ns))
assert psd(B_nm() + 1, lambda m, n: (2 * B_cb(m) if n == B_nm() else dl(m, n)) - sum(B_Fq(m, t, s) * B_SF(n, t, s) for t in range(ln()) for s in range(B_ns)))
assert B_pf(B_nm()) == 0 and all(B_Fc(B_nm(), j) == 0 for j in range(B_nf())) and all(B_Fc(m, B_nf() + j) == 0 for m in range(B_nm()) for j in range(B_nJ()))
assert all(B_gz(B_oP() + k) == 0 for k in range(B_nV)) and all(B_ex(B_oP() + k) == nt(k % nn()) for k in range(5 * nn()))
@table(B_nV)
def B_cV(k: Nat) -> Real:
    return -(B_NZ(k // nn()) * nc(k % nn())) if k < 5 * nn() else B_Fc(B_nm(), B_nf() + (k - 5 * nn()))
def B_cP(k: Nat) -> Real:
    return posi(B_cP0(k))
@table(2, B_nP())
def B_tot(w: Nat, k: Nat) -> Real:
    return (B_cV(k) if k < B_nV else 0) + B_cP(k) if w == 0 else -(B_cP(k) / B_ex(B_oP() + k))
def B_nN(w: Nat) -> Nat: ...
@table(2, B_nP() + B_nP())
def B_tc(w: Nat, k: Nat) -> Real:
    return (B_tot(w, k) if B_gz(B_oP() + k) == 0 else B_tot(w, k) / 2) if k < B_nP() else (0 if B_gz(B_oP() + (k - B_nP())) == 0 else B_tot(w, k - B_nP()) / 2)
def B_pk(k: Nat) -> Nat:
    return B_oP() + (k if k < B_nP() else k - B_nP())
@table(3, B_nP() + B_nP())
def B_PX(e: Nat, k: Nat) -> Real:
    return B_gx(B_pk(k)) if e == 0 else B_gy(B_pk(k)) if e == 1 else B_gz(B_pk(k)) if k < B_nP() else -B_gz(B_pk(k))
def B_lo(w: Nat, b: Nat, e: Nat) -> Real: ...
def B_up(w: Nat, b: Nat, e: Nat) -> Real: ...
def B_ax(w: Nat, b: Nat) -> Nat: ...
def B_ch(w: Nat, b: Nat, k: Nat) -> Nat: ...
def B_nl(w: Nat) -> Nat: ...
def B_root(w: Nat) -> Nat: ...
def B_bn(w: Nat, b: Nat) -> Nat: ...
def B_bi(w: Nat, b: Nat, k: Nat) -> Nat: ...
def B_bm(w: Nat, b: Nat) -> Nat: ...
def B_bj(w: Nat, b: Nat, k: Nat) -> Nat: ...
def B_bx(w: Nat, b: Nat, k: Nat) -> Real:
    return -B_tc(w, k) * exp(-(B_ex(B_pk(k)) * sum(sqr(gap(B_PX(e, k), B_lo(w, b, e), B_up(w, b, e))) for e in range(3)))) if B_tc(w, k) < 0 else 0
def B_blk(w: Nat, b: Nat) -> Nat:
    n = B_bm(w, b)
    d = B_lim(w) - sum(B_bx(w, b, k) for k in range(B_nN(w))) + sum(B_bx(w, b, B_bj(w, b, k)) for k in range(n))
    m = B_bn(w, b)
    @table(3)
    def h(e: Nat) -> Real:
        return (B_up(w, b, e) - B_lo(w, b, e)) / 8
    @table(3, 9, n)
    def U(e: Nat, i: Nat, k: Nat) -> Real:
        return up1(B_ex(B_pk(B_bj(w, b, k))), B_PX(e, B_bj(w, b, k)), B_lo(w, b, e), h(e), i)
    @table(9, 9, n)
    def UU(i: Nat, j: Nat, k: Nat) -> Real:
        return (-B_tc(w, B_bj(w, b, k)) if B_tc(w, B_bj(w, b, k)) < 0 else 0) * U(0, i, k) * U(1, j, k)
    @table(9, 9, 9)
    def N(i: Nat, j: Nat, l: Nat) -> Real:
        return sum(UU(i, j, k) * U(2, l, k) for k in range(n))
    @table(3, 8, m)
    def L(e: Nat, i: Nat, k: Nat) -> Real:
        return lo1(B_ex(B_pk(B_bi(w, b, k))), B_PX(e, B_bi(w, b, k)), B_lo(w, b, e), h(e), i)
    @table(3, 8, m)
    def G(e: Nat, i: Nat, k: Nat) -> Real:
        return sl1(B_ex(B_pk(B_bi(w, b, k))), B_PX(e, B_bi(w, b, k)), B_lo(w, b, e), h(e), i)
    @table(8, 8, m)
    def X0(i: Nat, j: Nat, k: Nat) -> Real:
        return (0 if B_tc(w, B_bi(w, b, k)) < 0 else B_tc(w, B_bi(w, b, k))) * L(0, i, k) * L(1, j, k)
    @table(8, 8, m)
    def X1(i: Nat, j: Nat, k: Nat) -> Real:
        return X0(i, j, k) * G(0, i, k)
    @table(8, 8, m)
    def X2(i: Nat, j: Nat, k: Nat) -> Real:
        return X0(i, j, k) * G(1, j, k)
    @table(8, m)
    def X3(l: Nat, k: Nat) -> Real:
        return L(2, l, k) * G(2, l, k)
    def bad(i: Nat, j: Nat, l: Nat) -> Nat:
        p0 = d + sum(X0(i, j, k) * L(2, l, k) for k in range(m))
        p1 = sum(X1(i, j, k) * L(2, l, k) for k in range(m))
        p2 = sum(X2(i, j, k) * L(2, l, k) for k in range(m))
        p3 = sum(X0(i, j, k) * X3(l, k) for k in range(m))
        return sum(0 if N(i + u, j + v, l + t) <= p0 + sg(u) * p1 + sg(v) * p2 + sg(t) * p3 else 1 for u in range(2) for v in range(2) for t in range(2))
    return sum(bad(i, j, l) for i in range(8) for j in range(8) for l in range(8))
assert B_nV <= B_nP() and all(abs(B_PX(e, k)) <= 2048 for k in range(B_nP() + B_nP()) for e in range(3))
assert all(B_nN(w) <= B_nP() + B_nP() and all(k < B_nN(w) or 0 <= B_tc(w, k) for k in range(B_nP() + B_nP())) and all(B_lo(w, B_root(w), e) <= (0 if e == 2 else -4096) and 4096 <= B_up(w, B_root(w), e) for e in range(3)) and sum((-B_tc(w, k) if B_tc(w, k) < 0 else 0) * g1(B_ex(B_pk(k)), 0, 2048) for k in range(B_nN(w))) <= B_lim(w) for w in range(2))
assert all(b < B_nl(w) or B_ch(w, b, 0) < b and B_ch(w, b, 1) < b and B_lo(w, B_ch(w, b, 1), B_ax(w, b)) <= B_up(w, B_ch(w, b, 0), B_ax(w, b)) and all(B_lo(w, B_ch(w, b, 0), e) <= B_lo(w, b, e) and B_up(w, b, e) <= B_up(w, B_ch(w, b, 1), e) and (e == B_ax(w, b) or B_up(w, b, e) <= B_up(w, B_ch(w, b, 0), e) and B_lo(w, B_ch(w, b, 1), e) <= B_lo(w, b, e)) for e in range(3)) for w in range(2) for b in range(B_root(w) + 1))
assert all(all(B_lo(w, b, e) < B_up(w, b, e) for e in range(3)) and all(B_bi(w, b, k) < B_nP() + B_nP() and (k == 0 or B_bi(w, b, k - 1) < B_bi(w, b, k)) for k in range(B_bn(w, b))) and all(B_bj(w, b, k) < B_nN(w) and (k == 0 or B_bj(w, b, k - 1) < B_bj(w, b, k)) for k in range(B_bm(w, b))) and B_blk(w, b) == 0 for w in range(2) for b in range(B_nl(w)))

def B_nU() -> Nat: ...
def B_nT() -> Nat: ...
def B_ui(k: Nat) -> Nat: ...
def B_Uc(p: Nat, k: Nat) -> Real: ...
def B_K0(a: Nat, b: Nat) -> Real: ...
@table(2, B_nT(), B_nT())
def B_K(p: Nat, a: Nat, b: Nat) -> Real:
    return B_K0(max(a, b) + 1, min(a, b)) if p == 0 else B_K0(min(a, b), max(a, b))
@table(2, B_nL(), B_nL())
def B_SL0(p: Nat, i: Nat, j: Nat) -> Real:
    return B_ov(p, i, j) if j <= i else 0
def B_SL(p: Nat, i: Nat, j: Nat) -> Real:
    return B_SL0(p, i, j) if j <= i else B_SL0(p, j, i)
@table(ntri(), B_nL())
def B_Uh(p: Nat, i: Nat) -> Real:
    return sum(B_Uc(p, k) * B_SL(B_par(p), i, B_ui(k)) for k in range(B_nU()))
@table(B_M(), B_nT())
def B_Bh(p: Nat, i: Nat) -> Real:
    return sum(B_C(p, k) * B_SL(B_par(p), i, k) for k in range(B_na()))
def B_Ah(p: Nat, i: Nat) -> Real: ...
def B_Au(s: Nat, i: Nat, p: Nat) -> Real:
    return B_Uh(p, i) if s % 2 == B_par(p) else 0
def B_A(s: Nat, i: Nat, p: Nat) -> Real:
    return B_Ah(p, i) if s % 2 == B_par(p) else 0
def B_B(s: Nat, i: Nat, p: Nat) -> Real:
    return B_Bh(p, i) if s % 2 == B_par(p) else 0
@table(ntri(), ntri())
def B_pp(p: Nat, q: Nat) -> Nat:
    return (B_par(p) + B_par(q)) % 2

def B_M0() -> Nat: ...
def B_nx() -> Nat: ...
def B_nc(c: Nat) -> Nat: ...
def B_pi(c: Nat, i: Nat) -> Nat: ...
def B_pj(c: Nat, i: Nat) -> Nat: ...
def B_pos0(p: Nat, q: Nat) -> Nat: ...
def B_xl(k: Nat, E: Nat) -> Nat: ...
def B_ci(s: Nat, c: Nat, l: Nat, E: Nat) -> Real: ...
def B_adj(w: Nat, a: Nat, k: Nat) -> Nat: ...
def B_deg(w: Nat, a: Nat) -> Nat: ...
def B_apos(w: Nat, j: Nat) -> Nat: ...
def B_prm0(k: Nat) -> Real: ...
def B_pw0(s: Nat, p: Nat, q: Nat) -> Real: ...
def B_D0(p: Nat, q: Nat) -> Real: ...
@table(12)
def B_prm(k: Nat) -> Real:
    return posi(B_prm0(k))
def B_pw(s: Nat, p: Nat, q: Nat) -> Real:
    return posi(B_pw0(s, p, q))
@table(B_M(), B_M())
def B_pos(p: Nat, q: Nat) -> Nat:
    return B_pos0(max(p, q), min(p, q))
@table(2, B_nx() * 2)
def B_key(w: Nat, j: Nat) -> Nat:
    return B_xl((w + j % 2) % 2, j // 2)
@table(2, 2, 2, B_nx() * 2)
def B_sig(s: Nat, c: Nat, p: Nat, j: Nat) -> Real:
    return sg((p + c) * B_xl(2, j // 2)) if j % 2 == 0 else sg(s) * sg(p * B_xl(2, j // 2))
assert all(all(B_key(w, j) < B_nT() and B_apos(w, j) < B_deg(w, B_key(w, j)) and B_adj(w, B_key(w, j), B_apos(w, j)) == j for j in range(B_nx() * 2)) and all(B_adj(w, i, k) < B_nx() * 2 and B_key(w, B_adj(w, i, k)) == i and B_apos(w, B_adj(w, i, k)) == k for i in range(B_nT()) for k in range(B_deg(w, i))) for w in range(2))
assert all(B_pp(p, q) < 2 and B_pos(p, q) < B_nc(B_pp(p, q)) and B_pi(B_pp(p, q), B_pos(p, q)) == p and B_pj(B_pp(p, q), B_pos(p, q)) == q for p in range(B_M0()) for q in range(p + 1)) and all(B_pi(c, i) < B_M0() and B_pj(c, i) <= B_pi(c, i) and B_pp(B_pi(c, i), B_pj(c, i)) == c and B_pos(B_pi(c, i), B_pj(c, i)) == i for c in range(2) for i in range(B_nc(c)))
assert B_M0() <= B_M() and all(sum(B_pw(s, k, i) for i in range(B_M0()) for s in range(2)) <= 1 for k in range(B_M0()))
@table(2, 2, B_nc(0), B_M(), B_nT())
def B_tm(s: Nat, c: Nat, l: Nat, r: Nat, a: Nat) -> Real:
    p = (B_par(r) + c) % 2
    return sum(B_ci(s, c, l, B_adj(0, a, k) // 2) * B_sig(s, c, p, B_adj(0, a, k)) * B_Ah(r, B_key(1, B_adj(0, a, k))) for k in range(B_deg(0, a)))
@table(2, 2, B_nc(0), B_M(), B_M())
def B_AA(s: Nat, c: Nat, l: Nat, r: Nat, t: Nat) -> Real:
    return sum(B_Ah(r, a) * B_tm(s, c, l, t, a) for a in range(B_nT())) if B_par(r) == (B_par(t) + c) % 2 else 0
@table(2, 2, B_nc(0), B_M0(), B_nT())
def B_Kt(s: Nat, c: Nat, l: Nat, r: Nat, a: Nat) -> Real:
    p = (B_par(r) + c) % 2
    return sum(B_K(p, a, b) * B_tm(s, c, l, r, b) for b in range(B_nT()))
def B_cw(w: Nat, s: Nat) -> Real:
    return om0(s) / 2 if w == 2 else sg(s) if w == 3 else dl(w, s)
@table(4, B_M0(), B_M0(), B_M0(), B_nT())
def B_xy(w: Nat, r: Nat, p: Nat, q: Nat, a: Nat) -> Real:
    return sum(B_cw(w, s) * sn(s, p, q) * B_tm(s, B_pp(p, q), B_pos(p, q), r, a) for s in range(2))
@table(4, B_M0(), B_M0(), B_M0(), B_nT())
def B_Kxy(w: Nat, r: Nat, p: Nat, q: Nat, a: Nat) -> Real:
    return sum(B_cw(w, s) * sn(s, p, q) * B_Kt(s, B_pp(p, q), B_pos(p, q), r, a) for s in range(2))
def B_p3(r: Nat, p: Nat, q: Nat) -> Nat:
    return (B_par(r) + B_pp(p, q)) % 2
def B_KG(w: Nat, r: Nat, p: Nat, q: Nat, s: Nat, t: Nat, u: Nat) -> Real:
    return sum(B_xy(w, r, p, q, a) * B_Kxy(w, s, t, u, a) for a in range(B_nT())) if B_p3(r, p, q) == B_p3(s, t, u) else 0
@table(2, B_M0(), B_M0(), B_M0(), B_M0())
def B_XX(w: Nat, p: Nat, q: Nat, r: Nat, s: Nat) -> Real:
    return sum(B_KG(w + 2, p, l, q, r, l, s) for l in range(B_M0()))
@table(B_M0(), B_M0())
def B_NN(r: Nat, s: Nat) -> Real:
    return sum(om0(c) * B_KG(c, r, p, q, s, p, q) for p in range(B_M0()) for q in range(B_M0()) for c in range(2))
@table(2, B_M0(), B_nT())
def B_mf(s: Nat, p: Nat, a: Nat) -> Real:
    return sum((B_xy(2, r, p, q, a) if s == B_p3(r, p, q) else 0) * B_D0(r, q) for q in range(B_M0()) for r in range(B_M0()))
@table(3, B_nT(), B_nT())
def B_WG(s: Nat, a: Nat, b: Nat) -> Real:
    return (B_SL(s % 2, a, b) + sum(B_A(s, a, p) * B_B(s, b, p) + B_A(s, b, p) * (B_B(s, a, p) + B_A(s, a, p)) for p in range(B_M()))) / 4
def B_sk(s: Nat, c: Nat, p: Nat, j: Nat, k: Nat) -> Real:
    return B_sig(s, c, p, j) * (B_K(p, B_key(0, j), B_key(0, k)) * B_WG(p + c, B_key(1, j), B_key(1, k))) * B_sig(s, c, p, k)
@table(2, 2, B_nx(), B_nx())
def B_SK(s: Nat, c: Nat, E: Nat, F: Nat) -> Real:
    return sum(B_sk(s, c, p, 2 * E + u, 2 * F + v) for p in range(2) for u in range(2) for v in range(2)) if F <= E else 0
@table(2, 2, B_nc(0), B_nx())
def B_SKc(s: Nat, c: Nat, l: Nat, E: Nat) -> Real:
    return B_SK(s, c, E, E) * B_ci(s, c, l, E) / 2 + sum(B_SK(s, c, E, F) * B_ci(s, c, l, F) for F in range(E))
@table(2, 2, B_nc(0), B_nc(0))
def B_SH(s: Nat, c: Nat, l: Nat, m: Nat) -> Real:
    return sum(B_ci(s, c, l, E) * B_SKc(s, c, m, E) for E in range(B_nx()))
def B_SS(p: Nat, q: Nat, r: Nat, t: Nat) -> Real:
    return sum(sn(s, p, q) * sn(s, r, t) * (B_SH(s, B_pp(p, q), B_pos(p, q), B_pos(r, t)) + B_SH(s, B_pp(p, q), B_pos(r, t), B_pos(p, q))) for s in range(2)) if B_pp(r, t) == B_pp(p, q) else 0
def B_om(s: Nat, p: Nat, q: Nat) -> Real:
    return ((1 + 1 / B_prm(0)) * om1(s) / B_pw(s, p, q) + om0(s) / B_prm(1)) * (sn(s, p, q) * sn(s, p, q))
@table(2, 2, B_nx(), B_nc(0))
def B_oc(s: Nat, c: Nat, E: Nat, l: Nat) -> Real:
    return wt(B_pi(c, l), B_pj(c, l)) * (B_om(s, B_pi(c, l), B_pj(c, l)) + B_om(s, B_pj(c, l), B_pi(c, l))) * B_ci(s, c, l, E) if l < B_nc(c) else 0
@table(2, 2, B_nx(), B_nc(0))
def B_ct(s: Nat, c: Nat, E: Nat, l: Nat) -> Real:
    return B_ci(s, c, l, E)
@table(2, 2, B_nx(), B_nx())
def B_DD(s: Nat, c: Nat, E: Nat, F: Nat) -> Real:
    return sum(B_oc(s, c, E, l) * B_ct(s, c, F, l) for l in range(B_nc(c))) if F <= E else 0
def B_ka(r: Nat, j: Nat, k: Nat) -> Real:
    return sum(B_K((r + c) % 2, B_key(0, j), B_key(0, k)) * sum(B_sig(s, c, (r + c) % 2, j) * B_sig(s, c, (r + c) % 2, k) * B_DD(s, c, max(j // 2, k // 2), min(j // 2, k // 2)) for s in range(2)) for c in range(2))
@table(2, B_nT(), B_nT())
def B_kap0(r: Nat, a: Nat, b: Nat) -> Real:
    return sum(B_ka(r, B_adj(1, a, j), B_adj(1, b, k)) for j in range(B_deg(1, a)) for k in range(B_deg(1, b)))
@table(2, B_nT(), B_nT())
def B_kap(r: Nat, a: Nat, b: Nat) -> Real:
    return (B_kap0(r, a, b) + B_kap0(r, b, a)) / 2 + B_prm(5) * dl(a, b) * (1 + B_kap0(r, a, a))
@table(2, B_nT(), B_nT())
def B_Kk(r: Nat, i: Nat, k: Nat) -> Real:
    return sum(B_K(r, i, l) * B_kap(r, k, l) for l in range(B_nT()))
assert all(psd(B_nT(), lambda i, j: B_K(r, i, j) - B_prm(6) * dl(i, j)) and psd(B_nT(), lambda i, j: B_prm(4) * B_K(r, i, j) - sum(B_Kk(r, i, k) * B_K(r, j, k) for k in range(B_nT()))) and psd(B_nT(), lambda i, j: B_kap(r, i, j)) and psd(B_nT(), lambda i, j: B_kap(r, i, j) - B_kap0(r, i, j)) for r in range(2))
def B_A1(s: Nat, i: Nat, p: Nat) -> Real:
    return 0 if p < B_M0() else B_A(s, i, p)
@table(2, B_M(), B_nT())
def B_kA(r: Nat, q: Nat, a: Nat) -> Real:
    return sum(B_kap(r, a, b) * B_A1(r, b, q) for b in range(B_nT()))
@table(B_M(), B_M())
def B_hk(p: Nat, q: Nat) -> Real:
    return sum(B_A1(r, a, p) * B_kA(r, q, a) for r in range(2) for a in range(B_nT()))

def B_My() -> Nat: ...
def B_he(p: Nat, q: Nat) -> Real: ...
def B_nR(c: Nat) -> Nat: ...
def B_gpos(p: Nat, q: Nat) -> Nat: ...
def B_Rl(c: Nat, i: Nat, m: Nat) -> Real: ...
def B_nL2() -> Nat: ...
def B_f1(p: Nat, i: Nat) -> Real: ...
def B_f2(p: Nat, i: Nat) -> Real: ...
def B_La(I: Nat, p: Nat) -> Real: ...
def B_H0(s: Nat, p: Nat, q: Nat) -> Real: ...
def B_dlt0(k: Nat) -> Real: ...
def B_dlt(k: Nat) -> Real:
    return posi(B_dlt0(k))
B_al = 1 - 152 * neps() - B_lim(1)
def B_R(m: Nat, p: Nat, q: Nat) -> Real:
    return B_Rl(B_pp(p, q), B_gpos(p, q), m) if B_pf(m) == B_pp(p, q) and B_gpos(p, q) < B_nR(B_pp(p, q)) else 0
def B_pr(k: Nat, i: Nat, j: Nat, w: Real) -> Real:
    a = B_ex(i)
    b = B_ex(j)
    return kf(a, b, dd(B_gx(i), B_gy(i), B_gz(i), B_gx(j), B_gy(j), w)) if k == 0 else a + b if k == 1 else mid(a, b, B_gx(i), B_gx(j)) if k == 2 else mid(a, b, B_gy(i), B_gy(j)) if k == 3 else mid(a, b, B_gz(i), w)
@table(B_nV, B_nV, 4)
def B_VV(j: Nat, k: Nat, n: Nat) -> Real:
    return B_cV(j) * B_cV(k) * B_pr(0, B_oP() + j, B_oP() + k, 0) if n == 0 else B_pr(n, B_oP() + j, B_oP() + k, 0)
def B_vv(j: Nat, k: Nat, a: Real, x: Real, y: Real, zz: Real) -> Real:
    return B_VV(j, k, 0) * ovl(B_VV(j, k, 1), a, sqr(B_VV(j, k, 2) - x) + sqr(B_VV(j, k, 3) - y) + zz)
@table(B_nV)
def B_cls(j: Nat) -> Nat:
    return j % nn() if j < 5 * nn() else j - 4 * nn()
def B_exc(c: Nat) -> Real:
    return B_ex(B_oP() + (c if c < nn() else c + 4 * nn()))
def B_vs(a: Real, x: Real, y: Real, zz: Real) -> Real:
    @table(B_nV - 4 * nn(), B_nV - 4 * nn())
    def q(c: Nat, d: Nat) -> Real:
        return 1 / (B_exc(c) + B_exc(d) + a) if d <= c else 0
    @table(B_nV - 4 * nn(), B_nV - 4 * nn())
    def f(c: Nat, d: Nat) -> Real:
        return p32(cpi * q(c, d)) if d <= c else 0
    @table(B_nV - 4 * nn(), B_nV - 4 * nn())
    def m(c: Nat, d: Nat) -> Real:
        return -((B_exc(c) + B_exc(d)) * a * q(c, d)) if d <= c else 0
    def t(j: Nat, k: Nat) -> Real:
        c = max(B_cls(j), B_cls(k))
        d = min(B_cls(j), B_cls(k))
        return B_VV(j, k, 0) * f(c, d) * exp(m(c, d) * (sqr(B_VV(j, k, 2) - x) + sqr(B_VV(j, k, 3) - y) + zz))
    return sum(t(j, j) + 2 * sum(t(j, k) for k in range(j)) for j in range(B_nV))
def B_vp(w: Nat, a: Real, x: Real, y: Real, zz: Real) -> Real:
    return sum(B_cV(k) * ovl(B_ex(B_oP() + k), a, sqr(B_gx(B_oP() + k) - x) + sqr(B_gy(B_oP() + k) - y) + zz) for k in range(B_nV)) if w == 0 else B_vs(a, x, y, zz)
def B_vq(w: Nat, i: Nat, j: Nat, z: Real) -> Real:
    return B_pr(0, i, j, z) * B_vp(w, B_pr(1, i, j, z), B_pr(2, i, j, z), B_pr(3, i, j, z), sqr(B_pr(4, i, j, z)))
def B_vw(i: Nat) -> Nat:
    return 1 if i < B_nU() else 0
def B_vi(i: Nat) -> Nat:
    return B_ui(i) if i < B_nU() else i - B_nU()
@table(B_nU(), B_nU() + B_nL())
def B_V0(k: Nat, i: Nat) -> Real:
    return 0 if i < k else B_vq(B_vw(i), B_vi(i), B_ui(k), B_gz(B_ui(k)))
@table(B_nU(), B_nU() + B_nL())
def B_V1(k: Nat, i: Nat) -> Real:
    return 0 if i < k else B_V0(k, i) if B_gz(B_ui(k)) == 0 else B_vq(B_vw(i), B_vi(i), B_ui(k), -B_gz(B_ui(k)))
def B_Ve(s: Nat, k: Nat, i: Nat) -> Real:
    return (B_V0(k, i) + sg(s) * B_V1(k, i)) * 0.5
@table(B_My(), B_nL())
def B_VU(p: Nat, i: Nat) -> Real:
    return sum(B_Uc(p, k) * B_Ve(B_par(p), k, B_nU() + i) for k in range(B_nU()))
@table(B_My(), B_nU())
def B_V2U(p: Nat, i: Nat) -> Real:
    return sum(B_Uc(p, k) * B_Ve(B_par(p), min(k, i), max(k, i)) for k in range(B_nU()))
@table(B_My(), B_nU())
def B_TU(p: Nat, i: Nat) -> Real:
    return sum(B_Uc(p, k) * kine(B_par(p), B_ex(B_ui(i)), B_gx(B_ui(i)), B_gy(B_ui(i)), B_gz(B_ui(i)), B_ex(B_ui(k)), B_gx(B_ui(k)), B_gy(B_ui(k)), B_gz(B_ui(k))) for k in range(B_nU()))
@table(B_My(), B_nL())
def B_Sf1(p: Nat, i: Nat) -> Real:
    s = B_par(p)
    return B_SL(s, i, i) * B_f1(p, i) / 2 + sum(B_SL(s, i, j) * B_f1(p, j) for j in range(i))
@table(B_My(), B_nL2())
def B_Sf2(p: Nat, i: Nat) -> Real:
    s = B_par(p)
    return B_SL(s, i, i) * B_f2(p, i) / 2 + sum(B_SL(s, i, j) * B_f2(p, j) for j in range(i))
B_ne = B_nf() * B_n1
@table(B_ne, 5)
def B_EP(k: Nat, n: Nat) -> Real:
    return B_pr(n, B_oA() + k // B_n1, B_hi(k % B_n1), B_zz(k % B_n1))
@table(B_M(), B_n1)
def B_Cd(q: Nat, d: Nat) -> Real:
    return B_C(q, B_hi(d)) * (1 if d < B_no() else 1 + sg(B_par(q)) if d < B_na() else sg(B_par(q))) / 2
@table(B_nm(), B_My(), B_n1)
def B_RC(m: Nat, p: Nat, d: Nat) -> Real:
    return sum(B_R(m, p, q) * B_Cd(q, d) for q in range(B_M()))
@table(B_My(), B_ne)
def B_Ec(p: Nat, k: Nat) -> Real:
    return sum(B_Fc(m, k // B_n1) * B_RC(m, p, k % B_n1) for m in range(B_nm())) * (-B_EP(k, 0) / 2)
@table(2, B_ne, B_ne)
def B_ES(s: Nat, k: Nat, l: Nat) -> Real:
    return ove(s, B_EP(k, 1), B_EP(k, 2), B_EP(k, 3), B_EP(k, 4), B_EP(l, 1), B_EP(l, 2), B_EP(l, 3), B_EP(l, 4)) if l <= k else 0
@table(B_My(), B_ne)
def B_ESc(p: Nat, i: Nat) -> Real:
    s = B_par(p)
    return B_ES(s, i, i) * B_Ec(p, i) / 2 + sum(B_ES(s, i, j) * B_Ec(p, j) for j in range(i))
@table(2, B_nL2(), B_ne)
def B_EL(s: Nat, i: Nat, l: Nat) -> Real:
    return ove(s, B_ex(i), B_gx(i), B_gy(i), B_gz(i), B_EP(l, 1), B_EP(l, 2), B_EP(l, 3), B_EP(l, 4))
@table(B_My(), B_nL2())
def B_EO(p: Nat, i: Nat) -> Real:
    s = B_par(p)
    return sum(B_Ec(p, l) * B_EL(s, i, l) for l in range(B_ne))
@table(B_My(), B_My())
def B_hb(p: Nat, q: Nat) -> Real:
    return (sum(B_Uc(p, k) * B_VU(q, B_ui(k)) for k in range(B_nU())) + (B_lim(0) + B_dlt(0) + B_dlt(1)) * sum(B_Uc(p, k) * B_Uh(q, B_ui(k)) for k in range(B_nU())) + 2 * sum(B_Uc(p, k) * B_EO(q, B_ui(k)) for k in range(B_nU()))
        - (B_al + B_lim(1)) * B_lim(1) / B_al * sum(B_Uc(p, k) * B_TU(q, k) for k in range(B_nU()))
        - (sum(B_Uc(p, k) * B_V2U(q, k) for k in range(B_nU())) - 2 * sum(B_f1(p, i) * B_VU(q, i) for i in range(B_nL())) + (sum(B_f1(p, i) * B_Sf1(q, i) for i in range(B_nL())) + sum(B_f1(q, i) * B_Sf1(p, i) for i in range(B_nL())))) / B_dlt(0)
        - (sum(B_Ec(p, i) * B_ESc(q, i) for i in range(B_ne)) + sum(B_Ec(q, i) * B_ESc(p, i) for i in range(B_ne)) - 2 * sum(B_f2(p, i) * B_EO(q, i) for i in range(B_nL2())) + (sum(B_f2(p, i) * B_Sf2(q, i) for i in range(B_nL2())) + sum(B_f2(q, i) * B_Sf2(p, i) for i in range(B_nL2())))) / B_dlt(1)) if B_par(p) == B_par(q) else 0
def B_cl(i: Nat, j: Nat, w: Real) -> Real:
    return coul(B_ex(i), B_ex(j), dd(B_gx(i), B_gy(i), B_gz(i), B_gx(j), B_gy(j), w))
@table(B_nL() + 1, B_nL())
def B_G0(i: Nat, j: Nat) -> Real:
    return B_cl(i - 1, j, B_gz(j)) if j < i else B_cl(j, i, -B_gz(i))
@table(2, B_nL(), B_nL())
def B_GL(s: Nat, i: Nat, j: Nat) -> Real:
    return (B_G0(max(i, j) + 1, min(i, j)) + sg(s) * B_G0(min(i, j), max(i, j))) / 2
B_nE = B_nP() + B_nT()
def B_ei(I: Nat) -> Nat:
    return B_oP() + I if I < B_nP() else I - B_nP()
@table(2, B_My(), B_nL())
def B_fc(s: Nat, p: Nat, i: Nat) -> Real:
    return -((B_f1(p, i) + (B_f2(p, i) if i < B_nL2() else 0) + (B_lim(0) + B_dlt(0) + B_dlt(1)) * sum(B_Uc(p, k) if B_ui(k) == i else 0 for k in range(B_nU())) if s == B_par(p) else 0) + ((B_mf(s, p, i) if i < B_nT() else 0) if p < B_M0() else 0))
assert 0 < B_al and B_nL2() <= B_nL() and B_nT() <= B_nL() and all(B_ui(k) < B_nL2() for k in range(B_nU()))
assert all(s == B_par(p) or all(B_fc(s, p, i) == 0 for i in range(B_nL())) for s in range(2) for p in range(B_My()))
@table(2, B_My(), B_nL())
def B_Gf(s: Nat, p: Nat, i: Nat) -> Real:
    return sum(B_fc(s, p, j) * B_GL(s, i, j) for j in range(B_nL())) if s == B_par(p) else 0
def B_Ge(s: Nat, i: Nat, I: Nat) -> Real:
    return B_GL(s, i, B_ei(I)) if I < B_nE else B_Gf(s, I - B_nE, i)
def B_lam(s: Nat, I: Nat, p: Nat) -> Real:
    return B_La(I, p) if s == B_par(p) else 0
def B_Ay(s: Nat, i: Nat, p: Nat) -> Real:
    return B_A(s, i, p) if p < B_M() else 0
def B_pn(p: Nat) -> Nat:
    return B_na() if p < B_M() else B_nL2()
def B_Fx(p: Nat, i: Nat) -> Real: ...
def B_px(p: Nat, i: Nat) -> Nat:
    return i
def B_pc(p: Nat, i: Nat) -> Real:
    return B_C(p, i) if p < B_M() else B_Fx(p, i)
@table(B_My(), B_nL2())
def B_Gx(q: Nat, i: Nat) -> Real:
    return sum(B_pc(q, j) * B_GL(B_par(q), i, B_px(q, j)) for j in range(B_pn(q)))
@table(B_nE + B_My(), B_My())
def B_Gp(I: Nat, p: Nat) -> Real:
    return sum(B_pc(p, i) * B_Ge(B_par(p), B_px(p, i), I) for i in range(B_pn(p)))
@table(B_My(), B_My())
def B_Gpp(p: Nat, q: Nat) -> Real:
    return sum(B_pc(p, i) * B_Gx(q, B_px(p, i)) for i in range(B_pn(p)))
@table(B_nE + B_My(), B_My())
def B_Gh(I: Nat, p: Nat) -> Real:
    return 2 * B_Gp(I, p) + sum(B_lam(B_par(p), I, q) * B_Gpp(p, q) for q in range(B_My()))
def B_Gr(s: Nat, I: Nat, J: Nat) -> Real:
    return (B_Ge(s, B_ei(I), J) if I < B_nE else sum(B_fc(s, I - B_nE, i) * B_Ge(s, i, J) for i in range(B_nL()))) + sum(B_La(I, p) * B_Gh(J, p) if s == B_par(p) else 0 for p in range(B_My()))
@table(B_My(), B_My())
def B_pU(p: Nat, q: Nat) -> Real:
    return sum(B_pc(p, i) * B_Au(B_par(p), B_px(p, i), q) for i in range(B_pn(p)))
def B_Xq(s: Nat, I: Nat, q: Nat) -> Real:
    return (0 if I < B_nP() else B_Ay(s, I - B_nP(), q) - B_Au(s, I - B_nP(), q) if I < B_nE else 0) + B_lam(s, I, q) + (1 + B_lim(1) / B_al) * (B_Au(s, B_ei(I), q) if I < B_nE else sum(B_fc(s, I - B_nE, i) * B_Au(s, i, q) for i in range(B_nL()))) + B_lim(1) / B_al * sum(B_lam(s, I, p) * B_pU(p, q) for p in range(B_My()))
@table(2, B_My(), B_My())
def B_HH(s: Nat, p: Nat, q: Nat) -> Real:
    return B_H0(s, p, q) + (1 / (2 * cpi * B_al) * B_Gr(s, B_nE + p, B_nE + q) - 2 * B_Xq(s, B_nE + p, q) if s == B_par(p) and s == B_par(q) else 0)
def B_Dg(s: Nat, I: Nat, J: Nat) -> Real:
    return (1 / (B_cP(I) / p32(cpi / B_ex(B_oP() + I))) if I == J else 0) if I < B_nP() or J < B_nP() else (B_K(s, I - B_nP(), J - B_nP()) if J < B_nE else 0) if I < B_nE else (0 if J < B_nE else B_HH(s, I - B_nE, J - B_nE))
assert all(psd(B_nE + B_My(), lambda I, J: B_Dg(s, I, J) + 2 * (0 if J < B_nE else B_Xq(s, I, J - B_nE)) - 1 / (2 * cpi * B_al) * B_Gr(s, I, J)) for s in range(2))
def B_hm(p: Nat, q: Nat) -> Real:
    return sum(B_mf(s, p, a) * (B_Ay(s, a, q) - B_Au(s, a, q)) for s in range(2) for a in range(B_nT())) if p < B_M0() else 0
assert psd(B_My(), lambda p, q: B_hb(p, q) - B_HH(0, p, q) - B_HH(1, p, q) - 2 * B_hm(p, q) - (B_he(p, q) if p < B_M() and q < B_M() else 0))
assert B_M() <= B_My() and all(p < B_M() or all(B_R(m, p, q) == 0 for m in range(B_nm()) for q in range(B_M())) for p in range(B_My()))
assert all(B_exc(B_cls(j)) == B_ex(B_oP() + j) for j in range(B_nV))

B_nI = tri(B_n1, 0)
B_nK = tri(B_M(), 0)
def B_pd(k: Nat, i: Nat, z: Real, j: Nat, w: Real) -> Real:
    a = B_ex(i)
    b = B_ex(j)
    return kf(a, b, dd(B_gx(i), B_gy(i), z, B_gx(j), B_gy(j), w)) * p32(cpi / (a + b)) if k == 0 else 1 / (a + b) if k == 1 else mid(a, b, B_gx(i), B_gx(j)) if k == 2 else mid(a, b, B_gy(i), B_gy(j)) if k == 3 else mid(a, b, z, w)
@table(B_nI, 5)
def B_PD(I: Nat, k: Nat) -> Real:
    return B_pd(k, B_hi(ta(I)), B_zz(ta(I)), B_hi(tb(I)), B_zz(tb(I)))
@table(B_nI, B_nI)
def B_E0(I: Nat, J: Nat) -> Real:
    return B_PD(I, 0) * B_PD(J, 0) * rmean(B_PD(I, 1) + B_PD(J, 1), dd(B_PD(I, 2), B_PD(I, 3), B_PD(I, 4), B_PD(J, 2), B_PD(J, 3), B_PD(J, 4))) if J <= I else 0
def B_E1(I: Nat, J: Nat) -> Real:
    return B_E0(I, J) if J <= I else B_E0(J, I)
def B_E2(J: Nat, c: Nat, b: Nat) -> Real:
    return B_E1(J, tri(c, B_hi(b))) if B_d1(b) == B_hi(b) and B_fl(b) == 0 else 0.5 * (B_E1(J, tri(c, B_hi(b))) + sg(B_fl(b)) * B_E1(J, tri(c, B_d1(b))))
def B_E3(J: Nat, a: Nat, b: Nat) -> Real:
    return B_E2(J, B_hi(a), b) if B_d1(a) == B_hi(a) and B_fl(a) == 0 else 0.5 * (B_E2(J, B_hi(a), b) + sg(B_fl(a)) * B_E2(J, B_d1(a), b))
def B_E4(I: Nat, c: Nat, b: Nat) -> Real:
    return B_E3(tri(c, B_hi(b)), ta(I), tb(I)) if B_d1(b) == B_hi(b) and B_fl(b) == 0 else 0.5 * (B_E3(tri(c, B_hi(b)), ta(I), tb(I)) + sg(B_fl(b)) * B_E3(tri(c, B_d1(b)), ta(I), tb(I)))
def B_E5(I: Nat, a: Nat, b: Nat) -> Real:
    return B_E4(I, B_hi(a), b) if B_d1(a) == B_hi(a) and B_fl(a) == 0 else 0.5 * (B_E4(I, B_hi(a), b) + sg(B_fl(a)) * B_E4(I, B_d1(a), b))
@table(B_nI, B_nI)
def B_Ad(I: Nat, J: Nat) -> Real:
    return B_E5(I, ta(J), tb(J)) if (B_fl(ta(I)) + B_fl(tb(I))) % 2 == (B_fl(ta(J)) + B_fl(tb(J))) % 2 else 0
@table(B_nI, B_M(), B_n1)
def B_Q1(I: Nat, s: Nat, a: Nat) -> Real:
    o = B_par(s) * B_na()
    return sum(B_C(s, i) * B_Ad(I, tri(a, o + i)) for i in range(B_len(s))) if (B_fl(ta(I)) + B_fl(tb(I))) % 2 == (B_fl(a) + B_par(s)) % 2 else 0
@table(B_nK, B_nI)
def B_Q2(K: Nat, I: Nat) -> Real:
    r = ta(K)
    s = tb(K)
    o = B_par(r) * B_na()
    return sum(B_C(r, i) * B_Q1(I, s, o + i) for i in range(B_len(r))) if (B_fl(ta(I)) + B_fl(tb(I))) % 2 == (B_par(r) + B_par(s)) % 2 else 0
@table(B_nK, B_M(), B_n1)
def B_Q3(K: Nat, s: Nat, a: Nat) -> Real:
    o = B_par(s) * B_na()
    return 0 if ta(K) < s else sum(B_C(s, i) * B_Q2(K, tri(a, o + i)) for i in range(B_len(s))) if (B_par(ta(K)) + B_par(tb(K))) % 2 == (B_fl(a) + B_par(s)) % 2 else 0
@table(B_nK, B_nK)
def B_Q4(K: Nat, L: Nat) -> Real:
    r = ta(L)
    s = tb(L)
    o = B_par(r) * B_na()
    return 0 if ta(K) < r else sum(B_C(r, i) * B_Q3(K, s, o + i) for i in range(B_len(r))) if (B_par(ta(K)) + B_par(tb(K))) % 2 == (B_par(r) + B_par(s)) % 2 else 0
def B_eri(p: Nat, q: Nat, r: Nat, s: Nat) -> Real:
    K = tri(p, q)
    L = tri(r, s)
    return B_Q4(L, K) if ta(K) < ta(L) else B_Q4(K, L)
assert all(tb(tri(p, q)) <= ta(tri(p, q)) for p in range(B_M()) for q in range(B_M()))

@table(2 * B_nT(), 2 * B_nT(), 5)
def B_TP(a: Nat, b: Nat, k: Nat) -> Real:
    return B_pd(k, a // 2, sg(a) * B_gz(a // 2), b // 2, sg(b) * B_gz(b // 2))
def B_e4(a: Nat, b: Nat, c: Nat, d: Nat) -> Real:
    return B_TP(a, c, 0) * B_TP(b, d, 0) * rmean(B_TP(a, c, 1) + B_TP(b, d, 1), dd(B_TP(a, c, 2), B_TP(a, c, 3), B_TP(a, c, 4), B_TP(b, d, 2), B_TP(b, d, 3), B_TP(b, d, 4)))
def B_xa(E: Nat, f: Nat) -> Nat:
    return 2 * B_xl(0, E) + f % 2
def B_xb(E: Nat, f: Nat) -> Nat:
    return 2 * B_xl(1, E) + (f + B_xl(2, E)) % 2
@table(B_n1, B_n1, B_nx())
def B_CR(c: Nat, d: Nat, E: Nat) -> Real:
    return B_e4(B_xa(E, 0), B_xb(E, 0), 2 * B_hi(c) + B_fl(c) % 2, 2 * B_hi(d) + B_fl(d) % 2)
def B_C1(c: Nat, b: Nat, E: Nat) -> Real:
    return B_CR(c, B_hi(b), E) if B_d1(b) == B_hi(b) and B_fl(b) == 0 else 0.5 * (B_CR(c, B_hi(b), E) + sg(B_fl(b)) * B_CR(c, B_d1(b), E))
def B_C2(a: Nat, b: Nat, E: Nat) -> Real:
    return B_C1(B_hi(a), b, E) if B_d1(a) == B_hi(a) and B_fl(a) == 0 else 0.5 * (B_C1(B_hi(a), b, E) + sg(B_fl(a)) * B_C1(B_d1(a), b, E))
@table(2, B_nI, B_nx())
def B_CA(s: Nat, J: Nat, E: Nat) -> Real:
    return B_C2(ta(J), tb(J), E) + sg(s) * B_C2(tb(J), ta(J), E)
@table(2, 2, B_nI, B_nc(0))
def B_TC(s: Nat, c: Nat, J: Nat, l: Nat) -> Real:
    return 0 if B_nc(c) <= l else 2 * sum(B_ci(s, c, l, E) * B_CA(s, J, E) for E in range(B_nx())) if (B_fl(ta(J)) + B_fl(tb(J))) % 2 == c % 2 else 0
def B_TA(s: Nat, c: Nat, l: Nat, a: Nat, b: Nat) -> Real:
    return B_TC(s, c, tri(a, b), l) if ta(tri(a, b)) == a else sg(s) * B_TC(s, c, tri(a, b), l)
@table(2, 2, B_nc(0), B_M(), B_n1)
def B_TQ(s: Nat, c: Nat, l: Nat, t: Nat, a: Nat) -> Real:
    return 0 if B_nc(c) <= l else sum(B_C(t, i) * B_TA(s, c, l, a, B_par(t) * B_na() + i) for i in range(B_len(t)))
def B_np(c: Nat) -> Nat: ...
@table(2, 2, B_nc(0), B_np(0))
def B_TF(s: Nat, c: Nat, l: Nat, j: Nat) -> Real:
    r = B_pi(c, j)
    return sum(B_C(r, i) * B_TQ(s, c, l, B_pj(c, j), B_par(r) * B_na() + i) for i in range(B_len(r)))
@table(2, 2, B_nx(), B_nx())
def B_XE(u: Nat, f: Nat, E: Nat, F: Nat) -> Real:
    return 0 if E < F else B_e4(B_xa(E, 0), B_xb(E, 0), B_xa(F, f), B_xb(F, f)) if u == 0 else B_e4(B_xa(E, 0), B_xb(E, 0), B_xb(F, f), B_xa(F, f))
@table(2, 2, B_nx(), B_nx())
def B_RE(s: Nat, c: Nat, E: Nat, F: Nat) -> Real:
    return 0 if E < F else B_XE(0, 0, E, F) + sg(s) * B_XE(1, 0, E, F) + sg(c) * (B_XE(0, 1, E, F) + sg(s) * B_XE(1, 1, E, F))
@table(2, 2, B_nx(), B_nc(0))
def B_REc(s: Nat, c: Nat, E: Nat, l: Nat) -> Real:
    return 0 if B_nc(c) <= l else B_RE(s, c, E, E) * B_ci(s, c, l, E) / 2 + sum(B_RE(s, c, E, F) * B_ci(s, c, l, F) for F in range(E))
@table(2, 2, B_nc(0), B_nc(0))
def B_RH(s: Nat, c: Nat, l: Nat, m: Nat) -> Real:
    return sum(B_ci(s, c, l, E) * B_REc(s, c, E, m) for E in range(B_nx()))
def B_r4(s: Nat, p: Nat, q: Nat, r: Nat, t: Nat) -> Real:
    return 2 * (B_eri(p, r, q, t) + sg(s) * B_eri(p, t, q, r))
def B_RG(s: Nat, c: Nat, i: Nat, j: Nat) -> Real:
    n = B_nc(c)
    return (B_RH(s, c, i, j) + B_RH(s, c, j, i) if j < n else B_TF(s, c, i, j - n)) if i < n else (B_TF(s, c, j, i - n) if j < n else B_r4(s, B_pi(c, i - n), B_pj(c, i - n), B_pi(c, j - n), B_pj(c, j - n)))
assert all(B_pp(p, q) < 2 and B_pos(p, q) < B_np(B_pp(p, q)) and B_pi(B_pp(p, q), B_pos(p, q)) == p and B_pj(B_pp(p, q), B_pos(p, q)) == q for p in range(B_M()) for q in range(p + 1)) and all(B_pi(c, i) < B_M() and B_pj(c, i) <= B_pi(c, i) and B_pp(B_pi(c, i), B_pj(c, i)) == c and B_pos(B_pi(c, i), B_pj(c, i)) == i for c in range(2) for i in range(B_np(c)))

def B_nQ(c: Nat) -> Nat: ...
def B_Yi(k: Nat) -> Real: ...
def B_Yo(w: Nat, c: Nat) -> Nat: ...
def B_Ys(w: Nat, c: Nat, i: Nat) -> Real: ...
def B_Y1(w: Nat, p: Nat, q: Nat) -> Real: ...
def B_D1(p: Nat, q: Nat) -> Real: ...
def B_sc0(s: Nat, c: Nat, i: Nat) -> Real: ...
def B_un(k: Nat, s: Nat, c: Nat) -> Real: ...
def B_nY(w: Nat, c: Nat) -> Nat:
    return B_nR(c) if w < 2 else B_nQ(c)
def B_Y(w: Nat, c: Nat, i: Nat, j: Nat) -> Real:
    return B_Yi(B_Yo(w, c) + tri(i, j)) * (B_Ys(w, c, i) * B_Ys(w, c, j))
def B_YC(p: Nat, q: Nat) -> Real:
    return B_Y1(0, max(p, q), min(p, q))
assert all(psd(B_nY(w, c), lambda i, j: B_Y(w, c, i, j)) for w in range(4) for c in range(2))
assert psd(B_M(), lambda i, j: B_YC(i, j)) and psd(B_M(), lambda i, j: B_Y1(1, i, j))
assert all(B_R(m, p, q) == -B_R(m, q, p) for m in range(B_nm()) for p in range(B_M()) for q in range(B_M()))
assert B_prm(3) + (1 + 1 / B_prm(2)) / 4 * B_prm(4) / B_prm(3) <= 1
def B_Ex(w: Nat, p: Nat, q: Nat, r: Nat, s: Nat) -> Real:
    return B_Y(w, B_pp(p, q), B_gpos(p, q), B_gpos(r, s)) if B_pp(p, q) == B_pp(r, s) and B_gpos(p, q) < B_nY(w, B_pp(p, q)) and B_gpos(r, s) < B_nY(w, B_pp(p, q)) else 0
def B_Eq(w: Nat, p: Nat, q: Nat, r: Nat, s: Nat) -> Real:
    return B_Y(w, B_pp(p, q), B_pos(p, q), B_pos(r, s)) if B_pp(p, q) == B_pp(r, s) and B_pos(p, q) < B_nY(w, B_pp(p, q)) and B_pos(r, s) < B_nY(w, B_pp(p, q)) else 0
def B_YQ(p: Nat, q: Nat, r: Nat, s: Nat) -> Real:
    return B_Eq(2, p, q, r, s) + B_Eq(3, p, q, r, s) * (sn(1, p, q) * sn(1, r, s))
@table(2, B_nR(0), B_nR(0))
def B_RRt(c: Nat, i: Nat, j: Nat) -> Real:
    return sum(B_Rl(c, i, m) * B_Rl(c, j, m) if B_pf(m) == c else 0 for m in range(B_nm())) if j <= i and i < B_nR(c) else 0
def B_RR(p: Nat, q: Nat, r: Nat, s: Nat) -> Real:
    return B_RRt(B_pp(p, q), max(B_gpos(p, q), B_gpos(r, s)), min(B_gpos(p, q), B_gpos(r, s))) if B_pp(r, s) == B_pp(p, q) and B_gpos(p, q) < B_nR(B_pp(p, q)) and B_gpos(r, s) < B_nR(B_pp(p, q)) else 0
B_k0 = 1 / B_prm(3)
B_k1 = (1 + B_prm(0)) / B_prm(3)
def B_Wd(p: Nat, q: Nat, r: Nat, s: Nat) -> Real:
    return (0.5 * (B_RR(p, r, s, q) - B_Ex(1, p, r, s, q)) + B_Ex(0, p, r, s, q) - B_Ex(1, p, s, r, q) + B_YQ(p, q, r, s) - (B_YC(p, r) if q == s else 0)
        - (sum(sn(t, r, s) * B_AA(t, B_pp(r, s), B_pos(r, s), p, q) for t in range(2)) if r < B_M0() and s < B_M0() else 0)
        + (B_k0 * B_SS(p, q, r, s) + B_k1 * (2 * B_XX(0, p, r, s, q) - B_XX(1, p, s, r, q) - 0.5 * B_XX(1, p, r, s, q)) if p < B_M0() and q < B_M0() and r < B_M0() and s < B_M0() else 0))
assert all(B_pp(p, q) == B_pp(r, s) or B_Wd(p, q, r, s) == 0 for p in range(B_M()) for q in range(B_M()) for r in range(B_M()) for s in range(B_M()))
@table(B_M(), B_M())
def B_mG(p: Nat, q: Nat) -> Real:
    return sum((B_Ex(0, p, q, r, s) + B_Ex(0, r, s, p, q)) * B_D1(r, s) for r in range(B_M()) for s in range(B_M()))
@table(B_M0(), B_M0())
def B_mX(p: Nat, q: Nat) -> Real:
    return sum((B_XX(0, p, q, r, s) + B_XX(0, r, s, p, q)) * B_D0(r, s) for r in range(B_M0()) for s in range(B_M0()))
@table(B_M(), B_M())
def B_ht(p: Nat, r: Nat) -> Real:
    return (B_he(p, r) - 0.5 * sum(B_RR(p, q, r, q) for q in range(B_M())) - (1 + B_prm(2)) * B_k0 * B_hk(p, r)
        + (B_k0 / (1 + B_prm(1)) * B_NN(p, r) - B_k1 * (2 * sum(B_XX(0, p, q, r, q) for q in range(B_M0())) - 2 * B_mX(p, r) + 1.5 * sum(B_XX(1, p, q, r, q) for q in range(B_M0()))) if p < B_M0() and r < B_M0() else 0)
        - sum(B_Ex(0, p, q, r, q) for q in range(B_M())) + B_mG(p, r) - 1.5 * sum(B_Ex(1, p, q, r, q) for q in range(B_M()))
        - sum(B_YQ(q, p, r, q) + B_YQ(p, q, q, r) - 2 * B_YQ(q, p, q, r) - 2 * B_YQ(p, q, r, q) for q in range(B_M())) - 18 * B_YC(p, r) + B_Y1(1, p, r))
assert psd(B_M(), lambda i, j: B_ht(i, j))
B_low = (B_enuc - (B_cb(B_nm()) + 19 * sum(lc(t) for t in range(ln())) / 2) - 19 * (B_lim(0) + B_dlt(0) + B_dlt(1) + 19 * ninf())
    - B_k1 * sum(B_mX(p, q) * B_D0(p, q) for p in range(B_M0()) for q in range(B_M0())) - sum(B_mG(p, q) * B_D1(p, q) for p in range(B_M()) for q in range(B_M())) / 2
    - sum(4 * B_YQ(p, q, p, q) - 2 * B_YQ(p, q, q, p) for p in range(B_M()) for q in range(B_M())) - 2 * sum(B_Y1(1, p, p) for p in range(B_M())))
assert show(B_low) < 0
def B_nb(c: Nat) -> Nat:
    return B_nc(c) + B_np(c)
@table(2, 2, B_nb(0))
def B_sc(s: Nat, c: Nat, i: Nat) -> Real:
    return posi(B_sc0(s, c, i))
def B_fo(s: Nat, p: Nat, q: Nat, r: Nat, t: Nat) -> Real:
    return wt(p, q) * wt(r, t) * (B_Wd(p, q, r, t) + B_Wd(q, p, t, r) + sg(s) * (B_Wd(q, p, r, t) + B_Wd(p, q, t, r))) / 4
def B_WW(s: Nat, c: Nat, i: Nat, j: Nat) -> Real:
    return 0 if j < B_nc(c) else (wt(B_pi(c, i), B_pj(c, i)) if j - B_nc(c) == i else 0) if i < B_nc(c) else B_fo(s, B_pi(c, i - B_nc(c)), B_pj(c, i - B_nc(c)), B_pi(c, j - B_nc(c)), B_pj(c, j - B_nc(c)))
@table(2, 2, B_nb(0), B_nb(0))
def B_WT(s: Nat, c: Nat, i: Nat, j: Nat) -> Real:
    return 2 * B_WW(s, c, i, j) / (B_sc(s, c, i) * B_sc(s, c, j)) if i < B_nb(c) and j < B_nb(c) else 0
@table(2, 2, 2, B_nb(0), B_nb(0))
def B_N0(w: Nat, s: Nat, c: Nat, i: Nat, j: Nat) -> Nat:
    return (bsr((B_sc(s, c, i) * B_sc(s, c, j) * B_RG(s, c, i, j) + B_un(2, s, c) * dl(i, j)) / B_un(0, s, c) + 134217728.5001, 0, 134217728, 28) if w == 0 else
        bsr(((B_WT(s, c, i, j) + B_WT(s, c, j, i)) / 2 + B_un(3, s, c) * dl(i, j)) / B_un(1, s, c) + 67108864.5001, 0, 67108864, 27)) if j <= i and i < B_nb(c) else 0
@table(4 * B_nb(0), B_nb(0))
def B_RN(I: Nat, j: Nat) -> Nat:
    return B_N0(0, I % 4 // 2, I % 2, max(I // 4, j), min(I // 4, j))
@table(4 * B_nb(0), B_nb(0))
def B_WN(I: Nat, j: Nat) -> Nat:
    return B_N0(1, I % 4 // 2, I % 2, max(I // 4, j), min(I // 4, j))
def B_ix(s: Nat, c: Nat, i: Nat) -> Nat:
    return 4 * i + 2 * s + c
def B_rt(s: Nat, c: Nat, i: Nat, j: Nat) -> Real:
    return B_un(0, s, c) * (real(B_RN(B_ix(s, c, i), j)) - 134217728)
def B_Wt(s: Nat, c: Nat, i: Nat, j: Nat) -> Real:
    return B_un(1, s, c) * (real(B_WN(B_ix(s, c, i), j)) - 67108864)
assert all(B_nc(c) <= B_np(c) and psd(B_nb(c), lambda i, j: B_rt(s, c, i, j) - B_sc(s, c, i) * B_sc(s, c, j) * B_RG(s, c, i, j)) and psd(B_nb(c), lambda i, j: B_Wt(s, c, i, j) - B_WT(s, c, i, j)) for s in range(2) for c in range(2))
@table(2, 2, B_nb(0))
def B_SR(s: Nat, c: Nat, i: Nat) -> Nat:
    return sum(B_RN(B_ix(s, c, i), k) for k in range(B_nb(c)))
@table(2, 2, B_nb(0))
def B_SW(s: Nat, c: Nat, i: Nat) -> Nat:
    return sum(B_WN(B_ix(s, c, i), k) for k in range(B_nb(c)))
@table(2, 2, B_nb(0), B_nb(0))
def B_PN(s: Nat, c: Nat, i: Nat, j: Nat) -> Nat:
    I = B_ix(s, c, i)
    J = B_ix(s, c, j)
    return sum(B_RN(I, k) * B_WN(J, k) for k in range(B_nb(c))) if i < B_nb(c) and j < B_nb(c) else 0
@table(4 * B_nb(0), B_nb(0))
def B_PP(I: Nat, j: Nat) -> Nat:
    s = I % 4 // 2
    c = I % 2
    return (B_PN(s, c, I // 4, j) + 576460752303423488 - 67108864 * B_SR(s, c, I // 4)) + (B_nb(c) * 9007199254740992 + 576460752303423488 - 134217728 * B_SW(s, c, j)) + 9007199254740992 - 1152921504606846976 if I // 4 < B_nb(c) and j < B_nb(c) else 0
assert all(real(B_PP(B_ix(s, c, i), j)) - 9007199254740992 == real(B_PN(s, c, i, j)) - 67108864 * real(B_SR(s, c, i)) - 134217728 * real(B_SW(s, c, j)) + real(B_nb(c)) * 9007199254740992 for s in range(2) for c in range(2) for i in range(B_nb(c)) for j in range(B_nb(c)))
@table(2, 2, B_nb(0))
def B_SP(s: Nat, c: Nat, i: Nat) -> Real:
    return sum(real(B_PP(B_ix(s, c, i), k)) for k in range(B_nb(c)))
@table(2, 2, 2, B_nb(0), B_nb(0))
def B_TN(w: Nat, s: Nat, c: Nat, i: Nat, j: Nat) -> Nat:
    I = B_ix(s, c, i)
    J = B_ix(s, c, j)
    return (sum(B_PP(I, k) % 134217728 * B_RN(J, k) for k in range(B_nb(c))) if w == 0 else sum(B_PP(I, k) // 134217728 * B_RN(J, k) for k in range(B_nb(c)))) if j <= i and i < B_nb(c) else 0
def B_TT(s: Nat, c: Nat, i: Nat, j: Nat) -> Real:
    return B_un(0, s, c) * B_un(0, s, c) * B_un(1, s, c) * (real(B_TN(0, s, c, i, j)) + 134217728 * real(B_TN(1, s, c, i, j)) - 134217728 * B_SP(s, c, i) - 9007199254740992 * real(B_SR(s, c, j)) + real(B_nb(c)) * 134217728 * 9007199254740992)
assert all(psd(B_nb(c), lambda i, j: B_rt(s, c, i, j) - B_TT(s, c, max(i, j), min(i, j)) - B_prm(7) * dl(i, j)) for s in range(2) for c in range(2))

def UA_gr(e: Nat, i: Nat) -> Real: ...
def UA_nL() -> Nat: ...
def UA_oP() -> Nat: ...
def UA_NZ(a: Nat) -> Real:
    return (real(4) if a == 0 else real(6) if a == 1 else real(7) if a == 2 else real(1) if a == 3 else real(1))
def UA_NX(a: Nat, k: Nat) -> Real:
    return ((real(-3.638) if k == 0 else real(-0.015) if k == 1 else real(0)) if a == 0 else (real(-0.621) if k == 0 else real(0.024) if k == 1 else real(0)) if a == 1 else (real(1.789) if k == 0 else real(-0.006) if k == 1 else real(0)) if a == 2 else (real(2.896) if k == 0 else real(1.6) if k == 1 else real(0)) if a == 3 else (real(2.855) if k == 0 else real(-1.64) if k == 1 else real(0)))
UA_enuc = sum(UA_NZ(a) * UA_NZ(b) / sqrt(sum((UA_NX(a, k) - UA_NX(b, k)) ** 2 for k in range(3))) for a in range(5) for b in range(a))
@table(UA_nL())
def UA_ex(i: Nat) -> Real:
    return posi(UA_gr(0, i))
@table(UA_nL())
def UA_gx(i: Nat) -> Real:
    return UA_NX((i - UA_oP()) // nn(), 0) if UA_oP() <= i and i < UA_oP() + 5 * nn() else UA_gr(1, i)
@table(UA_nL())
def UA_gy(i: Nat) -> Real:
    return UA_NX((i - UA_oP()) // nn(), 1) if UA_oP() <= i and i < UA_oP() + 5 * nn() else UA_gr(2, i)
@table(UA_nL())
def UA_gz(i: Nat) -> Real:
    return UA_gr(3, i)
def UA_na() -> Nat: ...
def UA_no() -> Nat: ...
def UA_M() -> Nat: ...
def UA_par0(p: Nat) -> Nat: ...
def UA_C0(p: Nat, i: Nat) -> Real: ...
@table(ntri())
def UA_par(p: Nat) -> Nat:
    return UA_par0(p) % 2
def UA_len(p: Nat) -> Nat:
    return UA_na() if UA_par(p) == 0 else UA_no()
def UA_ov(p: Nat, i: Nat, j: Nat) -> Real:
    return ove(p, UA_ex(i), UA_gx(i), UA_gy(i), UA_gz(i), UA_ex(j), UA_gx(j), UA_gy(j), UA_gz(j))
@table(UA_M(), UA_na())
def UA_SC0(q: Nat, i: Nat) -> Real:
    return sum(UA_C0(q, j) * UA_ov(UA_par(q), i, j) for j in range(UA_na()))
def UA_S0(p: Nat, q: Nat) -> Real:
    return sum(UA_C0(p, i) * UA_SC0(q, i) for i in range(UA_na())) if UA_par(p) == UA_par(q) else 0
@table(UA_M(), UA_M())
def UA_GW(i: Nat, j: Nat) -> Real:
    return UA_S0(j, i) - sum(UA_GW(k, j) * UA_GW(k, i) / UA_GW(k, k) for k in range(i))
@table(UA_M(), UA_M())
def UA_GU(i: Nat, p: Nat) -> Real:
    return (dl(i, p) - sum(UA_GW(k, i) / sqrt(UA_GW(k, k)) * UA_GU(k, p) for k in range(i))) / sqrt(UA_GW(i, i))
@table(UA_M(), UA_na())
def UA_C(p: Nat, i: Nat) -> Real:
    return sum(UA_GU(p, q) * UA_C0(q, i) for q in range(UA_M()))
UA_n1 = UA_na() + UA_no()
assert UA_no() <= UA_na() and UA_n1 <= ntri() and UA_M() <= ntri()
assert all(0 < UA_GW(i, i) for i in range(UA_M()))
assert all(UA_par(q) == UA_par(p) or UA_GU(p, q) == 0 for p in range(UA_M()) for q in range(UA_M()))
assert all(i < UA_len(p) or UA_C(p, i) == 0 for p in range(UA_M()) for i in range(UA_na()))
assert all(i < UA_no() or UA_gz(i) == 0 for i in range(UA_na()))
@table(UA_n1)
def UA_hi(d: Nat) -> Nat:
    return d if d < UA_na() else d - UA_na()
@table(UA_n1)
def UA_fl(d: Nat) -> Nat:
    return 0 if d < UA_na() else 1
@table(UA_n1)
def UA_zz(d: Nat) -> Real:
    return sg(UA_fl(d)) * UA_gz(UA_hi(d))
@table(UA_n1)
def UA_d1(d: Nat) -> Nat:
    return UA_na() + UA_hi(d) if UA_hi(d) < UA_no() else UA_hi(d)

UA_nI = tri(UA_n1, 0)
UA_nK = tri(UA_M(), 0)
def UA_pd(k: Nat, i: Nat, z: Real, j: Nat, w: Real) -> Real:
    a = UA_ex(i)
    b = UA_ex(j)
    return kf(a, b, dd(UA_gx(i), UA_gy(i), z, UA_gx(j), UA_gy(j), w)) * p32(cpi / (a + b)) if k == 0 else 1 / (a + b) if k == 1 else mid(a, b, UA_gx(i), UA_gx(j)) if k == 2 else mid(a, b, UA_gy(i), UA_gy(j)) if k == 3 else mid(a, b, z, w)
@table(UA_nI, 5)
def UA_PD(I: Nat, k: Nat) -> Real:
    return UA_pd(k, UA_hi(ta(I)), UA_zz(ta(I)), UA_hi(tb(I)), UA_zz(tb(I)))
@table(UA_nI, UA_nI)
def UA_E0(I: Nat, J: Nat) -> Real:
    return UA_PD(I, 0) * UA_PD(J, 0) * cm(UA_PD(I, 1) + UA_PD(J, 1), dd(UA_PD(I, 2), UA_PD(I, 3), UA_PD(I, 4), UA_PD(J, 2), UA_PD(J, 3), UA_PD(J, 4))) if J <= I else 0
def UA_E1(I: Nat, J: Nat) -> Real:
    return UA_E0(I, J) if J <= I else UA_E0(J, I)
def UA_E2(J: Nat, c: Nat, b: Nat) -> Real:
    return UA_E1(J, tri(c, UA_hi(b))) if UA_d1(b) == UA_hi(b) and UA_fl(b) == 0 else 0.5 * (UA_E1(J, tri(c, UA_hi(b))) + sg(UA_fl(b)) * UA_E1(J, tri(c, UA_d1(b))))
def UA_E3(J: Nat, a: Nat, b: Nat) -> Real:
    return UA_E2(J, UA_hi(a), b) if UA_d1(a) == UA_hi(a) and UA_fl(a) == 0 else 0.5 * (UA_E2(J, UA_hi(a), b) + sg(UA_fl(a)) * UA_E2(J, UA_d1(a), b))
def UA_E4(I: Nat, c: Nat, b: Nat) -> Real:
    return UA_E3(tri(c, UA_hi(b)), ta(I), tb(I)) if UA_d1(b) == UA_hi(b) and UA_fl(b) == 0 else 0.5 * (UA_E3(tri(c, UA_hi(b)), ta(I), tb(I)) + sg(UA_fl(b)) * UA_E3(tri(c, UA_d1(b)), ta(I), tb(I)))
def UA_E5(I: Nat, a: Nat, b: Nat) -> Real:
    return UA_E4(I, UA_hi(a), b) if UA_d1(a) == UA_hi(a) and UA_fl(a) == 0 else 0.5 * (UA_E4(I, UA_hi(a), b) + sg(UA_fl(a)) * UA_E4(I, UA_d1(a), b))
@table(UA_nI, UA_nI)
def UA_Ad(I: Nat, J: Nat) -> Real:
    return UA_E5(I, ta(J), tb(J)) if (UA_fl(ta(I)) + UA_fl(tb(I))) % 2 == (UA_fl(ta(J)) + UA_fl(tb(J))) % 2 else 0
@table(UA_nI, UA_M(), UA_n1)
def UA_Q1(I: Nat, s: Nat, a: Nat) -> Real:
    o = UA_par(s) * UA_na()
    return sum(UA_C(s, i) * UA_Ad(I, tri(a, o + i)) for i in range(UA_len(s))) if (UA_fl(ta(I)) + UA_fl(tb(I))) % 2 == (UA_fl(a) + UA_par(s)) % 2 else 0
@table(UA_nK, UA_nI)
def UA_Q2(K: Nat, I: Nat) -> Real:
    r = ta(K)
    s = tb(K)
    o = UA_par(r) * UA_na()
    return sum(UA_C(r, i) * UA_Q1(I, s, o + i) for i in range(UA_len(r))) if (UA_fl(ta(I)) + UA_fl(tb(I))) % 2 == (UA_par(r) + UA_par(s)) % 2 else 0
@table(UA_nK, UA_M(), UA_n1)
def UA_Q3(K: Nat, s: Nat, a: Nat) -> Real:
    o = UA_par(s) * UA_na()
    return 0 if ta(K) < s else sum(UA_C(s, i) * UA_Q2(K, tri(a, o + i)) for i in range(UA_len(s))) if (UA_par(ta(K)) + UA_par(tb(K))) % 2 == (UA_fl(a) + UA_par(s)) % 2 else 0
@table(UA_nK, UA_nK)
def UA_Q4(K: Nat, L: Nat) -> Real:
    r = ta(L)
    s = tb(L)
    o = UA_par(r) * UA_na()
    return 0 if ta(K) < r else sum(UA_C(r, i) * UA_Q3(K, s, o + i) for i in range(UA_len(r))) if (UA_par(ta(K)) + UA_par(tb(K))) % 2 == (UA_par(r) + UA_par(s)) % 2 else 0
def UA_eri(p: Nat, q: Nat, r: Nat, s: Nat) -> Real:
    K = tri(p, q)
    L = tri(r, s)
    return UA_Q4(L, K) if ta(K) < ta(L) else UA_Q4(K, L)
assert all(tb(tri(p, q)) <= ta(tri(p, q)) for p in range(UA_M()) for q in range(UA_M()))

def UA_t0(i: Nat, j: Nat, a: Nat, b: Nat) -> Nat: ...
def UA_t(a: Nat, b: Nat, i: Nat, j: Nat) -> Real:
    return (real(UA_t0(i, j, a, b)) - 32768) * 0.000003814697265625
UA_v = 2 * UA_M() - 19
def UA_nu(i: Nat, j: Nat, w: Real) -> Real:
    return UA_pd(0, i, UA_gz(i), j, w) * -sum(UA_NZ(a) * cm(UA_pd(1, i, UA_gz(i), j, w), dd(UA_pd(2, i, UA_gz(i), j, w), UA_pd(3, i, UA_gz(i), j, w), UA_pd(4, i, UA_gz(i), j, w), UA_NX(a, 0), UA_NX(a, 1), 0)) for a in range(5))
@table(2, UA_na(), UA_na())
def UA_h0(s: Nat, i: Nat, j: Nat) -> Real:
    return kine(s, UA_ex(i), UA_gx(i), UA_gy(i), UA_gz(i), UA_ex(j), UA_gx(j), UA_gy(j), UA_gz(j)) + (UA_nu(i, j, UA_gz(j)) + sg(s) * UA_nu(i, j, -UA_gz(j))) / 2
@table(UA_M(), UA_M())
def UA_h1(p: Nat, q: Nat) -> Real:
    return sum(UA_C(p, i) * sum(UA_C(q, j) * UA_h0(UA_par(q), i, j) for j in range(UA_na())) for i in range(UA_na())) if UA_par(p) == UA_par(q) else 0
def UA_h(p: Nat, q: Nat) -> Real:
    return UA_h1(p // 2, q // 2) if p % 2 == q % 2 else 0
def UA_G(p: Nat, q: Nat, r: Nat, s: Nat) -> Real:
    return (UA_eri(p // 2, r // 2, q // 2, s // 2) if p % 2 == r % 2 and q % 2 == s % 2 else 0) - (UA_eri(p // 2, s // 2, q // 2, r // 2) if p % 2 == s % 2 and q % 2 == r % 2 else 0)
@table(19 + UA_v, 19 + UA_v)
def UA_Fo(p: Nat, q: Nat) -> Real:
    return UA_h(p, q) + sum(UA_G(p, k, q, k) for k in range(19))
assert 19 + UA_v == 2 * UA_M() and all(UA_t(b, a, i, j) == -UA_t(a, b, i, j) and UA_t(a, b, j, i) == -UA_t(a, b, i, j) and ((19 + a) % 2 + (19 + b) % 2 == i % 2 + j % 2 or UA_t(a, b, i, j) == 0) for a in range(UA_v) for b in range(UA_v) for i in range(19) for j in range(19))
@table(19, 19, UA_v)
def UA_row(i: Nat, j: Nat, c: Nat) -> Nat:
    return sum(0 if UA_t0(i, j, c, d) == 32768 else 1 for d in range(c))
def UA_lad(a: Nat, b: Nat) -> Real:
    @table(UA_v, UA_v)
    def G(c: Nat, d: Nat) -> Real:
        return UA_G(19 + a, 19 + b, 19 + c, 19 + d) if d < c else 0
    return sum(0 if UA_t0(i, j, a, b) == 32768 else UA_t(a, b, i, j) * sum(0 if UA_row(i, j, c) == 0 else sum(0 if UA_t0(i, j, c, d) == 32768 else UA_t(c, d, i, j) * G(c, d) for d in range(c)) for c in range(UA_v)) for i in range(19) for j in range(i))
UA_e1 = sum(UA_lad(a, b) for a in range(UA_v) for b in range(a))
@table(UA_v, 19, 19, UA_v)
def UA_Gr(a: Nat, i: Nat, k: Nat, c: Nat) -> Real:
    return UA_G(19 + a, k, 19 + c, i)
UA_e2 = sum(0 if UA_t0(i, j, a, b) == 32768 else UA_t(a, b, i, j) * (8 * sum(0 if UA_t0(i, j, c, b) == 32768 else UA_t(c, b, i, j) * UA_Fo(19 + a, 19 + c) for c in range(UA_v)) - 8 * sum(UA_t(a, b, k, j) * UA_Fo(k, i) for k in range(19))
    + 2 * sum(0 if UA_t0(k, l, a, b) == 32768 else UA_t(a, b, k, l) * UA_G(k, l, i, j) for k in range(19) for l in range(19)) - 16 * sum(0 if UA_t0(k, j, c, b) == 32768 else UA_t(c, b, k, j) * UA_Gr(a, i, k, c) for k in range(19) for c in range(UA_v))
    - 2 * UA_G(19 + a, 19 + b, i, j)) for a in range(UA_v) for b in range(UA_v) for i in range(19) for j in range(19))
UA_upp = UA_enuc + (sum(UA_h(i, i) for i in range(19)) + sum(UA_G(i, j, i, j) for i in range(19) for j in range(19)) / 2) + (16 * UA_e1 + UA_e2) / (1 + 4 * sum(UA_t(a, b, i, j) * UA_t(a, b, i, j) for a in range(UA_v) for b in range(UA_v) for i in range(19) for j in range(19)))
assert show(UA_upp) < 0

def UB_gr(e: Nat, i: Nat) -> Real: ...
def UB_nL() -> Nat: ...
def UB_oP() -> Nat: ...
def UB_NZ(a: Nat) -> Real:
    return (real(4) if a == 0 else real(7) if a == 1 else real(6) if a == 2 else real(1) if a == 3 else real(1))
def UB_NX(a: Nat, k: Nat) -> Real:
    return ((real(-2.889) if k == 0 else real(0.032) if k == 1 else real(0)) if a == 0 else (real(-0.037) if k == 0 else real(0.042) if k == 1 else real(0)) if a == 1 else (real(2.243) if k == 0 else real(-0.28) if k == 1 else real(0)) if a == 2 else (real(-5.385) if k == 0 else real(0.062) if k == 1 else real(0)) if a == 3 else (real(3.741) if k == 0 else real(1.197) if k == 1 else real(0)))
UB_enuc = sum(UB_NZ(a) * UB_NZ(b) / sqrt(sum((UB_NX(a, k) - UB_NX(b, k)) ** 2 for k in range(3))) for a in range(5) for b in range(a))
@table(UB_nL())
def UB_ex(i: Nat) -> Real:
    return posi(UB_gr(0, i))
@table(UB_nL())
def UB_gx(i: Nat) -> Real:
    return UB_NX((i - UB_oP()) // nn(), 0) if UB_oP() <= i and i < UB_oP() + 5 * nn() else UB_gr(1, i)
@table(UB_nL())
def UB_gy(i: Nat) -> Real:
    return UB_NX((i - UB_oP()) // nn(), 1) if UB_oP() <= i and i < UB_oP() + 5 * nn() else UB_gr(2, i)
@table(UB_nL())
def UB_gz(i: Nat) -> Real:
    return UB_gr(3, i)
def UB_na() -> Nat: ...
def UB_no() -> Nat: ...
def UB_M() -> Nat: ...
def UB_par0(p: Nat) -> Nat: ...
def UB_C0(p: Nat, i: Nat) -> Real: ...
@table(ntri())
def UB_par(p: Nat) -> Nat:
    return UB_par0(p) % 2
def UB_len(p: Nat) -> Nat:
    return UB_na() if UB_par(p) == 0 else UB_no()
def UB_ov(p: Nat, i: Nat, j: Nat) -> Real:
    return ove(p, UB_ex(i), UB_gx(i), UB_gy(i), UB_gz(i), UB_ex(j), UB_gx(j), UB_gy(j), UB_gz(j))
@table(UB_M(), UB_na())
def UB_SC0(q: Nat, i: Nat) -> Real:
    return sum(UB_C0(q, j) * UB_ov(UB_par(q), i, j) for j in range(UB_na()))
def UB_S0(p: Nat, q: Nat) -> Real:
    return sum(UB_C0(p, i) * UB_SC0(q, i) for i in range(UB_na())) if UB_par(p) == UB_par(q) else 0
@table(UB_M(), UB_M())
def UB_GW(i: Nat, j: Nat) -> Real:
    return UB_S0(j, i) - sum(UB_GW(k, j) * UB_GW(k, i) / UB_GW(k, k) for k in range(i))
@table(UB_M(), UB_M())
def UB_GU(i: Nat, p: Nat) -> Real:
    return (dl(i, p) - sum(UB_GW(k, i) / sqrt(UB_GW(k, k)) * UB_GU(k, p) for k in range(i))) / sqrt(UB_GW(i, i))
@table(UB_M(), UB_na())
def UB_C(p: Nat, i: Nat) -> Real:
    return sum(UB_GU(p, q) * UB_C0(q, i) for q in range(UB_M()))
UB_n1 = UB_na() + UB_no()
assert UB_no() <= UB_na() and UB_n1 <= ntri() and UB_M() <= ntri()
assert all(0 < UB_GW(i, i) for i in range(UB_M()))
assert all(UB_par(q) == UB_par(p) or UB_GU(p, q) == 0 for p in range(UB_M()) for q in range(UB_M()))
assert all(i < UB_len(p) or UB_C(p, i) == 0 for p in range(UB_M()) for i in range(UB_na()))
assert all(i < UB_no() or UB_gz(i) == 0 for i in range(UB_na()))
@table(UB_n1)
def UB_hi(d: Nat) -> Nat:
    return d if d < UB_na() else d - UB_na()
@table(UB_n1)
def UB_fl(d: Nat) -> Nat:
    return 0 if d < UB_na() else 1
@table(UB_n1)
def UB_zz(d: Nat) -> Real:
    return sg(UB_fl(d)) * UB_gz(UB_hi(d))
@table(UB_n1)
def UB_d1(d: Nat) -> Nat:
    return UB_na() + UB_hi(d) if UB_hi(d) < UB_no() else UB_hi(d)

UB_nI = tri(UB_n1, 0)
UB_nK = tri(UB_M(), 0)
def UB_pd(k: Nat, i: Nat, z: Real, j: Nat, w: Real) -> Real:
    a = UB_ex(i)
    b = UB_ex(j)
    return kf(a, b, dd(UB_gx(i), UB_gy(i), z, UB_gx(j), UB_gy(j), w)) * p32(cpi / (a + b)) if k == 0 else 1 / (a + b) if k == 1 else mid(a, b, UB_gx(i), UB_gx(j)) if k == 2 else mid(a, b, UB_gy(i), UB_gy(j)) if k == 3 else mid(a, b, z, w)
@table(UB_nI, 5)
def UB_PD(I: Nat, k: Nat) -> Real:
    return UB_pd(k, UB_hi(ta(I)), UB_zz(ta(I)), UB_hi(tb(I)), UB_zz(tb(I)))
@table(UB_nI, UB_nI)
def UB_E0(I: Nat, J: Nat) -> Real:
    return UB_PD(I, 0) * UB_PD(J, 0) * cm(UB_PD(I, 1) + UB_PD(J, 1), dd(UB_PD(I, 2), UB_PD(I, 3), UB_PD(I, 4), UB_PD(J, 2), UB_PD(J, 3), UB_PD(J, 4))) if J <= I else 0
def UB_E1(I: Nat, J: Nat) -> Real:
    return UB_E0(I, J) if J <= I else UB_E0(J, I)
def UB_E2(J: Nat, c: Nat, b: Nat) -> Real:
    return UB_E1(J, tri(c, UB_hi(b))) if UB_d1(b) == UB_hi(b) and UB_fl(b) == 0 else 0.5 * (UB_E1(J, tri(c, UB_hi(b))) + sg(UB_fl(b)) * UB_E1(J, tri(c, UB_d1(b))))
def UB_E3(J: Nat, a: Nat, b: Nat) -> Real:
    return UB_E2(J, UB_hi(a), b) if UB_d1(a) == UB_hi(a) and UB_fl(a) == 0 else 0.5 * (UB_E2(J, UB_hi(a), b) + sg(UB_fl(a)) * UB_E2(J, UB_d1(a), b))
def UB_E4(I: Nat, c: Nat, b: Nat) -> Real:
    return UB_E3(tri(c, UB_hi(b)), ta(I), tb(I)) if UB_d1(b) == UB_hi(b) and UB_fl(b) == 0 else 0.5 * (UB_E3(tri(c, UB_hi(b)), ta(I), tb(I)) + sg(UB_fl(b)) * UB_E3(tri(c, UB_d1(b)), ta(I), tb(I)))
def UB_E5(I: Nat, a: Nat, b: Nat) -> Real:
    return UB_E4(I, UB_hi(a), b) if UB_d1(a) == UB_hi(a) and UB_fl(a) == 0 else 0.5 * (UB_E4(I, UB_hi(a), b) + sg(UB_fl(a)) * UB_E4(I, UB_d1(a), b))
@table(UB_nI, UB_nI)
def UB_Ad(I: Nat, J: Nat) -> Real:
    return UB_E5(I, ta(J), tb(J)) if (UB_fl(ta(I)) + UB_fl(tb(I))) % 2 == (UB_fl(ta(J)) + UB_fl(tb(J))) % 2 else 0
@table(UB_nI, UB_M(), UB_n1)
def UB_Q1(I: Nat, s: Nat, a: Nat) -> Real:
    o = UB_par(s) * UB_na()
    return sum(UB_C(s, i) * UB_Ad(I, tri(a, o + i)) for i in range(UB_len(s))) if (UB_fl(ta(I)) + UB_fl(tb(I))) % 2 == (UB_fl(a) + UB_par(s)) % 2 else 0
@table(UB_nK, UB_nI)
def UB_Q2(K: Nat, I: Nat) -> Real:
    r = ta(K)
    s = tb(K)
    o = UB_par(r) * UB_na()
    return sum(UB_C(r, i) * UB_Q1(I, s, o + i) for i in range(UB_len(r))) if (UB_fl(ta(I)) + UB_fl(tb(I))) % 2 == (UB_par(r) + UB_par(s)) % 2 else 0
@table(UB_nK, UB_M(), UB_n1)
def UB_Q3(K: Nat, s: Nat, a: Nat) -> Real:
    o = UB_par(s) * UB_na()
    return 0 if ta(K) < s else sum(UB_C(s, i) * UB_Q2(K, tri(a, o + i)) for i in range(UB_len(s))) if (UB_par(ta(K)) + UB_par(tb(K))) % 2 == (UB_fl(a) + UB_par(s)) % 2 else 0
@table(UB_nK, UB_nK)
def UB_Q4(K: Nat, L: Nat) -> Real:
    r = ta(L)
    s = tb(L)
    o = UB_par(r) * UB_na()
    return 0 if ta(K) < r else sum(UB_C(r, i) * UB_Q3(K, s, o + i) for i in range(UB_len(r))) if (UB_par(ta(K)) + UB_par(tb(K))) % 2 == (UB_par(r) + UB_par(s)) % 2 else 0
def UB_eri(p: Nat, q: Nat, r: Nat, s: Nat) -> Real:
    K = tri(p, q)
    L = tri(r, s)
    return UB_Q4(L, K) if ta(K) < ta(L) else UB_Q4(K, L)
assert all(tb(tri(p, q)) <= ta(tri(p, q)) for p in range(UB_M()) for q in range(UB_M()))

def UB_t0(i: Nat, j: Nat, a: Nat, b: Nat) -> Nat: ...
def UB_t(a: Nat, b: Nat, i: Nat, j: Nat) -> Real:
    return (real(UB_t0(i, j, a, b)) - 32768) * 0.000003814697265625
UB_v = 2 * UB_M() - 19
def UB_nu(i: Nat, j: Nat, w: Real) -> Real:
    return UB_pd(0, i, UB_gz(i), j, w) * -sum(UB_NZ(a) * cm(UB_pd(1, i, UB_gz(i), j, w), dd(UB_pd(2, i, UB_gz(i), j, w), UB_pd(3, i, UB_gz(i), j, w), UB_pd(4, i, UB_gz(i), j, w), UB_NX(a, 0), UB_NX(a, 1), 0)) for a in range(5))
@table(2, UB_na(), UB_na())
def UB_h0(s: Nat, i: Nat, j: Nat) -> Real:
    return kine(s, UB_ex(i), UB_gx(i), UB_gy(i), UB_gz(i), UB_ex(j), UB_gx(j), UB_gy(j), UB_gz(j)) + (UB_nu(i, j, UB_gz(j)) + sg(s) * UB_nu(i, j, -UB_gz(j))) / 2
@table(UB_M(), UB_M())
def UB_h1(p: Nat, q: Nat) -> Real:
    return sum(UB_C(p, i) * sum(UB_C(q, j) * UB_h0(UB_par(q), i, j) for j in range(UB_na())) for i in range(UB_na())) if UB_par(p) == UB_par(q) else 0
def UB_h(p: Nat, q: Nat) -> Real:
    return UB_h1(p // 2, q // 2) if p % 2 == q % 2 else 0
def UB_G(p: Nat, q: Nat, r: Nat, s: Nat) -> Real:
    return (UB_eri(p // 2, r // 2, q // 2, s // 2) if p % 2 == r % 2 and q % 2 == s % 2 else 0) - (UB_eri(p // 2, s // 2, q // 2, r // 2) if p % 2 == s % 2 and q % 2 == r % 2 else 0)
@table(19 + UB_v, 19 + UB_v)
def UB_Fo(p: Nat, q: Nat) -> Real:
    return UB_h(p, q) + sum(UB_G(p, k, q, k) for k in range(19))
assert 19 + UB_v == 2 * UB_M() and all(UB_t(b, a, i, j) == -UB_t(a, b, i, j) and UB_t(a, b, j, i) == -UB_t(a, b, i, j) and ((19 + a) % 2 + (19 + b) % 2 == i % 2 + j % 2 or UB_t(a, b, i, j) == 0) for a in range(UB_v) for b in range(UB_v) for i in range(19) for j in range(19))
@table(19, 19, UB_v)
def UB_row(i: Nat, j: Nat, c: Nat) -> Nat:
    return sum(0 if UB_t0(i, j, c, d) == 32768 else 1 for d in range(c))
def UB_lad(a: Nat, b: Nat) -> Real:
    @table(UB_v, UB_v)
    def G(c: Nat, d: Nat) -> Real:
        return UB_G(19 + a, 19 + b, 19 + c, 19 + d) if d < c else 0
    return sum(0 if UB_t0(i, j, a, b) == 32768 else UB_t(a, b, i, j) * sum(0 if UB_row(i, j, c) == 0 else sum(0 if UB_t0(i, j, c, d) == 32768 else UB_t(c, d, i, j) * G(c, d) for d in range(c)) for c in range(UB_v)) for i in range(19) for j in range(i))
UB_e1 = sum(UB_lad(a, b) for a in range(UB_v) for b in range(a))
@table(UB_v, 19, 19, UB_v)
def UB_Gr(a: Nat, i: Nat, k: Nat, c: Nat) -> Real:
    return UB_G(19 + a, k, 19 + c, i)
UB_e2 = sum(0 if UB_t0(i, j, a, b) == 32768 else UB_t(a, b, i, j) * (8 * sum(0 if UB_t0(i, j, c, b) == 32768 else UB_t(c, b, i, j) * UB_Fo(19 + a, 19 + c) for c in range(UB_v)) - 8 * sum(UB_t(a, b, k, j) * UB_Fo(k, i) for k in range(19))
    + 2 * sum(0 if UB_t0(k, l, a, b) == 32768 else UB_t(a, b, k, l) * UB_G(k, l, i, j) for k in range(19) for l in range(19)) - 16 * sum(0 if UB_t0(k, j, c, b) == 32768 else UB_t(c, b, k, j) * UB_Gr(a, i, k, c) for k in range(19) for c in range(UB_v))
    - 2 * UB_G(19 + a, 19 + b, i, j)) for a in range(UB_v) for b in range(UB_v) for i in range(19) for j in range(19))
UB_upp = UB_enuc + (sum(UB_h(i, i) for i in range(19)) + sum(UB_G(i, j, i, j) for i in range(19) for j in range(19)) / 2) + (16 * UB_e1 + UB_e2) / (1 + 4 * sum(UB_t(a, b, i, j) * UB_t(a, b, i, j) for a in range(UB_v) for b in range(UB_v) for i in range(19) for j in range(19)))
assert show(UB_upp) < 0

assert -1.83361 <= show(A_low - UB_upp)
assert show(UA_upp - B_low) < 1.88451
```

The certificate's arrays, by value or by size: kr = [0.0, 1.0002, 0.525, 0.275625, 0.10418625000000001, 0.024310125000000005, 0.014039097187500004]; lc: 10; lt: 10; ln = 10; nc: 27; nt: 27; nn = 27; ninf = 0.0009000000000000001; neps = 1.5e-07; gk: 2 × 2387; gn = [610560, 606208]; ta: 9870; tb: 9870; ntri = 140; A_Ys: 4 × 2 × 1125; A_Yo = [[0, 1401806], [633375, 1560009], [1266750, 1718212], [1334278, 1737322]]; A_Yi: 1756432; A_Y1: 2 × 71 × 71; A_D1: 71 × 71; A_gr: 4 × 2030; A_nL = 2030; A_oP = 530; A_na = 56; A_no = 15; A_M = 71; A_par0: 140; A_My = 117; A_Fx: 117 × 530; A_he: 71 × 71; A_C0: 71 × 56; A_nP = 1398; A_nJ = 25; A_nf = 38; A_oA = 492; A_nm = 55; A_pf: 56; A_F0: 56 × 10 × 63; A_cb: 56; A_cP0: 1398; A_lim = [0.042899999999999994, 0.313164609867275]; A_nN = [158, 2796]; A_lo: 2 × 3187 × 3; A_up: 2 × 3187 × 3; A_ax: 2 × 3187; A_ch: 2 × 3187 × 2; A_nl = [1594, 758]; A_root = [3186, 1514]; A_bn: 2 × 3187; A_bi: 2 × 1594 × 165; A_bm: 2 × 3187; A_bj: 2 × 1594 × 165; A_nU = 122; A_nT = 302; A_ui: 122; A_Uc: 140 × 122; A_K0: 303 × 302; A_Ah: 71 × 302; A_M0 = 16; A_nx = 1210; A_nc = [88, 48]; A_pi: 2 × 1716; A_pj: 2 × 1716; A_pos0: 71 × 71; A_xl: 3 × 1210; A_ci: 2 × 2 × 88 × 1210; A_adj: 2 × 302 × 26; A_deg: 2 × 302; A_apos: 2 × 2420; A_prm0 = [1.7870725737962785, 0.1, 0.5, 0.9631502584244322, 0.04732245078118638, 1e-14, 1e-30, 1e-13, 1.0, 1.0, 1.0, 1.0]; A_pw0: 2 × 16 × 16; A_D0: 16 × 16; A_nR = [1125, 562]; A_gpos: 117 × 71; A_Rl: 2 × 1125 × 55; A_nL2 = 530; A_f1: 117 × 2030; A_f2: 117 × 530; A_La: 1817 × 117; A_dlt0 = [0.045000000000000005, 0.005000000000000001]; A_np = [1716, 840]; ….

The calls to `show` printed:

```text
[-110.3546662642004053957860 +/- 1.07e-22]
[-110.2362174257897395638099 +/- 1.12e-22]
[-108.3534023002866897811139 +/- 1.50e-15]
[-108.5217588541582852370134 +/- 1.56e-14]
[-1.832907410042120158772592 +/- 1.56e-14]
[1.882815125503049782695994 +/- 1.50e-15]
```

## Proof

Comments that start with `-->` or `/->` are Lean's own output: what is new in the first goal and its hypotheses before the next tactic, apart from very long entries. In them, … is a subterm that hasn't changed since that goal or hypothesis was last shown.

```lean
-- Left out here: 1320 repetitive declarations (Config, unit, unitOf, …, admits_confined).
section
noncomputable section
namespace S
open QM Finset Numerics

def Nice (f : Space → ℝ) : Prop := ContDiff ℝ (⊤ : ℕ∞) f ∧ Trial f ∧ ∀ k, Trial (pd (unit k) f)

theorem Nice.diff {f} (h : Nice f) (x) : DifferentiableAt ℝ f x := h.1.differentiable (by simp) x

def FS : Submodule ℝ (Space → ℝ) where
  carrier := {f | Nice f}
  zero_mem' := ⟨contDiff_const, Trial.zero, fun k => by
    --> ⊢ Trial (pd (unit k) 0)
    convert Trial.zero (E := Space) using 2; /-> x✝ : Space  ⊢ pd (unit k) 0 x✝ = 0 -/ simp [pd]⟩
  add_mem' {f g} hf hg := ⟨hf.1.add hg.1, hf.2.1.add hg.2.1, fun k => by
    --> ⊢ Trial (pd (unit k) (f + g))
    convert (hf.2.2 k).add (hg.2.2 k) using 2; /-> x✝ : Space  ⊢ pd (unit k) (f + g) x✝ = pd (unit k) f x✝ + pd (unit k) g x✝ -/ exact pd_add (Nice.diff hf _) (Nice.diff hg _)⟩
  smul_mem' c f hf := ⟨hf.1.const_smul c, hf.2.1.const_mul c, fun k => by
    --> ⊢ Trial (pd (unit k) (c • f))
    convert (hf.2.2 k).const_mul c using 2; /-> x✝ : Space  ⊢ pd (unit k) (c • f) x✝ = c * pd (unit k) f x✝ -/ simp [pd, fderiv_const_smul (Nice.diff hf _)]⟩

def Fn : Type := FS
instance : AddCommGroup Fn := inferInstanceAs (AddCommGroup FS)
instance : Module ℝ Fn := inferInstanceAs (Module ℝ FS)
def Fn.f (f : Fn) : Space → ℝ := Subtype.val (p := (· ∈ FS)) f
def Fn.mk (f : Space → ℝ) (h : Nice f) : Fn := (⟨f, h⟩ : FS)
@[simp] theorem Fn.mk_f (f h) : (Fn.mk f h).f = f := rfl
theorem Fn.nice (f : Fn) : Nice f.f := Subtype.prop (p := (· ∈ FS)) f
@[ext] theorem Fn.ext {f g : Fn} (h : ∀ x, f.f x = g.f x) : f = g := Subtype.ext (funext h)
@[fun_prop] theorem Fn.trial (f : Fn) : Trial f.f := f.nice.2.1
@[fun_prop] theorem Fn.rapid (f : Fn) : Rapid f.f := f.trial.rapid
@[simp] theorem Fn.add_f (f g : Fn) : (f + g).f = fun x => f.f x + g.f x := rfl
@[simp] theorem Fn.sub_f (f g : Fn) : (f - g).f = fun x => f.f x - g.f x := rfl
@[simp] theorem Fn.smul_f (c : ℝ) (f : Fn) : (c • f).f = fun x => c * f.f x := rfl
@[simp] theorem Fn.zero_f : (0 : Fn).f = fun _ => 0 := rfl
@[simp] theorem Fn.sum_f {ι} (s : Finset ι) (f : ι → Fn) : (∑ i ∈ s, f i).f = fun x => ∑ i ∈ s, (f i).f x := by
  classical
  induction s using Finset.induction <;> simp [*]

abbrev Bil (E : Type*) [AddCommGroup E] [Module ℝ E] := E →ₗ[ℝ] E →ₗ[ℝ] ℝ

def mkB {E F : Type*} [AddCommGroup E] [Module ℝ E] [AddCommGroup F] [Module ℝ F] (B : E → E → F)
    (s : ∀ f g, B f g = B g f) (a : ∀ f g h, B (f + g) h = B f h + B g h)
    (m : ∀ (c : ℝ) f g, B (c • f) g = c • B f g) : E →ₗ[ℝ] E →ₗ[ℝ] F :=
  LinearMap.mk₂ ℝ B a m (fun f g h => by rw [s, a, s, s h]) (fun c f g => by rw [s, m, s])

macro "lin" loc:(Lean.Parser.Tactic.location)? : tactic => `(tactic|
  simp only [map_add, map_sub, map_neg, map_smul, map_sum, map_zero, LinearMap.add_apply, LinearMap.sub_apply,
    LinearMap.neg_apply, LinearMap.smul_apply, LinearMap.sum_apply, LinearMap.zero_apply, smul_eq_mul] $[$loc]?)

def ml : Fn →ₗ[ℝ] Fn →ₗ[ℝ] Fn := mkB (fun f g => Fn.mk (fun x => f.f x * g.f x)
    ⟨f.nice.1.mul g.nice.1, by fun_prop, fun k => by
      --> ⊢ Trial (pd (unit k) fun x => f.f x * g.f x)
      have h1 := f.nice.2.2 k; have h2 := g.nice.2.2 k
      --> h1 : Trial (pd (unit k) f.f);  h2 : Trial (pd (unit k) g.f)
      rw [show pd (unit k) (fun x => f.f x * g.f x) = _ from funext fun x => pd_mul (f.nice.diff x) (g.nice.diff x)]
      --> ⊢ Trial fun x => pd (unit k) f.f x * g.f x + f.f x * pd (unit k) g.f x
      exact (h1.mul_tempered (by fun_prop)).add (h2.tempered_mul (by fun_prop))⟩)
  (fun f g => Fn.ext fun _ => mul_comm _ _) (fun f g h => Fn.ext fun _ => add_mul _ _ _) (fun c f g => Fn.ext fun _ => mul_assoc _ _ _)
@[simp] theorem ml_f (f g : Fn) : (ml f g).f = fun x => f.f x * g.f x := rfl
theorem ml_comm (f g : Fn) : ml f g = ml g f := by ext; /-> x✝ : Space  ⊢ ((ml f) g).f x✝ = ((ml g) f).f x✝ -/ simp [mul_comm]

def ov : Bil Fn := mkB (fun f g => ∫ x, f.f x * g.f x) (fun f g => by simp [mul_comm])
  (fun f g h => by simp (disch := fun_prop) only [Fn.add_f, add_mul, integral_add])
  (fun c f g => by simp [mul_assoc, integral_const_mul])
theorem ov_def (f g : Fn) : ov f g = ∫ x, f.f x * g.f x := rfl
theorem ov_comm (f g : Fn) : ov f g = ov g f := by simp [ov_def, mul_comm]
theorem ov_nonneg (f : Fn) : 0 ≤ ov f f := integral_nonneg fun _ => mul_self_nonneg _
theorem ov_ml (v f g : Fn) : ov (ml v f) g = ov v (ml f g) := by simp [ov_def, mul_assoc]

def kin : Bil Fn := mkB (fun f g => form₁ (fun _ => 0) f.f g.f) (fun f g => form₁_comm ..)
  (fun f g h => by
    --> ⊢ form₁ (fun x => 0) (f + g).f h.f = form₁ (fun x => 0) f.f h.f + form₁ (fun x => 0) g.f h.f
    have := form₁_sum_sum (V := fun _ => 0) (by fun_prop) univ {()} (fun _ : Fin 2 => 1) (fun _ => 1)
      (u := fun i => (![f, g] i).f) (w := fun _ => h.f) (fun _ _ => Fn.trial _) (fun _ _ => Fn.trial _)
    --> this : (form₁ (fun x => 0) (fun x => ∑ i, 1 * (![f, g] i).f x) fun x => ∑ j ∈ {()}, 1 * h.f x) = ∑ i, ∑ j ∈ {()}, 1 * form₁ (fun x => 0) (![f, g] i).f h.f * 1
    simpa using this)
  (fun c f g => by
    --> ⊢ form₁ (fun x => 0) (c • f).f g.f = c • form₁ (fun x => 0) f.f g.f
    have := form₁_sum_sum (V := fun _ => 0) (by fun_prop) {()} {()} (fun _ => c) (fun _ => 1)
      (u := fun i => f.f) (w := fun _ => g.f) (fun _ _ => Fn.trial _) (fun _ _ => Fn.trial _)
    --> this : (form₁ (fun x => 0) (fun x => ∑ i ∈ {()}, c * f.f x) fun x => ∑ j ∈ {()}, 1 * g.f x) = ∑ i ∈ {()}, ∑ j ∈ {()}, c * form₁ (fun x => 0) f.f g.f * 1
    simpa using this)
theorem kin_def (f g : Fn) : kin f g = form₁ (fun _ => 0) f.f g.f := rfl
theorem kin_comm (f g : Fn) : kin f g = kin g f := form₁_comm ..
theorem kin_self (f : Fn) : kin f f = (∫ x, gradSq f.f x) / 2 := by
  rw [kin_def, form₁_self (by fun_prop) f.trial]; /-> ⊢ (∫ (x : Space), gradSq f.f x) / 2 + ∫ (x : Space), 0 * f.f x ^ 2 = (∫ (x : Space), gradSq f.f x) / 2 -/ simp

structure Ker where
  k : ℝ → ℝ
  w : Weight fun x : Space => k ‖x‖

def inter (K : Ker) : Bil Fn := mkB (fun f g => ∫ x, ∫ y, f.f x * g.f y * K.k ‖x - y‖)
  (fun f g => by
    --> ⊢ ∫ (x : Space) (y : Space), f.f x * g.f y * K.k ‖x - y‖ = ∫ (x : Space) (y : Space), g.f x * f.f y * K.k ‖x - y‖
    rw [integral_integral_swap]
    --> ⊢ ∫ (y : Space) (x : Space), f.f x * g.f y * K.k ‖x - y‖ = …
    · congr 1; ext x; congr 1; ext y; rw [norm_sub_rev]; /-> x y : Space  ⊢ f.f y * g.f x * K.k ‖x - y‖ = g.f x * f.f y * K.k ‖x - y‖ -/ ring
    --> ⊢ Integrable (Function.uncurry fun x y => f.f x * g.f y * K.k ‖x - y‖) (volume.prod volume)
    · exact (HermiteGaussian.integrable_pair K.w f.rapid g.rapid).congr (ae_of_all _ fun z => mul_comm _ _))
  (fun f g h => by
    --> ⊢ ∫ (x : Space) (y : Space), (f + g).f x * h.f y * K.k ‖x - y‖ = (∫ (x : Space) (y : Space), f.f x * h.f y * K.k ‖x - y‖) + ∫ (x : Space) (y : Space), g.f x * h.f y * K.k ‖x - y‖
    have := interaction_sum_sum K.w univ {()} (fun _ : Fin 2 => 1) (fun _ => 1)
      (ρ := fun i => (![f, g] i).f) (σ := fun _ => h.f) (fun _ _ => Fn.rapid _) (fun _ _ => Fn.rapid _)
    --> this : ∫ (x : Space) (y : Space), ((∑ i, 1 * (![f, g] i).f x) * ∑ j ∈ {()}, 1 * h.f y) * K.k ‖x - y‖ = ∑ i, 1 * ∑ j ∈ {()}, 1 * ∫ (x : Space) (y : Space), (![f, g] i).f x * h.f y * K.k ‖x - y‖
    simpa using this)
  (fun c f g => by simp [mul_assoc, integral_const_mul])
theorem inter_def (K) (f g : Fn) : inter K f g = ∫ x, ∫ y, f.f x * g.f y * K.k ‖x - y‖ := rfl
theorem inter_comm (K) (f g : Fn) : inter K f g = inter K g f := by
  rw [inter_def, inter_def, integral_integral_swap]
  --> ⊢ ∫ (y : Space) (x : Space), f.f x * g.f y * K.k ‖x - y‖ = ∫ (x : Space) (y : Space), g.f x * f.f y * K.k ‖x - y‖
  · congr 1; ext x; congr 1; ext y; rw [norm_sub_rev]; ring
  --> ⊢ Integrable (Function.uncurry fun x y => f.f x * g.f y * K.k ‖x - y‖) (volume.prod volume)
  · exact (HermiteGaussian.integrable_pair K.w f.rapid g.rapid).congr (ae_of_all _ fun z => mul_comm _ _)

def CK : Ker := ⟨fun r => 1 / r, HermiteGaussian.weight_coulomb⟩

theorem sg_add (m n : ℕ) : sg (m + n) = sg m * sg n := by
  unfold sg; split_ifs <;> first | omega | norm_num
theorem sg_cases (n : ℕ) : sg n = 1 ∨ sg n = -1 := by unfold sg; split_ifs <;> simp
@[simp] theorem sg_zero : sg 0 = 1 := by simp [sg]
@[simp] theorem sg_one : sg 1 = -1 := by simp [sg]
theorem sg_congr {m n : ℕ} (h : m % 2 = n % 2) : sg m = sg n := by simp [sg, h]
@[simp] theorem sg_mod (n : ℕ) : sg (n % 2) = sg n := sg_congr (by omega)

theorem nsq (x : Space) : ‖x‖ ^ 2 = x 0 ^ 2 + x 1 ^ 2 + x 2 ^ 2 := by
  simp [EuclideanSpace.norm_sq_eq, Fin.sum_univ_three]

def mir : Space ≃ₗᵢ[ℝ] Space :=
  LinearIsometryEquiv.piLpCongrRight 2 ![.refl ℝ ℝ, .refl ℝ ℝ, .neg ℝ]
@[simp] theorem mir0 (x) : mir x 0 = x 0 := rfl
@[simp] theorem mir1 (x) : mir x 1 = x 1 := rfl
@[simp] theorem mir2 (x) : mir x 2 = -x 2 := rfl
theorem int_mir (f : Space → ℝ) : ∫ x, f (mir x) = ∫ x, f x :=
  mir.measurePreserving.integral_comp mir.toHomeomorph.measurableEmbedding f

def Par (p : ℕ) (f : Fn) : Prop := ∀ x, f.f (mir x) = sg p * f.f x
theorem Par.smul {p f} (h : Par p f) (c : ℝ) : Par p (c • f) := fun x => by simp [h x]; /-> ⊢ c * (sg p * f.f x) = sg p * (c * f.f x) -/ ring
theorem Par.add {p f g} (h : Par p f) (k : Par p g) : Par p (f + g) := fun x => by simp [h x, k x]; /-> ⊢ sg p * f.f x + sg p * g.f x = sg p * (f.f x + g.f x) -/ ring
theorem Par.sum {ι p} {s : Finset ι} {f : ι → Fn} (h : ∀ i ∈ s, Par p (f i)) : Par p (∑ i ∈ s, f i) := fun x => by
  --> ⊢ (∑ i ∈ s, f i).f (mir x) = sg p * (∑ i ∈ s, f i).f x
  simp only [Fn.sum_f, mul_sum]; /-> ⊢ ∑ i ∈ s, (f i).f (mir x) = ∑ i ∈ s, sg p * (f i).f x -/ exact sum_congr rfl fun i hi => h i hi x
theorem Par.ml {p q f g} (h : Par p f) (k : Par q g) : Par (p + q) (ml f g) := fun x => by
  --> ⊢ ((S.ml f) g).f (mir x) = sg (p + q) * ((S.ml f) g).f x
  simp [h x, k x, sg_add]; /-> ⊢ sg p * f.f x * (sg q * g.f x) = sg p * sg q * (f.f x * g.f x) -/ ring
theorem Par.cast {p q f} (h : Par p f) (e : p % 2 = q % 2) : Par q f := fun x => by rw [h x, sg_congr e]
theorem sg_ne {p q : ℕ} (e : p % 2 ≠ q % 2) : sg p * sg q = -1 := by
  rw [← sg_add, ← sg_one]; exact sg_congr (by omega)
theorem Par.ov {p q f g} (h : Par p f) (k : Par q g) (e : p % 2 ≠ q % 2) : ov f g = 0 := by
  have := int_mir fun x => f.f x * g.f x
  --> this : ∫ (x : Space), f.f (mir x) * g.f (mir x) = ∫ (x : Space), f.f x * g.f x
  simp only [h _, k _, mul_mul_mul_comm (sg p), sg_ne e, integral_const_mul] at this
  --> this : -1 * ∫ (a : Space), f.f a * g.f a = ∫ (x : Space), f.f x * g.f x
  rw [ov_def]; /-> ⊢ ∫ (x : Space), f.f x * g.f x = 0 -/ linarith
theorem Par.inter {p q f g} (K) (h : Par p f) (k : Par q g) (e : p % 2 ≠ q % 2) : inter K f g = 0 := by
  have := int_mir fun x => ∫ y, f.f x * g.f y * K.k ‖x - y‖
  --> this : ∫ (x : Space) (y : Space), f.f (mir x) * g.f y * K.k ‖mir x - y‖ = ∫ (x : Space) (y : Space), f.f x * g.f y * K.k ‖x - y‖
  have h2 (x) : ∫ y, f.f (mir x) * g.f y * K.k ‖mir x - y‖ = -1 * ∫ y, f.f x * g.f y * K.k ‖x - y‖ := by
    rw [← int_mir, ← integral_const_mul, ← sg_ne e]; congr 1; ext y
    --> y : Space
    --> ⊢ f.f (mir x) * g.f (mir y) * K.k ‖mir x - mir y‖ = sg p * sg q * (f.f x * g.f y * K.k ‖x - y‖)
    rw [← map_sub, mir.norm_map, h, k]; /-> ⊢ sg p * f.f x * (sg q * g.f y) * K.k ‖x - y‖ = sg p * sg q * (f.f x * g.f y * K.k ‖x - y‖) -/ ring
  simp only [h2] at this
  --> this : ∫ (x : Space), -1 * ∫ (y : Space), f.f x * g.f y * K.k ‖x - y‖ = …
  rw [integral_const_mul] at this
  --> this : -1 * ∫ (a : Space) (y : Space), f.f a * g.f y * K.k ‖a - y‖ = …
  rw [inter_def]; /-> ⊢ ∫ (x : Space) (y : Space), f.f x * g.f y * K.k ‖x - y‖ = 0 -/ linarith

theorem gto0 (a : ℝ) (A : Space) : gto a A 0 = fun x => Real.exp (-a * ‖x - A‖ ^ 2) := by ext; simp [gto]

def gs (a x y z : ℝ) : Fn := if h : 0 < a then Fn.mk (gto a !₂[x, y, z] 0)
  ⟨by fun_prop, by fun_prop (disch := assumption), fun k => by fun_prop (disch := assumption)⟩ else 0

variable {a b : ℝ} {x y z u v w : ℝ}
theorem gs_gto (ha : 0 < a) : (gs a x y z).f = gto a !₂[x, y, z] 0 := by rw [gs, dif_pos ha]; /-> ⊢ (Fn.mk (gto a !₂[x, y, z] 0) ⋯).f = gto a !₂[x, y, z] 0 -/ rfl
theorem gs_f (ha : 0 < a) : (gs a x y z).f = fun r => Real.exp (-a * ‖r - !₂[x, y, z]‖ ^ 2) := by
  rw [gs_gto ha, gto0]
theorem dd_eq : dd x y z u v w = ‖(!₂[x, y, z] - !₂[u, v, w] : Space)‖ ^ 2 := by
  rw [nsq]; simp [dd, sqr, sq]
theorem gs_dd (ha : 0 < a) (r : Space) : (gs a x y z).f r = Real.exp (-a * dd (r 0) (r 1) (r 2) x y z) := by
  simp only [gs_f ha, nsq]; /-> ⊢ Real.exp (-a * ((r - !₂[x, y, z]).ofLp 0 ^ 2 + (r - !₂[x, y, z]).ofLp 1 ^ 2 + (r - !₂[x, y, z]).ofLp 2 ^ 2)) = … -/ simp [dd, sqr, sq]
theorem gs_herm (ha : 0 < a) : (gs a x y z).f = fun r => hermiteGauss a 0 (!₂[x, y, z] - r) := by
  simp only [gs_f ha, hermiteGauss_zero]; ext r; /-> r : WithLp 2 (Fin 3 → ℝ)  ⊢ Real.exp (-a * ‖r - !₂[x, y, z]‖ ^ 2) = Real.exp (-a * ‖!₂[x, y, z] - r‖ ^ 2) -/ rw [norm_sub_rev]
theorem posi_pos (x) : 0 < posi x := by unfold posi; split_ifs <;> simp [*]

theorem gs_ml (ha : 0 < a) (hb : 0 < b) : ml (gs a x y z) (gs b u v w) =
    kf a b (dd x y z u v w) • gs (a + b) (mid a b x u) (mid a b y v) (mid a b z w) := by
  ext r
  --> r : Space  ⊢ ((ml (gs a x y z)) (gs b u v w)).f r = (kf a b (dd x y z u v w) • …).f r
  simp only [ml_f, Fn.smul_f, gs_dd ha, gs_dd hb, gs_dd (add_pos ha hb), kf, ← Real.exp_add, dd, sqr, mid]
  congr 1; field_simp; /-> ⊢ (-(a * ((r.ofLp 0 - x) ^ 2 + (r.ofLp 1 - y) ^ 2 + (r.ofLp 2 - z) ^ 2)) + -(b * ((r.ofLp 0 - u) ^ 2 + (r.ofLp 1 - v) ^ 2 + (r.ofLp 2 - w) ^ 2))) * (a + b) = -(a * b * ((x - u) ^ 2 + (y - v) ^ 2 + (z - w) ^ 2)) + -((r.ofLp 0 * (a + b) - (a * x + b * u)) ^ 2 + (r.ofLp 1 * (a + b) - (a * y + b * v)) ^ 2 + (r.ofLp 2 * (a + b) - (a * z + b * w)) ^ 2) -/ ring

theorem p32_eq (h : 0 ≤ a) : p32 a = √a ^ 3 := by rw [p32, pow_succ, Real.sq_sqrt h]

theorem gs_ov (ha : 0 < a) (hb : 0 < b) : ov (gs a x y z) (gs b u v w) = ovl a b (dd x y z u v w) := by
  rw [ov_def, gs_herm ha, gs_herm hb, hermiteGauss_overlap ha hb.le, ovl, cpi]
  --> ⊢ (-1) ^ (0 0 + 0 1 + 0 2) * √(Real.pi / (a + b)) ^ 3 * hermiteGauss (a * b / (a + b)) (0 + 0) (!₂[x, y, z] - !₂[u, v, w]) = p32 (Real.pi * (1 / (a + b))) * Real.exp (-(a * b * (1 / (a + b)) * dd x y z u v w))
  simp only [add_zero, hermiteGauss_zero, dd_eq]
  --> ⊢ … * Real.exp (-(a * b / (a + b)) * ‖!₂[x, y, z] - !₂[u, v, w]‖ ^ 2) = p32 (Real.pi * (1 / (a + b))) * Real.exp (-(a * b * (1 / (a + b)) * ‖!₂[x, y, z] - !₂[u, v, w]‖ ^ 2))
  rw [p32_eq (by positivity)]; /-> ⊢ … = √(Real.pi * (1 / (a + b))) ^ 3 * … -/ simp [div_eq_mul_inv]

theorem slopes0 (ha : 0 < a) (hb : 0 < b) : qm_slopes a x 0 b u 0 =
    2 * (a * b / (a + b)) * (1 - 2 * (a * b / (a + b)) * (x - u) ^ 2) * qm_overlap a x 0 b u 0 := by
  simp [qm_slopes, qm_overlap, qm_product, qm_expansion]
  --> ⊢ 2 * a * (2 * b * (Real.exp (-(a * b / (a + b) * (x - u) ^ 2)) * (b * (u - x) / (a + b) * (a * (x - u) / (a + b)) + (a + b)⁻¹ * 2⁻¹) * √(Real.pi / (a + b)))) = … * (Real.exp (-(a * b / (a + b) * (x - u) ^ 2)) * √(Real.pi / (a + b)))
  field_simp; /-> ⊢ 2 * a * b * (x - u) * (u - x) + (a + b) = a + b - 2 * a * b * (x - u) ^ 2 -/ ring

theorem gs_kin (ha : 0 < a) (hb : 0 < b) : kin (gs a x y z) (gs b u v w) = kinl a b (dd x y z u v w) := by
  rw [kin_def, form₁_eq (by fun_prop) (Fn.trial _) (Fn.trial _), kinl, ← gs_ov ha hb, ov_def, gs_gto ha, gs_gto hb]
  --> ⊢ ∑ k, (∫ (x_1 : Space), pd (unit k) (gto a !₂[x, y, z] 0) x_1 * pd (unit k) (gto b !₂[u, v, w] 0) x_1) / 2 + ∫ (x_1 : Space), 0 * (gto a !₂[x, y, z] 0 x_1 * gto b !₂[u, v, w] 0 x_1) = a * b / (a + b) * (3 - 2 * (a * b / (a + b)) * dd x y z u v w) * ∫ (x_1 : Space), gto a !₂[x, y, z] 0 x_1 * gto b !₂[u, v, w] 0 x_1
  simp only [gto_slopes (add_pos ha hb), gto_overlap (add_pos ha hb)]
  --> ⊢ ∑ x_1, (∏ x_2, if x_2 = x_1 then qm_slopes a (![x, y, z] x_2) (0 x_2) b (![u, v, w] x_2) (0 x_2) else qm_overlap a (![x, y, z] x_2) (0 x_2) b (![u, v, w] x_2) (0 x_2)) / 2 + … = … * ∏ x_1, qm_overlap a (![x, y, z] x_1) (0 x_1) b (![u, v, w] x_1) (0 x_1)
  simp [Fin.sum_univ_three, Fin.prod_univ_three, slopes0 ha hb, dd, sqr]
  ring

/-- `m s d` is the mean of the kernel under a Gaussian of width `s` at squared distance `d`. -/
def Mean (K : Ker) (m : ℝ → ℝ → ℝ) : Prop := ∀ p > 0, ∀ P : Space,
  ∫ x, K.k ‖x‖ * Real.exp (-p * ‖x - P‖ ^ 2) = √(Real.pi / p) ^ 3 * m (1 / p) (‖P‖ ^ 2)

theorem gs_inter {K m} (h : Mean K m) (ha : 0 < a) (hb : 0 < b) : inter K (gs a x y z) (gs b u v w) =
    p32 (cpi / a) * p32 (cpi / b) * m (1 / a + 1 / b) (dd x y z u v w) := by
  rw [inter_def, gs_herm ha, gs_herm hb, hermiteGauss_interaction ha hb K.w,
    ← integral_add_right_eq_self _ !₂[u, v, w]]
  --> ⊢ (-1) ^ (0 0 + 0 1 + 0 2) * √(Real.pi / (a + b)) ^ 3 * ∫ (x_1 : WithLp 2 (Fin 3 → ℝ)), K.k ‖x_1 + !₂[u, v, w] - !₂[u, v, w]‖ * hermiteGauss (a * b / (a + b)) (0 + 0) (!₂[x, y, z] - (x_1 + !₂[u, v, w])) ∂volume = …
  have e (r : Space) : ‖!₂[x, y, z] - (r + !₂[u, v, w])‖ = ‖r - (!₂[x, y, z] - !₂[u, v, w])‖ := by
    rw [norm_sub_rev]; congr 1; /-> ⊢ r + !₂[u, v, w] - !₂[x, y, z] = r - (!₂[x, y, z] - !₂[u, v, w]) -/ abel
  simp only [add_zero, hermiteGauss_zero, add_sub_cancel_right, e]
  --> ⊢ … * ∫ (x_1 : WithLp 2 (Fin 3 → ℝ)), K.k ‖x_1‖ * Real.exp (-(a * b / (a + b)) * ‖x_1 - (!₂[x, y, z] - !₂[u, v, w])‖ ^ 2) ∂volume = …
  rw [h _ (by positivity), dd_eq, cpi, p32_eq (by positivity), p32_eq (by positivity)]
  --> ⊢ … * (√(Real.pi / (a * b / (a + b))) ^ 3 * m (1 / (a * b / (a + b))) (‖!₂[x, y, z] - !₂[u, v, w]‖ ^ 2)) = √(Real.pi / a) ^ 3 * √(Real.pi / b) ^ 3 * m (1 / a + 1 / b) (‖!₂[x, y, z] - !₂[u, v, w]‖ ^ 2)
  simp only [Pi.zero_apply, add_zero, pow_zero, one_mul, ← mul_assoc, ← mul_pow]
  --> ⊢ (√(Real.pi / (a + b)) * √(Real.pi / (a * b / (a + b)))) ^ 3 * … = (√(Real.pi / a) * √(Real.pi / b)) ^ 3 * …
  rw [← Real.sqrt_mul (by positivity), ← Real.sqrt_mul (by positivity)]
  --> ⊢ √(Real.pi / (a + b) * (Real.pi / (a * b / (a + b)))) ^ 3 * … = √(Real.pi / a * (Real.pi / b)) ^ 3 * …
  congr 2
  --> ⊢ √(Real.pi / (a + b) * (Real.pi / (a * b / (a + b)))) = √(Real.pi / a * (Real.pi / b))
  · congr 1; /-> ⊢ Real.pi / (a + b) * (Real.pi / (a * b / (a + b))) = Real.pi / a * (Real.pi / b) -/ field_simp
  --> ⊢ 1 / (a * b / (a + b)) = 1 / a + 1 / b
  · field_simp; /-> ⊢ a + b = b + a -/ ring

theorem cm_eq {s d : ℝ} (hs : 0 < s) : cm s d = 2 * rpi / √s * boys 0 (d / s) := by
  unfold cm; split_ifs with h
  --> h : 13e-7 * s < d  ⊢ erf √(d / s) / √d = 2 * rpi / √s * boys 0 (d / s)
  · have hd : 0 < d := lt_trans (by positivity) h
    have := (softCoulomb_eq_erf (1 / √s) (Real.sqrt_pos.2 hd).ne').symm.trans (softCoulomb_eq_boys _ _)
    --> this : erf (1 / √s * √d) / √d = 2 * (1 / √s) / √Real.pi * boys 0 ((1 / √s) ^ 2 * √d ^ 2)
    rw [div_pow, Real.sq_sqrt hs.le, Real.sq_sqrt hd.le] at this
    --> this : erf (1 / √s * √d) / √d = 2 * (1 / √s) / √Real.pi * boys 0 (1 ^ 2 / s * d)
    rw [Real.sqrt_div hd.le, rpi]
    --> ⊢ erf (√d / √s) / √d = 2 * (1 / √Real.pi) / √s * boys 0 (d / s)
    convert this using 2 <;> ring_nf
  --> h : ¬13e-7 * s < d  ⊢ 2 * rpi / √s * boys 0 (d / s) = 2 * rpi / √s * boys 0 (d / s)
  · rfl

theorem coul_const {p : ℝ} (hp : 0 < p) : 2 * Real.pi / p = √(Real.pi / p) ^ 3 * (2 * rpi / √(1 / p)) := by
  rw [← p32_eq (by positivity), p32, rpi, Real.sqrt_div Real.pi_pos.le, Real.sqrt_div zero_le_one, Real.sqrt_one]
  --> ⊢ 2 * Real.pi / p = Real.pi / p * (√Real.pi / √p) * (2 * (1 / √Real.pi) / (1 / √p))
  field_simp

theorem mean_CK : Mean CK cm := fun p hp P => by
  --> ⊢ ∫ (x : Space), CK.k ‖x‖ * Real.exp (-p * ‖x - P‖ ^ 2) = √(Real.pi / p) ^ 3 * cm (1 / p) (‖P‖ ^ 2)
  have := hermiteGauss_coulomb (l := 0) (P := P) (C := 0) hp
  --> this : ∫ (x : Space), 1 / ‖x - 0‖ * hermiteGauss p 0 (P - x) = 2 * Real.pi / p * hermiteCoulomb 0 p 0 (P - 0)
  simp only [sub_zero, hermiteGauss_zero, norm_sub_rev P] at this
  --> this : ∫ (x : Space), 1 / ‖x‖ * Real.exp (-p * ‖x - P‖ ^ 2) = 2 * Real.pi / p * hermiteCoulomb 0 p 0 P
  refine this.trans ?_
  --> ⊢ 2 * Real.pi / p * hermiteCoulomb 0 p 0 P = √(Real.pi / p) ^ 3 * cm (1 / p) (‖P‖ ^ 2)
  rw [show (0 : Fin 3 → ℕ) = ![0, 0, 0] by decide, hermiteCoulomb_zero, cm_eq (by positivity), nsq, coul_const hp]
  --> ⊢ √(Real.pi / p) ^ 3 * (2 * rpi / √(1 / p)) * ((-2 * p) ^ 0 * boys 0 (p * (P.ofLp 0 ^ 2 + P.ofLp 1 ^ 2 + P.ofLp 2 ^ 2))) = √(Real.pi / p) ^ 3 * (2 * rpi / √(1 / p) * boys 0 ((P.ofLp 0 ^ 2 + P.ofLp 1 ^ 2 + P.ofLp 2 ^ 2) / (1 / p)))
  simp [mul_comm p, mul_assoc]

theorem gs_coul (ha : 0 < a) (hb : 0 < b) : inter CK (gs a x y z) (gs b u v w) = coul a b (dd x y z u v w) :=
  gs_inter mean_CK ha hb

def ev (p : ℕ) (a x y z : ℝ) : Fn := (1 / 2 : ℝ) • (gs a x y z + sg p • gs a x y (-z))
theorem ev_congr {p q : ℕ} (h : p % 2 = q % 2) : ev p = ev q := by unfold ev; /-> ⊢ (fun a x y z => (1 / 2) • (gs a x y z + sg p • gs a x y (-z))) = fun a x y z => (1 / 2) • (gs a x y z + sg q • gs a x y (-z)) -/ rw [sg_congr h]

theorem gs_mir (r) : (gs a x y z).f (mir r) = (gs a x y (-z)).f r := by
  by_cases ha : 0 < a
  --> ha : 0 < a
  · simp only [gs_dd ha, dd, sqr, mir0, mir1, mir2]; /-> ⊢ Real.exp (-a * ((r.ofLp 0 - x) * (r.ofLp 0 - x) + (r.ofLp 1 - y) * (r.ofLp 1 - y) + (-r.ofLp 2 - z) * (-r.ofLp 2 - z))) = Real.exp (-a * ((r.ofLp 0 - x) * (r.ofLp 0 - x) + (r.ofLp 1 - y) * (r.ofLp 1 - y) + (r.ofLp 2 - -z) * (r.ofLp 2 - -z))) -/ ring_nf
  --> ha : ¬0 < a
  · simp [gs, ha]
theorem ev_par (p) : Par p (ev p a x y z) := fun r => by
  --> ⊢ (ev p a x y z).f (mir r) = sg p * (ev p a x y z).f r
  simp only [ev, Fn.smul_f, Fn.add_f, gs_mir, neg_neg]
  --> ⊢ 1 / 2 * ((gs a x y (-z)).f r + sg p * (gs a x y z).f r) = sg p * (1 / 2 * ((gs a x y z).f r + sg p * (gs a x y (-z)).f r))
  rcases sg_cases p with h | h <;> rw [h] <;> ring

theorem dd_neg : dd x y (-z) u v w = dd x y z u v (-w) := by simp only [dd, sqr]; /-> ⊢ (x - u) * (x - u) + (y - v) * (y - v) + (-z - w) * (-z - w) = (x - u) * (x - u) + (y - v) * (y - v) + (z - -w) * (z - -w) -/ ring

theorem ev_form {B : Bil Fn} {F : ℝ → ℝ} (h : ∀ z w, B (gs a x y z) (gs b u v w) = F (dd x y z u v w)) (p q) :
    B (ev p a x y z) (ev q b u v w) =
      if p % 2 = q % 2 then (F (dd x y z u v w) + sg p * F (dd x y z u v (-w))) / 2 else 0 := by
  unfold ev; lin; simp only [h, dd_neg, neg_neg, sg]
  --> ⊢ 1 / 2 * (1 / 2 * (F (dd x y z u v w) + (if p % 2 = 0 then 1 else -1) * F (dd x y z u v (-w))) + (if q % 2 = 0 then 1 else -1) * (1 / 2 * (F (dd x y z u v (-w)) + (if p % 2 = 0 then 1 else -1) * F (dd x y z u v w)))) = if p % 2 = q % 2 then (F (dd x y z u v w) + (if p % 2 = 0 then 1 else -1) * F (dd x y z u v (-w))) / 2 else 0
  split_ifs <;> first | omega | ring

theorem ev_ov (ha : 0 < a) (hb : 0 < b) (p) : ov (ev p a x y z) (ev p b u v w) = ove p a x y z b u v w := by
  rw [ev_form fun _ _ => gs_ov ha hb, if_pos rfl]; simp only [ove, ovl, dd, sub_neg_eq_add, neg_mul]; ring
theorem ev_kin (ha : 0 < a) (hb : 0 < b) (p q) :
    kin (ev p a x y z) (ev q b u v w) = if p % 2 = q % 2 then kine p a x y z b u v w else 0 :=
  ev_form (fun _ _ => gs_kin ha hb) p q

theorem ev_ml (ha : 0 < a) (hb : 0 < b) (p q) : ml (ev p a x y z) (ev q b u v w) =
    (kf a b (dd x y z u v w) / 2) • ev (p + q) (a + b) (mid a b x u) (mid a b y v) (mid a b z w) +
    (sg q * kf a b (dd x y z u v (-w)) / 2) • ev (p + q) (a + b) (mid a b x u) (mid a b y v) (mid a b z (-w)) := by
  have m (w) : mid a b (-z) w = -mid a b z (-w) := by simp only [mid]; /-> ⊢ (a * -z + b * w) / (a + b) = -((a * z + b * -w) / (a + b)) -/ ring
  unfold ev; lin; simp only [gs_ml ha hb, dd_neg, neg_neg, m, sg_add]
  rcases sg_cases q with h | h <;> rw [h] <;> module

theorem ev_plane : ev 0 a x y 0 = gs a x y 0 := by simp only [ev, neg_zero, sg_zero]; /-> ⊢ (1 / 2) • (gs a x y 0 + 1 • gs a x y 0) = gs a x y 0 -/ module

section
variable {E : Type*} [AddCommGroup E] [Module ℝ E] {ι κ : Type*}

structure Pos (B : Bil E) : Prop where
  symm : ∀ f g, B f g = B g f
  pos : ∀ f, 0 ≤ B f f

theorem Pos.two {B : Bil E} (h : Pos B) {t : ℝ} (ht : 0 < t) (f g) : 2 * B f g ≤ t * B f f + B g g / t := by
  have := h.pos (t • f - g); lin at this; rw [h.symm g f] at this
  --> this : 0 ≤ t * (t * (B f) f - (B f) g) - (t * (B f) g - (B g) g)
  rw [← sub_le_iff_le_add', le_div_iff₀ ht]; /-> ⊢ (2 * (B f) g - t * (B f) f) * t ≤ (B g) g -/ linarith
theorem Pos.add {B : Bil E} (h : Pos B) {t : ℝ} (ht : 0 < t) (f g) :
    B (f + g) (f + g) ≤ (1 + t) * B f f + (1 + 1 / t) * B g g := by
  have := h.two ht f g; lin; rw [h.symm g f]; linear_combination this
theorem Pos.sum {B : Bil E} (h : Pos B) (s : Finset ι) (p : ι → ℝ) (hp : ∀ i, 0 < p i) (h1 : ∑ i ∈ s, p i ≤ 1)
    (f : ι → E) : B (∑ i ∈ s, f i) (∑ i ∈ s, f i) ≤ ∑ i ∈ s, B (f i) (f i) / p i := by
  have := sum_le_sum (s := s) fun i _ => h.two (hp i) (∑ i ∈ s, f i) (f i)
  --> this : ∑ i ∈ s, 2 * (B (∑ i ∈ s, f i)) (f i) ≤ ∑ i ∈ s, (p i * (B (∑ i ∈ s, f i)) (∑ i ∈ s, f i) + (B (f i)) (f i) / p i)
  rw [sum_add_distrib, ← sum_mul, ← mul_sum, ← map_sum] at this
  --> this : 2 * (B (∑ i ∈ s, f i)) (∑ x ∈ s, f x) ≤ (∑ i ∈ s, p i) * (B (∑ i ∈ s, f i)) (∑ i ∈ s, f i) + ∑ x ∈ s, (B (f x)) (f x) / p x
  nlinarith [h.pos (∑ i ∈ s, f i)]

theorem bil_sum (B : Bil E) (s : Finset ι) (t : Finset κ) (c : ι → ℝ) (d : κ → ℝ) (f : ι → E) (g : κ → E) :
    B (∑ i ∈ s, c i • f i) (∑ j ∈ t, d j • g j) = ∑ i ∈ s, ∑ j ∈ t, c i * B (f i) (g j) * d j := by
  lin; simp only [mul_sum]; rw [sum_comm]; simp only [mul_comm]
theorem bil_l (B : Bil E) (s : Finset ι) (c : ι → ℝ) (f : ι → E) (g : E) :
    B (∑ i ∈ s, c i • f i) g = ∑ i ∈ s, c i * B (f i) g := by lin
theorem bil_r (B : Bil E) (s : Finset ι) (c : ι → ℝ) (f : ι → E) (g : E) :
    B g (∑ i ∈ s, c i • f i) = ∑ i ∈ s, c i * B g (f i) := by lin

/-- A double sum from its lower triangle. -/
theorem tri_sum (n : ℕ) (F : ℕ → ℕ → ℝ) : ∑ i ∈ range n, ∑ j ∈ range n, F i j =
    ∑ i ∈ range n, (F i i + ∑ j ∈ range i, (F i j + F j i)) := …  -- left out, as it's much like another proof

theorem tri_form (n : ℕ) (A : ℕ → ℕ → ℝ) (hA : ∀ i j, A i j = A j i) (c d : ℕ → ℝ) :
    ∑ i ∈ range n, ∑ j ∈ range n, c i * A i j * d j =
      ∑ i ∈ range n, c i * (A i i * d i / 2 + ∑ j ∈ range i, A i j * d j) +
      ∑ i ∈ range n, d i * (A i i * c i / 2 + ∑ j ∈ range i, A i j * c j) := by
  rw [tri_sum, ← sum_add_distrib]; refine sum_congr rfl fun i _ => ?_
  --> i : ℕ;  x✝ : i ∈ range n
  --> ⊢ c i * A i i * d i + ∑ j ∈ range i, (c i * A i j * d j + c j * A j i * d i) = … + …
  simp only [mul_add, mul_sum]; rw [add_add_add_comm, ← sum_add_distrib]
  --> ⊢ … = c i * (A i i * d i / 2) + d i * (A i i * c i / 2) + ∑ x ∈ range i, (c i * (A i x * d x) + d i * (A i x * c x))
  congr 1; ring; /-> ⊢ ∑ j ∈ range i, (c i * A i j * d j + c j * A j i * d i) = ∑ x ∈ range i, (c i * (A i x * d x) + d i * (A i x * c x)) -/ exact sum_congr rfl fun j _ => by rw [hA j i]; /-> j : ℕ;  x✝ : j ∈ range i  ⊢ c i * A i j * d j + c j * A i j * d i = c i * (A i j * d j) + d i * (A i j * c j) -/ ring

/-- A sum grouped by a table. -/
theorem group_sum (N n : ℕ) (b pos deg : ℕ → ℕ) (adj : ℕ → ℕ → ℕ)
    (h1 : ∀ j < N, b j < n ∧ pos j < deg (b j) ∧ adj (b j) (pos j) = j)
    (h2 : ∀ i < n, ∀ k < deg i, adj i k < N ∧ b (adj i k) = i ∧ pos (adj i k) = k) (F : ℕ → ℕ → E) :
    ∑ j ∈ range N, F (b j) j = ∑ i ∈ range n, ∑ k ∈ range (deg i), F i (adj i k) := by
  rw [sum_sigma']
  --> ⊢ ∑ j ∈ range N, F (b j) j = ∑ x ∈ (range n).sigma fun i => range (deg i), F x.fst (adj x.fst x.snd)
  refine sum_nbij' (fun j => ⟨b j, pos j⟩) (fun p => adj p.1 p.2) ?_ ?_ ?_ ?_ ?_ <;> simp <;> grind
end

/-- Enters finite sums over ranges. -/
theorem sc {M : Type*} [AddCommMonoid M] {n : ℕ} {f g : ℕ → M} (h : ∀ i < n, f i = g i) :
    ∑ i ∈ range n, f i = ∑ i ∈ range n, g i := sum_congr rfl fun i hi => h i (mem_range.1 hi)

end S
end
end

-- Module Many
section
noncomputable section
namespace S
open QM Finset Numerics
open scoped RealInnerProductSpace

section
variable {M α β γ δ ε ζ : Type*} [AddCommMonoid M] {s : Finset α} {t : Finset β} {u : Finset γ} {v : Finset δ}
  {w : Finset ε} {x : Finset ζ}
theorem pull2 {f : α → β → M} : ∑ a ∈ s, ∑ b ∈ t, f a b = ∑ b ∈ t, ∑ a ∈ s, f a b := sum_comm
theorem pull3 {f : α → β → γ → M} : ∑ a ∈ s, ∑ b ∈ t, ∑ c ∈ u, f a b c = ∑ c ∈ u, ∑ a ∈ s, ∑ b ∈ t, f a b c :=
  (sum_congr rfl fun _ _ => sum_comm).trans sum_comm
theorem pull4 {f : α → β → γ → δ → M} : ∑ a ∈ s, ∑ b ∈ t, ∑ c ∈ u, ∑ d ∈ v, f a b c d =
    ∑ d ∈ v, ∑ a ∈ s, ∑ b ∈ t, ∑ c ∈ u, f a b c d := (sum_congr rfl fun _ _ => pull3).trans sum_comm
theorem pull5 {f : α → β → γ → δ → ε → M} : ∑ a ∈ s, ∑ b ∈ t, ∑ c ∈ u, ∑ d ∈ v, ∑ e ∈ w, f a b c d e =
    ∑ e ∈ w, ∑ a ∈ s, ∑ b ∈ t, ∑ c ∈ u, ∑ d ∈ v, f a b c d e := (sum_congr rfl fun _ _ => pull4).trans sum_comm
end
macro "p1" : tactic => `(tactic| refine sc fun _ _ => ?_)
macro "p2" : tactic => `(tactic| refine pull2.trans (sc fun _ _ => ?_))
macro "p3" : tactic => `(tactic| refine pull3.trans (sc fun _ _ => ?_))
macro "p4" : tactic => `(tactic| refine pull4.trans (sc fun _ _ => ?_))
macro "p5" : tactic => `(tactic| refine pull5.trans (sc fun _ _ => ?_))

theorem sum2 {M : Type*} [AddCommMonoid M] (f : ℕ → M) : ∑ i ∈ range 2, f i = f 0 + f 1 := by
  simp [sum_range_succ]
theorem dl_comm (p q) : dl p q = dl q p := by simp [dl, eq_comm]
@[simp] theorem dl_self (p) : dl p p = 1 := by simp [dl]
@[simp] theorem dl01 : dl 0 1 = 0 := by simp [dl]
@[simp] theorem dl10 : dl 1 0 = 0 := by simp [dl]
theorem sum_dl {n p : ℕ} (h : p < n) (f : ℕ → ℝ) : ∑ q ∈ range n, dl p q * f q = f p := by simp [dl, h]
theorem sum_dl' {E : Type*} [AddCommGroup E] [Module ℝ E] {n p : ℕ} (h : p < n) (f : ℕ → E) :
    ∑ q ∈ range n, dl p q • f q = f p := by simp [dl, h]

def RS : Submodule ℝ (Config 2 → ℝ) where
  carrier := {f | Rapid f}
  zero_mem' := Rapid.zero
  add_mem' hf hg := Rapid.add hf hg
  smul_mem' c _ hf := Rapid.const_mul hf c
def F2 : Type := RS
instance : AddCommGroup F2 := inferInstanceAs (AddCommGroup RS)
instance : Module ℝ F2 := inferInstanceAs (Module ℝ RS)
def F2.f (f : F2) : Config 2 → ℝ := Subtype.val (p := (· ∈ RS)) f
@[fun_prop] theorem F2.rapid (f : F2) : Rapid f.f := Subtype.prop (p := (· ∈ RS)) f
@[ext] theorem F2.ext {f g : F2} (h : ∀ x, f.f x = g.f x) : f = g := Subtype.ext (funext h)
@[simp] theorem F2.add_f (f g : F2) : (f + g).f = fun x => f.f x + g.f x := rfl
@[simp] theorem F2.smul_f (c : ℝ) (f : F2) : (c • f).f = fun x => c * f.f x := rfl
@[simp] theorem F2.zero_f : (0 : F2).f = fun _ => 0 := rfl
@[simp] theorem F2.sum_f {ι} (s : Finset ι) (f : ι → F2) : (∑ i ∈ s, f i).f = fun x => ∑ i ∈ s, (f i).f x := by
  classical
  induction s using Finset.induction <;> simp [*]
def tp0 (f g : Fn) : F2 := (⟨fun x => f.f (x 0) * g.f (x 1), Rapid.pair f.rapid g.rapid⟩ : RS)
def tp : Fn →ₗ[ℝ] Fn →ₗ[ℝ] F2 := LinearMap.mk₂ ℝ tp0
  (fun _ _ _ => F2.ext fun _ => add_mul _ _ _) (fun _ _ _ => F2.ext fun _ => mul_assoc _ _ _)
  (fun _ _ _ => F2.ext fun _ => mul_add _ _ _) (fun _ _ _ => F2.ext fun _ => mul_left_comm _ _ _)
@[simp] theorem tp_f (f g : Fn) : (tp f g).f = fun x => f.f (x 0) * g.f (x 1) := rfl

def An (s : ℕ) : Fn →ₗ[ℝ] Module.End ℝ Fock where
  toFun f := Fock.destroy s f.f
  map_add' f g := LinearMap.ext fun Φ => by
    --> ⊢ (Fock.destroy s (f + g).f) Φ = (Fock.destroy s f.f + Fock.destroy s g.f) Φ
    simpa using Fock.destroy_sum s Φ (I := univ) (F := fun i => (![f, g] i).f) (fun _ _ => Fn.rapid _) fun _ => 1
  map_smul' c f := LinearMap.ext fun Φ => by
    --> ⊢ (Fock.destroy s (c • f).f) Φ = ((RingHom.id ℝ) c • Fock.destroy s f.f) Φ
    simpa using Fock.destroy_sum s Φ (I := {()}) (F := fun _ => f.f) (fun _ _ => Fn.rapid _) fun _ => c
def Cr (s : ℕ) : Fn →ₗ[ℝ] Module.End ℝ Fock where
  toFun f := Fock.create s f.f
  map_add' f g := LinearMap.ext fun Φ => by
    --> ⊢ (Fock.create s (f + g).f) Φ = (Fock.create s f.f + Fock.create s g.f) Φ
    simpa using Fock.create_sum s Φ (I := univ) (F := fun i => (![f, g] i).f) (fun _ _ => Fn.rapid _) fun _ => 1
  map_smul' c f := LinearMap.ext fun Φ => by
    --> ⊢ (Fock.create s (c • f).f) Φ = ((RingHom.id ℝ) c • Fock.create s f.f) Φ
    simpa using Fock.create_sum s Φ (I := {()}) (F := fun _ => f.f) (fun _ _ => Fn.rapid _) fun _ => c
theorem icl (s f) (v w : Fock) : ⟪Cr s f v, w⟫ = ⟪v, An s f w⟫ := Fock.inner_create ..
theorem icr (s f) (v w : Fock) : ⟪v, Cr s f w⟫ = ⟪An s f v, w⟫ := by rw [real_inner_comm, icl, real_inner_comm]
theorem aa (f g : Fn) (s t) (v : Fock) : An s f (An t g v) = -An t g (An s f v) := Fock.destroy_destroy ..
theorem ac (f g : Fn) (s t) (v : Fock) : An s f (Cr t g v) = (dl s t * ov f g) • v - Cr t g (An s f v) := by
  refine (Fock.destroy_create s t v f.rapid g.rapid).trans ?_
  --> ⊢ (if s = t then ∫ (y : Space), f.f y * g.f y else 0) • v - (Fock.create t g.f) ((Fock.destroy s f.f) v) = …
  congr 2; /-> ⊢ (if s = t then ∫ (y : Space), f.f y * g.f y else 0) = dl s t * (ov f) g -/ simp [dl, ov_def]

macro "isimp" loc:(Lean.Parser.Tactic.location)? : tactic => `(tactic|
  simp only [inner_add_left, inner_add_right, inner_sub_left, inner_sub_right, real_inner_smul_left,
    real_inner_smul_right, inner_neg_left, inner_neg_right, map_add, map_sub, map_smul, map_neg, icl, icr, ac, sum2,
    dl_self, dl01, dl10, zero_mul, one_mul, zero_smul, one_smul, zero_sub, inner_zero_left, inner_zero_right] $[$loc]?)

structure St where
  ψ : Config 19 → ℝ
  test : Test ψ
  pauli : Pauli 10 ψ
  norm : ∫ x, ψ x ^ 2 = 1

namespace St
variable (w : St)
@[fun_prop] theorem rapid : Rapid w.ψ := w.test.rapid
def Ψ : Fock := Fock.embed 10 w.ψ
theorem one : ⟪w.Ψ, w.Ψ⟫ = 1 := by
  rw [Ψ, Fock.inner_embed w.pauli w.rapid w.rapid]; /-> ⊢ ∫ (x : Config 19), w.ψ x * w.ψ x = 1 -/ simpa [sq] using w.norm
def γ : Bil Fn := mkB (fun f g => ∑ s ∈ range 2, ⟪An s f w.Ψ, An s g w.Ψ⟫)
  (fun f g => sc fun _ _ => real_inner_comm _ _)
  (fun f g h => by simp [inner_add_left, sum_add_distrib]) (fun c f g => by simp [real_inner_smul_left, mul_sum])
theorem γ_def (f g) : w.γ f g = ∑ s ∈ range 2, ⟪An s f w.Ψ, An s g w.Ψ⟫ := rfl
theorem γ_comm (f g) : w.γ f g = w.γ g f := sc fun _ _ => real_inner_comm _ _
theorem γ_rdm (f g : Fn) : w.γ f g = ∑ i, rdm₁ w.ψ i f.f g.f := by
  rw [sum_by_spin 10]; /-> ⊢ (w.γ f) g = ∑ s ∈ range 2, ∑ i with spin 10 i = s, rdm₁ w.ψ i f.f g.f -/ exact sc fun s _ => Fock.inner_destroy₁ s w.pauli w.rapid f.rapid g.rapid

theorem rdm2_comm (f g : F2) : ∑ i, ∑ j with j ≠ i, rdm₂ w.ψ i j f.f g.f = ∑ i, ∑ j with j ≠ i, rdm₂ w.ψ i j g.f f.f :=
  sum_congr rfl fun i _ => sum_congr rfl fun j hj => by
    --> ⊢ rdm₂ w.ψ i j f.f g.f = rdm₂ w.ψ i j g.f f.f
    simpa using (Slice.several ![i, j] (Slice.injective_pair (mem_filter.1 hj).2.symm)).rdm_comm w.rapid
      (f := f.f) (g := g.f) (by fun_prop) (by fun_prop)
def Γ2 : Bil F2 := mkB (fun f g => ∑ i, ∑ j with j ≠ i, rdm₂ w.ψ i j f.f g.f) w.rdm2_comm
  (fun f g h => by
    --> ⊢ ∑ i, ∑ j with j ≠ i, rdm₂ w.ψ i j (f + g).f h.f = ∑ i, ∑ j with j ≠ i, rdm₂ w.ψ i j f.f h.f + ∑ i, ∑ j with j ≠ i, rdm₂ w.ψ i j g.f h.f
    simp only [← sum_add_distrib]
    --> ⊢ … = ∑ x, ∑ x_1 with x_1 ≠ x, (rdm₂ w.ψ x x_1 f.f h.f + rdm₂ w.ψ x x_1 g.f h.f)
    refine sum_congr rfl fun i _ => sum_congr rfl fun j hj => ?_
    --> i : Fin 19;  x✝ : i ∈ univ;  j : Fin 19;  hj : j ∈ {j | j ≠ i}
    --> ⊢ rdm₂ w.ψ i j (f + g).f h.f = rdm₂ w.ψ i j f.f h.f + rdm₂ w.ψ i j g.f h.f
    simpa using (Slice.several ![i, j] (Slice.injective_pair (mem_filter.1 hj).2.symm)).rdm_sum (t := univ)
      (f := fun i => (![f, g] i).f) (g := h.f) w.rapid (fun _ _ => by fun_prop) (by fun_prop) fun _ => 1)
  (fun c f g => by simp only [rdm₂, F2.smul_f, mul_assoc, integral_const_mul, smul_eq_mul, mul_sum])
theorem Γ2_def (f g) : w.Γ2 f g = ∑ i, ∑ j with j ≠ i, rdm₂ w.ψ i j f.f g.f := rfl
theorem Γ2_comm (f g) : w.Γ2 f g = w.Γ2 g f := w.rdm2_comm f g

theorem off_spin (F : Fin 19 → Fin 19 → ℝ) : ∑ i, ∑ j with j ≠ i, F i j = ∑ s ∈ range 2, ∑ t ∈ range 2,
    ∑ i with spin 10 i = s, ∑ j with spin 10 j = t ∧ j ≠ i, F i j := by
  rw [sum_by_spin 10]; p1; rw [sum_comm (s := range 2)]; refine sum_congr rfl fun i _ => ?_
  --> x✝² : ℕ;  x✝¹ : x✝² < 2;  i : Fin 19;  x✝ : i ∈ {i | spin 10 i = x✝²}
  --> ⊢ ∑ j with j ≠ i, F i j = ∑ x ∈ range 2, ∑ j with spin 10 j = x ∧ j ≠ i, F i j
  rw [sum_filter, sum_by_spin 10]; p1; /-> x✝³ : x✝⁴ < 2;  x✝² : i ∈ {i | spin 10 i = x✝⁴};  x✝ : x✝¹ < 2  ⊢ (∑ i_1 with spin 10 i_1 = x✝¹, if i_1 ≠ i then F i i_1 else 0) = ∑ j with spin 10 j = x✝¹ ∧ j ≠ i, F i j -/ rw [← sum_filter, filter_filter]

theorem Γ_def (f f' g g') : w.Γ2 (tp f f') (tp g g') =
    ∑ s ∈ range 2, ∑ t ∈ range 2, ⟪An t f' (An s f w.Ψ), An t g' (An s g w.Ψ)⟫ := by
  rw [Γ2_def, off_spin]; p1; p1
  --> x✝³ : ℕ;  x✝² : x✝³ < 2;  x✝¹ : ℕ;  x✝ : x✝¹ < 2
  --> ⊢ ∑ i with spin 10 i = x✝³, ∑ j with spin 10 j = x✝¹ ∧ j ≠ i, rdm₂ w.ψ i j ((tp f) f').f ((tp g) g').f = ⟪((An x✝¹) f') (((An x✝³) f) w.Ψ), ((An x✝¹) g') (((An x✝³) g) w.Ψ)⟫
  exact (Fock.inner_destroy₂ _ _ w.pauli w.rapid f.rapid f'.rapid g.rapid g'.rapid).symm
theorem Γ_swap (f f' g g') : w.Γ2 (tp f f') (tp g g') = w.Γ2 (tp f' f) (tp g' g) := by
  simp only [Γ_def, aa f f', aa g g', inner_neg_neg]; /-> ⊢ ∑ s ∈ range 2, ∑ t ∈ range 2, ⟪((An t) f') (((An s) f) w.Ψ), ((An t) g') (((An s) g) w.Ψ)⟫ = ∑ x ∈ range 2, ∑ x_1 ∈ range 2, ⟪((An x) f') (((An x_1) f) w.Ψ), ((An x) g') (((An x_1) g) w.Ψ)⟫ -/ exact sum_comm

def R1 (q : Fn → ℝ) (Q : ℝ) : Prop := ∃ (q' : (Space → ℝ) → ℝ) (F : Fin 19 → ℝ), (∀ u : Fn, q' u.f = q u) ∧
  (∀ i, (Slice.one i).Lifts w.ψ q' (F i)) ∧ Q = ∑ i, F i
variable {w}
theorem R1.base (f g : Fn) : w.R1 (fun u => ov f u * ov g u) (w.γ f g) :=
  ⟨fun u => (∫ x, f.f x * u x) * ∫ x, g.f x * u x, _, fun _ => rfl, fun i => by
    --> ⊢ (Slice.one i).Lifts w.ψ (fun u => (∫ (x : Space), f.f x * u x) * ∫ (x : Space), g.f x * u x) (rdm₁ w.ψ i f.f g.f)
    simpa using (Slice.one i).lifts_overlaps (f := f.f) (g := g.f) w.rapid (by fun_prop) (by fun_prop), w.γ_rdm f g⟩
theorem R1.add {q r Q R} (h : w.R1 q Q) (k : w.R1 r R) : w.R1 (fun u => q u + r u) (Q + R) := by
  obtain ⟨a, A, h1, h2, rfl⟩ := h; obtain ⟨b, B, k1, k2, rfl⟩ := k
  --> a : (Space → ℝ) → ℝ;  A : Fin 19 → ℝ;  h1 : ∀ (u : Fn), a u.f = q u
  --> h2 : ∀ (i : Fin 19), (Slice.one i).Lifts w.ψ a (A i);  b : (Space → ℝ) → ℝ;  B : Fin 19 → ℝ
  --> k1 : ∀ (u : Fn), b u.f = r u;  k2 : ∀ (i : Fin 19), (Slice.one i).Lifts w.ψ b (B i)
  --> ⊢ w.R1 (fun u => q u + r u) (∑ i, A i + ∑ i, B i)
  exact ⟨_, _, fun u => by simp only [h1, k1], fun i => (h2 i).add (k2 i), sum_add_distrib.symm⟩
theorem R1.mul {q Q} (c : ℝ) (h : w.R1 q Q) : w.R1 (fun u => c * q u) (c * Q) := by
  obtain ⟨a, A, h1, h2, rfl⟩ := h
  --> a : (Space → ℝ) → ℝ;  A : Fin 19 → ℝ;  h1 : ∀ (u : Fn), a u.f = q u
  --> h2 : ∀ (i : Fin 19), (Slice.one i).Lifts w.ψ a (A i)  ⊢ w.R1 (fun u => c * q u) (c * ∑ i, A i)
  exact ⟨_, _, fun u => by simp only [h1], fun i => (h2 i).const_mul c, mul_sum ..⟩
theorem R1.sum {q : ℕ → Fn → ℝ} {Q : ℕ → ℝ} (n : ℕ) (h : ∀ i, w.R1 (q i) (Q i)) :
    w.R1 (fun u => ∑ i ∈ range n, q i u) (∑ i ∈ range n, Q i) := by
  induction n with
  --> ⊢ w.R1 (fun u => ∑ i ∈ range 0, q i u) (∑ i ∈ range 0, Q i)
  | zero => exact ⟨fun _ => 0, fun _ => 0, by simp, fun i => .zero, by simp⟩
  --> ih : w.R1 (fun u => ∑ i ∈ range n, q i u) (∑ i ∈ range n, Q i)
  --> ⊢ w.R1 (fun u => ∑ i ∈ range (n + 1), q i u) (∑ i ∈ range (n + 1), Q i)
  | succ n ih => simpa only [sum_range_succ] using ih.add (h n)
variable (w)

def pot (v : Space → ℝ) : ℝ := ∑ i, ∫ x, v (x i) * w.ψ x ^ 2
def kinE : ℝ := ∑ i, (∫ x, gradSqOf i w.ψ x) / 2
def ps (k : ℝ → ℝ) : ℝ := ∑ i, ∑ j ∈ Iio i, ∫ x, k ‖x i - x j‖ * w.ψ x ^ 2
def vn (L : List (ℝ × Space)) (y : Space) : ℝ := -(L.map fun n => n.1 / ‖y - n.2‖).sum
@[fun_prop] theorem vn_weight (L) : Weight (vn L) := by
  unfold vn
  induction L with
  | nil => simp; fun_prop
  | cons a L ih => simp only [List.map_cons, List.sum_cons, neg_add]; exact Weight.add (by fun_prop) ih

theorem energy_split (L) : (molecule 19 10 L).energy w.ψ = w.kinE + w.pot (vn L) + w.ps CK.k + nuclearRepulsion L := by
  have hψ := w.rapid
  --> hψ : Rapid w.ψ
  rw [energy_eq (regular_molecule _ _ _).weight w.test.trial]
  --> ⊢ ∑ i, (∫ (x : Config 19), gradSqOf i w.ψ x) / (2 * (molecule 19 10 L).mass i) + ∫ (x : Fin 19 → Space), (molecule 19 10 L).potential x * w.ψ x ^ 2 = …
  have e (x) : (molecule 19 10 L).potential x * w.ψ x ^ 2 = ∑ i, vn L (x i) * w.ψ x ^ 2 +
      ∑ i, ∑ j ∈ Iio i, 1 / ‖x i - x j‖ * w.ψ x ^ 2 + nuclearRepulsion L * w.ψ x ^ 2 := by
    simp only [molecule, coulomb, vn, ← sum_mul, sum_sub_distrib, sum_neg_distrib]; /-> ⊢ (∑ x_1, ∑ j < x_1, 1 / ‖x x_1 - x j‖ - ∑ x_1, (List.map (fun n => n.1 / ‖x x_1 - n.2‖) L).sum + nuclearRepulsion L) * w.ψ x ^ 2 = (-∑ x_1, (List.map (fun n => n.1 / ‖x x_1 - n.2‖) L).sum) * w.ψ x ^ 2 + (∑ i, ∑ i_1 < i, 1 / ‖x i - x i_1‖) * w.ψ x ^ 2 + nuclearRepulsion L * w.ψ x ^ 2 -/ ring
  simp only [e]
  --> ⊢ … + ∫ (x : Fin 19 → Space), ∑ i, vn L (x i) * w.ψ x ^ 2 + ∑ i, ∑ j < i, 1 / ‖x i - x j‖ * w.ψ x ^ 2 + nuclearRepulsion L * w.ψ x ^ 2 = …
  simp (disch := fun_prop) only [integral_add, integral_finsetSum]
  --> ⊢ … + (((∑ i, ∫ (a : Fin 19 → Space), vn L (a i) * w.ψ a ^ 2) + ∑ x, ∑ i < x, ∫ (a : Fin 19 → Space), 1 / ‖a x - a i‖ * w.ψ a ^ 2) + ∫ (a : Fin 19 → Space), nuclearRepulsion L * w.ψ a ^ 2) = …
  simp only [integral_const_mul, w.norm, molecule, kinE, pot, ps, CK, mul_one]; /-> ⊢ ∑ x, (∫ (x_1 : Config 19), gradSqOf x w.ψ x_1) / 2 + (… + nuclearRepulsion L) = ((∑ i, (∫ (x : Config 19), gradSqOf i w.ψ x) / 2 + ∑ i, ∫ (x : Config 19), vn L (x i) * w.ψ x ^ 2) + ∑ i, ∑ j < i, ∫ (x : Config 19), 1 / ‖x i - x j‖ * w.ψ x ^ 2) + nuclearRepulsion L -/ ring

def ofTest {u : Space → ℝ} (h : Test u) : Fn := Fn.mk u ⟨h.smooth, h.trial, fun k => by fun_prop⟩

theorem lift_one {q Q} (L) (J : Fn) (e : ℝ) (h : w.R1 q Q)
    (k : ∀ u : Fn, e * ov u u + q u ≤ kin u u + (∫ x, vn L x * u.f x ^ 2) + ov J (ml u u)) :
    19 * e + Q ≤ w.kinE + w.pot (vn L) + w.pot J.f := by
  obtain ⟨a, A, h1, h2, rfl⟩ := h
  --> a : (Space → ℝ) → ℝ;  A : Fin 19 → ℝ;  h1 : ∀ (u : Fn), a u.f = q u
  --> h2 : ∀ (i : Fin 19), (Slice.one i).Lifts w.ψ a (A i)
  --> ⊢ 19 * e + ∑ i, A i ≤ w.kinE + w.pot (vn L) + w.pot J.f
  have H (i : Fin 19) := ((((Slice.one i).lifts_sq w.rapid).const_mul e).add (h2 i)).le
    ((((lifts_gradSq w.test i (Weight.const 1)).div_const 2).add ((Slice.one i).lifts_mean w.rapid (vn_weight L))).add
      ((Slice.one i).lifts_mean (v := J.f) w.rapid (by fun_prop))) fun x => by
        --> i : Fin 19;  x : Config 19
        --> ⊢ ((e * ∫ (y : Space), (fun y => w.ψ ((Slice.one i).put x y)) y ^ 2) + a fun y => w.ψ ((Slice.one i).put x y)) ≤ ((∫ (y : Space), 1 * gradSq (fun y => w.ψ ((Slice.one i).put x y)) y) / 2 + ∫ (y : Space), vn L y * (fun y => w.ψ ((Slice.one i).put x y)) y ^ 2) + ∫ (y : Space), J.f y * (fun y => w.ψ ((Slice.one i).put x y)) y ^ 2
        have := k (ofTest ((Slice.one i).test w.test x))
        --> this : e * (ov (ofTest ⋯)) (ofTest ⋯) + q (ofTest ⋯) ≤ ((kin (ofTest ⋯)) (ofTest ⋯) + ∫ (x_1 : Space), vn L x_1 * (ofTest ⋯).f x_1 ^ 2) + (ov J) ((ml (ofTest ⋯)) (ofTest ⋯))
        rw [← h1, kin_self] at this
        --> this : e * (ov (ofTest ⋯)) (ofTest ⋯) + a (ofTest ⋯).f ≤ ((∫ (x_1 : Space), gradSq (ofTest ⋯).f x_1) / 2 + …) + (ov J) ((ml (ofTest ⋯)) (ofTest ⋯))
        simp only [ov_def, ml_f, ← sq, one_mul] at this ⊢
        --> this : (e * ∫ (x_1 : Space), (ofTest ⋯).f x_1 ^ 2) + a (ofTest ⋯).f ≤ … + ∫ (x_1 : Space), J.f x_1 * (ofTest ⋯).f x_1 ^ 2
        --> ⊢ ((e * ∫ (y : Space), w.ψ ((Slice.one i).put x y) ^ 2) + …) ≤ ((∫ (y : Space), …) / 2 + ∫ (y : Space), vn L y * w.ψ ((Slice.one i).put x y) ^ 2) + ∫ (y : Space), J.f y * w.ψ ((Slice.one i).put x y) ^ 2
        exact this
  --> H : ∀ (i : Fin 19), (e * ∫ (x : Config 19), w.ψ x ^ 2) + A i ≤ ((∫ (x : Config 19), 1 * gradSqOf i w.ψ x) / 2 + ∫ (x : Config 19), vn L ((Slice.one i).get x) * w.ψ x ^ 2) + ∫ (x : Config 19), J.f ((Slice.one i).get x) * w.ψ x ^ 2
  have := sum_le_sum (s := univ) fun i _ => H i
  --> this : ∑ i, ((e * ∫ (x : Config 19), w.ψ x ^ 2) + A i) ≤ ∑ i, (((∫ (x : Config 19), 1 * gradSqOf i w.ψ x) / 2 + ∫ (x : Config 19), vn L ((Slice.one i).get x) * w.ψ x ^ 2) + ∫ (x : Config 19), J.f ((Slice.one i).get x) * w.ψ x ^ 2)
  simp only [sum_add_distrib, w.norm, one_mul, mul_one, sum_const, card_univ, Fintype.card_fin, nsmul_eq_mul] at this
  --> this : ↑19 * e + ∑ x, A x ≤ (∑ x, (∫ (x_1 : Config 19), gradSqOf x w.ψ x_1) / 2 + ∑ x, ∫ (x_1 : Config 19), vn L ((Slice.one x).get x_1) * w.ψ x_1 ^ 2) + ∑ x, ∫ (x_1 : Config 19), J.f ((Slice.one x).get x_1) * w.ψ x_1 ^ 2
  exact this

theorem _root_.S.Ker.w2 (K : Ker) {n} (i j : Fin n) : Weight fun x : Config n => K.k ‖x i - x j‖ :=
  K.w.comp (Onto.pair i j)
theorem _root_.S.Ker.int (K : Ker) {n} (i j : Fin n) {f : Config n → ℝ} (hf : Rapid f) :
    Integrable fun x : Config n => K.k ‖x i - x j‖ * f x := ((K.w2 i j).mul_rapid hf).integrable
end St

def R2 (K : Ker) : Bil F2 := mkB (fun f g => ∫ x, K.k ‖x 0 - x 1‖ * (f.f x * g.f x))
  (fun f g => by simp only [mul_comm])
  (fun f g h => by
    --> ⊢ ∫ (x : Config 2), K.k ‖x 0 - x 1‖ * ((f + g).f x * h.f x) = (∫ (x : Config 2), K.k ‖x 0 - x 1‖ * (f.f x * h.f x)) + ∫ (x : Config 2), K.k ‖x 0 - x 1‖ * (g.f x * h.f x)
    simp only [F2.add_f, add_mul, mul_add]; /-> ⊢ ∫ (x : Config 2), K.k ‖x 0 - x 1‖ * (f.f x * h.f x) + K.k ‖x 0 - x 1‖ * (g.f x * h.f x) = … -/ exact integral_add (K.int _ _ (by fun_prop)) (K.int _ _ (by fun_prop)))
  (fun c f g => by simp only [F2.smul_f, smul_eq_mul, ← integral_const_mul]; congr 1; ext; /-> x✝ : Config 2  ⊢ K.k ‖x✝ 0 - x✝ 1‖ * (c * f.f x✝ * g.f x✝) = c * (K.k ‖x✝ 0 - x✝ 1‖ * (f.f x✝ * g.f x✝)) -/ ring)
theorem R2_def (K f g) : R2 K f g = ∫ x, K.k ‖x 0 - x 1‖ * (f.f x * g.f x) := rfl
theorem R2_comm (K f g) : R2 K f g = R2 K g f := by simp only [R2_def, mul_comm]
theorem R2_tp (K f g f' g') : R2 K (tp f g) (tp f' g') = inter K (ml f f') (ml g g') := by
  rw [inter_def, R2_def]
  --> ⊢ ∫ (x : Config 2), K.k ‖x 0 - x 1‖ * (((tp f) g).f x * ((tp f') g').f x) = ∫ (x : Space) (y : Space), ((ml f) f').f x * ((ml g) g').f y * K.k ‖x - y‖
  have := integral_prod _ (HermiteGaussian.integrable_pair K.w (ml f f').rapid (ml g g').rapid)
  --> this : ∫ (z : Space × Space), K.k ‖z.1 - z.2‖ * (((ml f) f').f z.1 * ((ml g) g').f z.2) ∂volume.prod volume = ∫ (x : Space) (y : Space), K.k ‖(x, y).1 - (x, y).2‖ * (((ml f) f').f (x, y).1 * ((ml g) g').f (x, y).2)
  have h2 := (volume_preserving_finTwoArrow Space).integral_comp'
    fun z : Space × Space => K.k ‖z.1 - z.2‖ * ((ml f f').f z.1 * (ml g g').f z.2)
  --> h2 : ∫ (x : Fin 2 → Space), K.k ‖(MeasurableEquiv.finTwoArrow x).1 - (MeasurableEquiv.finTwoArrow x).2‖ * (((ml f) f').f (MeasurableEquiv.finTwoArrow x).1 * ((ml g) g').f (MeasurableEquiv.finTwoArrow x).2) = ∫ (y : Space × Space), K.k ‖y.1 - y.2‖ * (((ml f) f').f y.1 * ((ml g) g').f y.2)
  convert h2.trans this using 3
  --> x✝ : Config 2
  --> ⊢ K.k ‖x✝ 0 - x✝ 1‖ * (((tp f) g).f x✝ * ((tp f') g').f x✝) = K.k ‖(MeasurableEquiv.finTwoArrow x✝).1 - (MeasurableEquiv.finTwoArrow x✝).2‖ * (((ml f) f').f (MeasurableEquiv.finTwoArrow x✝).1 * ((ml g) g').f (MeasurableEquiv.finTwoArrow x✝).2)
  · simp; left; /-> ⊢ f.f (x✝ 0) * g.f (x✝ 1) * (f'.f (x✝ 0) * g'.f (x✝ 1)) = f.f (x✝ 0) * f'.f (x✝ 0) * (g.f (x✝ 1) * g'.f (x✝ 1)) -/ ring
  --> x✝ : Space
  --> ⊢ ∫ (y : Space), ((ml f) f').f x✝ * ((ml g) g').f y * K.k ‖x✝ - y‖ = ∫ (y : Space), K.k ‖(x✝, y).1 - (x✝, y).2‖ * (((ml f) f').f (x✝, y).1 * ((ml g) g').f (x✝, y).2)
  · simp only [mul_comm]

theorem R2_sym (K) {T : Config 2 → Config 2} (hT : ∀ F : Config 2 → ℝ, ∫ x, F (T x) = ∫ x, F x)
    (hn : ∀ x, ‖T x 0 - T x 1‖ = ‖x 0 - x 1‖) {f f' g : F2} {σ : ℝ} (hf : ∀ x, f.f (T x) = f'.f x)
    (hg : ∀ x, g.f (T x) = σ * g.f x) : R2 K f g = σ * R2 K f' g := by
  rw [R2_def, R2_def, ← hT, ← integral_const_mul]; congr 1; ext x; rw [hn, hf, hg]; /-> x : Config 2  ⊢ K.k ‖x 0 - x 1‖ * (f'.f x * (σ * g.f x)) = σ * (K.k ‖x 0 - x 1‖ * (f'.f x * g.f x)) -/ ring

structure Ty (s p : ℕ) (f : F2) : Prop where
  sw : ∀ x, f.f ![x 1, x 0] = sg s * f.f x
  mi : ∀ x, f.f (fun i => mir (x i)) = sg p * f.f x

theorem Ty.swap {s p g} (h : Ty s p g) (K) {f f' : F2} (hf : ∀ x, f.f ![x 1, x 0] = f'.f x) :
    R2 K f g = sg s * R2 K f' g := by
  refine R2_sym K (T := fun x => ![x 1, x 0]) (fun F => ?_) (fun x => norm_sub_rev _ _) hf h.sw
  --> F : Config 2 → ℝ  ⊢ ∫ (x : Config 2), F ![x 1, x 0] = ∫ (x : Config 2), F x
  rw [← (volume_measurePreserving_piCongrLeft (fun _ : Fin 2 => Space) (Equiv.swap 0 1)).symm.integral_comp' F]
  --> ⊢ ∫ (x : Config 2), F ![x 1, x 0] = ∫ (x : Fin 2 → Space), F ((MeasurableEquiv.piCongrLeft (fun x => Space) (Equiv.swap 0 1)).symm x)
  congr 1; ext x; congr 1; funext i; /-> x : Config 2;  i : Fin (Nat.succ 1)  ⊢ ![x 1, x 0] i = (MeasurableEquiv.piCongrLeft (fun x => Space) (Equiv.swap 0 1)).symm x i -/ fin_cases i <;> rfl
theorem Ty.mirror {s p g} (h : Ty s p g) (K) {f f' : F2} (hf : ∀ x, f.f (fun i => mir (x i)) = f'.f x) :
    R2 K f g = sg p * R2 K f' g := by
  refine R2_sym K (T := fun x i => mir (x i)) (fun F => ?_) (fun x => by rw [← map_sub, mir.norm_map]) hf h.mi
  --> F : Config 2 → ℝ  ⊢ (∫ (x : Config 2), F fun i => mir (x i)) = ∫ (x : Config 2), F x
  exact MeasurePreserving.integral_comp' (f := MeasurableEquiv.piCongrRight fun _ : Fin 2 => mir.toMeasurableEquiv)
    (volume_preserving_pi fun _ => mir.measurePreserving) F
theorem Ty.orth {s p s' p' f g} (h : Ty s p f) (k : Ty s' p' g) (K) (e : s % 2 ≠ s' % 2 ∨ p % 2 ≠ p' % 2) :
    R2 K f g = 0 := by
  rcases e with e | e
  --> e : s % 2 ≠ s' % 2
  · have := k.swap K (f' := sg s • f) h.sw; lin at this; rw [← mul_assoc, sg_ne e.symm] at this; /-> this : ((R2 K) f) g = -1 * ((R2 K) f) g -/ linarith
  --> e : p % 2 ≠ p' % 2
  · have := k.mirror K (f' := sg p • f) h.mi; lin at this; rw [← mul_assoc, sg_ne e.symm] at this; linarith
theorem Ty.smul {s p f} (h : Ty s p f) (c : ℝ) : Ty s p (c • f) :=
  ⟨fun x => by simp only [F2.smul_f, h.sw]; ring, fun x => by simp only [F2.smul_f, h.mi]; ring⟩
theorem Ty.sum {ι s p} {t : Finset ι} {f : ι → F2} (h : ∀ i, Ty s p (f i)) : Ty s p (∑ i ∈ t, f i) :=
  ⟨fun x => by simp only [F2.sum_f, (h _).sw, mul_sum], fun x => by simp only [F2.sum_f, (h _).mi, mul_sum]⟩

theorem St.bazley (w : St) (K L : Ker) (hK : ∀ r > 0, 0 < K.k r ∧ 1 ≤ (1 / r - L.k r) * K.k r) (n : ℕ → ℕ)
    (F : ℕ → ℕ → ℕ → F2) (W : ℕ → ℕ → ℕ → ℕ → ℝ) (hF : ∀ s < 2, ∀ c < 2, ∀ i < n c, Ty s c (F s c i))
    (h : ∀ s < 2, ∀ c < 2, ∀ z : ℕ → ℝ, ∃ x : ℕ → ℝ, quad (n c) (W s c) z ≤
      2 * ∑ i ∈ range (n c), x i * z i - quad (n c) (fun i j => R2 K (F s c i) (F s c j)) x) :
    ∑ s ∈ range 2, ∑ c ∈ range 2, ∑ i ∈ range (n c), ∑ j ∈ range (n c), W s c i j * w.Γ2 (F s c i) (F s c j) ≤
      2 * (w.ps CK.k - w.ps L.k) := by
  let D : Ker := ⟨fun r => CK.k r - L.k r, CK.w.sub L.w⟩
  have key (u : Config 2 → ℝ) (hu : Rapid u) : ∑ s ∈ range 2, ∑ c ∈ range 2, ∑ i ∈ range (n c), ∑ j ∈ range (n c),
      W s c i j * ((∫ y, (F s c i).f y * u y) * ∫ y, (F s c j).f y * u y) ≤ ∫ y, D.k ‖y 0 - y 1‖ * u y ^ 2 := by
    let o : F2 →ₗ[ℝ] ℝ := ⟨⟨fun f => ∫ y, f.f y * u y, fun f g => by
      --> f g : F2
      --> ⊢ ∫ (y : Config 2), (f + g).f y * u y = (∫ (y : Config 2), f.f y * u y) + ∫ (y : Config 2), g.f y * u y
      simp (disch := fun_prop) only [F2.add_f, add_mul, integral_add]⟩, fun c f => by simp [mul_assoc, integral_const_mul]⟩
    have b (X : F2) : 2 * o X - R2 K X X ≤ ∫ y, D.k ‖y 0 - y 1‖ * u y ^ 2 := by
      show 2 * (∫ y, X.f y * u y) - _ ≤ _
      --> ⊢ (2 * ∫ (y : Config 2), X.f y * u y) - ((R2 K) X) X ≤ ∫ (y : Config 2), D.k ‖y 0 - y 1‖ * u y ^ 2
      rw [R2_def, ← integral_const_mul, ← integral_sub (by fun_prop) (K.int _ _ (by fun_prop))]
      --> ⊢ ∫ (a : Config 2), 2 * (X.f a * u a) - K.k ‖a 0 - a 1‖ * (X.f a * X.f a) ≤ …
      refine integral_mono_ae (Integrable.sub (by fun_prop) (K.int _ _ (by fun_prop))) (D.int _ _ (by fun_prop)) ?_
      --> ⊢ (fun a => 2 * (X.f a * u a) - K.k ‖a 0 - a 1‖ * (X.f a * X.f a)) ≤ᵐ[volume] fun y => D.k ‖y 0 - y 1‖ * u y ^ 2
      filter_upwards [ae_distinct] with y hy
      --> y : Config 2;  hy : ∀ (i j : Fin 2), i ≠ j → y i ≠ y j
      --> ⊢ 2 * (X.f y * u y) - K.k ‖y 0 - y 1‖ * (X.f y * X.f y) ≤ D.k ‖y 0 - y 1‖ * u y ^ 2
      obtain ⟨a, b⟩ := hK ‖y 0 - y 1‖ (by simpa [sub_eq_zero] using hy 0 1 (by decide))
      --> a : 0 < K.k ‖y 0 - y 1‖;  b : 1 ≤ (1 / ‖y 0 - y 1‖ - L.k ‖y 0 - y 1‖) * K.k ‖y 0 - y 1‖
      refine le_of_mul_le_mul_left ?_ a
      --> ⊢ K.k ‖y 0 - y 1‖ * (2 * (X.f y * u y) - K.k ‖y 0 - y 1‖ * (X.f y * X.f y)) ≤ K.k ‖y 0 - y 1‖ * (D.k ‖y 0 - y 1‖ * u y ^ 2)
      simp only [D, CK]
      --> ⊢ … ≤ K.k ‖y 0 - y 1‖ * ((1 / ‖y 0 - y 1‖ - L.k ‖y 0 - y 1‖) * u y ^ 2)
      nlinarith [sq_nonneg (u y - K.k ‖y 0 - y 1‖ * X.f y), mul_le_mul_of_nonneg_right b (sq_nonneg (u y))]
    have e (s) (hs : s < 2) (c) (hc : c < 2) : ∃ X, Ty s c X ∧ ∑ i ∈ range (n c), ∑ j ∈ range (n c),
        W s c i j * ((∫ y, (F s c i).f y * u y) * ∫ y, (F s c j).f y * u y) ≤ 2 * o X - R2 K X X := by
      obtain ⟨x, hx⟩ := h s hs c hc fun i => o (F s c i)
      --> x : ℕ → ℝ
      --> hx : (quad (n c) (W s c) fun i => o (F s c i)) ≤ 2 * ∑ i ∈ range (n c), x i * o (F s c i) - quad (n c) (fun i j => ((R2 K) (F s c i)) (F s c j)) x
      refine ⟨∑ i ∈ range (n c), x i • F s c i, ?_, le_of_eq_of_le ?_ (hx.trans_eq ?_)⟩
      --> ⊢ Ty s c (∑ i ∈ range (n c), x i • F s c i)
      · rw [sum_range]; /-> ⊢ Ty s c (∑ i, x ↑i • F s c ↑i) -/ exact Ty.sum fun i => (hF s hs c hc i i.2).smul _
      --> ⊢ … = quad (n c) (W s c) fun i => o (F s c i)
      · unfold quad; p1; p1; simp only [o, LinearMap.coe_mk, AddHom.coe_mk]; /-> x✝² : x✝³ < n c;  x✝ : x✝¹ < n c  ⊢ W s c x✝³ x✝¹ * ((∫ (y : Config 2), (F s c x✝³).f y * u y) * ∫ (y : Config 2), (F s c x✝¹).f y * u y) = (∫ (y : Config 2), (F s c x✝³).f y * u y) * W s c x✝³ x✝¹ * ∫ (y : Config 2), (F s c x✝¹).f y * u y -/ ring
      --> ⊢ 2 * ∑ i ∈ range (n c), x i * o (F s c i) - quad (n c) (fun i j => ((R2 K) (F s c i)) (F s c j)) x = 2 * o (∑ i ∈ range (n c), x i • F s c i) - ((R2 K) (∑ i ∈ range (n c), x i • F s c i)) (∑ i ∈ range (n c), x i • F s c i)
      · rw [bil_sum, map_sum]; simp only [map_smul]; /-> ⊢ … = 2 * ∑ x_1 ∈ range (n c), x x_1 • o (F s c x_1) - ∑ i ∈ range (n c), ∑ j ∈ range (n c), x i * ((R2 K) (F s c i)) (F s c j) * x j -/ rfl
    obtain ⟨A, tA, hA⟩ := e 0 (by omega) 0 (by omega); obtain ⟨B, tB, hB⟩ := e 0 (by omega) 1 (by omega)
    --> A : F2;  tA : Ty 0 0 A
    --> hA : ∑ i ∈ range (n 0), ∑ j ∈ range (n 0), W 0 0 i j * ((∫ (y : Config 2), (F 0 0 i).f y * u y) * ∫ (y : Config 2), (F 0 0 j).f y * u y) ≤ 2 * o A - ((R2 K) A) A
    --> B : F2;  tB : Ty 0 1 B
    --> hB : ∑ i ∈ range (n 1), ∑ j ∈ range (n 1), W 0 1 i j * ((∫ (y : Config 2), (F 0 1 i).f y * u y) * ∫ (y : Config 2), (F 0 1 j).f y * u y) ≤ 2 * o B - ((R2 K) B) B
    obtain ⟨C, tC, hC⟩ := e 1 (by omega) 0 (by omega); obtain ⟨E, tE, hE⟩ := e 1 (by omega) 1 (by omega)
    --> C : F2;  tC : Ty 1 0 C
    --> hC : ∑ i ∈ range (n 0), ∑ j ∈ range (n 0), W 1 0 i j * ((∫ (y : Config 2), (F 1 0 i).f y * u y) * ∫ (y : Config 2), (F 1 0 j).f y * u y) ≤ 2 * o C - ((R2 K) C) C
    --> E : F2;  tE : Ty 1 1 E
    --> hE : ∑ i ∈ range (n 1), ∑ j ∈ range (n 1), W 1 1 i j * ((∫ (y : Config 2), (F 1 1 i).f y * u y) * ∫ (y : Config 2), (F 1 1 j).f y * u y) ≤ 2 * o E - ((R2 K) E) E
    have := b (A + B + C + E); lin at this
    --> this : 2 * (o A + o B + o C + o E) - (((R2 K) A) A + ((R2 K) B) A + ((R2 K) C) A + ((R2 K) E) A + (((R2 K) A) B + ((R2 K) B) B + ((R2 K) C) B + ((R2 K) E) B) + (((R2 K) A) C + ((R2 K) B) C + ((R2 K) C) C + ((R2 K) E) C) + (((R2 K) A) E + ((R2 K) B) E + ((R2 K) C) E + ((R2 K) E) E)) ≤ ∫ (y : Config 2), D.k ‖y 0 - y 1‖ * u y ^ 2
    simp (disch := omega) only [tA.orth tB, tA.orth tC, tA.orth tE, tB.orth tA, tB.orth tC, tB.orth tE, tC.orth tA, tC.orth tB,
      tC.orth tE, tE.orth tA, tE.orth tB, tE.orth tC] at this
    --> this : 2 * (o A + o B + o C + o E) - (((R2 K) A) A + 0 + 0 + 0 + (0 + ((R2 K) B) B + 0 + 0) + (0 + 0 + ((R2 K) C) C + 0) + (0 + 0 + 0 + ((R2 K) E) E)) ≤ …
    simp only [sum2]; linarith
  have e : 2 * (w.ps CK.k - w.ps L.k) = ∑ i, ∑ j with j ≠ i, ∫ x, D.k ‖x i - x j‖ * w.ψ x ^ 2 := by
    rw [St.off_spin, ← sum_pairs_by_spin]; simp only [St.ps, ← sum_sub_distrib, mul_sum]
    --> ⊢ ∑ x, ∑ i < x, 2 * ((∫ (x_1 : Config 19), CK.k ‖x_1 x - x_1 i‖ * w.ψ x_1 ^ 2) - ∫ (x_1 : Config 19), L.k ‖x_1 x - x_1 i‖ * w.ψ x_1 ^ 2) = ∑ i, ∑ j < i, ((∫ (x : Config 19), D.k ‖x i - x j‖ * w.ψ x ^ 2) + ∫ (x : Config 19), D.k ‖x j - x i‖ * w.ψ x ^ 2)
    refine sum_congr rfl fun i _ => sum_congr rfl fun j _ => ?_
    --> i : Fin 19;  x✝¹ : i ∈ univ;  j : Fin 19;  x✝ : j ∈ Iio i
    --> ⊢ 2 * ((∫ (x : Config 19), CK.k ‖x i - x j‖ * w.ψ x ^ 2) - ∫ (x : Config 19), L.k ‖x i - x j‖ * w.ψ x ^ 2) = … + …
    rw [← integral_sub (CK.int _ _ (by fun_prop)) (L.int _ _ (by fun_prop)), two_mul]
    --> ⊢ (∫ (a : Config 19), CK.k ‖a i - a j‖ * w.ψ a ^ 2 - L.k ‖a i - a j‖ * w.ψ a ^ 2) + ∫ (a : Config 19), CK.k ‖a i - a j‖ * w.ψ a ^ 2 - L.k ‖a i - a j‖ * w.ψ a ^ 2 = …
    congr 2 <;> ext x <;> simp only [D, sub_mul]; /-> x : Config 19  ⊢ CK.k ‖x i - x j‖ * w.ψ x ^ 2 - L.k ‖x i - x j‖ * w.ψ x ^ 2 = CK.k ‖x j - x i‖ * w.ψ x ^ 2 - L.k ‖x j - x i‖ * w.ψ x ^ 2 -/ rw [norm_sub_rev]
  rw [e]
  --> ⊢ … ≤ ∑ i, ∑ j with j ≠ i, ∫ (x : Config 19), D.k ‖x i - x j‖ * w.ψ x ^ 2
  refine le_of_eq_of_le ?_ (sum_le_sum (f := fun a => ∑ b with b ≠ a, ∑ s ∈ range 2, ∑ c ∈ range 2, ∑ i ∈ range (n c),
    ∑ j ∈ range (n c), W s c i j * rdm₂ w.ψ a b (F s c i).f (F s c j).f) fun a _ => sum_le_sum fun b hb => ?_)
  --> ⊢ … = ∑ i, ∑ b with b ≠ i, ∑ s ∈ range 2, ∑ c ∈ range 2, ∑ i_1 ∈ range (n c), ∑ j ∈ range (n c), W s c i_1 j * rdm₂ w.ψ i b (F s c i_1).f (F s c j).f
  · symm; simp only [St.Γ2_def, sum_sigma' univ, mul_sum]; p2; p2; p2; p2; /-> x✝⁷ : ℕ;  x✝⁶ : x✝⁷ < 2;  x✝⁵ : ℕ;  x✝⁴ : x✝⁵ < 2;  x✝³ : ℕ;  x✝² : x✝³ < n x✝⁵;  x✝¹ : ℕ;  x✝ : x✝¹ < n x✝⁵  ⊢ ∑ a ∈ univ.sigma fun a => {b | b ≠ a}, W x✝⁷ x✝⁵ x✝³ x✝¹ * rdm₂ w.ψ a.fst a.snd (F x✝⁷ x✝⁵ x✝³).f (F x✝⁷ x✝⁵ x✝¹).f = ∑ i ∈ univ.sigma fun a => {b | b ≠ a}, W x✝⁷ x✝⁵ x✝³ x✝¹ * rdm₂ w.ψ i.fst i.snd (F x✝⁷ x✝⁵ x✝³).f (F x✝⁷ x✝⁵ x✝¹).f -/ rfl
  --> a : Fin 19;  x✝ : a ∈ univ;  b : Fin 19;  hb : b ∈ {b | b ≠ a}
  --> ⊢ ∑ s ∈ range 2, ∑ c ∈ range 2, ∑ i ∈ range (n c), ∑ j ∈ range (n c), W s c i j * rdm₂ w.ψ a b (F s c i).f (F s c j).f ≤ ∫ (x : Config 19), D.k ‖x a - x b‖ * w.ψ x ^ 2
  · let T := Slice.several ![a, b] (Slice.injective_pair (mem_filter.1 hb).2.symm)
    have := (Slice.Lifts.sum (range 2) fun s _ => Slice.Lifts.sum (range 2) fun c _ => Slice.Lifts.sum (range (n c)) fun i _ =>
      Slice.Lifts.sum (range (n c)) fun j _ => (T.lifts_overlaps (f := (F s c i).f) (g := (F s c j).f) w.rapid (by fun_prop)
      (by fun_prop)).const_mul (W s c i j)).le (T.lifts_mean w.rapid (D.w2 0 1)) fun x => key _ (T.test w.test x).rapid
    --> this : ∑ a ∈ range 2, ∑ a_1 ∈ range 2, ∑ a_2 ∈ range (n a_1), ∑ a_3 ∈ range (n a_1), W a a_1 a_2 a_3 * T.rdm w.ψ (F a a_1 a_2).f (F a a_1 a_3).f ≤ ∫ (x : Config 19), D.k ‖T.get x 0 - T.get x 1‖ * w.ψ x ^ 2
    simp only [T, Slice.pair_rdm] at this
    --> this : ∑ x ∈ range 2, ∑ x_1 ∈ range 2, ∑ x_2 ∈ range (n x_1), ∑ x_3 ∈ range (n x_1), W x x_1 x_2 x_3 * rdm₂ w.ψ a b (F x x_1 x_2).f (F x x_1 x_3).f ≤ ∫ (x : Config 19), D.k ‖(Slice.several ![a, b] ⋯).get x 0 - (Slice.several ![a, b] ⋯).get x 1‖ * w.ψ x ^ 2
    exact this

namespace St
variable (w : St)
def E (p q : Fn) : Fock := ∑ s ∈ range 2, Cr s q (An s p w.Ψ)
theorem E_E (p q r s : Fn) : ⟪w.E p q, w.E r s⟫ = ov q s * w.γ p r + w.Γ2 (tp p s) (tp q r) := by
  simp only [E, γ_def, Γ_def]; isimp; simp only [aa r q, inner_neg_right, ov_comm s q]; ring
theorem E_Ψ (p q : Fn) : ⟪w.E p q, w.Ψ⟫ = w.γ p q := by simp only [E, γ_def]; /-> ⊢ ⟪∑ s ∈ range 2, ((Cr s) q) (((An s) p) w.Ψ), w.Ψ⟫ = ∑ s ∈ range 2, ⟪((An s) p) w.Ψ, ((An s) q) w.Ψ⟫ -/ isimp
theorem Ψ_E (p q : Fn) : ⟪w.Ψ, w.E p q⟫ = w.γ p q := by rw [real_inner_comm, E_Ψ]

theorem uncertain (f : Fn) (c : ℝ) (M : ℕ) (φ : ℕ → Fn) (R : ℕ → ℕ → ℝ) (hR : ∀ p < M, ∀ q < M, R p q = -R q p) :
    0 ≤ (∫ x, (∑ i, f.f (x i) - c) ^ 2 * w.ψ x ^ 2) + 2 * ∑ p ∈ range M, ∑ q ∈ range M, R p q * w.γ (φ p) (ml f (φ q)) +
      ∑ p ∈ range M, ∑ q ∈ range M, ∑ r ∈ range M, ∑ s ∈ range M, R p q * R r s * ⟪w.E (φ p) (φ q), w.E (φ r) (φ s)⟫ := by
  obtain ⟨C, hC⟩ := f.rapid.decay 0
  --> C : ℝ;  hC : ∀ (x : Space), (1 + ‖x‖) ^ 0 * |f.f x| ≤ C
  simp only [pow_zero, one_mul] at hC
  --> hC : ∀ (x : Space), |f.f x| ≤ C
  have hm := f.rapid.measurable; have hψ := w.rapid; have hs := f.rapid.slow
  --> hm : Measurable f.f;  hψ : Rapid w.ψ;  hs : Slow f.f
  obtain ⟨N, hN⟩ : ∃ N, N = Fock.number 0 f.f + Fock.number 1 f.f - c • 1 := ⟨_, rfl⟩
  have sy (v u : Fock) : ⟪N v, u⟫ = ⟪v, N u⟫ := by
    simp [hN, inner_add_left, inner_add_right, inner_sub_left, inner_sub_right, real_inner_smul_left, real_inner_smul_right,
      Fock.inner_number _ _ _ hm hC]
  have co (s) (hs : s < 2) (g : Fn) (v : Fock) : An s g (N v) = N (An s g v) + An s (ml f g) v := by
    interval_cases s <;> simp [hN, An, Fock.number_destroy _ _ _ g.rapid hm hC] <;> abel
  have var : ⟪N w.Ψ, N w.Ψ⟫ = ∫ x, (∑ i, f.f (x i) - c) ^ 2 * w.ψ x ^ 2 := by
    let g (k : Fin 3) (x : Config 19) : ℝ := ![∑ i with spin 10 i = 0, f.f (x i), ∑ i with spin 10 i = 1, f.f (x i), -c] k * w.ψ x
    have hg (k) : Rapid (g k) := by fin_cases k <;> simp [g] <;> fun_prop
    have inv (s) (i j : Fin 19) (h : i.val < 10 ↔ j.val < 10) (x : Config 19) :
        ∑ k with spin 10 k = s, f.f ((x ∘ Equiv.swap i j) k) = ∑ k with spin 10 k = s, f.f (x k) := by
      refine sum_equiv (Equiv.swap i j) (fun k => ?_) fun _ _ => rfl
      --> k : Fin 19  ⊢ k ∈ {k | spin 10 k = s} ↔ (Equiv.swap i j) k ∈ {k | spin 10 k = s}
      simp only [mem_filter_univ, spin, Equiv.swap_apply_def]; /-> ⊢ k ∈ {k | (if ↑k < 10 then 0 else 1) = s} ↔ (if k = i then j else if k = j then i else k) ∈ {k | (if ↑k < 10 then 0 else 1) = s} -/ grind
    have hp (k) : Pauli 10 (g k) := fun i j h1 h2 x => by simp only [g, inv _ i j h2, w.pauli i j h1 h2 x, mul_neg]
    have : N w.Ψ = ∑ k, Fock.embed 10 (g k) := by
      simp only [Fin.sum_univ_three, g, Matrix.cons_val, ← Fock.number_embed _ hψ hm hC, Fock.embed_smul hψ]
      --> ⊢ N w.Ψ = (Fock.number 0 f.f) (Fock.embed 10 w.ψ) + (Fock.number 1 f.f) (Fock.embed 10 w.ψ) + -c • Fock.embed 10 w.ψ
      simp [hN, Ψ, sub_eq_add_neg]
    rw [this, sum_inner]; simp only [inner_sum, Fock.inner_embed (hp _) (hg _) (hg _)]
    --> ⊢ ∑ x, ∑ x_1, ∫ (x_2 : Config 19), g x x_2 * g x_1 x_2 = ∫ (x : Config 19), (∑ i, f.f (x i) - c) ^ 2 * w.ψ x ^ 2
    have := integral_sum_mul_sum (μ := volume) (u := g) (w := g) univ univ (fun _ => 1) (fun _ => 1) fun i _ j _ => by
      --> i : Fin 3;  x✝¹ : i ∈ univ;  j : Fin 3;  x✝ : j ∈ univ  ⊢ Integrable (fun x => g i x * g j x) volume
      have := hg i; have := hg j; /-> this✝ : Rapid (g i);  this : Rapid (g j) -/ fun_prop
    --> this : ∫ (x : Config 19), (∑ i, 1 * g i x) * ∑ j, 1 * g j x = ∑ i, ∑ j, (1 * ∫ (x : Config 19), g i x * g j x) * 1
    simp only [one_mul, mul_one] at this
    --> this : ∫ (x : Config 19), (∑ x_1, g x_1 x) * ∑ x_1, g x_1 x = ∑ x, ∑ x_1, ∫ (x_2 : Config 19), g x x_2 * g x_1 x_2
    rw [← this]; congr 1; ext x
    --> x : Config 19  ⊢ (∑ x_1, g x_1 x) * ∑ x_1, g x_1 x = (∑ i, f.f (x i) - c) ^ 2 * w.ψ x ^ 2
    rw [sum_by_spin 10 fun i => f.f (x i), sum2]; simp only [Fin.sum_univ_three, g, Matrix.cons_val]; /-> ⊢ ((∑ i with spin 10 i = 0, f.f (x i)) * w.ψ x + (∑ i with spin 10 i = 1, f.f (x i)) * w.ψ x + -c * w.ψ x) * ((∑ i with spin 10 i = 0, f.f (x i)) * w.ψ x + (∑ i with spin 10 i = 1, f.f (x i)) * w.ψ x + -c * w.ψ x) = (∑ i with spin 10 i = 0, f.f (x i) + ∑ i with spin 10 i = 1, f.f (x i) - c) ^ 2 * w.ψ x ^ 2 -/ ring
  have e (p q : Fn) : ⟪w.E p q, N w.Ψ⟫ - w.γ p (ml f q) = ∑ s ∈ range 2, ⟪An s p w.Ψ, N (An s q w.Ψ)⟫ := by
    rw [E, sum_inner, γ_def, ← sum_sub_distrib]; refine sc fun s hs => ?_
    --> s : ℕ;  hs : s < 2
    --> ⊢ ⟪((Cr s) q) (((An s) p) w.Ψ), N w.Ψ⟫ - ⟪((An s) p) w.Ψ, ((An s) ((ml f) q)) w.Ψ⟫ = …
    rw [icl, co s hs, inner_add_right]; /-> ⊢ … + ⟪((An s) p) w.Ψ, ((An s) ((ml f) q)) w.Ψ⟫ - ⟪((An s) p) w.Ψ, ((An s) ((ml f) q)) w.Ψ⟫ = ⟪((An s) p) w.Ψ, N (((An s) q) w.Ψ)⟫ -/ ring
  have z : ∑ p ∈ range M, ∑ q ∈ range M, R p q * (⟪w.E (φ p) (φ q), N w.Ψ⟫ - w.γ (φ p) (ml f (φ q))) = 0 := by
    rw [← CharZero.eq_neg_self_iff]; simp only [← sum_neg_distrib]
    --> ⊢ … = ∑ x ∈ range M, ∑ x_1 ∈ range M, -(R x x_1 * (⟪w.E (φ x) (φ x_1), N w.Ψ⟫ - (w.γ (φ x)) ((ml f) (φ x_1))))
    refine pull2.trans (sc fun p hp => sc fun q hq => ?_)
    --> p : ℕ;  hp : p < M;  q : ℕ;  hq : q < M
    --> ⊢ R q p * (⟪w.E (φ q) (φ p), N w.Ψ⟫ - (w.γ (φ q)) ((ml f) (φ p))) = -(R p q * …)
    rw [hR q hq p hp, e, e, neg_mul]; congr 2; p1; /-> x✝ : x✝¹ < 2  ⊢ ⟪((An x✝¹) (φ q)) w.Ψ, N (((An x✝¹) (φ p)) w.Ψ)⟫ = ⟪((An x✝¹) (φ p)) w.Ψ, N (((An x✝¹) (φ q)) w.Ψ)⟫ -/ rw [← sy, real_inner_comm]
  have := real_inner_self_nonneg (x := ∑ p ∈ range M, ∑ q ∈ range M, R p q • w.E (φ p) (φ q) + N w.Ψ)
  --> this : 0 ≤ ⟪∑ p ∈ range M, ∑ q ∈ range M, R p q • w.E (φ p) (φ q) + N w.Ψ, ∑ p ∈ range M, ∑ q ∈ range M, R p q • w.E (φ p) (φ q) + N w.Ψ⟫
  rw [real_inner_add_add_self, var] at this
  --> this : 0 ≤ ⟪…, …⟫ + 2 * ⟪∑ p ∈ range M, ∑ q ∈ range M, R p q • w.E (φ p) (φ q), N w.Ψ⟫ + ∫ (x : Config 19), (∑ i, f.f (x i) - c) ^ 2 * w.ψ x ^ 2
  simp only [sum_inner, real_inner_smul_left] at this
  --> this : 0 ≤ ∑ x ∈ range M, ∑ x_1 ∈ range M, R x x_1 * ⟪w.E (φ x) (φ x_1), …⟫ + 2 * ∑ x ∈ range M, ∑ x_1 ∈ range M, R x x_1 * ⟪w.E (φ x) (φ x_1), N w.Ψ⟫ + …
  simp only [inner_sum, real_inner_smul_right, mul_sum _ _ (R _ _), ← mul_assoc] at this
  --> this : 0 ≤ ∑ x ∈ range M, ∑ x_1 ∈ range M, ∑ x_2 ∈ range M, ∑ x_3 ∈ range M, R x x_1 * R x_2 x_3 * ⟪w.E (φ x) (φ x_1), w.E (φ x_2) (φ x_3)⟫ + … + …
  simp only [mul_sub, sum_sub_distrib] at z
  --> z : ∑ x ∈ range M, ∑ x_1 ∈ range M, R x x_1 * ⟪w.E (φ x) (φ x_1), N w.Ψ⟫ - ∑ x ∈ range M, ∑ x_1 ∈ range M, R x x_1 * (w.γ (φ x)) ((ml f) (φ x_1)) = 0
  linarith

theorem long (L : Ker) (J : Fn) (n : ℕ) (f : ℕ → Fn) (c : ℕ → ℝ) (D : ℝ)
    (h : ∀ x : Config 19, ∑ i, J.f (x i) + (∑ m ∈ range n, (∑ i, (f m).f (x i) - c m) ^ 2) / 2 - D ≤
      ∑ i, ∑ j ∈ Iio i, L.k ‖x i - x j‖) :
    w.pot J.f + (∑ m ∈ range n, ∫ x, (∑ i, (f m).f (x i) - c m) ^ 2 * w.ψ x ^ 2) / 2 - D ≤ w.ps L.k := by
  have hψ := w.rapid; have hJ := J.rapid.slow; have hf (m) := (f m).rapid.slow
  --> hψ : Rapid w.ψ;  hJ : Slow J.f;  hf : ∀ (m : ℕ), Slow (f m).f
  have i1 (i j : Fin 19) := L.int i j (f := fun x => w.ψ x ^ 2) (by fun_prop)
  --> i1 : ∀ (i j : Fin 19), Integrable (fun x => L.k ‖x i - x j‖ * w.ψ x ^ 2) volume
  have : ∫ x, (∑ i, J.f (x i) * w.ψ x ^ 2 + (∑ m ∈ range n, (∑ i, (f m).f (x i) - c m) ^ 2 * w.ψ x ^ 2) / 2 - D * w.ψ x ^ 2) ≤
      ∫ x, ∑ i, ∑ j ∈ Iio i, L.k ‖x i - x j‖ * w.ψ x ^ 2 :=
    integral_mono (by fun_prop) (integrable_finsetSum _ fun i _ => integrable_finsetSum _ fun j _ => i1 i j) fun x => by
      --> x : Config 19
      --> ⊢ ∑ i, J.f (x i) * w.ψ x ^ 2 + (∑ m ∈ range n, …) / 2 - D * w.ψ x ^ 2 ≤ ∑ i, ∑ j < i, L.k ‖x i - x j‖ * w.ψ x ^ 2
      simp only [← sum_mul]; /-> ⊢ (∑ i, J.f (x i)) * w.ψ x ^ 2 + (∑ i ∈ range n, (∑ i_1, (f i).f (x i_1) - c i) ^ 2) * w.ψ x ^ 2 / 2 - D * w.ψ x ^ 2 ≤ (∑ i, ∑ i_1 < i, L.k ‖x i - x i_1‖) * w.ψ x ^ 2 -/ linear_combination (w.ψ x ^ 2) * h x
  rw [integral_finsetSum _ fun i _ => integrable_finsetSum _ fun j _ => i1 i j] at this
  --> this : … ≤ ∑ i, ∫ (a : Config 19), ∑ i_1 < i, L.k ‖a i - a i_1‖ * w.ψ a ^ 2
  simp only [integral_finsetSum _ fun j _ => i1 _ j] at this
  --> this : … ≤ ∑ x, ∑ i < x, ∫ (a : Config 19), L.k ‖a x - a i‖ * w.ψ a ^ 2
  simp (disch := fun_prop) only [integral_add, integral_sub, integral_div, integral_finsetSum] at this
  --> this : (∑ i, ∫ (a : Config 19), J.f (a i) * w.ψ a ^ 2) + (∑ i ∈ range n, ∫ (a : Config 19), (∑ i_1, (f i).f (a i_1) - c i) ^ 2 * w.ψ a ^ 2) / 2 - ∫ (a : Config 19), D * w.ψ a ^ 2 ≤ …
  rwa [integral_const_mul, w.norm, mul_one] at this

end St
end S
end
end

-- Module Tier
section
noncomputable section
namespace S
open QM Finset Numerics
open scoped RealInnerProductSpace

theorem sum_dl2 {n p : ℕ} (h : p < n) (f : ℕ → ℝ) : ∑ q ∈ range n, dl q p * f q = f p := by simp [dl, h]
def ip : Bil Fock := innerₗ Fock
theorem ip_def (v u : Fock) : ip v u = ⟪v, u⟫ := rfl

def KS (n : ℕ) (K F : ℕ → ℕ → ℝ) : ℝ := ∑ i ∈ range n, ∑ j ∈ range n, K i j * F i j
section
variable {n : ℕ} {K F G : ℕ → ℕ → ℝ}
theorem KS_add : KS n K (fun i j => F i j + G i j) = KS n K F + KS n K G := by simp [KS, mul_add, sum_add_distrib]
theorem KS_sub : KS n K (fun i j => F i j - G i j) = KS n K F - KS n K G := by simp [KS, mul_sub]
theorem KS_mul (c : ℝ) : KS n K (fun i j => c * F i j) = c * KS n K F := by simp [KS, mul_sum, mul_left_comm]
theorem KS_mul' (c : ℝ) : KS n K (fun i j => F i j * c) = KS n K F * c := by simp [KS, sum_mul, mul_assoc]
theorem KS_sum {ι} (s : Finset ι) (F : ι → ℕ → ℕ → ℝ) : KS n K (fun i j => ∑ a ∈ s, F a i j) = ∑ a ∈ s, KS n K (F a) := by
  simp only [KS, mul_sum]; exact pull3
theorem KS_congr (h : ∀ i j, F i j = G i j) : KS n K F = KS n K G := congrArg _ (funext₂ h)
theorem KS_inner (h : psd n K) (v : ℕ → Fock) : 0 ≤ KS n K fun i j => ⟪v i, v j⟫ := Fock.sum_inner_nonneg h v

def kk {E : Type*} [AddCommGroup E] [Module ℝ E] (n : ℕ) (K : ℕ → ℕ → ℝ) (B : Bil E) : Bil (ℕ → E) :=
  LinearMap.mk₂ ℝ (fun v u => KS n K fun i j => B (v i) (u j)) (fun _ _ _ => by simp [KS_add])
    (fun _ _ _ => by simp [KS_mul]) (fun _ _ _ => by simp [KS_add]) (fun _ _ _ => by simp [KS_mul])
theorem kk_def {E : Type*} [AddCommGroup E] [Module ℝ E] (B : Bil E) (v u) :
  kk n K B v u = KS n K fun i j => B (v i) (u j) := rfl
theorem kk_pos {E : Type*} [AddCommGroup E] [Module ℝ E] {B : Bil E} (hs : ∀ i j, K i j = K j i)
    (hB : ∀ f g, B f g = B g f) (h : ∀ v, 0 ≤ kk n K B v v) : Pos (kk n K B) :=
  ⟨fun v u => by simp only [kk_def, KS]; p2; p1; rw [hs, hB], h⟩
end

def Orth (M : ℕ) (φ : ℕ → Fn) : Prop := ∀ p < M, ∀ q < M, ov (φ p) (φ q) = dl p q

namespace St
variable (w : St)
def th (s : ℕ) (p q u : Fn) (m : ℝ) : Fock := ∑ t ∈ range 2, Cr t u (An t q (An s p w.Ψ)) - m • An s p w.Ψ
def td (s : ℕ) (p q u : Fn) (m : ℝ) : Fock := Cr s p (w.E u q - m • w.Ψ)
def b1 (s k : ℕ) (q u : Fn) (m : ℝ) : Fock := dl k s • (w.E u q - m • w.Ψ)
def b2 (s k : ℕ) (p u : Fn) : Fock := Cr s p (An k u w.Ψ)

theorem icc (s t f g) (v u : Fock) : ⟪Cr s f v, Cr t g u⟫ = dl s t * ov f g * ⟪v, u⟫ - ⟪An t g v, An s f u⟫ := by
  rw [icl, ac, inner_sub_right, real_inner_smul_right, icr]

theorem mono (p q u p' q' u' : Fn) (m m' : ℝ) :
    ∑ s ∈ range 2, (⟪w.th s p q u m, w.th s p' q' u' m'⟫ + ⟪w.td s p q u m, w.td s p' q' u' m'⟫ -
      ∑ k ∈ range 2, (ov p p' * ⟪w.b1 s k q u m, w.b1 s k q' u' m'⟫ - ov p q' * ⟪w.b1 s k q u m, w.b2 s k p' u'⟫ -
        ov q p' * ⟪w.b2 s k p u, w.b1 s k q' u' m'⟫ + ov q q' * ⟪w.b2 s k p u, w.b2 s k p' u'⟫)) =
    ov u u' * w.Γ2 (tp p q) (tp p' q') - (2 * ov p p' * ov q q' - ov p q' * ov q p') * w.γ u u' := by
  simp only [th, td, b1, b2, E, γ_def, Γ_def]; isimp
  simp only [aa q u', aa p u', aa q' u, aa p' u, aa u' q', aa u' p', aa u p, aa u q, aa p q, aa p' q', map_neg,
    inner_neg_left, inner_neg_right, ov_comm p' p, ov_comm p' q, ov_comm q' p, ov_comm q' q, ov_comm u' u, w.one]
  simp only [real_inner_comm (An _ u (An _ p' w.Ψ)), real_inner_comm (An _ u (An _ q' w.Ψ)),
    real_inner_comm (An _ u (An _ q' (An _ p' w.Ψ))), real_inner_comm (An _ u w.Ψ), real_inner_comm (An _ p w.Ψ) (An _ p' w.Ψ),
    real_inner_comm (An _ u' (An _ p w.Ψ)) (An _ q' (An _ p' w.Ψ))]
  ring

def be (ty s k : ℕ) (q u : Fn) : Fock := w.b1 s k q u 0 - sg ty • w.b2 s k q u

theorem be_le {n K} (hK : psd n K) (ty : ℕ) (q : Fn) (hq : ov q q = 1) (u : ℕ → Fn) :
    ∑ s ∈ range 2, ∑ k ∈ range 2, kk n K ip (fun a => w.be ty s k q (u a)) (fun a => w.be ty s k q (u a)) ≤
      om1 ty * kk n K w.γ u u := by
  have h1 (s k) := KS_inner hK fun a => An s q (An k (u a) w.Ψ)
  --> h1 : ∀ (s k : ℕ), 0 ≤ KS n K fun i j => ⟪((An s) q) (((An k) (u i)) w.Ψ), ((An s) q) (((An k) (u j)) w.Ψ)⟫
  have h2 := KS_inner hK fun a => w.b2 0 0 q (u a) - w.b2 1 1 q (u a)
  --> h2 : 0 ≤ KS n K fun i j => ⟪w.b2 0 0 q (u i) - w.b2 1 1 q (u i), w.b2 0 0 q (u j) - w.b2 1 1 q (u j)⟫
  simp only [kk_def, ip_def, be, b1, b2, E, γ_def, om1, sum2, dl_self, dl01, dl10, zero_smul, one_smul, sub_zero, zero_sub,
    inner_neg_left, inner_neg_right, inner_add_left, inner_add_right, inner_sub_left, inner_sub_right, real_inner_smul_left,
    real_inner_smul_right, neg_neg, KS_add, KS_sub, KS_mul] at h2 ⊢
  --> h2 : 0 ≤ ((KS n K fun i j => ⟪((Cr 0) q) (((An 0) (u i)) w.Ψ), ((Cr 0) q) (((An 0) (u j)) w.Ψ)⟫) - KS n K fun i j => ⟪((Cr 1) q) (((An 1) (u i)) w.Ψ), ((Cr 0) q) (((An 0) (u j)) w.Ψ)⟫) - ((KS n K fun i j => ⟪((Cr 0) q) (((An 0) (u i)) w.Ψ), ((Cr 1) q) (((An 1) (u j)) w.Ψ)⟫) - KS n K fun i j => ⟪((Cr 1) q) (((An 1) (u i)) w.Ψ), ((Cr 1) q) (((An 1) (u j)) w.Ψ)⟫)
  --> ⊢ (long)
  have e (s) (v v' : Fock) : ⟪Cr s q v, Cr s q v'⟫ = ⟪v, v'⟫ - ⟪An s q v, An s q v'⟫ := by simp [icc, hq]
  simp only [e, KS_sub] at h2 ⊢
  --> h2 : 0 ≤ (((KS n K fun i j => ⟪((An 0) (u i)) w.Ψ, ((An 0) (u j)) w.Ψ⟫) - KS n K fun i j => ⟪((An 0) q) (((An 0) (u i)) w.Ψ), ((An 0) q) (((An 0) (u j)) w.Ψ)⟫) - …) - (… - ((KS n K fun i j => ⟪((An 1) (u i)) w.Ψ, ((An 1) (u j)) w.Ψ⟫) - KS n K fun i j => ⟪((An 1) q) (((An 1) (u i)) w.Ψ), ((An 1) q) (((An 1) (u j)) w.Ψ)⟫))
  --> ⊢ (long)
  rcases sg_cases ty with h | h <;> rw [h] <;> linarith [h1 0 0, h1 0 1, h1 1 0, h1 1 1]

def Gc (p q r s : Fn) (d e : ℝ) : ℝ := ⟪w.E p q - d • w.Ψ, w.E r s - e • w.Ψ⟫
theorem Gc_eq (p q r s d e) : w.Gc p q r s d e =
    ov q s * w.γ p r + w.Γ2 (tp p s) (tp q r) - e * w.γ p q - d * w.γ r s + d * e := by
  simp only [Gc, inner_sub_left, inner_sub_right, real_inner_smul_left, real_inner_smul_right, E_E, E_Ψ, Ψ_E, one]; /-> ⊢ … - d * (w.γ r) s - (e * (w.γ p) q - e * (d * 1)) = (ov q) s * (w.γ p) r + (w.Γ2 ((tp p) s)) ((tp q) r) - e * (w.γ p) q - d * (w.γ r) s + d * e -/ ring
def tv (s k : ℕ) (p q : Fn) : Fock := (dl k s / 2) • w.E p q - w.b2 s k q p
def Tr (p q r t : Fn) : ℝ := ∑ s ∈ range 2, ∑ k ∈ range 2, ⟪w.tv s k p q, w.tv s k r t⟫
theorem Tr_eq (p q r s) : w.Tr p q r s =
    3 / 2 * ov q s * w.γ p r - w.Γ2 (tp p s) (tp r q) - w.Γ2 (tp p s) (tp q r) / 2 := by
  simp only [Tr, tv, b2, E, γ_def, Γ_def]; isimp; simp only [aa r q, inner_neg_right, ov_comm s q]; ring

theorem act_mono (p q r t : Fn) (d e x y x' y' : ℝ) : ∑ s ∈ range 2, ∑ k ∈ range 2,
    ⟪x • w.b1 s k q p d + y • w.tv s k p q, x' • w.b1 s k t r e + y' • w.tv s k r t⟫ =
      x * x' * (2 * w.Gc p q r t d e) + y * y' * w.Tr p q r t := by
  simp only [Gc, Tr, tv, b1, b2, E, sum2, dl_self, dl01, dl10, inner_add_left, inner_add_right, inner_sub_left, inner_sub_right,
    real_inner_smul_left, real_inner_smul_right]
  ring

variable (M : ℕ) (φ : ℕ → Fn)
def TH (s : ℕ) (u : ℕ → ℕ → Fn) (m : ℕ → ℕ → ℝ) : Fock := ∑ p ∈ range M, ∑ q ∈ range M, w.th s (φ p) (φ q) (u p q) (m p q)
def TD (s : ℕ) (u : ℕ → ℕ → Fn) (m : ℕ → ℕ → ℝ) : Fock := ∑ p ∈ range M, ∑ q ∈ range M, w.td s (φ p) (φ q) (u p q) (m p q)
def BB (s k l : ℕ) (u : ℕ → ℕ → Fn) (m : ℕ → ℕ → ℝ) : Fock :=
  ∑ i ∈ range M, (w.b1 s k (φ i) (u l i) (m l i) - w.b2 s k (φ i) (u i l))

theorem inner22 (f g : ℕ → ℕ → Fock) : ⟪∑ p ∈ range M, ∑ q ∈ range M, f p q, ∑ p ∈ range M, ∑ q ∈ range M, g p q⟫ =
    ∑ p ∈ range M, ∑ q ∈ range M, ∑ r ∈ range M, ∑ s ∈ range M, ⟪f p q, g r s⟫ := by
  simp only [sum_inner]; /-> ⊢ ∑ x ∈ range M, ∑ i ∈ range M, ⟪f x i, ∑ p ∈ range M, ∑ q ∈ range M, g p q⟫ = … -/ simp only [inner_sum]
variable {M φ}

theorem anti (hφ : Orth M φ) (u u' m m') :
    ∑ s ∈ range 2, (⟪w.TH M φ s u m, w.TH M φ s u' m'⟫ + ⟪w.TD M φ s u m, w.TD M φ s u' m'⟫ -
      ∑ k ∈ range 2, ∑ l ∈ range M, ⟪w.BB M φ s k l u m, w.BB M φ s k l u' m'⟫) =
    ∑ p ∈ range M, ∑ q ∈ range M, (∑ r ∈ range M, ∑ s ∈ range M, ov (u p q) (u' r s) * w.Γ2 (tp (φ p) (φ q)) (tp (φ r) (φ s)) -
      (2 * w.γ (u p q) (u' p q) - w.γ (u p q) (u' q p))) := by
  have e1 (s k l u m) (hl : l < M) : w.BB M φ s k l u m = ∑ p ∈ range M, ∑ q ∈ range M,
      (dl l p • w.b1 s k (φ q) (u p q) (m p q) - dl l q • w.b2 s k (φ p) (u p q)) := by
    simp only [BB, sum_sub_distrib, ← smul_sum, sum_dl' hl]
  have e2 (s k) : ∑ l ∈ range M, ⟪w.BB M φ s k l u m, w.BB M φ s k l u' m'⟫ = _ :=
    (sc fun l hl => by rw [e1 _ _ _ _ _ hl, e1 _ _ _ _ _ hl, inner22]).trans
      (pull5 (s := range M) (t := range M) (u := range M) (v := range M) (w := range M) (f := fun p q r t l =>
        ⟪dl l p • w.b1 s k (φ q) (u p q) (m p q) - dl l q • w.b2 s k (φ p) (u p q),
         dl l r • w.b1 s k (φ t) (u' r t) (m' r t) - dl l t • w.b2 s k (φ r) (u' r t)⟫)).symm
  --> e2 : ∀ (s k : ℕ), ∑ l ∈ range M, ⟪w.BB M φ s k l u m, w.BB M φ s k l u' m'⟫ = ∑ a ∈ range M, ∑ b ∈ range M, ∑ c ∈ range M, ∑ d ∈ range M, ∑ e ∈ range M, ⟪dl e a • w.b1 s k (φ b) (u a b) (m a b) - dl e b • w.b2 s k (φ a) (u a b), dl e c • w.b1 s k (φ d) (u' c d) (m' c d) - dl e d • w.b2 s k (φ c) (u' c d)⟫
  simp only [e2, TH, TD, inner22, sum2]
  simp only [← sum_add_distrib, ← sum_sub_distrib]
  refine sc fun p hp => sc fun q hq => ?_
  --> p : ℕ;  hp : p < M;  q : ℕ;  hq : q < M  ⊢ (long)
  trans ∑ r ∈ range M, ∑ s ∈ range M, (ov (u p q) (u' r s) * w.Γ2 (tp (φ p) (φ q)) (tp (φ r) (φ s)) -
    (dl p r * (dl q s * (2 * w.γ (u p q) (u' r s))) - dl q r * (dl p s * w.γ (u p q) (u' r s))))
  · refine sc fun r hr => sc fun s hs => ?_
    --> r : ℕ;  hr : r < M;  s : ℕ;  hs : s < M  ⊢ (long)
    have := w.mono (φ p) (φ q) (u p q) (φ r) (φ s) (u' r s) (m p q) (m' r s)
    simp only [sum2, hφ p hp r hr, hφ p hp s hs, hφ q hq r hr, hφ q hq s hs] at this
    simp only [inner_sub_left, real_inner_smul_left, sum_add_distrib, sum_sub_distrib]
    simp only [sum_dl2 hp, sum_dl2 hq]
    simp only [inner_sub_right, real_inner_smul_right]
    linear_combination this
  --> ⊢ ∑ r ∈ range M, ∑ s ∈ range M, (… - (dl p r * (dl q s * (2 * (w.γ (u p q)) (u' r s))) - dl q r * (dl p s * (w.γ (u p q)) (u' r s)))) = ∑ r ∈ range M, ∑ s ∈ range M, (ov (u p q)) (u' r s) * (w.Γ2 ((tp (φ p)) (φ q))) ((tp (φ r)) (φ s)) - …
  · simp only [sum_sub_distrib, ← mul_sum, sum_dl hp, sum_dl hq]

theorem t2 (hφ : Orth M φ) {n K} (hK : psd n K) (hs : ∀ i j, K i j = K j i) (U V : ℕ → ℕ → ℕ → ℕ → Fn)
    (t : ℕ → ℕ → ℕ → ℕ → ℕ → ℝ) (x y : ℕ → ℕ → ℕ → ℕ → ℝ) (D : ℕ → ℕ → ℝ)
    (hU : ∀ s p q a, U s p q a = ∑ r ∈ range M, t s r p q a • φ r + V s p q a)
    (hV : ∀ s < 2, ∀ p q a, V s q p a = sg s • V s p q a) (ht : ∀ s < 2, ∀ r p q a, t s r q p a = sg s * t s r p q a)
    (hx : ∀ r p q a, x r p q a = (t 0 r p q a + 3 * t 1 r p q a) / 2) (hy : ∀ r p q a, y r p q a = t 0 r p q a - t 1 r p q a)
    {η ζ : ℝ} (hη : 0 < η) (hζ : 0 < ζ) (pw : ℕ → ℕ → ℕ → ℝ) (hp : ∀ s k i, 0 < pw s k i)
    (hp1 : ∀ k < M, ∑ i ∈ range M, ∑ s ∈ range 2, pw s k i ≤ 1) :
    ∑ s ∈ range 2, kk n K ip (fun a => w.TH M φ s (fun p q => U 0 p q a + U 1 p q a) fun p q => ∑ r ∈ range M, x r p q a * D r q)
      (fun a => w.TH M φ s (fun p q => U 0 p q a + U 1 p q a) fun p q => ∑ r ∈ range M, x r p q a * D r q) ≤
    ∑ p ∈ range M, ∑ q ∈ range M, ∑ r ∈ range M, ∑ s ∈ range M,
      ((∑ c ∈ range 2, kk n K ov (U c p q) (U c r s)) * w.Γ2 (tp (φ p) (φ q)) (tp (φ r) (φ s)) + (1 + η) *
        ((∑ l ∈ range M, KS n K fun a b => x p l q a * x r l s b) * (2 * w.Gc (φ p) (φ q) (φ r) (φ s) (D p q) (D r s)) +
         (∑ l ∈ range M, KS n K fun a b => y p l q a * y r l s b) * w.Tr (φ p) (φ q) (φ r) (φ s))) -
    (∑ r ∈ range M, ∑ s ∈ range M, (∑ p ∈ range M, ∑ q ∈ range M, ∑ c ∈ range 2,
      om0 c * KS n K fun a b => t c r p q a * t c s p q b) * w.γ (φ r) (φ s)) / (1 + ζ) +
    ∑ p ∈ range M, ∑ q ∈ range M, ∑ c ∈ range 2, ((1 + 1 / η) * om1 c / pw c p q + om0 c / ζ) * kk n K w.γ (V c p q) (V c p q) := by
  have P : Pos (kk n K ip) := kk_pos hs (fun f g => real_inner_comm g f) (KS_inner hK)
  have Pγ : Pos (kk n K w.γ) := kk_pos hs w.γ_comm fun v => by
    --> v : ℕ → Fn  ⊢ 0 ≤ ((kk n K w.γ) v) v
    simp only [kk_def, γ_def, KS_sum]; /-> ⊢ 0 ≤ ∑ a ∈ range 2, KS n K fun i j => ⟪((An a) (v i)) w.Ψ, ((An a) (v j)) w.Ψ⟫ -/ exact sum_nonneg fun _ _ => KS_inner hK _
  have Us (s) (h : s < 2) (p q a) : U s q p a = sg s • U s p q a := by
    simp only [hU, hV s h p q, ht s h _ p q, smul_add, smul_sum, smul_smul]
  obtain ⟨u, hu⟩ : ∃ u : ℕ → ℕ → ℕ → Fn, ∀ a, u a = fun p q => U 0 p q a + U 1 p q a := ⟨_, fun _ => rfl⟩
  obtain ⟨m, hm⟩ : ∃ m : ℕ → ℕ → ℕ → ℝ, ∀ a, m a = fun p q => ∑ r ∈ range M, x r p q a * D r q := ⟨_, fun _ => rfl⟩
  simp only [← hu, ← hm]
  --> ⊢ (∑ x ∈ range 2, ((kk n K ip) fun a => w.TH M φ x (u a) (m a)) fun a => w.TH M φ x (u a) (m a)) ≤ …
  have main := KS_congr (n := n) (K := K) fun a b => w.anti hφ (u a) (u b) (m a) (m b)
  simp only [KS_sum, KS_add, KS_sub, KS_mul, KS_mul'] at main
  rw [sum_sub_distrib, sum_add_distrib] at main
  have h0 : 0 ≤ ∑ s ∈ range 2, KS n K fun a b => ⟪w.TD M φ s (u a) (m a), w.TD M φ s (u b) (m b)⟫ :=
    sum_nonneg fun _ _ => KS_inner hK _
  have half {f g : ℕ → ℕ → ℝ} (h : ∀ p q, f p q + f q p = g p q + g q p) :
      ∑ p ∈ range M, ∑ q ∈ range M, f p q = ∑ p ∈ range M, ∑ q ∈ range M, g p q := by
    have := sc (n := M) fun p _ => sc (n := M) fun q _ => h p q
    --> this : ∑ i ∈ range M, ∑ i_1 ∈ range M, (f i i_1 + f i_1 i) = ∑ i ∈ range M, ∑ i_1 ∈ range M, (g i i_1 + g i_1 i)
    simp only [sum_add_distrib] at this
    --> this : ∑ x ∈ range M, ∑ x_1 ∈ range M, f x x_1 + ∑ x ∈ range M, ∑ x_1 ∈ range M, f x_1 x = ∑ x ∈ range M, ∑ x_1 ∈ range M, g x x_1 + ∑ x ∈ range M, ∑ x_1 ∈ range M, g x_1 x
    rw [sum_comm (f := fun p q => f q p), sum_comm (f := fun p q => g q p)] at this; /-> this : … + ∑ y ∈ range M, ∑ x ∈ range M, f y x = … + ∑ y ∈ range M, ∑ x ∈ range M, g y x -/ linarith
  have hS : ∑ p ∈ range M, ∑ q ∈ range M, (∑ r ∈ range M, ∑ s ∈ range M, (KS n K fun a b => ov (u a p q) (u b r s)) *
      w.Γ2 (tp (φ p) (φ q)) (tp (φ r) (φ s)) - (2 * (KS n K fun a b => w.γ (u a p q) (u b p q)) -
      KS n K fun a b => w.γ (u a p q) (u b q p))) = ∑ p ∈ range M, ∑ q ∈ range M, (∑ r ∈ range M, ∑ s ∈ range M,
      (∑ c ∈ range 2, kk n K ov (U c p q) (U c r s)) * w.Γ2 (tp (φ p) (φ q)) (tp (φ r) (φ s)) -
      ∑ c ∈ range 2, om0 c * kk n K w.γ (U c p q) (U c p q)) := by
    refine half fun p q => ?_
    --> p q : ℕ  ⊢ (long)
    rw [sub_add_sub_comm, sub_add_sub_comm _ (∑ c ∈ range 2, _)]; congr 1
    --> ⊢ … + ∑ r ∈ range M, ∑ s ∈ range M, (KS n K fun a b => (ov (u a q p)) (u b r s)) * (w.Γ2 ((tp (φ q)) (φ p))) ((tp (φ r)) (φ s)) = … + ∑ r ∈ range M, ∑ s ∈ range M, (∑ c ∈ range 2, ((kk n K ov) (U c q p)) (U c r s)) * (w.Γ2 ((tp (φ q)) (φ p))) ((tp (φ r)) (φ s))
    · simp only [← sum_add_distrib]; refine half fun r s => ?_
      --> r s : ℕ
      --> ⊢ … + … + ((KS n K fun a b => (ov (u a p q)) (u b s r)) * (w.Γ2 ((tp (φ p)) (φ q))) ((tp (φ s)) (φ r)) + (KS n K fun a b => (ov (u a q p)) (u b s r)) * (w.Γ2 ((tp (φ q)) (φ p))) ((tp (φ s)) (φ r))) = … + … + ((∑ c ∈ range 2, ((kk n K ov) (U c p q)) (U c s r)) * (w.Γ2 ((tp (φ p)) (φ q))) ((tp (φ s)) (φ r)) + (∑ c ∈ range 2, ((kk n K ov) (U c q p)) (U c s r)) * (w.Γ2 ((tp (φ q)) (φ p))) ((tp (φ s)) (φ r)))
      simp only [hu, Us 0 two_pos p q, Us 1 one_lt_two p q, Us 0 two_pos r s, Us 1 one_lt_two r s, kk_def, sum2, w.Γ_swap (φ q) (φ p)]
      lin; simp only [KS_add, KS_mul, sg_zero, sg_one]; ring
    --> ⊢ … + ((2 * KS n K fun a b => (w.γ (u a q p)) (u b q p)) - KS n K fun a b => (w.γ (u a q p)) (u b p q)) = … + ∑ c ∈ range 2, om0 c * ((kk n K w.γ) (U c q p)) (U c q p)
    · simp only [hu, Us 0 two_pos p q, Us 1 one_lt_two p q, kk_def, sum2]
      lin; simp only [KS_add, KS_mul, sg_zero, sg_one, om0]; ring
  rw [hS] at main; simp only [sum_sub_distrib] at main
  have hN : (∑ r ∈ range M, ∑ s ∈ range M, (∑ p ∈ range M, ∑ q ∈ range M, ∑ c ∈ range 2,
      om0 c * KS n K fun a b => t c r p q a * t c s p q b) * w.γ (φ r) (φ s)) / (1 + ζ) ≤
      ∑ p ∈ range M, ∑ q ∈ range M, ∑ c ∈ range 2, (om0 c * kk n K w.γ (U c p q) (U c p q) + om0 c / ζ * kk n K w.γ (V c p q) (V c p q)) := by
    refine le_of_eq_of_le (b := ∑ p ∈ range M, ∑ q ∈ range M, ∑ c ∈ range 2,
      om0 c * kk n K w.γ (U c p q + -V c p q) (U c p q + -V c p q) / (1 + ζ)) ?_ ?_
    --> ⊢ … = ∑ p ∈ range M, ∑ q ∈ range M, ∑ c ∈ range 2, om0 c * ((kk n K w.γ) (U c p q + -V c p q)) (U c p q + -V c p q) / (1 + ζ)
    · simp only [kk_def, Pi.add_apply, Pi.neg_apply, hU, add_neg_cancel_right, bil_sum, mul_right_comm _ (w.γ _ _), KS_sum,
        KS_mul', mul_sum, sum_mul, sum_div]
      --> ⊢ ∑ x ∈ range M, ∑ x_1 ∈ range M, ∑ x_2 ∈ range M, ∑ x_3 ∈ range M, ∑ i ∈ range 2, (om0 i * KS n K fun a b => t i x x_2 x_3 a * t i x_1 x_2 x_3 b) * (w.γ (φ x)) (φ x_1) / (1 + ζ) = ∑ x ∈ range M, ∑ x_1 ∈ range M, ∑ x_2 ∈ range 2, ∑ x_3 ∈ range M, ∑ i ∈ range M, om0 x_2 * ((KS n K fun i_1 j => t x_2 x_3 x x_1 i_1 * t x_2 i x x_1 j) * (w.γ (φ x_3)) (φ i)) / (1 + ζ)
      p3; p3; p3; p1; p1; /-> x✝⁸ : x✝⁹ < M;  x✝⁶ : x✝⁷ < M;  x✝⁴ : x✝⁵ < 2;  x✝² : x✝³ < M;  x✝ : x✝¹ < M  ⊢ (om0 x✝⁵ * KS n K fun a b => t x✝⁵ x✝³ x✝⁹ x✝⁷ a * t x✝⁵ x✝¹ x✝⁹ x✝⁷ b) * (w.γ (φ x✝³)) (φ x✝¹) / (1 + ζ) = om0 x✝⁵ * ((KS n K fun i j => t x✝⁵ x✝³ x✝⁹ x✝⁷ i * t x✝⁵ x✝¹ x✝⁹ x✝⁷ j) * (w.γ (φ x✝³)) (φ x✝¹)) / (1 + ζ) -/ ring
    --> ⊢ ∑ p ∈ range M, ∑ q ∈ range M, ∑ c ∈ range 2, om0 c * ((kk n K w.γ) (U c p q + -V c p q)) (U c p q + -V c p q) / (1 + ζ) ≤ …
    · refine sum_le_sum fun p _ => sum_le_sum fun q _ => sum_le_sum fun c _ => ?_
      --> p : ℕ;  x✝² : p ∈ range M;  q : ℕ;  x✝¹ : q ∈ range M;  c : ℕ;  x✝ : c ∈ range 2
      --> ⊢ om0 c * ((kk n K w.γ) (U c p q + -V c p q)) (U c p q + -V c p q) / (1 + ζ) ≤ om0 c * ((kk n K w.γ) (U c p q)) (U c p q) + om0 c / ζ * ((kk n K w.γ) (V c p q)) (V c p q)
      have := Pγ.add hζ (U c p q) (-V c p q)
      --> this : ((kk n K w.γ) (U c p q + -V c p q)) (U c p q + -V c p q) ≤ (1 + ζ) * ((kk n K w.γ) (U c p q)) (U c p q) + (1 + 1 / ζ) * ((kk n K w.γ) (-V c p q)) (-V c p q)
      simp only [map_neg, LinearMap.neg_apply, neg_neg] at this
      --> this : … ≤ … + (1 + 1 / ζ) * ((kk n K w.γ) (V c p q)) (V c p q)
      rw [div_le_iff₀ (by positivity)]
      --> ⊢ … ≤ (… + …) * (1 + ζ)
      refine (mul_le_mul_of_nonneg_left this (by unfold om0; rcases sg_cases c with h | h <;> linarith)).trans_eq ?_
      --> ⊢ om0 c * ((1 + ζ) * ((kk n K w.γ) (U c p q)) (U c p q) + (1 + 1 / ζ) * ((kk n K w.γ) (V c p q)) (V c p q)) = …
      field_simp; /-> ⊢ om0 c * (ζ * (1 + ζ) * ((kk n K w.γ) (U c p q)) (U c p q) + (ζ + 1) * ((kk n K w.γ) (V c p q)) (V c p q)) = om0 c * (1 + ζ) * (ζ * ((kk n K w.γ) (U c p q)) (U c p q) + ((kk n K w.γ) (V c p q)) (V c p q)) -/ ring
  let B1 (s k l a : ℕ) : Fock := ∑ r ∈ range M, ∑ i ∈ range M,
    (x r l i a • w.b1 s k (φ i) (φ r) (D r i) + y r l i a • w.tv s k (φ r) (φ i))
  let B2 (s k l : ℕ) : ℕ → Fock := ∑ i ∈ range M ×ˢ range 2, fun a => w.be i.2 s k (φ i.1) (V i.2 l i.1 a)
  have eB (s k l) : (fun a => w.BB M φ s k l (u a) (m a)) = B1 s k l + B2 s k l := by
    ext1 a
    --> a : ℕ  ⊢ w.BB M φ s k l (u a) (m a) = (B1 s k l + B2 s k l) a
    simp only [Pi.add_apply, B1, B2, Finset.sum_apply, sum_product, BB]
    --> ⊢ ∑ i ∈ range M, (w.b1 s k (φ i) (u a l i) (m a l i) - w.b2 s k (φ i) (u a i l)) = ∑ r ∈ range M, ∑ i ∈ range M, (x r l i a • w.b1 s k (φ i) (φ r) (D r i) + y r l i a • w.tv s k (φ r) (φ i)) + ∑ x ∈ range M, ∑ c ∈ range 2, w.be c s k (φ x) (V c l x a)
    rw [sum_comm, ← sum_add_distrib]; refine sc fun i _ => ?_
    --> i : ℕ;  x✝ : i < M
    --> ⊢ w.b1 s k (φ i) (u a l i) (m a l i) - w.b2 s k (φ i) (u a i l) = ∑ x_1 ∈ range M, (x x_1 l i a • w.b1 s k (φ i) (φ x_1) (D x_1 i) + y x_1 l i a • w.tv s k (φ x_1) (φ i)) + ∑ c ∈ range 2, w.be c s k (φ i) (V c l i a)
    let L : Fn →ₗ[ℝ] Fock := ⟨⟨fun u => w.E u (φ i), fun _ _ => by simp [E, sum_add_distrib]⟩, fun _ _ => by simp [E, smul_sum]⟩
    have hL (u) : w.E u (φ i) = L u := rfl
    simp only [hu, hm, Us 0 two_pos l i, Us 1 one_lt_two l i, sum2]
    --> ⊢ w.b1 s k (φ i) (U 0 l i a + U 1 l i a) (∑ r ∈ range M, x r l i a * D r i) - w.b2 s k (φ i) (sg 0 • U 0 l i a + sg 1 • U 1 l i a) = … + (w.be 0 s k (φ i) (V 0 l i a) + w.be 1 s k (φ i) (V 1 l i a))
    simp only [hU, be, b1, b2, tv, hL]; lin
    simp only [smul_add, smul_sub, smul_sum, sum_smul]
    rw [← sub_eq_iff_eq_add]
    trans ∑ r ∈ range M, (dl k s • t 0 r l i a • L (φ r) + dl k s • t 1 r l i a • L (φ r) - dl k s • (x r l i a * D r i) • w.Ψ -
      sg 0 • t 0 r l i a • Cr s (φ i) (An k (φ r) w.Ψ) - sg 1 • t 1 r l i a • Cr s (φ i) (An k (φ r) w.Ψ))
    · simp only [sum_add_distrib, sum_sub_distrib]; module
    · p1; simp only [hx, hy, sg_zero, sg_one]; /-> x✝ : x✝¹ < M  ⊢ (long) -/ module
  have hB : ∑ s ∈ range 2, ∑ k ∈ range 2, ∑ l ∈ range M, (KS n K fun a b => ⟪w.BB M φ s k l (u a) (m a), w.BB M φ s k l (u b) (m b)⟫) ≤
      ∑ s ∈ range 2, ∑ k ∈ range 2, ∑ l ∈ range M, ((1 + η) * kk n K ip (B1 s k l) (B1 s k l) + (1 + 1 / η) * kk n K ip (B2 s k l) (B2 s k l)) :=
    sum_le_sum fun s _ => sum_le_sum fun k _ => sum_le_sum fun l _ => by
      --> s : ℕ;  x✝² : s ∈ range 2;  k : ℕ;  x✝¹ : k ∈ range 2;  l : ℕ;  x✝ : l ∈ range M
      --> ⊢ (KS n K fun a b => ⟪w.BB M φ s k l (u a) (m a), w.BB M φ s k l (u b) (m b)⟫) ≤ (1 + η) * ((kk n K ip) (B1 s k l)) (B1 s k l) + (1 + 1 / η) * ((kk n K ip) (B2 s k l)) (B2 s k l)
      have := P.add hη (B1 s k l) (B2 s k l); /-> this : ((kk n K ip) (B1 s k l + B2 s k l)) (B1 s k l + B2 s k l) ≤ (1 + η) * ((kk n K ip) (B1 s k l)) (B1 s k l) + (1 + 1 / η) * ((kk n K ip) (B2 s k l)) (B2 s k l) -/ rwa [← eB] at this
  simp only [sum_add_distrib, ← mul_sum] at hB
  --> hB : … ≤ (1 + η) * ∑ i ∈ range 2, ∑ i_1 ∈ range 2, ∑ i_2 ∈ range M, ((kk n K ip) (B1 i i_1 i_2)) (B1 i i_1 i_2) + (1 + 1 / η) * ∑ i ∈ range 2, ∑ i_1 ∈ range 2, ∑ i_2 ∈ range M, ((kk n K ip) (B2 i i_1 i_2)) (B2 i i_1 i_2)
  have h1 : ∑ s ∈ range 2, ∑ k ∈ range 2, ∑ l ∈ range M, kk n K ip (B1 s k l) (B1 s k l) =
      ∑ p ∈ range M, ∑ q ∈ range M, ∑ r ∈ range M, ∑ s ∈ range M,
      ((∑ l ∈ range M, KS n K fun a b => x p l q a * x r l s b) * (2 * w.Gc (φ p) (φ q) (φ r) (φ s) (D p q) (D r s)) +
         (∑ l ∈ range M, KS n K fun a b => y p l q a * y r l s b) * w.Tr (φ p) (φ q) (φ r) (φ s)) := by
    simp only [kk_def, ← KS_sum, ← KS_mul', ← KS_add]; refine KS_congr fun a b => ?_
    --> a b : ℕ
    --> ⊢ ∑ a_1 ∈ range 2, ∑ a_2 ∈ range 2, ∑ a_3 ∈ range M, (ip (B1 a_1 a_2 a_3 a)) (B1 a_1 a_2 a_3 b) = ∑ a_1 ∈ range M, ∑ a_2 ∈ range M, ∑ a_3 ∈ range M, ∑ a_4 ∈ range M, ((∑ a_5 ∈ range M, x a_1 a_5 a_2 a * x a_3 a_5 a_4 b) * (2 * w.Gc (φ a_1) (φ a_2) (φ a_3) (φ a_4) (D a_1 a_2) (D a_3 a_4)) + (∑ a_5 ∈ range M, y a_1 a_5 a_2 a * y a_3 a_5 a_4 b) * w.Tr (φ a_1) (φ a_2) (φ a_3) (φ a_4))
    simp only [ip_def, B1, inner22, sum_mul]; p4; p4; p4; p4; rw [← sum_add_distrib]; p3; /-> x✝⁸ : x✝⁹ < M;  x✝⁶ : x✝⁷ < M;  x✝⁴ : x✝⁵ < M;  x✝² : x✝³ < M;  x✝ : x✝¹ < M  ⊢ (long) -/ exact w.act_mono ..
  have h2 : ∑ s ∈ range 2, ∑ k ∈ range 2, ∑ l ∈ range M, kk n K ip (B2 s k l) (B2 s k l) ≤
      ∑ p ∈ range M, ∑ q ∈ range M, ∑ c ∈ range 2, om1 c * kk n K w.γ (V c p q) (V c p q) / pw c p q := by
    rw [pull3]; refine sum_le_sum fun l hl => ?_
    --> l : ℕ;  hl : l ∈ range M
    --> ⊢ ∑ a ∈ range 2, ∑ b ∈ range 2, ((kk n K ip) (B2 a b l)) (B2 a b l) ≤ ∑ q ∈ range M, ∑ c ∈ range 2, om1 c * ((kk n K w.γ) (V c l q)) (V c l q) / pw c l q
    refine (sum_le_sum fun s _ => sum_le_sum fun k _ => P.sum (range M ×ˢ range 2) (fun i => pw i.2 l i.1) (fun _ => hp ..)
      (by rw [sum_product]; exact hp1 l (mem_range.1 hl)) _).trans ?_
    --> ⊢ ∑ i ∈ range 2, ∑ i_1 ∈ range 2, ∑ i_2 ∈ range M ×ˢ range 2, (((kk n K ip) fun a => w.be i_2.2 i i_1 (φ i_2.1) (V i_2.2 l i_2.1 a)) fun a => w.be i_2.2 i i_1 (φ i_2.1) (V i_2.2 l i_2.1 a)) / pw i_2.2 l i_2.1 ≤ …
    rw [pull3, sum_product]; refine sum_le_sum fun q hq => sum_le_sum fun c _ => ?_
    --> q : ℕ;  hq : q ∈ range M;  c : ℕ;  x✝ : c ∈ range 2
    --> ⊢ ∑ a ∈ range 2, ∑ b ∈ range 2, (((kk n K ip) fun a_1 => w.be (q, c).2 a b (φ (q, c).1) (V (q, c).2 l (q, c).1 a_1)) fun a_1 => w.be (q, c).2 a b (φ (q, c).1) (V (q, c).2 l (q, c).1 a_1)) / pw (q, c).2 l (q, c).1 ≤ …
    simp only [← sum_div]; rw [mem_range] at hq
    --> hq : q < M
    --> ⊢ (∑ i ∈ range 2, ∑ i_1 ∈ range 2, ((kk n K ip) fun a => w.be c i i_1 (φ q) (V c l q a)) fun a => w.be c i i_1 (φ q) (V c l q a)) / pw c l q ≤ …
    exact div_le_div_of_nonneg_right (w.be_le hK c _ (by simp [hφ q hq q hq]) _) (hp ..).le
  have h3 := mul_le_mul_of_nonneg_left h2 (by positivity : 0 ≤ 1 + 1 / η)
  --> h3 : (1 + 1 / η) * ∑ s ∈ range 2, ∑ k ∈ range 2, ∑ l ∈ range M, ((kk n K ip) (B2 s k l)) (B2 s k l) ≤ (1 + 1 / η) * ∑ p ∈ range M, ∑ q ∈ range M, ∑ c ∈ range 2, om1 c * ((kk n K w.γ) (V c p q)) (V c p q) / pw c p q
  have e4 : ∑ p ∈ range M, ∑ q ∈ range M, ∑ c ∈ range 2, ((1 + 1 / η) * om1 c / pw c p q + om0 c / ζ) * kk n K w.γ (V c p q) (V c p q) =
      (1 + 1 / η) * (∑ p ∈ range M, ∑ q ∈ range M, ∑ c ∈ range 2, om1 c * kk n K w.γ (V c p q) (V c p q) / pw c p q) +
      ∑ p ∈ range M, ∑ q ∈ range M, ∑ c ∈ range 2, om0 c / ζ * kk n K w.γ (V c p q) (V c p q) := by
    simp only [mul_sum, ← sum_add_distrib]; p1; p1; p1; /-> x✝⁴ : x✝⁵ < M;  x✝² : x✝³ < M;  x✝ : x✝¹ < 2  ⊢ ((1 + 1 / η) * om1 x✝¹ / pw x✝¹ x✝⁵ x✝³ + om0 x✝¹ / ζ) * ((kk n K w.γ) (V x✝¹ x✝⁵ x✝³)) (V x✝¹ x✝⁵ x✝³) = (1 + 1 / η) * (om1 x✝¹ * ((kk n K w.γ) (V x✝¹ x✝⁵ x✝³)) (V x✝¹ x✝⁵ x✝³) / pw x✝¹ x✝⁵ x✝³) + om0 x✝¹ / ζ * ((kk n K w.γ) (V x✝¹ x✝⁵ x✝³)) (V x✝¹ x✝⁵ x✝³) -/ ring
  rw [e4]; rw [h1] at hB
  --> hB : … ≤ (1 + η) * ∑ p ∈ range M, ∑ q ∈ range M, ∑ r ∈ range M, ∑ s ∈ range M, ((∑ l ∈ range M, KS n K fun a b => x p l q a * x r l s b) * (2 * w.Gc (φ p) (φ q) (φ r) (φ s) (D p q) (D r s)) + (∑ l ∈ range M, KS n K fun a b => y p l q a * y r l s b) * w.Tr (φ p) (φ q) (φ r) (φ s)) + …
  --> ⊢ … ≤ … + ((1 + 1 / η) * ∑ p ∈ range M, ∑ q ∈ range M, ∑ c ∈ range 2, om1 c * ((kk n K w.γ) (V c p q)) (V c p q) / pw c p q + ∑ p ∈ range M, ∑ q ∈ range M, ∑ c ∈ range 2, om0 c / ζ * ((kk n K w.γ) (V c p q)) (V c p q))
  simp only [sum_add_distrib, ← mul_sum] at hB hN ⊢
  --> hB : … ≤ (1 + η) * (∑ x_1 ∈ range M, ∑ x_2 ∈ range M, ∑ x_3 ∈ range M, ∑ x_4 ∈ range M, (∑ l ∈ range M, KS n K fun a b => x x_1 l x_2 a * x x_3 l x_4 b) * (2 * w.Gc (φ x_1) (φ x_2) (φ x_3) (φ x_4) (D x_1 x_2) (D x_3 x_4)) + ∑ x ∈ range M, ∑ x_1 ∈ range M, ∑ x_2 ∈ range M, ∑ x_3 ∈ range M, (∑ l ∈ range M, KS n K fun a b => y x l x_1 a * y x_2 l x_3 b) * w.Tr (φ x) (φ x_1) (φ x_2) (φ x_3)) + …
  --> hN : … ≤ ∑ x ∈ range M, ∑ x_1 ∈ range M, ∑ x_2 ∈ range 2, om0 x_2 * ((kk n K w.γ) (U x_2 x x_1)) (U x_2 x x_1) + ∑ x ∈ range M, ∑ x_1 ∈ range M, ∑ x_2 ∈ range 2, om0 x_2 / ζ * ((kk n K w.γ) (V x_2 x x_1)) (V x_2 x x_1)
  --> ⊢ (long)
  have e5 : ∑ s ∈ range 2, kk n K ip (fun a => w.TH M φ s (u a) (m a)) (fun a => w.TH M φ s (u a) (m a)) =
    ∑ s ∈ range 2, KS n K fun a b => ⟪w.TH M φ s (u a) (m a), w.TH M φ s (u b) (m b)⟫ := rfl
  linarith

theorem couple {n K} {Z : ℕ → ℕ → ℝ} (hK : psd n K) (hs : ∀ i j, K i j = K j i)
    (hZ : ∀ i < n, ∀ j < n, ∑ k ∈ range n, K i k * Z k j = dl i j) (l : ℕ → Fn) (u : ℕ → ℕ → ℕ → Fn) (m : ℕ → ℕ → ℕ → ℝ)
    {t : ℝ} (ht : 0 < t) :
    0 ≤ 2 * ∑ a ∈ range n, ∑ p ∈ range M, ∑ q ∈ range M, (w.Γ2 (tp (l a) (u a p q)) (tp (φ p) (φ q)) - m a p q * w.γ (l a) (φ p)) +
      t * kk n Z w.γ l l + (∑ s ∈ range 2, kk n K ip (fun a => w.TH M φ s (u a) (m a)) (fun a => w.TH M φ s (u a) (m a))) / t := by
  have P : Pos (kk n K ip) := kk_pos hs (fun f g => real_inner_comm g f) (KS_inner hK)
  let z (s a : ℕ) : Fock := ∑ b ∈ range n, Z a b • An s (l b) w.Ψ
  have e (s) (v : ℕ → Fock) : kk n K ip v (z s) = ∑ a ∈ range n, ⟪An s (l a) w.Ψ, v a⟫ := by
    simp only [kk_def, KS, z]; lin; refine sc fun a ha => ?_
    --> a : ℕ;  ha : a < n
    --> ⊢ ∑ x ∈ range n, K a x * ∑ x_1 ∈ range n, Z x x_1 * (ip (v a)) (((An s) (l x_1)) w.Ψ) = ⟪((An s) (l a)) w.Ψ, v a⟫
    simp only [mul_sum, ← mul_assoc]; rw [sum_comm]; simp only [← sum_mul]
    --> ⊢ ∑ x ∈ range n, (∑ i ∈ range n, K a i * Z i x) * (ip (v a)) (((An s) (l x)) w.Ψ) = ⟪((An s) (l a)) w.Ψ, v a⟫
    rw [real_inner_comm, ← sum_dl ha fun b => ⟪v a, An s (l b) w.Ψ⟫]; /-> ⊢ … = ∑ q ∈ range n, dl a q * ⟪v a, ((An s) (l q)) w.Ψ⟫ -/ exact sc fun b hb => by rw [hZ a ha b hb]; /-> b : ℕ;  hb : b < n  ⊢ dl a b * (ip (v a)) (((An s) (l b)) w.Ψ) = dl a b * ⟪v a, ((An s) (l b)) w.Ψ⟫ -/ rfl
  have := sum_le_sum (s := range 2) fun s _ => P.two ht (-z s) fun a => w.TH M φ s (u a) (m a)
  --> this : (∑ i ∈ range 2, 2 * ((kk n K ip) (-z i)) fun a => w.TH M φ i (u a) (m a)) ≤ ∑ i ∈ range 2, (t * ((kk n K ip) (-z i)) (-z i) + (((kk n K ip) fun a => w.TH M φ i (u a) (m a)) fun a => w.TH M φ i (u a) (m a)) / t)
  simp only [map_neg, LinearMap.neg_apply, neg_neg, P.symm (z _) fun a => w.TH M φ _ (u a) (m a), e] at this
  --> this : ∑ x ∈ range 2, 2 * -∑ a ∈ range n, ⟪((An x) (l a)) w.Ψ, w.TH M φ x (u a) (m a)⟫ ≤ ∑ x ∈ range 2, (t * ∑ a ∈ range n, ⟪((An x) (l a)) w.Ψ, z x a⟫ + (((kk n K ip) fun a => w.TH M φ x (u a) (m a)) fun a => w.TH M φ x (u a) (m a)) / t)
  simp only [sum_add_distrib, ← mul_sum, ← sum_div, sum_neg_distrib] at this
  --> this : 2 * -∑ x ∈ range 2, … ≤ t * ∑ i ∈ range 2, ∑ a ∈ range n, ⟪((An i) (l a)) w.Ψ, z i a⟫ + (∑ i ∈ range 2, ((kk n K ip) fun a => w.TH M φ i (u a) (m a)) fun a => w.TH M φ i (u a) (m a)) / t
  have e1 : ∑ s ∈ range 2, ∑ a ∈ range n, ⟪An s (l a) w.Ψ, z s a⟫ = kk n Z w.γ l l := by
    simp only [z, kk_def, KS, γ_def, inner_sum, real_inner_smul_right, mul_sum]; p2; p2; /-> x✝² : x✝³ < n;  x✝ : x✝¹ < n  ⊢ ∑ a ∈ range 2, Z x✝³ x✝¹ * ⟪((An a) (l x✝³)) w.Ψ, ((An a) (l x✝¹)) w.Ψ⟫ = ∑ i ∈ range 2, Z x✝³ x✝¹ * ⟪((An i) (l x✝³)) w.Ψ, ((An i) (l x✝¹)) w.Ψ⟫ -/ rfl
  have e2 : ∑ s ∈ range 2, ∑ a ∈ range n, ⟪An s (l a) w.Ψ, w.TH M φ s (u a) (m a)⟫ =
      ∑ a ∈ range n, ∑ p ∈ range M, ∑ q ∈ range M, (w.Γ2 (tp (l a) (u a p q)) (tp (φ p) (φ q)) - m a p q * w.γ (l a) (φ p)) := by
    simp only [TH, inner_sum]; p2; p2; p2; simp only [th, γ_def, Γ_def]; isimp; /-> x✝⁴ : x✝⁵ < n;  x✝² : x✝³ < M;  x✝ : x✝¹ < M  ⊢ (long) -/ ring
  rw [e1, e2] at this; /-> this : 2 * -∑ a ∈ range n, ∑ p ∈ range M, ∑ q ∈ range M, ((w.Γ2 ((tp (l a)) (u a p q))) ((tp (φ p)) (φ q)) - m a p q * (w.γ (l a)) (φ p)) ≤ t * ((kk n Z w.γ) l) l + … -/ linarith

end St

theorem exists_inv {n : ℕ} {K : ℕ → ℕ → ℝ}
    (h : ∀ x : ℕ → ℝ, (∀ i < n, ∑ j ∈ range n, K i j * x j = 0) → ∑ i ∈ range n, x i ^ 2 ≤ 0) :
    ∃ Z : ℕ → ℕ → ℝ, ∀ i < n, ∀ j < n, ∑ k ∈ range n, K i k * Z k j = dl i j := by
  let A : Matrix (Fin n) (Fin n) ℝ := fun i j => K i j
  have hd : A.det ≠ 0 := fun h0 => by
    --> h0 : A.det = 0  ⊢ False
    obtain ⟨v, hv, e⟩ := Matrix.exists_mulVec_eq_zero_iff.2 h0
    --> v : Fin n → ℝ;  hv : v ≠ 0;  e : A.mulVec v = 0
    have := h (fun i => if h : i < n then v ⟨i, h⟩ else 0) fun i hi => by
      --> i : ℕ;  hi : i < n  ⊢ (∑ j ∈ range n, K i j * if h : j < n then v ⟨j, h⟩ else 0) = 0
      simpa [sum_range, Matrix.mulVec, dotProduct, A] using congrFun e ⟨i, hi⟩
    --> this : ∑ i ∈ range n, (if h : i < n then v ⟨i, h⟩ else 0) ^ 2 ≤ 0
    simp only [sum_range, Fin.is_lt, dite_true] at this
    --> this : ∑ x, v ⟨↑x, ⋯⟩ ^ 2 ≤ 0
    exact hv (funext fun i => by
      --> i : Fin n  ⊢ v i = 0 i
      simpa using (sum_eq_zero_iff_of_nonneg fun i _ => sq_nonneg (v i)).1 (this.antisymm (by positivity)) i (mem_univ _))
  refine ⟨fun i j => if h : i < n ∧ j < n then A⁻¹ ⟨i, h.1⟩ ⟨j, h.2⟩ else 0, fun i hi j hj => ?_⟩
  --> i : ℕ;  hi : i < n;  j : ℕ;  hj : j < n
  --> ⊢ ∑ k ∈ range n, K i k * (fun i j => if h : i < n ∧ j < n then A⁻¹ ⟨i, ⋯⟩ ⟨j, ⋯⟩ else 0) k j = dl i j
  have := congrFun₂ (A.mul_nonsing_inv (Ne.isUnit hd)) ⟨i, hi⟩ ⟨j, hj⟩
  --> this : (A * A⁻¹) ⟨i, hi⟩ ⟨j, hj⟩ = 1 ⟨i, hi⟩ ⟨j, hj⟩
  rw [Matrix.mul_apply, Matrix.one_apply] at this
  --> this : ∑ j_1, A ⟨i, hi⟩ j_1 * A⁻¹ j_1 ⟨j, hj⟩ = if ⟨i, hi⟩ = ⟨j, hj⟩ then 1 else 0
  simpa [sum_range, hj, dl] using this

theorem inv_apply {n : ℕ} {K Z : ℕ → ℕ → ℝ} (hZ : ∀ i < n, ∀ j < n, ∑ k ∈ range n, K i k * Z k j = dl i j) (z : ℕ → ℝ) :
    ∀ i < n, ∑ j ∈ range n, K i j * ∑ k ∈ range n, Z j k * z k = z i := fun i hi => by
  --> ⊢ ∑ j ∈ range n, K i j * ∑ k ∈ range n, Z j k * z k = z i
  simp only [mul_sum, ← mul_assoc]; rw [sum_comm, ← sum_dl hi z]; /-> ⊢ ∑ y ∈ range n, ∑ x ∈ range n, K i x * Z x y * z y = ∑ q ∈ range n, dl i q * z q -/ exact sc fun k hk => by rw [← sum_mul, hZ i hi k hk]

end S
end
end

-- Module Lin
def Lin.Facts : Prop :=
  (∀ «a» : ℕ, «a» < (Numerics.«ntri») → (∀ «b» : ℕ, «b» < (Numerics.«ntri») → ((((Numerics.«ta» (Numerics.«tri» «a» «b»)) = «a») ∧ ((Numerics.«tb» (Numerics.«tri» «a» «b»)) = «b»)) ∨ (((Numerics.«ta» (Numerics.«tri» «a» «b»)) = «b») ∧ ((Numerics.«tb» (Numerics.«tri» «a» «b»)) = «a»))))) ∧
  True
section
noncomputable section
namespace S
open QM Finset Numerics
open scoped RealInnerProductSpace

section
variable {E : Type*} [AddCommGroup E] [Module ℝ E]
theorem sum_cut {M : Type*} [AddCommMonoid M] {m n : ℕ} (h : m ≤ n) (f : ℕ → M) :
    ∑ i ∈ range n, (if i < m then f i else 0) = ∑ i ∈ range m, f i := by
  rw [← sum_filter]; congr 1; ext i; simp; omega
theorem sum_dbl {M : Type*} [AddCommMonoid M] (n : ℕ) (f : ℕ → M) :
    ∑ i ∈ range (n * 2), f i = ∑ i ∈ range n, (f (2 * i) + f (2 * i + 1)) := by
  have := sum_range_div_mod n 2 fun i j => f (2 * i + j)
  simpa only [Nat.div_add_mod, sum2, add_zero] using this
theorem d20 (i : ℕ) : 2 * i / 2 = i := by omega
theorem d21 (i : ℕ) : (2 * i + 1) / 2 = i := by omega
theorem m20 (i : ℕ) : 2 * i % 2 = 0 := by omega
theorem m21 (i : ℕ) : (2 * i + 1) % 2 = 1 := by omega
theorem tri_eq {α} (h : Lin.Facts) {a b : ℕ} (ha : a < ntri) (hb : b < ntri) (F : ℕ → ℕ → α) (hF : F b a = F a b) :
    F (ta (tri a b)) (tb (tri a b)) = F a b := by
  rcases h.1 a ha b hb with ⟨x, y⟩ | ⟨x, y⟩ <;> rw [x, y]; /-> x : ta (tri a b) = b;  y : tb (tri a b) = a  ⊢ F b a = F a b -/ exact hF
theorem bil_tri (B : Bil E) (hB : ∀ f g, B f g = B g f) (n : ℕ) (f : ℕ → E) (A : ℕ → ℕ → ℝ)
    (hA : ∀ i < n, ∀ j ≤ i, A i j = B (f i) (f j)) (c d : ℕ → ℝ) : B (∑ i ∈ range n, c i • f i) (∑ i ∈ range n, d i • f i) =
      ∑ i ∈ range n, c i * (A i i * d i / 2 + ∑ j ∈ range i, A i j * d j) +
      ∑ i ∈ range n, d i * (A i i * c i / 2 + ∑ j ∈ range i, A i j * c j) := by
  rw [bil_sum, tri_form _ _ fun _ _ => hB _ _]
  --> ⊢ ∑ i ∈ range n, c i * ((B (f i)) (f i) * d i / 2 + ∑ j ∈ range i, (B (f i)) (f j) * d j) + ∑ i ∈ range n, d i * ((B (f i)) (f i) * c i / 2 + ∑ j ∈ range i, (B (f i)) (f j) * c j) = …
  congr 1 <;> refine sc fun i hi => ?_ <;> rw [hA i hi i le_rfl] <;> congr 2 <;> exact sc fun j hj => by rw [hA i hi j hj.le]

/-- The unordered pairs below `M`, listed by blocks. -/
def Pairs (M : ℕ) (n : ℕ → ℕ) (pi pj pp pos : ℕ → ℕ → ℕ) : Prop :=
  (∀ p < M, ∀ q < p + 1, pp p q < 2 ∧ pos p q < n (pp p q) ∧ pi (pp p q) (pos p q) = p ∧ pj (pp p q) (pos p q) = q) ∧
  ∀ c < 2, ∀ i < n c, pi c i < M ∧ pj c i ≤ pi c i ∧ pp (pi c i) (pj c i) = c ∧ pos (pi c i) (pj c i) = i

theorem Pairs.sum {M n pi pj pp pos} (h : Pairs M n pi pj pp pos) (F : ℕ → ℕ → ℝ) : ∑ p ∈ range M, ∑ q ∈ range M, F p q =
    ∑ c ∈ range 2, ∑ i ∈ range (n c), wt (pi c i) (pj c i) * (F (pi c i) (pj c i) + F (pj c i) (pi c i)) := by
  trans ∑ p ∈ range M, ∑ q ∈ range (p + 1), wt p q * (F p q + F q p)
  --> ⊢ ∑ p ∈ range M, ∑ q ∈ range M, F p q = ∑ p ∈ range M, ∑ q ∈ range (p + 1), wt p q * (F p q + F q p)
  · rw [tri_sum]; refine sc fun p _ => ?_; rw [sum_range_succ, add_comm]; congr 1
    --> p : ℕ;  x✝ : p < M  ⊢ ∑ j ∈ range p, (F p j + F j p) = ∑ x ∈ range p, wt p x * (F p x + F x p)
    · exact sc fun q hq => by simp [wt, hq.ne']
    --> p : ℕ;  x✝ : p < M  ⊢ F p p = wt p p * (F p p + F p p)
    · simp [wt]; /-> ⊢ F p p = 0.5 * (F p p + F p p) -/ ring
  --> ⊢ ∑ p ∈ range M, ∑ q ∈ range (p + 1), wt p q * (F p q + F q p) = …
  obtain ⟨h1, h2⟩ := h
  --> h1 : ∀ p < M, ∀ q < p + 1, pp p q < 2 ∧ pos p q < n (pp p q) ∧ pi (pp p q) (pos p q) = p ∧ pj (pp p q) (pos p q) = q
  --> h2 : ∀ c < 2, ∀ i < n c, pi c i < M ∧ pj c i ≤ pi c i ∧ pp (pi c i) (pj c i) = c ∧ pos (pi c i) (pj c i) = i
  rw [sum_sigma', sum_sigma']
  --> ⊢ ∑ x ∈ (range M).sigma fun p => range (p + 1), wt x.fst x.snd * (F x.fst x.snd + F x.snd x.fst) = ∑ x ∈ (range 2).sigma fun c => range (n c), wt (pi x.fst x.snd) (pj x.fst x.snd) * (F (pi x.fst x.snd) (pj x.fst x.snd) + F (pj x.fst x.snd) (pi x.fst x.snd))
  refine sum_nbij' (fun x => ⟨pp x.1 x.2, pos x.1 x.2⟩) (fun x => ⟨pi x.1 x.2, pj x.1 x.2⟩) ?_ ?_ ?_ ?_ ?_ <;>
    rintro ⟨a, b⟩ hab <;> simp only [mem_sigma, mem_range] at hab ⊢
  --> a b : ℕ;  hab : a < M ∧ b < a + 1  ⊢ pp a b < 2 ∧ pos a b < n (pp a b)
  · have := h1 a hab.1 b hab.2; /-> this : pp a b < 2 ∧ pos a b < n (pp a b) ∧ pi (pp a b) (pos a b) = a ∧ pj (pp a b) (pos a b) = b -/ tauto
  --> a b : ℕ;  hab : a < 2 ∧ b < n a  ⊢ pi a b < M ∧ pj a b < pi a b + 1
  · have := h2 a hab.1 b hab.2; /-> this : pi a b < M ∧ pj a b ≤ pi a b ∧ pp (pi a b) (pj a b) = a ∧ pos (pi a b) (pj a b) = b -/ omega
  --> a b : ℕ;  hab : a < M ∧ b < a + 1  ⊢ ⟨pi (pp a b) (pos a b), pj (pp a b) (pos a b)⟩ = ⟨a, b⟩
  · simp [h1 a hab.1 b hab.2]
  --> a b : ℕ;  hab : a < 2 ∧ b < n a  ⊢ ⟨pp (pi a b) (pj a b), pos (pi a b) (pj a b)⟩ = ⟨a, b⟩
  · simp [h2 a hab.1 b hab.2]
  --> a b : ℕ;  hab : a < M ∧ b < a + 1
  --> ⊢ wt a b * (F a b + F b a) = wt (pi (pp a b) (pos a b)) (pj (pp a b) (pos a b)) * (F (pi (pp a b) (pos a b)) (pj (pp a b) (pos a b)) + F (pj (pp a b) (pos a b)) (pi (pp a b) (pos a b)))
  · simp [h1 a hab.1 b hab.2]
end

theorem quad_dl (n : ℕ) (A : ℕ → ℕ → ℝ) (δ : ℝ) (x : ℕ → ℝ) :
    quad n (fun i j => A i j - δ * dl i j) x = quad n A x - δ * ∑ i ∈ range n, x i ^ 2 := by
  simp only [quad, mul_sub, sub_mul, sum_sub_distrib, mul_sum]; congr 1
  --> ⊢ ∑ x_1 ∈ range n, ∑ x_2 ∈ range n, x x_1 * (δ * dl x_1 x_2) * x x_2 = ∑ i ∈ range n, δ * x i ^ 2
  refine sc fun i hi => ?_; simp [dl, hi]; /-> i : ℕ;  hi : i < n  ⊢ x i * δ * x i = δ * x i ^ 2 -/ ring
theorem quad_mv (n : ℕ) (A : ℕ → ℕ → ℝ) (x : ℕ → ℝ) : quad n A x = ∑ i ∈ range n, x i * ∑ j ∈ range n, A i j * x j := by
  simp only [quad, mul_sum, mul_assoc]
theorem quad_sand {n : ℕ} {r W : ℕ → ℕ → ℝ} (hs : ∀ i j, r i j = r j i) (x z : ℕ → ℝ)
    (hz : ∀ i < n, ∑ j ∈ range n, r i j * x j = z i) :
    quad n (fun i j => ∑ k ∈ range n, (∑ l ∈ range n, r i l * W k l) * r j k) x = quad n W z := by
  trans quad n W fun i => ∑ a ∈ range n, x a * r a i
  --> ⊢ … = quad n W fun i => ∑ a ∈ range n, x a * r a i
  · rw [quad_conj, quad]; p2; p1; simp only [sum_mul, mul_sum]; p1; p1; /-> x✝⁶ : x✝⁷ < n;  x✝⁴ : x✝⁵ < n;  x✝² : x✝³ < n;  x✝ : x✝¹ < n  ⊢ x x✝⁵ * (r x✝⁵ x✝¹ * W x✝³ x✝¹ * r x✝⁷ x✝³) * x x✝⁷ = x x✝⁷ * (r x✝⁷ x✝³ * W x✝³ x✝¹ * r x✝⁵ x✝¹) * x x✝⁵ -/ ring
  --> ⊢ (quad n W fun i => ∑ a ∈ range n, x a * r a i) = quad n W z
  · refine sc fun i hi => sc fun j hj => ?_; /-> i : ℕ;  hi : i < n;  j : ℕ;  hj : j < n  ⊢ (fun i => ∑ a ∈ range n, x a * r a i) i * W i j * (fun i => ∑ a ∈ range n, x a * r a i) j = z i * W i j * z j -/ simp only [← hz i hi, ← hz j hj, hs i, hs j, mul_comm]

theorem nodata {n : ℕ} {r W r' W' : ℕ → ℕ → ℝ} {δ : ℝ} (hδ : 0 < δ) (hs : ∀ i j, r' i j = r' j i)
    (h1 : psd n fun i j => r' i j - r i j) (h2 : psd n fun i j => W' i j - W i j)
    (h3 : psd n fun i j => r' i j - (∑ k ∈ range n, (∑ l ∈ range n, r' i l * W' k l) * r' j k) - δ * dl i j) (z : ℕ → ℝ) :
    ∃ x : ℕ → ℝ, quad n W z ≤ 2 * ∑ i ∈ range n, x i * z i - quad n r x := by
  have key (x z : ℕ → ℝ) (hz : ∀ i < n, ∑ j ∈ range n, r' i j * x j = z i) :
      quad n r' x = ∑ i ∈ range n, x i * z i ∧ δ * ∑ i ∈ range n, x i ^ 2 ≤ quad n r' x - quad n W' z := by
    have : 0 ≤ quad n _ x := h3 x
    --> this : 0 ≤ quad n (fun i j => r' i j - ∑ k ∈ range n, (∑ l ∈ range n, r' i l * W' k l) * r' j k - δ * dl i j) x
    rw [quad_dl, quad_sub, quad_sand hs x z hz] at this
    --> this : 0 ≤ quad n r' x - quad n W' z - δ * ∑ i ∈ range n, x i ^ 2
    exact ⟨by rw [quad_mv]; exact sc fun i hi => by rw [hz i hi], by linarith⟩
  obtain ⟨Z, hZ⟩ := exists_inv (n := n) (K := r') fun x hx => by
    --> x : ℕ → ℝ;  hx : ∀ i < n, ∑ j ∈ range n, r' i j * x j = 0  ⊢ ∑ i ∈ range n, x i ^ 2 ≤ 0
    obtain ⟨a, b⟩ := key x (fun _ => 0) hx
    --> a : quad n r' x = ∑ i ∈ range n, x i * 0
    --> b : δ * ∑ i ∈ range n, x i ^ 2 ≤ quad n r' x - quad n W' fun x => 0
    rw [a] at b; simp [quad] at b; /-> b : δ * ∑ i ∈ range n, x i ^ 2 ≤ 0 -/ nlinarith
  --> Z : ℕ → ℕ → ℝ;  hZ : ∀ i < n, ∀ j < n, ∑ k ∈ range n, r' i k * Z k j = dl i j
  obtain ⟨a, b⟩ := key _ z (inv_apply hZ z)
  --> a : (quad n r' fun j => ∑ k ∈ range n, Z j k * z k) = ∑ i ∈ range n, (∑ k ∈ range n, Z i k * z k) * z i
  --> b : δ * ∑ i ∈ range n, (∑ k ∈ range n, Z i k * z k) ^ 2 ≤ (quad n r' fun j => ∑ k ∈ range n, Z j k * z k) - quad n W' z
  refine ⟨fun j => ∑ k ∈ range n, Z j k * z k, ?_⟩
  --> ⊢ quad n W z ≤ 2 * ∑ i ∈ range n, (fun j => ∑ k ∈ range n, Z j k * z k) i * z i - quad n r fun j => ∑ k ∈ range n, Z j k * z k
  have := le_trans (by positivity) b (a := 0)
  --> this : 0 ≤ (quad n r' fun j => ∑ k ∈ range n, Z j k * z k) - quad n W' z
  linarith [quad_le h1 fun j => ∑ k ∈ range n, Z j k * z k, quad_le h2 z]

theorem inv_pack {n : ℕ} {K κ : ℕ → ℕ → ℝ} {δ b : ℝ} (hδ : 0 < δ) (hs : ∀ i j, K i j = K j i)
    (h1 : psd n fun i j => K i j - δ * dl i j)
    (h2 : psd n fun i j => b * K i j - ∑ k ∈ range n, (∑ l ∈ range n, K i l * κ k l) * K j k) :
    psd n K ∧ ∃ Z : ℕ → ℕ → ℝ, (∀ i < n, ∀ j < n, ∑ k ∈ range n, K i k * Z k j = dl i j) ∧
      (psd n fun i j => b * Z i j - κ i j) ∧ ∀ z : ℕ → ℝ, ∃ t : ℕ → ℝ, quad n Z z = 2 * ∑ i ∈ range n, t i * z i - quad n K t := by
  have k (x) : δ * ∑ i ∈ range n, x i ^ 2 ≤ quad n K x := by have : 0 ≤ quad n _ x := h1 x; rw [quad_dl] at this; /-> this : 0 ≤ quad n K x - δ * ∑ i ∈ range n, x i ^ 2 -/ linarith
  obtain ⟨Z, hZ⟩ := exists_inv (n := n) (K := K) fun x hx => by
    --> x : ℕ → ℝ;  hx : ∀ i < n, ∑ j ∈ range n, K i j * x j = 0  ⊢ ∑ i ∈ range n, x i ^ 2 ≤ 0
    have := k x
    --> this : δ * ∑ i ∈ range n, x i ^ 2 ≤ quad n K x
    rw [show quad n K x = 0 from (quad_mv ..).trans (sum_eq_zero fun i hi => by rw [hx i (mem_range.1 hi), mul_zero])] at this; /-> this : δ * ∑ i ∈ range n, x i ^ 2 ≤ 0 -/ nlinarith
  --> Z : ℕ → ℕ → ℝ;  hZ : ∀ i < n, ∀ j < n, ∑ k ∈ range n, K i k * Z k j = dl i j
  have e (z : ℕ → ℝ) : ∑ i ∈ range n, (∑ k ∈ range n, Z i k * z k) * z i = quad n Z z := by rw [quad_mv]; p1; /-> x✝ : x✝¹ < n  ⊢ (∑ k ∈ range n, Z x✝¹ k * z k) * z x✝¹ = z x✝¹ * ∑ j ∈ range n, Z x✝¹ j * z j -/ ring
  have e2 (z : ℕ → ℝ) : quad n K (fun j => ∑ k ∈ range n, Z j k * z k) = quad n Z z := by
    rw [← e, quad_mv]; /-> ⊢ ∑ i ∈ range n, (∑ k ∈ range n, Z i k * z k) * ∑ j ∈ range n, K i j * ∑ k ∈ range n, Z j k * z k = ∑ i ∈ range n, (∑ k ∈ range n, Z i k * z k) * z i -/ exact sc fun i hi => by rw [inv_apply hZ z i hi]
  refine ⟨fun x => le_trans (by positivity) (k x), Z, hZ, fun z => ?_, fun z => ⟨fun j => ∑ k ∈ range n, Z j k * z k, by rw [e, e2]; /-> z : ℕ → ℝ  ⊢ quad n Z z = 2 * quad n Z z - quad n Z z -/ ring⟩⟩
  have : 0 ≤ quad n _ _ := h2 fun j => ∑ k ∈ range n, Z j k * z k
  --> this : 0 ≤ quad n (fun i j => b * K i j - ∑ k ∈ range n, (∑ l ∈ range n, K i l * κ k l) * K j k) fun i => ∑ k ∈ range n, Z i k * z k
  show 0 ≤ quad n _ z
  --> ⊢ 0 ≤ quad n (fun i j => b * Z i j - κ i j) z
  rw [quad_sub, quad_mul] at this ⊢; /-> this : 0 ≤ (b * quad n K fun i => ∑ k ∈ range n, Z i k * z k) - quad n (fun i j => …) fun i => ∑ k ∈ range n, Z i k * z k  ⊢ 0 ≤ b * quad n Z z - quad n κ z -/ rwa [quad_sand hs _ z (inv_apply hZ z), e2] at this

def S2 (n : ℕ) (F : ℕ → ℕ → ℝ) : ℝ := ∑ p ∈ range n, ∑ q ∈ range n, F p q
def S4 (n : ℕ) (F : ℕ → ℕ → ℕ → ℕ → ℝ) : ℝ := ∑ p ∈ range n, ∑ q ∈ range n, ∑ r ∈ range n, ∑ s ∈ range n, F p q r s

theorem gram_list {M : ℕ} {n : ℕ → ℕ} {Y : ℕ → ℕ → ℕ → ℝ} (hY : ∀ c < 2, psd (n c) (Y c)) (pp pos : ℕ → ℕ → ℕ) (hp : ∀ p q, pp p q < 2)
    (v : ℕ → ℕ → Fock) : 0 ≤ S4 M fun p q r s =>
      (if pp p q = pp r s ∧ pos p q < n (pp p q) ∧ pos r s < n (pp p q) then Y (pp p q) (pos p q) (pos r s) else 0) * ⟪v p q, v r s⟫ := by
  refine (sum_nonneg fun c hc => Fock.sum_inner_nonneg (hY c (mem_range.1 hc))
    fun i => ∑ p ∈ range M, ∑ q ∈ range M, (dl (pp p q) c * dl (pos p q) i) • v p q).trans_eq ?_
  --> ⊢ ∑ i ∈ range 2, ∑ i_1 ∈ range (n i), ∑ j ∈ range (n i), Y i i_1 j * ⟪∑ p ∈ range M, ∑ q ∈ range M, (dl (pp p q) i * dl (pos p q) i_1) • v p q, ∑ p ∈ range M, ∑ q ∈ range M, (dl (pp p q) i * dl (pos p q) j) • v p q⟫ = …
  simp only [St.inner22, mul_sum, S4]
  refine (sc fun _ _ => pull3).trans (pull2.trans (sc fun p _ => ?_)); refine (sc fun _ _ => pull3).trans (pull2.trans (sc fun q _ => ?_)); refine (sc fun _ _ => pull3).trans (pull2.trans (sc fun r _ => ?_)); refine (sc fun _ _ => pull3).trans (pull2.trans (sc fun s _ => ?_))
  --> p : ℕ;  x✝³ : p < M;  q : ℕ;  x✝² : q < M;  r : ℕ;  x✝¹ : r < M;  s : ℕ;  x✝ : s < M
  --> ⊢ ∑ a ∈ range 2, ∑ a_1 ∈ range (n a), ∑ b ∈ range (n a), Y a a_1 b * ⟪(dl (pp p q) a * dl (pos p q) a_1) • v p q, (dl (pp r s) a * dl (pos r s) b) • v r s⟫ = …
  simp only [real_inner_smul_left, real_inner_smul_right]
  --> ⊢ ∑ x ∈ range 2, ∑ x_1 ∈ range (n x), ∑ x_2 ∈ range (n x), Y x x_1 x_2 * (dl (pp r s) x * dl (pos r s) x_2 * (dl (pp p q) x * dl (pos p q) x_1 * ⟪v p q, v r s⟫)) = …
  rw [sum_eq_single_of_mem _ (mem_range.2 (hp p q)) fun c _ h => by simp [dl, h.symm]]
  --> ⊢ ∑ x ∈ range (n (pp p q)), ∑ x_1 ∈ range (n (pp p q)), Y (pp p q) x x_1 * (dl (pp r s) (pp p q) * dl (pos r s) x_1 * (dl (pp p q) (pp p q) * dl (pos p q) x * ⟪v p q, v r s⟫)) = …
  by_cases h : pp r s = pp p q
  --> h : pp r s = pp p q
  · simp [h, dl]; /-> ⊢ (if pos p q < n (pp p q) then if pos r s < n (pp p q) then Y (pp p q) (pos p q) (pos r s) * ⟪v p q, v r s⟫ else 0 else 0) = if … then Y (pp p q) (pos p q) (pos r s) * ⟪v p q, v r s⟫ else 0 -/ split_ifs <;> first | rfl | omega
  --> h : ¬pp r s = pp p q
  · simp [dl, h, Ne.symm h]

namespace St
variable (w : St) {M : ℕ} {φ : ℕ → Fn}
theorem γ_pos {n K} (hK : psd n K) (v : ℕ → Fn) : 0 ≤ kk n K w.γ v v := by
  simp only [kk_def, γ_def, KS_sum]; exact sum_nonneg fun _ _ => KS_inner hK _
def H1 (M : ℕ) (φ : ℕ → Fn) (h : ℕ → ℕ → ℝ) : ℝ := ∑ p ∈ range M, ∑ q ∈ range M, h p q * w.γ (φ p) (φ q)
def H2 (M : ℕ) (φ : ℕ → Fn) (W : ℕ → ℕ → ℕ → ℕ → ℝ) : ℝ :=
  ∑ p ∈ range M, ∑ q ∈ range M, ∑ r ∈ range M, ∑ s ∈ range M, W p q r s * w.Γ2 (tp (φ p) (φ q)) (tp (φ r) (φ s))
theorem H1_add (a b : ℕ → ℕ → ℝ) : w.H1 M φ (fun p q => a p q + b p q) = w.H1 M φ a + w.H1 M φ b := by
  simp only [H1, add_mul, sum_add_distrib]
theorem H1_sub (a b : ℕ → ℕ → ℝ) : w.H1 M φ (fun p q => a p q - b p q) = w.H1 M φ a - w.H1 M φ b := by
  simp only [H1, sub_mul, sum_sub_distrib]
theorem H1_mul (c : ℝ) (a : ℕ → ℕ → ℝ) : w.H1 M φ (fun p q => c * a p q) = c * w.H1 M φ a := by
  simp only [H1, mul_assoc, mul_sum]
theorem H1_cut {m} (h : m ≤ M) (a : ℕ → ℕ → ℝ) : w.H1 M φ (fun p q => if p < m ∧ q < m then a p q else 0) = w.H1 m φ a := by
  simp only [H1, ite_and, ite_mul, zero_mul, sum_ite_irrel, sum_const_zero, sum_cut h]
theorem H2_add (a b : ℕ → ℕ → ℕ → ℕ → ℝ) : w.H2 M φ (fun p q r s => a p q r s + b p q r s) = w.H2 M φ a + w.H2 M φ b := by
  simp only [H2, add_mul, sum_add_distrib]
theorem H2_sub (a b : ℕ → ℕ → ℕ → ℕ → ℝ) : w.H2 M φ (fun p q r s => a p q r s - b p q r s) = w.H2 M φ a - w.H2 M φ b := by
  simp only [H2, sub_mul, sum_sub_distrib]
theorem H2_mul (c : ℝ) (a : ℕ → ℕ → ℕ → ℕ → ℝ) : w.H2 M φ (fun p q r s => c * a p q r s) = c * w.H2 M φ a := by
  simp only [H2, mul_assoc, mul_sum]
theorem H2_cut2 {m} (h : m ≤ M) (a : ℕ → ℕ → ℕ → ℕ → ℝ) : w.H2 M φ (fun p q r s => if r < m ∧ s < m then a p q r s else 0) =
    ∑ p ∈ range M, ∑ q ∈ range M, ∑ r ∈ range m, ∑ s ∈ range m, a p q r s * w.Γ2 (tp (φ p) (φ q)) (tp (φ r) (φ s)) := by
  simp only [H2, ite_and, ite_mul, zero_mul, sum_ite_irrel, sum_const_zero, sum_cut h]
theorem H2_cut {m} (h : m ≤ M) (a : ℕ → ℕ → ℕ → ℕ → ℝ) :
    w.H2 M φ (fun p q r s => if p < m ∧ q < m ∧ r < m ∧ s < m then a p q r s else 0) = w.H2 m φ a := by
  simp only [H2, ite_and, ite_mul, zero_mul, sum_ite_irrel, sum_const_zero, sum_cut h]

theorem S4_congr {F G : ℕ → ℕ → ℕ → ℕ → ℝ} (h : ∀ p < M, ∀ q < M, ∀ r < M, ∀ s < M, F p q r s = G p q r s) : S4 M F = S4 M G :=
  sc fun p hp => sc fun q hq => sc fun r hr => sc fun s hs => h p hp q hq r hr s hs
theorem S4_add (F G : ℕ → ℕ → ℕ → ℕ → ℝ) : S4 M (fun p q r s => F p q r s + G p q r s) = S4 M F + S4 M G := by
  simp only [S4, sum_add_distrib]
theorem S4_sub (F G : ℕ → ℕ → ℕ → ℕ → ℝ) : S4 M (fun p q r s => F p q r s - G p q r s) = S4 M F - S4 M G := by
  simp only [S4, sum_sub_distrib]
theorem S4_mul (c : ℝ) (F : ℕ → ℕ → ℕ → ℕ → ℝ) : S4 M (fun p q r s => c * F p q r s) = c * S4 M F := by
  simp only [S4, mul_sum]
theorem S4_sum (n : ℕ) (F : ℕ → ℕ → ℕ → ℕ → ℕ → ℝ) : S4 M (fun p q r s => ∑ i ∈ range n, F i p q r s) = ∑ i ∈ range n, S4 M (F i) := pull5
variable (Y : ℕ → ℕ → ℕ → ℕ → ℝ)
theorem tr_qs : S4 M (fun p q r s => dl q s * (Y p q r s * w.γ (φ p) (φ r))) = w.H1 M φ fun p r => ∑ q ∈ range M, Y p q r q := by
  simp only [S4, H1, sum_mul]; p1; p2; /-> x✝² : x✝³ < M;  x✝ : x✝¹ < M  ⊢ ∑ a ∈ range M, ∑ x ∈ range M, dl a x * (Y x✝³ a x✝¹ x * (w.γ (φ x✝³)) (φ x✝¹)) = ∑ i ∈ range M, Y x✝³ i x✝¹ i * (w.γ (φ x✝³)) (φ x✝¹) -/ exact sc fun q hq => sum_dl hq _
theorem g_psqr : S4 M (fun p q r s => Y p q r s * w.Γ2 (tp (φ p) (φ s)) (tp (φ q) (φ r))) = w.H2 M φ fun p q r s => Y p r s q := by
  unfold S4 H2; p1; p3; /-> x✝² : x✝³ < M;  x✝ : x✝¹ < M  ⊢ ∑ a ∈ range M, ∑ b ∈ range M, (fun p q r s => …) x✝³ a b x✝¹ = ∑ r ∈ range M, ∑ s ∈ range M, (fun p q r s => Y p r s q) x✝³ x✝¹ r s * (w.Γ2 ((tp (φ x✝³)) (φ x✝¹))) ((tp (φ r)) (φ s)) -/ rfl
theorem g_psrq : S4 M (fun p q r s => Y p q r s * w.Γ2 (tp (φ p) (φ s)) (tp (φ r) (φ q))) = w.H2 M φ fun p q r s => Y p s r q := by
  unfold S4 H2; p1; p3; p2; /-> x✝⁴ : x✝⁵ < M;  x✝² : x✝³ < M;  x✝ : x✝¹ < M  ⊢ ∑ a ∈ range M, (fun p q r s => …) x✝⁵ a x✝¹ x✝³ = ∑ s ∈ range M, (fun p q r s => Y p s r q) x✝⁵ x✝³ x✝¹ s * (w.Γ2 ((tp (φ x✝⁵)) (φ x✝³))) ((tp (φ x✝¹)) (φ s)) -/ rfl

theorem sum_Gc (hφ : Orth M φ) (D : ℕ → ℕ → ℝ) : S4 M (fun p q r s => Y p q r s * w.Gc (φ p) (φ q) (φ r) (φ s) (D p q) (D r s)) =
    w.H2 M φ (fun p q r s => Y p r s q) + w.H1 M φ (fun p r => ∑ q ∈ range M, Y p q r q) -
    w.H1 M φ (fun p q => ∑ r ∈ range M, ∑ s ∈ range M, (Y p q r s + Y r s p q) * D r s) +
    (∑ p ∈ range M, ∑ q ∈ range M, (∑ r ∈ range M, ∑ s ∈ range M, (Y p q r s + Y r s p q) * D r s) * D p q) / 2 := by
  have e (g : ℕ → ℕ → ℝ) : ∑ p ∈ range M, ∑ q ∈ range M, (∑ r ∈ range M, ∑ s ∈ range M, (Y p q r s + Y r s p q) * D r s) * g p q =
      S4 M fun p q r s => Y p q r s * D r s * g p q + Y p q r s * D p q * g r s := by
    simp only [S4, sum_mul, add_mul, sum_add_distrib]; congr 1; p3; p3; /-> x✝² : x✝³ < M;  x✝ : x✝¹ < M  ⊢ ∑ a ∈ range M, ∑ b ∈ range M, Y x✝³ x✝¹ a b * D x✝³ x✝¹ * g a b = ∑ x ∈ range M, ∑ x_1 ∈ range M, Y x✝³ x✝¹ x x_1 * D x✝³ x✝¹ * g x x_1 -/ rfl
  rw [← tr_qs, ← g_psqr, H1, e, e, div_eq_inv_mul, ← S4_mul, ← S4_add, ← S4_sub, ← S4_add]
  --> ⊢ … = S4 M fun p q r s => Y p q r s * (w.Γ2 ((tp (φ p)) (φ s))) ((tp (φ q)) (φ r)) + dl q s * (Y p q r s * (w.γ (φ p)) (φ r)) - (Y p q r s * D r s * (w.γ (φ p)) (φ q) + Y p q r s * D p q * (w.γ (φ r)) (φ s)) + 2⁻¹ * (Y p q r s * D r s * D p q + Y p q r s * D p q * D r s)
  exact S4_congr fun p _ q hq r _ s hs => by rw [Gc_eq, hφ q hq s hs]; /-> p : ℕ;  x✝¹ : p < M;  q : ℕ;  hq : q < M;  r : ℕ;  x✝ : r < M;  s : ℕ;  hs : s < M  ⊢ Y p q r s * (dl q s * (w.γ (φ p)) (φ r) + … - D r s * (w.γ (φ p)) (φ q) - D p q * (w.γ (φ r)) (φ s) + D p q * D r s) = Y p q r s * (w.Γ2 ((tp (φ p)) (φ s))) ((tp (φ q)) (φ r)) + … - … + … -/ ring
theorem sum_EE (hφ : Orth M φ) : S4 M (fun p q r s => Y p q r s * ⟪w.E (φ p) (φ q), w.E (φ r) (φ s)⟫) =
    w.H2 M φ (fun p q r s => Y p r s q) + w.H1 M φ (fun p r => ∑ q ∈ range M, Y p q r q) := by
  rw [← tr_qs, ← g_psqr, ← S4_add]
  --> ⊢ … = S4 M fun p q r s => Y p q r s * (w.Γ2 ((tp (φ p)) (φ s))) ((tp (φ q)) (φ r)) + dl q s * (Y p q r s * (w.γ (φ p)) (φ r))
  exact S4_congr fun p _ q hq r _ s hs => by rw [E_E, hφ q hq s hs]; /-> p : ℕ;  x✝¹ : p < M;  q : ℕ;  hq : q < M;  r : ℕ;  x✝ : r < M;  s : ℕ;  hs : s < M  ⊢ Y p q r s * (dl q s * (w.γ (φ p)) (φ r) + …) = Y p q r s * (w.Γ2 ((tp (φ p)) (φ s))) ((tp (φ q)) (φ r)) + … -/ ring
theorem sum_Tr (hφ : Orth M φ) : S4 M (fun p q r s => Y p q r s * w.Tr (φ p) (φ q) (φ r) (φ s)) =
    3 / 2 * w.H1 M φ (fun p r => ∑ q ∈ range M, Y p q r q) - w.H2 M φ (fun p q r s => Y p s r q) -
      1 / 2 * w.H2 M φ (fun p q r s => Y p r s q) := by
  rw [← tr_qs, ← g_psqr w Y, ← g_psrq w Y, ← S4_mul, ← S4_mul, ← S4_sub, ← S4_sub]
  --> ⊢ … = S4 M fun p q r s => 3 / 2 * (dl q s * (Y p q r s * (w.γ (φ p)) (φ r))) - Y p q r s * (w.Γ2 ((tp (φ p)) (φ s))) ((tp (φ r)) (φ q)) - 1 / 2 * (Y p q r s * (w.Γ2 ((tp (φ p)) (φ s))) ((tp (φ q)) (φ r)))
  exact S4_congr fun p _ q hq r _ s hs => by rw [Tr_eq, hφ q hq s hs]; /-> p : ℕ;  x✝¹ : p < M;  q : ℕ;  hq : q < M;  r : ℕ;  x✝ : r < M;  s : ℕ;  hs : s < M  ⊢ Y p q r s * (3 / 2 * dl q s * (w.γ (φ p)) (φ r) - … - … / 2) = 3 / 2 * (dl q s * (Y p q r s * (w.γ (φ p)) (φ r))) - Y p q r s * (w.Γ2 ((tp (φ p)) (φ s))) ((tp (φ r)) (φ q)) - 1 / 2 * (Y p q r s * (w.Γ2 ((tp (φ p)) (φ s))) ((tp (φ q)) (φ r))) -/ ring

def GramOK (M : ℕ) (Y : ℕ → ℕ → ℕ → ℕ → ℝ) : Prop := ∀ v : ℕ → ℕ → Fock, 0 ≤ S4 M fun p q r s => Y p q r s * ⟪v p q, v r s⟫
theorem Tr_pos (h : GramOK M Y) : 0 ≤ S4 M (fun p q r s => Y p q r s * w.Tr (φ p) (φ q) (φ r) (φ s)) := by
  simp only [Tr, mul_sum, S4_sum]; /-> ⊢ 0 ≤ ∑ x ∈ range 2, ∑ i ∈ range 2, S4 M fun p q r s => Y p q r s * ⟪w.tv x i (φ p) (φ q), w.tv x i (φ r) (φ s)⟫ -/ exact sum_nonneg fun s _ => sum_nonneg fun k _ => h fun p q => w.tv s k (φ p) (φ q)

theorem Q_pos (hφ : Orth M φ) (h : GramOK M Y) : 0 ≤ w.H2 M φ Y +
    w.H1 M φ (fun p r => ∑ q ∈ range M, (Y q p r q + Y p q q r - 2 * Y q p q r - 2 * Y p q r q)) +
    ∑ p ∈ range M, ∑ q ∈ range M, (4 * Y p q p q - 2 * Y p q q p) := by
  have := sum_nonneg (s := range 2) fun s _ => sum_nonneg (s := range 2) fun k _ => h fun p q => Cr s (φ p) (Cr k (φ q) w.Ψ)
  --> this : 0 ≤ ∑ i ∈ range 2, ∑ i_1 ∈ range 2, S4 M fun p q r s => Y p q r s * ⟪((Cr i) (φ p)) (((Cr i_1) (φ q)) w.Ψ), ((Cr i) (φ r)) (((Cr i_1) (φ s)) w.Ψ)⟫
  simp only [← S4_sum] at this; refine this.trans_eq ?_
  --> this : 0 ≤ S4 M fun p q r s => ∑ i ∈ range 2, ∑ i_1 ∈ range 2, …
  --> ⊢ (S4 M fun p q r s => ∑ i ∈ range 2, ∑ i_1 ∈ range 2, Y p q r s * ⟪((Cr i) (φ p)) (((Cr i_1) (φ q)) w.Ψ), ((Cr i) (φ r)) (((Cr i_1) (φ s)) w.Ψ)⟫) = …
  have Q (p q r s : Fn) : ∑ a ∈ range 2, ∑ b ∈ range 2, ⟪Cr a p (Cr b q w.Ψ), Cr a r (Cr b s w.Ψ)⟫ = w.Γ2 (tp r s) (tp p q) +
      ov p s * w.γ r q + ov q r * w.γ s p - 2 * ov p r * w.γ s q - 2 * ov q s * w.γ r p + 4 * ov p r * ov q s - 2 * ov p s * ov q r := by
    simp only [γ_def, Γ_def]; isimp
    simp only [aa r s, aa p q, inner_neg_left, inner_neg_right, w.one, ov_comm r p, ov_comm r q, ov_comm s p, ov_comm s q]; ring
  trans S4 M fun p q r s => Y p q r s * w.Γ2 (tp (φ p) (φ q)) (tp (φ r) (φ s)) + (dl p s * (Y p q r s * w.γ (φ q) (φ r)) +
    dl q r * (Y p q r s * w.γ (φ p) (φ s)) - dl p r * (2 * Y p q r s * w.γ (φ q) (φ s)) - dl q s * (2 * Y p q r s * w.γ (φ p) (φ r))) +
    (dl p r * (dl q s * (4 * Y p q r s)) - dl q r * (dl p s * (2 * Y p q r s)))
  --> ⊢ … = S4 M fun p q r s => Y p q r s * (w.Γ2 ((tp (φ p)) (φ q))) ((tp (φ r)) (φ s)) + (dl p s * (Y p q r s * (w.γ (φ q)) (φ r)) + dl q r * (Y p q r s * (w.γ (φ p)) (φ s)) - dl p r * (2 * Y p q r s * (w.γ (φ q)) (φ s)) - dl q s * (2 * Y p q r s * (w.γ (φ p)) (φ r))) + (dl p r * (dl q s * (4 * Y p q r s)) - dl q r * (dl p s * (2 * Y p q r s)))
  · refine S4_congr fun p hp q hq r hr s hs => ?_
    --> p : ℕ;  hp : p < M;  q : ℕ;  hq : q < M;  r : ℕ;  hr : r < M;  s : ℕ;  hs : s < M  ⊢ (long)
    simp only [← mul_sum]; rw [Q, hφ p hp s hs, hφ q hq r hr, hφ p hp r hr, hφ q hq s hs, Γ2_comm, w.γ_comm (φ r), w.γ_comm (φ r),
      w.γ_comm (φ s), w.γ_comm (φ s)]; /-> ⊢ Y p q r s * (… + dl p s * (w.γ (φ q)) (φ r) + dl q r * (w.γ (φ p)) (φ s) - 2 * dl p r * (w.γ (φ q)) (φ s) - 2 * dl q s * (w.γ (φ p)) (φ r) + 4 * dl p r * dl q s - 2 * dl p s * dl q r) = Y p q r s * (w.Γ2 ((tp (φ p)) (φ q))) ((tp (φ r)) (φ s)) + … + … -/ ring
  --> ⊢ (S4 M fun p q r s => Y p q r s * (w.Γ2 ((tp (φ p)) (φ q))) ((tp (φ r)) (φ s)) + (dl p s * (Y p q r s * (w.γ (φ q)) (φ r)) + dl q r * (Y p q r s * (w.γ (φ p)) (φ s)) - dl p r * (2 * Y p q r s * (w.γ (φ q)) (φ s)) - dl q s * (2 * Y p q r s * (w.γ (φ p)) (φ r))) + (dl p r * (dl q s * (4 * Y p q r s)) - dl q r * (dl p s * (2 * Y p q r s)))) = …
  rw [S4_add, S4_add]; congr 1; congr 1
  --> ⊢ (S4 M fun p q r s => … - …) = …
  · simp only [S4, H1, sum_mul, add_mul, sub_mul, sum_add_distrib, sum_sub_distrib]
    congr 1; congr 1; congr 1
    --> ⊢ ∑ x ∈ range M, ∑ x_1 ∈ range M, ∑ x_2 ∈ range M, ∑ x_3 ∈ range M, dl x x_3 * (Y x x_1 x_2 x_3 * (w.γ (φ x_1)) (φ x_2)) = ∑ x ∈ range M, ∑ x_1 ∈ range M, ∑ i ∈ range M, Y i x x_1 i * (w.γ (φ x)) (φ x_1)
    · p2; p2; /-> x✝² : x✝³ < M;  x✝ : x✝¹ < M  ⊢ ∑ a ∈ range M, ∑ x ∈ range M, dl a x * (Y a x✝³ x✝¹ x * (w.γ (φ x✝³)) (φ x✝¹)) = ∑ i ∈ range M, Y i x✝³ x✝¹ i * (w.γ (φ x✝³)) (φ x✝¹) -/ exact sc fun q hq => sum_dl hq _
    --> ⊢ ∑ x ∈ range M, ∑ x_1 ∈ range M, ∑ x_2 ∈ range M, ∑ x_3 ∈ range M, dl x_1 x_2 * (Y x x_1 x_2 x_3 * (w.γ (φ x)) (φ x_3)) = ∑ x ∈ range M, ∑ x_1 ∈ range M, ∑ i ∈ range M, Y x i i x_1 * (w.γ (φ x)) (φ x_1)
    · p1; p3; /-> x✝² : x✝³ < M;  x✝ : x✝¹ < M  ⊢ ∑ a ∈ range M, ∑ b ∈ range M, dl a b * (Y x✝³ a b x✝¹ * (w.γ (φ x✝³)) (φ x✝¹)) = ∑ i ∈ range M, Y x✝³ i i x✝¹ * (w.γ (φ x✝³)) (φ x✝¹) -/ exact sc fun q hq => sum_dl hq _
    --> ⊢ ∑ x ∈ range M, ∑ x_1 ∈ range M, ∑ x_2 ∈ range M, ∑ x_3 ∈ range M, dl x x_2 * (2 * Y x x_1 x_2 x_3 * (w.γ (φ x_1)) (φ x_3)) = ∑ x ∈ range M, ∑ x_1 ∈ range M, ∑ i ∈ range M, 2 * Y i x i x_1 * (w.γ (φ x)) (φ x_1)
    · p2; p3; /-> x✝² : x✝³ < M;  x✝ : x✝¹ < M  ⊢ ∑ a ∈ range M, ∑ b ∈ range M, dl a b * (2 * Y a x✝³ b x✝¹ * (w.γ (φ x✝³)) (φ x✝¹)) = ∑ i ∈ range M, 2 * Y i x✝³ i x✝¹ * (w.γ (φ x✝³)) (φ x✝¹) -/ exact sc fun q hq => sum_dl hq _
    --> ⊢ ∑ x ∈ range M, ∑ x_1 ∈ range M, ∑ x_2 ∈ range M, ∑ x_3 ∈ range M, dl x_1 x_3 * (2 * Y x x_1 x_2 x_3 * (w.γ (φ x)) (φ x_2)) = ∑ x ∈ range M, ∑ x_1 ∈ range M, ∑ i ∈ range M, 2 * Y x i x_1 i * (w.γ (φ x)) (φ x_1)
    · p1; p2; /-> x✝² : x✝³ < M;  x✝ : x✝¹ < M  ⊢ ∑ a ∈ range M, ∑ x ∈ range M, dl a x * (2 * Y x✝³ a x✝¹ x * (w.γ (φ x✝³)) (φ x✝¹)) = ∑ i ∈ range M, 2 * Y x✝³ i x✝¹ i * (w.γ (φ x✝³)) (φ x✝¹) -/ exact sc fun q hq => sum_dl hq _
  --> ⊢ (S4 M fun p q r s => dl p r * (dl q s * (4 * Y p q r s)) - dl q r * (dl p s * (2 * Y p q r s))) = …
  · refine sc fun p hp => sc fun q hq => ?_
    --> p : ℕ;  hp : p < M;  q : ℕ;  hq : q < M
    --> ⊢ ∑ r ∈ range M, ∑ s ∈ range M, (fun p q r s => …) p q r s = 4 * Y p q p q - 2 * Y p q q p
    simp only [sum_sub_distrib, ← mul_sum _ _ (dl _ _), sum_dl hp, sum_dl hq]

theorem hole_pos (hφ : Orth M φ) {K} (hK : psd M K) : w.H1 M φ K ≤ 2 * ∑ p ∈ range M, K p p := by
  have := sum_nonneg (s := range 2) fun s _ => KS_inner hK fun p => Cr s (φ p) w.Ψ
  --> this : 0 ≤ ∑ i ∈ range 2, KS M K fun i_1 j => ⟪((Cr i) (φ i_1)) w.Ψ, ((Cr i) (φ j)) w.Ψ⟫
  rw [← KS_sum] at this; rw [← sub_nonneg]; refine this.trans_eq ?_
  --> this : 0 ≤ KS M K fun i j => ∑ a ∈ range 2, ⟪((Cr a) (φ i)) w.Ψ, ((Cr a) (φ j)) w.Ψ⟫
  --> ⊢ (KS M K fun i j => ∑ a ∈ range 2, ⟪((Cr a) (φ i)) w.Ψ, ((Cr a) (φ j)) w.Ψ⟫) = 2 * ∑ p ∈ range M, K p p - w.H1 M φ K
  rw [H1, mul_sum, ← sum_sub_distrib]; refine sc fun p hp => ?_
  --> p : ℕ;  hp : p < M
  --> ⊢ ∑ j ∈ range M, K p j * (fun i j => …) p j = 2 * K p p - ∑ q ∈ range M, K p q * (w.γ (φ p)) (φ q)
  rw [← sum_dl hp fun q => 2 * K p q, ← sum_sub_distrib]; refine sc fun q hq => ?_
  --> q : ℕ;  hq : q < M  ⊢ K p q * … p q = dl p q * (2 * K p q) - K p q * (w.γ (φ p)) (φ q)
  rw [w.γ_comm]; simp only [icc, hφ p hp q hq, γ_def, sum2, w.one, dl_self]; /-> ⊢ K p q * (1 * dl p q * 1 - ⟪((An 0) (φ q)) w.Ψ, ((An 0) (φ p)) w.Ψ⟫ + (1 * dl p q * 1 - ⟪((An 1) (φ q)) w.Ψ, ((An 1) (φ p)) w.Ψ⟫)) = dl p q * (2 * K p q) - K p q * (⟪((An 0) (φ q)) w.Ψ, ((An 0) (φ p)) w.Ψ⟫ + ⟪((An 1) (φ q)) w.Ψ, ((An 1) (φ p)) w.Ψ⟫) -/ ring

theorem con_pos (hφ : Orth M φ) {K} (hK : psd M K) (hs : ∀ i j, K i j = K j i) :
    w.H2 M φ (fun p q r s => if q = s then K p r else 0) ≤ 18 * w.H1 M φ K := by
  obtain ⟨m, h1, h2⟩ := exists_spinOrbitals (n := 2 * M) (· % 2) (f := fun p => (φ (p / 2)).f) (by omega : 10 ≤ 19) w.pauli w.rapid w.norm
    (fun _ _ => Fn.rapid _) (psd_congr (A := fun _ _ => 0) (fun x => by simp) fun p hp q hq => by
      --> p : ℕ;  hp : p < 2 * M;  q : ℕ;  hq : q < 2 * M
      --> ⊢ 0 = SpinOrbitals.δ p q - SpinOrbitals.δ (p % 2) (q % 2) * ∫ (y : Space), (φ (p / 2)).f y * (φ (q / 2)).f y
      rw [← ov_def, hφ _ (by omega) _ (by omega)]; simp only [SpinOrbitals.δ, dl]; /-> ⊢ 0 = (if p = q then 1 else 0) - (if p % 2 = q % 2 then 1 else 0) * ↑(if p / 2 = q / 2 then 1 else 0) -/ split_ifs <;> first | omega | simp)
  --> m : SpinOrbitals (fun x => x % 2) (spinCount 19 10)
  --> h1 : ∀ p < 2 * M, ∀ q < 2 * M, p % 2 = q % 2 → m.γ p q = spinRdm₁ 10 w.ψ (p % 2) (φ (p / 2)).f (φ (q / 2)).f
  --> h2 : ∀ p < 2 * M, ∀ q < 2 * M, ∀ r < 2 * M, ∀ s < 2 * M, p % 2 = r % 2 → q % 2 = s % 2 → m.Γ p q r s = spinRdm₂ 10 w.ψ (p % 2) (q % 2) (φ (p / 2)).f (φ (q / 2)).f (φ (r / 2)).f (φ (s / 2)).f
  have H (s) (h : s < 2) (t) (ht : t < 2) : 0 ≤ KS M K fun p r => (spinCount 19 10 t - dl s t) * ⟪An s (φ p) w.Ψ, An s (φ r) w.Ψ⟫ -
      ∑ q ∈ range M, ⟪An t (φ q) (An s (φ p) w.Ψ), An t (φ q) (An s (φ r) w.Ψ)⟫ := by
    refine (psd_trace (m.psd_contraction t (I := (range M).image (2 * · + t)) (by simp; omega) M (2 * · + s)) hK fun i _ j _ => hs i j).trans_eq ?_
    --> ⊢ ∑ i ∈ range M, ∑ j ∈ range M, ((↑(spinCount 19 10 t) - SpinOrbitals.δ ((2 * j + s) % 2) t) * m.γ (2 * i + s) (2 * j + s) - ∑ r ∈ image (fun x => 2 * x + t) (range M), m.Γ (2 * i + s) r (2 * j + s) r) * K i j = …
    refine sc fun p hp => sc fun r hr => ?_
    --> p : ℕ;  hp : p < M;  r : ℕ;  hr : r < M
    --> ⊢ ((↑(spinCount 19 10 t) - SpinOrbitals.δ ((2 * r + s) % 2) t) * m.γ (2 * p + s) (2 * r + s) - ∑ r_1 ∈ …, m.Γ (2 * p + s) r_1 (2 * r + s) r_1) * K p r = K p r * (fun p r => …) p r
    have a (p s) (h : s < 2) : (2 * p + s) % 2 = s ∧ (2 * p + s) / 2 = p := by omega
    rw [mul_comm, h1 _ (by omega) _ (by omega) (by omega), sum_image (by intro _ _ _ _; /-> a✝¹ : x₁✝ ∈ ↑(range M);  a✝ : x₂✝ ∈ ↑(range M)  ⊢ (fun x => 2 * x + t) x₁✝ = (fun x => 2 * x + t) x₂✝ → x₁✝ = x₂✝ -/ simp)]
    --> ⊢ K p r * (… * spinRdm₁ 10 w.ψ ((2 * p + s) % 2) (φ ((2 * p + s) / 2)).f (φ ((2 * r + s) / 2)).f - ∑ x ∈ range M, m.Γ (2 * p + s) (2 * x + t) (2 * r + s) (2 * x + t)) = …
    simp only [a _ s h]; congr 2
    --> ⊢ (↑(spinCount 19 10 t) - SpinOrbitals.δ s t) * spinRdm₁ 10 w.ψ s (φ p).f (φ r).f = …
    · exact congrArg₂ _ (by simp [SpinOrbitals.δ, dl]) (Fock.inner_destroy₁ _ w.pauli w.rapid (Fn.rapid _) (Fn.rapid _)).symm
    --> ⊢ ∑ x ∈ range M, m.Γ (2 * p + s) (2 * x + t) (2 * r + s) (2 * x + t) = ∑ q ∈ range M, ⟪((An t) (φ q)) (((An s) (φ p)) w.Ψ), ((An t) (φ q)) (((An s) (φ r)) w.Ψ)⟫
    · refine sc fun q hq => ?_
      --> q : ℕ;  hq : q < M  ⊢ m.Γ (2 * p + s) (2 * q + t) (2 * r + s) (2 * q + t) = …
      rw [h2 _ (by omega) _ (by omega) _ (by omega) _ (by omega) (by omega) rfl]; simp only [a _ s h, a _ t ht]
      --> ⊢ spinRdm₂ 10 w.ψ s t (φ p).f (φ q).f (φ r).f (φ q).f = …
      exact (Fock.inner_destroy₂ _ _ w.pauli w.rapid (Fn.rapid _) (Fn.rapid _) (Fn.rapid _) (Fn.rapid _)).symm
  have := sum_nonneg fun s h => sum_nonneg fun t ht => H s (mem_range.1 h) t (mem_range.1 ht)
  --> this : 0 ≤ ∑ i ∈ range 2, ∑ i_1 ∈ range 2, KS M K fun p r => (↑(spinCount 19 10 i_1) - dl i i_1) * ⟪((An i) (φ p)) w.Ψ, ((An i) (φ r)) w.Ψ⟫ - ∑ q ∈ range M, ⟪((An i_1) (φ q)) (((An i) (φ p)) w.Ψ), ((An i_1) (φ q)) (((An i) (φ r)) w.Ψ)⟫
  simp only [← KS_sum] at this; rw [← sub_nonneg]; refine this.trans_eq ?_
  --> this : 0 ≤ KS M K fun i j => ∑ a ∈ range 2, ∑ a_1 ∈ range 2, ((↑(spinCount 19 10 a_1) - dl a a_1) * ⟪((An a) (φ i)) w.Ψ, ((An a) (φ j)) w.Ψ⟫ - ∑ q ∈ range M, ⟪((An a_1) (φ q)) (((An a) (φ i)) w.Ψ), ((An a_1) (φ q)) (((An a) (φ j)) w.Ψ)⟫)
  --> ⊢ (KS M K fun i j => ∑ a ∈ range 2, ∑ a_1 ∈ range 2, ((↑(spinCount 19 10 a_1) - dl a a_1) * ⟪((An a) (φ i)) w.Ψ, ((An a) (φ j)) w.Ψ⟫ - ∑ q ∈ range M, ⟪((An a_1) (φ q)) (((An a) (φ i)) w.Ψ), ((An a_1) (φ q)) (((An a) (φ j)) w.Ψ)⟫)) = 18 * w.H1 M φ K - w.H2 M φ …
  rw [H1, H2, mul_sum, ← sum_sub_distrib]; p1; rw [sum_comm, mul_sum, ← sum_sub_distrib]; p1
  --> x✝² : x✝³ < M;  x✝ : x✝¹ < M
  --> ⊢ K x✝³ x✝¹ * (fun i j => …) x✝³ x✝¹ = 18 * (K x✝³ x✝¹ * (w.γ (φ x✝³)) (φ x✝¹)) - ∑ x ∈ range M, ∑ s ∈ range M, (if x = s then K x✝³ x✝¹ else 0) * (w.Γ2 ((tp (φ x✝³)) (φ x))) ((tp (φ x✝¹)) (φ s))
  simp +contextual only [ite_mul, zero_mul, sum_ite_eq, if_true, ← mul_sum]
  --> ⊢ K x✝³ x✝¹ * ∑ a ∈ range 2, ∑ a_1 ∈ range 2, ((↑(spinCount 19 10 a_1) - dl a a_1) * ⟪((An a) (φ x✝³)) w.Ψ, ((An a) (φ x✝¹)) w.Ψ⟫ - ∑ q ∈ range M, ⟪((An a_1) (φ q)) (((An a) (φ x✝³)) w.Ψ), ((An a_1) (φ q)) (((An a) (φ x✝¹)) w.Ψ)⟫) = … - K x✝³ x✝¹ * ∑ i ∈ range M, (w.Γ2 ((tp (φ x✝³)) (φ i))) ((tp (φ x✝¹)) (φ i))
  simp only [γ_def, Γ_def, sum2, sum_add_distrib, dl_self, dl01, dl10]; norm_num [spinCount]; ring
end St

def sy (s : ℕ) : Fn →ₗ[ℝ] Fn →ₗ[ℝ] F2 := tp + sg s • tp.flip
theorem sy_def (s f g) : sy s f g = tp f g + sg s • tp g f := rfl
theorem sy_swap (s f g) : sy s g f = sg s • sy s f g := by
  simp only [sy_def]; /-> ⊢ (tp g) f + sg s • (tp f) g = sg s • ((tp f) g + sg s • (tp g) f) -/ rcases sg_cases s with h | h <;> rw [h] <;> module
theorem sy_ty (s) {p q c f g} (hf : Par p f) (hg : Par q g) (h : (p + q) % 2 = c % 2) : Ty s c (sy s f g) := by
  constructor <;> intro x <;> simp only [sy_def, F2.add_f, F2.smul_f, tp_f, Matrix.cons_val, hf _, hg _, ← sg_congr h, sg_add]
  --> x : Config 2
  --> ⊢ f.f (x 1) * g.f (x 0) + sg s * (g.f (x 1) * f.f (x 0)) = sg s * (f.f (x 0) * g.f (x 1) + sg s * (g.f (x 0) * f.f (x 1)))
  · rcases sg_cases s with h | h <;> rw [h] <;> ring
  --> x : Config 2
  --> ⊢ sg p * f.f (x 0) * (sg q * g.f (x 1)) + sg s * (sg q * g.f (x 0) * (sg p * f.f (x 1))) = sg p * sg q * (f.f (x 0) * g.f (x 1) + sg s * (g.f (x 0) * f.f (x 1)))
  · ring

theorem St.fold (w : St) {M n pi pj pp pos} (φ : ℕ → Fn) (h : Pairs M n pi pj pp pos) (hs : ∀ p q, pp p q = pp q p)
    (W : ℕ → ℕ → ℕ → ℕ → ℝ) (hW : ∀ p < M, ∀ q < M, ∀ r < M, ∀ s < M, pp p q = pp r s ∨ W p q r s = 0) :
    w.H2 M φ W = ∑ s ∈ range 2, ∑ c ∈ range 2, ∑ i ∈ range (n c), ∑ j ∈ range (n c),
      wt (pi c i) (pj c i) * wt (pi c j) (pj c j) * (W (pi c i) (pj c i) (pi c j) (pj c j) + W (pj c i) (pi c i) (pj c j) (pi c j) +
        sg s * (W (pj c i) (pi c i) (pi c j) (pj c j) + W (pi c i) (pj c i) (pj c j) (pi c j))) / 4 *
      w.Γ2 (sy s (φ (pi c i)) (φ (pj c i))) (sy s (φ (pi c j)) (φ (pj c j))) := by
  rw [St.H2, h.sum]; symm; refine pull2.trans (sc fun c hc => pull2.trans (sc fun i hi => ?_))
  --> c : ℕ;  hc : c < 2;  i : ℕ;  hi : i < n c
  --> ⊢ ∑ a ∈ range 2, ∑ j ∈ range (n c), … * (… + sg a * …) / 4 * (w.Γ2 (((sy a) (φ (pi c i))) (φ (pj c i)))) (((sy a) (φ (pi c j))) (φ (pj c j))) = wt (pi c i) (pj c i) * (∑ r ∈ range M, ∑ s ∈ range M, W (pi c i) (pj c i) r s * (w.Γ2 ((tp (φ (pi c i))) (φ (pj c i)))) ((tp (φ r)) (φ s)) + ∑ r ∈ range M, ∑ s ∈ range M, W (pj c i) (pi c i) r s * (w.Γ2 ((tp (φ (pj c i))) (φ (pi c i)))) ((tp (φ r)) (φ s)))
  simp only [← sum_add_distrib]; rw [h.sum, sum_eq_single_of_mem (s := range 2) (f := fun c => ∑ j ∈ range (n c), _) c (mem_range.2 hc)]
  · rw [mul_sum]; refine pull2.trans (sc fun j _ => ?_)
    --> j : ℕ;  x✝ : j < n c  ⊢ (long)
    simp only [sum2, sy_def]; lin; simp only [sg_zero, sg_one, w.Γ_swap (φ (pj c i)) (φ (pi c i))]; ring
  · intro d hd ne; refine sum_eq_zero fun j hj => ?_
    --> d : ℕ;  hd : d ∈ range 2;  ne : d ≠ c;  j : ℕ;  hj : j ∈ range (n d)
    --> ⊢ wt (pi d j) (pj d j) * (W (pi c i) (pj c i) (pi d j) (pj d j) * … ((tp (φ (pi d j))) (φ (pj d j))) + W (pj c i) (pi c i) (pi d j) (pj d j) * … ((tp (φ (pi d j))) (φ (pj d j))) + (W (pi c i) (pj c i) (pj d j) (pi d j) * (w.Γ2 ((tp (φ (pi c i))) (φ (pj c i)))) ((tp (φ (pj d j))) (φ (pi d j))) + W (pj c i) (pi c i) (pj d j) (pi d j) * (w.Γ2 ((tp (φ (pj c i))) (φ (pi c i)))) ((tp (φ (pj d j))) (φ (pi d j))))) = 0
    obtain ⟨a1, a2, a3, -⟩ := h.2 c hc i hi; obtain ⟨b1, b2, b3, -⟩ := h.2 d (mem_range.1 hd) j (mem_range.1 hj)
    --> a1 : pi c i < M;  a2 : pj c i ≤ pi c i;  a3 : pp (pi c i) (pj c i) = c;  b1 : pi d j < M
    --> b2 : pj d j ≤ pi d j;  b3 : pp (pi d j) (pj d j) = d
    have a4 := hs (pi c i) (pj c i); have b4 := hs (pi d j) (pj d j)
    --> a4 : pp (pi c i) (pj c i) = pp (pj c i) (pi c i);  b4 : pp (pi d j) (pj d j) = pp (pj d j) (pi d j)
    have z (p q r s) (k : p < M ∧ q < M ∧ r < M ∧ s < M ∧ pp p q ≠ pp r s) := (hW p k.1 q k.2.1 r k.2.2.1 s k.2.2.2.1).resolve_left k.2.2.2.2
    --> z : ∀ (p q r s : ℕ), p < M ∧ q < M ∧ r < M ∧ s < M ∧ pp p q ≠ pp r s → W p q r s = 0
    simp (disch := omega) only [z]; /-> ⊢ wt (pi d j) (pj d j) * (0 * … + 0 * … + (0 * … + 0 * …)) = 0 -/ simp
end S
end
end

-- Module Kern
def Kern.Facts : Prop :=
  (∀ «i» : ℕ, «i» < (6 : ℕ) → ((0 : ℝ) < (Numerics.«kr» («i» + (1 : ℕ))))) ∧
  (∀ «i» : ℕ, «i» < (Numerics.«ln») → (((0 : ℝ) < (Numerics.«lc» «i»)) ∧ ((0 : ℝ) < (Numerics.«lt» «i»)))) ∧
  (∀ «i» : ℕ, «i» < (Numerics.«nn») → (((0 : ℝ) < (Numerics.«nc» «i»)) ∧ ((0 : ℝ) < … (the rest restates the numerics in Lean)
section
noncomputable section
namespace S
open QM Finset Numerics

section
variable {p : ℝ} (P : Space)
def JJ (p : ℝ) (P : Space) (n : ℕ) : ℝ := ∫ x : Space, ‖x‖ ^ n * gto p P 0 x
def dot3 (P x : Space) : ℝ := P 0 * x 0 + P 1 * x 1 + P 2 * x 2
def KK (p : ℝ) (P : Space) (n : ℕ) : ℝ := ∫ x : Space, ‖x‖ ^ n * dot3 P x * gto p P 0 x

theorem stein (hp : 0 < p) (u : Fin 3 → Space → ℝ) (hu : ∀ k, Tempered (u k)) {f g : Space → ℝ}
    (hf : ∀ x, f x = ∑ k, u k x * (x k - P k)) (hg : ∀ x ≠ 0, g x = ∑ k, pd (unit k) (u k) x) :
    2 * p * ∫ x, f x * gto p P 0 x = ∫ x, g x * gto p P 0 x := by
  have ht : Trial (gto p P 0) := by fun_prop (disch := assumption)
  have e (k x) : pd (unit k) (gto p P 0) x = -(2 * p * (x k - P k) * gto p P 0 x) := by
    rw [pd_gto]; /-> ⊢ (fun x => ↑(0 k) * gto p P (Function.update 0 k (0 k - 1)) x - 2 * p * gto p P (Function.update 0 k (0 k + 1)) x) x = … -/ fin_cases k <;> simp [gto, Fin.prod_univ_three, mul_assoc]
  trans ∑ k, ∫ x, pd (unit k) (u k) x * gto p P 0 x
  --> ⊢ 2 * p * ∫ (x : Space), f x * gto p P 0 x = ∑ k, ∫ (x : Space), pd (unit k) (u k) x * gto p P 0 x
  · simp only [hf, sum_mul]
    --> ⊢ 2 * p * ∫ (x : Space), ∑ i, u i x * (x.ofLp i - P.ofLp i) * gto p P 0 x = …
    rw [integral_finsetSum _ fun k _ => by have := hu k; generalize gto p P 0 = G at *; fun_prop, mul_sum]
    --> ⊢ ∑ i, 2 * p * ∫ (a : Space), u i a * (a.ofLp i - P.ofLp i) * gto p P 0 a = …
    refine sum_congr rfl fun k _ => ?_
    --> k : Fin 3;  x✝ : k ∈ univ  ⊢ 2 * p * ∫ (a : Space), u k a * (a.ofLp k - P.ofLp k) * gto p P 0 a = …
    rw [← neg_inj, ← by_parts (hu k) ht, ← integral_const_mul, ← integral_neg]; congr 1; ext x; rw [e]; /-> x : Space  ⊢ -(2 * p * (u k x * (x.ofLp k - P.ofLp k) * gto p P 0 x)) = u k x * -(2 * p * (x.ofLp k - P.ofLp k) * gto p P 0 x) -/ ring
  --> ⊢ ∑ k, ∫ (x : Space), pd (unit k) (u k) x * gto p P 0 x = ∫ (x : Space), g x * gto p P 0 x
  · rw [← integral_finsetSum _ fun k _ => by have := hu k; generalize gto p P 0 = G at *; /-> k : Fin 3;  x✝ : k ∈ univ;  this : Tempered (u k);  G : Space → ℝ;  ht : Trial G;  e : ∀ (k : Fin 3) (x : Space), pd (unit k) G x = -(2 * p * (x.ofLp k - P.ofLp k) * G x)  ⊢ Integrable (fun x => pd (unit k) (u k) x * G x) volume -/ fun_prop]
    --> ⊢ ∫ (a : Space), ∑ i, pd (unit i) (u i) a * gto p P 0 a = ∫ (x : Space), g x * gto p P 0 x
    refine integral_congr_ae ?_
    --> ⊢ (fun a => ∑ i, pd (unit i) (u i) a * gto p P 0 a) =ᵐ[volume] fun x => g x * gto p P 0 x
    filter_upwards [volume.ae_ne (0 : Space)] with x hx; /-> x : Space;  hx : x ≠ 0  ⊢ ∑ i, pd (unit i) (u i) x * gto p P 0 x = g x * gto p P 0 x -/ rw [hg x hx, sum_mul]

theorem pd_npow (n : ℕ) (k) {x : Space} (hx : x ≠ 0) : pd (unit k) (fun x : Space => ‖x‖ ^ n) x = n * ‖x‖ ^ n * x k / ‖x‖ ^ 2 := by
  have h := pd_norm k (c := 0) hx
  --> h : pd (unit k) (fun y => ‖y - 0‖) x = (x.ofLp k - WithLp.ofLp 0 k) / ‖x - 0‖
  have hn : ‖x‖ ≠ 0 := by simpa
  simp only [sub_zero, PiLp.zero_apply] at h
  --> h : pd (unit k) (fun y => ‖y‖) x = x.ofLp k / ‖x‖
  rw [pd_comp (f := fun x : Space => ‖x‖) (hasDerivAt_pow n _) (differentiableAt_id.norm ℝ hx), h]
  --> ⊢ ↑n * ‖x‖ ^ (n - 1) * (x.ofLp k / ‖x‖) = ↑n * ‖x‖ ^ n * x.ofLp k / ‖x‖ ^ 2
  cases n <;> simp; field_simp; /-> ⊢ ‖x‖ ^ n✝ * x.ofLp k * ‖x‖ = x.ofLp k * ‖x‖ ^ (n✝ + 1) -/ ring

theorem JJ_step (hp : 0 < p) (n : ℕ) : JJ p P (n + 2) = KK p P n + (n + 3) / (2 * p) * JJ p P n := by
  have ht : Trial (gto p P 0) := by fun_prop (disch := assumption)
  have := stein P hp (fun k x => ‖x‖ ^ n * x k) (fun k => by fun_prop) (f := fun x => ‖x‖ ^ (n + 2) - ‖x‖ ^ n * dot3 P x)
    (g := fun x => (n + 3) * ‖x‖ ^ n) (fun x => by simp only [pow_add, nsq, dot3, Fin.sum_univ_three]; ring) fun x hx => by
      --> x : Space;  hx : x ≠ 0  ⊢ (↑n + 3) * ‖x‖ ^ n = ∑ k, pd (unit k) (fun x => ‖x‖ ^ n * x.ofLp k) x
      have hn : ‖x‖ ≠ 0 := by simpa
      have e (k) : pd (unit k) (fun x : Space => ‖x‖ ^ n * x k) x = n * ‖x‖ ^ n * x k / ‖x‖ ^ 2 * x k + ‖x‖ ^ n := by
        rw [pd_mul (f := fun x : Space => ‖x‖ ^ n) ((differentiableAt_id.norm ℝ hx).pow n) (by fun_prop), pd_npow n k hx]; /-> ⊢ … + ‖x‖ ^ n * pd (unit k) (fun x => x.ofLp k) x = ↑n * ‖x‖ ^ n * x.ofLp k / ‖x‖ ^ 2 * x.ofLp k + ‖x‖ ^ n -/ simp [pd_coord]
      simp only [e, Fin.sum_univ_three]; field_simp; rw [nsq]; /-> ⊢ (↑n + 3) * (x.ofLp 0 ^ 2 + x.ofLp 1 ^ 2 + x.ofLp 2 ^ 2) = ↑n * x.ofLp 0 ^ 2 + (x.ofLp 0 ^ 2 + x.ofLp 1 ^ 2 + x.ofLp 2 ^ 2) + (↑n * x.ofLp 1 ^ 2 + (x.ofLp 0 ^ 2 + x.ofLp 1 ^ 2 + x.ofLp 2 ^ 2)) + (↑n * x.ofLp 2 ^ 2 + (x.ofLp 0 ^ 2 + x.ofLp 1 ^ 2 + x.ofLp 2 ^ 2)) -/ ring
  --> this : 2 * p * ∫ (x : Space), (‖x‖ ^ (n + 2) - ‖x‖ ^ n * dot3 P x) * gto p P 0 x = ∫ (x : Space), (↑n + 3) * ‖x‖ ^ n * gto p P 0 x
  unfold JJ KK; generalize gto p P 0 = G at *
  --> G : Space → ℝ;  ht : Trial G
  --> this : 2 * p * ∫ (x : Space), (‖x‖ ^ (n + 2) - ‖x‖ ^ n * dot3 P x) * G x = ∫ (x : Space), (↑n + 3) * ‖x‖ ^ n * G x
  --> ⊢ ∫ (x : Space), ‖x‖ ^ (n + 2) * G x = (∫ (x : Space), ‖x‖ ^ n * dot3 P x * G x) + (↑n + 3) / (2 * p) * ∫ (x : Space), ‖x‖ ^ n * G x
  simp only [sub_mul, mul_assoc (n + 3 : ℝ), integral_const_mul] at this
  --> this : 2 * p * ∫ (x : Space), ‖x‖ ^ (n + 2) * G x - ‖x‖ ^ n * dot3 P x * G x = (↑n + 3) * ∫ (a : Space), ‖a‖ ^ n * G a
  rw [integral_sub (by fun_prop) (by unfold dot3; fun_prop)] at this
  --> this : 2 * p * ((∫ (a : Space), ‖a‖ ^ (n + 2) * G a) - ∫ (a : Space), ‖a‖ ^ n * dot3 P a * G a) = …
  rw [div_mul_eq_mul_div, ← this, mul_div_cancel_left₀ _ (by positivity)]; /-> ⊢ ∫ (x : Space), ‖x‖ ^ (n + 2) * G x = … + ((∫ (a : Space), ‖a‖ ^ (n + 2) * G a) - ∫ (a : Space), ‖a‖ ^ n * dot3 P a * G a) -/ ring

theorem KK_step (hp : 0 < p) (n : ℕ) {g : Space → ℝ} (hg : ∀ x ≠ 0, g x = n * ‖x‖ ^ n * dot3 P x / ‖x‖ ^ 2) :
    KK p P n = ‖P‖ ^ 2 * JJ p P n + (∫ x, g x * gto p P 0 x) / (2 * p) := by
  have ht : Trial (gto p P 0) := by fun_prop (disch := assumption)
  have := stein P hp (fun k x => P k * ‖x‖ ^ n) (fun k => by fun_prop) (f := fun x => ‖x‖ ^ n * dot3 P x - ‖P‖ ^ 2 * ‖x‖ ^ n)
    (g := g) (fun x => by simp only [nsq P, dot3, Fin.sum_univ_three]; ring) fun x hx => by
      --> x : Space;  hx : x ≠ 0  ⊢ g x = ∑ k, pd (unit k) (fun x => P.ofLp k * ‖x‖ ^ n) x
      have e (k) : pd (unit k) (fun x : Space => P k * ‖x‖ ^ n) x = P k * (n * ‖x‖ ^ n * x k / ‖x‖ ^ 2) := by
        rw [pd_mul (g := fun x : Space => ‖x‖ ^ n) (by fun_prop) ((differentiableAt_id.norm ℝ hx).pow n), pd_npow n k hx]; /-> ⊢ pd (unit k) (fun x => P.ofLp k) x * ‖x‖ ^ n + … = P.ofLp k * (↑n * ‖x‖ ^ n * x.ofLp k / ‖x‖ ^ 2) -/ simp [pd_const]
      simp only [e, hg x hx, Fin.sum_univ_three, dot3]; /-> ⊢ ↑n * ‖x‖ ^ n * (P.ofLp 0 * x.ofLp 0 + P.ofLp 1 * x.ofLp 1 + P.ofLp 2 * x.ofLp 2) / ‖x‖ ^ 2 = P.ofLp 0 * (↑n * ‖x‖ ^ n * x.ofLp 0 / ‖x‖ ^ 2) + P.ofLp 1 * (↑n * ‖x‖ ^ n * x.ofLp 1 / ‖x‖ ^ 2) + P.ofLp 2 * (↑n * ‖x‖ ^ n * x.ofLp 2 / ‖x‖ ^ 2) -/ ring
  --> this : 2 * p * ∫ (x : Space), (‖x‖ ^ n * dot3 P x - ‖P‖ ^ 2 * ‖x‖ ^ n) * gto p P 0 x = ∫ (x : Space), g x * gto p P 0 x
  unfold JJ KK; generalize gto p P 0 = G at *
  --> G : Space → ℝ;  ht : Trial G
  --> this : 2 * p * ∫ (x : Space), (‖x‖ ^ n * dot3 P x - ‖P‖ ^ 2 * ‖x‖ ^ n) * G x = ∫ (x : Space), g x * G x
  --> ⊢ ∫ (x : Space), ‖x‖ ^ n * dot3 P x * G x = (‖P‖ ^ 2 * ∫ (x : Space), ‖x‖ ^ n * G x) + (∫ (x : Space), g x * G x) / (2 * p)
  simp only [sub_mul, mul_assoc (‖P‖ ^ 2)] at this
  --> this : 2 * p * ∫ (x : Space), ‖x‖ ^ n * dot3 P x * G x - ‖P‖ ^ 2 * (‖x‖ ^ n * G x) = ∫ (x : Space), g x * G x
  rw [integral_sub (by unfold dot3; fun_prop) (by fun_prop), integral_const_mul] at this
  --> this : 2 * p * ((∫ (a : Space), ‖a‖ ^ n * dot3 P a * G a) - ‖P‖ ^ 2 * ∫ (a : Space), ‖a‖ ^ n * G a) = ∫ (x : Space), g x * G x
  rw [← this, mul_div_cancel_left₀ _ (by positivity)]; /-> ⊢ … = … + ((∫ (a : Space), ‖a‖ ^ n * dot3 P a * G a) - ‖P‖ ^ 2 * ∫ (a : Space), ‖a‖ ^ n * G a) -/ ring

theorem odd_start (hp : 0 < p) : let c := √(Real.pi / p) ^ 3; let m := cm (1 / p) (‖P‖ ^ 2)
    let a0 := (‖P‖ ^ 2 - 1 / p * 0.5) * m + √(1 / p) * rpi * Real.exp (-(‖P‖ ^ 2 / (1 / p)))
    ∫ x, 1 / ‖x‖ * dot3 P x * gto p P 0 x = c * a0 ∧ JJ p P 1 = c * (a0 + 1 / p * m) := by
  have d0 (x) : qm_gauss_derivative 0 p x = 1 := by rw [qm_gauss_derivative]; /-> ⊢ (if 0 = 0 then 1 else -2 * p * if 0 = 1 then x else x * qm_gauss_derivative (0 - 1) p x + ↑(0 - 1) * qm_gauss_derivative (0 - 2) p x) = 1 -/ simp
  have d1 (x) : qm_gauss_derivative 1 p x = -2 * p * x := by rw [qm_gauss_derivative]; /-> ⊢ (if 1 = 0 then 1 else -2 * p * if 1 = 1 then x else x * qm_gauss_derivative (1 - 1) p x + ↑(1 - 1) * qm_gauss_derivative (1 - 2) p x) = -2 * p * x -/ simp
  have d2 (x) : qm_gauss_derivative 2 p x = -2 * p * (x * (-2 * p * x) + 1) := by rw [qm_gauss_derivative]; /-> ⊢ (if 2 = 0 then 1 else -2 * p * if 2 = 1 then x else x * qm_gauss_derivative (2 - 1) p x + ↑(2 - 1) * qm_gauss_derivative (2 - 2) p x) = -2 * p * (x * (-2 * p * x) + 1) -/ simp [d0, d1]
  have c0 (x) : qm_gauss_coefficient 0 0 x = 1 := by rw [qm_gauss_coefficient]; simp
  have c1 (x) : qm_gauss_coefficient 1 0 x = 0 := by rw [qm_gauss_coefficient]; /-> ⊢ (if 1 < 0 ∨ 2 * 0 < 1 then 0 else if 0 = 0 then 1 else x * qm_gauss_coefficient (1 - 1) (0 - 1) x + ↑(1 - 1) * qm_gauss_coefficient (1 - 2) (0 - 1) x) = 0 -/ simp
  have c2 (x) : qm_gauss_coefficient 1 1 x = x := by rw [qm_gauss_coefficient]; /-> ⊢ (if 1 < 1 ∨ 2 * 1 < 1 then 0 else if 1 = 0 then 1 else x * qm_gauss_coefficient (1 - 1) (1 - 1) x + ↑(1 - 1) * qm_gauss_coefficient (1 - 2) (1 - 1) x) = x -/ simp [c0]
  have c3 (x) : qm_gauss_coefficient 2 0 x = 0 := by rw [qm_gauss_coefficient]; /-> ⊢ (if 2 < 0 ∨ 2 * 0 < 2 then 0 else if 0 = 0 then 1 else x * qm_gauss_coefficient (2 - 1) (0 - 1) x + ↑(2 - 1) * qm_gauss_coefficient (2 - 2) (0 - 1) x) = 0 -/ simp
  have c4 (x) : qm_gauss_coefficient 2 1 x = 1 := by rw [qm_gauss_coefficient]; /-> ⊢ (if 2 < 1 ∨ 2 * 1 < 2 then 0 else if 1 = 0 then 1 else x * qm_gauss_coefficient (2 - 1) (1 - 1) x + ↑(2 - 1) * qm_gauss_coefficient (2 - 2) (1 - 1) x) = 1 -/ simp [c0, c1]
  have c5 (x) : qm_gauss_coefficient 2 2 x = x * x := by rw [qm_gauss_coefficient]; /-> ⊢ (if 2 < 2 ∨ 2 * 2 < 2 then 0 else if 2 = 0 then 1 else x * qm_gauss_coefficient (2 - 1) (2 - 1) x + ↑(2 - 1) * qm_gauss_coefficient (2 - 2) (2 - 1) x) = x * x -/ simp [c2, HermiteGaussian.coefficient_eq_zero]
  let l : Fin 7 → Fin 3 → ℕ := ![![0, 0, 0], ![1, 0, 0], ![0, 1, 0], ![0, 0, 1], ![2, 0, 0], ![0, 2, 0], ![0, 0, 2]]
  have key (α β : ℝ) : ∫ x, 1 / ‖x‖ * (α * dot3 P x + β * ‖x‖ ^ 2) * gto p P 0 x = 2 * Real.pi / p *
      (α * ‖P‖ ^ 2 * (boys 0 (p * ‖P‖ ^ 2) - boys 1 (p * ‖P‖ ^ 2)) + β * ((‖P‖ ^ 2 + 3 / (2 * p)) * boys 0 (p * ‖P‖ ^ 2) -
        (2 * ‖P‖ ^ 2 + 3 / (2 * p)) * boys 1 (p * ‖P‖ ^ 2) + ‖P‖ ^ 2 * boys 2 (p * ‖P‖ ^ 2))) := by
    let c : Fin 7 → ℝ := ![(α + β) * ‖P‖ ^ 2 + 3 * β / (2 * p), (α + 2 * β) * P 0 / (2 * p), (α + 2 * β) * P 1 / (2 * p),
      (α + 2 * β) * P 2 / (2 * p), β / (4 * p ^ 2), β / (4 * p ^ 2), β / (4 * p ^ 2)]
    trans ∫ x, ∑ i, c i * (1 / ‖x - 0‖ * hermiteGauss p (l i) (P - x))
    --> ⊢ … = ∫ (x : Space), ∑ i, c i * (1 / ‖x - 0‖ * hermiteGauss p (l i) (P - x))
    · congr 1; ext x
      --> x : Space
      --> ⊢ 1 / ‖x‖ * (α * dot3 P x + β * ‖x‖ ^ 2) * gto p P 0 x = ∑ i, c i * (1 / ‖x - 0‖ * hermiteGauss p (l i) (P - x))
      simp only [hermiteGauss, gto0, norm_sub_rev P, sub_zero]; generalize Real.exp _ = e; generalize 1 / ‖x‖ = i
      --> e i : ℝ
      --> ⊢ i * (α * dot3 P x + β * ‖x‖ ^ 2) * e = ∑ x_1, c x_1 * (i * ((∏ x_2, qm_gauss_derivative (l x_1 x_2) p ((P - x).ofLp x_2)) * e))
      simp only [c, nsq]; simp only [Fin.sum_univ_seven, Fin.prod_univ_three, l, Matrix.cons_val, d0, d1, d2, dot3, PiLp.sub_apply]; field_simp; ring
    --> ⊢ ∫ (x : Space), ∑ i, c i * (1 / ‖x - 0‖ * hermiteGauss p (l i) (P - x)) = …
    · rw [integral_finsetSum _ fun i _ => by
        --> i : Fin 7;  x✝ : i ∈ univ
        --> ⊢ Integrable (fun x => c i * (1 / ‖x - 0‖ * hermiteGauss p (l i) (P - x))) volume
        have := HermiteGaussian.rapid (l := l i) (P := P) hp
        --> this : Rapid fun x => hermiteGauss p (l i) (P - x)
        exact (Weight.mul_rapid (f := fun x : Space => 1 / ‖x - 0‖) (by fun_prop) this).integrable.const_mul _]
      --> ⊢ ∑ i, ∫ (a : Space), c i * (1 / ‖a - 0‖ * hermiteGauss p (l i) (P - a)) = …
      simp only [integral_const_mul, hermiteGauss_coulomb hp, hermiteCoulomb_eq_sum, c, nsq]
      simp only [Fin.sum_univ_seven, l, Matrix.cons_val, sum_range_succ, sum_range_zero, c0, c1, c2, c3, c4, c5, sub_zero, Nat.reduceAdd]
      generalize boys 0 _ = b0; generalize boys 1 _ = b1; generalize boys 2 _ = b2; field_simp; /-> b0 b1 b2 : ℝ  ⊢ (long) -/ ring
  have b1 := boys_succ 0 (p * ‖P‖ ^ 2); have b2 := boys_succ 1 (p * ‖P‖ ^ 2)
  --> b1 : (2 * ↑0 + 1) * boys 0 (p * ‖P‖ ^ 2) = 2 * (p * ‖P‖ ^ 2) * boys (0 + 1) (p * ‖P‖ ^ 2) + Real.exp (-(p * ‖P‖ ^ 2))
  --> b2 : (2 * ↑1 + 1) * boys 1 (p * ‖P‖ ^ 2) = 2 * (p * ‖P‖ ^ 2) * boys (1 + 1) (p * ‖P‖ ^ 2) + Real.exp (-(p * ‖P‖ ^ 2))
  have k1 := key 1 0; have k2 := key 0 1
  --> k1 : ∫ (x : Space), 1 / ‖x‖ * (1 * dot3 P x + 0 * ‖x‖ ^ 2) * gto p P 0 x = 2 * Real.pi / p * (1 * ‖P‖ ^ 2 * (boys 0 (p * ‖P‖ ^ 2) - boys 1 (p * ‖P‖ ^ 2)) + 0 * ((‖P‖ ^ 2 + 3 / (2 * p)) * boys 0 (p * ‖P‖ ^ 2) - (2 * ‖P‖ ^ 2 + 3 / (2 * p)) * boys 1 (p * ‖P‖ ^ 2) + ‖P‖ ^ 2 * boys 2 (p * ‖P‖ ^ 2)))
  --> k2 : ∫ (x : Space), 1 / ‖x‖ * (0 * dot3 P x + 1 * ‖x‖ ^ 2) * gto p P 0 x = 2 * Real.pi / p * (0 * ‖P‖ ^ 2 * (boys 0 (p * ‖P‖ ^ 2) - boys 1 (p * ‖P‖ ^ 2)) + 1 * ((‖P‖ ^ 2 + 3 / (2 * p)) * boys 0 (p * ‖P‖ ^ 2) - (2 * ‖P‖ ^ 2 + 3 / (2 * p)) * boys 1 (p * ‖P‖ ^ 2) + ‖P‖ ^ 2 * boys 2 (p * ‖P‖ ^ 2)))
  simp only [one_mul, zero_mul, add_zero, zero_add] at k1 k2
  --> k1 : ∫ (x : Space), 1 / ‖x‖ * dot3 P x * gto p P 0 x = 2 * Real.pi / p * (‖P‖ ^ 2 * …)
  --> k2 : ∫ (x : Space), 1 / ‖x‖ * ‖x‖ ^ 2 * gto p P 0 x = 2 * Real.pi / p * …
  have e : JJ p P 1 = ∫ x : Space, 1 / ‖x‖ * ‖x‖ ^ 2 * gto p P 0 x := by
    unfold JJ; congr 1; ext x; congr 1; by_cases h : ‖x‖ = 0; simp [h]; /-> x : Space;  h : ¬‖x‖ = 0  ⊢ ‖x‖ ^ 1 = 1 / ‖x‖ * ‖x‖ ^ 2 -/ field_simp
  have hs : √(1 / p) = 1 / p / √(1 / p) := (Real.div_sqrt).symm
  intro c m a0
  --> c m a0 : ℝ
  --> ⊢ ∫ (x : Space), 1 / ‖x‖ * dot3 P x * gto p P 0 x = c * a0 ∧ JJ p P 1 = c * (a0 + 1 / p * m)
  have hm : c * m = 2 * Real.pi / p * boys 0 (p * ‖P‖ ^ 2) := by
    simp only [c, m]; rw [cm_eq (by positivity), coul_const hp]; /-> ⊢ √(Real.pi / p) ^ 3 * (2 * rpi / √(1 / p) * boys 0 (‖P‖ ^ 2 / (1 / p))) = √(Real.pi / p) ^ 3 * (2 * rpi / √(1 / p)) * boys 0 (p * ‖P‖ ^ 2) -/ simp [mul_comm p, mul_assoc]
  have he : c * (√(1 / p) * rpi * Real.exp (-(‖P‖ ^ 2 / (1 / p)))) = 2 * Real.pi / p * (Real.exp (-(p * ‖P‖ ^ 2)) / (2 * p)) := by
    rw [hs, coul_const hp, show ‖P‖ ^ 2 / (1 / p) = p * ‖P‖ ^ 2 by field_simp]; /-> ⊢ c * (1 / p / √(1 / p) * rpi * Real.exp (-(p * ‖P‖ ^ 2))) = √(Real.pi / p) ^ 3 * (2 * rpi / √(1 / p)) * … -/ ring
  have ha : c * a0 = (‖P‖ ^ 2 - 1 / p * 0.5) * (c * m) + c * (√(1 / p) * rpi * Real.exp (-(‖P‖ ^ 2 / (1 / p)))) := by
    simp only [a0]; /-> ⊢ c * ((‖P‖ ^ 2 - 1 / p * 0.5) * m + √(1 / p) * rpi * Real.exp (-(‖P‖ ^ 2 / (1 / p)))) = … -/ ring
  rw [e, k1, k2, mul_add c a0, mul_left_comm c (1 / p), ha, hm, he]
  generalize boys 0 _ = c0 at *; generalize Real.exp _ = ex at b1 b2 ⊢
  --> c0 : ℝ
  --> key : ∀ (α β : ℝ), … = 2 * Real.pi / p * (α * ‖P‖ ^ 2 * (c0 - boys 1 (p * ‖P‖ ^ 2)) + β * ((‖P‖ ^ 2 + 3 / (2 * p)) * c0 - … + ‖P‖ ^ 2 * boys 2 (p * ‖P‖ ^ 2)))
  --> k1 : ∫ (x : Space), 1 / ‖x‖ * dot3 P x * gto p P 0 x = 2 * Real.pi / p * (‖P‖ ^ 2 * (c0 - boys 1 (p * ‖P‖ ^ 2)))
  --> k2 : … = 2 * Real.pi / p * ((‖P‖ ^ 2 + 3 / (2 * p)) * c0 - … + ‖P‖ ^ 2 * boys 2 (p * ‖P‖ ^ 2))
  --> hm : c * m = 2 * Real.pi / p * c0;  ex : ℝ
  --> b1 : (2 * ↑0 + 1) * c0 = 2 * (p * ‖P‖ ^ 2) * boys (0 + 1) (p * ‖P‖ ^ 2) + ex
  --> b2 : (2 * ↑1 + 1) * boys 1 (p * ‖P‖ ^ 2) = 2 * (p * ‖P‖ ^ 2) * boys (1 + 1) (p * ‖P‖ ^ 2) + ex
  --> ⊢ 2 * Real.pi / p * (‖P‖ ^ 2 * (c0 - boys 1 (p * ‖P‖ ^ 2))) = (‖P‖ ^ 2 - 1 / p * 0.5) * (2 * Real.pi / p * c0) + 2 * Real.pi / p * (ex / (2 * p)) ∧ 2 * Real.pi / p * ((‖P‖ ^ 2 + 3 / (2 * p)) * c0 - (2 * ‖P‖ ^ 2 + 3 / (2 * p)) * boys 1 (p * ‖P‖ ^ 2) + ‖P‖ ^ 2 * boys 2 (p * ‖P‖ ^ 2)) = (‖P‖ ^ 2 - 1 / p * 0.5) * (2 * Real.pi / p * c0) + 2 * Real.pi / p * (ex / (2 * p)) + 1 / p * (2 * Real.pi / p * c0)
  norm_num at b1 b2
  --> b1 : c0 = 2 * (p * ‖P‖ ^ 2) * boys 1 (p * ‖P‖ ^ 2) + ex
  --> b2 : 3 * boys 1 (p * ‖P‖ ^ 2) = 2 * (p * ‖P‖ ^ 2) * boys 2 (p * ‖P‖ ^ 2) + ex
  rw [b1, show boys 1 (p * ‖P‖ ^ 2) = (2 * (p * ‖P‖ ^ 2) * boys 2 (p * ‖P‖ ^ 2) + ex) / 3 by linarith]
  generalize boys 2 _ = c2
  --> c2 : ℝ  ⊢ (long)
  constructor <;> field_simp <;> ring
end

def RK : Ker := ⟨fun r => r * rq r, by unfold rq; /-> ⊢ Weight fun x => ‖x‖ * (kr 1 + ‖x‖ * (kr 2 + ‖x‖ * (kr 3 + ‖x‖ * (kr 4 + ‖x‖ * (kr 5 + ‖x‖ * kr 6))))) -/ fun_prop⟩
theorem mean_RK : Mean RK rmean := fun p hp P => by
  --> ⊢ ∫ (x : Space), RK.k ‖x‖ * Real.exp (-p * ‖x - P‖ ^ 2) = √(Real.pi / p) ^ 3 * rmean (1 / p) (‖P‖ ^ 2)
  have ht : Trial (gto p P 0) := by fun_prop (disch := assumption)
  trans ∑ i ∈ range 6, kr (i + 1) * JJ p P (i + 1)
  --> ⊢ ∫ (x : Space), RK.k ‖x‖ * Real.exp (-p * ‖x - P‖ ^ 2) = ∑ i ∈ range 6, kr (i + 1) * JJ p P (i + 1)
  · simp only [JJ, ← integral_const_mul]
    --> ⊢ … = ∑ i ∈ range 6, ∫ (a : Space), kr (i + 1) * (‖a‖ ^ (i + 1) * gto p P 0 a)
    rw [← integral_finsetSum _ fun i _ => by generalize gto p P 0 = G at *; /-> i : ℕ;  x✝ : i ∈ range 6;  G : Space → ℝ;  ht : Trial G  ⊢ Integrable (fun a => kr (i + 1) * (‖a‖ ^ (i + 1) * G a)) volume -/ fun_prop]
    --> ⊢ … = ∫ (a : Space), ∑ i ∈ range 6, …
    congr 1; ext x; simp only [RK, rq, gto0, sum_range_succ, sum_range_zero]; /-> x : Space  ⊢ (long) -/ ring
  --> ⊢ ∑ i ∈ range 6, kr (i + 1) * JJ p P (i + 1) = √(Real.pi / p) ^ 3 * rmean (1 / p) (‖P‖ ^ 2)
  have j0 : JJ p P 0 = √(Real.pi / p) ^ 3 := by
    have := hermiteGauss_overlap (q := 0) (l := 0) (m := 0) (P := P) (Q := 0) hp le_rfl
    --> this : ∫ (x : Space), hermiteGauss p 0 (P - x) * hermiteGauss 0 0 (0 - x) = (-1) ^ (0 0 + 0 1 + 0 2) * √(Real.pi / (p + 0)) ^ 3 * hermiteGauss (p * 0 / (p + 0)) (0 + 0) (P - 0)
    simpa [hermiteGauss_zero, JJ, gto0, norm_sub_rev P] using this
  obtain ⟨km, j1⟩ := odd_start P hp
  --> km : ∫ (x : Space), 1 / ‖x‖ * dot3 P x * gto p P 0 x = √(Real.pi / p) ^ 3 * ((‖P‖ ^ 2 - 1 / p * 0.5) * cm (1 / p) (‖P‖ ^ 2) + √(1 / p) * rpi * Real.exp (-(‖P‖ ^ 2 / (1 / p))))
  --> j1 : JJ p P 1 = √(Real.pi / p) ^ 3 * ((‖P‖ ^ 2 - 1 / p * 0.5) * cm (1 / p) (‖P‖ ^ 2) + √(1 / p) * rpi * Real.exp (-(‖P‖ ^ 2 / (1 / p))) + 1 / p * cm (1 / p) (‖P‖ ^ 2))
  have k0 := KK_step P hp 0 (g := fun _ => 0) (by simp)
  --> k0 : KK p P 0 = ‖P‖ ^ 2 * JJ p P 0 + (∫ (x : Space), 0 * gto p P 0 x) / (2 * p)
  have k1 := KK_step P hp 1 (g := fun x => 1 / ‖x‖ * dot3 P x) fun x hx => by
    --> x : Space;  hx : x ≠ 0  ⊢ 1 / ‖x‖ * dot3 P x = ↑1 * ‖x‖ ^ 1 * dot3 P x / ‖x‖ ^ 2
    have hn : ‖x‖ ≠ 0 := by simpa
    push_cast; /-> ⊢ 1 / ‖x‖ * dot3 P x = 1 * ‖x‖ ^ 1 * dot3 P x / ‖x‖ ^ 2 -/ field_simp
  --> k1 : KK p P 1 = ‖P‖ ^ 2 * JJ p P 1 + (∫ (x : Space), 1 / ‖x‖ * dot3 P x * gto p P 0 x) / (2 * p)
  have k (n : ℕ) : KK p P (n + 2) = ‖P‖ ^ 2 * JJ p P (n + 2) + (n + 2) * KK p P n / (2 * p) := by
    rw [KK_step P hp (n + 2) (g := fun x => (n + 2) * (‖x‖ ^ n * dot3 P x)) fun x hx => by
      --> x : Space;  hx : x ≠ 0
      --> ⊢ (↑n + 2) * (‖x‖ ^ n * dot3 P x) = ↑(n + 2) * ‖x‖ ^ (n + 2) * dot3 P x / ‖x‖ ^ 2
      have hn : ‖x‖ ≠ 0 := by simpa
      push_cast; field_simp; /-> ⊢ ‖x‖ ^ n * dot3 P x * ‖x‖ ^ 2 = dot3 P x * ‖x‖ ^ (n + 2) -/ ring]
    --> ⊢ ‖P‖ ^ 2 * JJ p P (n + 2) + (∫ (x : Space), (↑n + 2) * (‖x‖ ^ n * dot3 P x) * gto p P 0 x) / (2 * p) = …
    simp only [mul_assoc (n + 2 : ℝ), integral_const_mul, KK]
  simp only [zero_mul, integral_zero] at k0
  --> k0 : KK p P 0 = ‖P‖ ^ 2 * JJ p P 0 + 0 / (2 * p)
  rw [km] at k1
  --> k1 : KK p P 1 = ‖P‖ ^ 2 * JJ p P 1 + √(Real.pi / p) ^ 3 * ((‖P‖ ^ 2 - 1 / p * 0.5) * cm (1 / p) (‖P‖ ^ 2) + √(1 / p) * rpi * Real.exp (-(‖P‖ ^ 2 / (1 / p)))) / (2 * p)
  simp only [sum_range_succ, sum_range_zero, rmean, pm]
  rw [JJ_step P hp 4, k 2, JJ_step P hp 2, k 0, JJ_step P hp 0, k0, JJ_step P hp 3, k 1, JJ_step P hp 1, k1, j1, j0]
  generalize cm _ _ = m; generalize Real.exp _ = e; generalize √(Real.pi / p) = c; generalize √(1 / p) = q
  --> m e c q : ℝ  ⊢ (long)
  push_cast; ring

theorem cover (g : ℕ → ℝ) {r : ℝ} (h0 : g 0 ≤ r) (n : ℕ) : g n ≤ r ∨ ∃ i < n, g i ≤ r ∧ r ≤ g (i + 1) := by
  induction n with
  | zero => exact .inl h0
  | succ n ih =>
    rcases ih with h | ⟨i, hi, h⟩
    · exact (le_total (g (n + 1)) r).imp id fun k => ⟨n, by omega, h, k⟩
    · exact .inr ⟨i, by omega, h⟩

theorem gsum_anti {n : ℕ} {c t : ℕ → ℝ} (h : ∀ i < n, 0 < c i ∧ 0 < t i) {a b : ℝ} (ha : 0 ≤ a) (hab : a ≤ b) :
    0 ≤ ∑ i ∈ range n, c i * Real.exp (-t i * b ^ 2) ∧
    ∑ i ∈ range n, c i * Real.exp (-t i * b ^ 2) ≤ ∑ i ∈ range n, c i * Real.exp (-t i * a ^ 2) := by
  refine ⟨sum_nonneg fun i hi => ?_, sum_le_sum fun i hi => ?_⟩ <;> obtain ⟨h1, h2⟩ := h i (mem_range.1 hi)
  --> i : ℕ;  hi : i ∈ range n;  h1 : 0 < c i;  h2 : 0 < t i  ⊢ 0 ≤ c i * Real.exp (-t i * b ^ 2)
  · positivity
  --> i : ℕ;  hi : i ∈ range n;  h1 : 0 < c i;  h2 : 0 < t i
  --> ⊢ c i * Real.exp (-t i * b ^ 2) ≤ c i * Real.exp (-t i * a ^ 2)
  · simp only [neg_mul]; /-> ⊢ c i * Real.exp (-(t i * b ^ 2)) ≤ c i * Real.exp (-(t i * a ^ 2)) -/ gcongr

variable (h : Kern.Facts)
def LK : Ker := ⟨wl, Weight.sum _ fun i hi => by
  --> ⊢ Weight fun x => lc i * Real.exp (-lt i * ‖x‖ ^ 2)
  have := (h.2.1 i (mem_range.1 hi)).2; /-> this : 0 < lt i -/ fun_prop (disch := positivity)⟩
include h

theorem kernel_ok : ∀ r > 0, 0 < RK.k r ∧ 1 ≤ (1 / r - (LK h).k r) * RK.k r := fun r hr => by
  --> ⊢ 0 < RK.k r ∧ 1 ≤ (1 / r - (LK h).k r) * RK.k r
  show 0 < r * rq r ∧ 1 ≤ (1 / r - wl r) * (r * rq r)
  obtain ⟨hk, hl, -, ⟨-, -, g0, -⟩, hg, ⟨hR, hT⟩, -⟩ := h
  --> hk : ∀ i < 6, 0 < kr (i + 1);  hl : ∀ i < ln, 0 < lc i ∧ 0 < lt i;  g0 : grid 0 0 = 0
  --> hg : ∀ i < gn 0, 0 ≤ grid 0 i ∧ 1 ≤ (1 - grid 0 (i + 1) * wl (grid 0 i)) * rq (grid 0 i)
  --> hR : 0 < grid 0 (gn 0)
  --> hT : 1 ≤ (1 - (∑ i ∈ range ln, lc i / lt i) / grid 0 (gn 0)) * rq (grid 0 (gn 0))
  have k1 : 0 < kr 1 := hk 0 (by omega); have k2 : 0 < kr 2 := hk 1 (by omega); have k3 : 0 < kr 3 := hk 2 (by omega)
  have k4 : 0 < kr 4 := hk 3 (by omega); have k5 : 0 < kr 5 := hk 4 (by omega); have k6 : 0 < kr 6 := hk 5 (by omega)
  have fin {a B : ℝ} (ha : 0 ≤ a) (har : a ≤ r) (hB : r * wl r ≤ B) (h1 : 1 ≤ (1 - B) * rq a) : 1 ≤ (1 / r - wl r) * (r * rq r) := by
    have q0 : 0 < rq a := by unfold rq; /-> ⊢ 0 < kr 1 + a * (kr 2 + a * (kr 3 + a * (kr 4 + a * (kr 5 + a * kr 6)))) -/ positivity
    have q1 : rq a ≤ rq r := by unfold rq; /-> ⊢ kr 1 + a * (kr 2 + a * (kr 3 + a * (kr 4 + a * (kr 5 + a * kr 6)))) ≤ kr 1 + r * (kr 2 + r * (kr 3 + r * (kr 4 + r * (kr 5 + r * kr 6)))) -/ gcongr
    have : 0 < 1 - B := by nlinarith
    rw [show (1 / r - wl r) * (r * rq r) = (1 - r * wl r) * rq r by field_simp]; /-> ⊢ 1 ≤ (1 - r * wl r) * rq r -/ nlinarith
  refine ⟨by unfold rq; positivity, ?_⟩
  --> ⊢ 1 ≤ (1 / r - wl r) * (r * rq r)
  rcases cover (grid 0) (g0.trans_le hr.le) (gn 0) with c | ⟨i, hi, c1, c2⟩
  --> c : grid 0 (gn 0) ≤ r
  · refine fin hR.le c ?_ hT
    --> ⊢ r * wl r ≤ (∑ i ∈ range ln, lc i / lt i) / grid 0 (gn 0)
    rw [wl, mul_sum, sum_div]; refine sum_le_sum fun i hi => ?_
    --> i : ℕ;  hi : i ∈ range ln  ⊢ r * (lc i * Real.exp (-lt i * r ^ 2)) ≤ lc i / lt i / grid 0 (gn 0)
    obtain ⟨h1, h2⟩ := hl i (mem_range.1 hi)
    --> h1 : 0 < lc i;  h2 : 0 < lt i
    rw [neg_mul, Real.exp_neg]
    --> ⊢ r * (lc i * (Real.exp (lt i * r ^ 2))⁻¹) ≤ lc i / lt i / grid 0 (gn 0)
    calc _ ≤ r * (lc i * (lt i * r ^ 2)⁻¹) := by gcongr; /-> ⊢ lt i * r ^ 2 ≤ Real.exp (lt i * r ^ 2) -/ linarith [Real.add_one_le_exp (lt i * r ^ 2)]
      _ = lc i / lt i / r := by field_simp
      _ ≤ _ := by gcongr
  --> i : ℕ;  hi : i < gn 0;  c1 : grid 0 i ≤ r;  c2 : r ≤ grid 0 (i + 1)
  · obtain ⟨a, b⟩ := gsum_anti hl (hg i hi).1 c1
    --> a : 0 ≤ ∑ i ∈ range ln, lc i * Real.exp (-lt i * r ^ 2)
    --> b : ∑ i ∈ range ln, lc i * Real.exp (-lt i * r ^ 2) ≤ ∑ i_1 ∈ range ln, lc i_1 * Real.exp (-lt i_1 * grid 0 i ^ 2)
    exact fin (hg i hi).1 c1 (mul_le_mul c2 b a (hr.le.trans c2)) (hg i hi).2

theorem nuc_ok {r : ℝ} (hr : 0 ≤ r) : 1 / r ≤ wn r + ninf + neps * (1 / r ^ 2) := by
  obtain ⟨-, -, hn, ⟨h1, h2, -, g0⟩, -, -, hg, hT, -⟩ := h
  --> hn : ∀ i < nn, 0 < nc i ∧ 0 < nt i;  h1 : 0 < ninf;  h2 : 0 < neps;  g0 : grid 1 0 = 0
  --> hg : ∀ i < gn 1, 0 ≤ grid 1 i ∧ 1 ≤ grid 1 i * (wn (grid 1 (i + 1)) + ninf) + neps / grid 1 (i + 1)
  --> hT : 1 ≤ grid 1 (gn 1) * ninf
  have w0 : 0 ≤ wn r := (gsum_anti hn hr le_rfl).1
  rcases hr.eq_or_lt with rfl | hr
  --> hr : 0 ≤ 0;  w0 : 0 ≤ wn 0  ⊢ 1 / 0 ≤ wn 0 + ninf + neps * (1 / 0 ^ 2)
  · simp; /-> ⊢ 0 ≤ wn 0 + ninf -/ linarith
  --> hr : 0 < r
  suffices 1 ≤ r * (wn r + ninf) + neps / r by rw [div_le_iff₀ hr]; refine this.trans_eq ?_; /-> this : 1 ≤ r * (wn r + ninf) + neps / r  ⊢ r * (wn r + ninf) + neps / r = (wn r + ninf + neps * (1 / r ^ 2)) * r -/ field_simp
  rcases cover (grid 1) (g0.trans_le hr.le) (gn 1) with c | ⟨i, hi, c1, c2⟩
  --> c : grid 1 (gn 1) ≤ r
  · have : 0 ≤ neps / r := by positivity
    nlinarith
  --> i : ℕ;  hi : i < gn 1;  c1 : grid 1 i ≤ r;  c2 : r ≤ grid 1 (i + 1)
  · obtain ⟨a, b⟩ : 0 ≤ wn _ ∧ wn _ ≤ wn r := gsum_anti hn hr.le c2
    --> a : 0 ≤ wn (grid 1 (i + 1));  b : wn (grid 1 (i + 1)) ≤ wn r
    refine (hg i hi).2.trans ?_; /-> ⊢ grid 1 i * (wn (grid 1 (i + 1)) + ninf) + neps / grid 1 (i + 1) ≤ r * (wn r + ninf) + neps / r -/ gcongr

omit h in
theorem hardy_fn (u : Fn) (R : Space) : ∫ x, 1 / ‖x - R‖ ^ 2 * u.f x ^ 2 ≤ 8 * kin u u := by
  have hv : Weight fun x : Space => -1 / 8 * (1 / ‖x - R‖ ^ 2) := by fun_prop
  have := indexLE_zero.1 (fewBelow_trial (ρ := 0) hv (indexLE_zero.2 fun f hf => by
    --> f : Space → ℝ;  hf : Test f
    --> ⊢ 0 ≤ form₁ (fun x => -1 / 8 * (1 / ‖x - R‖ ^ 2)) f f - 0 * ∫ (x : Space), f x ^ 2
    rw [form₁_self hv hf.trial]; simp only [mul_assoc, integral_const_mul]; linarith [hardy hf R])) _ u.trial
  --> this : 0 ≤ form₁ (fun x => -1 / 8 * (1 / ‖x - R‖ ^ 2)) u.f u.f - 0 * ∫ (x : Space), u.f x ^ 2
  rw [form₁_self hv u.trial] at this; simp only [mul_assoc, integral_const_mul] at this
  --> this : 0 ≤ ((∫ (x : Space), gradSq u.f x) / 2 + -1 / 8 * ∫ (a : Space), 1 / ‖a - R‖ ^ 2 * u.f a ^ 2) - 0 * ∫ (x : Space), u.f x ^ 2
  rw [kin_self]; /-> ⊢ ∫ (x : Space), 1 / ‖x - R‖ ^ 2 * u.f x ^ 2 ≤ 8 * ((∫ (x : Space), gradSq u.f x) / 2) -/ linarith

theorem nuc_form (u : Fn) (x y z : ℝ) : ∫ r, 1 / ‖r - !₂[x, y, z]‖ * u.f r ^ 2 ≤
    ov (∑ i ∈ range nn, nc i • gs (nt i) x y z) (ml u u) + ninf * ov u u + 8 * neps * kin u u := by
  have := mul_le_mul_of_nonneg_left (hardy_fn u !₂[x, y, z]) h.2.2.2.1.2.1.le
  --> this : neps * ∫ (x_1 : Space), 1 / ‖x_1 - !₂[x, y, z]‖ ^ 2 * u.f x_1 ^ 2 ≤ neps * (8 * (kin u) u)
  have e (r) : (∑ i ∈ range nn, nc i • gs (nt i) x y z).f r = wn ‖r - !₂[x, y, z]‖ := by
    simp only [Fn.sum_f]; /-> ⊢ ∑ i ∈ range nn, (nc i • gs (nt i) x y z).f r = wn ‖r - !₂[x, y, z]‖ -/ exact sc fun i hi => by simp only [Fn.smul_f, gs_f (h.2.2.1 i hi).2]
  generalize ∑ i ∈ range nn, nc i • gs (nt i) x y z = V at *
  --> V : Fn;  e : ∀ (r : Space), V.f r = wn ‖r - !₂[x, y, z]‖
  --> ⊢ … ≤ (ov V) ((ml u) u) + ninf * (ov u) u + 8 * neps * (kin u) u
  suffices _ ≤ ov V (ml u u) + ninf * ov u u + neps * ∫ r, 1 / ‖r - !₂[x, y, z]‖ ^ 2 * u.f r ^ 2 from le_trans this (by linarith)
  --> ⊢ … ≤ (ov V) ((ml u) u) + ninf * (ov u) u + neps * ∫ (r : WithLp 2 (Fin 3 → ℝ)), 1 / ‖r - !₂[x, y, z]‖ ^ 2 * u.f r ^ 2
  rw [ov_def, ov_def, ← integral_const_mul, ← integral_const_mul, ← integral_add (by fun_prop) (by fun_prop),
    ← integral_add (by fun_prop) (by fun_prop)]
  --> ⊢ … ≤ ∫ (a : Space), V.f a * ((ml u) u).f a + ninf * (u.f a * u.f a) + neps * (1 / ‖a - !₂[x, y, z]‖ ^ 2 * u.f a ^ 2)
  refine integral_mono (by fun_prop) (by fun_prop) fun r => ?_
  --> r : WithLp 2 (Fin 3 → ℝ)
  --> ⊢ 1 / ‖r - !₂[x, y, z]‖ * u.f r ^ 2 ≤ V.f r * ((ml u) u).f r + ninf * (u.f r * u.f r) + neps * (1 / ‖r - !₂[x, y, z]‖ ^ 2 * u.f r ^ 2)
  simp only [e, ml_f]; /-> ⊢ 1 / ‖r - !₂[x, y, z]‖ * u.f r ^ 2 ≤ wn ‖r - !₂[x, y, z]‖ * (u.f r * u.f r) + ninf * (u.f r * u.f r) + … -/ linear_combination u.f r ^ 2 * nuc_ok h (norm_nonneg (r - !₂[x, y, z]))

omit h in
theorem ons1 {ι} {c t : ℝ} (hc : 0 < c) (ht : 0 < t) (s : Finset ι) (q b X Y Z : ι → ℝ) (hb : ∀ j, 0 < b j)
    (hq : ∀ j, ¬ b j < 2 * t → q j = 0) (x : Config 19) :
    ∑ i, (∑ j ∈ s, q j • gs (b j) (X j) (Y j) (Z j)).f (x i) - 19 * c / 2 - (∑ j ∈ s, ∑ k ∈ s, q j * (swt t (b j) * swt t (b k) *
      cloud (wid t (b j) + wid t (b k)) (dd (X j) (Y j) (Z j) (X k) (Y k) (Z k)) / (c * √(1 / t) ^ 3)) * q k) / 2 ≤
      ∑ i, ∑ j ∈ Iio i, c * Real.exp (-t * ‖x i - x j‖ ^ 2) := by
  have hA : 0 < c * √(1 / t) ^ 3 := by positivity
  have := ((posKernel_cloud_overlap (Sum.elim id fun j => !₂[X j, Y j, Z j]) (s := Sum.elim (fun _ => 1 / (2 * t)) fun j => wid t (b j))
    (by rintro (_ | j); simp [ht]; exact posi_pos _)).const_mul hA.le).onsager (fun i => .inl (x i)) s
      (fun j => q j * swt t (b j) / (c * √(1 / t) ^ 3)) .inr
  have e : 1 / (2 * t) + 1 / (2 * t) = 1 / t := by ring
  have h3 : √(1 / t) ≠ 0 := by positivity
  simp only [Sum.elim_inl, Sum.elim_inr, id, e, sum_sub_distrib] at this
  refine le_of_eq_of_le ?_ (this.trans_eq ?_)
  · congr 2
    --> ⊢ … = ∑ x_1, ∑ a ∈ s, q a * swt t (b a) / (c * √(1 / t) ^ 3) * (c * √(1 / t) ^ 3 * (Real.exp (-‖x x_1 - !₂[X a, Y a, Z a]‖ ^ 2 / (1 / (2 * t) + wid t (b a))) / √(1 / (2 * t) + wid t (b a)) ^ 3))
    · simp only [Fn.sum_f]; refine sum_congr rfl fun i _ => sum_congr rfl fun j _ => ?_
      --> i : Fin 19;  x✝¹ : i ∈ univ;  j : ι;  x✝ : j ∈ s
      --> ⊢ (q j • gs (b j) (X j) (Y j) (Z j)).f (x i) = q j * swt t (b j) / (c * √(1 / t) ^ 3) * (c * √(1 / t) ^ 3 * (Real.exp (-‖x i - !₂[X j, Y j, Z j]‖ ^ 2 / (1 / (2 * t) + wid t (b j))) / √(1 / (2 * t) + wid t (b j)) ^ 3))
      by_cases hj : b j < 2 * t
      --> hj : b j < 2 * t
      · have hb := hb j
        --> hb : 0 < b j
        have : 1 / (2 * t) + wid t (b j) = 1 / b j := by
          rw [wid, posi, if_pos (sub_pos.2 (one_div_lt_one_div_of_lt hb hj))]; /-> ⊢ 1 / (2 * t) + (1 / b j - 1 / (2 * t)) = 1 / b j -/ ring
        simp only [swt, this, Fn.smul_f, gs_f hb]; /-> ⊢ q j * Real.exp (-b j * ‖x i - !₂[X j, Y j, Z j]‖ ^ 2) = q j * √(1 / b j) ^ 3 / (c * √(1 / t) ^ 3) * (c * √(1 / t) ^ 3 * (Real.exp (-‖x i - !₂[X j, Y j, Z j]‖ ^ 2 / (1 / b j)) / √(1 / b j) ^ 3)) -/ field_simp
      --> hj : ¬b j < 2 * t
      · simp [hq j hj]
    --> ⊢ 19 * c / 2 = ∑ x_1, c * √(1 / t) ^ 3 * (Real.exp (-‖x x_1 - x x_1‖ ^ 2 / (1 / t)) / √(1 / t) ^ 3) / 2
    · generalize √(1 / t) = r at *; simp; /-> r : ℝ;  hA : 0 < c * r ^ 3;  h3 : r ≠ 0  ⊢ 19 * c / 2 = 19 * (c * r ^ 3 * (r ^ 3)⁻¹ / 2) -/ field_simp
    --> ⊢ ∑ j ∈ s, … = ∑ a ∈ s, ∑ b_1 ∈ s, q a * swt t (b a) / (c * √(1 / t) ^ 3) * (c * √(1 / t) ^ 3 * (Real.exp (-‖!₂[X a, Y a, Z a] - !₂[X b_1, Y b_1, Z b_1]‖ ^ 2 / (wid t (b a) + wid t (b b_1))) / √(wid t (b a) + wid t (b b_1)) ^ 3)) * (q b_1 * swt t (b b_1) / (c * √(1 / t) ^ 3))
    · refine sum_congr rfl fun i _ => sum_congr rfl fun j _ => ?_
      --> i : ι;  x✝¹ : i ∈ s;  j : ι;  x✝ : j ∈ s
      --> ⊢ q i * (swt t (b i) * swt t (b j) * cloud (wid t (b i) + wid t (b j)) (dd (X i) (Y i) (Z i) (X j) (Y j) (Z j)) / (c * √(1 / t) ^ 3)) * q j = q i * swt t (b i) / (c * √(1 / t) ^ 3) * (c * √(1 / t) ^ 3 * (Real.exp (-‖!₂[X i, Y i, Z i] - !₂[X j, Y j, Z j]‖ ^ 2 / (wid t (b i) + wid t (b j))) / √(wid t (b i) + wid t (b j)) ^ 3)) * (q j * swt t (b j) / (c * √(1 / t) ^ 3))
      rw [cloud, dd_eq]; generalize Real.exp _ / _ = e; /-> e : ℝ  ⊢ q i * (swt t (b i) * swt t (b j) * e / (c * √(1 / t) ^ 3)) * q j = … * (c * √(1 / t) ^ 3 * e) * … -/ field_simp
  --> ⊢ ∑ x_1, ∑ x_2 < x_1, c * √(1 / t) ^ 3 * (Real.exp (-‖x x_1 - x x_2‖ ^ 2 / (1 / t)) / √(1 / t) ^ 3) = …
  · refine sum_congr rfl fun i _ => sum_congr rfl fun j _ => ?_; /-> i : Fin 19;  x✝¹ : i ∈ univ;  j : Fin 19;  x✝ : j ∈ Iio i  ⊢ c * √(1 / t) ^ 3 * (Real.exp (-‖x i - x j‖ ^ 2 / (1 / t)) / √(1 / t) ^ 3) = c * Real.exp (-t * ‖x i - x j‖ ^ 2) -/ field_simp

end S
end
end

-- Module A_Lst
def A_Lst.Facts : Prop :=
  (((Numerics.«A_no») ≤ (Numerics.«A_na»)) ∧ ((Numerics.«A_n1» ≤ (Numerics.«ntri»)) ∧ ((Numerics.«A_M») ≤ (Numerics.«ntri»)))) ∧
  (∀ «i» : ℕ, «i» < (Numerics.«A_M») → ((0 : ℝ) < (Numerics.«A_GW» «i» «i»))) ∧
  (∀ «p» : ℕ, «p» < (Numerics.«A_M») → (∀ «q» : ℕ, «q» < (Numerics.«A_M») → (((Numerics.«A_par» «q») = (Numerics.«A_par» «p»)) ∨ ((Numerics.«A_GU» «p» «q») = (0 : ℝ))))) ∧
  (∀ «p» : ℕ, «p» < (Numerics.«A_M») → (∀ «i» : ℕ, «i» < (Numerics.«A_na») → ((«i» < (Numerics.«A_len» «p»)) ∨ ((Numerics.«A_C» «p» «i») = (0 : ℝ))))) ∧
  (∀ «i» : ℕ, «i» < (Numerics.«A_na») → ((«i» < (Numerics.«A_no»)) ∨ ((Numerics.«A_gz» «i») = (0 : ℝ)))) ∧
  True
section
noncomputable section
namespace S.A_
open QM Finset Numerics

def e (p i : ℕ) : Fn := ev p (A_ex i) (A_gx i) (A_gy i) (A_gz i)
theorem ex_pos (i) : 0 < A_ex i := posi_pos _
theorem e_par (p i) : Par p (e p i) := ev_par p
theorem e_congr {p q : ℕ} (h : p % 2 = q % 2) : e p = e q := by unfold e; /-> ⊢ (fun i => ev p (A_ex i) (A_gx i) (A_gy i) (A_gz i)) = fun i => ev q (A_ex i) (A_gx i) (A_gy i) (A_gz i) -/ rw [ev_congr h]
theorem ov_e (p i j) : ov (e p i) (e p j) = A_ov p i j := ev_ov (ex_pos _) (ex_pos _) p
theorem par_lt (p) : A_par p < 2 := Nat.mod_lt _ two_pos
theorem par_mod (p) : A_par p % 2 = A_par p := Nat.mod_mod _ _
def comb (n : ℕ) (ix : ℕ → ℕ) (c : ℕ → ℕ → ℝ) (p : ℕ) : Fn := ∑ i ∈ range n, c p i • e (A_par p) (ix i)
theorem comb_par (n ix c p) : Par (A_par p) (comb n ix c p) := Par.sum fun _ _ => (e_par _ _).smul _
theorem ov_comb (n ix c p) {q f} (hf : Par (A_par q) f) : ov (comb n ix c p) f =
    if A_par p = A_par q then ∑ i ∈ range n, c p i * ov (e (A_par q) (ix i)) f else 0 := by
  split_ifs with h
  --> h : A_par p = A_par q  ⊢ (ov (comb n ix c p)) f = ∑ i ∈ range n, c p i * (ov (e (A_par q) (ix i))) f
  · rw [comb, bil_l, h]
  --> h : ¬A_par p = A_par q  ⊢ (ov (comb n ix c p)) f = 0
  · exact (comb_par _ _ _ _).ov hf (by rwa [par_mod, par_mod])
def φ : ℕ → Fn := comb A_na id A_C
theorem φ_par (p) : Par (A_par p) (φ p) := comb_par _ _ _ _
def g (d : ℕ) : Fn := gs (A_ex (A_hi d)) (A_gx (A_hi d)) (A_gy (A_hi d)) (A_zz d)
def ao (a : ℕ) : Fn := e (A_fl a) (A_hi a)

theorem geo : geometryA = nucleiOf 5 A_NZ A_NX := rfl
theorem enuc : nuclearRepulsion geometryA = A_enuc := by rw [geo, nuclearRepulsion_nucleiOf]; /-> ⊢ ∑ a ∈ range 5, ∑ b ∈ range a, A_NZ a * A_NZ b / √(∑ k ∈ range 3, (A_NX a k - A_NX b k) ^ 2) = A_enuc -/ rfl

variable (h : A_Lst.Facts)
include h
theorem orth : Orth A_M φ := by
  have := orbitals_of_gramSchmidt (M := A_M) (n := A_M) (b := fun p => (comb A_na id A_C0 p).f) (U := A_GU) (fun _ _ => Fn.trial _) A_S0 dl A_GW
    (fun p _ q _ => by rw [← ov_def, ov_comb _ _ _ _ (comb_par _ _ _ _)]; simp only [comb, bil_r, ov_e]; /-> p : ℕ;  x✝¹ : p < A_M;  q : ℕ;  x✝ : q < A_M  ⊢ (if A_par p = A_par q then ∑ x ∈ range A_na, A_C0 p x * ∑ x_1 ∈ range A_na, A_C0 q x_1 * A_ov (A_par q) (id x) (id x_1) else 0) = A_S0 p q -/ rfl)
    (fun j hj i hi => by
      --> j : ℕ;  hj : j < A_M;  i : ℕ;  hi : i ≤ j
      --> ⊢ A_GW i j = ∑ p ∈ range A_M, dl j p * ∑ q ∈ range A_M, A_S0 p q * dl i q - ∑ k ∈ range i, A_GW k j * A_GW k i / A_GW k k
      rw [A_GW, sum_dl hj]; /-> ⊢ A_S0 j i - … = ∑ q ∈ range A_M, A_S0 j q * dl i q - ∑ k ∈ range i, A_GW k j * A_GW k i / A_GW k k -/ simp only [mul_comm _ (dl _ _), sum_dl (hi.trans_lt hj)])
    (fun i p => by rw [A_GU]) h.2.1
  --> this : Orbitals A_M (combine A_M (fun p => (comb A_na id A_C0 p).f) A_GU)
  have k (p) (hp : p < A_M) : combine A_M (fun p => (comb A_na id A_C0 p).f) A_GU p = (φ p).f := by
    ext x; simp only [combine, φ, comb, Fn.sum_f, Fn.smul_f, A_C, mul_sum, sum_mul]; p2
    --> x : Space;  x✝ : x✝¹ < A_na
    --> ⊢ ∑ a ∈ range A_M, A_GU p a * (A_C0 a x✝¹ * (e (A_par a) (id x✝¹)).f x) = ∑ i ∈ range A_M, A_GU p i * A_C0 i x✝¹ * (e (A_par p) (id x✝¹)).f x
    refine sc fun q hq => ?_; /-> q : ℕ;  hq : q < A_M  ⊢ A_GU p q * (A_C0 q x✝¹ * (e (A_par q) (id x✝¹)).f x) = A_GU p q * A_C0 q x✝¹ * (e (A_par p) (id x✝¹)).f x -/ rcases h.2.2.1 p hp q hq with k | k <;> rw [k] <;> ring
  intro p hp q hq; rw [ov_def, ← k p hp, ← k q hq]; /-> p : ℕ;  hp : p < A_M;  q : ℕ;  hq : q < A_M  ⊢ ∫ (x : Space), combine A_M (fun p => (comb A_na id A_C0 p).f) A_GU p x * combine A_M (fun p => (comb A_na id A_C0 p).f) A_GU q x = dl p q -/ exact (this.overlap p hp q hq).trans (by simp [dl])

theorem ao_g {a} (ha : a < A_n1) : ao a = (1 / 2 : ℝ) • (g (A_hi a) + sg (A_fl a) • g (A_d1 a)) ∧ A_hi a < A_n1 ∧ A_d1 a < A_n1 := by
  have := h.1.1
  --> this : A_no ≤ A_na
  have hi : A_hi a < A_na := by unfold A_hi A_n1 at *; /-> ha : a < A_na + A_no  ⊢ (if a < A_na then a else a - A_na) < A_na -/ split_ifs <;> omega
  unfold ao A_d1 A_n1; generalize A_hi a = i at *; generalize A_fl a = p
  --> i : ℕ;  hi : i < A_na;  p : ℕ
  --> ⊢ e p i = (1 / 2) • (g i + sg p • g (if i < A_no then A_na + i else i)) ∧ i < A_na + A_no ∧ (if i < A_no then A_na + i else i) < A_na + A_no
  split_ifs with k
  --> k : i < A_no
  --> ⊢ e p i = (1 / 2) • (g i + sg p • g (A_na + i)) ∧ i < A_na + A_no ∧ A_na + i < A_na + A_no
  · simp [e, ev, g, A_zz, A_hi, A_fl, hi, k]; /-> ⊢ i < A_na + A_no -/ omega
  --> k : ¬i < A_no  ⊢ e p i = (1 / 2) • (g i + sg p • g i) ∧ i < A_na + A_no ∧ i < A_na + A_no
  · simp [e, ev, g, A_zz, A_hi, A_fl, hi, (h.2.2.2.2.1 i hi).resolve_left k]; omega

theorem φ_ao {p} (hp : p < A_M) : φ p = ∑ i ∈ range (A_len p), A_C p i • ao (A_par p * A_na + i) := by
  have := h.1.1; have := par_lt p
  --> this✝ : A_no ≤ A_na;  this : A_par p < 2
  rw [← sum_cut (n := A_na) (by unfold A_len; split_ifs <;> omega)]; refine sc fun i hi => ?_
  --> i : ℕ;  hi : i < A_na
  --> ⊢ A_C p i • e (A_par p) (id i) = if i < A_len p then A_C p i • ao (A_par p * A_na + i) else 0
  split_ifs with k
  --> k : i < A_len p  ⊢ A_C p i • e (A_par p) (id i) = A_C p i • ao (A_par p * A_na + i)
  · interval_cases A_par p <;> simp [ao, A_fl, A_hi, hi]
  --> k : ¬i < A_len p  ⊢ A_C p i • e (A_par p) (id i) = 0
  · simp [(h.2.2.2.1 p hp i hi).resolve_left k]
omit h in
theorem win_lt {p i} (hi : i < A_len p) : A_par p * A_na + i < A_n1 := by
  have := par_lt p; unfold A_len A_n1 at *; /-> hi : i < if A_par p = 0 then A_na else A_no;  this : A_par p < 2  ⊢ A_par p * A_na + i < A_na + A_no -/ interval_cases A_par p <;> simp at hi <;> omega
end S.A_
end
end

-- Module Grid
section
noncomputable section
namespace S
open QM Finset Numerics

theorem gs_g1 {a x y z : ℝ} (ha : 0 < a) (r : Space) : (gs a x y z).f r = g1 a x (r 0) * g1 a y (r 1) * g1 a z (r 2) := by
  simp only [gs_dd ha, g1, ← Real.exp_add, dd]; congr 1; /-> ⊢ -a * (sqr (r.ofLp 0 - x) + sqr (r.ofLp 1 - y) + sqr (r.ofLp 2 - z)) = -(a * sqr (r.ofLp 0 - x)) + -(a * sqr (r.ofLp 1 - y)) + -(a * sqr (r.ofLp 2 - z)) -/ ring

theorem cell {lo h x : ℝ} (hh : 0 < h) (h1 : lo ≤ x) (h2 : x ≤ lo + 8 * h) :
    ∃ i < 8, ∃ t : ℝ, 0 ≤ t ∧ t ≤ 1 ∧ x = lo + (i : ℕ) * h + t * h := by
  have a : 0 ≤ (x - lo) / h := div_nonneg (by linarith) hh.le
  have b : (x - lo) / h ≤ 8 := by rw [div_le_iff₀ hh]; /-> ⊢ x - lo ≤ 8 * h -/ linarith
  rcases b.lt_or_eq with b | b
  --> b : (x - lo) / h < 8
  · exact ⟨⌊(x - lo) / h⌋₊, (Nat.floor_lt a).2 b, (x - lo) / h - ⌊(x - lo) / h⌋₊, sub_nonneg.2 (Nat.floor_le a),
      by linarith [Nat.lt_floor_add_one ((x - lo) / h)], by field_simp; /-> ⊢ x = lo + h * ↑⌊(x - lo) / h⌋₊ + (x - lo - h * ↑⌊(x - lo) / h⌋₊) -/ ring⟩
  --> b : (x - lo) / h = 8
  · exact ⟨7, by omega, 1, zero_le_one, le_rfl, by rw [div_eq_iff hh.ne'] at b; push_cast; /-> b : x - lo = 8 * h  ⊢ x = lo + 7 * h + 1 * h -/ linarith⟩

theorem up1_ok {a c lo h t : ℝ} {i : ℕ} (ha : 0 < a) (hh : 0 < h) (hi : i < 8) (h0 : 0 ≤ t) (h1 : t ≤ 1) :
    g1 a c (lo + i * h + t * h) ≤ (1 - t) * up1 a c lo h i + t * up1 a c lo h (i + 1) := by
  unfold up1 g1; split_ifs
  --> h✝ : a * (h * h) < 1.7
  --> ⊢ Real.exp (-(a * sqr (lo + ↑i * h + t * h - c))) ≤ (1 - t) * Real.exp (a * (h * h / 4 - sqr (lo + ↑i * h - c))) + t * Real.exp (a * (h * h / 4 - sqr (lo + ↑(i + 1) * h - c)))
  · refine le_trans ?_ (convexOn_exp.2 (Set.mem_univ _) (Set.mem_univ _) (sub_nonneg.2 h1) h0 (by ring))
    --> ⊢ … ≤ Real.exp ((1 - t) • … + t • …)
    simp only [Real.exp_le_exp, sqr, smul_eq_mul]; push_cast; /-> ⊢ -(a * ((lo + ↑i * h + t * h - c) * (lo + ↑i * h + t * h - c))) ≤ (1 - t) * (a * (h * h / 4 - (lo + ↑i * h - c) * (lo + ↑i * h - c))) + t * (a * (h * h / 4 - (lo + (↑i + 1) * h - c) * (lo + (↑i + 1) * h - c))) -/ linarith [mul_nonneg ha.le (sq_nonneg (h * (t - 1 / 2)))]
  --> h✝ : ¬a * (h * h) < 1.7
  --> ⊢ Real.exp (-(a * sqr (lo + ↑i * h + t * h - c))) ≤ (1 - t) * Real.exp (-(a * sqr (max 0 (max (lo - c) (c - (lo + 8 * h)))))) + t * Real.exp (-(a * sqr (max 0 (max (lo - c) (c - (lo + 8 * h))))))
  · rw [← add_mul (1 - t), sub_add_cancel, one_mul]; gcongr
    --> ⊢ sqr (max 0 (max (lo - c) (c - (lo + 8 * h)))) ≤ sqr (lo + ↑i * h + t * h - c)
    have hi' : (i : ℝ) + 1 ≤ 8 := by exact_mod_cast hi
    have : (0 : ℝ) ≤ i := i.cast_nonneg
    rw [sqr, sqr, ← abs_mul_abs_self (_ - c)]
    --> ⊢ max 0 (max (lo - c) (c - (lo + 8 * h))) * max 0 (max (lo - c) (c - (lo + 8 * h))) ≤ |lo + ↑i * h + t * h - c| * |lo + ↑i * h + t * h - c|
    refine mul_self_le_mul_self (le_max_left _ _) (max_le (abs_nonneg _) (max_le (le_trans ?_ (le_abs_self _)) (le_trans ?_ (neg_le_abs _)))) <;> nlinarith

theorem lo1_ok (a c lo h : ℝ) {t : ℝ} (i : ℕ) (ha : 0 < a) (h0 : 0 ≤ t) (h1 : t ≤ 1) :
    lo1 a c lo h i * Real.exp ((1 - 2 * t) * sl1 a c lo h i) ≤ g1 a c (lo + i * h + t * h) := by
  simp only [lo1, g1, sl1, sqr, ← Real.exp_add, Real.exp_le_exp]
  --> ⊢ -(a * (h * h / 4 + (lo + ↑i * h + h / 2 - c) * (lo + ↑i * h + h / 2 - c))) + (1 - 2 * t) * (a * h * (lo + ↑i * h + h / 2 - c)) ≤ -(a * ((lo + ↑i * h + t * h - c) * (lo + ↑i * h + t * h - c)))
  have : 0 ≤ a * h ^ 2 * (t * (1 - t)) := by have := sub_nonneg.2 h1; /-> this : 0 ≤ 1 - t -/ positivity
  linarith

/-- One block of cells: a sum of Gaussians is at most a constant plus another sum. -/
theorem block {n m : ℕ} {c a d b : ℕ → ℝ} {X Y : ℕ → ℕ → ℝ} {lo h : ℕ → ℝ} {δ : ℝ} (ha : ∀ k, 0 < a k) (hb : ∀ k, 0 < b k)
    (hc : ∀ k < n, 0 ≤ c k) (hd : ∀ k < m, 0 ≤ d k) (hh : ∀ e < 3, 0 < h e)
    (H : ∀ i < 8, ∀ j < 8, ∀ l < 8, ∀ u < 2, ∀ v < 2, ∀ w < 2,
      ∑ k ∈ range n, c k * up1 (a k) (X 0 k) (lo 0) (h 0) (i + u) * up1 (a k) (X 1 k) (lo 1) (h 1) (j + v) * up1 (a k) (X 2 k) (lo 2) (h 2) (l + w) ≤
      δ + ∑ k ∈ range m, d k * lo1 (b k) (Y 0 k) (lo 0) (h 0) i * lo1 (b k) (Y 1 k) (lo 1) (h 1) j * lo1 (b k) (Y 2 k) (lo 2) (h 2) l *
        (1 + sg u * sl1 (b k) (Y 0 k) (lo 0) (h 0) i + sg v * sl1 (b k) (Y 1 k) (lo 1) (h 1) j + sg w * sl1 (b k) (Y 2 k) (lo 2) (h 2) l))
    (x : ℕ → ℝ) (hx : ∀ e < 3, lo e ≤ x e ∧ x e ≤ lo e + 8 * h e) :
    ∑ k ∈ range n, c k * (g1 (a k) (X 0 k) (x 0) * g1 (a k) (X 1 k) (x 1) * g1 (a k) (X 2 k) (x 2)) ≤
      δ + ∑ k ∈ range m, d k * (g1 (b k) (Y 0 k) (x 0) * g1 (b k) (Y 1 k) (x 1) * g1 (b k) (Y 2 k) (x 2)) := by
  have C (e) (he : e < 3) := cell (hh e he) (hx e he).1 (hx e he).2
  --> C : ∀ e < 3, ∃ i < 8, ∃ t, 0 ≤ t ∧ t ≤ 1 ∧ x e = lo e + ↑i * h e + t * h e
  obtain ⟨i, hi, r, r0, r1, e0⟩ := C 0 (by omega); obtain ⟨j, hj, s, s0, s1, e1⟩ := C 1 (by omega)
  --> i : ℕ;  hi : i < 8;  r : ℝ;  r0 : 0 ≤ r;  r1 : r ≤ 1;  e0 : x 0 = lo 0 + ↑i * h 0 + r * h 0;  j : ℕ
  --> hj : j < 8;  s : ℝ;  s0 : 0 ≤ s;  s1 : s ≤ 1;  e1 : x 1 = lo 1 + ↑j * h 1 + s * h 1
  obtain ⟨l, hl, t, t0, t1, e2⟩ := C 2 (by omega)
  --> l : ℕ;  hl : l < 8;  t : ℝ;  t0 : 0 ≤ t;  t1 : t ≤ 1;  e2 : x 2 = lo 2 + ↑l * h 2 + t * h 2
  let W (t : ℝ) (u : ℕ) : ℝ := if u = 0 then 1 - t else t
  have hW {t} (h0 : 0 ≤ t) (h1 : t ≤ 1) (u) : 0 ≤ W t u := by simp only [W]; /-> ⊢ 0 ≤ if u = 0 then 1 - t else t -/ split_ifs <;> linarith
  have := sum_le_sum fun u hu => sum_le_sum fun v hv => sum_le_sum fun w hw => mul_le_mul_of_nonneg_left
    (H i hi j hj l hl u (mem_range.1 hu) v (mem_range.1 hv) w (mem_range.1 hw))
    (mul_nonneg (mul_nonneg (hW r0 r1 u) (hW s0 s1 v)) (hW t0 t1 w))
  simp only [mul_add _ δ, sum_add_distrib, mul_sum] at this
  rw [pull4, pull4 (v := range m)] at this
  have gp (a c x) : 0 ≤ g1 a c x := (Real.exp_pos _).le
  have lp (a c lo h i x) : 0 ≤ lo1 a c lo h i * Real.exp x := by unfold lo1; /-> ⊢ 0 ≤ Real.exp (-(a * (h * h / 4 + sqr (lo + ↑i * h + h / 2 - c)))) * Real.exp x -/ positivity
  have m3 {a b c a' b' c' : ℝ} (h1 : a ≤ a') (h2 : b ≤ b') (h3 : c ≤ c') (p1 : 0 ≤ a) (p2 : 0 ≤ b) (p3 : 0 ≤ c) : a * b * c ≤ a' * b' * c' :=
    mul_le_mul (mul_le_mul h1 h2 p2 (p1.trans h1)) h3 p3 (mul_nonneg (p1.trans h1) (p2.trans h2))
  rw [e0, e1, e2]
  --> ⊢ ∑ k ∈ range n, c k * (g1 (a k) (X 0 k) (lo 0 + ↑i * h 0 + r * h 0) * g1 (a k) (X 1 k) (lo 1 + ↑j * h 1 + s * h 1) * g1 (a k) (X 2 k) (lo 2 + ↑l * h 2 + t * h 2)) ≤ δ + ∑ k ∈ range m, d k * (g1 (b k) (Y 0 k) (lo 0 + ↑i * h 0 + r * h 0) * g1 (b k) (Y 1 k) (lo 1 + ↑j * h 1 + s * h 1) * g1 (b k) (Y 2 k) (lo 2 + ↑l * h 2 + t * h 2))
  refine le_trans (sum_le_sum fun k hk => ?_) (this.trans (add_le_add (le_of_eq ?_) (sum_le_sum fun k hk => ?_)))
  --> k : ℕ;  hk : k ∈ range n
  --> ⊢ … ≤ ∑ a_1 ∈ range 2, ∑ b ∈ range 2, ∑ c_1 ∈ range 2, W r a_1 * W s b * W t c_1 * (c k * up1 (a k) (X 0 k) (lo 0) (h 0) (i + a_1) * up1 (a k) (X 1 k) (lo 1) (h 1) (j + b) * up1 (a k) (X 2 k) (lo 2) (h 2) (l + c_1))
  · refine (mul_le_mul_of_nonneg_left (m3 (up1_ok (ha k) (hh 0 (by omega)) hi r0 r1) (up1_ok (ha k) (hh 1 (by omega)) hj s0 s1)
      (up1_ok (ha k) (hh 2 (by omega)) hl t0 t1) (gp ..) (gp ..) (gp ..)) (hc k (mem_range.1 hk))).trans_eq ?_
    --> ⊢ c k * (((1 - r) * up1 (a k) (X 0 k) (lo 0) (h 0) i + r * up1 (a k) (X 0 k) (lo 0) (h 0) (i + 1)) * ((1 - s) * up1 (a k) (X 1 k) (lo 1) (h 1) j + s * up1 (a k) (X 1 k) (lo 1) (h 1) (j + 1)) * ((1 - t) * up1 (a k) (X 2 k) (lo 2) (h 2) l + t * up1 (a k) (X 2 k) (lo 2) (h 2) (l + 1))) = …
    simp only [sum2, W, if_true, one_ne_zero, if_false, add_zero]; ring
  --> ⊢ ∑ x ∈ range 2, ∑ x_1 ∈ range 2, ∑ x_2 ∈ range 2, W r x * W s x_1 * W t x_2 * δ = δ
  · simp only [sum2, W, if_true, one_ne_zero, if_false]; /-> ⊢ (1 - r) * (1 - s) * (1 - t) * δ + (1 - r) * (1 - s) * t * δ + ((1 - r) * s * (1 - t) * δ + (1 - r) * s * t * δ) + (r * (1 - s) * (1 - t) * δ + r * (1 - s) * t * δ + (r * s * (1 - t) * δ + r * s * t * δ)) = δ -/ ring
  --> k : ℕ;  hk : k ∈ range m
  --> ⊢ ∑ a ∈ range 2, ∑ b_1 ∈ range 2, ∑ c ∈ range 2, W r a * W s b_1 * W t c * (d k * lo1 (b k) (Y 0 k) (lo 0) (h 0) i * lo1 (b k) (Y 1 k) (lo 1) (h 1) j * lo1 (b k) (Y 2 k) (lo 2) (h 2) l * (1 + sg a * sl1 (b k) (Y 0 k) (lo 0) (h 0) i + sg b_1 * sl1 (b k) (Y 1 k) (lo 1) (h 1) j + sg c * sl1 (b k) (Y 2 k) (lo 2) (h 2) l)) ≤ …
  · refine le_trans ?_ (mul_le_mul_of_nonneg_left (m3 (lo1_ok _ _ _ _ i (hb k) r0 r1) (lo1_ok _ _ _ _ j (hb k) s0 s1)
      (lo1_ok _ _ _ _ l (hb k) t0 t1) (lp ..) (lp ..) (lp ..)) (hd k (mem_range.1 hk)))
    --> ⊢ … ≤ d k * (lo1 (b k) (Y 0 k) (lo 0) (h 0) i * Real.exp ((1 - 2 * r) * sl1 (b k) (Y 0 k) (lo 0) (h 0) i) * (lo1 (b k) (Y 1 k) (lo 1) (h 1) j * Real.exp ((1 - 2 * s) * sl1 (b k) (Y 1 k) (lo 1) (h 1) j)) * (lo1 (b k) (Y 2 k) (lo 2) (h 2) l * Real.exp ((1 - 2 * t) * sl1 (b k) (Y 2 k) (lo 2) (h 2) l)))
    have h1 := Real.add_one_le_exp ((1 - 2 * r) * sl1 (b k) (Y 0 k) (lo 0) (h 0) i + (1 - 2 * s) * sl1 (b k) (Y 1 k) (lo 1) (h 1) j +
      (1 - 2 * t) * sl1 (b k) (Y 2 k) (lo 2) (h 2) l)
    --> h1 : (1 - 2 * r) * sl1 (b k) (Y 0 k) (lo 0) (h 0) i + (1 - 2 * s) * sl1 (b k) (Y 1 k) (lo 1) (h 1) j + (1 - 2 * t) * sl1 (b k) (Y 2 k) (lo 2) (h 2) l + 1 ≤ Real.exp ((1 - 2 * r) * sl1 (b k) (Y 0 k) (lo 0) (h 0) i + (1 - 2 * s) * sl1 (b k) (Y 1 k) (lo 1) (h 1) j + (1 - 2 * t) * sl1 (b k) (Y 2 k) (lo 2) (h 2) l)
    have h2 : 0 ≤ d k * lo1 (b k) (Y 0 k) (lo 0) (h 0) i * lo1 (b k) (Y 1 k) (lo 1) (h 1) j * lo1 (b k) (Y 2 k) (lo 2) (h 2) l := by
      have := hd k (mem_range.1 hk); unfold lo1; /-> this : 0 ≤ d k  ⊢ 0 ≤ d k * Real.exp (-(b k * (h 0 * h 0 / 4 + sqr (lo 0 + ↑i * h 0 + h 0 / 2 - Y 0 k)))) * Real.exp (-(b k * (h 1 * h 1 / 4 + sqr (lo 1 + ↑j * h 1 + h 1 / 2 - Y 1 k)))) * Real.exp (-(b k * (h 2 * h 2 / 4 + sqr (lo 2 + ↑l * h 2 + h 2 / 2 - Y 2 k)))) -/ positivity
    rw [Real.exp_add, Real.exp_add] at h1
    --> h1 : … ≤ Real.exp ((1 - 2 * r) * sl1 (b k) (Y 0 k) (lo 0) (h 0) i) * Real.exp ((1 - 2 * s) * sl1 (b k) (Y 1 k) (lo 1) (h 1) j) * Real.exp ((1 - 2 * t) * sl1 (b k) (Y 2 k) (lo 2) (h 2) l)
    simp only [sum2, W, if_true, one_ne_zero, if_false, sg_zero, sg_one]
    linear_combination mul_le_mul_of_nonneg_left h1 h2

theorem sub_sum {m n : ℕ} {ix : ℕ → ℕ} (h1 : ∀ k < m, ix k < n ∧ (k = 0 ∨ ix (k - 1) < ix k)) (f : ℕ → ℝ) (hf : ∀ k, 0 ≤ f k) :
    ∑ k ∈ range m, f (ix k) ≤ ∑ k ∈ range n, f k := by
  induction m generalizing n with
  --> h1 : ∀ k < 0, ix k < n ∧ (k = 0 ∨ ix (k - 1) < ix k)  ⊢ ∑ k ∈ range 0, f (ix k) ≤ ∑ k ∈ range n, f k
  | zero => simpa using sum_nonneg fun k _ => hf k
  | succ m ih =>
    --> ih : ∀ {n : ℕ}, (∀ k < m, ix k < n ∧ (k = 0 ∨ ix (k - 1) < ix k)) → ∑ k ∈ range m, f (ix k) ≤ ∑ k ∈ range n, f k
    --> h1 : ∀ k < m + 1, ix k < n ∧ (k = 0 ∨ ix (k - 1) < ix k)
    --> ⊢ ∑ k ∈ range (m + 1), f (ix k) ≤ ∑ k ∈ range n, f k
    have mono (b) (hb : b ≤ m) : ∀ a < b, ix a < ix b := by
      induction b with
      --> hb : 0 ≤ m  ⊢ ∀ a < 0, ix a < ix 0
      | zero => simp
      | succ b ih2 =>
        --> ih2 : b ≤ m → ∀ a < b, ix a < ix b;  hb : b + 1 ≤ m  ⊢ ∀ a < b + 1, ix a < ix (b + 1)
        intro a ha; have := (h1 (b + 1) (by omega)).2; simp at this
        --> a : ℕ;  ha : a < b + 1;  this : ix b < ix (b + 1)
        rcases Nat.lt_succ_iff_lt_or_eq.1 ha with h | rfl
        --> h : a < b
        exacts [(ih2 (by omega) a h).trans this, this]
    refine le_trans ?_ (sum_le_sum_of_subset_of_nonneg (range_mono (h1 m (by omega)).1) fun _ _ _ => hf _)
    --> ⊢ ∑ k ∈ range (m + 1), f (ix k) ≤ ∑ i ∈ range (ix m).succ, f i
    rw [sum_range_succ, sum_range_succ]
    --> ⊢ ∑ x ∈ range m, f (ix x) + f (ix m) ≤ ∑ x ∈ range (ix m), f x + f (ix m)
    exact add_le_add (ih fun k hk => ⟨mono m le_rfl k hk, (h1 k (by omega)).2⟩) le_rfl

theorem tree {n nl : ℕ} {lo hi : ℕ → ℕ → ℝ} {ax : ℕ → ℕ} {ch : ℕ → ℕ → ℕ}
    (H : ∀ b < n, b < nl ∨ ch b 0 < b ∧ ch b 1 < b ∧ lo (ch b 1) (ax b) ≤ hi (ch b 0) (ax b) ∧
      ∀ e < 3, lo (ch b 0) e ≤ lo b e ∧ hi b e ≤ hi (ch b 1) e ∧ (e = ax b ∨ hi b e ≤ hi (ch b 0) e ∧ lo (ch b 1) e ≤ lo b e))
    (x : ℕ → ℝ) (b : ℕ) (hb : b < n) (hx : ∀ e < 3, lo b e ≤ x e ∧ x e ≤ hi b e) :
    ∃ b < nl, ∀ e < 3, lo b e ≤ x e ∧ x e ≤ hi b e := by
  induction b using Nat.strong_induction_on with | _ b ih
  --> ih : ∀ m < b, m < n → (∀ e < 3, lo m e ≤ x e ∧ x e ≤ hi m e) → ∃ b < nl, ∀ e < 3, lo b e ≤ x e ∧ x e ≤ hi b e
  rcases H b hb with h | ⟨h0, h1, h2, h3⟩
  --> h : b < nl
  · exact ⟨b, h, hx⟩
  --> h0 : ch b 0 < b;  h1 : ch b 1 < b;  h2 : lo (ch b 1) (ax b) ≤ hi (ch b 0) (ax b)
  --> h3 : ∀ e < 3, lo (ch b 0) e ≤ lo b e ∧ hi b e ≤ hi (ch b 1) e ∧ (e = ax b ∨ hi b e ≤ hi (ch b 0) e ∧ lo (ch b 1) e ≤ lo b e)
  rcases le_total (x (ax b)) (hi (ch b 0) (ax b)) with h | h
  --> h : x (ax b) ≤ hi (ch b 0) (ax b)
  · refine ih _ h0 (by omega) fun e he => ?_
    --> e : ℕ;  he : e < 3  ⊢ lo (ch b 0) e ≤ x e ∧ x e ≤ hi (ch b 0) e
    obtain ⟨a, _, rfl | c⟩ := h3 e he <;> have := hx _ he <;> constructor <;> linarith
  --> h : hi (ch b 0) (ax b) ≤ x (ax b)
  · refine ih _ h1 (by omega) fun e he => ?_
    --> e : ℕ;  he : e < 3  ⊢ lo (ch b 1) e ≤ x e ∧ x e ≤ hi (ch b 1) e
    obtain ⟨a, _, rfl | c⟩ := h3 e he <;> have := hx _ he <;> constructor <;> linarith

theorem near {a : ℝ} (ha : 0 < a) (X x lo up : ℕ → ℝ) (h : ∀ e < 3, lo e ≤ x e ∧ x e ≤ up e) :
    g1 a (X 0) (x 0) * g1 a (X 1) (x 1) * g1 a (X 2) (x 2) ≤ Real.exp (-(a * ∑ e ∈ range 3, sqr (gap (X e) (lo e) (up e)))) := by
  have k (e) (he : e < 3) : sqr (gap (X e) (lo e) (up e)) ≤ sqr (x e - X e) := by
    obtain ⟨h1, h2⟩ := h e he; unfold sqr gap; /-> h1 : lo e ≤ x e;  h2 : x e ≤ up e  ⊢ ((if X e < lo e then lo e - X e else if up e < X e then X e - up e else 0) * if X e < lo e then lo e - X e else if up e < X e then X e - up e else 0) ≤ (x e - X e) * (x e - X e) -/ split_ifs <;> nlinarith [mul_self_nonneg (x e - X e)]
  simp only [g1, ← Real.exp_add, Real.exp_le_exp, ← neg_add, ← mul_add, neg_le_neg_iff, sum_range_succ, sum_range_zero]
  --> ⊢ a * (0 + sqr (gap (X 0) (lo 0) (up 0)) + sqr (gap (X 1) (lo 1) (up 1)) + sqr (gap (X 2) (lo 2) (up 2))) ≤ a * (sqr (x 0 - X 0) + sqr (x 1 - X 1) + sqr (x 2 - X 2))
  exact mul_le_mul_of_nonneg_left (by linarith [k 0 (by omega), k 1 (by omega), k 2 (by omega)]) ha.le

theorem far {a R : ℝ} (ha : 0 < a) (X x : ℕ → ℝ) (hX : ∀ e < 3, |X e| ≤ R) (h : ∃ e < 3, 2 * R < |x e|) :
    g1 a (X 0) (x 0) * g1 a (X 1) (x 1) * g1 a (X 2) (x 2) ≤ g1 a 0 R := by
  obtain ⟨e, he, h⟩ := h
  --> e : ℕ;  he : e < 3;  h : 2 * R < |x e|
  have : R * R ≤ (x e - X e) * (x e - X e) := by
    rw [← abs_mul_abs_self (_ - _)]
    --> ⊢ R * R ≤ |x e - X e| * |x e - X e|
    exact mul_self_le_mul_self ((abs_nonneg _).trans (hX e he)) (by linarith [abs_sub_abs_le_abs_sub (x e) (X e), hX e he])
  simp only [g1, ← Real.exp_add, Real.exp_le_exp, ← neg_add, ← mul_add, neg_le_neg_iff, sqr, sub_zero]; gcongr
  --> ⊢ R * R ≤ (x 0 - X 0) * (x 0 - X 0) + (x 1 - X 1) * (x 1 - X 1) + (x 2 - X 2) * (x 2 - X 2)
  interval_cases e <;> linarith [mul_self_nonneg (x 0 - X 0), mul_self_nonneg (x 1 - X 1), mul_self_nonneg (x 2 - X 2)]

end S
end
end

-- Module Green
section
noncomputable section
namespace S
open QM Finset Numerics Filter Topology

theorem Fn.lap_rapid (w : Fn) : Rapid (lap w.f) := by
  unfold lap; /-> ⊢ Rapid fun x => ∑ k, pd (unit k) (pd (unit k) w.f) x -/ exact Rapid.sum _ fun k _ => Rapid.pd (w.nice.2.2 k) _

theorem lap_parts (w : Fn) {g : Space → ℝ} (hg : Trial g) :
    ∫ x, g x * lap w.f x = -∑ k, ∫ x, pd (unit k) g x * pd (unit k) w.f x := by
  simp only [lap, mul_sum]
  --> ⊢ ∫ (x : Space), ∑ i, g x * pd (unit i) (pd (unit i) w.f) x = …
  rw [integral_finsetSum _ fun k _ => by have := Rapid.pd (w.nice.2.2 k) (unit k); fun_prop, ← sum_neg_distrib]
  --> ⊢ ∑ i, ∫ (a : Space), g a * pd (unit i) (pd (unit i) w.f) a = ∑ x, -∫ (x_1 : Space), pd (unit x) g x_1 * pd (unit x) w.f x_1
  exact sum_congr rfl fun k _ => by_parts (by fun_prop) (w.nice.2.2 k) _

theorem gauss_lap (w : Fn) (c : Space) {a : ℝ} (ha : 0 < a) :
    ∫ x, Real.exp (-a * ‖x - c‖ ^ 2) * lap w.f x =
      ∫ x, (4 * a ^ 2 * ‖x - c‖ ^ 2 - 6 * a) * Real.exp (-a * ‖x - c‖ ^ 2) * w.f x := by
  have hc : !₂[c 0, c 1, c 2] = c := by ext k; /-> k : Fin 3  ⊢ !₂[c.ofLp 0, c.ofLp 1, c.ofLp 2].ofLp k = c.ofLp k -/ fin_cases k <;> rfl
  have h1 := lap_parts w (gs a (c 0) (c 1) (c 2)).trial
  --> h1 : ∫ (x : Space), (gs a (c.ofLp 0) (c.ofLp 1) (c.ofLp 2)).f x * lap w.f x = -∑ k, ∫ (x : Space), pd (unit k) (gs a (c.ofLp 0) (c.ofLp 1) (c.ofLp 2)).f x * pd (unit k) w.f x
  have h2 := lap_parts (gs a (c 0) (c 1) (c 2)) w.trial
  --> h2 : ∫ (x : Space), w.f x * lap (gs a (c.ofLp 0) (c.ofLp 1) (c.ofLp 2)).f x = -∑ k, ∫ (x : Space), pd (unit k) w.f x * pd (unit k) (gs a (c.ofLp 0) (c.ofLp 1) (c.ofLp 2)).f x
  simp only [mul_comm (pd _ w.f _)] at h2
  --> h2 : … = -∑ x, ∫ (x_1 : Space), pd (unit x) … x_1 * pd (unit x) w.f x_1
  rw [← h2, gs_gto ha, hc, lap_gto] at h1
  --> h1 : ∫ (x : Space), gto a c 0 x * lap w.f x = ∫ (x : Space), w.f x * (fun x => ∑ k, (↑(0 k) * (↑(0 k) - 1) * gto a c (Function.update 0 k (0 k - 2)) x - 2 * a * (2 * ↑(0 k) + 1) * gto a c 0 x + 4 * a ^ 2 * gto a c (Function.update 0 k (0 k + 2)) x)) x
  convert h1 using 3
  --> ⊢ Real.exp (-a * ‖x✝ - c‖ ^ 2) * lap w.f x✝ = gto a c 0 x✝ * lap w.f x✝
  · simp [gto]
  --> ⊢ (4 * a ^ 2 * ‖x✝ - c‖ ^ 2 - 6 * a) * Real.exp (-a * ‖x✝ - c‖ ^ 2) * w.f x✝ = w.f x✝ * (fun x => ∑ k, (↑(0 k) * (↑(0 k) - 1) * gto a c (Function.update 0 k (0 k - 2)) x - 2 * a * (2 * ↑(0 k) + 1) * gto a c 0 x + 4 * a ^ 2 * gto a c (Function.update 0 k (0 k + 2)) x)) x✝
  · simp only [gto]; generalize Real.exp _ = e
    --> e : ℝ
    --> ⊢ (4 * a ^ 2 * ‖x✝ - c‖ ^ 2 - 6 * a) * e * w.f x✝ = w.f x✝ * ∑ x, (↑(0 x) * (↑(0 x) - 1) * ((∏ x_1, (x✝.ofLp x_1 - c.ofLp x_1) ^ Function.update 0 x (0 x - 2) x_1) * e) - 2 * a * (2 * ↑(0 x) + 1) * ((∏ x, (x✝.ofLp x - c.ofLp x) ^ 0 x) * e) + 4 * a ^ 2 * ((∏ x_1, (x✝.ofLp x_1 - c.ofLp x_1) ^ Function.update 0 x (0 x + 2) x_1) * e))
    rw [nsq]; simp [Fin.sum_univ_three, Fin.prod_univ_three]; /-> ⊢ (4 * a ^ 2 * ((x✝.ofLp 0 - c.ofLp 0) ^ 2 + (x✝.ofLp 1 - c.ofLp 1) ^ 2 + (x✝.ofLp 2 - c.ofLp 2) ^ 2) - 6 * a) * e * w.f x✝ = w.f x✝ * (-(2 * a * e) + 4 * a ^ 2 * ((x✝.ofLp 0 - c.ofLp 0) ^ 2 * e) + (-(2 * a * e) + 4 * a ^ 2 * ((x✝.ofLp 1 - c.ofLp 1) ^ 2 * e)) + (-(2 * a * e) + 4 * a ^ 2 * ((x✝.ofLp 2 - c.ofLp 2) ^ 2 * e))) -/ ring

theorem swap_int {F : ℝ → Space → ℝ} (hF : Continuous fun p : ℝ × Space => F p.1 p.2) {g B : Space → ℝ}
    (hg : Rapid g) (hB : Slow B) {μ : ℝ} (hμ : 0 ≤ μ) (h : ∀ t ∈ Set.Ioc 0 μ, ∀ x, |F t x| ≤ B x) :
    ∫ x, (∫ t in (0 : ℝ)..μ, F t x) * g x = ∫ t in Set.Ioc 0 μ, ∫ x, F t x * g x := by
  rw [integral_integral_swap]
  --> ⊢ ∫ (x : Space), (∫ (t : ℝ) in 0..μ, F t x) * g x = ∫ (y : Space), ∫ (x : ℝ) in Set.Ioc 0 μ, F x y * g y
  · simp only [intervalIntegral.integral_of_le hμ, integral_mul_const]
  --> ⊢ Integrable (Function.uncurry fun t x => F t x * g x) ((volume.restrict (Set.Ioc 0 μ)).prod volume)
  · have hi : Integrable fun x => B x * |g x| := by fun_prop
    refine (hi.comp_snd (volume.restrict (Set.Ioc 0 μ))).mono'
      (hF.measurable.mul (hg.measurable.comp measurable_snd)).aestronglyMeasurable ?_
    --> ⊢ ∀ᵐ (a : ℝ × Space) ∂… volume, ‖Function.uncurry (fun t x => F t x * g x) a‖ ≤ B a.2 * |g a.2|
    filter_upwards [Measure.quasiMeasurePreserving_fst.ae (ae_restrict_mem (measurableSet_Ioc (a := 0) (b := μ)))] with p hp
    --> p : ℝ × Space;  hp : p.1 ∈ Set.Ioc 0 μ
    --> ⊢ ‖Function.uncurry (fun t x => F t x * g x) p‖ ≤ B p.2 * |g p.2|
    simp only [Function.uncurry, norm_mul, Real.norm_eq_abs]
    --> ⊢ |F p.1 p.2| * |g p.2| ≤ B p.2 * |g p.2|
    gcongr; /-> ⊢ |F p.1 p.2| ≤ B p.2 -/ exact h _ hp _

theorem soft_lap (w : Fn) (c : Space) {μ : ℝ} (hμ : 0 ≤ μ) : ∫ x, softCoulomb μ ‖x - c‖ * lap w.f x =
    2 / √Real.pi * (-2 * (μ ^ 3 * ∫ x, Real.exp (-μ ^ 2 * ‖x - c‖ ^ 2) * w.f x)) := by
  have e1 (t : ℝ) (x : Space) : |Real.exp (-t ^ 2 * ‖x - c‖ ^ 2)| ≤ 1 := by simp; /-> ⊢ 0 ≤ t ^ 2 * ‖x - c‖ ^ 2 -/ positivity
  simp only [softCoulomb, mul_assoc (2 / √Real.pi)]; rw [integral_const_mul]; congr 1
  --> ⊢ ∫ (a : Space), (∫ (t : ℝ) in 0..μ, Real.exp (-t ^ 2 * ‖a - c‖ ^ 2)) * lap w.f a = -2 * …
  rw [swap_int (F := fun t x => Real.exp (-t ^ 2 * ‖x - c‖ ^ 2)) (by fun_prop) w.lap_rapid (Slow.const 1) hμ fun t _ => e1 t,
    setIntegral_congr_fun measurableSet_Ioc fun t ht => gauss_lap w c (pow_pos ht.1 2),
    ← swap_int (B := fun x => (4 * (μ ^ 2) ^ 2 * ‖x - c‖ ^ 2 + 6 * μ ^ 2) * 1) (by fun_prop) w.rapid (by fun_prop) hμ,
    ← integral_const_mul, ← integral_const_mul]
  --> ⊢ ∫ (x : Space), (∫ (t : ℝ) in 0..μ, (4 * (t ^ 2) ^ 2 * ‖x - c‖ ^ 2 - 6 * t ^ 2) * Real.exp (-t ^ 2 * ‖x - c‖ ^ 2)) * w.f x = ∫ (a : Space), -2 * (μ ^ 3 * (Real.exp (-μ ^ 2 * ‖a - c‖ ^ 2) * w.f a))
  · congr 1; ext x
    --> x : Space  ⊢ … = -2 * (μ ^ 3 * (Real.exp (-μ ^ 2 * ‖x - c‖ ^ 2) * w.f x))
    rw [intervalIntegral.integral_eq_sub_of_hasDerivAt (f := fun t => -2 * (t ^ 3 * Real.exp (-t ^ 2 * ‖x - c‖ ^ 2)))]
    --> ⊢ (-2 * (μ ^ 3 * Real.exp (-μ ^ 2 * ‖x - c‖ ^ 2)) - -2 * (0 ^ 3 * Real.exp (-0 ^ 2 * ‖x - c‖ ^ 2))) * w.f x = …
    · ring
    --> ⊢ ∀ x_1 ∈ Set.uIcc 0 μ, HasDerivAt (fun t => -2 * (t ^ 3 * Real.exp (-t ^ 2 * ‖x - c‖ ^ 2))) ((4 * (x_1 ^ 2) ^ 2 * ‖x - c‖ ^ 2 - 6 * x_1 ^ 2) * Real.exp (-x_1 ^ 2 * ‖x - c‖ ^ 2)) x_1
    · intro t _
      --> t : ℝ;  a✝ : t ∈ Set.uIcc 0 μ
      --> ⊢ HasDerivAt … ((4 * (t ^ 2) ^ 2 * ‖x - c‖ ^ 2 - 6 * t ^ 2) * Real.exp (-t ^ 2 * ‖x - c‖ ^ 2)) t
      refine (((hasDerivAt_pow 3 t).fun_mul ((hasDerivAt_pow 2 t).fun_neg.mul_const (‖x - c‖ ^ 2)).exp).const_mul (-2)).congr_deriv ?_
      --> ⊢ -2 * (↑3 * t ^ (3 - 1) * Real.exp (-t ^ 2 * ‖x - c‖ ^ 2) + t ^ 3 * (Real.exp (-t ^ 2 * ‖x - c‖ ^ 2) * (-(↑2 * t ^ (2 - 1)) * ‖x - c‖ ^ 2))) = … * Real.exp (-t ^ 2 * ‖x - c‖ ^ 2)
      norm_num; /-> ⊢ -(2 * (3 * t ^ 2 * Real.exp (-(t ^ 2 * ‖x - c‖ ^ 2)) + -(t ^ 3 * (Real.exp (-(t ^ 2 * ‖x - c‖ ^ 2)) * (2 * t * ‖x - c‖ ^ 2))))) = … * Real.exp (-(t ^ 2 * ‖x - c‖ ^ 2)) -/ ring
    --> ⊢ IntervalIntegrable (fun t => …) volume 0 μ
    · exact Continuous.intervalIntegrable (by fun_prop) _ _
  --> ⊢ ∀ t ∈ Set.Ioc 0 μ, ∀ (x : Space), |(4 * (t ^ 2) ^ 2 * ‖x - c‖ ^ 2 - 6 * t ^ 2) * Real.exp (-t ^ 2 * ‖x - c‖ ^ 2)| ≤ (4 * (μ ^ 2) ^ 2 * ‖x - c‖ ^ 2 + 6 * μ ^ 2) * 1
  · rintro t ⟨h0, h1⟩ x
    --> t : ℝ;  h0 : 0 < t;  h1 : t ≤ μ;  x : Space
    rw [abs_mul]; gcongr
    --> ⊢ |4 * (t ^ 2) ^ 2 * ‖x - c‖ ^ 2 - 6 * t ^ 2| ≤ 4 * (μ ^ 2) ^ 2 * ‖x - c‖ ^ 2 + 6 * μ ^ 2
    · refine (abs_sub _ _).trans ?_
      --> ⊢ |4 * (t ^ 2) ^ 2 * ‖x - c‖ ^ 2| + |6 * t ^ 2| ≤ 4 * (μ ^ 2) ^ 2 * ‖x - c‖ ^ 2 + 6 * μ ^ 2
      rw [abs_of_nonneg (by positivity), abs_of_nonneg (by positivity)]; /-> ⊢ 4 * (t ^ 2) ^ 2 * ‖x - c‖ ^ 2 + 6 * t ^ 2 ≤ 4 * (μ ^ 2) ^ 2 * ‖x - c‖ ^ 2 + 6 * μ ^ 2 -/ gcongr
    --> ⊢ |Real.exp (-t ^ 2 * ‖x - c‖ ^ 2)| ≤ 1
    · exact e1 t x

theorem poisson (w : Fn) (c : Space) : ∫ x, 1 / ‖x - c‖ * lap w.f x = -(4 * Real.pi) * w.f c := by
  have hl := w.lap_rapid
  --> hl : Rapid (lap w.f)
  have t1 : Tendsto (fun μ => ∫ x, softCoulomb μ ‖x - c‖ * lap w.f x) atTop (𝓝 (∫ x, 1 / ‖x - c‖ * lap w.f x)) := by
    generalize lap w.f = g at hl
    --> g : Space → ℝ;  hl : Rapid g
    --> ⊢ Tendsto (fun μ => ∫ (x : Space), softCoulomb μ ‖x - c‖ * g x) atTop (𝓝 (∫ (x : Space), 1 / ‖x - c‖ * g x))
    refine tendsto_integral_filter_of_dominated_convergence (fun x => 1 / ‖x - c‖ * |g x|)
      (.of_forall fun μ => Measurable.aestronglyMeasurable (by fun_prop)) ?_ (by fun_prop) ?_
    --> ⊢ ∀ᶠ (n : ℝ) in atTop, ∀ᵐ (a : Space), ‖softCoulomb n ‖a - c‖ * g a‖ ≤ 1 / ‖a - c‖ * |g a|
    · filter_upwards [eventually_ge_atTop 0] with μ hμ
      --> μ : ℝ;  hμ : 0 ≤ μ  ⊢ ∀ᵐ (a : Space), ‖softCoulomb μ ‖a - c‖ * g a‖ ≤ 1 / ‖a - c‖ * |g a|
      filter_upwards [volume.ae_ne c] with x hx
      --> x : Space;  hx : x ≠ c  ⊢ ‖softCoulomb μ ‖x - c‖ * g x‖ ≤ 1 / ‖x - c‖ * |g x|
      rw [Real.norm_eq_abs, abs_mul, abs_of_nonneg (softCoulomb_nonneg hμ _)]
      --> ⊢ softCoulomb μ ‖x - c‖ * |g x| ≤ 1 / ‖x - c‖ * |g x|
      gcongr; /-> ⊢ softCoulomb μ ‖x - c‖ ≤ 1 / ‖x - c‖ -/ exact softCoulomb_le _ (by simpa [sub_eq_zero])
    --> ⊢ ∀ᵐ (a : Space), Tendsto (fun n => softCoulomb n ‖a - c‖ * g a) atTop (𝓝 (1 / ‖a - c‖ * g a))
    · filter_upwards [volume.ae_ne c] with x hx
      --> x : Space;  hx : x ≠ c
      --> ⊢ Tendsto (fun n => softCoulomb n ‖x - c‖ * g x) atTop (𝓝 (1 / ‖x - c‖ * g x))
      exact (tendsto_softCoulomb (by simpa [sub_eq_zero])).mul_const _
  have hc : Continuous w.f := w.nice.1.continuous
  obtain ⟨C, hC⟩ := w.rapid.decay 0
  --> C : ℝ;  hC : ∀ (x : Space), (1 + ‖x‖) ^ 0 * |w.f x| ≤ C
  have t2 : Tendsto (fun μ : ℝ => ∫ x : Space, Real.exp (-1 * ‖x‖ ^ 2) * w.f (μ⁻¹ • x + c)) atTop
      (𝓝 (∫ x : Space, Real.exp (-1 * ‖x‖ ^ 2) * w.f c)) := by
    refine tendsto_integral_filter_of_dominated_convergence (fun x => Real.exp (-1 * ‖x‖ ^ 2) * C)
      (.of_forall fun μ => Continuous.aestronglyMeasurable (by fun_prop)) (.of_forall fun μ => .of_forall fun x => ?_)
      (by fun_prop (disch := positivity)) (.of_forall fun x => ?_)
    --> μ : ℝ;  x : Space  ⊢ ‖Real.exp (-1 * ‖x‖ ^ 2) * w.f (μ⁻¹ • x + c)‖ ≤ Real.exp (-1 * ‖x‖ ^ 2) * C
    · rw [Real.norm_eq_abs, abs_mul, Real.abs_exp]; gcongr; /-> ⊢ |w.f (μ⁻¹ • x + c)| ≤ C -/ simpa using hC _
    --> x : Space
    --> ⊢ Tendsto (fun n => Real.exp (-1 * ‖x‖ ^ 2) * w.f (n⁻¹ • x + c)) atTop (𝓝 (Real.exp (-1 * ‖x‖ ^ 2) * w.f c))
    · refine ((hc.tendsto c).comp ?_).const_mul _
      --> ⊢ Tendsto (fun n => n⁻¹ • x + c) atTop (𝓝 c)
      simpa using (tendsto_inv_atTop_zero (𝕜 := ℝ) |>.smul_const x).add_const c
  refine (tendsto_nhds_unique t1 (((t2.const_mul (-2)).const_mul (2 / √Real.pi)).congr' ?_)).trans ?_
  --> ⊢ (fun x => 2 / √Real.pi * (-2 * ∫ (x_1 : Space), Real.exp (-1 * ‖x_1‖ ^ 2) * w.f (x⁻¹ • x_1 + c))) =ᶠ[atTop] fun μ => ∫ (x : Space), softCoulomb μ ‖x - c‖ * lap w.f x
  · filter_upwards [eventually_gt_atTop 0] with μ hμ
    --> μ : ℝ;  hμ : 0 < μ
    --> ⊢ 2 / √Real.pi * (-2 * ∫ (x : Space), Real.exp (-1 * ‖x‖ ^ 2) * w.f (μ⁻¹ • x + c)) = …
    rw [soft_lap w c hμ.le]; congr 2
    --> ⊢ … = μ ^ 3 * ∫ (x : Space), Real.exp (-μ ^ 2 * ‖x - c‖ ^ 2) * w.f x
    have := Measure.integral_comp_inv_smul_of_nonneg volume (fun x : Space => Real.exp (-μ ^ 2 * ‖x‖ ^ 2) * w.f (x + c)) hμ.le
    --> this : ∫ (x : Space), Real.exp (-μ ^ 2 * ‖μ⁻¹ • x‖ ^ 2) * w.f (μ⁻¹ • x + c) = μ ^ Module.finrank ℝ Space • ∫ (x : Space), Real.exp (-μ ^ 2 * ‖x‖ ^ 2) * w.f (x + c)
    rw [← integral_add_right_eq_self (fun x => Real.exp (-μ ^ 2 * ‖x - c‖ ^ 2) * w.f x) c]
    --> ⊢ … = μ ^ 3 * ∫ (x : Space), Real.exp (-μ ^ 2 * ‖x + c - c‖ ^ 2) * w.f (x + c) ∂volume
    simpa [norm_smul, mul_pow, hμ.ne'] using this
  --> ⊢ 2 / √Real.pi * (-2 * ∫ (x : Space), Real.exp (-1 * ‖x‖ ^ 2) * w.f c) = -(4 * Real.pi) * w.f c
  · have := hermiteGauss_overlap (p := 1) (q := 0) (l := 0) (m := 0) (P := 0) (Q := 0) one_pos le_rfl
    --> this : ∫ (x : Space), hermiteGauss 1 0 (0 - x) * hermiteGauss 0 0 (0 - x) = (-1) ^ (0 0 + 0 1 + 0 2) * √(Real.pi / (1 + 0)) ^ 3 * hermiteGauss (1 * 0 / (1 + 0)) (0 + 0) (0 - 0)
    simp [hermiteGauss_zero] at this
    --> this : ∫ (x : Space), Real.exp (-‖x‖ ^ 2) = √Real.pi ^ 3
    rw [integral_mul_const]; simp only [neg_mul, one_mul, this]
    --> ⊢ 2 / √Real.pi * -(2 * (√Real.pi ^ 3 * w.f c)) = -(4 * Real.pi * w.f c)
    rw [← p32_eq Real.pi_pos.le, p32]; field_simp; /-> ⊢ -(2 ^ 2 * w.f c) = -(w.f c * 4) -/ ring

theorem green (ρ w : Fn) {α : ℝ} (hα : 0 < α) : 2 * ov ρ w ≤ α * kin w w + inter CK ρ ρ / (2 * Real.pi * α) := by
  have key (f : Space → ℝ) : ∫ x, ∫ y, f x * (-α / 2 * lap w.f y) / ‖x - y‖ = 2 * Real.pi * α * ∫ x, f x * w.f x := by
    rw [← integral_const_mul]; congr 1; ext x
    --> x : Space  ⊢ ∫ (y : Space), f x * (-α / 2 * lap w.f y) / ‖x - y‖ = 2 * Real.pi * α * (f x * w.f x)
    trans f x * (-α / 2) * ∫ y, 1 / ‖y - x‖ * lap w.f y
    --> ⊢ ∫ (y : Space), f x * (-α / 2 * lap w.f y) / ‖x - y‖ = f x * (-α / 2) * ∫ (y : Space), 1 / ‖y - x‖ * lap w.f y
    · rw [← integral_const_mul]; congr 1; ext y; rw [norm_sub_rev]; /-> y : Space  ⊢ f x * (-α / 2 * lap w.f y) / ‖y - x‖ = f x * (-α / 2) * (1 / ‖y - x‖ * lap w.f y) -/ ring
    --> ⊢ f x * (-α / 2) * ∫ (y : Space), 1 / ‖y - x‖ * lap w.f y = 2 * Real.pi * α * (f x * w.f x)
    · rw [poisson]; /-> ⊢ f x * (-α / 2) * (-(4 * Real.pi) * w.f x) = 2 * Real.pi * α * (f x * w.f x) -/ ring
  have := coulomb_tangent_le ρ.rapid (w.lap_rapid.const_mul (-α / 2))
  --> this : (2 * ∫ (x : Space) (y : Space), ρ.f x * (-α / 2 * lap w.f y) / ‖x - y‖) - ∫ (x : Space) (y : Space), -α / 2 * lap w.f x * (-α / 2 * lap w.f y) / ‖x - y‖ ≤ ∫ (x : Space) (y : Space), ρ.f x * ρ.f y / ‖x - y‖
  have e : ∫ x, -α / 2 * lap w.f x * w.f x = α * kin w w := by
    simp only [mul_assoc, integral_const_mul, mul_comm (lap _ _), lap_parts w w.trial, kin_self, gradSq]
    --> ⊢ -α / 2 * -∑ k, ∫ (x : Space), pd (unit k) w.f x * pd (unit k) w.f x = α * ((∫ (x : Space), ∑ k, pd (unit k) w.f x ^ 2) / 2)
    rw [integral_finsetSum _ fun k _ => by fun_prop]; simp only [sq]; /-> ⊢ … = α * ((∑ x, ∫ (a : Space), pd (unit x) w.f a * pd (unit x) w.f a) / 2) -/ ring
  rw [key, key, e] at this
  --> this : 2 * (2 * Real.pi * α * ∫ (x : Space), ρ.f x * w.f x) - 2 * Real.pi * α * (α * (kin w) w) ≤ …
  rw [← sub_le_iff_le_add', le_div_iff₀ (by positivity), inter_def, ov_def]
  --> ⊢ ((2 * ∫ (x : Space), ρ.f x * w.f x) - α * (kin w) w) * (2 * Real.pi * α) ≤ ∫ (x : Space) (y : Space), ρ.f x * ρ.f y * CK.k ‖x - y‖
  simp only [CK, mul_one_div]; /-> ⊢ … ≤ ∫ (x : Space) (y : Space), ρ.f x * ρ.f y / ‖x - y‖ -/ linarith

theorem poincare0 (v : Fn) {a : ℝ} (x y z : ℝ) (ha : 0 < a) : ov (gs a x y z) (ml v v) ≤
    ov (gs a x y z) v ^ 2 / p32 (cpi / a) + (∫ r, (gs a x y z).f r * gradSq v.f r) / (2 * a) := by
  have := gaussian_poincare ha !₂[x, y, z] 1 v.trial
  --> this : (2 * a * ↑1 * ∫ (x_1 : Space), Real.exp (-a * ‖x_1 - !₂[x, y, z]‖ ^ 2) * v.f x_1 ^ 2) - ∑ m ∈ shellsBelow 1, 2 * a * (↑1 - ↑(m 0) - ↑(m 1) - ↑(m 2)) * (∫ (x_1 : Space), oscillatorState (fun x => a) !₂[x, y, z] m x_1 * Real.exp (-(a / 2) * ‖x_1 - !₂[x, y, z]‖ ^ 2) * v.f x_1) ^ 2 ≤ ∫ (x_1 : Space), Real.exp (-a * ‖x_1 - !₂[x, y, z]‖ ^ 2) * gradSq v.f x_1
  have e (r) : oscillatorState (fun _ => a) !₂[x, y, z] ![0, 0, 0] r * Real.exp (-(a / 2) * ‖r - !₂[x, y, z]‖ ^ 2) * v.f r =
      √(√(a / Real.pi)) ^ 3 * ((gs a x y z).f r * v.f r) := by
    rw [gs_f ha]; simp only [nsq]
    --> ⊢ … * Real.exp (-(a / 2) * ((r - !₂[x, y, z]).ofLp 0 ^ 2 + (r - !₂[x, y, z]).ofLp 1 ^ 2 + (r - !₂[x, y, z]).ofLp 2 ^ 2)) * v.f r = √√(a / Real.pi) ^ 3 * (Real.exp (-a * ((r - !₂[x, y, z]).ofLp 0 ^ 2 + (r - !₂[x, y, z]).ofLp 1 ^ 2 + (r - !₂[x, y, z]).ofLp 2 ^ 2)) * v.f r)
    simp only [oscillatorState, Fin.prod_univ_three, oscillatorMode, Matrix.cons_val, Nat.factorial_zero, Nat.cast_one,
      div_one, Polynomial.hermite_zero, map_one, mul_one, PiLp.sub_apply]
    --> ⊢ √√(a / Real.pi) * Real.exp (-(a / 2) * (r.ofLp 0 - x) ^ 2) * (√√(a / Real.pi) * Real.exp (-(a / 2) * (r.ofLp 1 - y) ^ 2)) * (√√(a / Real.pi) * Real.exp (-(a / 2) * (r.ofLp 2 - z) ^ 2)) * Real.exp (-(a / 2) * ((r.ofLp 0 - x) ^ 2 + (r.ofLp 1 - y) ^ 2 + (r.ofLp 2 - z) ^ 2)) * v.f r = √√(a / Real.pi) ^ 3 * (Real.exp (-a * ((r.ofLp 0 - x) ^ 2 + (r.ofLp 1 - y) ^ 2 + (r.ofLp 2 - z) ^ 2)) * v.f r)
    rw [show -a * ((r 0 - x) ^ 2 + (r 1 - y) ^ 2 + (r 2 - z) ^ 2) = -(a / 2) * (r 0 - x) ^ 2 + -(a / 2) * (r 1 - y) ^ 2 +
      -(a / 2) * (r 2 - z) ^ 2 + -(a / 2) * ((r 0 - x) ^ 2 + (r 1 - y) ^ 2 + (r 2 - z) ^ 2) by ring]
    --> ⊢ … = √√(a / Real.pi) ^ 3 * (Real.exp (-(a / 2) * (r.ofLp 0 - x) ^ 2 + -(a / 2) * (r.ofLp 1 - y) ^ 2 + -(a / 2) * (r.ofLp 2 - z) ^ 2 + -(a / 2) * …) * v.f r)
    simp only [Real.exp_add]; /-> ⊢ … = √√(a / Real.pi) ^ 3 * (Real.exp (-(a / 2) * (r.ofLp 0 - x) ^ 2) * Real.exp (-(a / 2) * (r.ofLp 1 - y) ^ 2) * Real.exp (-(a / 2) * (r.ofLp 2 - z) ^ 2) * Real.exp (-(a / 2) * …) * v.f r) -/ ring
  --> e : ∀ (r : Space), oscillatorState (fun x => a) !₂[x, y, z] ![0, 0, 0] r * Real.exp (-(a / 2) * ‖r - !₂[x, y, z]‖ ^ 2) * v.f r = √√(a / Real.pi) ^ 3 * ((gs a x y z).f r * v.f r)
  rw [sum_shellsBelow] at this
  --> this : … - ∑ i ∈ range 1, ∑ j ∈ range (1 - i), ∑ k ∈ range (1 - i - j), 2 * a * (↑1 - ↑(![i, j, k] 0) - ↑(![i, j, k] 1) - ↑(![i, j, k] 2)) * (∫ (x_1 : Space), oscillatorState (fun x => a) !₂[x, y, z] ![i, j, k] x_1 * … * v.f x_1) ^ 2 ≤ …
  simp only [range_one, sum_singleton, Nat.sub_zero, e, integral_const_mul, ← ov_def] at this
  --> this : … - 2 * a * (↑1 - ↑(![0, 0, 0] 0) - ↑(![0, 0, 0] 1) - ↑(![0, 0, 0] 2)) * (√√(a / Real.pi) ^ 3 * (ov (gs a x y z)) v) ^ 2 ≤ …
  have k : (√(√(a / Real.pi)) ^ 3) ^ 2 = 1 / p32 (cpi / a) := by
    rw [pow_right_comm, Real.sq_sqrt (by positivity), cpi, p32_eq (by positivity), one_div, ← inv_pow, ← Real.sqrt_inv, inv_div]
  rw [mul_pow, k] at this
  --> this : … - … * (1 / p32 (cpi / a) * (ov (gs a x y z)) v ^ 2) ≤ …
  rw [← sub_le_iff_le_add', le_div_iff₀ (by positivity), ov_def _ (ml v v), gs_f ha]
  --> ⊢ ((∫ (x_1 : Space), (fun r => Real.exp (-a * ‖r - !₂[x, y, z]‖ ^ 2)) x_1 * ((ml v) v).f x_1) - …) * (2 * a) ≤ ∫ (r : Space), (fun r => Real.exp (-a * ‖r - !₂[x, y, z]‖ ^ 2)) r * gradSq v.f r
  simp only [ml_f, ← sq]; simp only [Matrix.cons_val, Nat.cast_one, Nat.cast_zero] at this
  --> this : (2 * a * 1 * …) - 2 * a * (1 - 0 - 0 - 0) * … ≤ …
  --> ⊢ ((∫ (x_1 : Space), Real.exp (-a * ‖x_1 - !₂[x, y, z]‖ ^ 2) * v.f x_1 ^ 2) - …) * (2 * a) ≤ ∫ (r : Space), … * gradSq v.f r
  linear_combination this

def gradW (v : Fn) : Fn →ₗ[ℝ] ℝ where
  toFun f := ∫ r, f.f r * gradSq v.f r
  map_add' f g := by simp (disch := fun_prop) only [Fn.add_f, add_mul, integral_add]
  map_smul' c f := by simp [mul_assoc, integral_const_mul]

theorem poincare1 (v : Fn) {a : ℝ} (x y z : ℝ) (ha : 0 < a) : ov (ev 0 a x y z) (ml v v) ≤
    (ov (ev 0 a x y z) v ^ 2 + ov (ev 1 a x y z) v ^ 2) / p32 (cpi / a) + gradW v (ev 0 a x y z) / (2 * a) := by
  have h (z) : _ ≤ _ + gradW v (gs a x y z) / _ := poincare0 v x y z ha
  --> h : ∀ (z : ℝ), (ov (gs a x y z)) ((ml v) v) ≤ (ov (gs a x y z)) v ^ 2 / p32 (cpi / a) + (gradW v) (gs a x y z) / (2 * a)
  unfold ev; lin; simp only [sg_zero, sg_one]
  --> ⊢ 1 / 2 * ((ov (gs a x y z)) ((ml v) v) + 1 * (ov (gs a x y (-z))) ((ml v) v)) ≤ ((1 / 2 * ((ov (gs a x y z)) v + 1 * (ov (gs a x y (-z))) v)) ^ 2 + (1 / 2 * ((ov (gs a x y z)) v + -1 * (ov (gs a x y (-z))) v)) ^ 2) / p32 (cpi / a) + 1 / 2 * ((gradW v) (gs a x y z) + 1 * (gradW v) (gs a x y (-z))) / (2 * a)
  linear_combination (1 / 2) * h z + (1 / 2) * h (-z)

theorem poincare (v V : Fn) (n : ℕ) (c a x y z : ℕ → ℝ) (ha : ∀ k, 0 < a k) (hc : ∀ k, 0 < c k) {δ θ : ℝ}
    (h1 : ∀ r, -δ ≤ (V + ∑ k ∈ range n, c k • ev 0 (a k) (x k) (y k) (z k)).f r)
    (h2 : ∀ r, (∑ k ∈ range n, (c k / a k) • ev 0 (a k) (x k) (y k) (z k)).f r ≤ θ) :
    0 ≤ ov V (ml v v) + δ * ov v v + θ * kin v v + ∑ k ∈ range n, ∑ p ∈ range 2,
      c k / p32 (cpi / a k) * ov (ev p (a k) (x k) (y k) (z k)) v ^ 2 := by
  have g1 (F : Fn) (h : ∀ r, -δ ≤ F.f r) : -δ * ov v v ≤ ov F (ml v v) := by
    rw [ov_def, ov_def, ← integral_const_mul]
    --> ⊢ ∫ (a : Space), -δ * (v.f a * v.f a) ≤ ∫ (x : Space), F.f x * ((ml v) v).f x
    exact integral_mono (by fun_prop) (by fun_prop) fun r => mul_le_mul_of_nonneg_right (h r) (mul_self_nonneg _)
  have g2 (F : Fn) (h : ∀ r, F.f r ≤ θ) : gradW v F ≤ θ * ∫ r, gradSq v.f r := by
    rw [← integral_const_mul]
    --> ⊢ (gradW v) F ≤ ∫ (a : Space), θ * gradSq v.f a
    exact integral_mono (by fun_prop) (by fun_prop) fun r => mul_le_mul_of_nonneg_right (h r) (by unfold gradSq; /-> r : Space  ⊢ 0 ≤ ∑ k, pd (unit k) v.f r ^ 2 -/ positivity)
  have a1 := g1 _ h1; have a2 := g2 _ h2
  --> a1 : -δ * (ov v) v ≤ (ov (V + ∑ k ∈ range n, c k • ev 0 (a k) (x k) (y k) (z k))) ((ml v) v)
  --> a2 : (gradW v) (∑ k ∈ range n, (c k / a k) • ev 0 (a k) (x k) (y k) (z k)) ≤ θ * ∫ (r : Space), gradSq v.f r
  lin at a1 a2
  --> a1 : -δ * (ov v) v ≤ (ov V) ((ml v) v) + ∑ x_1 ∈ range n, c x_1 * (ov (ev 0 (a x_1) (x x_1) (y x_1) (z x_1))) ((ml v) v)
  --> a2 : ∑ x_1 ∈ range n, c x_1 / a x_1 * (gradW v) (ev 0 (a x_1) (x x_1) (y x_1) (z x_1)) ≤ θ * ∫ (r : Space), gradSq v.f r
  have a3 : ∑ k ∈ range n, c k * ov (ev 0 (a k) (x k) (y k) (z k)) (ml v v) ≤ ∑ k ∈ range n, (∑ p ∈ range 2,
      c k / p32 (cpi / a k) * ov (ev p (a k) (x k) (y k) (z k)) v ^ 2 + c k / a k * gradW v (ev 0 (a k) (x k) (y k) (z k)) / 2) :=
    sum_le_sum fun k _ => (mul_le_mul_of_nonneg_left (poincare1 v _ _ _ (ha k)) (hc k).le).trans_eq (by
      --> k : ℕ;  x✝ : k ∈ range n
      --> ⊢ c k * (((ov (ev 0 (a k) (x k) (y k) (z k))) v ^ 2 + (ov (ev 1 (a k) (x k) (y k) (z k))) v ^ 2) / p32 (cpi / a k) + (gradW v) (ev 0 (a k) (x k) (y k) (z k)) / (2 * a k)) = … + c k / a k * (gradW v) (ev 0 (a k) (x k) (y k) (z k)) / 2
      simp only [sum_range_succ, sum_range_zero]; /-> ⊢ … = 0 + c k / p32 (cpi / a k) * (ov (ev 0 (a k) (x k) (y k) (z k))) v ^ 2 + c k / p32 (cpi / a k) * (ov (ev 1 (a k) (x k) (y k) (z k))) v ^ 2 + … -/ ring)
  rw [sum_add_distrib, ← sum_div] at a3
  --> a3 : … ≤ ∑ x_1 ∈ range n, ∑ p ∈ range 2, c x_1 / p32 (cpi / a x_1) * (ov (ev p (a x_1) (x x_1) (y x_1) (z x_1))) v ^ 2 + (∑ i ∈ range n, c i / a i * (gradW v) (ev 0 (a i) (x i) (y i) (z i))) / 2
  rw [kin_self]; /-> ⊢ 0 ≤ (ov V) ((ml v) v) + δ * (ov v) v + θ * ((∫ (x : Space), gradSq v.f x) / 2) + … -/ linarith

end S
end
end

-- Module A_Pw
def A_Pw.Facts : Prop :=
  (Numerics.psd ((Numerics.«A_nm») + (1 : ℕ)) fun «m» «n» : ℕ => ((if («n» = (Numerics.«A_nm»)) then ((2 : ℝ) * (Numerics.«A_cb» «m»)) else (Numerics.«dl» «m» «n»)) - (∑ «t» ∈ Finset.range (Numerics.«ln»), (∑ «s» ∈ Finset.range Numerics.«A_ns», ((Numerics.«A_Fq» «m» «t» … (the rest restates the numerics in Lean)
section
noncomputable section
namespace S.A_
open QM Finset Numerics

def V : Fn := ∑ k ∈ range A_nV, A_cV k • e 0 (A_oP + k)
def J : Fn := ∑ j ∈ range A_nJ, A_Fc A_nm (A_nf + j) • e 0 (A_oP + (5 * nn + j))
def fm (m : ℕ) : Fn := ∑ j ∈ range A_nf, A_Fc m j • e (A_pf m) (A_oA + j)

variable (h : A_Pw.Facts)
include h

theorem pointwise (w) (hw : w < 2) (r : Space) : -A_lim w ≤ (∑ k ∈ range A_nP, A_tot w k • e 0 (A_oP + k)).f r := by
  wlog hz : 0 ≤ r 2
  --> this : A_Pw.Facts → ∀ w < 2, ∀ (r : Space), 0 ≤ r.ofLp 2 → -A_lim w ≤ (∑ k ∈ range A_nP, A_tot w k • e 0 (A_oP + k)).f r
  --> hz : ¬0 ≤ r.ofLp 2
  · have := this h w hw (mir r) (by simp; /-> ⊢ r.ofLp 2 ≤ 0 -/ linarith)
    --> this : -A_lim w ≤ (∑ k ∈ range A_nP, A_tot w k • e 0 (A_oP + k)).f (mir r)
    rwa [Par.sum (fun k _ => (e_par 0 _).smul _) r, sg_zero, one_mul] at this
  --> hz : 0 ≤ r.ofLp 2
  obtain ⟨-, -, -, ⟨-, hX⟩, h1, h2, h3, -⟩ := h
  --> hX : ∀ k < A_nP + A_nP, ∀ e < 3, |A_PX e k| ≤ 2048
  --> h1 : ∀ w < 2, A_nN w ≤ A_nP + A_nP ∧ (∀ k < A_nP + A_nP, k < A_nN w ∨ 0 ≤ A_tc w k) ∧ (∀ e < 3, (A_lo w (A_root w) e ≤ if e = 2 then 0 else -4096) ∧ 4096 ≤ A_up w (A_root w) e) ∧ ∑ k ∈ range (A_nN w), (if A_tc w k < 0 then -A_tc w k else 0) * g1 (A_ex (A_pk k)) 0 2048 ≤ A_lim w
  --> h2 : ∀ w < 2, ∀ b < A_root w + 1, b < A_nl w ∨ A_ch w b 0 < b ∧ A_ch w b 1 < b ∧ A_lo w (A_ch w b 1) (A_ax w b) ≤ A_up w (A_ch w b 0) (A_ax w b) ∧ ∀ e < 3, A_lo w (A_ch w b 0) e ≤ A_lo w b e ∧ A_up w b e ≤ A_up w (A_ch w b 1) e ∧ (e = A_ax w b ∨ A_up w b e ≤ A_up w (A_ch w b 0) e ∧ A_lo w (A_ch w b 1) e ≤ A_lo w b e)
  --> h3 : ∀ w < 2, ∀ b < A_nl w, (∀ e < 3, A_lo w b e < A_up w b e) ∧ (∀ k < A_bn w b, A_bi w b k < A_nP + A_nP ∧ (k = 0 ∨ A_bi w b (k - 1) < A_bi w b k)) ∧ (∀ k < A_bm w b, A_bj w b k < A_nN w ∧ (k = 0 ∨ A_bj w b (k - 1) < A_bj w b k)) ∧ A_blk w b = 0
  obtain ⟨hn, hpos, hroot, hfar⟩ := h1 w hw
  --> hn : A_nN w ≤ A_nP + A_nP;  hpos : ∀ k < A_nP + A_nP, k < A_nN w ∨ 0 ≤ A_tc w k
  --> hroot : ∀ e < 3, (A_lo w (A_root w) e ≤ if e = 2 then 0 else -4096) ∧ 4096 ≤ A_up w (A_root w) e
  --> hfar : ∑ k ∈ range (A_nN w), (if A_tc w k < 0 then -A_tc w k else 0) * g1 (A_ex (A_pk k)) 0 2048 ≤ A_lim w
  let x (e : ℕ) : ℝ := if e = 0 then r 0 else if e = 1 then r 1 else r 2
  let G (k : ℕ) : ℝ := g1 (A_ex (A_pk k)) (A_PX 0 k) (x 0) * g1 (A_ex (A_pk k)) (A_PX 1 k) (x 1) * g1 (A_ex (A_pk k)) (A_PX 2 k) (x 2)
  let c (k : ℕ) : ℝ := if A_tc w k < 0 then -A_tc w k else 0
  let d (k : ℕ) : ℝ := if A_tc w k < 0 then 0 else A_tc w k
  have hc (k) : 0 ≤ c k := by simp only [c]; /-> ⊢ 0 ≤ if A_tc w k < 0 then -A_tc w k else 0 -/ split_ifs <;> linarith
  have hd (k) : 0 ≤ d k := by simp only [d]; /-> ⊢ 0 ≤ if A_tc w k < 0 then 0 else A_tc w k -/ split_ifs <;> linarith
  have hG (k) : 0 ≤ d k * G k := mul_nonneg (hd k) (by simp only [G, g1]; /-> k : ℕ  ⊢ 0 ≤ Real.exp (-(A_ex (A_pk k) * sqr (x 0 - A_PX 0 k))) * Real.exp (-(A_ex (A_pk k) * sqr (x 1 - A_PX 1 k))) * Real.exp (-(A_ex (A_pk k) * sqr (x 2 - A_PX 2 k))) -/ positivity)
  have e1 : (∑ k ∈ range A_nP, A_tot w k • e 0 (A_oP + k)).f r = ∑ k ∈ range (A_nP + A_nP), d k * G k - ∑ k ∈ range (A_nN w), c k * G k := by
    trans ∑ k ∈ range (A_nP + A_nP), A_tc w k * G k
    --> ⊢ (∑ k ∈ range A_nP, A_tot w k • e 0 (A_oP + k)).f r = ∑ k ∈ range (A_nP + A_nP), A_tc w k * G k
    · rw [sum_range_add, ← sum_add_distrib, Fn.sum_f]; refine sc fun k hk => ?_
      --> k : ℕ;  hk : k < A_nP
      --> ⊢ (A_tot w k • e 0 (A_oP + k)).f r = A_tc w k * G k + A_tc w (A_nP + k) * G (A_nP + k)
      simp [e, ev, gs_g1 (ex_pos _), G, x, A_tc, A_pk, A_PX, hk]; split_ifs with z
      --> z : A_gz (A_oP + k) = 0  ⊢ (long)
      · rw [z, neg_zero]; ring
      --> z : ¬A_gz (A_oP + k) = 0  ⊢ (long)
      · ring
    --> ⊢ ∑ k ∈ range (A_nP + A_nP), A_tc w k * G k = …
    · rw [← sum_cut hn, ← sum_sub_distrib]; refine sc fun k hk => ?_
      --> k : ℕ;  hk : k < A_nP + A_nP  ⊢ A_tc w k * G k = d k * G k - if k < A_nN w then c k * G k else 0
      have := hpos k hk; simp only [c, d]; /-> this : k < A_nN w ∨ 0 ≤ A_tc w k  ⊢ A_tc w k * G k = (if A_tc w k < 0 then 0 else A_tc w k) * G k - if k < A_nN w then (if A_tc w k < 0 then -A_tc w k else 0) * G k else 0 -/ split_ifs <;> first | ring1 | grind
  rw [e1]; suffices ∑ k ∈ range (A_nN w), c k * G k ≤ A_lim w + ∑ k ∈ range (A_nP + A_nP), d k * G k by linarith
  by_cases hf : ∃ e < 3, 2 * 2048 < |x e|
  --> hf : ∃ e < 3, 2 * 2048 < |x e|
  · refine le_trans (sum_le_sum fun k hk => mul_le_mul_of_nonneg_left ?_ (hc k)) (hfar.trans (le_add_of_nonneg_right (sum_nonneg fun k _ => hG k)))
    --> k : ℕ;  hk : k ∈ range (A_nN w)  ⊢ G k ≤ g1 (A_ex (A_pk k)) 0 2048
    exact far (ex_pos _) (fun e => A_PX e k) x (hX k ((mem_range.1 hk).trans_le hn)) hf
  --> hf : ¬∃ e < 3, 2 * 2048 < |x e|
  obtain ⟨b, hb, hx⟩ := tree (h2 w hw) x (A_root w) (by omega) fun e he => by
    --> e : ℕ;  he : e < 3  ⊢ A_lo w (A_root w) e ≤ x e ∧ x e ≤ A_up w (A_root w) e
    have a := abs_le.1 (not_lt.1 fun k => hf ⟨e, he, k⟩); obtain ⟨l, u⟩ := hroot e he
    --> a : -(2 * 2048) ≤ x e ∧ x e ≤ 2 * 2048;  l : A_lo w (A_root w) e ≤ if e = 2 then 0 else -4096
    --> u : 4096 ≤ A_up w (A_root w) e
    refine ⟨l.trans ?_, by linarith⟩; split_ifs with k
    --> k : e = 2  ⊢ 0 ≤ x e
    · simpa [k, x] using hz
    --> k : ¬e = 2  ⊢ -4096 ≤ x e
    · linarith
  --> b : ℕ;  hb : b < A_nl w;  hx : ∀ e < 3, A_lo w b e ≤ x e ∧ x e ≤ A_up w b e
  obtain ⟨b1, b2, b4, b3⟩ := h3 w hw b hb
  --> b1 : ∀ e < 3, A_lo w b e < A_up w b e
  --> b2 : ∀ k < A_bn w b, A_bi w b k < A_nP + A_nP ∧ (k = 0 ∨ A_bi w b (k - 1) < A_bi w b k)
  --> b4 : ∀ k < A_bm w b, A_bj w b k < A_nN w ∧ (k = 0 ∨ A_bj w b (k - 1) < A_bj w b k)
  --> b3 : A_blk w b = 0
  refine le_trans ?_ (add_le_add le_rfl (sub_sum b2 (fun k => d k * G k) hG))
  --> ⊢ ∑ k ∈ range (A_nN w), c k * G k ≤ A_lim w + ∑ k ∈ range (A_bn w b), d (A_bi w b k) * G (A_bi w b k)
  have nr := sub_sum b4 (fun k => A_bx w b k - c k * G k) fun k => by
    --> k : ℕ  ⊢ 0 ≤ A_bx w b k - c k * G k
    simp only [A_bx, c]; split_ifs with z
    --> z : A_tc w k < 0
    --> ⊢ 0 ≤ -A_tc w k * Real.exp (-(A_ex (A_pk k) * ∑ e ∈ range 3, sqr (gap (A_PX e k) (A_lo w b e) (A_up w b e)))) - -A_tc w k * G k
    · exact sub_nonneg.2 (mul_le_mul_of_nonneg_left (near (ex_pos _) (fun e => A_PX e k) x _ _ hx) (by linarith))
    --> z : ¬A_tc w k < 0  ⊢ 0 ≤ 0 - 0 * G k
    · simp
  --> nr : ∑ k ∈ range (A_bm w b), (A_bx w b (A_bj w b k) - c (A_bj w b k) * G (A_bj w b k)) ≤ ∑ k ∈ range (A_nN w), (A_bx w b k - c k * G k)
  simp only [sum_sub_distrib] at nr
  --> nr : ∑ x ∈ range (A_bm w b), A_bx w b (A_bj w b x) - ∑ x ∈ range (A_bm w b), c (A_bj w b x) * G (A_bj w b x) ≤ ∑ x ∈ range (A_nN w), A_bx w b x - ∑ x ∈ range (A_nN w), c x * G x
  suffices ∑ k ∈ range (A_bm w b), c (A_bj w b k) * G (A_bj w b k) ≤ (A_lim w - ∑ k ∈ range (A_nN w), A_bx w b k +
    ∑ k ∈ range (A_bm w b), A_bx w b (A_bj w b k)) + ∑ k ∈ range (A_bn w b), d (A_bi w b k) * G (A_bi w b k) by linarith
  refine block (X := fun e k => A_PX e (A_bj w b k)) (Y := fun e k => A_PX e (A_bi w b k)) (lo := A_lo w b) (h := fun e => (A_up w b e - A_lo w b e) / 8)
    (fun _ => ex_pos _) (fun _ => ex_pos _) (fun k _ => hc _) (fun k _ => hd _) (fun e he => by linarith [b1 e he]) ?_ x
    fun e he => ⟨(hx e he).1, by linarith [(hx e he).2]⟩
  intro i hi j hj l hl u hu v hv t ht
  --> i : ℕ;  hi : i < 8;  j : ℕ;  hj : j < 8;  l : ℕ;  hl : l < 8;  u : ℕ;  hu : u < 2;  v : ℕ;  hv : v < 2
  --> t : ℕ;  ht : t < 2  ⊢ (long)
  simp only [A_blk, sum_eq_zero_iff, mem_range, ite_eq_left_iff, one_ne_zero, imp_false, not_not] at b3
  refine (b3 i hi j hj l hl u hu v hv t ht).trans_eq ?_
  simp only [add_assoc, mul_sum, ← sum_add_distrib, d, add_right_inj]; p1; /-> x✝ : x✝¹ < A_bn w b  ⊢ (long) -/ ring

theorem poinc (v : Fn) : 0 ≤ ov V (ml v v) + A_lim 0 * ov v v + A_lim 1 * kin v v + ∑ p ∈ range 2, ∑ k ∈ range A_nP,
    A_cP k / p32 (cpi / A_ex (A_oP + k)) * ov (e p (A_oP + k)) v ^ 2 := by
  rw [sum_comm]
  --> ⊢ 0 ≤ … + ∑ y ∈ range A_nP, ∑ x ∈ range 2, A_cP y / p32 (cpi / A_ex (A_oP + y)) * (ov (e x (A_oP + y))) v ^ 2
  refine poincare v V A_nP A_cP (fun k => A_ex (A_oP + k)) _ _ _ (fun _ => ex_pos _) (fun _ => posi_pos _) (fun r => ?_) fun r => ?_
  --> r : Space
  --> ⊢ -A_lim 0 ≤ (V + ∑ k ∈ range A_nP, A_cP k • ev 0 (A_ex (A_oP + k)) (A_gx (A_oP + k)) (A_gy (A_oP + k)) (A_gz (A_oP + k))).f r
  · have := pointwise h 0 two_pos r
    --> this : -A_lim 0 ≤ (∑ k ∈ range A_nP, A_tot 0 k • e 0 (A_oP + k)).f r
    simpa only [A_tot, if_true, add_smul, sum_add_distrib, ite_smul, zero_smul, sum_cut h.2.2.2.1.1, V, e] using this
  --> r : Space
  --> ⊢ (∑ k ∈ range A_nP, (A_cP k / A_ex (A_oP + k)) • ev 0 (A_ex (A_oP + k)) (A_gx (A_oP + k)) (A_gy (A_oP + k)) (A_gz (A_oP + k))).f r ≤ A_lim 1
  · have := pointwise h 1 one_lt_two r
    --> this : -A_lim 1 ≤ (∑ k ∈ range A_nP, A_tot 1 k • e 0 (A_oP + k)).f r
    simpa only [A_tot, one_ne_zero, if_false, Fn.sum_f, Fn.smul_f, neg_mul, sum_neg_distrib, neg_le_neg_iff, e] using this

variable (hk : Kern.Facts)
include hk
theorem pot_le (u : Fn) : ov V (ml u u) - 19 * ninf * ov u u - 152 * neps * kin u u ≤
    (∫ x, St.vn geometryA x * u.f x ^ 2) + ov J (ml u u) := by
  have e1 : V = J - ∑ a ∈ range 5, A_NZ a • ∑ i ∈ range nn, nc i • gs (nt i) (A_NX a 0) (A_NX a 1) 0 := by
    rw [V, A_nV, sum_range_add, sub_eq_neg_add]; congr 1
    --> ⊢ ∑ x ∈ range (5 * nn), A_cV x • e 0 (A_oP + x) = -…
    · simp only [smul_sum]; rw [← sum_range_div_mod, ← sum_neg_distrib]; refine sc fun k k1 => ?_
      --> k : ℕ;  k1 : k < 5 * nn
      --> ⊢ A_cV k • e 0 (A_oP + k) = -(A_NZ (k / nn) • nc (k % nn) • gs (nt (k % nn)) (A_NX (k / nn) 0) (A_NX (k / nn) 1) 0)
      rw [e, h.2.2.1.1 k (by unfold A_nV; omega), h.2.2.1.2 k k1, ev_plane]
      --> ⊢ A_cV k • gs (nt (k % nn)) (A_gx (A_oP + k)) (A_gy (A_oP + k)) 0 = …
      simp [A_cV, A_gx, A_gy, k1, smul_smul]
    --> ⊢ ∑ x ∈ range A_nJ, A_cV (5 * nn + x) • e 0 (A_oP + (5 * nn + x)) = J
    · exact sc fun j _ => by simp [A_cV]
  have e2 : ∫ x, St.vn geometryA x * u.f x ^ 2 = -∑ a ∈ range 5, A_NZ a * ∫ x, 1 / ‖x - !₂[A_NX a 0, A_NX a 1, 0]‖ * u.f x ^ 2 := by
    have z (a) : A_NX a 2 = 0 := by simp [A_NX]
    simp only [← integral_const_mul]; rw [← integral_finsetSum _ fun _ _ => by fun_prop, ← integral_neg]
    --> ⊢ … = ∫ (a : WithLp 2 (Fin 3 → ℝ)), -∑ i ∈ range 5, A_NZ i * (1 / ‖a - !₂[A_NX i 0, A_NX i 1, 0]‖ * u.f a ^ 2)
    congr 1; ext x; rw [St.vn, geo, sum_nucleiOf, neg_mul, sum_mul]; congr 1; p1; simp only [z]; /-> x : Space;  x✝¹ : ℕ;  x✝ : x✝¹ < 5  ⊢ A_NZ x✝¹ / ‖x - !₂[A_NX x✝¹ 0, A_NX x✝¹ 1, 0]‖ * u.f x ^ 2 = A_NZ x✝¹ * (1 / ‖x - !₂[A_NX x✝¹ 0, A_NX x✝¹ 1, 0]‖ * u.f x ^ 2) -/ ring
  have H (a) := nuc_form hk u (A_NX a 0) (A_NX a 1) 0
  --> H : ∀ (a : ℕ), ∫ (r : WithLp 2 (Fin 3 → ℝ)), 1 / ‖r - !₂[A_NX a 0, A_NX a 1, 0]‖ * u.f r ^ 2 ≤ (ov (∑ i ∈ range nn, nc i • gs (nt i) (A_NX a 0) (A_NX a 1) 0)) ((ml u) u) + ninf * (ov u) u + 8 * neps * (kin u) u
  rw [e1, e2, map_sub, LinearMap.sub_apply, bil_l]
  --> ⊢ (ov J) ((ml u) u) - ∑ i ∈ range 5, A_NZ i * (ov (∑ i_1 ∈ range nn, nc i_1 • gs (nt i_1) (A_NX i 0) (A_NX i 1) 0)) ((ml u) u) - 19 * ninf * (ov u) u - 152 * neps * (kin u) u ≤ (-∑ a ∈ range 5, A_NZ a * ∫ (x : WithLp 2 (Fin 3 → ℝ)), 1 / ‖x - !₂[A_NX a 0, A_NX a 1, 0]‖ * u.f x ^ 2) + (ov J) ((ml u) u)
  simp only [sum_range_succ _ 4, sum_range_succ _ 3, sum_range_succ _ 2, sum2, A_NZ, if_true, if_false, Nat.reduceEqDiff, one_ne_zero, OfNat.ofNat_ne_zero]
  linarith [H 0, H 1, H 2, H 3, H 4]

theorem onsager (x : Config 19) : ∑ i, J.f (x i) + (∑ m ∈ range A_nm, (∑ i, (fm m).f (x i) - A_cb m) ^ 2) / 2 -
    (A_cb A_nm + 19 * (∑ t ∈ range ln, lc t) / 2) ≤ ∑ i, ∑ j ∈ Iio i, (LK hk).k ‖x i - x j‖ := by
  let L : Fn →ₗ[ℝ] ℝ := ⟨⟨fun f => ∑ i, f.f (x i), fun _ _ => sum_add_distrib⟩, fun _ _ => by simp [mul_sum]⟩
  have hL (f : Fn) : ∑ i, f.f (x i) = L f := rfl
  let ξ (m : ℕ) : ℝ := if m < A_nm then L (fm m) - A_cb m else 1
  have := sum_le_sum (s := range ln) fun t ht => ons1 (hk.2.1 t (mem_range.1 ht)).1 (hk.2.1 t (mem_range.1 ht)).2 (range A_ns)
    (fun s => ∑ m ∈ range (A_nm + 1), ξ m * A_Fq m t s) (fun s => A_ex (A_ai (s / 2))) (fun s => A_gx (A_ai (s / 2)))
    (fun s => A_gy (A_ai (s / 2))) (fun s => sg (s % 2) * A_gz (A_ai (s / 2))) (fun _ => ex_pos _) (fun s hs => by simp [A_Fq, A_F, hs]) x
  refine le_trans ?_ (this.trans_eq (pull2.trans (sum_congr rfl fun _ _ => pull2)))
  simp only [hL, sum_sub_distrib, ← sum_div, ← mul_sum]
  have a : ∑ t ∈ range ln, L (∑ s ∈ range A_ns, (∑ m ∈ range (A_nm + 1), ξ m * A_Fq m t s) •
      gs (A_ex (A_ai (s / 2))) (A_gx (A_ai (s / 2))) (A_gy (A_ai (s / 2))) (sg (s % 2) * A_gz (A_ai (s / 2)))) =
      ∑ m ∈ range A_nm, ξ m * L (fm m) + L J := by
    trans ∑ m ∈ range (A_nm + 1), ξ m * L (∑ j ∈ range (A_nf + A_nJ), A_Fc m j • e (A_pf m) (A_ai j))
    --> ⊢ … = ∑ m ∈ range (A_nm + 1), ξ m * L (∑ j ∈ range (A_nf + A_nJ), A_Fc m j • e (A_pf m) (A_ai j))
    · simp only [A_Fc, e, ev]; lin; simp only [sum_mul]; p3
      --> x✝¹ : ℕ;  x✝ : x✝¹ < A_nm + 1
      --> ⊢ ∑ a ∈ range ln, ∑ b ∈ range A_ns, ξ x✝¹ * A_Fq x✝¹ a b * L (gs (A_ex (A_ai (b / 2))) (A_gx (A_ai (b / 2))) (A_gy (A_ai (b / 2))) (sg (b % 2) * A_gz (A_ai (b / 2)))) = ξ x✝¹ * ∑ x ∈ range (A_nf + A_nJ), ∑ i ∈ range ln, A_F x✝¹ i x * (1 / 2 * (L (gs (A_ex (A_ai x)) (A_gx (A_ai x)) (A_gy (A_ai x)) (A_gz (A_ai x))) + sg (A_pf x✝¹) * L (gs (A_ex (A_ai x)) (A_gx (A_ai x)) (A_gy (A_ai x)) (-A_gz (A_ai x)))))
      simp only [A_ns, sum_dbl, A_Fq, d20, d21, m20, m21, mul_sum, sg_zero, sg_one, one_mul, neg_mul, mul_zero, mul_one]; p2; p1; /-> x✝⁴ : x✝⁵ < A_nm + 1;  x✝² : x✝³ < A_nf + A_nJ;  x✝ : x✝¹ < ln  ⊢ (long) -/ ring
    --> ⊢ ∑ m ∈ range (A_nm + 1), ξ m * L (∑ j ∈ range (A_nf + A_nJ), A_Fc m j • e (A_pf m) (A_ai j)) = …
    · rw [sum_range_succ]; congr 1
      --> ⊢ ∑ x ∈ range A_nm, ξ x * L (∑ j ∈ range (A_nf + A_nJ), A_Fc x j • e (A_pf x) (A_ai j)) = ∑ m ∈ range A_nm, ξ m * L (fm m)
      · refine sc fun m hm => ?_
        --> m : ℕ;  hm : m < A_nm
        --> ⊢ ξ m * L (∑ j ∈ range (A_nf + A_nJ), A_Fc m j • e (A_pf m) (A_ai j)) = ξ m * L (fm m)
        rw [sum_range_add, sum_eq_zero (s := range A_nJ) fun j hj => by rw [h.2.1.2.2 m hm j (mem_range.1 hj), zero_smul], add_zero]
        --> ⊢ ξ m * L (∑ x ∈ range A_nf, A_Fc m x • e (A_pf m) (A_ai x)) = ξ m * L (fm m)
        congr 2; /-> ⊢ ∑ x ∈ range A_nf, A_Fc m x • e (A_pf m) (A_ai x) = fm m -/ exact sc fun j hj => by rw [A_ai, if_pos hj]
      --> ⊢ ξ A_nm * L (∑ j ∈ range (A_nf + A_nJ), A_Fc A_nm j • e (A_pf A_nm) (A_ai j)) = L J
      · rw [sum_range_add, sum_eq_zero (s := range A_nf) fun j hj => by rw [h.2.1.2.1 j (mem_range.1 hj), zero_smul], h.2.1.1]
        --> ⊢ ξ A_nm * L (0 + ∑ x ∈ range A_nJ, A_Fc A_nm (A_nf + x) • e 0 (A_ai (A_nf + x))) = L J
        simp [ξ, J, A_ai]
  have b := quad_le h.1 ξ
  --> b : quad (A_nm + 1) (fun i j => ∑ t ∈ range ln, ∑ s ∈ range A_ns, A_Fq i t s * A_SF j t s) ξ ≤ quad (A_nm + 1) (fun i j => if j = A_nm then 2 * A_cb i else dl i j) ξ
  --> ⊢ (long)
  rw [quad_sum] at b
  --> b : ∑ a ∈ range ln, quad (A_nm + 1) (fun i j => ∑ s ∈ range A_ns, A_Fq i a s * A_SF j a s) ξ ≤ …
  --> ⊢ (long)
  have b1 (t) : quad (A_nm + 1) (fun m n => ∑ s ∈ range A_ns, A_Fq m t s * A_SF n t s) ξ =
      quad A_ns (A_SG t) fun s => ∑ m ∈ range (A_nm + 1), ξ m * A_Fq m t s := by
    rw [quad_conj]; /-> ⊢ … = ∑ a ∈ range (A_nm + 1), ∑ b ∈ range (A_nm + 1), (ξ a * ∑ i ∈ range A_ns, ∑ j ∈ range A_ns, A_Fq a t i * A_SG t i j * A_Fq b t j) * ξ b -/ simp only [quad, A_SF, mul_sum _ _ (A_Fq _ _ _), mul_assoc]
  have b2 : quad (A_nm + 1) (fun m n => if n = A_nm then 2 * A_cb m else dl m n) ξ =
      2 * ∑ m ∈ range A_nm, ξ m * L (fm m) - ∑ m ∈ range A_nm, (L (fm m) - A_cb m) ^ 2 + 2 * A_cb A_nm := by
    have r (m) : ∑ n ∈ range (A_nm + 1), (if n = A_nm then 2 * A_cb m else dl m n) * ξ n = ∑ n ∈ range A_nm, dl m n * ξ n + 2 * A_cb m := by
      rw [sum_range_succ]; congr 1; /-> ⊢ ∑ x ∈ range A_nm, (if x = A_nm then 2 * A_cb m else dl m x) * ξ x = ∑ n ∈ range A_nm, dl m n * ξ n -/ exact sc fun n hn => by rw [if_neg hn.ne]
      --> ⊢ (if A_nm = A_nm then 2 * A_cb m else dl m A_nm) * ξ A_nm = 2 * A_cb m
      simp [ξ]
    simp only [quad_mv, r]; rw [sum_range_succ, mul_sum, ← sum_sub_distrib]; congr 1
    --> ⊢ ∑ x ∈ range A_nm, ξ x * (∑ n ∈ range A_nm, dl x n * ξ n + 2 * A_cb x) = ∑ x ∈ range A_nm, (2 * (ξ x * L (fm x)) - (L (fm x) - A_cb x) ^ 2)
    · exact sc fun m hm => by rw [sum_dl hm]; simp only [ξ, if_pos hm]; /-> m : ℕ;  hm : m < A_nm  ⊢ (L (fm m) - A_cb m) * (L (fm m) - A_cb m + 2 * A_cb m) = 2 * ((L (fm m) - A_cb m) * L (fm m)) - (L (fm m) - A_cb m) ^ 2 -/ ring
    --> ⊢ ξ A_nm * (∑ n ∈ range A_nm, dl A_nm n * ξ n + 2 * A_cb A_nm) = 2 * A_cb A_nm
    · rw [sum_eq_zero fun n hn => by simp [dl, (mem_range.1 hn).ne']]; /-> ⊢ ξ A_nm * (0 + 2 * A_cb A_nm) = 2 * A_cb A_nm -/ simp [ξ]
  simp only [b1] at b; rw [b2] at b; simp only [quad, A_SG] at b
  rw [a]; linarith
end S.A_
end
end

-- Module A_Uo
section
noncomputable section
namespace S.A_
open QM Finset Numerics
def U : ℕ → Fn := comb A_nU A_ui A_Uc
theorem U_par (p) : Par (A_par p) (U p) := comb_par _ _ _ _
theorem SL_eq (p i j) : A_SL p i j = ov (e p i) (e p j) := by
  unfold A_SL A_SL0; /-> ⊢ (if j ≤ i then if j ≤ i then A_ov p i j else 0 else if i ≤ j then A_ov p j i else 0) = (ov (e p i)) (e p j) -/ split_ifs <;> first | omega | (rw [ov_e]; done) | rw [ov_comm, ov_e]
theorem K_symm (p a b) : A_K p a b = A_K p b a := by simp only [A_K, max_comm, min_comm]
theorem Ah_eq (p i) : A_Uh p i = ov (e (A_par p) i) (U p) := by simp only [U, comb, bil_r, A_Uh, SL_eq]
theorem ov_mask {p f} (hf : Par (A_par p) f) (s i) : (if s % 2 = A_par p then ov (e (A_par p) i) f else 0) = ov (e s i) f := by
  split_ifs with k
  --> k : s % 2 = A_par p  ⊢ (ov (e (A_par p) i)) f = (ov (e s i)) f
  · rw [e_congr (k.trans (par_mod p).symm)]
  --> k : ¬s % 2 = A_par p  ⊢ 0 = (ov (e s i)) f
  · exact ((e_par _ _).ov hf (by rwa [par_mod])).symm
theorem A_eq (s i p) : A_Au s i p = ov (e s i) (U p) := by rw [← ov_mask (U_par p), A_Au, Ah_eq]
theorem B_eq (s i p) : A_B s i p = ov (e s i) (φ p) := by
  rw [← ov_mask (φ_par p), A_B]; /-> ⊢ (if s % 2 = A_par p then A_Bh p i else 0) = if s % 2 = A_par p then (ov (e (A_par p) i)) (φ p) else 0 -/ simp only [φ, comb, bil_r, A_Bh, SL_eq, id]
def ll (s i : ℕ) : Fn := e s i - ∑ p ∈ range A_M, A_A s i p • φ p
theorem pp_lt (p q) : A_pp p q < 2 := Nat.mod_lt _ two_pos
theorem pp_comm (p q) : A_pp p q = A_pp q p := by simp only [A_pp, add_comm]
end S.A_
end
end

-- Module A_Chi
def A_Chi.Facts : Prop :=
  (∀ «w» : ℕ, «w» < (2 : ℕ) → ((∀ «j» : ℕ, «j» < ((Numerics.«A_nx») * (2 : ℕ)) → (((Numerics.«A_key» «w» «j») < (Numerics.«A_nT»)) ∧ (((Numerics.«A_apos» «w» «j») < (Numerics.«A_deg» «w» (Numerics.«A_key» «w» «j»))) ∧ ((Numerics.«A_adj» «w» (Numerics.«A_key» «w» «j») … (the rest restates the numerics in Lean)
section
noncomputable section
namespace S.A_
open QM Finset Numerics

def gt (s b : ℕ) : Fn := (1 / 2 : ℝ) • (e s b + ∑ p ∈ range A_M, A_A s b p • φ p)
def gr (s b : ℕ) : Fn := ∑ p ∈ range A_M, A_A1 s b p • φ p + (1 / 2 : ℝ) • ll s b
def cf (s c l p j : ℕ) : ℝ := A_ci s c l (j / 2) * A_sig s c p j
def chi (s c l : ℕ) : F2 := ∑ p ∈ range 2, ∑ j ∈ range (A_nx * 2), cf s c l p j • tp (e p (A_key 0 j)) (e (p + c) (A_key 1 j))
def sing (F : ℕ → ℕ → Fn) (c p j : ℕ) : ℕ → Fn := fun a => dl (A_key 0 j) a • F (p + c) (A_key 1 j)
def col (F : ℕ → ℕ → Fn) (p s c l : ℕ) : ℕ → Fn := ∑ j ∈ range (A_nx * 2), cf s c l p j • sing F c p j
def oc (F : ℕ → ℕ → Fn) (π s p q : ℕ) : ℕ → Fn := sn s p q • col F π s (A_pp p q) (A_pos p q)
def xy (w π r p q a : ℕ) : ℝ := if π = A_p3 r p q then A_xy w r p q a else 0

theorem pos_comm (p q) : A_pos p q = A_pos q p := by simp only [A_pos, max_comm, min_comm]
theorem sn_swap {s} (hs : s < 2) (p q) : sn s q p = sg s * sn s p q := by
  interval_cases s <;> simp [sn]; /-> hs : 1 < 2  ⊢ (if p < q then 1 else if q = p then 0 else -1) = if q < p then -1 else if p = q then 0 else 1 -/ split_ifs <;> first | omega | simp
theorem gt_par (s b) : Par s (gt s b) := ((e_par _ _).add (Par.sum fun p _ => by
  --> ⊢ Par s (A_A s b p • φ p)
  unfold A_A; split_ifs with k
  --> k : s % 2 = A_par p  ⊢ Par s (A_Ah p b • φ p)
  · exact ((φ_par p).cast (by rw [k, par_mod])).smul _
  --> k : ¬s % 2 = A_par p  ⊢ Par s (0 • φ p)
  · intro x; simp)).smul _
theorem gr_congr {p q : ℕ} (h : p % 2 = q % 2) : gr p = gr q := by
  ext1 b; /-> b : ℕ  ⊢ gr p b = gr q b -/ simp only [gr, ll, A_A1, A_A, h, e_congr h]

theorem KG_eq (w r p q s t u) : ∑ π ∈ range 2, (KS A_nT (A_K π) fun a b => xy w π r p q a * xy w π s t u b) = A_KG w r p q s t u := by
  rw [sum_eq_single_of_mem (A_p3 s t u) (mem_range.2 (Nat.mod_lt _ two_pos)) fun π _ k => by simp [KS, xy, k], A_KG]
  --> ⊢ (KS A_nT (A_K (A_p3 s t u)) fun a b => xy w (A_p3 s t u) r p q a * xy w (A_p3 s t u) s t u b) = if A_p3 r p q = A_p3 s t u then ∑ a ∈ range A_nT, A_xy w r p q a * A_Kxy w s t u a else 0
  split_ifs with k
  --> k : A_p3 r p q = A_p3 s t u
  --> ⊢ (KS A_nT (A_K (A_p3 s t u)) fun a b => xy w (A_p3 s t u) r p q a * xy w (A_p3 s t u) s t u b) = ∑ a ∈ range A_nT, A_xy w r p q a * A_Kxy w s t u a
  · simp only [KS, xy, k, if_true]; p1
    --> x✝ : x✝¹ < A_nT
    --> ⊢ ∑ x ∈ range A_nT, A_K (A_p3 s t u) x✝¹ x * (A_xy w r p q x✝¹ * A_xy w s t u x) = A_xy w r p q x✝¹ * A_Kxy w s t u x✝¹
    simp only [A_Kxy, A_Kt, A_xy.eq_1 w s t u, mul_sum, A_p3]; p2; p1; /-> x✝⁴ : x✝⁵ < A_nT;  x✝² : x✝³ < 2  ⊢ A_K ((A_par s + A_pp t u) % 2) x✝⁵ x✝¹ * (A_xy w r p q x✝⁵ * (A_cw w x✝³ * sn x✝³ t u * A_tm x✝³ (A_pp t u) (A_pos t u) s x✝¹)) = A_xy w r p q x✝⁵ * (A_cw w x✝³ * sn x✝³ t u * (A_K ((A_par s + A_pp t u) % 2) x✝⁵ x✝¹ * A_tm x✝³ (A_pp t u) (A_pos t u) s x✝¹)) -/ ring
  --> k : ¬A_p3 r p q = A_p3 s t u
  --> ⊢ (KS A_nT (A_K (A_p3 s t u)) fun a b => xy w (A_p3 s t u) r p q a * xy w (A_p3 s t u) s t u b) = 0
  · simp [KS, xy, Ne.symm k]

variable (h : A_Chi.Facts)
include h
theorem key_lt {w j} (hw : w < 2) (hj : j < A_nx * 2) : A_key w j < A_nT := ((h.1 w hw).1 j hj).1
theorem grp {w} (hw : w < 2) (F : ℕ → ℕ → ℝ) : ∑ j ∈ range (A_nx * 2), F (A_key w j) j =
    ∑ i ∈ range A_nT, ∑ k ∈ range (A_deg w i), F i (A_adj w i k) := group_sum _ _ _ _ _ _ (h.1 w hw).1 (h.1 w hw).2 F

theorem tm_eq (s c l r) {π a} (hπ : π < 2) (ha : a < A_nT) :
    ∑ j ∈ range (A_nx * 2), dl (A_key 0 j) a * (cf s c l π j * A_A (π + c) (A_key 1 j) r) =
      if π = (A_par r + c) % 2 then A_tm s c l r a else 0 := by
  have := par_lt r
  --> this : A_par r < 2
  rw [grp h two_pos fun i j => dl i a * (cf s c l π j * A_A (π + c) (A_key 1 j) r)]
  --> ⊢ ∑ i ∈ range A_nT, ∑ k ∈ range (A_deg 0 i), dl i a * (cf s c l π (A_adj 0 i k) * A_A (π + c) (A_key 1 (A_adj 0 i k)) r) = …
  simp only [← mul_sum, sum_dl2 ha, A_A]; /-> ⊢ (∑ i ∈ range (A_deg 0 a), cf s c l π (A_adj 0 a i) * if (π + c) % 2 = A_par r then A_Ah r (A_key 1 (A_adj 0 a i)) else 0) = … -/ split_ifs with k1 k2 <;> first | omega | (subst k2; rfl) | simp

theorem kk_sing (K) (B : Bil Fn) (F c c' p) {j k} (hj : j < A_nx * 2) (hk : k < A_nx * 2) :
    kk A_nT K B (sing F c p j) (sing F c' p k) = K (A_key 0 j) (A_key 0 k) * B (F (p + c) (A_key 1 j)) (F (p + c') (A_key 1 k)) := by
  simp only [kk_def, KS, sing]; lin; /-> ⊢ ∑ x ∈ range A_nT, ∑ x_1 ∈ range A_nT, K x x_1 * (dl (A_key 0 k) x_1 * (dl (A_key 0 j) x * …)) = K (A_key 0 j) (A_key 0 k) * (B (F (p + c) (A_key 1 j))) (F (p + c') (A_key 1 k)) -/ simp [dl, key_lt h two_pos hj, key_lt h two_pos hk]

theorem gt_split (s b) : gt s b = ∑ p ∈ range A_M0, A_A s b p • φ p + gr s b := by
  have : ∑ p ∈ range A_M, A_A1 s b p • φ p = ∑ p ∈ range A_M, A_A s b p • φ p - ∑ p ∈ range A_M0, A_A s b p • φ p := by
    rw [← sum_cut h.2.2.1.1, ← sum_sub_distrib]; p1; unfold A_A1; /-> x✝ : x✝¹ < A_M  ⊢ (if x✝¹ < A_M0 then 0 else A_A s b x✝¹) • φ x✝¹ = A_A s b x✝¹ • φ x✝¹ - if x✝¹ < A_M0 then A_A s b x✝¹ • φ x✝¹ else 0 -/ split_ifs <;> simp
  rw [gt, gr, this, ll]; /-> ⊢ (1 / 2) • (e s b + ∑ p ∈ range A_M, A_A s b p • φ p) = ∑ p ∈ range A_M0, A_A s b p • φ p + (∑ p ∈ range A_M, A_A s b p • φ p - ∑ p ∈ range A_M0, A_A s b p • φ p + (1 / 2) • (e s b - ∑ p ∈ range A_M, A_A s b p • φ p)) -/ module

theorem oc_split {π s} (hπ : π < 2) (hs : s < 2) (p q) {a} (ha : a < A_nT) :
    oc gt π s p q a = ∑ r ∈ range A_M0, xy s π r p q a • φ r + oc gr π s p q a := by
  have e (r) : xy s π r p q a = sn s p q * if π = (A_par r + A_pp p q) % 2 then A_tm s (A_pp p q) (A_pos p q) r a else 0 := by
    interval_cases s <;> simp [xy, A_p3, A_xy, sum2, A_cw]
  simp only [e, ← tm_eq h _ _ _ _ hπ ha, oc, col, Pi.smul_apply, Finset.sum_apply, sing, gt_split h, smul_add, sum_add_distrib]
  congr 1; simp only [smul_sum, mul_sum, sum_smul]; p2; p1; /-> x✝² : x✝³ < A_M0;  x✝ : x✝¹ < A_nx * 2  ⊢ sn s p q • cf s (A_pp p q) (A_pos p q) π x✝¹ • dl (A_key 0 x✝¹) a • A_A (π + A_pp p q) (A_key 1 x✝¹) x✝³ • φ x✝³ = (sn s p q * (dl (A_key 0 x✝¹) a * (cf s (A_pp p q) (A_pos p q) π x✝¹ * A_A (π + A_pp p q) (A_key 1 x✝¹) x✝³))) • φ x✝³ -/ module

theorem S_eq (hl : A_Lst.Facts) (p q r t) :
    ∑ π ∈ range 2, ∑ s ∈ range 2, kk A_nT (A_K π) ov (oc gt π s p q) (oc gt π s r t) = A_SS p q r t := by
  have hW (s a b) : ov (gt s a) (gt s b) = A_WG s a b := by
    have o (p) (hp : p < A_M) : ov (φ p) (∑ q ∈ range A_M, A_A s b q • φ q) = A_A s b p := by
      rw [bil_r, ← sum_dl hp (A_A s b)]; /-> ⊢ ∑ i ∈ range A_M, A_A s b i * (ov (φ p)) (φ i) = ∑ q ∈ range A_M, dl p q * A_A s b q -/ exact sc fun q hq => by rw [orth hl p hp q hq, mul_comm]
    simp only [gt, map_smul, map_add, LinearMap.smul_apply, LinearMap.add_apply, bil_l, smul_eq_mul]
    --> ⊢ 1 / 2 * (1 / 2 * ((ov (e s a)) (e s b) + ∑ i ∈ range A_M, A_A s a i * (ov (φ i)) (e s b)) + 1 / 2 * ((ov (e s a)) (∑ p ∈ range A_M, A_A s b p • φ p) + ∑ i ∈ range A_M, A_A s a i * (ov (φ i)) (∑ p ∈ range A_M, A_A s b p • φ p))) = A_WG s a b
    rw [sc fun p hp => congrArg (A_A s a p * ·) (o p hp), bil_r, A_WG, SL_eq, e_congr (Nat.mod_mod s 2)]
    --> ⊢ 1 / 2 * (… + 1 / 2 * (∑ i ∈ range A_M, A_A s b i * (ov (e s a)) (φ i) + ∑ i ∈ range A_M, A_A s a i * A_A s b i)) = ((ov (e s a)) (e s b) + ∑ p ∈ range A_M, (A_A s a p * A_B s b p + A_A s b p * (A_B s a p + A_A s a p))) / 4
    simp only [B_eq, mul_add, sum_add_distrib, ov_comm (φ _), mul_comm (A_A s b _) (A_A s a _)]; /-> ⊢ 1 / 2 * (1 / 2 * (ov (e s a)) (e s b)) + 1 / 2 * (1 / 2 * ∑ x ∈ range A_M, A_A s a x * (ov (e s b)) (φ x)) + (1 / 2 * (1 / 2 * …) + 1 / 2 * (1 / 2 * …)) = ((ov (e s a)) (e s b) + (∑ x ∈ range A_M, A_A s a x * (ov (e s b)) (φ x) + (∑ i ∈ range A_M, A_A s b i * (ov (e s a)) (φ i) + ∑ x ∈ range A_M, A_A s a x * A_A s b x))) / 4 -/ ring
  unfold A_SS; split_ifs with k
  --> k : A_pp r t = A_pp p q
  --> ⊢ … = ∑ s ∈ range 2, sn s p q * sn s r t * (A_SH s (A_pp p q) (A_pos p q) (A_pos r t) + A_SH s (A_pp p q) (A_pos r t) (A_pos p q))
  · refine pull2.trans (sc fun s _ => ?_)
    --> s : ℕ;  x✝ : s < 2  ⊢ ∑ a ∈ range 2, ((kk A_nT (A_K a) ov) (oc gt a s p q)) (oc gt a s r t) = …
    simp only [oc, k]; generalize A_pp p q = c
    --> c : ℕ
    --> ⊢ ∑ a ∈ range 2, ((kk A_nT (A_K a) ov) (sn s p q • col gt a s c (A_pos p q))) (sn s r t • col gt a s c (A_pos r t)) = sn s p q * sn s r t * (A_SH s c (A_pos p q) (A_pos r t) + A_SH s c (A_pos r t) (A_pos p q))
    let B : Bil (ℕ → ℕ → Fn) := ∑ π ∈ range 2, (kk A_nT (A_K π) ov).compl₁₂ (.proj π) (.proj π)
    have hB (x y) : B x y = ∑ π ∈ range 2, kk A_nT (A_K π) ov (x π) (y π) := by simp [B]
    let f (E π : ℕ) : ℕ → Fn := ∑ u ∈ range 2, A_sig s c π (2 * E + u) • sing gt c π (2 * E + u)
    have hf (l π) : (∑ E ∈ range A_nx, A_ci s c l E • f E) π = col gt π s c l := by
      simp only [col, sum_dbl, Finset.sum_apply, Pi.smul_apply, f, sum2, cf, d20, d21, add_zero, smul_add, smul_smul]
    have := bil_tri B (fun x y => by simp only [hB, kk_def, KS]; p1; p2; p1; rw [K_symm, ov_comm]) A_nx f (A_SK s c) (fun E hE F hF => by
      --> E : ℕ;  hE : E < A_nx;  F : ℕ;  hF : F ≤ E  ⊢ A_SK s c E F = (B (f E)) (f F)
      rw [A_SK, if_pos hF, hB]; p1; simp only [f]; rw [bil_sum]; refine sc fun u hu => sc fun v hv => ?_
      --> x✝ : x✝¹ < 2;  u : ℕ;  hu : u < 2;  v : ℕ;  hv : v < 2
      --> ⊢ A_sk s c x✝¹ (2 * E + u) (2 * F + v) = A_sig s c x✝¹ (2 * E + u) * ((kk A_nT (A_K x✝¹) ov) (sing gt c x✝¹ (2 * E + u))) (sing gt c x✝¹ (2 * F + v)) * A_sig s c x✝¹ (2 * F + v)
      rw [kk_sing h _ _ _ _ _ _ (by omega) (by omega), hW]; rfl) (A_ci s c (A_pos p q)) (A_ci s c (A_pos r t))
    --> this : (B (∑ i ∈ range A_nx, A_ci s c (A_pos p q) i • f i)) (∑ i ∈ range A_nx, A_ci s c (A_pos r t) i • f i) = ∑ i ∈ range A_nx, A_ci s c (A_pos p q) i * (A_SK s c i i * A_ci s c (A_pos r t) i / 2 + ∑ j ∈ range i, A_SK s c i j * A_ci s c (A_pos r t) j) + ∑ i ∈ range A_nx, A_ci s c (A_pos r t) i * (A_SK s c i i * A_ci s c (A_pos p q) i / 2 + ∑ j ∈ range i, A_SK s c i j * A_ci s c (A_pos p q) j)
    refine Eq.trans ?_ (congrArg _ this)
    --> ⊢ … = sn s p q * sn s r t * (B (∑ i ∈ range A_nx, A_ci s c (A_pos p q) i • f i)) (∑ i ∈ range A_nx, A_ci s c (A_pos r t) i • f i)
    rw [hB, mul_sum]; p1; rw [hf, hf]; lin; /-> x✝ : x✝¹ < 2  ⊢ sn s r t * (sn s p q * ((kk A_nT (A_K x✝¹) ov) (col gt x✝¹ s c (A_pos p q))) (col gt x✝¹ s c (A_pos r t))) = sn s p q * sn s r t * ((kk A_nT (A_K x✝¹) ov) (col gt x✝¹ s c (A_pos p q))) (col gt x✝¹ s c (A_pos r t)) -/ ring
  --> k : ¬A_pp r t = A_pp p q
  --> ⊢ ∑ π ∈ range 2, ∑ s ∈ range 2, ((kk A_nT (A_K π) ov) (oc gt π s p q)) (oc gt π s r t) = 0
  · refine sum_eq_zero fun π _ => sum_eq_zero fun s _ => ?_
    --> π : ℕ;  x✝¹ : π ∈ range 2;  s : ℕ;  x✝ : s ∈ range 2
    simp only [oc, map_smul, LinearMap.smul_apply, col, bil_sum]
    --> ⊢ sn s r t • sn s p q • ∑ i ∈ range (A_nx * 2), ∑ j ∈ range (A_nx * 2), cf s (A_pp p q) (A_pos p q) π i * ((kk A_nT (A_K π) ov) (sing gt (A_pp p q) π i)) (sing gt (A_pp r t) π j) * cf s (A_pp r t) (A_pos r t) π j = 0
    rw [sum_eq_zero fun j hj => sum_eq_zero fun l hl => ?_]; /-> ⊢ sn s r t • sn s p q • 0 = 0 -/ simp
    --> j : ℕ;  hj : j ∈ range (A_nx * 2);  l : ℕ;  hl : l ∈ range (A_nx * 2)
    --> ⊢ cf s (A_pp p q) (A_pos p q) π j * ((kk A_nT (A_K π) ov) (sing gt (A_pp p q) π j)) (sing gt (A_pp r t) π l) * cf s (A_pp r t) (A_pos r t) π l = 0
    rw [kk_sing h _ _ _ _ _ _ (mem_range.1 hj) (mem_range.1 hl), (gt_par _ _).ov (gt_par _ _) (by have := pp_lt p q; have := pp_lt r t; omega)]; /-> ⊢ cf s (A_pp p q) (A_pos p q) π j * (A_K π (A_key 0 j) (A_key 0 l) * 0) * cf s (A_pp r t) (A_pos r t) π l = 0 -/ ring

theorem kap_eq (B : Bil Fn) : ∑ π ∈ range 2, ∑ p ∈ range A_M0, ∑ q ∈ range A_M0, ∑ s ∈ range 2,
    ((1 + 1 / A_prm 0) * om1 s / A_pw s p q + om0 s / A_prm 1) * kk A_nT (A_K π) B (oc gr π s p q) (oc gr π s p q) =
    ∑ r ∈ range 2, kk A_nT (A_kap0 r) B (gr r) (gr r) := by
  have hD (s c E F) : A_DD s c (max E F) (min E F) = ∑ l ∈ range (A_nc c), wt (A_pi c l) (A_pj c l) *
      (A_om s (A_pi c l) (A_pj c l) + A_om s (A_pj c l) (A_pi c l)) * (A_ci s c l E * A_ci s c l F) := by
    rw [A_DD, if_pos min_le_max]; refine sc fun l hl => ?_; rw [A_oc, if_pos hl, A_ct]
    --> l : ℕ;  hl : l < A_nc c
    --> ⊢ … * A_ci s c l (max E F) * A_ci s c l (min E F) = wt (A_pi c l) (A_pj c l) * (A_om s (A_pi c l) (A_pj c l) + A_om s (A_pj c l) (A_pi c l)) * (A_ci s c l E * A_ci s c l F)
    rcases le_total E F with k | k <;> simp only [k, max_eq_left, max_eq_right, min_eq_left, min_eq_right] <;> ring
  let T (π c r : ℕ) : ℝ := ∑ j ∈ range (A_nx * 2), ∑ k ∈ range (A_nx * 2), A_K π (A_key 0 j) (A_key 0 k) *
    (∑ s ∈ range 2, A_sig s c π j * A_sig s c π k * A_DD s c (max (j / 2) (k / 2)) (min (j / 2) (k / 2))) * B (gr r (A_key 1 j)) (gr r (A_key 1 k))
  trans ∑ π ∈ range 2, ∑ c ∈ range 2, T π c (π + c)
  --> ⊢ … = ∑ π ∈ range 2, ∑ c ∈ range 2, T π c (π + c)
  · refine sc fun π _ => ?_
    --> π : ℕ;  x✝ : π < 2  ⊢ … = ∑ c ∈ range 2, T π c (π + c)
    rw [Pairs.sum h.2.1]; refine sc fun c hc => ?_
    --> c : ℕ;  hc : c < 2  ⊢ (long)
    symm; simp only [T, hD, mul_sum, sum_mul]; refine pull4.trans (sc fun l hl => ?_)
    --> l : ℕ;  hl : l < A_nc c  ⊢ (long)
    obtain ⟨-, -, a, b⟩ := h.2.1.2 c hc l hl
    --> a : A_pp (A_pi c l) (A_pj c l) = c;  b : A_pos (A_pi c l) (A_pj c l) = l  ⊢ (long)
    rw [← sum_add_distrib, mul_sum]; p3
    --> x✝ : x✝¹ < 2  ⊢ (long)
    simp only [oc, pp_comm (A_pj c l), pos_comm (A_pj c l), a, b, map_smul, LinearMap.smul_apply, smul_eq_mul, col, bil_sum]
    simp only [mul_sum, ← sum_add_distrib]; refine sc fun j hj => sc fun k hk => ?_
    --> j : ℕ;  hj : j < A_nx * 2;  k : ℕ;  hk : k < A_nx * 2  ⊢ (long)
    rw [kk_sing h _ _ _ _ _ _ hj hk]; simp only [A_om, cf]; ring
  --> ⊢ ∑ π ∈ range 2, ∑ c ∈ range 2, T π c (π + c) = ∑ r ∈ range 2, ((kk A_nT (A_kap0 r) B) (gr r)) (gr r)
  trans ∑ r ∈ range 2, ∑ c ∈ range 2, T ((r + c) % 2) c r
  --> ⊢ ∑ π ∈ range 2, ∑ c ∈ range 2, T π c (π + c) = ∑ r ∈ range 2, ∑ c ∈ range 2, T ((r + c) % 2) c r
  · have : T 1 1 2 = T 1 1 0 := by simp only [T, gr_congr (show 2 % 2 = 0 % 2 from rfl)]
    simp only [sum2, Nat.reduceAdd, Nat.reduceMod, this]; /-> ⊢ T 0 0 0 + T 0 1 1 + (T 1 0 1 + T 1 1 0) = T 0 0 0 + T 1 1 0 + (T 1 0 1 + T 0 1 1) -/ ring
  --> ⊢ ∑ r ∈ range 2, ∑ c ∈ range 2, T ((r + c) % 2) c r = ∑ r ∈ range 2, ((kk A_nT (A_kap0 r) B) (gr r)) (gr r)
  · refine sc fun r _ => ?_
    --> r : ℕ;  x✝ : r < 2  ⊢ ∑ c ∈ range 2, T ((r + c) % 2) c r = ((kk A_nT (A_kap0 r) B) (gr r)) (gr r)
    trans ∑ j ∈ range (A_nx * 2), ∑ k ∈ range (A_nx * 2), A_ka r j k * B (gr r (A_key 1 j)) (gr r (A_key 1 k))
    --> ⊢ ∑ c ∈ range 2, T ((r + c) % 2) c r = ∑ j ∈ range (A_nx * 2), ∑ k ∈ range (A_nx * 2), A_ka r j k * (B (gr r (A_key 1 j))) (gr r (A_key 1 k))
    · simp only [T, A_ka, sum_mul]; p2; p2; /-> x✝² : x✝³ < A_nx * 2;  x✝ : x✝¹ < A_nx * 2  ⊢ (long) -/ rfl
    --> ⊢ ∑ j ∈ range (A_nx * 2), ∑ k ∈ range (A_nx * 2), A_ka r j k * (B (gr r (A_key 1 j))) (gr r (A_key 1 k)) = …
    rw [grp h one_lt_two fun a j => ∑ k ∈ range (A_nx * 2), A_ka r j k * B (gr r a) (gr r (A_key 1 k)), kk_def, KS]
    --> ⊢ ∑ i ∈ range A_nT, ∑ k ∈ range (A_deg 1 i), ∑ k_1 ∈ range (A_nx * 2), A_ka r (A_adj 1 i k) k_1 * (B (gr r i)) (gr r (A_key 1 k_1)) = ∑ i ∈ range A_nT, ∑ j ∈ range A_nT, A_kap0 r i j * (B (gr r i)) (gr r j)
    refine sc fun a _ => ?_
    --> a : ℕ;  x✝ : a < A_nT
    --> ⊢ ∑ k ∈ range (A_deg 1 a), ∑ k_1 ∈ range (A_nx * 2), A_ka r (A_adj 1 a k) k_1 * (B (gr r a)) (gr r (A_key 1 k_1)) = ∑ j ∈ range A_nT, A_kap0 r a j * (B (gr r a)) (gr r j)
    simp only [fun j => grp h one_lt_two fun b k => A_ka r j k * B (gr r a) (gr r b), A_kap0, sum_mul]; p2; /-> x✝ : x✝¹ < A_nT  ⊢ ∑ a_1 ∈ range (A_deg 1 a), ∑ k ∈ range (A_deg 1 x✝¹), A_ka r (A_adj 1 a a_1) (A_adj 1 x✝¹ k) * (B (gr r a)) (gr r x✝¹) = ∑ x ∈ range (A_deg 1 a), ∑ i ∈ range (A_deg 1 x✝¹), A_ka r (A_adj 1 a x) (A_adj 1 x✝¹ i) * (B (gr r a)) (gr r x✝¹) -/ rfl

theorem chi_split (w : St) {s} (hs : s < 2) (c l) (X : F2) (hX : ∀ f g, w.Γ2 (tp g f) X = sg s * w.Γ2 (tp f g) X) (hc : c < 2) :
    w.Γ2 (chi s c l) X = ∑ r ∈ range A_M, ∑ t ∈ range A_M, A_AA s c l r t * w.Γ2 (tp (φ r) (φ t)) X +
      2 * ∑ π ∈ range 2, ∑ a ∈ range A_nT, w.Γ2 (tp (ll π a) (col gt π s c l a)) X := by
  let P (s i : ℕ) : Fn := ∑ p ∈ range A_M, A_A s i p • φ p
  have e1 : ∑ π ∈ range 2, ∑ j ∈ range (A_nx * 2), cf s c l π j * w.Γ2 (tp (P π (A_key 0 j)) (P (π + c) (A_key 1 j))) X =
      ∑ r ∈ range A_M, ∑ t ∈ range A_M, A_AA s c l r t * w.Γ2 (tp (φ r) (φ t)) X := by
    simp only [P]; lin; simp only [mul_sum]; refine pull4.trans (sc fun r _ => ?_); refine pull3.trans (sc fun t _ => ?_)
    --> r : ℕ;  x✝¹ : r < A_M;  t : ℕ;  x✝ : t < A_M
    --> ⊢ ∑ a ∈ range 2, ∑ b ∈ range (A_nx * 2), cf s c l a b * (A_A (a + c) (A_key 1 b) t * (A_A a (A_key 0 b) r * (w.Γ2 ((tp (φ r)) (φ t))) X)) = …
    rw [sum_eq_single_of_mem _ (mem_range.2 (par_lt r)) fun π hπ k => by
      --> π : ℕ;  hπ : π ∈ range 2;  k : π ≠ A_par r
      --> ⊢ ∑ b ∈ range (A_nx * 2), cf s c l π b * (A_A (π + c) (A_key 1 b) t * (A_A π (A_key 0 b) r * (w.Γ2 ((tp (φ r)) (φ t))) X)) = 0
      have : π % 2 ≠ A_par r := by rw [mem_range] at hπ; /-> hπ : π < 2 -/ omega
      simp [A_A.eq_1 π, this]]
    --> ⊢ ∑ b ∈ range (A_nx * 2), cf s c l (A_par r) b * (A_A (A_par r + c) (A_key 1 b) t * (A_A (A_par r) (A_key 0 b) r * (w.Γ2 ((tp (φ r)) (φ t))) X)) = …
    trans (∑ a ∈ range A_nT, A_Ah r a * if A_par r = (A_par t + c) % 2 then A_tm s c l t a else 0) * w.Γ2 (tp (φ r) (φ t)) X
    --> ⊢ … = (∑ a ∈ range A_nT, A_Ah r a * if A_par r = (A_par t + c) % 2 then A_tm s c l t a else 0) * (w.Γ2 ((tp (φ r)) (φ t))) X
    · rw [← sc fun a ha => congrArg (A_Ah r a * ·) (tm_eq h s c l t (par_lt r) ha)]
      --> ⊢ … = (∑ i ∈ range A_nT, A_Ah r i * ∑ j ∈ range (A_nx * 2), dl (A_key 0 j) i * (cf s c l (A_par r) j * A_A (A_par r + c) (A_key 1 j) t)) * (w.Γ2 ((tp (φ r)) (φ t))) X
      simp only [mul_sum]; rw [sum_comm, sum_mul]; refine sc fun j hj => ?_
      --> j : ℕ;  hj : j < A_nx * 2
      --> ⊢ cf s c l (A_par r) j * (A_A (A_par r + c) (A_key 1 j) t * (A_A (A_par r) (A_key 0 j) r * (w.Γ2 ((tp (φ r)) (φ t))) X)) = (∑ x ∈ range A_nT, A_Ah r x * (dl (A_key 0 j) x * …)) * (w.Γ2 ((tp (φ r)) (φ t))) X
      simp only [mul_left_comm (A_Ah _ _), sum_dl (key_lt h two_pos hj), A_A.eq_1 (A_par r), par_mod, if_true]; /-> ⊢ cf s c l (A_par r) j * (A_A (A_par r + c) (A_key 1 j) t * (A_Ah r (A_key 0 j) * (w.Γ2 ((tp (φ r)) (φ t))) X)) = cf s c l (A_par r) j * (A_Ah r (A_key 0 j) * A_A (A_par r + c) (A_key 1 j) t) * (w.Γ2 ((tp (φ r)) (φ t))) X -/ ring
    --> ⊢ (∑ a ∈ range A_nT, A_Ah r a * if A_par r = (A_par t + c) % 2 then A_tm s c l t a else 0) * (w.Γ2 ((tp (φ r)) (φ t))) X = …
    · unfold A_AA; /-> ⊢ … = (if A_par r = (A_par t + c) % 2 then ∑ a ∈ range A_nT, A_Ah r a * A_tm s c l t a else 0) * (w.Γ2 ((tp (φ r)) (φ t))) X -/ split_ifs <;> simp
  have e2 (π) : ∑ a ∈ range A_nT, w.Γ2 (tp (ll π a) (col gt π s c l a)) X =
      ∑ j ∈ range (A_nx * 2), cf s c l π j * w.Γ2 (tp (ll π (A_key 0 j)) (gt (π + c) (A_key 1 j))) X := by
    simp only [col, Finset.sum_apply, Pi.smul_apply, sing]; lin; refine pull2.trans (sc fun j hj => ?_)
    --> j : ℕ;  hj : j < A_nx * 2
    --> ⊢ ∑ a ∈ range A_nT, cf s c l π j * (dl (A_key 0 j) a * (w.Γ2 ((tp (ll π a)) (gt (π + c) (A_key 1 j)))) X) = …
    rw [← mul_sum, sum_dl (key_lt h two_pos hj)]
  have hl (s i) : ll s i = e s i - P s i := rfl
  have hg (s i) : gt s i = (1 / 2 : ℝ) • (e s i + P s i) := rfl
  have P2 : P 2 = P 0 := by simp only [P, A_A]
  rw [← e1]; simp only [e2]; simp only [chi, hl, hg]; clear_value P; lin; simp only [sum_dbl, mul_sum, ← sum_add_distrib]
  rw [sum_comm, sum_comm (s := range 2)]; refine sc fun E _ => ?_
  --> E : ℕ;  x✝ : E < A_nx  ⊢ (long)
  have k (f g : ℕ → Fn) := hX (f (A_xl 0 E)) (g (A_xl 1 E))
  --> k : ∀ (f g : ℕ → Fn), (w.Γ2 ((tp (g (A_xl 1 E))) (f (A_xl 0 E)))) X = sg s * (w.Γ2 ((tp (f (A_xl 0 E))) (g (A_xl 1 E)))) X
  --> ⊢ (long)
  interval_cases c <;>
    simp only [sum2, cf, A_sig, A_key, d20, d21, m20, m21, Nat.reduceAdd, Nat.reduceMod, P2, e_congr (show 2 % 2 = 0 % 2 from rfl), if_true,
      one_ne_zero, if_false, zero_mul, one_mul, sg_zero, sg_congr (m := 2 * A_xl 2 E) (n := 0) (by omega), k (e _) (e _), k (P _) (e _), k (e _) (P _), k (P _) (P _)] <;>
    rcases sg_cases s with z | z <;> rw [z] <;> ring

theorem cost (hl : A_Lst.Facts) (w : St) : ∃ Z : ℕ → ℕ → ℕ → ℝ,
    (∀ π < 2, ∀ z : ℕ → ℝ, ∃ t : ℕ → ℝ, quad A_nT (Z π) z = 2 * ∑ i ∈ range A_nT, t i * z i - quad A_nT (A_K π) t) ∧
    0 ≤ ∑ π ∈ range 2, kk A_nT (Z π) w.γ (ll π) (ll π) ∧
    0 ≤ 2 * ∑ π ∈ range 2, ∑ a ∈ range A_nT, ∑ p ∈ range A_M0, ∑ q ∈ range A_M0,
        w.Γ2 (tp (ll π a) (oc gt π 0 p q a + oc gt π 1 p q a)) (tp (φ p) (φ q)) -
      2 * ∑ π ∈ range 2, ∑ a ∈ range A_nT, ∑ p ∈ range A_M0, A_mf π p a * w.γ (ll π a) (φ p) +
      (A_prm 3 + (1 + 1 / A_prm 2) / 4 * A_prm 4 / A_prm 3) * ∑ π ∈ range 2, kk A_nT (Z π) w.γ (ll π) (ll π) +
      (w.H2 A_M0 φ A_SS + (1 + A_prm 0) * (2 * S4 A_M0 (fun p q r s => A_XX 0 p q r s * w.Gc (φ p) (φ q) (φ r) (φ s) (A_D0 p q) (A_D0 r s)) +
        S4 A_M0 (fun p q r s => A_XX 1 p q r s * w.Tr (φ p) (φ q) (φ r) (φ s))) - w.H1 A_M0 φ A_NN / (1 + A_prm 1) +
        (1 + A_prm 2) * w.H1 A_M φ A_hk) / A_prm 3 := by
  have pr (k) : 0 < A_prm k := posi_pos _
  have hφ : Orth A_M0 φ := fun p hp q hq => orth hl p (hp.trans_le h.2.2.1.1) q (hq.trans_le h.2.2.1.1)
  choose! hK Z hZ hb ht using fun π (hπ : π < 2) => inv_pack (pr 6) (K_symm π) (h.2.2.2.1 π hπ).1 (h.2.2.2.1 π hπ).2.1
  --> hK : ∀ π < 2, psd A_nT (A_K π);  Z : ℕ → ℕ → ℕ → ℝ
  --> hZ : ∀ π < 2, ∀ i < A_nT, ∀ j < A_nT, ∑ k ∈ range A_nT, A_K π i k * Z π k j = dl i j
  --> hb : ∀ π < 2, psd A_nT fun i j => A_prm 4 * Z π i j - A_kap π i j
  --> ht : ∀ π < 2, ∀ (z : ℕ → ℝ), ∃ t, quad A_nT (Z π) z = 2 * ∑ i ∈ range A_nT, t i * z i - quad A_nT (A_K π) t
  have sub (A B : ℕ → ℕ → ℝ) (v) : kk A_nT (fun i j => A i j - B i j) w.γ v v = kk A_nT A w.γ v v - kk A_nT B w.γ v v := by
    simp only [kk_def, KS, sub_mul, sum_sub_distrib]
  have zb (π) (hπ : π < 2) : kk A_nT (A_kap π) w.γ (ll π) (ll π) ≤ A_prm 4 * kk A_nT (Z π) w.γ (ll π) (ll π) := by
    have := w.γ_pos (hb π hπ) (ll π); rw [sub, sub_nonneg] at this
    --> this : ((kk A_nT (A_kap π) w.γ) (ll π)) (ll π) ≤ ((kk A_nT (fun i j => A_prm 4 * Z π i j) w.γ) (ll π)) (ll π)
    exact this.trans_eq (by simp only [kk_def, KS, mul_sum, mul_assoc])
  refine ⟨Z, ht, sum_nonneg fun π hπ => ?_, ?_⟩
  --> π : ℕ;  hπ : π ∈ range 2  ⊢ 0 ≤ ((kk A_nT (Z π) w.γ) (ll π)) (ll π)
  · rw [mem_range] at hπ; exact nonneg_of_mul_nonneg_right ((w.γ_pos (h.2.2.2.1 π hπ).2.2.1 _).trans (zb π hπ)) (pr 4)
  have k1 : ∑ r ∈ range 2, kk A_nT (A_kap0 r) w.γ (gr r) (gr r) ≤ (1 + A_prm 2) * w.H1 A_M φ A_hk +
      (1 + 1 / A_prm 2) / 4 * A_prm 4 * ∑ π ∈ range 2, kk A_nT (Z π) w.γ (ll π) (ll π) := by
    let P (r b : ℕ) : Fn := ∑ p ∈ range A_M, A_A1 r b p • φ p
    have e : w.H1 A_M φ A_hk = ∑ r ∈ range 2, kk A_nT (A_kap r) w.γ (P r) (P r) := by
      simp only [St.H1, A_hk, A_kA, kk_def, KS, P, bil_sum, mul_sum, sum_mul]; p3; p3; p3; p1; p1; /-> x✝⁹ : ℕ;  x✝⁸ : x✝⁹ < 2;  x✝⁷ : ℕ;  x✝⁶ : x✝⁷ < A_nT;  x✝⁵ : ℕ;  x✝⁴ : x✝⁵ < A_nT;  x✝³ : ℕ;  x✝² : x✝³ < A_M;  x✝¹ : ℕ;  x✝ : x✝¹ < A_M  ⊢ A_A1 x✝⁹ x✝⁷ x✝³ * (A_kap x✝⁹ x✝⁷ x✝⁵ * A_A1 x✝⁹ x✝⁵ x✝¹) * (w.γ (φ x✝³)) (φ x✝¹) = A_kap x✝⁹ x✝⁷ x✝⁵ * (A_A1 x✝⁹ x✝⁷ x✝³ * (w.γ (φ x✝³)) (φ x✝¹) * A_A1 x✝⁹ x✝⁵ x✝¹) -/ ring
    rw [e, mul_sum, mul_sum, ← sum_add_distrib]; refine sum_le_sum fun r hr => ?_; rw [mem_range] at hr
    --> r : ℕ;  hr : r < 2
    --> ⊢ … ≤ (1 + A_prm 2) * ((kk A_nT (A_kap r) w.γ) (P r)) (P r) + (1 + 1 / A_prm 2) / 4 * A_prm 4 * ((kk A_nT (Z r) w.γ) (ll r)) (ll r)
    have a := w.γ_pos (h.2.2.2.1 r hr).2.2.2 (gr r); rw [sub] at a
    --> a : 0 ≤ ((kk A_nT (A_kap r) w.γ) (gr r)) (gr r) - ((kk A_nT (A_kap0 r) w.γ) (gr r)) (gr r)
    have b := (kk_pos (n := A_nT) (K := A_kap r) (fun i j => by by_cases k : i = j; rw [k]; /-> i j : ℕ;  k : ¬i = j  ⊢ A_kap r i j = A_kap r j i -/ simp [A_kap, dl, k, Ne.symm k, add_comm])
      w.γ_comm (w.γ_pos (h.2.2.2.1 r hr).2.2.1)).add (pr 2) (P r) ((1 / 2 : ℝ) • ll r)
    --> b : ((kk A_nT (A_kap r) w.γ) (P r + (1 / 2) • ll r)) (P r + (1 / 2) • ll r) ≤ (1 + A_prm 2) * ((kk A_nT (A_kap r) w.γ) (P r)) (P r) + (1 + 1 / A_prm 2) * ((kk A_nT (A_kap r) w.γ) ((1 / 2) • ll r)) ((1 / 2) • ll r)
    rw [show P r + (1 / 2 : ℝ) • ll r = gr r from rfl] at b; lin at b
    --> b : ((kk A_nT (A_kap r) w.γ) (gr r)) (gr r) ≤ … + (1 + 1 / A_prm 2) * (1 / 2 * (1 / 2 * ((kk A_nT (A_kap r) w.γ) (ll r)) (ll r)))
    have := pr 2
    --> this : 0 < A_prm 2
    linarith [mul_le_mul_of_nonneg_left (zb r hr) (by positivity : 0 ≤ 1 + 1 / A_prm 2)]
  let U (π s p q a : ℕ) : Fn := ∑ r ∈ range A_M0, xy s π r p q a • φ r + oc gr π s p q a
  have main := sum_le_sum (s := range 2) fun π hπ => w.t2 hφ (hK π (mem_range.1 hπ)) (K_symm π) (U π) (oc gr π) (fun s => xy s π) (xy 2 π) (xy 3 π) A_D0
    (fun _ _ _ _ => rfl) (fun s hs p q a => by simp only [oc, sn_swap hs p q, pp_comm q, pos_comm q, Pi.smul_apply, smul_smul])
    (fun s hs r p q a => by
      --> π : ℕ;  hπ : π ∈ range 2;  s : ℕ;  hs : s < 2;  r p q a : ℕ  ⊢ xy s π r q p a = sg s * xy s π r p q a
      simp only [xy, A_p3, A_xy, sum2, sn_swap two_pos p q, sn_swap one_lt_two p q, pp_comm q, pos_comm q]
      --> ⊢ (if π = (A_par r + A_pp p q) % 2 then A_cw s 0 * (sg 0 * sn 0 p q) * A_tm 0 (A_pp p q) (A_pos p q) r a + A_cw s 1 * (sg 1 * sn 1 p q) * A_tm 1 (A_pp p q) (A_pos p q) r a else 0) = sg s * if π = (A_par r + A_pp p q) % 2 then A_cw s 0 * sn 0 p q * A_tm 0 (A_pp p q) (A_pos p q) r a + A_cw s 1 * sn 1 p q * A_tm 1 (A_pp p q) (A_pos p q) r a else 0
      split_ifs <;> interval_cases s <;> simp [A_cw])
    (fun r p q a => by simp only [xy]; split_ifs <;> simp [A_xy, sum2, A_cw, om0]; /-> π : ℕ;  hπ : π ∈ range 2;  r p q a : ℕ;  h✝ : π = A_p3 r p q  ⊢ (2 - 1) / 2 * sn 0 p q * A_tm 0 (A_pp p q) (A_pos p q) r a + (2 + 1) / 2 * sn 1 p q * A_tm 1 (A_pp p q) (A_pos p q) r a = (sn 0 p q * A_tm 0 (A_pp p q) (A_pos p q) r a + 3 * (sn 1 p q * A_tm 1 (A_pp p q) (A_pos p q) r a)) / 2 -/ ring)
    (fun r p q a => by simp only [xy]; split_ifs <;> simp [A_xy, sum2, A_cw]; /-> π : ℕ;  hπ : π ∈ range 2;  r p q a : ℕ;  h✝ : π = A_p3 r p q  ⊢ sn 0 p q * A_tm 0 (A_pp p q) (A_pos p q) r a + -(sn 1 p q * A_tm 1 (A_pp p q) (A_pos p q) r a) = sn 0 p q * A_tm 0 (A_pp p q) (A_pos p q) r a - sn 1 p q * A_tm 1 (A_pp p q) (A_pos p q) r a -/ ring)
    (pr 0) (pr 1) A_pw (fun _ _ _ => posi_pos _) h.2.2.1.2
  have cp := sum_nonneg (s := range 2) fun π hπ => w.couple (M := A_M0) (φ := φ) (hK π (mem_range.1 hπ)) (K_symm π) (hZ π (mem_range.1 hπ)) (ll π)
    (fun a p q => U π 0 p q a + U π 1 p q a) (fun a p q => ∑ r ∈ range A_M0, xy 2 π r p q a * A_D0 r q) (pr 3)
  rw [sum_add_distrib, sum_add_distrib, ← mul_sum, ← mul_sum, ← sum_div] at cp
  rw [sum_add_distrib, kap_eq h, sum_sub_distrib, ← sum_div] at main
  have c1 : ∑ π ∈ range 2, ∑ a ∈ range A_nT, ∑ p ∈ range A_M0, ∑ q ∈ range A_M0, (w.Γ2 (tp (ll π a) (U π 0 p q a + U π 1 p q a)) (tp (φ p) (φ q)) -
      (∑ r ∈ range A_M0, xy 2 π r p q a * A_D0 r q) * w.γ (ll π a) (φ p)) = ∑ π ∈ range 2, ∑ a ∈ range A_nT, ∑ p ∈ range A_M0, ∑ q ∈ range A_M0,
        w.Γ2 (tp (ll π a) (oc gt π 0 p q a + oc gt π 1 p q a)) (tp (φ p) (φ q)) -
      ∑ π ∈ range 2, ∑ a ∈ range A_nT, ∑ p ∈ range A_M0, A_mf π p a * w.γ (ll π a) (φ p) := by
    simp only [← sum_sub_distrib]; refine sc fun π hπ => sc fun a ha => sc fun p _ => ?_
    --> π : ℕ;  hπ : π < 2;  a : ℕ;  ha : a < A_nT;  p : ℕ;  x✝ : p < A_M0
    --> ⊢ … = … - A_mf π p a * (w.γ (ll π a)) (φ p)
    simp only [oc_split h hπ two_pos _ _ ha, oc_split h hπ one_lt_two _ _ ha]; rw [sum_sub_distrib, ← sum_mul]; /-> ⊢ ∑ x ∈ range A_M0, (w.Γ2 ((tp (ll π a)) (U π 0 p x a + U π 1 p x a))) ((tp (φ p)) (φ x)) - (∑ i ∈ range A_M0, ∑ r ∈ range A_M0, xy 2 π r p i a * A_D0 r i) * (w.γ (ll π a)) (φ p) = ∑ x ∈ range A_M0, (w.Γ2 ((tp (ll π a)) (∑ r ∈ range A_M0, xy 0 π r p x a • φ r + oc gr π 0 p x a + (∑ r ∈ range A_M0, xy 1 π r p x a • φ r + oc gr π 1 p x a)))) ((tp (φ p)) (φ x)) - A_mf π p a * (w.γ (ll π a)) (φ p) -/ rfl
  have c2 : ∑ π ∈ range 2, ∑ r ∈ range A_M0, ∑ s ∈ range A_M0, (∑ p ∈ range A_M0, ∑ q ∈ range A_M0, ∑ c ∈ range 2,
      om0 c * KS A_nT (A_K π) fun a b => xy c π r p q a * xy c π s p q b) * w.γ (φ r) (φ s) = w.H1 A_M0 φ A_NN := by
    unfold St.H1; p2; p2; rw [← sum_mul]; congr 1; simp only [A_NN, ← KG_eq, mul_sum]; p2; p2; p2; /-> x✝⁹ : ℕ;  x✝⁸ : x✝⁹ < A_M0;  x✝⁷ : ℕ;  x✝⁶ : x✝⁷ < A_M0;  x✝⁵ : ℕ;  x✝⁴ : x✝⁵ < A_M0;  x✝³ : ℕ;  x✝² : x✝³ < A_M0;  x✝¹ : ℕ;  x✝ : x✝¹ < 2  ⊢ (∑ a ∈ range 2, om0 x✝¹ * KS A_nT (A_K a) fun a_1 b => xy x✝¹ a x✝⁹ x✝⁵ x✝³ a_1 * xy x✝¹ a x✝⁷ x✝⁵ x✝³ b) = ∑ i ∈ range 2, om0 x✝¹ * KS A_nT (A_K i) fun a b => xy x✝¹ i x✝⁹ x✝⁵ x✝³ a * xy x✝¹ i x✝⁷ x✝⁵ x✝³ b -/ rfl
  have c3 : ∑ π ∈ range 2, ∑ p ∈ range A_M0, ∑ q ∈ range A_M0, ∑ r ∈ range A_M0, ∑ s ∈ range A_M0,
      ((∑ c ∈ range 2, kk A_nT (A_K π) ov (U π c p q) (U π c r s)) * w.Γ2 (tp (φ p) (φ q)) (tp (φ r) (φ s)) + (1 + A_prm 0) *
        ((∑ l ∈ range A_M0, KS A_nT (A_K π) fun a b => xy 2 π p l q a * xy 2 π r l s b) * (2 * w.Gc (φ p) (φ q) (φ r) (φ s) (A_D0 p q) (A_D0 r s)) +
         (∑ l ∈ range A_M0, KS A_nT (A_K π) fun a b => xy 3 π p l q a * xy 3 π r l s b) * w.Tr (φ p) (φ q) (φ r) (φ s))) =
      w.H2 A_M0 φ A_SS + (1 + A_prm 0) * (2 * S4 A_M0 (fun p q r s => A_XX 0 p q r s * w.Gc (φ p) (φ q) (φ r) (φ s) (A_D0 p q) (A_D0 r s)) +
        S4 A_M0 (fun p q r s => A_XX 1 p q r s * w.Tr (φ p) (φ q) (φ r) (φ s))) := by
    rw [← St.S4_mul, ← St.S4_add, ← St.S4_mul]; refine Eq.trans ?_ (St.S4_add ..); unfold S4; p2; p2; p2; p2
    --> x✝⁷ : ℕ;  x✝⁶ : x✝⁷ < A_M0;  x✝⁵ : ℕ;  x✝⁴ : x✝⁵ < A_M0;  x✝³ : ℕ;  x✝² : x✝³ < A_M0;  x✝¹ : ℕ
    --> x✝ : x✝¹ < A_M0  ⊢ (long)
    beta_reduce; rw [sum_add_distrib, ← sum_mul, ← S_eq h hl]; congr 1
    --> ⊢ (∑ i ∈ range 2, ∑ c ∈ range 2, ((kk A_nT (A_K i) ov) (U i c x✝⁷ x✝⁵)) (U i c x✝³ x✝¹)) * (w.Γ2 ((tp (φ x✝⁷)) (φ x✝⁵))) ((tp (φ x✝³)) (φ x✝¹)) = (∑ π ∈ range 2, ∑ s ∈ range 2, ((kk A_nT (A_K π) ov) (oc gt π s x✝⁷ x✝⁵)) (oc gt π s x✝³ x✝¹)) * (w.Γ2 ((tp (φ x✝⁷)) (φ x✝⁵))) ((tp (φ x✝³)) (φ x✝¹))
    · congr 1; refine sc fun π hπ => sc fun s hs => ?_
      --> π : ℕ;  hπ : π < 2;  s : ℕ;  hs : s < 2  ⊢ ((kk A_nT (A_K π) ov) (U π s x✝⁷ x✝⁵)) (U π s x✝³ x✝¹) = …
      simp only [kk_def, KS]; /-> ⊢ ∑ x ∈ range A_nT, ∑ x_1 ∈ range A_nT, A_K π x x_1 * (ov (U π s x✝⁷ x✝⁵ x)) (U π s x✝³ x✝¹ x_1) = ∑ x ∈ range A_nT, ∑ x_1 ∈ range A_nT, A_K π x x_1 * (ov (oc gt π s x✝⁷ x✝⁵ x)) (oc gt π s x✝³ x✝¹ x_1) -/ exact sc fun a ha => sc fun b hb => by rw [oc_split h hπ hs _ _ ha, oc_split h hπ hs _ _ hb]
    · simp only [A_XX, ← KG_eq, sum2, sum_add_distrib, Nat.reduceAdd]; ring
  rw [c1] at cp; rw [c2, c3] at main
  have := div_le_div_of_nonneg_right (main.trans (add_le_add le_rfl k1)) (pr 3).le
  linear_combination cp + this
end S.A_
end
end

-- Module A_One
def A_One.Facts : Prop :=
  (((0 : ℝ) < Numerics.«A_al») ∧ (((Numerics.«A_nL2») ≤ (Numerics.«A_nL»)) ∧ (((Numerics.«A_nT») ≤ (Numerics.«A_nL»)) ∧ (∀ «k» : ℕ, «k» < (Numerics.«A_nU») → ((Numerics.«A_ui» «k») < (Numerics.«A_nL2»)))))) ∧
  (∀ «s» : ℕ, «s» < (2 : ℕ) → (∀ «p» : ℕ, «p» < … (the rest restates the numerics in Lean)
section
noncomputable section
namespace S.A_
open QM Finset Numerics

theorem mr {x n : ℕ} (h : x ∈ range n) : x < n := mem_range.1 h
def eta (p : ℕ) : Fn := (-1 / 2 : ℝ) • ∑ m ∈ range A_nm, ∑ q ∈ range A_M, A_R m p q • ml (fm m) (φ q)
def pe (s i j : ℕ) (w : ℝ) : Fn := ev s (A_pr 1 i j w) (A_pr 2 i j w) (A_pr 3 i j w) (A_pr 4 i j w)
theorem pr_pos (i j w) : 0 < A_pr 1 i j w := add_pos (ex_pos i) (ex_pos j)
theorem e_ml (s t i j) : ml (e s i) (e t j) =
    (A_pr 0 i j (A_gz j) / 2) • pe (s + t) i j (A_gz j) + (sg t * A_pr 0 i j (-A_gz j) / 2) • pe (s + t) i j (-A_gz j) :=
  ev_ml (ex_pos i) (ex_pos j) s t
def ee (s k : ℕ) : Fn := pe s (A_oA + k / A_n1) (A_hi (k % A_n1)) (A_zz (k % A_n1))

theorem eta_eq (hl : A_Lst.Facts) (p) : eta p = ∑ k ∈ range A_ne, A_Ec p k • ee (A_par p) k := by
  have n := hl.1.1
  --> n : A_no ≤ A_na
  have a (s i q) : ml (e s i) (φ q) = ∑ d ∈ range A_n1, (A_Cd q d * A_pr 0 i (A_hi d) (A_zz d)) • pe (s + A_par q) i (A_hi d) (A_zz d) := by
    rw [A_n1, sum_range_add, ← sum_cut n, ← sum_add_distrib, φ, comb, map_sum]; refine sc fun d hd => ?_
    --> d : ℕ;  hd : d < A_na
    --> ⊢ (ml (e s i)) (A_C q d • e (A_par q) (id d)) = … + if d < A_no then (A_Cd q (A_na + d) * A_pr 0 i (A_hi (A_na + d)) (A_zz (A_na + d))) • pe (s + A_par q) i (A_hi (A_na + d)) (A_zz (A_na + d)) else 0
    have k1 : ¬ A_na + d < A_no := by omega
    have k2 : ¬ A_na + d < A_na := by omega
    simp only [map_smul, e_ml, A_Cd, A_zz, A_hi, A_fl, hd, k1, k2, if_true, if_false, id, Nat.add_sub_cancel_left, sg_zero, sg_one, one_mul, neg_mul]
    --> ⊢ A_C q d • ((A_pr 0 i d (A_gz d) / 2) • pe (s + A_par q) i d (A_gz d) + (sg (A_par q) * A_pr 0 i d (-A_gz d) / 2) • pe (s + A_par q) i d (-A_gz d)) = ((A_C q d * if d < A_no then 1 else 1 + sg (A_par q)) / 2 * A_pr 0 i d (A_gz d)) • pe (s + A_par q) i d (A_gz d) + if d < A_no then (A_C q d * sg (A_par q) / 2 * A_pr 0 i d (-A_gz d)) • pe (s + A_par q) i d (-A_gz d) else 0
    split_ifs with k
    --> k : d < A_no  ⊢ … = (A_C q d * 1 / 2 * A_pr 0 i d (A_gz d)) • pe (s + A_par q) i d (A_gz d) + …
    · module
    --> k : ¬d < A_no
    --> ⊢ … = (A_C q d * (1 + sg (A_par q)) / 2 * A_pr 0 i d (A_gz d)) • pe (s + A_par q) i d (A_gz d) + 0
    · rw [(hl.2.2.2.2.1 d hd).resolve_left k, neg_zero]; /-> ⊢ A_C q d • ((A_pr 0 i d 0 / 2) • pe (s + A_par q) i d 0 + (sg (A_par q) * A_pr 0 i d 0 / 2) • pe (s + A_par q) i d 0) = (A_C q d * (1 + sg (A_par q)) / 2 * A_pr 0 i d 0) • pe (s + A_par q) i d 0 + 0 -/ module
  refine Eq.trans ?_ (sum_range_div_mod A_nf A_n1 fun j d => ((∑ m ∈ range A_nm, A_Fc m j * A_RC m p d) * (-A_pr 0 (A_oA + j) (A_hi d) (A_zz d) / 2)) •
    pe (A_par p) (A_oA + j) (A_hi d) (A_zz d)).symm
  --> ⊢ eta p = ∑ i ∈ range A_nf, ∑ j ∈ range A_n1, ((∑ m ∈ range A_nm, A_Fc m i * A_RC m p j) * (-A_pr 0 (A_oA + i) (A_hi j) (A_zz j) / 2)) • pe (A_par p) (A_oA + i) (A_hi j) (A_zz j)
  simp only [eta, fm]; lin; simp only [a, A_RC, smul_sum, mul_sum, sum_mul, sum_smul]; p3; p3
  --> x✝² : x✝³ < A_nf;  x✝ : x✝¹ < A_n1
  --> ⊢ ∑ a ∈ range A_nm, ∑ b ∈ range A_M, (-1 / 2) • A_R a p b • A_Fc a x✝³ • (A_Cd b x✝¹ * A_pr 0 (A_oA + x✝³) (A_hi x✝¹) (A_zz x✝¹)) • pe (A_pf a + A_par b) (A_oA + x✝³) (A_hi x✝¹) (A_zz x✝¹) = ∑ x ∈ range A_nm, ∑ i ∈ range A_M, (A_Fc x x✝³ * (A_R x p i * A_Cd i x✝¹) * (-A_pr 0 (A_oA + x✝³) (A_hi x✝¹) (A_zz x✝¹) / 2)) • pe (A_par p) (A_oA + x✝³) (A_hi x✝¹) (A_zz x✝¹)
  refine sc fun m _ => sc fun q _ => ?_
  --> x✝⁴ : x✝⁵ < A_nf;  x✝² : x✝³ < A_n1;  m : ℕ;  x✝¹ : m < A_nm;  q : ℕ;  x✝ : q < A_M
  --> ⊢ (-1 / 2) • A_R m p q • A_Fc m x✝⁵ • (A_Cd q x✝³ * A_pr 0 (A_oA + x✝⁵) (A_hi x✝³) (A_zz x✝³)) • pe (A_pf m + A_par q) (A_oA + x✝⁵) (A_hi x✝³) (A_zz x✝³) = (A_Fc m x✝⁵ * (A_R m p q * A_Cd q x✝³) * (-A_pr 0 (A_oA + x✝⁵) (A_hi x✝³) (A_zz x✝³) / 2)) • pe (A_par p) (A_oA + x✝⁵) (A_hi x✝³) (A_zz x✝³)
  by_cases k : A_pf m = A_pp p q
  --> k : A_pf m = A_pp p q
  · rw [pe, ev_congr (q := A_par p) (by unfold A_pp at k; omega), pe]; module
  --> k : ¬A_pf m = A_pp p q
  · simp [A_R, k]

theorem V_par : Par 0 V := Par.sum fun _ _ => (e_par _ _).smul _
def VW (w : ℕ) : Fn := if w = 0 then V else ml V V

theorem vs_eq (h : A_One.Facts) (a x y zz) : A_vs a x y zz = ∑ j ∈ range A_nV, (A_vv j j a x y zz + 2 * ∑ k ∈ range j, A_vv j k a x y zz) := by
  have e (j) (hj : j < A_nV) (k) (hk : k < A_nV) : A_exc (max (A_cls j) (A_cls k)) + A_exc (min (A_cls j) (A_cls k)) = A_VV j k 1 := by
    have H := h.2.2.2.2.2.1
    --> H : ∀ j < A_nV, A_exc (A_cls j) = A_ex (A_oP + j)
    rcases le_total (A_cls j) (A_cls k) with l | l <;> simp [l, H j hj, H k hk, A_VV, A_pr]; /-> l : A_cls j ≤ A_cls k  ⊢ A_ex (A_oP + k) + A_ex (A_oP + j) = A_ex (A_oP + j) + A_ex (A_oP + k) -/ ring
  simp only [A_vs, min_le_max, if_true]; refine sc fun j hj => congrArg₂ _ ?_ (congrArg _ (sc fun k hk => ?_))
  --> j : ℕ;  hj : j < A_nV
  --> ⊢ A_VV j j 0 * p32 (cpi * (1 / (A_exc (max (A_cls j) (A_cls j)) + A_exc (min (A_cls j) (A_cls j)) + a))) * Real.exp (-((A_exc (max (A_cls j) (A_cls j)) + A_exc (min (A_cls j) (A_cls j))) * a * (1 / (A_exc (max (A_cls j) (A_cls j)) + A_exc (min (A_cls j) (A_cls j)) + a))) * (sqr (A_VV j j 2 - x) + sqr (A_VV j j 3 - y) + zz)) = A_vv j j a x y zz
  · simp only [e j hj j hj, A_vv, ovl, neg_mul, mul_assoc]
  --> j : ℕ;  hj : j < A_nV;  k : ℕ;  hk : k < j
  --> ⊢ A_VV j k 0 * p32 (cpi * (1 / (A_exc (max (A_cls j) (A_cls k)) + A_exc (min (A_cls j) (A_cls k)) + a))) * Real.exp (-((A_exc (max (A_cls j) (A_cls k)) + A_exc (min (A_cls j) (A_cls k))) * a * (1 / (A_exc (max (A_cls j) (A_cls k)) + A_exc (min (A_cls j) (A_cls k)) + a))) * (sqr (A_VV j k 2 - x) + sqr (A_VV j k 3 - y) + zz)) = A_vv j k a x y zz
  · simp only [e j hj k (hk.trans hj), A_vv, ovl, neg_mul, mul_assoc]

theorem Ve_eq (h : A_Pw.Facts) (ho : A_One.Facts) (s) {k i} (hk : k ≤ i) : A_Ve s k i = ov (VW (A_vw i)) (ml (e s (A_vi i)) (e s (A_ui k))) := by
  have hV : V = ∑ k ∈ range A_nV, A_cV k • gs (A_ex (A_oP + k)) (A_gx (A_oP + k)) (A_gy (A_oP + k)) 0 :=
    sc fun k hk => by rw [e, h.2.2.1.1 k hk, ev_plane]
  have d0 (x y u v z) : dd x y 0 u v z = sqr (x - u) + sqr (y - v) + sqr z := by simp [dd, sqr]
  have a (w) {a} (ha : 0 < a) (x y z) : ov (VW w) (gs a x y z) = A_vp w a x y (sqr z) := by
    unfold VW A_vp; rw [vs_eq ho]; split_ifs
    --> h✝ : w = 0
    --> ⊢ (ov V) (gs a x y z) = ∑ k ∈ range A_nV, A_cV k * ovl (A_ex (A_oP + k)) a (sqr (A_gx (A_oP + k) - x) + sqr (A_gy (A_oP + k) - y) + sqr z)
    · simp only [hV, bil_l, gs_ov (ex_pos _) ha, d0]
    --> h✝ : ¬w = 0
    --> ⊢ (ov ((ml V) V)) (gs a x y z) = ∑ j ∈ range A_nV, (A_vv j j a x y (sqr z) + 2 * ∑ k ∈ range j, A_vv j k a x y (sqr z))
    · obtain ⟨f, hf⟩ : ∃ f : ℕ → Fn, ∀ k, A_cV k • gs (A_ex (A_oP + k)) (A_gx (A_oP + k)) (A_gy (A_oP + k)) 0 = f k := ⟨_, fun _ => rfl⟩
      have v (j) (hj : j < A_nV) (k) : A_vv j k a x y (sqr z) = ov (ml (f j) (f k)) (gs a x y z) := by
        simp only [← hf]; lin; rw [gs_ml (ex_pos _) (ex_pos _)]; lin; rw [gs_ov (add_pos (ex_pos _) (ex_pos _)) ha, show mid _ _ 0 0 = 0 by simp [mid], d0]
        --> ⊢ A_vv j k a x y (sqr z) = A_cV k * (A_cV j * (kf (A_ex (A_oP + j)) (A_ex (A_oP + k)) (sqr (A_gx (A_oP + j) - A_gx (A_oP + k)) + sqr (A_gy (A_oP + j) - A_gy (A_oP + k)) + sqr 0) * ovl (A_ex (A_oP + j) + A_ex (A_oP + k)) a (dd (mid (A_ex (A_oP + j)) (A_ex (A_oP + k)) (A_gx (A_oP + j)) (A_gx (A_oP + k))) (mid (A_ex (A_oP + j)) (A_ex (A_oP + k)) (A_gy (A_oP + j)) (A_gy (A_oP + k))) 0 x y z)))
        simp only [A_vv, A_VV, A_pr, h.2.2.1.1 j hj, if_true, Nat.reduceEqDiff, one_ne_zero, OfNat.ofNat_ne_zero, if_false, d0]; ring
      simp only [hV, hf]; lin; rw [tri_sum]; refine sc fun j hj => ?_
      --> j : ℕ;  hj : j < A_nV
      --> ⊢ (ov ((ml (f j)) (f j))) (gs a x y z) + ∑ j_1 ∈ range j, ((ov ((ml (f j_1)) (f j))) (gs a x y z) + (ov ((ml (f j)) (f j_1))) (gs a x y z)) = A_vv j j a x y (sqr z) + …
      simp only [v j hj, mul_sum]; congr 1; refine sc fun k _ => ?_; rw [ml_comm]; /-> hk : k✝ ≤ i;  x✝ : k < j  ⊢ (ov ((ml (f j)) (f k))) (gs a x y z) + (ov ((ml (f j)) (f k))) (gs a x y z) = 2 * (ov ((ml (f j)) (f k))) (gs a x y z) -/ ring
  have b (w i j z) : A_vq w i j z = A_pr 0 i j z * ov (VW w) (pe (s + s) i j z) := by
    rw [pe, ev, sg_congr (n := 0) (by omega)]; lin; rw [a w (pr_pos ..), a w (pr_pos ..), A_vq, sg_zero]
    --> ⊢ A_pr 0 i j z * A_vp w (A_pr 1 i j z) (A_pr 2 i j z) (A_pr 3 i j z) (sqr (A_pr 4 i j z)) = A_pr 0 i j z * (1 / 2 * (A_vp w (A_pr 1 i j z) (A_pr 2 i j z) (A_pr 3 i j z) (sqr (A_pr 4 i j z)) + 1 * A_vp w (A_pr 1 i j z) (A_pr 2 i j z) (A_pr 3 i j z) (sqr (-A_pr 4 i j z))))
    simp only [sqr, neg_mul_neg]; /-> ⊢ A_pr 0 i j z * A_vp w (A_pr 1 i j z) (A_pr 2 i j z) (A_pr 3 i j z) (A_pr 4 i j z * A_pr 4 i j z) = A_pr 0 i j z * (1 / 2 * (A_vp w (A_pr 1 i j z) (A_pr 2 i j z) (A_pr 3 i j z) (A_pr 4 i j z * A_pr 4 i j z) + 1 * A_vp w (A_pr 1 i j z) (A_pr 2 i j z) (A_pr 3 i j z) (A_pr 4 i j z * A_pr 4 i j z))) -/ ring
  have c : A_V1 k i = A_vq (A_vw i) (A_vi i) (A_ui k) (-A_gz (A_ui k)) := by
    simp only [A_V1, A_V0, if_neg hk.not_gt]; split_ifs with z; rw [z, neg_zero]; /-> z : ¬A_gz (A_ui k) = 0  ⊢ A_vq (A_vw i) (A_vi i) (A_ui k) (-A_gz (A_ui k)) = A_vq (A_vw i) (A_vi i) (A_ui k) (-A_gz (A_ui k)) -/ rfl
  rw [A_Ve, c, A_V0, if_neg hk.not_gt, b, b, e_ml]; lin; ring

theorem GL_eq (s i j) : A_GL s i j = inter CK (e s i) (e s j) := by
  wlog k : j ≤ i
  --> this : ∀ (s i j : ℕ), j ≤ i → A_GL s i j = ((inter CK) (e s i)) (e s j);  k : ¬j ≤ i
  · rw [inter_comm, ← this s j i (by omega)]; /-> ⊢ A_GL s i j = A_GL s j i -/ simp only [A_GL, max_comm, min_comm]
  --> k : j ≤ i
  rw [e, e, ev_form fun _ _ => gs_coul (ex_pos i) (ex_pos j)]
  --> ⊢ A_GL s i j = if s % 2 = s % 2 then (coul (A_ex i) (A_ex j) (dd (A_gx i) (A_gy i) (A_gz i) (A_gx j) (A_gy j) (A_gz j)) + sg s * coul (A_ex i) (A_ex j) (dd (A_gx i) (A_gy i) (A_gz i) (A_gx j) (A_gy j) (-A_gz j))) / 2 else 0
  simp [A_GL, A_G0, k, k.not_gt, A_cl, Nat.lt_succ_of_le k]

def cc : ℝ := A_lim 0 + A_dlt 0 + A_dlt 1
def rho (s I : ℕ) : Fn := if I < A_nE then e s (A_ei I) else ∑ i ∈ range A_nL, A_fc s (I - A_nE) i • e s i
def ff (p : ℕ) : Fn := ∑ i ∈ range (A_pn p), A_pc p i • e (A_par p) (A_px p i)
theorem ff_par (p) : Par (A_par p) (ff p) := Par.sum fun _ _ => (e_par _ _).smul _
theorem ff_eq {p} (h : p < A_M) : ff p = φ p := by simp only [ff, A_pn, A_pc, A_px, h, if_true, φ, comb, id]
theorem ll_eq (h : A_M ≤ A_My) (s i) : ll s i = e s i - ∑ p ∈ range A_My, A_Ay s i p • ff p := by
  rw [ll, ← sum_cut h, sub_right_inj]; p1; unfold A_Ay; split_ifs with k; rw [ff_eq k]; /-> x✝ : x✝¹ < A_My;  k : ¬x✝¹ < A_M  ⊢ 0 = 0 • ff x✝¹ -/ simp
def lam (s I : ℕ) : Fn := ∑ p ∈ range A_My, A_lam s I p • ff p

variable (hl : A_Lst.Facts) (hp : A_Pw.Facts) (h : A_One.Facts)
include hl hp h

theorem hb_eq (p q) : A_hb p q = ov (U p) (ml V (U q)) + cc * ov (U p) (U q) + 2 * ov (U p) (eta q) -
    (A_al + A_lim 1) * A_lim 1 / A_al * kin (U p) (U q) -
    1 / A_dlt 0 * (ov (ml V (U p)) (ml V (U q)) - 2 * ov (comb A_nL id A_f1 p) (ml V (U q)) + ov (comb A_nL id A_f1 p) (comb A_nL id A_f1 q)) -
    1 / A_dlt 1 * (ov (eta p) (eta q) - 2 * ov (comb A_nL2 id A_f2 p) (eta q) + ov (comb A_nL2 id A_f2 p) (comb A_nL2 id A_f2 q)) := by
  have pV (q) : Par (A_par q) (ml V (U q)) := (V_par.ml (U_par q)).cast (by simp)
  have pE (q) : Par (A_par q) (eta q) := by rw [eta_eq hl]; /-> ⊢ Par (A_par q) (∑ k ∈ range A_ne, A_Ec q k • ee (A_par q) k) -/ exact Par.sum fun _ _ => (ev_par _).smul _
  have kk (s t i j) : kin (e s i) (e t j) = _ := ev_kin (ex_pos i) (ex_pos j) s t
  --> kk : ∀ (s t i j : ℕ), (kin (e s i)) (e t j) = if s % 2 = t % 2 then kine s (A_ex i) (A_gx i) (A_gy i) (A_gz i) (A_ex j) (A_gx j) (A_gy j) (A_gz j) else 0
  unfold A_hb; split_ifs with k
  swap
  --> k : ¬A_par p = A_par q
  --> ⊢ 0 = (ov (U p)) ((ml V) (U q)) + cc * (ov (U p)) (U q) + 2 * (ov (U p)) (eta q) - (A_al + A_lim 1) * A_lim 1 / A_al * (kin (U p)) (U q) - 1 / A_dlt 0 * ((ov ((ml V) (U p))) ((ml V) (U q)) - 2 * (ov (comb A_nL id A_f1 p)) ((ml V) (U q)) + (ov (comb A_nL id A_f1 p)) (comb A_nL id A_f1 q)) - 1 / A_dlt 1 * ((ov (eta p)) (eta q) - 2 * (ov (comb A_nL2 id A_f2 p)) (eta q) + (ov (comb A_nL2 id A_f2 p)) (comb A_nL2 id A_f2 q))
  · have z {f g} (a : Par (A_par p) f) (b : Par (A_par q) g) := a.ov b (by rwa [par_mod, par_mod])
    --> z : ∀ {f g : Fn}, Par (A_par p) f → Par (A_par q) g → (ov f) g = 0
    rw [z (U_par p) (pV q), z (U_par p) (U_par q), z (U_par p) (pE q), z (pV p) (pV q), z (pE p) (pE q)]
    --> ⊢ 0 = 0 + cc * 0 + 2 * 0 - … - 1 / A_dlt 0 * (0 - … + …) - 1 / A_dlt 1 * (0 - … + …)
    simp only [z (pV p) (comb_par _ _ _ _), z (pE p) (comb_par _ _ _ _), z (comb_par _ _ _ _) (pV q), z (comb_par _ _ _ _) (pE q), z (comb_par _ _ _ _) (comb_par _ _ _ _)]
    --> ⊢ 0 = … - 1 / A_dlt 0 * (0 - 2 * 0 + 0) - 1 / A_dlt 1 * (0 - 2 * 0 + 0)
    simp only [U, comb, bil_sum, kk, par_mod, if_neg k]; /-> ⊢ 0 = 0 + cc * 0 + 2 * 0 - (A_al + A_lim 1) * A_lim 1 / A_al * ∑ x ∈ range A_nU, ∑ x_1 ∈ range A_nU, A_Uc p x * 0 * A_Uc q x_1 - 1 / A_dlt 0 * (0 - 2 * 0 + 0) - 1 / A_dlt 1 * (0 - 2 * 0 + 0) -/ simp
  --> k : A_par p = A_par q  ⊢ (long)
  have ov3 (v f g) : ov f (ml v g) = ov v (ml f g) := by rw [ov_comm, ov_ml, ml_comm]
  have a1 (i) : A_VU q i = ov (e (A_par p) i) (ml V (U q)) := by
    simp only [k, U, comb, A_VU]; lin; refine sc fun j hj => ?_
    --> j : ℕ;  hj : j < A_nU
    --> ⊢ A_Uc q j * A_Ve (A_par q) j (A_nU + i) = A_Uc q j * (ov (e (A_par q) i)) ((ml V) (e (A_par q) (A_ui j)))
    rw [Ve_eq hp h _ (by omega), ov3 V]; /-> ⊢ A_Uc q j * (ov (VW (A_vw (A_nU + i)))) ((ml (e (A_par q) (A_vi (A_nU + i)))) (e (A_par q) (A_ui j))) = A_Uc q j * (ov V) ((ml (e (A_par q) i)) (e (A_par q) (A_ui j))) -/ simp [A_vw, A_vi, VW]
  have a2 (i) : A_EO q i = ov (e (A_par p) i) (eta q) := by
    rw [eta_eq hl, bil_r, k]; /-> ⊢ A_EO q i = ∑ i_1 ∈ range A_ne, A_Ec q i_1 * (ov (e (A_par q) i)) (ee (A_par q) i_1) -/ exact sc fun j _ => congrArg _ (ev_ov (ex_pos _) (pr_pos ..) _).symm
  have a3 : ∑ i ∈ range A_nU, A_Uc p i * A_V2U q i = ov (ml V (U p)) (ml V (U q)) := by
    rw [show ov (ml V (U p)) (ml V (U q)) = ov (U p) (ml (ml V V) (U q)) by simp only [ov_def, ml_f]; congr 1; ext; /-> x✝ : Space  ⊢ V.f x✝ * (U p).f x✝ * (V.f x✝ * (U q).f x✝) = (U p).f x✝ * (V.f x✝ * V.f x✝ * (U q).f x✝) -/ ring]
    --> ⊢ ∑ i ∈ range A_nU, A_Uc p i * A_V2U q i = (ov (U p)) ((ml ((ml V) V)) (U q))
    rw [U, comb, bil_l]; refine sc fun i hi => ?_; congr 1
    --> i : ℕ;  hi : i < A_nU
    --> ⊢ A_V2U q i = (ov (e (A_par p) (A_ui i))) ((ml ((ml V) V)) (comb A_nU A_ui A_Uc q))
    simp only [k, comb, A_V2U]; lin; refine sc fun j hj => ?_
    --> j : ℕ;  hj : j < A_nU
    --> ⊢ A_Uc q j * A_Ve (A_par q) (min j i) (max j i) = A_Uc q j * (ov (e (A_par q) (A_ui i))) ((ml ((ml V) V)) (e (A_par q) (A_ui j)))
    rw [Ve_eq hp h _ min_le_max, ov3 (ml V V)]; /-> ⊢ A_Uc q j * (ov (VW (A_vw (max j i)))) ((ml (e (A_par q) (A_vi (max j i)))) (e (A_par q) (A_ui (min j i)))) = A_Uc q j * (ov ((ml V) V)) ((ml (e (A_par q) (A_ui i))) (e (A_par q) (A_ui j))) -/ rcases le_total i j with l | l <;> simp [A_vw, A_vi, VW, l, hi, hj, ml_comm (e _ (A_ui j))]
  have a4 : ∑ i ∈ range A_nU, A_Uc p i * A_TU q i = kin (U p) (U q) := by
    simp only [U, comb]; rw [bil_l]; simp only [bil_r, kk, k, if_true]; /-> ⊢ … = ∑ x ∈ range A_nU, A_Uc p x * ∑ x_1 ∈ range A_nU, A_Uc q x_1 * kine (A_par q) (A_ex (A_ui x)) (A_gx (A_ui x)) (A_gy (A_ui x)) (A_gz (A_ui x)) (A_ex (A_ui x_1)) (A_gx (A_ui x_1)) (A_gy (A_ui x_1)) (A_gz (A_ui x_1)) -/ rfl
  have a5 (n c) : ov (comb n id c p) (comb n id c q) = _ :=
    Eq.trans (by simp only [comb, k, id]) (bil_tri ov ov_comm n (e (A_par q)) (A_SL (A_par q)) (fun _ _ _ _ => SL_eq ..) (c p) (c q))
  --> a5 : ∀ (n : ℕ) (c : ℕ → ℕ → ℝ), (ov (comb n id c p)) (comb n id c q) = ∑ i ∈ range n, c p i * (A_SL (A_par q) i i * c q i / 2 + ∑ j ∈ range i, A_SL (A_par q) i j * c q j) + ∑ i ∈ range n, c q i * (A_SL (A_par q) i i * c p i / 2 + ∑ j ∈ range i, A_SL (A_par q) i j * c p j)
  --> ⊢ (long)
  have a6 := bil_tri ov ov_comm A_ne (ee (A_par q)) (A_ES (A_par q)) (fun i _ j hj => (if_pos hj).trans (ev_ov (pr_pos ..) (pr_pos ..) _).symm) (A_Ec p) (A_Ec q)
  --> a6 : (ov (∑ i ∈ range A_ne, A_Ec p i • ee (A_par q) i)) (∑ i ∈ range A_ne, A_Ec q i • ee (A_par q) i) = ∑ i ∈ range A_ne, A_Ec p i * (A_ES (A_par q) i i * A_Ec q i / 2 + ∑ j ∈ range i, A_ES (A_par q) i j * A_Ec q j) + ∑ i ∈ range A_ne, A_Ec q i * (A_ES (A_par q) i i * A_Ec p i / 2 + ∑ j ∈ range i, A_ES (A_par q) i j * A_Ec p j)
  --> ⊢ (long)
  have a7 : ov (eta p) (eta q) = _ := Eq.trans (by rw [eta_eq hl, eta_eq hl, k]) a6
  --> a7 : (ov (eta p)) (eta q) = ∑ i ∈ range A_ne, A_Ec p i * (A_ES (A_par q) i i * A_Ec q i / 2 + ∑ j ∈ range i, A_ES (A_par q) i j * A_Ec q j) + ∑ i ∈ range A_ne, A_Ec q i * (A_ES (A_par q) i i * A_Ec p i / 2 + ∑ j ∈ range i, A_ES (A_par q) i j * A_Ec p j)
  --> ⊢ (long)
  rw [a3, a4, a5, a5, a7]
  have b (n ix c f) : ov (comb n ix c p) f = ∑ i ∈ range n, c p i * ov (e (A_par q) (ix i)) f := by rw [comb, bil_l, k]
  have b' (f) : ov (U p) f = _ := b ..
  --> b' : ∀ (f : Fn), (ov (U p)) f = ∑ i ∈ range A_nU, A_Uc p i * (ov (e (A_par q) (A_ui i))) f  ⊢ (long)
  simp only [b, b', a1, a2, Ah_eq, A_Sf1, A_Sf2, A_ESc, k, id, cc]; ring

omit hl hp in
theorem Gr_eq {s I J} (hs : s < 2) (hJ : J < A_nE + A_My) :
    A_Gr s I J = inter CK (rho s I) (rho s J) + 2 * inter CK (lam s I) (rho s J) + inter CK (lam s I) (lam s J) := by
  have a (i) : A_Ge s i J = inter CK (e s i) (rho s J) := by
    unfold A_Ge rho A_Gf; split_ifs with k l
    --> k : J < A_nE  ⊢ A_GL s i (A_ei J) = ((inter CK) (e s i)) (e s (A_ei J))
    · exact GL_eq ..
    --> k : ¬J < A_nE;  l : s = A_par (J - A_nE)
    --> ⊢ ∑ j ∈ range A_nL, A_fc s (J - A_nE) j * A_GL s i j = ((inter CK) (e s i)) (∑ i ∈ range A_nL, A_fc s (J - A_nE) i • e s i)
    · simp only [bil_r, GL_eq]
    --> k : ¬J < A_nE;  l : ¬s = A_par (J - A_nE)
    --> ⊢ 0 = ((inter CK) (e s i)) (∑ i ∈ range A_nL, A_fc s (J - A_nE) i • e s i)
    · rw [bil_r, sum_eq_zero fun j hj => by rw [(h.2.1 s hs (J - A_nE) (by omega)).resolve_left l j (mem_range.1 hj), zero_mul]]
  rw [A_Gr, add_assoc]; congr 1
  --> ⊢ (if I < A_nE then A_Ge s (A_ei I) J else ∑ i ∈ range A_nL, A_fc s (I - A_nE) i * A_Ge s i J) = ((inter CK) (rho s I)) (rho s J)
  · rw [rho.eq_1 s I]; /-> ⊢ … = ((inter CK) (if I < A_nE then e s (A_ei I) else ∑ i ∈ range A_nL, A_fc s (I - A_nE) i • e s i)) (rho s J) -/ split_ifs <;> simp only [a, bil_l]
  --> ⊢ (∑ p ∈ range A_My, if s = A_par p then A_La I p * A_Gh J p else 0) = … + ((inter CK) (lam s I)) (lam s J)
  · rw [lam.eq_1 s I, bil_l, bil_l, mul_sum, ← sum_add_distrib]; refine sc fun p _ => ?_
    --> p : ℕ;  x✝ : p < A_My
    --> ⊢ (if s = A_par p then A_La I p * A_Gh J p else 0) = 2 * (A_lam s I p * ((inter CK) (ff p)) (rho s J)) + A_lam s I p * ((inter CK) (ff p)) (lam s J)
    rw [A_lam]; split_ifs with k
    swap; /-> k : ¬s = A_par p  ⊢ 0 = 2 * (0 * ((inter CK) (ff p)) (rho s J)) + 0 * ((inter CK) (ff p)) (lam s J) -/ simp
    --> k : s = A_par p
    --> ⊢ A_La I p * A_Gh J p = 2 * (A_La I p * ((inter CK) (ff p)) (rho s J)) + A_La I p * ((inter CK) (ff p)) (lam s J)
    have b : A_Gp J p = inter CK (ff p) (rho s J) := by simp only [A_Gp, ff, comb, bil_l, ← k, a, id]
    have c : ∑ q ∈ range A_My, A_lam s J q * A_Gpp p q = inter CK (ff p) (lam s J) := by
      rw [lam, bil_r]; refine sc fun q _ => ?_; unfold A_lam; split_ifs with l
      --> q : ℕ;  x✝ : q < A_My;  l : s = A_par q
      --> ⊢ A_La J q * A_Gpp p q = A_La J q * ((inter CK) (ff p)) (ff q)
      · rw [ff.eq_1 p, bil_l]; /-> ⊢ A_La J q * A_Gpp p q = A_La J q * ∑ i ∈ range (A_pn p), A_pc p i * ((inter CK) (e (A_par p) (A_px p i))) (ff q) -/ simp only [ff, bil_r, A_Gpp, A_Gx, GL_eq, ← k, ← l]
      --> q : ℕ;  x✝ : q < A_My;  l : ¬s = A_par q  ⊢ 0 * A_Gpp p q = 0 * ((inter CK) (ff p)) (ff q)
      · simp
    rw [A_Gh, ← k, b, c]; /-> ⊢ A_La I p * (2 * ((inter CK) (ff p)) (rho s J) + ((inter CK) (ff p)) (lam s J)) = … -/ ring

theorem one_body0 (hk : Kern.Facts) (hM : A_M0 ≤ A_My) (u : Fn) (τ : ℕ → ℕ → ℝ) :
    -(cc + 19 * ninf) * ov u u + quad A_My (fun p q => A_hb p q - A_HH 0 p q - A_HH 1 p q - 2 * A_hm p q) (fun p => ov (ff p) u) +
      ∑ s ∈ range 2, (2 * ∑ i ∈ range A_nT, τ s i * ov (ll s i) u - quad A_nT (A_K s) (τ s)) -
      2 * ∑ p ∈ range A_My, ov (ff p) u * ov (eta p) u -
      2 * ∑ s ∈ range 2, ∑ a ∈ range A_nT, ∑ p ∈ range A_M0, A_mf s p a * (ov (ll s a) u * ov (ff p) u) ≤
    kin u u + (∫ x, St.vn geometryA x * u.f x ^ 2) + ov J (ml u u) := by
  obtain ⟨y, hy⟩ : ∃ y : ℕ → ℝ, ∀ p, ov (ff p) u = y p := ⟨_, fun _ => rfl⟩
  obtain ⟨X, hX⟩ : ∃ X, ∑ p ∈ range A_My, y p • U p = X := ⟨_, rfl⟩
  obtain ⟨N, hN⟩ : ∃ X, ∑ p ∈ range A_My, y p • eta p = X := ⟨_, rfl⟩
  obtain ⟨F, hF⟩ : ∃ X, ∑ p ∈ range A_My, y p • comb A_nL id A_f1 p = X := ⟨_, rfl⟩
  obtain ⟨G, hG⟩ : ∃ X, ∑ p ∈ range A_My, y p • comb A_nL2 id A_f2 p = X := ⟨_, rfl⟩
  obtain ⟨v, hv⟩ : ∃ v, u = v + X := ⟨u - X, by abel⟩
  have hVX : ∑ p ∈ range A_My, y p • ml V (U p) = ml V X := by rw [← hX]; /-> ⊢ ∑ p ∈ range A_My, y p • (ml V) (U p) = (ml V) (∑ p ∈ range A_My, y p • U p) -/ lin
  have qb (n) (B : Bil Fn) (f g : ℕ → Fn) (x : ℕ → ℝ) : quad n (fun p q => B (f p) (g q)) x = B (∑ p ∈ range n, x p • f p) (∑ p ∈ range n, x p • g p) :=
    (bil_sum ..).symm
  have hz (s i) : ov (ll s i) u + ∑ q ∈ range A_My, (A_Ay s i q - A_Au s i q) * y q = ov (e s i) v := by
    rw [eq_sub_of_add_eq hv.symm, ← hX, ll_eq h.2.2.2.2.1.1]; lin; simp only [hy, A_eq, sub_mul, sum_sub_distrib, mul_comm (y _)]; /-> ⊢ (ov (e s i)) u - ∑ x ∈ range A_My, A_Ay s i x * y x + (∑ x ∈ range A_My, A_Ay s i x * y x - ∑ x ∈ range A_My, (ov (e s i)) (U x) * y x) = (ov (e s i)) u - ∑ x ∈ range A_My, (ov (e s i)) (U x) * y x -/ ring
  have hα := h.1.1
  --> hα : 0 < A_al
  let d (k : ℕ) : ℝ := A_cP k / p32 (cpi / A_ex (A_oP + k))
  let x (s I : ℕ) : ℝ := if I < A_nP then d I * ov (e s (A_oP + I)) v else if I < A_nE then τ s (I - A_nP) else y (I - A_nE)
  have s3 (f : ℕ → ℝ) : ∑ I ∈ range (A_nE + A_My), f I = ∑ I ∈ range A_nP, f I + ∑ I ∈ range A_nT, f (A_nP + I) + ∑ I ∈ range A_My, f (A_nE + I) := by
    rw [sum_range_add, A_nE, sum_range_add]
  have l1 (I) (k : I < A_nP) : I < A_nE := by unfold A_nE; /-> ⊢ I < A_nP + A_nT -/ omega
  have l2 (I) (k : I < A_nT) : A_nP + I < A_nE := by unfold A_nE; /-> ⊢ A_nP + I < A_nP + A_nT -/ omega
  have l3 (I) : ¬ A_nE + I < A_nP := by unfold A_nE; /-> ⊢ ¬A_nP + A_nT + I < A_nP -/ omega
  have l4 (a I : ℕ) : ¬ a + I < a := by omega
  have m2 (I) (k : I ∈ range A_nT) : A_nP + I < A_nE := l2 I (mr k)
  have m1 (I) (k : I ∈ range A_nP) : I < A_nE := l1 I (mr k)
  have key (s) (hs : s < 2) : ∃ ρ, Par s ρ ∧ ∑ k ∈ range A_nP, d k * ov (e s (A_oP + k)) v ^ 2 +
      (2 * ∑ i ∈ range A_nT, τ s i * ov (ll s i) u - quad A_nT (A_K s) (τ s)) - quad A_My (A_HH s) y +
      2 * ∑ p ∈ range A_My, y p * ∑ i ∈ range A_nL, A_fc s p i * ov (e s i) v ≤
      2 * ov ρ (u + (A_lim 1 / A_al) • X) - 1 / (2 * Real.pi * A_al) * inter CK ρ ρ := by
    refine ⟨∑ I ∈ range (A_nE + A_My), x s I • rho s I + ∑ I ∈ range (A_nE + A_My), x s I • lam s I, ?_, ?_⟩
    --> ⊢ Par s (∑ I ∈ range (A_nE + A_My), x s I • rho s I + ∑ I ∈ range (A_nE + A_My), x s I • lam s I)
    · refine (Par.sum fun I _ => Par.smul ?_ _).add (Par.sum fun I _ => Par.smul (Par.sum fun p _ => ?_) _)
      --> I : ℕ;  x✝ : I ∈ range (A_nE + A_My)  ⊢ Par s (rho s I)
      · unfold rho; split_ifs; /-> h✝ : I < A_nE  ⊢ Par s (e s (A_ei I)) -/ exacts [e_par _ _, Par.sum fun _ _ => (e_par _ _).smul _]
      --> I : ℕ;  x✝¹ : I ∈ range (A_nE + A_My);  p : ℕ;  x✝ : p ∈ range A_My  ⊢ Par s (A_lam s I p • ff p)
      · unfold A_lam; split_ifs with k
        --> k : s = A_par p  ⊢ Par s (A_La I p • ff p)
        · rw [k]; /-> ⊢ Par (A_par p) (A_La I p • ff p) -/ exact (ff_par p).smul _
        --> k : ¬s = A_par p  ⊢ Par s (0 • ff p)
        · intro x; /-> x : Space  ⊢ (0 • ff p).f (mir x) = sg s * (0 • ff p).f x -/ simp
    --> ⊢ … ≤ 2 * (ov (∑ I ∈ range (A_nE + A_My), x s I • rho s I + ∑ I ∈ range (A_nE + A_My), x s I • lam s I)) (u + (A_lim 1 / A_al) • X) - 1 / (2 * Real.pi * A_al) * ((inter CK) (∑ I ∈ range (A_nE + A_My), x s I • rho s I + ∑ I ∈ range (A_nE + A_My), x s I • lam s I)) (∑ I ∈ range (A_nE + A_My), x s I • rho s I + ∑ I ∈ range (A_nE + A_My), x s I • lam s I)
    have P : 0 ≤ quad _ _ (x s) := h.2.2.1 s hs (x s)
    --> P : 0 ≤ quad (A_nE + A_My) (fun I J => (A_Dg s I J + 2 * if J < A_nE then 0 else A_Xq s I (J - A_nE)) - 1 / (2 * cpi * A_al) * A_Gr s I J) (x s)
    rw [quad_sub, quad_add, quad_mul, quad_mul] at P
    --> P : 0 ≤ quad (A_nE + A_My) (A_Dg s) (x s) + 2 * quad (A_nE + A_My) (fun I J => …) (x s) - 1 / (2 * cpi * A_al) * quad (A_nE + A_My) (A_Gr s) (x s)
    have g : quad (A_nE + A_My) (A_Gr s) (x s) = quad (A_nE + A_My) (fun I J => inter CK (rho s I) (rho s J) + 2 * inter CK (lam s I) (rho s J) +
      inter CK (lam s I) (lam s J)) (x s) := sc fun I _ => sc fun J hJ => by rw [Gr_eq h hs hJ]
    rw [quad_add, quad_add, quad_mul, qb, qb, qb] at g
    --> g : quad (A_nE + A_My) (A_Gr s) (x s) = ((inter CK) (∑ p ∈ range (A_nE + A_My), x s p • rho s p)) (∑ p ∈ range (A_nE + A_My), x s p • rho s p) + 2 * ((inter CK) (∑ p ∈ range (A_nE + A_My), x s p • lam s p)) (∑ p ∈ range (A_nE + A_My), x s p • rho s p) + ((inter CK) (∑ p ∈ range (A_nE + A_My), x s p • lam s p)) (∑ p ∈ range (A_nE + A_My), x s p • lam s p)
    have dg : quad (A_nE + A_My) (A_Dg s) (x s) = ∑ k ∈ range A_nP, d k * ov (e s (A_oP + k)) v ^ 2 + quad A_nT (A_K s) (τ s) + quad A_My (A_HH s) y := by
      simp only [quad_mv, s3]; congr 1; congr 1
      --> ⊢ ∑ I ∈ range A_nP, x s I * (∑ j ∈ range A_nP, A_Dg s I j * x s j + ∑ I_1 ∈ range A_nT, A_Dg s I (A_nP + I_1) * x s (A_nP + I_1) + ∑ I_1 ∈ range A_My, A_Dg s I (A_nE + I_1) * x s (A_nE + I_1)) = …
      · refine sc fun I hI => ?_
        --> I : ℕ;  hI : I < A_nP  ⊢ … = d I * (ov (e s (A_oP + I))) v ^ 2
        simp +contextual only [A_Dg, hI, true_or, if_true, ite_mul, zero_mul, sum_ite_eq, mem_range, fun j => show I ≠ A_nP + j by omega,
          fun j => show I ≠ A_nE + j by have := l1 I hI; omega, if_false, sum_const_zero, add_zero, x]
        --> ⊢ d I * (ov (e s (A_oP + I))) v * (1 / (A_cP I / p32 (cpi / A_ex (A_oP + I))) * (d I * (ov (e s (A_oP + I))) v)) = d I * (ov (e s (A_oP + I))) v ^ 2
        show _ * (1 / d I * _) = _; by_cases z : d I = 0; simp [z]; /-> z : ¬d I = 0  ⊢ d I * (ov (e s (A_oP + I))) v * (1 / d I * (d I * (ov (e s (A_oP + I))) v)) = d I * (ov (e s (A_oP + I))) v ^ 2 -/ field_simp
      --> ⊢ ∑ I ∈ range A_nT, x s (A_nP + I) * (∑ j ∈ range A_nP, A_Dg s (A_nP + I) j * x s j + ∑ I_1 ∈ range A_nT, A_Dg s (A_nP + I) (A_nP + I_1) * x s (A_nP + I_1) + ∑ I_1 ∈ range A_My, A_Dg s (A_nP + I) (A_nE + I_1) * x s (A_nE + I_1)) = ∑ i ∈ range A_nT, τ s i * ∑ j ∈ range A_nT, A_K s i j * τ s j
      · refine sc fun I hI => ?_
        --> I : ℕ;  hI : I < A_nT  ⊢ … = τ s I * ∑ j ∈ range A_nT, A_K s I j * τ s j
        rw [sum_eq_zero (s := range A_nP) fun j hj => by
          --> j : ℕ;  hj : j ∈ range A_nP  ⊢ A_Dg s (A_nP + I) j * x s j = 0
          have := mr hj; have := l1 j this; /-> this✝ : j < A_nP;  this : j < A_nE -/ rw [A_Dg, if_pos (by omega), if_neg (by omega), zero_mul]]
        --> ⊢ x s (A_nP + I) * (0 + … + …) = …
        simp +contextual only [A_Dg, x, m2, l3, l4, l2 I hI, or_self, if_true, if_false, Nat.add_sub_cancel_left, zero_mul, sum_const_zero, add_zero, zero_add]
      --> ⊢ ∑ I ∈ range A_My, x s (A_nE + I) * (∑ j ∈ range A_nP, A_Dg s (A_nE + I) j * x s j + ∑ I_1 ∈ range A_nT, A_Dg s (A_nE + I) (A_nP + I_1) * x s (A_nP + I_1) + ∑ I_1 ∈ range A_My, A_Dg s (A_nE + I) (A_nE + I_1) * x s (A_nE + I_1)) = ∑ i ∈ range A_My, y i * ∑ j ∈ range A_My, A_HH s i j * y j
      · refine sc fun I hI => ?_
        --> I : ℕ;  hI : I < A_My  ⊢ … = y I * ∑ j ∈ range A_My, A_HH s I j * y j
        rw [sum_eq_zero (s := range A_nP) fun j hj => by
          --> j : ℕ;  hj : j ∈ range A_nP  ⊢ A_Dg s (A_nE + I) j * x s j = 0
          have := mr hj; have := l1 j this; rw [A_Dg, if_pos (by omega), if_neg (by omega), zero_mul]]
        --> ⊢ x s (A_nE + I) * (0 + … + …) = …
        simp +contextual only [A_Dg, x, m2, l3, l4, or_self, if_true, if_false, Nat.add_sub_cancel_left, zero_mul, sum_const_zero, add_zero, zero_add]
    have xq (I) : ov (rho s I + lam s I) (u + (A_lim 1 / A_al) • X) = (if I < A_nP then ov (rho s I) v else if I < A_nE then ov (ll s (I - A_nP)) u else ov (rho s I) v) + ∑ q ∈ range A_My, A_Xq s I q * y q := by
      obtain ⟨D, hD⟩ : ∃ D : ℕ → ℝ, ∀ q, (if I < A_nP then 0 else if I < A_nE then A_Ay s (I - A_nP) q - A_Au s (I - A_nP) q else 0) = D q := ⟨_, fun _ => rfl⟩
      have z : (if I < A_nP then ov (rho s I) v else if I < A_nE then ov (ll s (I - A_nP)) u else ov (rho s I) v) = ov (rho s I) v - ∑ q ∈ range A_My, D q * y q := by
        simp only [← hD]; split_ifs with k l
        --> k : I < A_nP  ⊢ (ov (rho s I)) v = (ov (rho s I)) v - ∑ x ∈ range A_My, 0 * y x
        · simp
        --> k : ¬I < A_nP;  l : I < A_nE
        --> ⊢ (ov (ll s (I - A_nP))) u = (ov (rho s I)) v - ∑ x ∈ range A_My, (A_Ay s (I - A_nP) x - A_Au s (I - A_nP) x) * y x
        · rw [rho, if_pos l, A_ei, if_neg k, ← hz]; /-> ⊢ (ov (ll s (I - A_nP))) u = (ov (ll s (I - A_nP))) u + ∑ q ∈ range A_My, (A_Ay s (I - A_nP) q - A_Au s (I - A_nP) q) * y q - … -/ ring
        --> k : ¬I < A_nP;  l : ¬I < A_nE  ⊢ (ov (rho s I)) v = (ov (rho s I)) v - ∑ x ∈ range A_My, 0 * y x
        · simp
      rw [z]
      --> ⊢ … = (ov (rho s I)) v - ∑ q ∈ range A_My, D q * y q + ∑ q ∈ range A_My, A_Xq s I q * y q
      have a (q) : A_Xq s I q = D q + A_lam s I q + (1 + A_lim 1 / A_al) * ov (rho s I) (U q) + A_lim 1 / A_al * ov (lam s I) (U q) := by
        unfold A_Xq rho lam; rw [hD]; /-> ⊢ (D q + A_lam s I q + (1 + A_lim 1 / A_al) * if I < A_nE then A_Au s (A_ei I) q else ∑ i ∈ range A_nL, A_fc s (I - A_nE) i * A_Au s i q) + A_lim 1 / A_al * ∑ p ∈ range A_My, A_lam s I p * A_pU p q = D q + A_lam s I q + (1 + A_lim 1 / A_al) * (ov (if I < A_nE then e s (A_ei I) else ∑ i ∈ range A_nL, A_fc s (I - A_nE) i • e s i)) (U q) + A_lim 1 / A_al * (ov (∑ p ∈ range A_My, A_lam s I p • ff p)) (U q) -/ split_ifs <;> simp only [bil_l, A_pU, A_eq, ff, comb, id]
      have b (f) : ov f X = ∑ q ∈ range A_My, ov f (U q) * y q := by rw [← hX, bil_r]; /-> ⊢ ∑ i ∈ range A_My, y i * (ov f) (U i) = ∑ q ∈ range A_My, (ov f) (U q) * y q -/ simp only [mul_comm]
      have c : ov (lam s I) u = ∑ q ∈ range A_My, A_lam s I q * y q := by simp only [lam, bil_l, hy]
      simp only [a, add_mul _ _ (y _), mul_assoc, sum_add_distrib, ← mul_sum, ← b, ← c]; rw [hv]; lin; /-> ⊢ (ov (rho s I)) v + (ov (lam s I)) v + ((ov (rho s I)) X + (ov (lam s I)) X) + A_lim 1 / A_al * ((ov (rho s I)) X + (ov (lam s I)) X) = … + (∑ q ∈ range A_My, D q * y q + ((ov (lam s I)) v + (ov (lam s I)) X) + (1 + A_lim 1 / A_al) * (ov (rho s I)) X + A_lim 1 / A_al * (ov (lam s I)) X) -/ ring
    have xs : ov (∑ I ∈ range (A_nE + A_My), x s I • rho s I + ∑ I ∈ range (A_nE + A_My), x s I • lam s I) (u + (A_lim 1 / A_al) • X) =
        (∑ k ∈ range A_nP, d k * ov (e s (A_oP + k)) v ^ 2 + ∑ i ∈ range A_nT, τ s i * ov (ll s i) u +
          ∑ p ∈ range A_My, y p * ∑ i ∈ range A_nL, A_fc s p i * ov (e s i) v) +
        quad (A_nE + A_My) (fun I J => if J < A_nE then 0 else A_Xq s I (J - A_nE)) (x s) := by
      rw [← sum_add_distrib]; simp only [← smul_add]; rw [bil_l]; simp only [xq, mul_add]; rw [sum_add_distrib, s3, quad_mv]; congr 1
      · refine congrArg₂ _ (congrArg₂ _ (sc fun I hI => ?_) (sc fun I hI => ?_)) (sc fun I hI => ?_)
        --> I : ℕ;  hI : I < A_nP
        --> ⊢ (x s I * if I < A_nP then (ov (rho s I)) v else if I < A_nE then (ov (ll s (I - A_nP))) u else (ov (rho s I)) v) = d I * (ov (e s (A_oP + I))) v ^ 2
        · simp only [x, rho, A_ei, hI, l1 I hI, if_true]; /-> ⊢ d I * (ov (e s (A_oP + I))) v * (ov (e s (A_oP + I))) v = d I * (ov (e s (A_oP + I))) v ^ 2 -/ ring
        --> I : ℕ;  hI : I < A_nT
        --> ⊢ (x s (A_nP + I) * if A_nP + I < A_nP then (ov (rho s (A_nP + I))) v else if A_nP + I < A_nE then (ov (ll s (A_nP + I - A_nP))) u else (ov (rho s (A_nP + I))) v) = τ s I * (ov (ll s I)) u
        · simp only [x, l2 I hI, l4, if_true, if_false, Nat.add_sub_cancel_left]
        --> I : ℕ;  hI : I < A_My
        --> ⊢ (x s (A_nE + I) * if A_nE + I < A_nP then (ov (rho s (A_nE + I))) v else if A_nE + I < A_nE then (ov (ll s (A_nE + I - A_nP))) u else (ov (rho s (A_nE + I))) v) = y I * ∑ i ∈ range A_nL, A_fc s I i * (ov (e s i)) v
        · simp only [x, rho, l3, l4, if_false, Nat.add_sub_cancel_left, bil_l]
      --> ⊢ ∑ x_1 ∈ range (A_nE + A_My), x s x_1 * ∑ q ∈ range A_My, A_Xq s x_1 q * y q = ∑ i ∈ range (A_nE + A_My), x s i * ∑ j ∈ range (A_nE + A_My), (if j < A_nE then 0 else A_Xq s i (j - A_nE)) * x s j
      · p1; rw [sum_range_add]
        --> x✝ : x✝¹ < A_nE + A_My
        --> ⊢ x s x✝¹ * ∑ q ∈ range A_My, A_Xq s x✝¹ q * y q = x s x✝¹ * (∑ x_1 ∈ range A_nE, (if x_1 < A_nE then 0 else A_Xq s x✝¹ (x_1 - A_nE)) * x s x_1 + ∑ x_1 ∈ range A_My, (if A_nE + x_1 < A_nE then 0 else A_Xq s x✝¹ (A_nE + x_1 - A_nE)) * x s (A_nE + x_1))
        simp +contextual only [x, mr, l3, l4, if_true, if_false, Nat.add_sub_cancel_left, zero_mul, sum_const_zero, zero_add]
    rw [xs]; rw [g, dg, cpi] at P
    --> ⊢ … ≤ 2 * (∑ k ∈ range A_nP, d k * (ov (e s (A_oP + k))) v ^ 2 + ∑ i ∈ range A_nT, τ s i * (ov (ll s i)) u + ∑ p ∈ range A_My, y p * ∑ i ∈ range A_nL, A_fc s p i * (ov (e s i)) v + quad (A_nE + A_My) (fun I J => if J < A_nE then 0 else A_Xq s I (J - A_nE)) (x s)) - …
    generalize ∑ I ∈ range (A_nE + A_My), x s I • rho s I = a at P ⊢; generalize ∑ I ∈ range (A_nE + A_My), x s I • lam s I = b at P ⊢
    --> a b : Fn
    --> P : 0 ≤ ∑ k ∈ range A_nP, d k * (ov (e s (A_oP + k))) v ^ 2 + quad A_nT (A_K s) (τ s) + quad A_My (A_HH s) y + … - 1 / (2 * Real.pi * A_al) * (((inter CK) a) a + 2 * ((inter CK) b) a + ((inter CK) b) b)
    --> ⊢ … ≤ … - 1 / (2 * Real.pi * A_al) * ((inter CK) (a + b)) (a + b)
    simp only [map_add, LinearMap.add_apply, inter_comm CK a b]; /-> ⊢ … ≤ … - 1 / (2 * Real.pi * A_al) * (((inter CK) a) a + ((inter CK) b) a + (((inter CK) b) a + ((inter CK) b) b)) -/ linarith
  obtain ⟨ρ0, q0, k0⟩ := key 0 two_pos; obtain ⟨ρ1, q1, k1⟩ := key 1 one_lt_two
  --> ρ0 : Fn;  q0 : Par 0 ρ0
  --> k0 : ∑ k ∈ range A_nP, d k * (ov (e 0 (A_oP + k))) v ^ 2 + (2 * ∑ i ∈ range A_nT, τ 0 i * (ov (ll 0 i)) u - quad A_nT (A_K 0) (τ 0)) - quad A_My (A_HH 0) y + 2 * ∑ p ∈ range A_My, y p * ∑ i ∈ range A_nL, A_fc 0 p i * (ov (e 0 i)) v ≤ 2 * (ov ρ0) (u + (A_lim 1 / A_al) • X) - 1 / (2 * Real.pi * A_al) * ((inter CK) ρ0) ρ0
  --> ρ1 : Fn;  q1 : Par 1 ρ1
  --> k1 : ∑ k ∈ range A_nP, d k * (ov (e 1 (A_oP + k))) v ^ 2 + (2 * ∑ i ∈ range A_nT, τ 1 i * (ov (ll 1 i)) u - quad A_nT (A_K 1) (τ 1)) - quad A_My (A_HH 1) y + 2 * ∑ p ∈ range A_My, y p * ∑ i ∈ range A_nL, A_fc 1 p i * (ov (e 1 i)) v ≤ 2 * (ov ρ1) (u + (A_lim 1 / A_al) • X) - 1 / (2 * Real.pi * A_al) * ((inter CK) ρ1) ρ1
  have fs : ∑ s ∈ range 2, (∑ p ∈ range A_My, y p * ∑ i ∈ range A_nL, A_fc s p i * ov (e s i) v +
      ∑ a ∈ range A_nT, ∑ p ∈ range A_M0, A_mf s p a * (ov (e s a) v * y p)) = -(ov F v + ov G v + cc * ov X v) := by
    simp only [sum_comm (s := range A_nT)]; simp only [← sum_cut hM, ← sum_add_distrib]
    --> ⊢ ∑ x ∈ range 2, ∑ x_1 ∈ range A_My, (y x_1 * ∑ i ∈ range A_nL, A_fc x x_1 i * (ov (e x i)) v + if x_1 < A_M0 then ∑ x_2 ∈ range A_nT, A_mf x x_1 x_2 * ((ov (e x x_2)) v * y x_1) else 0) = …
    rw [← hF, ← hG, ← hX, bil_l, bil_l, bil_l, mul_sum, ← sum_add_distrib, ← sum_add_distrib, ← sum_neg_distrib]
    --> ⊢ … = ∑ x ∈ range A_My, -(y x * (ov (comb A_nL id A_f1 x)) v + y x * (ov (comb A_nL2 id A_f2 x)) v + cc * (y x * (ov (U x)) v))
    refine pull2.trans (sc fun p _ => ?_)
    --> p : ℕ;  x✝ : p < A_My
    --> ⊢ ∑ a ∈ range 2, (y p * ∑ i ∈ range A_nL, A_fc a p i * (ov (e a i)) v + if p < A_M0 then ∑ x ∈ range A_nT, A_mf a p x * ((ov (e a x)) v * y p) else 0) = -(y p * (ov (comb A_nL id A_f1 p)) v + y p * (ov (comb A_nL2 id A_f2 p)) v + cc * (y p * (ov (U p)) v))
    have hU : ov (U p) v = ∑ i ∈ range A_nL, (∑ k ∈ range A_nU, if A_ui k = i then A_Uc p k else 0) * ov (e (A_par p) i) v := by
      rw [U, comb, bil_l]; symm; simp only [sum_mul]; refine pull2.trans (sc fun k hk => ?_)
      --> k : ℕ;  hk : k < A_nU
      --> ⊢ ∑ a ∈ range A_nL, (if A_ui k = a then A_Uc p k else 0) * (ov (e (A_par p) a)) v = A_Uc p k * (ov (e (A_par p) (A_ui k))) v
      simp [(h.1.2.2.2 k hk).trans_le h.1.2.1]
    have e1 (s) : (if p < A_M0 then ∑ a ∈ range A_nT, A_mf s p a * (ov (e s a) v * y p) else 0) =
        ∑ i ∈ range A_nL, (if p < A_M0 then if i < A_nT then A_mf s p i else 0 else 0) * (ov (e s i) v * y p) := by
      split_ifs <;> simp [sum_cut h.1.2.2.1]
    simp only [e1, hU, comb, bil_l]; rw [← sum_cut h.1.2.1]; simp only [sum2, mul_sum _ _ (y p), mul_sum _ _ cc, ← sum_add_distrib, ← sum_neg_distrib]
    refine sc fun i _ => ?_; have := par_lt p; simp only [A_fc, cc, id]
    --> i : ℕ;  x✝ : i < A_nL;  this : A_par p < 2  ⊢ (long)
    by_cases k : i < A_nL2 <;> interval_cases A_par p <;> simp only [k, if_true, if_false, one_ne_zero, zero_ne_one] <;> ring
  have gr := green (ρ0 + ρ1) (u + (A_lim 1 / A_al) • X) hα
  --> gr : 2 * (ov (ρ0 + ρ1)) (u + (A_lim 1 / A_al) • X) ≤ A_al * (kin (u + (A_lim 1 / A_al) • X)) (u + (A_lim 1 / A_al) • X) + ((inter CK) (ρ0 + ρ1)) (ρ0 + ρ1) / (2 * Real.pi * A_al)
  have kw : A_al * kin (u + (A_lim 1 / A_al) • X) (u + (A_lim 1 / A_al) • X) =
      (A_al + A_lim 1) * kin u u - A_lim 1 * kin v v + (A_al + A_lim 1) * A_lim 1 / A_al * kin X X := by
    rw [hv]; lin; rw [kin_comm X v]; field_simp; /-> ⊢ A_al * (A_al * ((kin v) v + (kin v) X) + (kin v) X * A_lim 1 + (A_al * ((kin v) X + (kin X) X) + A_lim 1 * (kin X) X)) + A_lim 1 * (A_al * ((kin v) X + (kin X) X) + A_lim 1 * (kin X) X) = A_al * ((A_al + A_lim 1) * ((kin v) v + (kin v) X + ((kin v) X + (kin X) X)) - (kin v) v * A_lim 1) + A_lim 1 * (kin X) X * (A_al + A_lim 1) -/ ring
  rw [kw] at gr; generalize u + (A_lim 1 / A_al) • X = w at gr k0 k1
  --> w : Fn
  --> gr : 2 * (ov (ρ0 + ρ1)) w ≤ (A_al + A_lim 1) * (kin u) u - A_lim 1 * (kin v) v + (A_al + A_lim 1) * A_lim 1 / A_al * (kin X) X + …
  --> k0 : … ≤ 2 * (ov ρ0) w - …;  k1 : … ≤ 2 * (ov ρ1) w - …
  lin at gr; rw [q0.inter _ q1 (by omega), q1.inter _ q0 (by omega)] at gr
  --> gr : 2 * ((ov ρ0) w + (ov ρ1) w) ≤ … + (((inter CK) ρ0) ρ0 + 0 + (0 + ((inter CK) ρ1) ρ1)) / (2 * Real.pi * A_al)
  have po := poinc hp v; have pl := pot_le hp hk u
  --> po : 0 ≤ (ov V) ((ml v) v) + A_lim 0 * (ov v) v + A_lim 1 * (kin v) v + ∑ p ∈ range 2, ∑ k ∈ range A_nP, A_cP k / p32 (cpi / A_ex (A_oP + k)) * (ov (e p (A_oP + k))) v ^ 2
  --> pl : (ov V) ((ml u) u) - 19 * ninf * (ov u) u - 152 * neps * (kin u) u ≤ (∫ (x : Space), St.vn geometryA x * u.f x ^ 2) + (ov J) ((ml u) u)
  have c1 := (Pos.mk ov_comm ov_nonneg).two (t := A_dlt 0) (posi_pos _) v (F - ml V X)
  --> c1 : 2 * (ov v) (F - (ml V) X) ≤ A_dlt 0 * (ov v) v + (ov (F - (ml V) X)) (F - (ml V) X) / A_dlt 0
  have c2 := (Pos.mk ov_comm ov_nonneg).two (t := A_dlt 1) (posi_pos _) v (G - N)
  --> c2 : 2 * (ov v) (G - N) ≤ A_dlt 1 * (ov v) v + (ov (G - N)) (G - N) / A_dlt 1
  lin at c1 c2
  --> c1 : 2 * ((ov v) F - (ov v) ((ml V) X)) ≤ A_dlt 0 * (ov v) v + ((ov F) F - (ov ((ml V) X)) F - ((ov F) ((ml V) X) - (ov ((ml V) X)) ((ml V) X))) / A_dlt 0
  --> c2 : 2 * ((ov v) G - (ov v) N) ≤ A_dlt 1 * (ov v) v + ((ov G) G - (ov N) G - ((ov G) N - (ov N) N)) / A_dlt 1
  have e1 : ov V (ml u u) = ov V (ml v v) + 2 * ov v (ml V X) + ov X (ml V X) := by
    rw [hv]; lin; rw [ov_comm v, ov_comm X, ov_ml, ov_ml, ml_comm v X]; /-> ⊢ (ov V) ((ml v) v) + (ov V) ((ml X) v) + ((ov V) ((ml X) v) + (ov V) ((ml X) X)) = (ov V) ((ml v) v) + 2 * (ov V) ((ml X) v) + (ov V) ((ml X) X) -/ ring
  have e2 : ov u u = ov v v + 2 * ov X v + ov X X := by rw [hv]; lin; rw [ov_comm v X]; /-> ⊢ (ov v) v + (ov X) v + ((ov X) v + (ov X) X) = (ov v) v + 2 * (ov X) v + (ov X) X -/ ring
  have e3 : ∑ p ∈ range A_My, y p * ov (eta p) u = ov v N + ov X N := by rw [← bil_l, hN, ov_comm, hv]; /-> ⊢ (ov (v + X)) N = (ov v) N + (ov X) N -/ lin
  have e4 : A_al + A_lim 1 = 1 - 152 * neps := by unfold A_al; /-> ⊢ 1 - 152 * neps - A_lim 1 + A_lim 1 = 1 - 152 * neps -/ ring
  have e5 : cc = A_lim 0 + A_dlt 0 + A_dlt 1 := rfl
  have e6 : quad A_My A_hm y = ∑ s ∈ range 2, (∑ a ∈ range A_nT, ∑ p ∈ range A_M0, A_mf s p a * (ov (e s a) v * y p) -
      ∑ a ∈ range A_nT, ∑ p ∈ range A_M0, A_mf s p a * (ov (ll s a) u * y p)) := by
    simp only [quad, A_hm, mul_ite, ite_mul, mul_zero, zero_mul, sum_ite_irrel, sum_const_zero, sum_cut hM, ← sum_sub_distrib, ← hz, add_mul, mul_add,
      add_sub_cancel_left, mul_sum, sum_mul]
    --> ⊢ ∑ i ∈ range A_M0, ∑ x ∈ range A_My, ∑ x_1 ∈ range 2, ∑ i_1 ∈ range A_nT, y i * (A_mf x_1 i i_1 * (A_Ay x_1 i_1 x - A_Au x_1 i_1 x)) * y x = ∑ x ∈ range 2, ∑ x_1 ∈ range A_nT, ∑ x_2 ∈ range A_M0, ∑ i ∈ range A_My, A_mf x x_2 x_1 * ((A_Ay x x_1 i - A_Au x x_1 i) * y i * y x_2)
    p3; p3; p1; p1; /-> x✝⁷ : ℕ;  x✝⁶ : x✝⁷ < 2;  x✝⁵ : ℕ;  x✝⁴ : x✝⁵ < A_nT;  x✝³ : ℕ;  x✝² : x✝³ < A_M0;  x✝¹ : ℕ;  x✝ : x✝¹ < A_My  ⊢ y x✝³ * (A_mf x✝⁷ x✝³ x✝⁵ * (A_Ay x✝⁷ x✝⁵ x✝¹ - A_Au x✝⁷ x✝⁵ x✝¹)) * y x✝¹ = A_mf x✝⁷ x✝³ x✝⁵ * ((A_Ay x✝⁷ x✝⁵ x✝¹ - A_Au x✝⁷ x✝⁵ x✝¹) * y x✝¹ * y x✝³) -/ ring
  simp only [hy, hb_eq hl hp h, quad_sub, quad_add, quad_mul, qb, hX, hN, hF, hG, hVX, e3]
  rw [ov_comm (ml V X) F, ov_comm v F] at c1; rw [ov_comm N G, ov_comm v G] at c2
  --> c1 : 2 * ((ov F) v - (ov v) ((ml V) X)) ≤ A_dlt 0 * (ov v) v + ((ov F) F - (ov F) ((ml V) X) - …) / A_dlt 0
  --> c2 : 2 * ((ov G) v - (ov v) N) ≤ A_dlt 1 * (ov v) v + ((ov G) G - (ov G) N - ((ov G) N - (ov N) N)) / A_dlt 1
  --> ⊢ (long)
  simp only [sum2, d] at fs po k0 k1 e6 ⊢
  --> fs : ∑ p ∈ range A_My, y p * ∑ i ∈ range A_nL, A_fc 0 p i * (ov (e 0 i)) v + ∑ a ∈ range A_nT, ∑ p ∈ range A_M0, A_mf 0 p a * ((ov (e 0 a)) v * y p) + (∑ p ∈ range A_My, y p * ∑ i ∈ range A_nL, A_fc 1 p i * (ov (e 1 i)) v + ∑ a ∈ range A_nT, ∑ p ∈ range A_M0, A_mf 1 p a * ((ov (e 1 a)) v * y p)) = …
  --> po : 0 ≤ … + (∑ k ∈ range A_nP, … * (ov (e 0 (A_oP + k))) v ^ 2 + ∑ k ∈ range A_nP, A_cP k / p32 (cpi / A_ex (A_oP + k)) * (ov (e 1 (A_oP + k))) v ^ 2)
  --> k0 : ∑ x ∈ range A_nP, A_cP x / p32 (cpi / A_ex (A_oP + x)) * (ov (e 0 (A_oP + x))) v ^ 2 + … - quad A_My (A_HH 0) y + … ≤ …
  --> k1 : ∑ x ∈ range A_nP, A_cP x / p32 (cpi / A_ex (A_oP + x)) * (ov (e 1 (A_oP + x))) v ^ 2 + … - quad A_My (A_HH 1) y + … ≤ …
  --> e6 : quad A_My A_hm y = ∑ a ∈ range A_nT, ∑ p ∈ range A_M0, A_mf 0 p a * ((ov (e 0 a)) v * y p) - ∑ a ∈ range A_nT, ∑ p ∈ range A_M0, A_mf 0 p a * ((ov (ll 0 a)) u * y p) + (∑ a ∈ range A_nT, ∑ p ∈ range A_M0, A_mf 1 p a * ((ov (e 1 a)) v * y p) - ∑ a ∈ range A_nT, ∑ p ∈ range A_M0, A_mf 1 p a * ((ov (ll 1 a)) u * y p))
  --> ⊢ (long)
  linear_combination k0 + k1 + gr + po + pl + c1 + c2 - 2 * fs - e1 - cc * e2 + kin u u * e4 - ov v v * e5 - 2 * e6

theorem one_body (hk : Kern.Facts) (hM : A_M0 ≤ A_M) (u : Fn) (τ : ℕ → ℕ → ℝ) :
    -(cc + 19 * ninf) * ov u u + quad A_M A_he (fun p => ov (φ p) u) +
      ∑ s ∈ range 2, (2 * ∑ i ∈ range A_nT, τ s i * ov (ll s i) u - quad A_nT (A_K s) (τ s)) -
      2 * ∑ p ∈ range A_M, ov (φ p) u * ov (eta p) u -
      2 * ∑ s ∈ range 2, ∑ a ∈ range A_nT, ∑ p ∈ range A_M0, A_mf s p a * (ov (ll s a) u * ov (φ p) u) ≤
    kin u u + (∫ x, St.vn geometryA x * u.f x ^ 2) + ov J (ml u u) := by
  have H := one_body0 hl hp h hk (hM.trans h.2.2.2.2.1.1) u τ
  obtain ⟨-, -, -, h1, ⟨n, h2⟩, -⟩ := h
  --> h1 : psd A_My fun p q => A_hb p q - A_HH 0 p q - A_HH 1 p q - 2 * A_hm p q - if p < A_M ∧ q < A_M then A_he p q else 0
  --> n : A_M ≤ A_My;  h2 : ∀ p < A_My, p < A_M ∨ ∀ m < A_nm, ∀ q < A_M, A_R m p q = 0
  have a := quad_le h1 fun p => ov (ff p) u
  --> a : (quad A_My (fun i j => if i < A_M ∧ j < A_M then A_he i j else 0) fun p => (ov (ff p)) u) ≤ quad A_My (fun i j => A_hb i j - A_HH 0 i j - A_HH 1 i j - 2 * A_hm i j) fun p => (ov (ff p)) u
  have b : quad A_My (fun p q => if p < A_M ∧ q < A_M then A_he p q else 0) (fun p => ov (ff p) u) = quad A_M A_he (fun p => ov (φ p) u) := by
    simp only [quad, ite_and, mul_ite, ite_mul, mul_zero, zero_mul, sum_ite_irrel, sum_const_zero, sum_cut n]
    --> ⊢ ∑ i ∈ range A_M, ∑ i_1 ∈ range A_M, (ov (ff i)) u * A_he i i_1 * (ov (ff i_1)) u = ∑ x ∈ range A_M, ∑ x_1 ∈ range A_M, (ov (φ x)) u * A_he x x_1 * (ov (φ x_1)) u
    exact sc fun p hp => sc fun q hq => by rw [ff_eq hp, ff_eq hq]
  have c : ∑ p ∈ range A_My, ov (ff p) u * ov (eta p) u = ∑ p ∈ range A_M, ov (φ p) u * ov (eta p) u := by
    rw [← sum_cut n]; refine sc fun p hp => ?_; split_ifs with k
    --> p : ℕ;  hp : p < A_My;  k : p < A_M  ⊢ (ov (ff p)) u * (ov (eta p)) u = (ov (φ p)) u * (ov (eta p)) u
    · rw [ff_eq k]
    --> p : ℕ;  hp : p < A_My;  k : ¬p < A_M  ⊢ (ov (ff p)) u * (ov (eta p)) u = 0
    · rw [eta, sum_eq_zero fun m hm => sum_eq_zero fun q hq => by rw [(h2 p hp).resolve_left k m (mr hm) q (mr hq), zero_smul]]; /-> ⊢ (ov (ff p)) u * (ov ((-1 / 2) • 0)) u = 0 -/ simp
  have d : ∑ s ∈ range 2, ∑ a ∈ range A_nT, ∑ p ∈ range A_M0, A_mf s p a * (ov (ll s a) u * ov (ff p) u) =
      ∑ s ∈ range 2, ∑ a ∈ range A_nT, ∑ p ∈ range A_M0, A_mf s p a * (ov (ll s a) u * ov (φ p) u) :=
    sc fun _ _ => sc fun _ _ => sc fun p hp => by rw [ff_eq (hp.trans_le hM)]
  linarith

end S.A_
end
end

-- Module A_Eri
def A_Eri.Facts : Prop :=
  (∀ «p» : ℕ, «p» < (Numerics.«A_M») → (∀ «q» : ℕ, «q» < (Numerics.«A_M») → ((Numerics.«tb» (Numerics.«tri» «p» «q»)) ≤ (Numerics.«ta» (Numerics.«tri» «p» «q»))))) ∧
  True
section
noncomputable section
namespace S.A_
open QM Finset Numerics

def gi (i : ℕ) (z : ℝ) : Fn := gs (A_ex i) (A_gx i) (A_gy i) z
theorem prim (i z j w i' z' j' w') : inter RK (ml (gi i z) (gi j w)) (ml (gi i' z') (gi j' w')) =
    A_pd 0 i z j w * A_pd 0 i' z' j' w' * rmean (A_pd 1 i z j w + A_pd 1 i' z' j' w')
      (dd (A_pd 2 i z j w) (A_pd 3 i z j w) (A_pd 4 i z j w) (A_pd 2 i' z' j' w') (A_pd 3 i' z' j' w') (A_pd 4 i' z' j' w')) := by
  simp only [gi, gs_ml (ex_pos _) (ex_pos _)]; lin
  rw [gs_inter mean_RK (add_pos (ex_pos _) (ex_pos _)) (add_pos (ex_pos _) (ex_pos _))]
  simp only [A_pd, if_true, Nat.reduceEqDiff, one_ne_zero, OfNat.ofNat_ne_zero, if_false]; ring

theorem mask {p q f g} {x : ℝ} (hf : Par p f) (hg : Par q g) (h : x = inter RK f g) :
    (if p % 2 = q % 2 then x else 0) = inter RK f g := by
  split_ifs with k; exact h; /-> k : ¬p % 2 = q % 2  ⊢ 0 = ((inter RK) f) g -/ exact (hf.inter _ hg k).symm

variable (hl : Lin.Facts) (h : A_Lst.Facts)
include hl h
omit h in
theorem tri_ml {a b} (F : ℕ → Fn) (ha : a < ntri) (hb : b < ntri) : ml (F (ta (tri a b))) (F (tb (tri a b))) = ml (F a) (F b) :=
  tri_eq hl ha hb (fun a b => ml (F a) (F b)) (ml_comm _ _)

omit hl in
theorem adapt {a} (ha : a < A_n1) (L : Fn →ₗ[ℝ] ℝ) (F : ℕ → ℝ) (hF : ∀ d < A_n1, F d = L (g d)) :
    (if A_d1 a = A_hi a ∧ A_fl a = 0 then F (A_hi a) else 0.5 * (F (A_hi a) + sg (A_fl a) * F (A_d1 a))) = L (ao a) := by
  obtain ⟨x, y, z⟩ := ao_g h ha
  --> x : ao a = (1 / 2) • (g (A_hi a) + sg (A_fl a) • g (A_d1 a));  y : A_hi a < A_n1;  z : A_d1 a < A_n1
  rw [x, hF _ y, hF _ z]; lin; split_ifs with k
  --> k : A_d1 a = A_hi a ∧ A_fl a = 0
  --> ⊢ L (g (A_hi a)) = 1 / 2 * (L (g (A_hi a)) + sg (A_fl a) * L (g (A_d1 a)))
  · rw [k.1, k.2, sg_zero]; /-> ⊢ L (g (A_hi a)) = 1 / 2 * (L (g (A_hi a)) + 1 * L (g (A_hi a))) -/ ring
  --> k : ¬(A_d1 a = A_hi a ∧ A_fl a = 0)
  --> ⊢ 0.5 * (L (g (A_hi a)) + sg (A_fl a) * L (g (A_d1 a))) = 1 / 2 * (L (g (A_hi a)) + sg (A_fl a) * L (g (A_d1 a)))
  · ring

theorem Ad_eq {a b c d} (ha : a < A_n1) (hb : b < A_n1) (hc : c < A_n1) (hd : d < A_n1) :
    A_Ad (tri a b) (tri c d) = inter RK (ml (ao a) (ao b)) (ml (ao c) (ao d)) := by
  have n := h.1.2.1
  --> n : A_n1 ≤ ntri
  have lt {a b} (ha : a < A_n1) (hb : b < A_n1) : ta (tri a b) < A_n1 ∧ tb (tri a b) < A_n1 := by
    have := hl.1 a (by omega) b (by omega); /-> this : ta (tri a b) = a ∧ tb (tri a b) = b ∨ ta (tri a b) = b ∧ tb (tri a b) = a -/ omega
  have e1 (I J) : A_E1 I J = inter RK (ml (g (ta I)) (g (tb I))) (ml (g (ta J)) (g (tb J))) := by
    unfold A_E1; split_ifs with k
    --> k : J ≤ I  ⊢ A_E0 I J = ((inter RK) ((ml (g (ta I))) (g (tb I)))) ((ml (g (ta J))) (g (tb J)))
    · rw [A_E0, if_pos k]; /-> ⊢ A_PD I 0 * A_PD J 0 * rmean (A_PD I 1 + A_PD J 1) (dd (A_PD I 2) (A_PD I 3) (A_PD I 4) (A_PD J 2) (A_PD J 3) (A_PD J 4)) = … -/ exact (prim ..).symm
    --> k : ¬J ≤ I  ⊢ A_E0 J I = ((inter RK) ((ml (g (ta I))) (g (tb I)))) ((ml (g (ta J))) (g (tb J)))
    · rw [A_E0, if_pos (by omega), inter_comm]; /-> ⊢ A_PD J 0 * A_PD I 0 * rmean (A_PD J 1 + A_PD I 1) (dd (A_PD J 2) (A_PD J 3) (A_PD J 4) (A_PD I 2) (A_PD I 3) (A_PD I 4)) = ((inter RK) ((ml (g (ta J))) (g (tb J)))) ((ml (g (ta I))) (g (tb I))) -/ exact (prim ..).symm
  have e3 (J) {a b} (ha : a < A_n1) (hb : b < A_n1) : A_E3 J a b = inter RK (ml (g (ta J)) (g (tb J))) (ml (ao a) (ao b)) :=
    adapt h ha ((inter RK (ml (g (ta J)) (g (tb J)))).comp (ml.flip (ao b))) (fun c => A_E2 J c b) fun c hc =>
      adapt h hb ((inter RK (ml (g (ta J)) (g (tb J)))).comp (ml (g c))) (fun d => A_E1 J (tri c d)) fun d hd => by
        --> ha✝ : a✝ < A_n1;  hb✝ : b✝ < A_n1;  hc✝ : c✝ < A_n1;  hd✝ : d✝ < A_n1;  J : ℕ
        --> ⊢ A_E1 J (tri c d) = ((inter RK) ((ml (g (ta J))) (g (tb J))) ∘ₗ ml (g c)) (g d)
        rw [e1, tri_ml hl g (by omega) (by omega)]; /-> ⊢ ((inter RK) ((ml (g (ta J))) (g (tb J)))) ((ml (g c)) (g d)) = … -/ rfl
  have e5 {c d} (hc : c < A_n1) (hd : d < A_n1) : A_E5 (tri a b) c d = inter RK (ml (ao a) (ao b)) (ml (ao c) (ao d)) :=
    adapt h hc ((inter RK (ml (ao a) (ao b))).comp (ml.flip (ao d))) (fun c => A_E4 (tri a b) c d) fun c hc =>
      adapt h hd ((inter RK (ml (ao a) (ao b))).comp (ml (g c))) (fun d => A_E3 (tri c d) (ta (tri a b)) (tb (tri a b))) fun d hd => by
        --> hc✝¹ : c✝¹ < A_n1;  hd✝¹ : d✝¹ < A_n1;  hc✝ : c✝ < A_n1;  hd✝ : d✝ < A_n1
        --> ⊢ A_E3 (tri c d) (ta (tri a b)) (tb (tri a b)) = ((inter RK) ((ml (ao a)) (ao b)) ∘ₗ ml (g c)) (g d)
        rw [e3 _ (lt ha hb).1 (lt ha hb).2, tri_ml hl g (by omega) (by omega), tri_ml hl ao (by omega) (by omega), inter_comm]; /-> ⊢ ((inter RK) ((ml (ao a)) (ao b))) ((ml (g c)) (g d)) = ((inter RK) ((ml (ao a)) (ao b)) ∘ₗ ml (g c)) (g d) -/ rfl
  rw [← tri_ml hl ao (a := a) (by omega) (by omega), ← tri_ml hl ao (a := c) (by omega) (by omega)]
  --> ⊢ A_Ad (tri a b) (tri c d) = ((inter RK) ((ml (ao (ta (tri a b)))) (ao (tb (tri a b))))) ((ml (ao (ta (tri c d)))) (ao (tb (tri c d))))
  refine mask ((e_par _ _).ml (e_par _ _)) ((e_par _ _).ml (e_par _ _)) ?_
  --> ⊢ A_E5 (tri a b) (ta (tri c d)) (tb (tri c d)) = …
  rw [e5 (lt hc hd).1 (lt hc hd).2, ← tri_ml hl ao (a := a) (by omega) (by omega)]

theorem eri_eq (he : A_Eri.Facts) {p q r s} (hp : p < A_M) (hq : q < A_M) (hr : r < A_M) (hs : s < A_M) :
    A_eri p q r s = inter RK (ml (φ p) (φ q)) (ml (φ r) (φ s)) := by
  have n := h.1.2
  --> n : A_n1 ≤ ntri ∧ A_M ≤ ntri
  have pa (a) : Par (A_fl a) (ao a) := e_par _ _
  have q2 (K) (h1 : ta K < A_M) (h2 : tb K < A_M) {a b} (ha : a < A_n1) (hb : b < A_n1) :
      A_Q2 K (tri a b) = inter RK (ml (φ (ta K)) (φ (tb K))) (ml (ao a) (ao b)) := by
    rw [inter_comm, ← tri_ml hl ao (a := a) (by omega) (by omega)]
    --> ⊢ A_Q2 K (tri a b) = ((inter RK) ((ml (ao (ta (tri a b)))) (ao (tb (tri a b))))) ((ml (φ (ta K))) (φ (tb K)))
    refine mask ((pa _).ml (pa _)) ((φ_par _).ml (φ_par _)) ?_
    --> ⊢ ∑ i ∈ range (A_len (ta K)), A_C (ta K) i * A_Q1 (tri a b) (tb K) (A_par (ta K) * A_na + i) = …
    rw [φ_ao h h1]; lin; refine sc fun i hi => ?_; congr 1
    --> i : ℕ;  hi : i < A_len (ta K)  ⊢ … = … ((ml (ao (A_par (ta K) * A_na + i))) (φ (tb K)))
    refine mask ((pa _).ml (pa _)) ((pa _).ml (φ_par _)) ?_
    --> ⊢ ∑ i_1 ∈ range (A_len (tb K)), A_C (tb K) i_1 * A_Ad (tri a b) (tri (A_par (ta K) * A_na + i) (A_par (tb K) * A_na + i_1)) = …
    rw [φ_ao h h2]; lin; refine sc fun j hj => ?_
    --> j : ℕ;  hj : j < A_len (tb K)
    --> ⊢ A_C (tb K) j * A_Ad (tri a b) (tri (A_par (ta K) * A_na + i) (A_par (tb K) * A_na + j)) = A_C (tb K) j * … ((ml (ao (A_par (ta K) * A_na + i))) (ao (A_par (tb K) * A_na + j)))
    rw [Ad_eq hl h ha hb (win_lt hi) (win_lt hj), tri_ml hl ao (by omega) (by omega)]
  have q4 (K L) (h1 : ta K < A_M) (h2 : tb K < A_M) (h3 : ta L ≤ ta K) (h4 : tb L ≤ ta L) :
      A_Q4 K L = inter RK (ml (φ (ta K)) (φ (tb K))) (ml (φ (ta L)) (φ (tb L))) := by
    refine (if_neg (by omega)).trans (mask ((φ_par _).ml (φ_par _)) ((φ_par _).ml (φ_par _)) ?_)
    --> ⊢ ∑ i ∈ range (A_len (ta L)), A_C (ta L) i * A_Q3 K (tb L) (A_par (ta L) * A_na + i) = …
    rw [φ_ao h (p := ta L) (by omega)]; lin; refine sc fun i hi => ?_; congr 1
    --> i : ℕ;  hi : i < A_len (ta L)  ⊢ … = … ((ml (ao (A_par (ta L) * A_na + i))) (φ (tb L)))
    refine (if_neg (by omega)).trans (mask ((φ_par _).ml (φ_par _)) ((pa _).ml (φ_par _)) ?_)
    --> ⊢ ∑ i_1 ∈ range (A_len (tb L)), A_C (tb L) i_1 * A_Q2 K (tri (A_par (ta L) * A_na + i) (A_par (tb L) * A_na + i_1)) = …
    rw [φ_ao h (p := tb L) (by omega)]; lin; refine sc fun j hj => ?_
    --> j : ℕ;  hj : j < A_len (tb L)
    --> ⊢ A_C (tb L) j * A_Q2 K (tri (A_par (ta L) * A_na + i) (A_par (tb L) * A_na + j)) = A_C (tb L) j * … ((ml (ao (A_par (ta L) * A_na + i))) (ao (A_par (tb L) * A_na + j)))
    rw [q2 K h1 h2 (win_lt hi) (win_lt hj)]
  have a1 := hl.1 p (by omega) q (by omega); have a2 := hl.1 r (by omega) s (by omega)
  --> a1 : ta (tri p q) = p ∧ tb (tri p q) = q ∨ ta (tri p q) = q ∧ tb (tri p q) = p
  --> a2 : ta (tri r s) = r ∧ tb (tri r s) = s ∨ ta (tri r s) = s ∧ tb (tri r s) = r
  have a3 := he.1 p hp q hq; have a4 := he.1 r hr s hs
  --> a3 : tb (tri p q) ≤ ta (tri p q);  a4 : tb (tri r s) ≤ ta (tri r s)
  rw [← tri_ml hl φ (a := p) (by omega) (by omega), ← tri_ml hl φ (a := r) (by omega) (by omega)]
  --> ⊢ A_eri p q r s = ((inter RK) ((ml (φ (ta (tri p q)))) (φ (tb (tri p q))))) ((ml (φ (ta (tri r s)))) (φ (tb (tri r s))))
  simp only [A_eri]; split_ifs
  --> h✝ : ta (tri p q) < ta (tri r s)  ⊢ A_Q4 (tri r s) (tri p q) = …
  · rw [inter_comm]; /-> ⊢ A_Q4 (tri r s) (tri p q) = ((inter RK) …) ((ml (φ (ta (tri p q)))) (φ (tb (tri p q)))) -/ apply q4 <;> omega
  --> h✝ : ¬ta (tri p q) < ta (tri r s)  ⊢ A_Q4 (tri p q) (tri r s) = …
  · apply q4 <;> omega
end S.A_
end
end

-- Module A_Baz
def A_Baz.Facts : Prop :=
  ((∀ «p» : ℕ, «p» < (Numerics.«A_M») → (∀ «q» : ℕ, «q» < («p» + (1 : ℕ)) → (((Numerics.«A_pp» «p» «q») < (2 : ℕ)) ∧ (((Numerics.«A_pos» «p» «q») < (Numerics.«A_np» (Numerics.«A_pp» «p» «q»))) ∧ (((Numerics.«A_pi» (Numerics.«A_pp» «p» «q») (Numerics.«A_pos» «p» «q»)) = «p») ∧ ((Numerics.«A_pj» (Numerics.«A_pp» «p» «q») (Numerics.«A_pos» «p» «q»)) = «q»)))))) ∧ (∀ «c» : ℕ, «c» < (2 : ℕ) → (∀ «i» : ℕ, «i» < (Numerics.«A_np» «c») → (((Numerics.«A_pi» «c» «i») < (Numerics.«A_M»)) ∧ (((Numerics.«A_pj» «c» «i») ≤ (Numerics.«A_pi» «c» «i»)) ∧ (((Numerics.«A_pp» (Numerics.«A_pi» «c» «i») (Numerics.«A_pj» «c» «i»)) = «c») ∧ ((Numerics.«A_pos» (Numerics.«A_pi» «c» «i») (Numerics.«A_pj» «c» «i»)) = «i»))))))) ∧
  True
section
noncomputable section
namespace S.A_
open QM Finset Numerics

def g2 (a : ℕ) : Fn := gi (a / 2) (sg a * A_gz (a / 2))
theorem g2_eq (i f) : g2 (2 * i + f % 2) = gi i (sg f * A_gz i) := by
  rw [g2, show (2 * i + f % 2) / 2 = i by omega, sg_congr (n := f) (by omega)]
theorem e4_eq (a b c d) : A_e4 a b c d = R2 RK (tp (g2 a) (g2 b)) (tp (g2 c) (g2 d)) := by
  rw [R2_tp]; /-> ⊢ A_e4 a b c d = ((inter RK) ((ml (g2 a)) (g2 c))) ((ml (g2 b)) (g2 d)) -/ exact (prim ..).symm
def beta (s c E : ℕ) : F2 := (1 / 2 : ℝ) • (sy s (g2 (A_xa E 0)) (g2 (A_xb E 0)) + sg c • sy s (g2 (A_xa E 1)) (g2 (A_xb E 1)))
theorem chi_eq (s c l) : chi s c l = ∑ E ∈ range A_nx, A_ci s c l E • beta s c E := by
  simp only [chi, sum_dbl]; refine pull2.trans (sc fun E _ => ?_)
  --> E : ℕ;  x✝ : E < A_nx
  --> ⊢ ∑ a ∈ range 2, (cf s c l a (2 * E) • (tp (e a (A_key 0 (2 * E)))) (e (a + c) (A_key 1 (2 * E))) + cf s c l a (2 * E + 1) • (tp (e a (A_key 0 (2 * E + 1)))) (e (a + c) (A_key 1 (2 * E + 1)))) = A_ci s c l E • beta s c E
  have m (a b : ℕ) : sg (a * b) = if sg a = 1 then 1 else sg b := by
    unfold sg; rcases Nat.mod_two_eq_zero_or_one a with h | h <;> simp [Nat.mul_mod, h]; /-> h : a % 2 = 1  ⊢ -1 = 1 → b % 2 = 1 → -1 = 1 -/ norm_num
  have n1 : ¬ (-1 : ℝ) = 1 := by norm_num
  simp only [sum2, cf, A_sig, A_key, d20, d21, m20, m21, Nat.reduceAdd, Nat.reduceMod, if_true, one_ne_zero, if_false, m]
  simp only [beta, A_xa, A_xb, g2_eq, sy_def, e, ev, gi, sg_add, sg_zero, sg_one]
  rcases sg_cases c with a | a <;> rcases sg_cases (A_xl 2 E) with b | b <;>
    simp only [a, b, one_mul, neg_mul, neg_neg, n1, if_true, if_false] <;> lin <;> module
theorem g2_mir (E x) : (g2 (A_xa E 0)).f (mir x) = (g2 (A_xa E 1)).f x ∧ (g2 (A_xa E 1)).f (mir x) = (g2 (A_xa E 0)).f x ∧
    (g2 (A_xb E 0)).f (mir x) = (g2 (A_xb E 1)).f x ∧ (g2 (A_xb E 1)).f (mir x) = (g2 (A_xb E 0)).f x := by
  simp only [A_xa, A_xb, g2_eq, gi, gs_mir, sg_add, sg_zero, sg_one, one_mul, neg_mul, neg_neg, and_self]
theorem beta_ty (s c E) : Ty s c (beta s c E) := by
  constructor <;> intro x <;> simp only [beta, sy_def, F2.add_f, F2.smul_f, tp_f, Matrix.cons_val, g2_mir]
  --> x : Config 2  ⊢ (long)
  · rcases sg_cases s with h | h <;> rw [h] <;> ring
  --> x : Config 2  ⊢ (long)
  · rcases sg_cases c with h | h <;> rw [h] <;> ring
theorem chi_ty (s c l) : Ty s c (chi s c l) := by rw [chi_eq]; /-> ⊢ Ty s c (∑ E ∈ range A_nx, A_ci s c l E • beta s c E) -/ exact Ty.sum fun _ => (beta_ty ..).smul _
theorem beta_R {s c X} (h : Ty s c X) (E) : R2 RK (beta s c E) X = 2 * R2 RK (tp (g2 (A_xa E 0)) (g2 (A_xb E 0))) X := by
  have a (f) := h.swap RK (f := tp (g2 (A_xb E f)) (g2 (A_xa E f))) (f' := tp (g2 (A_xa E f)) (g2 (A_xb E f))) fun x => mul_comm _ _
  --> a : ∀ (f : ℕ), ((R2 RK) ((tp (g2 (A_xb E f))) (g2 (A_xa E f)))) X = sg s * ((R2 RK) ((tp (g2 (A_xa E f))) (g2 (A_xb E f)))) X
  have b := h.mirror RK (f := tp (g2 (A_xa E 1)) (g2 (A_xb E 1))) (f' := tp (g2 (A_xa E 0)) (g2 (A_xb E 0))) fun x => by simp only [tp_f, g2_mir]
  --> b : ((R2 RK) ((tp (g2 (A_xa E 1))) (g2 (A_xb E 1)))) X = sg c * ((R2 RK) ((tp (g2 (A_xa E 0))) (g2 (A_xb E 0)))) X
  simp only [beta, sy_def]; lin; rw [a, a, b]
  --> ⊢ 1 / 2 * (… + sg s * (sg s * ((R2 RK) ((tp (g2 (A_xa E 0))) (g2 (A_xb E 0)))) X) + sg c * (sg c * ((R2 RK) ((tp (g2 (A_xa E 0))) (g2 (A_xb E 0)))) X + sg s * (sg s * (sg c * ((R2 RK) ((tp (g2 (A_xa E 0))) (g2 (A_xb E 0)))) X)))) = 2 * ((R2 RK) ((tp (g2 (A_xa E 0))) (g2 (A_xb E 0)))) X
  rcases sg_cases s with h | h <;> rcases sg_cases c with k | k <;> rw [h, k] <;> ring

def FF (s c i : ℕ) : F2 := if i < A_nc c then chi s c i else sy s (φ (A_pi c (i - A_nc c))) (φ (A_pj c (i - A_nc c)))

variable (ht : Lin.Facts) (hl : A_Lst.Facts) (he : A_Eri.Facts) (h : A_Baz.Facts)
include h
theorem FF_ty (s) {c i} (hc : c < 2) (hi : i < A_nc c + A_np c) : Ty s c (FF s c i) := by
  unfold FF; split_ifs
  --> h✝ : i < A_nc c  ⊢ Ty s c (chi s c i)
  · exact chi_ty ..
  --> h✝ : ¬i < A_nc c  ⊢ Ty s c (((sy s) (φ (A_pi c (i - A_nc c)))) (φ (A_pj c (i - A_nc c))))
  · have := (h.1.2 c hc (i - A_nc c) (by omega)).2.2.1
    --> this : A_pp (A_pi c (i - A_nc c)) (A_pj c (i - A_nc c)) = c
    exact sy_ty s (φ_par _) (φ_par _) (by unfold A_pp at this; /-> this : (A_par (A_pi c (i - A_nc c)) + A_par (A_pj c (i - A_nc c))) % 2 = c  ⊢ (A_par (A_pi c (i - A_nc c)) + A_par (A_pj c (i - A_nc c))) % 2 = c % 2 -/ omega)

include ht hl he
theorem RG_eq (s) {c i j} (hc : c < 2) (hi : i < A_nc c + A_np c) (hj : j < A_nc c + A_np c) :
    A_RG s c i j = R2 RK (FF s c i) (FF s c j) := by
  have n := hl.1.2.1
  --> n : A_n1 ≤ ntri
  have lt {j} (hj : j < A_np c) : A_pi c j < A_M ∧ A_pj c j < A_M := by have := h.1.2 c hc j hj; /-> this : A_pi c j < A_M ∧ A_pj c j ≤ A_pi c j ∧ A_pp (A_pi c j) (A_pj c j) = c ∧ A_pos (A_pi c j) (A_pj c j) = j -/ omega
  have c2 (E) {a b} (ha : a < A_n1) (hb : b < A_n1) : A_C2 a b E = R2 RK (tp (g2 (A_xa E 0)) (g2 (A_xb E 0))) (tp (ao a) (ao b)) :=
    adapt hl ha ((R2 RK (tp (g2 (A_xa E 0)) (g2 (A_xb E 0)))).comp (tp.flip (ao b))) (fun c => A_C1 c b E) fun c _ =>
      adapt hl hb ((R2 RK (tp (g2 (A_xa E 0)) (g2 (A_xb E 0)))).comp (tp (g c))) (fun d => A_CR c d E) fun d _ => by
        --> hc : c✝ < 2;  hi : i < A_nc c✝ + A_np c✝;  hj : j < A_nc c✝ + A_np c✝
        --> lt : ∀ {j : ℕ}, j < A_np c✝ → A_pi c✝ j < A_M ∧ A_pj c✝ j < A_M;  E a b : ℕ;  ha : a < A_n1
        --> hb : b < A_n1;  x✝¹ : c < A_n1;  d : ℕ;  x✝ : d < A_n1
        --> ⊢ A_CR c d E = ((R2 RK) ((tp (g2 (A_xa E 0))) (g2 (A_xb E 0))) ∘ₗ tp (g c)) (g d)
        rw [A_CR, e4_eq, g2_eq (A_hi c), g2_eq (A_hi d)]; /-> ⊢ ((R2 RK) …) ((tp (gi (A_hi c) (sg (A_fl c) * A_gz (A_hi c)))) (gi (A_hi d) (sg (A_fl d) * A_gz (A_hi d)))) = ((R2 RK) ((tp (g2 (A_xa E 0))) (g2 (A_xb E 0))) ∘ₗ tp (g c)) (g d) -/ rfl
  have tc {l} (k : l < A_nc c) (J) (ha : ta J < A_n1) (hb : tb J < A_n1) : A_TC s c J l = R2 RK (chi s c l) (sy s (ao (ta J)) (ao (tb J))) := by
    rw [A_TC, if_neg k.not_ge]; split_ifs with k
    --> k : (A_fl (ta J) + A_fl (tb J)) % 2 = c % 2
    --> ⊢ 2 * ∑ E ∈ range A_nx, A_ci s c l E * A_CA s J E = ((R2 RK) (chi s c l)) (((sy s) (ao (ta J))) (ao (tb J)))
    · rw [chi_eq, bil_l, mul_sum]; p1
      --> x✝ : x✝¹ < A_nx
      --> ⊢ 2 * (A_ci s c l x✝¹ * A_CA s J x✝¹) = A_ci s c l x✝¹ * ((R2 RK) (beta s c x✝¹)) (((sy s) (ao (ta J))) (ao (tb J)))
      rw [beta_R (sy_ty s (f := ao _) (g := ao _) (e_par _ _) (e_par _ _) k), A_CA, c2 _ ha hb, c2 _ hb ha, sy_def]; lin; /-> ⊢ 2 * (A_ci s c l x✝¹ * (((R2 RK) ((tp (g2 (A_xa x✝¹ 0))) (g2 (A_xb x✝¹ 0)))) ((tp (ao (ta J))) (ao (tb J))) + sg s * ((R2 RK) ((tp (g2 (A_xa x✝¹ 0))) (g2 (A_xb x✝¹ 0)))) ((tp (ao (tb J))) (ao (ta J))))) = A_ci s c l x✝¹ * (2 * (((R2 RK) ((tp (g2 (A_xa x✝¹ 0))) (g2 (A_xb x✝¹ 0)))) ((tp (ao (ta J))) (ao (tb J))) + sg s * ((R2 RK) ((tp (g2 (A_xa x✝¹ 0))) (g2 (A_xb x✝¹ 0)))) ((tp (ao (tb J))) (ao (ta J))))) -/ ring
    --> k : ¬(A_fl (ta J) + A_fl (tb J)) % 2 = c % 2
    --> ⊢ 0 = ((R2 RK) (chi s c l)) (((sy s) (ao (ta J))) (ao (tb J)))
    · exact ((chi_ty ..).orth (sy_ty s (e_par _ _) (e_par _ _) rfl) _ (.inr (Ne.symm k))).symm
  have tf {l j} (k : l < A_nc c) (hj : j < A_np c) : A_TF s c l j = R2 RK (chi s c l) (sy s (φ (A_pi c j)) (φ (A_pj c j))) := by
    rw [φ_ao hl (lt hj).1]; lin; refine sc fun a ha => ?_; congr 1
    --> a : ℕ;  ha : a < A_len (A_pi c j)
    --> ⊢ A_TQ s c l (A_pj c j) (A_par (A_pi c j) * A_na + a) = ((R2 RK) (chi s c l)) (((sy s) (ao (A_par (A_pi c j) * A_na + a))) (φ (A_pj c j)))
    rw [A_TQ, if_neg k.not_ge, φ_ao hl (lt hj).2]; lin; refine sc fun b hb => ?_; congr 1
    --> b : ℕ;  hb : b < A_len (A_pj c j)
    --> ⊢ A_TA s c l (A_par (A_pi c j) * A_na + a) (A_par (A_pj c j) * A_na + b) = ((R2 RK) (chi s c l)) (… (ao (A_par (A_pj c j) * A_na + b)))
    have ha := win_lt ha; have hb := win_lt hb
    --> ha : A_par (A_pi c j) * A_na + a < A_n1;  hb : A_par (A_pj c j) * A_na + b < A_n1
    generalize A_par (A_pi c j) * A_na + a = a at *; generalize A_par (A_pj c j) * A_na + b = b at *
    --> ha✝ : a✝ < A_len (A_pi c j);  hb✝ : b✝ < A_len (A_pj c j);  ha : a < A_n1;  hb : b < A_n1
    --> ⊢ A_TA s c l a b = ((R2 RK) (chi s c l)) (((sy s) (ao a)) (ao b))
    have := ht.1 a (by omega) b (by omega)
    --> this : ta (tri a b) = a ∧ tb (tri a b) = b ∨ ta (tri a b) = b ∧ tb (tri a b) = a
    rw [A_TA, tc k _ (by omega) (by omega)]; split_ifs with z
    --> z : ta (tri a b) = a  ⊢ ((R2 RK) (chi s c l)) (((sy s) (ao (ta (tri a b)))) (ao (tb (tri a b)))) = …
    · rw [z, show tb (tri a b) = b by omega]
    --> z : ¬ta (tri a b) = a
    --> ⊢ sg s * ((R2 RK) (chi s c l)) (((sy s) (ao (ta (tri a b)))) (ao (tb (tri a b)))) = …
    · rw [show ta (tri a b) = b by omega, show tb (tri a b) = a by omega, sy_swap s (ao b) (ao a)]; /-> ⊢ sg s * ((R2 RK) (chi s c l)) (((sy s) (ao b)) (ao a)) = ((R2 RK) (chi s c l)) (sg s • ((sy s) (ao b)) (ao a)) -/ lin
  simp only [A_RG, FF]; split_ifs with a b b
  --> a : i < A_nc c;  b : j < A_nc c  ⊢ A_RH s c i j + A_RH s c j i = ((R2 RK) (chi s c i)) (chi s c j)
  · rw [chi_eq, chi_eq, bil_tri (R2 RK) (R2_comm _) _ _ (A_RE s c) fun E _ F hF => by
      --> E : ℕ;  x✝ : E < A_nx;  F : ℕ;  hF : F ≤ E  ⊢ A_RE s c E F = ((R2 RK) (beta s c E)) (beta s c F)
      rw [beta_R (beta_ty ..)]; simp only [A_RE, A_XE, if_neg hF.not_gt, if_true, one_ne_zero, if_false, e4_eq, beta, sy_def]; lin; ring]
    --> ⊢ A_RH s c i j + A_RH s c j i = ∑ i_1 ∈ range A_nx, A_ci s c i i_1 * (A_RE s c i_1 i_1 * A_ci s c j i_1 / 2 + ∑ j_1 ∈ range i_1, A_RE s c i_1 j_1 * A_ci s c j j_1) + ∑ i_1 ∈ range A_nx, A_ci s c j i_1 * (A_RE s c i_1 i_1 * A_ci s c i i_1 / 2 + ∑ j ∈ range i_1, A_RE s c i_1 j * A_ci s c i j)
    simp only [A_RH, A_REc, if_neg a.not_ge, if_neg b.not_ge]
  --> a : i < A_nc c;  b : ¬j < A_nc c
  --> ⊢ A_TF s c i (j - A_nc c) = ((R2 RK) (chi s c i)) (((sy s) (φ (A_pi c (j - A_nc c)))) (φ (A_pj c (j - A_nc c))))
  · exact tf a (by omega)
  --> a : ¬i < A_nc c;  b : j < A_nc c
  --> ⊢ A_TF s c j (i - A_nc c) = ((R2 RK) (((sy s) (φ (A_pi c (i - A_nc c)))) (φ (A_pj c (i - A_nc c))))) (chi s c j)
  · rw [R2_comm]; /-> ⊢ A_TF s c j (i - A_nc c) = ((R2 RK) (chi s c j)) (((sy s) (φ (A_pi c (i - A_nc c)))) (φ (A_pj c (i - A_nc c)))) -/ exact tf b (by omega)
  --> a : ¬i < A_nc c;  b : ¬j < A_nc c
  --> ⊢ A_r4 s (A_pi c (i - A_nc c)) (A_pj c (i - A_nc c)) (A_pi c (j - A_nc c)) (A_pj c (j - A_nc c)) = ((R2 RK) (((sy s) (φ (A_pi c (i - A_nc c)))) (φ (A_pj c (i - A_nc c))))) (((sy s) (φ (A_pi c (j - A_nc c)))) (φ (A_pj c (j - A_nc c))))
  · obtain ⟨p, q⟩ := lt (j := i - A_nc c) (by omega); obtain ⟨r, t⟩ := lt (j := j - A_nc c) (by omega)
    --> p : A_pi c (i - A_nc c) < A_M;  q : A_pj c (i - A_nc c) < A_M;  r : A_pi c (j - A_nc c) < A_M
    --> t : A_pj c (j - A_nc c) < A_M
    rw [A_r4, eri_eq ht hl he p r q t, eri_eq ht hl he p t q r]; simp only [sy_def]; lin
    simp only [R2_tp, inter_comm RK (ml (φ (A_pj c (i - A_nc c))) _)]
    rcases sg_cases s with h | h <;> rw [h] <;> ring
end S.A_
end
end

-- Module A_Fin
def A_Fin.Facts : Prop :=
  (∀ «w» : ℕ, «w» < (4 : ℕ) → (∀ «c» : ℕ, «c» < (2 : ℕ) → (Numerics.psd (Numerics.«A_nY» «w» «c») fun «i» «j» : ℕ => (Numerics.«A_Y» «w» «c» «i» «j»)))) ∧
  ((Numerics.psd (Numerics.«A_M») fun «i» «j» : ℕ => (Numerics.«A_YC» «i» «j»)) ∧ (Numerics.psd (Numerics.«A_M») fun … (the rest restates the numerics in Lean)
section
noncomputable section
namespace S.A_
open QM Finset Numerics
open scoped RealInnerProductSpace

theorem RR_eq (p q r s) : A_RR p q r s = ∑ m ∈ range A_nm, A_R m p q * A_R m r s := by
  unfold A_RR; split_ifs with k
  --> k : A_pp r s = A_pp p q ∧ A_gpos p q < A_nR (A_pp p q) ∧ A_gpos r s < A_nR (A_pp p q)
  --> ⊢ A_RRt (A_pp p q) (max (A_gpos p q) (A_gpos r s)) (min (A_gpos p q) (A_gpos r s)) = …
  · rw [A_RRt, if_pos (by omega)]; p1; simp only [A_R, k.1, k.2, and_true]; split_ifs
    --> x✝ : x✝¹ < A_nm;  h✝ : A_pf x✝¹ = A_pp p q
    --> ⊢ A_Rl (A_pp p q) (max (A_gpos p q) (A_gpos r s)) x✝¹ * A_Rl (A_pp p q) (min (A_gpos p q) (A_gpos r s)) x✝¹ = A_Rl (A_pp p q) (A_gpos p q) x✝¹ * A_Rl (A_pp p q) (A_gpos r s) x✝¹
    · rcases le_total (A_gpos p q) (A_gpos r s) with l | l <;> simp [l, mul_comm]
    --> x✝ : x✝¹ < A_nm;  h✝ : ¬A_pf x✝¹ = A_pp p q  ⊢ 0 = 0 * 0
    · simp
  --> k : ¬(A_pp r s = A_pp p q ∧ A_gpos p q < A_nR (A_pp p q) ∧ A_gpos r s < A_nR (A_pp p q))
  --> ⊢ 0 = ∑ m ∈ range A_nm, A_R m p q * A_R m r s
  · refine (sum_eq_zero fun m _ => ?_).symm
    --> m : ℕ;  x✝ : m ∈ range A_nm  ⊢ A_R m p q * A_R m r s = 0
    unfold A_R; split_ifs with a b <;> (try simp only [mul_zero, zero_mul]); /-> a : A_pf m = A_pp p q ∧ A_gpos p q < A_nR (A_pp p q);  b : A_pf m = A_pp r s ∧ A_gpos r s < A_nR (A_pp r s)  ⊢ A_Rl (A_pp p q) (A_gpos p q) m * A_Rl (A_pp r s) (A_gpos r s) m = 0 -/ exact absurd ⟨by omega, a.2, by rw [← a.1, b.1]; exact b.2⟩ k

theorem nat_ok (h : A_Fin.Facts) {s c} (hs : s < 2) (hc : c < 2) (z : ℕ → ℝ) : ∃ x : ℕ → ℝ, quad (A_nb c) (A_WT s c) z ≤
    2 * ∑ i ∈ range (A_nb c), x i * z i - quad (A_nb c) (fun i j => A_sc s c i * A_sc s c j * A_RG s c i j) x := by
  obtain ⟨-, -, -, -, -, -, -, h1, h2, h3, -⟩ := h
  --> h1 : ∀ s < 2, ∀ c < 2, A_nc c ≤ A_np c ∧ (psd (A_nb c) fun i j => A_rt s c i j - A_sc s c i * A_sc s c j * A_RG s c i j) ∧ psd (A_nb c) fun i j => A_Wt s c i j - A_WT s c i j
  --> h2 : ∀ s < 2, ∀ c < 2, ∀ i < A_nb c, ∀ j < A_nb c, ↑(A_PP (A_ix s c i) j) - 9007199254740992 = ↑(A_PN s c i j) - 67108864 * ↑(A_SR s c i) - 134217728 * ↑(A_SW s c j) + ↑(A_nb c) * 9007199254740992
  --> h3 : ∀ s < 2, ∀ c < 2, psd (A_nb c) fun i j => A_rt s c i j - A_TT s c (max i j) (min i j) - A_prm 7 * dl i j
  have ix (i) : A_ix s c i % 4 / 2 = s ∧ A_ix s c i % 2 = c ∧ A_ix s c i / 4 = i := by unfold A_ix; /-> ⊢ (4 * i + 2 * s + c) % 4 / 2 = s ∧ (4 * i + 2 * s + c) % 2 = c ∧ (4 * i + 2 * s + c) / 4 = i -/ omega
  have rs (i j) : A_rt s c i j = A_rt s c j i := by simp only [A_rt, A_RN, ix, max_comm, min_comm]
  have ws (i j) : A_Wt s c i j = A_Wt s c j i := by simp only [A_Wt, A_WN, ix, max_comm, min_comm]
  refine nodata (δ := A_prm 7) (posi_pos _) rs (h1 s hs c hc).2.1 (h1 s hs c hc).2.2 (psd_congr (h3 s hs c hc) fun i hi j hj => ?_) z
  --> i : ℕ;  hi : i < A_nb c;  j : ℕ;  hj : j < A_nb c
  --> ⊢ A_rt s c i j - A_TT s c (max i j) (min i j) - A_prm 7 * dl i j = A_rt s c i j - ∑ k ∈ range (A_nb c), (∑ l ∈ range (A_nb c), A_rt s c i l * A_Wt s c k l) * A_rt s c j k - A_prm 7 * dl i j
  have a (i) (hi : i < A_nb c) (k) (hk : k < A_nb c) : ∑ l ∈ range (A_nb c), A_rt s c i l * A_Wt s c k l =
      A_un 0 s c * A_un 1 s c * (A_PP (A_ix s c i) k - 9007199254740992) := by
    rw [h2 s hs c hc i hi k hk]; simp only [A_PN, hi, hk, and_self, if_true, A_SR, A_SW]; push_cast
    --> ⊢ … = A_un 0 s c * A_un 1 s c * (∑ x ∈ range (A_nb c), ↑(A_RN (A_ix s c i) x) * ↑(A_WN (A_ix s c k) x) - 67108864 * ∑ x ∈ range (A_nb c), ↑(A_RN (A_ix s c i) x) - 134217728 * ∑ x ∈ range (A_nb c), ↑(A_WN (A_ix s c k) x) + ↑(A_nb c) * 9007199254740992)
    rw [show (A_nb c : ℝ) = ∑ l ∈ range (A_nb c), 1 by simp]
    --> ⊢ … = A_un 0 s c * A_un 1 s c * (… + (∑ l ∈ range (A_nb c), 1) * 9007199254740992)
    simp only [mul_sum, sum_mul, ← sum_sub_distrib, ← sum_add_distrib, A_rt, A_Wt]; p1; /-> x✝ : x✝¹ < A_nb c  ⊢ A_un 0 s c * (↑(A_RN (A_ix s c i) x✝¹) - 134217728) * (A_un 1 s c * (↑(A_WN (A_ix s c k) x✝¹) - 67108864)) = A_un 0 s c * A_un 1 s c * (↑(A_RN (A_ix s c i) x✝¹) * ↑(A_WN (A_ix s c k) x✝¹) - 67108864 * ↑(A_RN (A_ix s c i) x✝¹) - 134217728 * ↑(A_WN (A_ix s c k) x✝¹) + 1 * 9007199254740992) -/ ring
  have b (i) (hi : i < A_nb c) (j) (hj : j ≤ i) : A_TT s c i j = ∑ k ∈ range (A_nb c), (∑ l ∈ range (A_nb c), A_rt s c i l * A_Wt s c k l) * A_rt s c j k := by
    refine Eq.trans ?_ (sc fun k hk => congrArg (· * A_rt s c j k) (a i hi k hk).symm)
    --> ⊢ A_TT s c i j = ∑ i_1 ∈ range (A_nb c), A_un 0 s c * A_un 1 s c * (↑(A_PP (A_ix s c i) i_1) - 9007199254740992) * A_rt s c j i_1
    simp only [A_TT, A_TN, hi, hj, and_self, if_true, one_ne_zero, if_false, A_SR, A_SP, Nat.cast_sum, Nat.cast_mul]
    --> ⊢ A_un 0 s c * A_un 0 s c * A_un 1 s c * (∑ x ∈ range (A_nb c), ↑(A_PP (A_ix s c i) x % 134217728) * ↑(A_RN (A_ix s c j) x) + 134217728 * ∑ x ∈ range (A_nb c), ↑(A_PP (A_ix s c i) x / 134217728) * ↑(A_RN (A_ix s c j) x) - 134217728 * ∑ k ∈ range (A_nb c), ↑(A_PP (A_ix s c i) k) - 9007199254740992 * ∑ x ∈ range (A_nb c), ↑(A_RN (A_ix s c j) x) + ↑(A_nb c) * 134217728 * 9007199254740992) = …
    rw [show (A_nb c : ℝ) = ∑ l ∈ range (A_nb c), 1 by simp]
    --> ⊢ … * (… + (∑ l ∈ range (A_nb c), 1) * 134217728 * 9007199254740992) = …
    simp only [mul_sum, sum_mul, ← sum_sub_distrib, ← sum_add_distrib, A_rt]; refine sc fun k _ => ?_
    --> k : ℕ;  x✝ : k < A_nb c
    --> ⊢ … * (↑(A_PP (A_ix s c i) k % 134217728) * ↑(A_RN (A_ix s c j) k) + 134217728 * (↑(A_PP (A_ix s c i) k / 134217728) * ↑(A_RN (A_ix s c j) k)) - 134217728 * ↑(A_PP (A_ix s c i) k) - 9007199254740992 * ↑(A_RN (A_ix s c j) k) + 1 * 134217728 * 9007199254740992) = A_un 0 s c * A_un 1 s c * (↑(A_PP (A_ix s c i) k) - 9007199254740992) * (A_un 0 s c * (↑(A_RN (A_ix s c j) k) - 134217728))
    generalize A_PP _ k = P
    --> P : ℕ
    --> ⊢ … * (↑(P % 134217728) * ↑(A_RN (A_ix s c j) k) + 134217728 * (↑(P / 134217728) * ↑(A_RN (A_ix s c j) k)) - 134217728 * ↑P - … + 1 * 134217728 * 9007199254740992) = A_un 0 s c * A_un 1 s c * (↑P - 9007199254740992) * …
    have : (P : ℝ) = (P % 134217728 : ℕ) + 134217728 * (P / 134217728 : ℕ) := by exact_mod_cast (Nat.mod_add_div P 134217728).symm
    rw [this]; /-> ⊢ … * (… - 134217728 * (↑(P % 134217728) + 134217728 * ↑(P / 134217728)) - … + 1 * 134217728 * 9007199254740992) = A_un 0 s c * A_un 1 s c * (↑(P % 134217728) + 134217728 * ↑(P / 134217728) - 9007199254740992) * … -/ ring
  refine congrArg (fun x => A_rt s c i j - x - _) ?_
  --> ⊢ A_TT s c (max i j) (min i j) = …
  rcases le_total j i with k | k
  --> k : j ≤ i
  · rw [max_eq_left k, min_eq_right k, b i hi j k]
  --> k : i ≤ j
  · rw [max_eq_right k, min_eq_left k, b j hj i k]; simp only [sum_mul]; p2; p1; rw [ws]; /-> x✝² : x✝³ < A_nb c;  x✝ : x✝¹ < A_nb c  ⊢ A_rt s c j x✝³ * A_Wt s c x✝³ x✝¹ * A_rt s c i x✝¹ = A_rt s c i x✝¹ * A_Wt s c x✝³ x✝¹ * A_rt s c j x✝³ -/ ring

theorem unf (hx : A_Chi.Facts) (w : St) (F : ℕ → ℕ → ℕ → F2) :
    ∑ p ∈ range A_M0, ∑ q ∈ range A_M0, ∑ s ∈ range 2, sn s p q * w.Γ2 (F s (A_pp p q) (A_pos p q)) (tp (φ p) (φ q)) =
    ∑ s ∈ range 2, ∑ c ∈ range 2, ∑ l ∈ range (A_nc c), wt (A_pi c l) (A_pj c l) * w.Γ2 (F s c l) (sy s (φ (A_pi c l)) (φ (A_pj c l))) := by
  rw [Pairs.sum hx.2.1]; symm; refine pull2.trans (sc fun c hc => ?_); refine pull2.trans (sc fun l hl => ?_)
  --> c : ℕ;  hc : c < 2;  l : ℕ;  hl : l < A_nc c  ⊢ (long)
  obtain ⟨-, o, a, b⟩ := hx.2.1.2 c hc l hl
  --> o : A_pj c l ≤ A_pi c l;  a : A_pp (A_pi c l) (A_pj c l) = c;  b : A_pos (A_pi c l) (A_pj c l) = l
  --> ⊢ (long)
  simp only [pp_comm (A_pj c l), pos_comm (A_pj c l), a, b, sum2, sy_def]; lin
  rcases o.eq_or_lt with k | k
  --> k : A_pj c l = A_pi c l  ⊢ (long)
  · simp [k, sn]
  --> k : A_pj c l < A_pi c l  ⊢ (long)
  · simp [k, sn, k.ne, k.not_gt]; ring

theorem lower (hk : Kern.Facts) (ht : Lin.Facts) (hl : A_Lst.Facts) (he : A_Eri.Facts) (hp : A_Pw.Facts) (hx : A_Chi.Facts)
    (ho : A_One.Facts) (hb : A_Baz.Facts) (h : A_Fin.Facts) : A_low ≤ (molecule 19 10 geometryA).groundEnergy := by
  refine (regular_molecule ..).le_groundEnergy_iff_states.2 fun ψ hψ => ?_
  --> ψ : (Fin 19 → Space) → ℝ;  hψ : (molecule 19 10 geometryA).IsState ψ
  --> ⊢ A_low ≤ (molecule 19 10 geometryA).energy ψ
  obtain ⟨w, rfl⟩ : ∃ w : St, w.ψ = ψ := ⟨⟨ψ, Energy.test hψ, hψ.2.2.1, hψ.2.2.2⟩, rfl⟩
  --> ⊢ A_low ≤ (molecule 19 10 geometryA).energy w.ψ
  rw [w.energy_split, enuc]
  --> ⊢ A_low ≤ w.kinE + w.pot (St.vn geometryA) + w.ps CK.k + A_enuc
  have hφ := orth hl; have hM := hx.2.2.1.1
  --> hφ : Orth A_M φ;  hM : A_M0 ≤ A_M
  have hφ0 : Orth A_M0 φ := fun p hp q hq => hφ p (hp.trans_le hM) q (hq.trans_le hM)
  have bz := w.bazley RK (LK hk) (kernel_ok hk) A_nb (fun s c i => A_sc s c i • FF s c i) A_WT
    (fun s _ c hc i hi => (FF_ty hb s hc hi).smul _) fun s hs c hc z => (nat_ok h hs hc z).imp fun x k => k.trans_eq (by
      --> s : ℕ;  hs : s < 2;  c : ℕ;  hc : c < 2;  z x : ℕ → ℝ
      --> k : quad (A_nb c) (A_WT s c) z ≤ 2 * ∑ i ∈ range (A_nb c), x i * z i - quad (A_nb c) (fun i j => A_sc s c i * A_sc s c j * A_RG s c i j) x
      --> ⊢ 2 * ∑ i ∈ range (A_nb c), x i * z i - quad (A_nb c) (fun i j => A_sc s c i * A_sc s c j * A_RG s c i j) x = 2 * ∑ i ∈ range (A_nb c), x i * z i - quad (A_nb c) (fun i j => ((R2 RK) (A_sc s c i • FF s c i)) (A_sc s c j • FF s c j)) x
      refine congrArg _ (sc fun i hi => sc fun j hj => ?_); lin; rw [RG_eq ht hl he hb s hc hi hj]; /-> i : ℕ;  hi : i < A_nb c;  j : ℕ;  hj : j < A_nb c  ⊢ x i * (A_sc s c i * A_sc s c j * ((R2 RK) (FF s c i)) (FF s c j)) * x j = x i * (A_sc s c j * (A_sc s c i * ((R2 RK) (FF s c i)) (FF s c j))) * x j -/ ring)
  --> bz : ∑ s ∈ range 2, ∑ c ∈ range 2, ∑ i ∈ range (A_nb c), ∑ j ∈ range (A_nb c), A_WT s c i j * (w.Γ2 (A_sc s c i • FF s c i)) (A_sc s c j • FF s c j) ≤ 2 * (w.ps CK.k - w.ps (LK hk).k)
  obtain ⟨hY, ⟨hC, hH⟩, hR, hβ, hW, hT, -, hn, -⟩ := h
  --> hY : ∀ w < 4, ∀ c < 2, psd (A_nY w c) fun i j => A_Y w c i j;  hC : psd A_M fun i j => A_YC i j
  --> hH : psd A_M fun i j => A_Y1 1 i j;  hR : ∀ m < A_nm, ∀ p < A_M, ∀ q < A_M, A_R m p q = -A_R m q p
  --> hβ : A_prm 3 + (1 + 1 / A_prm 2) / 4 * A_prm 4 / A_prm 3 ≤ 1
  --> hW : ∀ p < A_M, ∀ q < A_M, ∀ r < A_M, ∀ s < A_M, A_pp p q = A_pp r s ∨ A_Wd p q r s = 0
  --> hT : psd A_M fun i j => A_ht i j
  --> hn : ∀ s < 2, ∀ c < 2, A_nc c ≤ A_np c ∧ (psd (A_nb c) fun i j => A_rt s c i j - A_sc s c i * A_sc s c j * A_RG s c i j) ∧ psd (A_nb c) fun i j => A_Wt s c i j - A_WT s c i j
  have b1 : ∑ s ∈ range 2, ∑ c ∈ range 2, ∑ i ∈ range (A_nb c), ∑ j ∈ range (A_nb c),
      A_WT s c i j * w.Γ2 (A_sc s c i • FF s c i) (A_sc s c j • FF s c j) = 2 * (∑ s ∈ range 2, ∑ c ∈ range 2, ∑ l ∈ range (A_nc c),
      wt (A_pi c l) (A_pj c l) * w.Γ2 (chi s c l) (sy s (φ (A_pi c l)) (φ (A_pj c l))) + w.H2 A_M φ A_Wd) := by
    rw [w.fold φ hb.1 pp_comm A_Wd hW, ← sum_add_distrib, mul_sum]; refine sc fun s hs => ?_
    --> s : ℕ;  hs : s < 2  ⊢ (long)
    rw [← sum_add_distrib, mul_sum]; refine sc fun c hc => ?_
    --> c : ℕ;  hc : c < 2
    --> ⊢ … = 2 * (… + ∑ i ∈ range (A_np c), ∑ j ∈ range (A_np c), wt (A_pi c i) (A_pj c i) * wt (A_pi c j) (A_pj c j) * (A_Wd (A_pi c i) (A_pj c i) (A_pi c j) (A_pj c j) + A_Wd (A_pj c i) (A_pi c i) (A_pj c j) (A_pi c j) + sg s * (A_Wd (A_pj c i) (A_pi c i) (A_pi c j) (A_pj c j) + A_Wd (A_pi c i) (A_pj c i) (A_pj c j) (A_pi c j))) / 4 * (w.Γ2 (((sy s) (φ (A_pi c i))) (φ (A_pj c i)))) (((sy s) (φ (A_pi c j))) (φ (A_pj c j))))
    trans 2 * ∑ i ∈ range (A_nb c), ∑ j ∈ range (A_nb c), A_WW s c i j * w.Γ2 (FF s c i) (FF s c j)
    --> ⊢ … = 2 * ∑ i ∈ range (A_nb c), ∑ j ∈ range (A_nb c), A_WW s c i j * (w.Γ2 (FF s c i)) (FF s c j)
    · simp only [mul_sum]; refine sc fun i hi => sc fun j hj => ?_
      --> i : ℕ;  hi : i < A_nb c;  j : ℕ;  hj : j < A_nb c
      --> ⊢ … = 2 * (A_WW s c i j * (w.Γ2 (FF s c i)) (FF s c j))
      have a : 0 < A_sc s c i := posi_pos _; have b : 0 < A_sc s c j := posi_pos _
      rw [A_WT, if_pos ⟨hi, hj⟩]; lin; /-> ⊢ 2 * A_WW s c i j / (A_sc s c i * A_sc s c j) * (A_sc s c j * (A_sc s c i * (w.Γ2 (FF s c i)) (FF s c j))) = … -/ field_simp
    --> ⊢ 2 * ∑ i ∈ range (A_nb c), ∑ j ∈ range (A_nb c), A_WW s c i j * (w.Γ2 (FF s c i)) (FF s c j) = …
    have l4 (a I : ℕ) : ¬ a + I < a := by omega
    have l5 (i) (k : i ∈ range (A_nc c)) : i ∈ range (A_np c) := mem_range.2 <| (mr k).trans_le (hn s hs c hc).1
    rw [A_nb, sum_range_add]; simp only [sum_range_add]
    simp +contextual only [A_WW, FF, mr, l4, l5, if_true, if_false, Nat.add_sub_cancel_left, zero_mul, sum_const_zero, zero_add,
      ite_mul, sum_ite_eq', A_fo]
  have b2 : ∑ s ∈ range 2, ∑ c ∈ range 2, ∑ l ∈ range (A_nc c), wt (A_pi c l) (A_pj c l) * w.Γ2 (chi s c l) (sy s (φ (A_pi c l)) (φ (A_pj c l))) =
      w.H2 A_M φ (fun p q r s => if r < A_M0 ∧ s < A_M0 then ∑ t ∈ range 2, sn t r s * A_AA t (A_pp r s) (A_pos r s) p q else 0) +
      2 * ∑ π ∈ range 2, ∑ a ∈ range A_nT, ∑ p ∈ range A_M0, ∑ q ∈ range A_M0,
        w.Γ2 (tp (ll π a) (oc gt π 0 p q a + oc gt π 1 p q a)) (tp (φ p) (φ q)) := by
    have a := unf hx w fun s c l => ∑ r ∈ range A_M, ∑ t ∈ range A_M, A_AA s c l r t • tp (φ r) (φ t)
    --> a : ∑ p ∈ range A_M0, ∑ q ∈ range A_M0, ∑ s ∈ range 2, sn s p q * (w.Γ2 (∑ r ∈ range A_M, ∑ t ∈ range A_M, A_AA s (A_pp p q) (A_pos p q) r t • (tp (φ r)) (φ t))) ((tp (φ p)) (φ q)) = ∑ s ∈ range 2, ∑ c ∈ range 2, ∑ l ∈ range (A_nc c), wt (A_pi c l) (A_pj c l) * (w.Γ2 (∑ r ∈ range A_M, ∑ t ∈ range A_M, A_AA s c l r t • (tp (φ r)) (φ t))) (((sy s) (φ (A_pi c l))) (φ (A_pj c l)))
    have b := unf hx w fun s c l => ∑ π ∈ range 2, ∑ a ∈ range A_nT, tp (ll π a) (col gt π s c l a)
    --> b : ∑ p ∈ range A_M0, ∑ q ∈ range A_M0, ∑ s ∈ range 2, sn s p q * (w.Γ2 (∑ π ∈ range 2, ∑ a ∈ range A_nT, (tp (ll π a)) (col gt π s (A_pp p q) (A_pos p q) a))) ((tp (φ p)) (φ q)) = ∑ s ∈ range 2, ∑ c ∈ range 2, ∑ l ∈ range (A_nc c), wt (A_pi c l) (A_pj c l) * (w.Γ2 (∑ π ∈ range 2, ∑ a ∈ range A_nT, (tp (ll π a)) (col gt π s c l a))) (((sy s) (φ (A_pi c l))) (φ (A_pj c l)))
    refine Eq.trans ?_ ((congrArg₂ (fun x y => x + 2 * y) a b).symm.trans ?_)
    --> ⊢ … = ∑ s ∈ range 2, ∑ c ∈ range 2, ∑ l ∈ range (A_nc c), wt (A_pi c l) (A_pj c l) * (w.Γ2 (∑ r ∈ range A_M, ∑ t ∈ range A_M, A_AA s c l r t • (tp (φ r)) (φ t))) (((sy s) (φ (A_pi c l))) (φ (A_pj c l))) + 2 * ∑ s ∈ range 2, ∑ c ∈ range 2, ∑ l ∈ range (A_nc c), wt (A_pi c l) (A_pj c l) * (w.Γ2 (∑ π ∈ range 2, ∑ a ∈ range A_nT, (tp (ll π a)) (col gt π s c l a))) (((sy s) (φ (A_pi c l))) (φ (A_pj c l)))
    · simp only [mul_sum, ← sum_add_distrib]; refine sc fun s hs => sc fun c hc => sc fun l _ => ?_
      --> s : ℕ;  hs : s < 2;  c : ℕ;  hc : c < 2;  l : ℕ;  x✝ : l < A_nc c
      --> ⊢ … = … + 2 * (wt (A_pi c l) (A_pj c l) * …)
      rw [chi_split hx w hs c l _ (fun f g => by
        --> f g : Fn  ⊢ (w.Γ2 ((tp g) f)) … = sg s * (w.Γ2 ((tp f) g)) …
        simp only [sy_def]; lin; simp only [w.Γ_swap g f]; rcases sg_cases s with k | k <;> rw [k] <;> ring) hc]
      lin; ring
    --> ⊢ ∑ p ∈ range A_M0, ∑ q ∈ range A_M0, ∑ s ∈ range 2, sn s p q * (w.Γ2 (∑ r ∈ range A_M, ∑ t ∈ range A_M, A_AA s (A_pp p q) (A_pos p q) r t • (tp (φ r)) (φ t))) ((tp (φ p)) (φ q)) + 2 * ∑ p ∈ range A_M0, ∑ q ∈ range A_M0, ∑ s ∈ range 2, sn s p q * (w.Γ2 (∑ π ∈ range 2, ∑ a ∈ range A_nT, (tp (ll π a)) (col gt π s (A_pp p q) (A_pos p q) a))) ((tp (φ p)) (φ q)) = …
    · rw [w.H2_cut2 hM]; refine congrArg₂ (fun x y => x + 2 * y) ?_ ?_
      --> ⊢ … = ∑ p ∈ range A_M, ∑ q ∈ range A_M, ∑ r ∈ range A_M0, ∑ s ∈ range A_M0, (∑ t ∈ range 2, …) * (w.Γ2 ((tp (φ p)) (φ q))) ((tp (φ r)) (φ s))
      · lin; simp only [mul_sum, sum_mul]; p4; p4; p1; p1; p1; /-> x✝⁹ : ℕ;  x✝⁸ : x✝⁹ < A_M;  x✝⁷ : ℕ;  x✝⁶ : x✝⁷ < A_M;  x✝⁵ : ℕ;  x✝⁴ : x✝⁵ < A_M0;  x✝³ : ℕ;  x✝² : x✝³ < A_M0;  x✝¹ : ℕ;  x✝ : x✝¹ < 2  ⊢ sn x✝¹ x✝⁵ x✝³ * (A_AA x✝¹ (A_pp x✝⁵ x✝³) (A_pos x✝⁵ x✝³) x✝⁹ x✝⁷ * (w.Γ2 ((tp (φ x✝⁹)) (φ x✝⁷))) ((tp (φ x✝⁵)) (φ x✝³))) = sn x✝¹ x✝⁵ x✝³ * A_AA x✝¹ (A_pp x✝⁵ x✝³) (A_pos x✝⁵ x✝³) x✝⁹ x✝⁷ * (w.Γ2 ((tp (φ x✝⁹)) (φ x✝⁷))) ((tp (φ x✝⁵)) (φ x✝³)) -/ ring
      --> ⊢ ∑ p ∈ range A_M0, ∑ q ∈ range A_M0, ∑ s ∈ range 2, sn s p q * (w.Γ2 (∑ π ∈ range 2, ∑ a ∈ range A_nT, (tp (ll π a)) (col gt π s (A_pp p q) (A_pos p q) a))) ((tp (φ p)) (φ q)) = ∑ π ∈ range 2, ∑ a ∈ range A_nT, ∑ p ∈ range A_M0, ∑ q ∈ range A_M0, (w.Γ2 ((tp (ll π a)) (oc gt π 0 p q a + oc gt π 1 p q a))) ((tp (φ p)) (φ q))
      · simp only [oc, Pi.smul_apply]; lin; simp only [mul_sum]; p4; p4; p1; p1; exact sum2 _
  rw [b1, b2] at bz; clear b1 b2
  --> bz : 2 * ((w.H2 A_M φ fun p q r s => if r < A_M0 ∧ s < A_M0 then ∑ t ∈ range 2, sn t r s * A_AA t (A_pp r s) (A_pos r s) p q else 0) + 2 * ∑ π ∈ range 2, ∑ a ∈ range A_nT, ∑ p ∈ range A_M0, ∑ q ∈ range A_M0, (w.Γ2 ((tp (ll π a)) (oc gt π 0 p q a + oc gt π 1 p q a))) ((tp (φ p)) (φ q)) + w.H2 A_M φ A_Wd) ≤ 2 * (w.ps CK.k - w.ps (LK hk).k)
  obtain ⟨Z, hZ, z0, co⟩ := cost hx hl w
  --> Z : ℕ → ℕ → ℕ → ℝ
  --> hZ : ∀ π < 2, ∀ (z : ℕ → ℝ), ∃ t, quad A_nT (Z π) z = 2 * ∑ i ∈ range A_nT, t i * z i - quad A_nT (A_K π) t
  --> z0 : 0 ≤ ∑ π ∈ range 2, ((kk A_nT (Z π) w.γ) (ll π)) (ll π)
  have one := w.lift_one geometryA J (-(cc + 19 * ninf))
    ((((St.R1.sum A_M fun p => St.R1.sum A_M fun q => (St.R1.base (φ p) (φ q)).mul (A_he p q)).add
      (St.R1.sum 2 fun s => St.R1.sum A_nT fun a => St.R1.sum A_nT fun b => (St.R1.base (ll s a) (ll s b)).mul (Z s a b))).add
      ((St.R1.sum A_M fun p => St.R1.base (φ p) (eta p)).mul (-2))).add
      ((St.R1.sum 2 fun s => St.R1.sum A_nT fun a => St.R1.sum A_M0 fun p => (St.R1.base (ll s a) (φ p)).mul (A_mf s p a)).mul (-2))) fun u => by
    --> u : Fn  ⊢ (long)
    choose! τ hτ using fun s hs => hZ s hs fun i => ov (ll s i) u
    --> τ : ℕ → ℕ → ℝ
    --> hτ : ∀ s < 2, (quad A_nT (Z s) fun i => (ov (ll s i)) u) = 2 * ∑ i ∈ range A_nT, τ s i * (ov (ll s i)) u - quad A_nT (A_K s) (τ s)
    --> ⊢ (long)
    have := one_body hl hp ho hk hM u τ
    --> this : (-(cc + 19 * ninf) * (ov u) u + quad A_M A_he fun p => (ov (φ p)) u) + ∑ s ∈ range 2, (2 * ∑ i ∈ range A_nT, τ s i * (ov (ll s i)) u - quad A_nT (A_K s) (τ s)) - 2 * ∑ p ∈ range A_M, (ov (φ p)) u * (ov (eta p)) u - 2 * ∑ s ∈ range 2, ∑ a ∈ range A_nT, ∑ p ∈ range A_M0, A_mf s p a * ((ov (ll s a)) u * (ov (φ p)) u) ≤ ((kin u) u + ∫ (x : Space), St.vn geometryA x * u.f x ^ 2) + (ov J) ((ml u) u)
    --> ⊢ (long)
    rw [← sc hτ] at this
    --> this : (… + ∑ i ∈ range 2, quad A_nT (Z i) fun i_1 => (ov (ll i i_1)) u) - … - … ≤ …  ⊢ (long)
    have q (n A) (x : ℕ → ℝ) : quad n A x = ∑ i ∈ range n, ∑ j ∈ range n, A i j * (x i * x j) := by unfold quad; p1; p1; /-> x✝² : x✝³ < n;  x✝ : x✝¹ < n  ⊢ x x✝³ * A x✝³ x✝¹ * x x✝¹ = A x✝³ x✝¹ * (x x✝³ * x x✝¹) -/ ring
    simp only [q] at this; /-> this : -(cc + 19 * ninf) * (ov u) u + ∑ i ∈ range A_M, ∑ j ∈ range A_M, A_he i j * ((ov (φ i)) u * (ov (φ j)) u) + ∑ x ∈ range 2, ∑ i ∈ range A_nT, ∑ j ∈ range A_nT, Z x i j * ((ov (ll x i)) u * (ov (ll x j)) u) - … - … ≤ …  ⊢ (long) -/ linarith
  --> one : 19 * -(cc + 19 * ninf) + (∑ i ∈ range A_M, ∑ i_1 ∈ range A_M, A_he i i_1 * (w.γ (φ i)) (φ i_1) + ∑ i ∈ range 2, ∑ i_1 ∈ range A_nT, ∑ i_2 ∈ range A_nT, Z i i_1 i_2 * (w.γ (ll i i_1)) (ll i i_2) + -2 * ∑ i ∈ range A_M, (w.γ (φ i)) (eta i) + -2 * ∑ i ∈ range 2, ∑ i_1 ∈ range A_nT, ∑ i_2 ∈ range A_M0, A_mf i i_2 i_1 * (w.γ (ll i i_1)) (φ i_2)) ≤ w.kinE + w.pot (St.vn geometryA) + w.pot J.f
  have lg := w.long (LK hk) J A_nm fm A_cb _ (onsager hp hk)
  --> lg : w.pot J.f + (∑ m ∈ range A_nm, ∫ (x : Config 19), (∑ i, (fm m).f (x i) - A_cb m) ^ 2 * w.ψ x ^ 2) / 2 - (A_cb A_nm + (19 * ∑ t ∈ range ln, lc t) / 2) ≤ w.ps (LK hk).k
  have un := sum_nonneg (s := range A_nm) fun m hm => w.uncertain (fm m) (A_cb m) A_M φ (A_R m) (hR m (mem_range.1 hm))
  --> un : 0 ≤ ∑ i ∈ range A_nm, ((∫ (x : Config 19), (∑ i_1, (fm i).f (x i_1) - A_cb i) ^ 2 * w.ψ x ^ 2) + 2 * ∑ p ∈ range A_M, ∑ q ∈ range A_M, A_R i p q * (w.γ (φ p)) ((ml (fm i)) (φ q)) + ∑ p ∈ range A_M, ∑ q ∈ range A_M, ∑ r ∈ range A_M, ∑ s ∈ range A_M, A_R i p q * A_R i r s * ⟪w.E (φ p) (φ q), w.E (φ r) (φ s)⟫)
  rw [sum_add_distrib, sum_add_distrib, ← mul_sum] at un
  --> un : 0 ≤ (∑ x ∈ range A_nm, ∫ (x_1 : Config 19), (∑ i, (fm x).f (x_1 i) - A_cb x) ^ 2 * w.ψ x_1 ^ 2) + 2 * ∑ i ∈ range A_nm, … + ∑ x ∈ range A_nm, ∑ p ∈ range A_M, ∑ q ∈ range A_M, ∑ r ∈ range A_M, ∑ s ∈ range A_M, A_R x p q * A_R x r s * ⟪w.E (φ p) (φ q), w.E (φ r) (φ s)⟫
  have u1 : ∑ m ∈ range A_nm, ∑ p ∈ range A_M, ∑ q ∈ range A_M, A_R m p q * w.γ (φ p) (ml (fm m) (φ q)) =
      -2 * ∑ p ∈ range A_M, w.γ (φ p) (eta p) := by rw [mul_sum]; p2; rw [eta]; lin; /-> x✝¹ : ℕ;  x✝ : x✝¹ < A_M  ⊢ ∑ a ∈ range A_nm, ∑ q ∈ range A_M, A_R a x✝¹ q * (w.γ (φ x✝¹)) ((ml (fm a)) (φ q)) = -2 * (-1 / 2 * ∑ x ∈ range A_nm, ∑ x_1 ∈ range A_M, A_R x x✝¹ x_1 * (w.γ (φ x✝¹)) ((ml (fm x)) (φ x_1))) -/ ring
  have u2 := w.sum_EE A_RR hφ
  --> u2 : (S4 A_M fun p q r s => A_RR p q r s * ⟪w.E (φ p) (φ q), w.E (φ r) (φ s)⟫) = (w.H2 A_M φ fun p q r s => A_RR p r s q) + w.H1 A_M φ fun p r => ∑ q ∈ range A_M, A_RR p q r q
  conv_lhs at u2 => simp only [RR_eq, sum_mul, St.S4_sum]
  --> u2 : (∑ i ∈ range A_nm, S4 A_M fun p q r s => A_R i p q * A_R i r s * ⟪w.E (φ p) (φ q), w.E (φ r) (φ s)⟫) = …
  rw [u1] at un; simp only [S4] at u2; rw [u2] at un
  --> un : 0 ≤ … + 2 * (-2 * ∑ p ∈ range A_M, (w.γ (φ p)) (eta p)) + ((w.H2 A_M φ fun p q r s => A_RR p r s q) + w.H1 A_M φ fun p r => ∑ q ∈ range A_M, A_RR p q r q)
  --> u2 : ∑ i ∈ range A_nm, ∑ x ∈ range A_M, ∑ x_1 ∈ range A_M, ∑ x_2 ∈ range A_M, ∑ x_3 ∈ range A_M, A_R i x x_1 * A_R i x_2 x_3 * ⟪w.E (φ x) (φ x_1), w.E (φ x_2) (φ x_3)⟫ = …
  have g0 := (gram_list (M := A_M) (hY 0 (by omega)) A_pp A_gpos pp_lt fun p q => w.E (φ p) (φ q) - A_D1 p q • w.Ψ).trans_eq (w.sum_Gc (A_Ex 0) hφ A_D1)
  --> g0 : 0 ≤ (((w.H2 A_M φ fun p q r s => A_Ex 0 p r s q) + w.H1 A_M φ fun p r => ∑ q ∈ range A_M, A_Ex 0 p q r q) - w.H1 A_M φ fun p q => ∑ r ∈ range A_M, ∑ s ∈ range A_M, (A_Ex 0 p q r s + A_Ex 0 r s p q) * A_D1 r s) + (∑ p ∈ range A_M, ∑ q ∈ range A_M, (∑ r ∈ range A_M, ∑ s ∈ range A_M, (A_Ex 0 p q r s + A_Ex 0 r s p q) * A_D1 r s) * A_D1 p q) / 2
  have g1 := (w.Tr_pos (M := A_M) (φ := φ) (A_Ex 1) (gram_list (hY 1 (by omega)) A_pp A_gpos pp_lt)).trans_eq (w.sum_Tr _ hφ)
  --> g1 : 0 ≤ ((3 / 2 * w.H1 A_M φ fun p r => ∑ q ∈ range A_M, A_Ex 1 p q r q) - w.H2 A_M φ fun p q r s => A_Ex 1 p s r q) - 1 / 2 * w.H2 A_M φ fun p q r s => A_Ex 1 p r s q
  have g2 := w.Q_pos A_YQ hφ fun v => by
    --> v : ℕ → ℕ → Fock  ⊢ 0 ≤ S4 A_M fun p q r s => A_YQ p q r s * ⟪v p q, v r s⟫
    refine (add_nonneg (gram_list (M := A_M) (hY 2 (by omega)) A_pp A_pos pp_lt v)
      (gram_list (M := A_M) (hY 3 (by omega)) A_pp A_pos pp_lt fun p q => sn 1 p q • v p q)).trans_eq ?_
    --> ⊢ ((S4 A_M fun p q r s => (if A_pp p q = A_pp r s ∧ A_pos p q < A_nY 2 (A_pp p q) ∧ A_pos r s < A_nY 2 (A_pp p q) then A_Y 2 (A_pp p q) (A_pos p q) (A_pos r s) else 0) * ⟪v p q, v r s⟫) + S4 A_M fun p q r s => (if A_pp p q = A_pp r s ∧ A_pos p q < A_nY 3 (A_pp p q) ∧ A_pos r s < A_nY 3 (A_pp p q) then A_Y 3 (A_pp p q) (A_pos p q) (A_pos r s) else 0) * ⟪sn 1 p q • v p q, sn 1 r s • v r s⟫) = …
    rw [← St.S4_add]; refine St.S4_congr fun p _ q _ r _ s _ => ?_
    --> p : ℕ;  x✝³ : p < A_M;  q : ℕ;  x✝² : q < A_M;  r : ℕ;  x✝¹ : r < A_M;  s : ℕ;  x✝ : s < A_M
    --> ⊢ … + … = A_YQ p q r s * ⟪v p q, v r s⟫
    simp only [A_YQ, A_Eq, real_inner_smul_left, real_inner_smul_right]; /-> ⊢ … + … * (sn 1 r s * (sn 1 p q * ⟪v p q, v r s⟫)) = ((if A_pp p q = A_pp r s ∧ A_pos p q < A_nY 2 (A_pp p q) ∧ A_pos r s < A_nY 2 (A_pp p q) then A_Y 2 (A_pp p q) (A_pos p q) (A_pos r s) else 0) + (if A_pp p q = A_pp r s ∧ A_pos p q < A_nY 3 (A_pp p q) ∧ A_pos r s < A_nY 3 (A_pp p q) then A_Y 3 (A_pp p q) (A_pos p q) (A_pos r s) else 0) * (sn 1 p q * sn 1 r s)) * ⟪v p q, v r s⟫ -/ ring
  --> g2 : 0 ≤ (w.H2 A_M φ A_YQ + w.H1 A_M φ fun p r => ∑ q ∈ range A_M, (A_YQ q p r q + A_YQ p q q r - 2 * A_YQ q p q r - 2 * A_YQ p q r q)) + ∑ p ∈ range A_M, ∑ q ∈ range A_M, (4 * A_YQ p q p q - 2 * A_YQ p q q p)
  have g3 := w.con_pos (K := A_YC) hφ hC fun i j => by simp only [A_YC, max_comm, min_comm]
  --> g3 : (w.H2 A_M φ fun p q r s => if q = s then A_YC p r else 0) ≤ 18 * w.H1 A_M φ A_YC
  have g4 := w.hole_pos (K := A_Y1 1) hφ hH
  --> g4 : w.H1 A_M φ (A_Y1 1) ≤ 2 * ∑ p ∈ range A_M, A_Y1 1 p p
  have g5 : 0 ≤ w.H1 A_M φ A_ht := w.γ_pos hT φ
  have o2 : ∑ s ∈ range 2, ∑ a ∈ range A_nT, ∑ b ∈ range A_nT, Z s a b * w.γ (ll s a) (ll s b) = ∑ π ∈ range 2, kk A_nT (Z π) w.γ (ll π) (ll π) := rfl
  rw [← St.H1, o2, cc] at one
  --> one : 19 * -(A_lim 0 + A_dlt 0 + A_dlt 1 + 19 * ninf) + (w.H1 A_M φ A_he + ∑ π ∈ range 2, ((kk A_nT (Z π) w.γ) (ll π)) (ll π) + … + …) ≤ …
  unfold A_ht at g5; unfold A_Wd at bz
  simp only [w.H1_add, w.H1_sub, w.H1_mul, w.H1_cut hM] at g5
  simp only [w.H2_add, w.H2_sub, w.H2_mul, w.H2_cut hM] at bz
  rw [w.sum_Gc _ hφ0, w.sum_Tr _ hφ0] at co
  simp only [A_low, A_mG, A_mX]; unfold A_mG A_mX at g5; simp only [A_k0, A_k1] at g5 bz ⊢
  linear_combination (1 / 2) * bz + co + one + lg + (1 / 2) * un + g0 + g1 + g2 + g3 + g4 + g5 + mul_le_mul_of_nonneg_right hβ z0
end S.A_
end
end

-- Module B_Lst
def B_Lst.Facts : Prop :=
  (((Numerics.«B_no») ≤ (Numerics.«B_na»)) ∧ ((Numerics.«B_n1» ≤ (Numerics.«ntri»)) ∧ ((Numerics.«B_M») ≤ (Numerics.«ntri»)))) ∧
  (∀ «i» : ℕ, «i» < (Numerics.«B_M») → ((0 : ℝ) < (Numerics.«B_GW» «i» «i»))) ∧
  (∀ «p» : ℕ, «p» < (Numerics.«B_M») → (∀ «q» : ℕ, «q» < (Numerics.«B_M») → (((Numerics.«B_par» «q») = (Numerics.«B_par» «p»)) ∨ ((Numerics.«B_GU» «p» «q») = (0 : ℝ))))) ∧
  (∀ «p» : ℕ, «p» < (Numerics.«B_M») → (∀ «i» : ℕ, «i» < (Numerics.«B_na») → ((«i» < (Numerics.«B_len» «p»)) ∨ ((Numerics.«B_C» «p» «i») = (0 : ℝ))))) ∧
  (∀ «i» : ℕ, «i» < (Numerics.«B_na») → ((«i» < (Numerics.«B_no»)) ∨ ((Numerics.«B_gz» «i») = (0 : ℝ)))) ∧
  True
section
noncomputable section
namespace S.B_
open QM Finset Numerics

def e (p i : ℕ) : Fn := ev p (B_ex i) (B_gx i) (B_gy i) (B_gz i)
theorem ex_pos (i) : 0 < B_ex i := posi_pos _
theorem e_par (p i) : Par p (e p i) := ev_par p
theorem e_congr {p q : ℕ} (h : p % 2 = q % 2) : e p = e q := by unfold e; rw [ev_congr h]
theorem ov_e (p i j) : ov (e p i) (e p j) = B_ov p i j := ev_ov (ex_pos _) (ex_pos _) p
theorem par_lt (p) : B_par p < 2 := Nat.mod_lt _ two_pos
theorem par_mod (p) : B_par p % 2 = B_par p := Nat.mod_mod _ _
def comb (n : ℕ) (ix : ℕ → ℕ) (c : ℕ → ℕ → ℝ) (p : ℕ) : Fn := ∑ i ∈ range n, c p i • e (B_par p) (ix i)
theorem comb_par (n ix c p) : Par (B_par p) (comb n ix c p) := Par.sum fun _ _ => (e_par _ _).smul _
theorem ov_comb (n ix c p) {q f} (hf : Par (B_par q) f) : ov (comb n ix c p) f =
    if B_par p = B_par q then ∑ i ∈ range n, c p i * ov (e (B_par q) (ix i)) f else 0 := by
  split_ifs with h
  --> h : B_par p = B_par q  ⊢ (ov (comb n ix c p)) f = ∑ i ∈ range n, c p i * (ov (e (B_par q) (ix i))) f
  · rw [comb, bil_l, h]
  --> h : ¬B_par p = B_par q  ⊢ (ov (comb n ix c p)) f = 0
  · exact (comb_par _ _ _ _).ov hf (by rwa [par_mod, par_mod])
def φ : ℕ → Fn := comb B_na id B_C
theorem φ_par (p) : Par (B_par p) (φ p) := comb_par _ _ _ _
def g (d : ℕ) : Fn := gs (B_ex (B_hi d)) (B_gx (B_hi d)) (B_gy (B_hi d)) (B_zz d)
def ao (a : ℕ) : Fn := e (B_fl a) (B_hi a)

theorem geo : geometryB = nucleiOf 5 B_NZ B_NX := rfl
theorem enuc : nuclearRepulsion geometryB = B_enuc := by rw [geo, nuclearRepulsion_nucleiOf]; /-> ⊢ ∑ a ∈ range 5, ∑ b ∈ range a, B_NZ a * B_NZ b / √(∑ k ∈ range 3, (B_NX a k - B_NX b k) ^ 2) = B_enuc -/ rfl

variable (h : B_Lst.Facts)
include h
theorem orth : Orth B_M φ := by
  have := orbitals_of_gramSchmidt (M := B_M) (n := B_M) (b := fun p => (comb B_na id B_C0 p).f) (U := B_GU) (fun _ _ => Fn.trial _) B_S0 dl B_GW
    (fun p _ q _ => by rw [← ov_def, ov_comb _ _ _ _ (comb_par _ _ _ _)]; simp only [comb, bil_r, ov_e]; /-> p : ℕ;  x✝¹ : p < B_M;  q : ℕ;  x✝ : q < B_M  ⊢ (if B_par p = B_par q then ∑ x ∈ range B_na, B_C0 p x * ∑ x_1 ∈ range B_na, B_C0 q x_1 * B_ov (B_par q) (id x) (id x_1) else 0) = B_S0 p q -/ rfl)
    (fun j hj i hi => by
      --> j : ℕ;  hj : j < B_M;  i : ℕ;  hi : i ≤ j
      --> ⊢ B_GW i j = ∑ p ∈ range B_M, dl j p * ∑ q ∈ range B_M, B_S0 p q * dl i q - ∑ k ∈ range i, B_GW k j * B_GW k i / B_GW k k
      rw [B_GW, sum_dl hj]; /-> ⊢ B_S0 j i - … = ∑ q ∈ range B_M, B_S0 j q * dl i q - ∑ k ∈ range i, B_GW k j * B_GW k i / B_GW k k -/ simp only [mul_comm _ (dl _ _), sum_dl (hi.trans_lt hj)])
    (fun i p => by rw [B_GU]) h.2.1
  --> this : Orbitals B_M (combine B_M (fun p => (comb B_na id B_C0 p).f) B_GU)
  have k (p) (hp : p < B_M) : combine B_M (fun p => (comb B_na id B_C0 p).f) B_GU p = (φ p).f := by
    ext x; simp only [combine, φ, comb, Fn.sum_f, Fn.smul_f, B_C, mul_sum, sum_mul]; p2
    --> x : Space;  x✝ : x✝¹ < B_na
    --> ⊢ ∑ a ∈ range B_M, B_GU p a * (B_C0 a x✝¹ * (e (B_par a) (id x✝¹)).f x) = ∑ i ∈ range B_M, B_GU p i * B_C0 i x✝¹ * (e (B_par p) (id x✝¹)).f x
    refine sc fun q hq => ?_; /-> q : ℕ;  hq : q < B_M  ⊢ B_GU p q * (B_C0 q x✝¹ * (e (B_par q) (id x✝¹)).f x) = B_GU p q * B_C0 q x✝¹ * (e (B_par p) (id x✝¹)).f x -/ rcases h.2.2.1 p hp q hq with k | k <;> rw [k] <;> ring
  intro p hp q hq; rw [ov_def, ← k p hp, ← k q hq]; /-> p : ℕ;  hp : p < B_M;  q : ℕ;  hq : q < B_M  ⊢ ∫ (x : Space), combine B_M (fun p => (comb B_na id B_C0 p).f) B_GU p x * combine B_M (fun p => (comb B_na id B_C0 p).f) B_GU q x = dl p q -/ exact (this.overlap p hp q hq).trans (by simp [dl])

theorem ao_g {a} (ha : a < B_n1) : ao a = (1 / 2 : ℝ) • (g (B_hi a) + sg (B_fl a) • g (B_d1 a)) ∧ B_hi a < B_n1 ∧ B_d1 a < B_n1 := by
  have := h.1.1
  --> this : B_no ≤ B_na
  have hi : B_hi a < B_na := by unfold B_hi B_n1 at *; /-> ha : a < B_na + B_no  ⊢ (if a < B_na then a else a - B_na) < B_na -/ split_ifs <;> omega
  unfold ao B_d1 B_n1; generalize B_hi a = i at *; generalize B_fl a = p
  --> i : ℕ;  hi : i < B_na;  p : ℕ
  --> ⊢ e p i = (1 / 2) • (g i + sg p • g (if i < B_no then B_na + i else i)) ∧ i < B_na + B_no ∧ (if i < B_no then B_na + i else i) < B_na + B_no
  split_ifs with k
  --> k : i < B_no
  --> ⊢ e p i = (1 / 2) • (g i + sg p • g (B_na + i)) ∧ i < B_na + B_no ∧ B_na + i < B_na + B_no
  · simp [e, ev, g, B_zz, B_hi, B_fl, hi, k]; /-> ⊢ i < B_na + B_no -/ omega
  --> k : ¬i < B_no  ⊢ e p i = (1 / 2) • (g i + sg p • g i) ∧ i < B_na + B_no ∧ i < B_na + B_no
  · simp [e, ev, g, B_zz, B_hi, B_fl, hi, (h.2.2.2.2.1 i hi).resolve_left k]; omega

theorem φ_ao {p} (hp : p < B_M) : φ p = ∑ i ∈ range (B_len p), B_C p i • ao (B_par p * B_na + i) := by
  have := h.1.1; have := par_lt p
  --> this✝ : B_no ≤ B_na;  this : B_par p < 2
  rw [← sum_cut (n := B_na) (by unfold B_len; split_ifs <;> omega)]; refine sc fun i hi => ?_
  --> i : ℕ;  hi : i < B_na
  --> ⊢ B_C p i • e (B_par p) (id i) = if i < B_len p then B_C p i • ao (B_par p * B_na + i) else 0
  split_ifs with k
  --> k : i < B_len p  ⊢ B_C p i • e (B_par p) (id i) = B_C p i • ao (B_par p * B_na + i)
  · interval_cases B_par p <;> simp [ao, B_fl, B_hi, hi]
  --> k : ¬i < B_len p  ⊢ B_C p i • e (B_par p) (id i) = 0
  · simp [(h.2.2.2.1 p hp i hi).resolve_left k]
omit h in
theorem win_lt {p i} (hi : i < B_len p) : B_par p * B_na + i < B_n1 := by
  have := par_lt p; unfold B_len B_n1 at *; /-> hi : i < if B_par p = 0 then B_na else B_no;  this : B_par p < 2  ⊢ B_par p * B_na + i < B_na + B_no -/ interval_cases B_par p <;> simp at hi <;> omega
end S.B_
end
end

-- Module B_Pw
def B_Pw.Facts : Prop :=
  (Numerics.psd ((Numerics.«B_nm») + (1 : ℕ)) fun «m» «n» : ℕ => ((if («n» = (Numerics.«B_nm»)) then ((2 : ℝ) * (Numerics.«B_cb» «m»)) else (Numerics.«dl» «m» «n»)) - (∑ «t» ∈ Finset.range (Numerics.«ln»), (∑ «s» ∈ Finset.range Numerics.«B_ns», ((Numerics.«B_Fq» «m» «t» … (the rest restates the numerics in Lean)
section
noncomputable section
namespace S.B_
open QM Finset Numerics

def V : Fn := ∑ k ∈ range B_nV, B_cV k • e 0 (B_oP + k)
def J : Fn := ∑ j ∈ range B_nJ, B_Fc B_nm (B_nf + j) • e 0 (B_oP + (5 * nn + j))
def fm (m : ℕ) : Fn := ∑ j ∈ range B_nf, B_Fc m j • e (B_pf m) (B_oA + j)

variable (h : B_Pw.Facts)
include h

theorem pointwise (w) (hw : w < 2) (r : Space) : -B_lim w ≤ (∑ k ∈ range B_nP, B_tot w k • e 0 (B_oP + k)).f r := by
  wlog hz : 0 ≤ r 2
  --> this : B_Pw.Facts → ∀ w < 2, ∀ (r : Space), 0 ≤ r.ofLp 2 → -B_lim w ≤ (∑ k ∈ range B_nP, B_tot w k • e 0 (B_oP + k)).f r
  --> hz : ¬0 ≤ r.ofLp 2
  · have := this h w hw (mir r) (by simp; linarith)
    --> this : -B_lim w ≤ (∑ k ∈ range B_nP, B_tot w k • e 0 (B_oP + k)).f (mir r)
    rwa [Par.sum (fun k _ => (e_par 0 _).smul _) r, sg_zero, one_mul] at this
  --> hz : 0 ≤ r.ofLp 2
  obtain ⟨-, -, -, ⟨-, hX⟩, h1, h2, h3, -⟩ := h
  --> hX : ∀ k < B_nP + B_nP, ∀ e < 3, |B_PX e k| ≤ 2048
  --> h1 : ∀ w < 2, B_nN w ≤ B_nP + B_nP ∧ (∀ k < B_nP + B_nP, k < B_nN w ∨ 0 ≤ B_tc w k) ∧ (∀ e < 3, (B_lo w (B_root w) e ≤ if e = 2 then 0 else -4096) ∧ 4096 ≤ B_up w (B_root w) e) ∧ ∑ k ∈ range (B_nN w), (if B_tc w k < 0 then -B_tc w k else 0) * g1 (B_ex (B_pk k)) 0 2048 ≤ B_lim w
  --> h2 : ∀ w < 2, ∀ b < B_root w + 1, b < B_nl w ∨ B_ch w b 0 < b ∧ B_ch w b 1 < b ∧ B_lo w (B_ch w b 1) (B_ax w b) ≤ B_up w (B_ch w b 0) (B_ax w b) ∧ ∀ e < 3, B_lo w (B_ch w b 0) e ≤ B_lo w b e ∧ B_up w b e ≤ B_up w (B_ch w b 1) e ∧ (e = B_ax w b ∨ B_up w b e ≤ B_up w (B_ch w b 0) e ∧ B_lo w (B_ch w b 1) e ≤ B_lo w b e)
  --> h3 : ∀ w < 2, ∀ b < B_nl w, (∀ e < 3, B_lo w b e < B_up w b e) ∧ (∀ k < B_bn w b, B_bi w b k < B_nP + B_nP ∧ (k = 0 ∨ B_bi w b (k - 1) < B_bi w b k)) ∧ (∀ k < B_bm w b, B_bj w b k < B_nN w ∧ (k = 0 ∨ B_bj w b (k - 1) < B_bj w b k)) ∧ B_blk w b = 0
  obtain ⟨hn, hpos, hroot, hfar⟩ := h1 w hw
  --> hn : B_nN w ≤ B_nP + B_nP;  hpos : ∀ k < B_nP + B_nP, k < B_nN w ∨ 0 ≤ B_tc w k
  --> hroot : ∀ e < 3, (B_lo w (B_root w) e ≤ if e = 2 then 0 else -4096) ∧ 4096 ≤ B_up w (B_root w) e
  --> hfar : ∑ k ∈ range (B_nN w), (if B_tc w k < 0 then -B_tc w k else 0) * g1 (B_ex (B_pk k)) 0 2048 ≤ B_lim w
  let x (e : ℕ) : ℝ := if e = 0 then r 0 else if e = 1 then r 1 else r 2
  let G (k : ℕ) : ℝ := g1 (B_ex (B_pk k)) (B_PX 0 k) (x 0) * g1 (B_ex (B_pk k)) (B_PX 1 k) (x 1) * g1 (B_ex (B_pk k)) (B_PX 2 k) (x 2)
  let c (k : ℕ) : ℝ := if B_tc w k < 0 then -B_tc w k else 0
  let d (k : ℕ) : ℝ := if B_tc w k < 0 then 0 else B_tc w k
  have hc (k) : 0 ≤ c k := by simp only [c]; /-> ⊢ 0 ≤ if B_tc w k < 0 then -B_tc w k else 0 -/ split_ifs <;> linarith
  have hd (k) : 0 ≤ d k := by simp only [d]; /-> ⊢ 0 ≤ if B_tc w k < 0 then 0 else B_tc w k -/ split_ifs <;> linarith
  have hG (k) : 0 ≤ d k * G k := mul_nonneg (hd k) (by simp only [G, g1]; /-> k : ℕ  ⊢ 0 ≤ Real.exp (-(B_ex (B_pk k) * sqr (x 0 - B_PX 0 k))) * Real.exp (-(B_ex (B_pk k) * sqr (x 1 - B_PX 1 k))) * Real.exp (-(B_ex (B_pk k) * sqr (x 2 - B_PX 2 k))) -/ positivity)
  have e1 : (∑ k ∈ range B_nP, B_tot w k • e 0 (B_oP + k)).f r = ∑ k ∈ range (B_nP + B_nP), d k * G k - ∑ k ∈ range (B_nN w), c k * G k := by
    trans ∑ k ∈ range (B_nP + B_nP), B_tc w k * G k
    --> ⊢ (∑ k ∈ range B_nP, B_tot w k • e 0 (B_oP + k)).f r = ∑ k ∈ range (B_nP + B_nP), B_tc w k * G k
    · rw [sum_range_add, ← sum_add_distrib, Fn.sum_f]; refine sc fun k hk => ?_
      --> k : ℕ;  hk : k < B_nP
      --> ⊢ (B_tot w k • e 0 (B_oP + k)).f r = B_tc w k * G k + B_tc w (B_nP + k) * G (B_nP + k)
      simp [e, ev, gs_g1 (ex_pos _), G, x, B_tc, B_pk, B_PX, hk]; split_ifs with z
      --> z : B_gz (B_oP + k) = 0  ⊢ (long)
      · rw [z, neg_zero]; ring
      --> z : ¬B_gz (B_oP + k) = 0  ⊢ (long)
      · ring
    --> ⊢ ∑ k ∈ range (B_nP + B_nP), B_tc w k * G k = …
    · rw [← sum_cut hn, ← sum_sub_distrib]; refine sc fun k hk => ?_
      --> k : ℕ;  hk : k < B_nP + B_nP  ⊢ B_tc w k * G k = d k * G k - if k < B_nN w then c k * G k else 0
      have := hpos k hk; simp only [c, d]; /-> this : k < B_nN w ∨ 0 ≤ B_tc w k  ⊢ B_tc w k * G k = (if B_tc w k < 0 then 0 else B_tc w k) * G k - if k < B_nN w then (if B_tc w k < 0 then -B_tc w k else 0) * G k else 0 -/ split_ifs <;> first | ring1 | grind
  rw [e1]; suffices ∑ k ∈ range (B_nN w), c k * G k ≤ B_lim w + ∑ k ∈ range (B_nP + B_nP), d k * G k by linarith
  by_cases hf : ∃ e < 3, 2 * 2048 < |x e|
  --> hf : ∃ e < 3, 2 * 2048 < |x e|
  · refine le_trans (sum_le_sum fun k hk => mul_le_mul_of_nonneg_left ?_ (hc k)) (hfar.trans (le_add_of_nonneg_right (sum_nonneg fun k _ => hG k)))
    --> k : ℕ;  hk : k ∈ range (B_nN w)  ⊢ G k ≤ g1 (B_ex (B_pk k)) 0 2048
    exact far (ex_pos _) (fun e => B_PX e k) x (hX k ((mem_range.1 hk).trans_le hn)) hf
  --> hf : ¬∃ e < 3, 2 * 2048 < |x e|
  obtain ⟨b, hb, hx⟩ := tree (h2 w hw) x (B_root w) (by omega) fun e he => by
    --> e : ℕ;  he : e < 3  ⊢ B_lo w (B_root w) e ≤ x e ∧ x e ≤ B_up w (B_root w) e
    have a := abs_le.1 (not_lt.1 fun k => hf ⟨e, he, k⟩); obtain ⟨l, u⟩ := hroot e he
    --> a : -(2 * 2048) ≤ x e ∧ x e ≤ 2 * 2048;  l : B_lo w (B_root w) e ≤ if e = 2 then 0 else -4096
    --> u : 4096 ≤ B_up w (B_root w) e
    refine ⟨l.trans ?_, by linarith⟩; split_ifs with k
    --> k : e = 2  ⊢ 0 ≤ x e
    · simpa [k, x] using hz
    --> k : ¬e = 2  ⊢ -4096 ≤ x e
    · linarith
  --> b : ℕ;  hb : b < B_nl w;  hx : ∀ e < 3, B_lo w b e ≤ x e ∧ x e ≤ B_up w b e
  obtain ⟨b1, b2, b4, b3⟩ := h3 w hw b hb
  --> b1 : ∀ e < 3, B_lo w b e < B_up w b e
  --> b2 : ∀ k < B_bn w b, B_bi w b k < B_nP + B_nP ∧ (k = 0 ∨ B_bi w b (k - 1) < B_bi w b k)
  --> b4 : ∀ k < B_bm w b, B_bj w b k < B_nN w ∧ (k = 0 ∨ B_bj w b (k - 1) < B_bj w b k)
  --> b3 : B_blk w b = 0
  refine le_trans ?_ (add_le_add le_rfl (sub_sum b2 (fun k => d k * G k) hG))
  --> ⊢ ∑ k ∈ range (B_nN w), c k * G k ≤ B_lim w + ∑ k ∈ range (B_bn w b), d (B_bi w b k) * G (B_bi w b k)
  have nr := sub_sum b4 (fun k => B_bx w b k - c k * G k) fun k => by
    --> k : ℕ  ⊢ 0 ≤ B_bx w b k - c k * G k
    simp only [B_bx, c]; split_ifs with z
    --> z : B_tc w k < 0
    --> ⊢ 0 ≤ -B_tc w k * Real.exp (-(B_ex (B_pk k) * ∑ e ∈ range 3, sqr (gap (B_PX e k) (B_lo w b e) (B_up w b e)))) - -B_tc w k * G k
    · exact sub_nonneg.2 (mul_le_mul_of_nonneg_left (near (ex_pos _) (fun e => B_PX e k) x _ _ hx) (by linarith))
    --> z : ¬B_tc w k < 0  ⊢ 0 ≤ 0 - 0 * G k
    · simp
  --> nr : ∑ k ∈ range (B_bm w b), (B_bx w b (B_bj w b k) - c (B_bj w b k) * G (B_bj w b k)) ≤ ∑ k ∈ range (B_nN w), (B_bx w b k - c k * G k)
  simp only [sum_sub_distrib] at nr
  --> nr : ∑ x ∈ range (B_bm w b), B_bx w b (B_bj w b x) - ∑ x ∈ range (B_bm w b), c (B_bj w b x) * G (B_bj w b x) ≤ ∑ x ∈ range (B_nN w), B_bx w b x - ∑ x ∈ range (B_nN w), c x * G x
  suffices ∑ k ∈ range (B_bm w b), c (B_bj w b k) * G (B_bj w b k) ≤ (B_lim w - ∑ k ∈ range (B_nN w), B_bx w b k +
    ∑ k ∈ range (B_bm w b), B_bx w b (B_bj w b k)) + ∑ k ∈ range (B_bn w b), d (B_bi w b k) * G (B_bi w b k) by linarith
  refine block (X := fun e k => B_PX e (B_bj w b k)) (Y := fun e k => B_PX e (B_bi w b k)) (lo := B_lo w b) (h := fun e => (B_up w b e - B_lo w b e) / 8)
    (fun _ => ex_pos _) (fun _ => ex_pos _) (fun k _ => hc _) (fun k _ => hd _) (fun e he => by linarith [b1 e he]) ?_ x
    fun e he => ⟨(hx e he).1, by linarith [(hx e he).2]⟩
  intro i hi j hj l hl u hu v hv t ht
  --> i : ℕ;  hi : i < 8;  j : ℕ;  hj : j < 8;  l : ℕ;  hl : l < 8;  u : ℕ;  hu : u < 2;  v : ℕ;  hv : v < 2
  --> t : ℕ;  ht : t < 2  ⊢ (long)
  simp only [B_blk, sum_eq_zero_iff, mem_range, ite_eq_left_iff, one_ne_zero, imp_false, not_not] at b3
  refine (b3 i hi j hj l hl u hu v hv t ht).trans_eq ?_
  simp only [add_assoc, mul_sum, ← sum_add_distrib, d, add_right_inj]; p1; /-> x✝ : x✝¹ < B_bn w b  ⊢ (long) -/ ring

theorem poinc (v : Fn) : 0 ≤ ov V (ml v v) + B_lim 0 * ov v v + B_lim 1 * kin v v + ∑ p ∈ range 2, ∑ k ∈ range B_nP,
    B_cP k / p32 (cpi / B_ex (B_oP + k)) * ov (e p (B_oP + k)) v ^ 2 := by
  rw [sum_comm]
  --> ⊢ 0 ≤ … + ∑ y ∈ range B_nP, ∑ x ∈ range 2, B_cP y / p32 (cpi / B_ex (B_oP + y)) * (ov (e x (B_oP + y))) v ^ 2
  refine poincare v V B_nP B_cP (fun k => B_ex (B_oP + k)) _ _ _ (fun _ => ex_pos _) (fun _ => posi_pos _) (fun r => ?_) fun r => ?_
  --> r : Space
  --> ⊢ -B_lim 0 ≤ (V + ∑ k ∈ range B_nP, B_cP k • ev 0 (B_ex (B_oP + k)) (B_gx (B_oP + k)) (B_gy (B_oP + k)) (B_gz (B_oP + k))).f r
  · have := pointwise h 0 two_pos r
    --> this : -B_lim 0 ≤ (∑ k ∈ range B_nP, B_tot 0 k • e 0 (B_oP + k)).f r
    simpa only [B_tot, if_true, add_smul, sum_add_distrib, ite_smul, zero_smul, sum_cut h.2.2.2.1.1, V, e] using this
  --> r : Space
  --> ⊢ (∑ k ∈ range B_nP, (B_cP k / B_ex (B_oP + k)) • ev 0 (B_ex (B_oP + k)) (B_gx (B_oP + k)) (B_gy (B_oP + k)) (B_gz (B_oP + k))).f r ≤ B_lim 1
  · have := pointwise h 1 one_lt_two r
    --> this : -B_lim 1 ≤ (∑ k ∈ range B_nP, B_tot 1 k • e 0 (B_oP + k)).f r
    simpa only [B_tot, one_ne_zero, if_false, Fn.sum_f, Fn.smul_f, neg_mul, sum_neg_distrib, neg_le_neg_iff, e] using this

variable (hk : Kern.Facts)
include hk
theorem pot_le (u : Fn) : ov V (ml u u) - 19 * ninf * ov u u - 152 * neps * kin u u ≤
    (∫ x, St.vn geometryB x * u.f x ^ 2) + ov J (ml u u) := by
  have e1 : V = J - ∑ a ∈ range 5, B_NZ a • ∑ i ∈ range nn, nc i • gs (nt i) (B_NX a 0) (B_NX a 1) 0 := by
    rw [V, B_nV, sum_range_add, sub_eq_neg_add]; congr 1
    --> ⊢ ∑ x ∈ range (5 * nn), B_cV x • e 0 (B_oP + x) = -…
    · simp only [smul_sum]; rw [← sum_range_div_mod, ← sum_neg_distrib]; refine sc fun k k1 => ?_
      --> k : ℕ;  k1 : k < 5 * nn
      --> ⊢ B_cV k • e 0 (B_oP + k) = -(B_NZ (k / nn) • nc (k % nn) • gs (nt (k % nn)) (B_NX (k / nn) 0) (B_NX (k / nn) 1) 0)
      rw [e, h.2.2.1.1 k (by unfold B_nV; omega), h.2.2.1.2 k k1, ev_plane]
      --> ⊢ B_cV k • gs (nt (k % nn)) (B_gx (B_oP + k)) (B_gy (B_oP + k)) 0 = …
      simp [B_cV, B_gx, B_gy, k1, smul_smul]
    --> ⊢ ∑ x ∈ range B_nJ, B_cV (5 * nn + x) • e 0 (B_oP + (5 * nn + x)) = J
    · exact sc fun j _ => by simp [B_cV]
  have e2 : ∫ x, St.vn geometryB x * u.f x ^ 2 = -∑ a ∈ range 5, B_NZ a * ∫ x, 1 / ‖x - !₂[B_NX a 0, B_NX a 1, 0]‖ * u.f x ^ 2 := by
    have z (a) : B_NX a 2 = 0 := by simp [B_NX]
    simp only [← integral_const_mul]; rw [← integral_finsetSum _ fun _ _ => by fun_prop, ← integral_neg]
    --> ⊢ … = ∫ (a : WithLp 2 (Fin 3 → ℝ)), -∑ i ∈ range 5, B_NZ i * (1 / ‖a - !₂[B_NX i 0, B_NX i 1, 0]‖ * u.f a ^ 2)
    congr 1; ext x; rw [St.vn, geo, sum_nucleiOf, neg_mul, sum_mul]; congr 1; p1; simp only [z]; /-> x : Space;  x✝¹ : ℕ;  x✝ : x✝¹ < 5  ⊢ B_NZ x✝¹ / ‖x - !₂[B_NX x✝¹ 0, B_NX x✝¹ 1, 0]‖ * u.f x ^ 2 = B_NZ x✝¹ * (1 / ‖x - !₂[B_NX x✝¹ 0, B_NX x✝¹ 1, 0]‖ * u.f x ^ 2) -/ ring
  have H (a) := nuc_form hk u (B_NX a 0) (B_NX a 1) 0
  --> H : ∀ (a : ℕ), ∫ (r : WithLp 2 (Fin 3 → ℝ)), 1 / ‖r - !₂[B_NX a 0, B_NX a 1, 0]‖ * u.f r ^ 2 ≤ (ov (∑ i ∈ range nn, nc i • gs (nt i) (B_NX a 0) (B_NX a 1) 0)) ((ml u) u) + ninf * (ov u) u + 8 * neps * (kin u) u
  rw [e1, e2, map_sub, LinearMap.sub_apply, bil_l]
  --> ⊢ (ov J) ((ml u) u) - ∑ i ∈ range 5, B_NZ i * (ov (∑ i_1 ∈ range nn, nc i_1 • gs (nt i_1) (B_NX i 0) (B_NX i 1) 0)) ((ml u) u) - 19 * ninf * (ov u) u - 152 * neps * (kin u) u ≤ (-∑ a ∈ range 5, B_NZ a * ∫ (x : WithLp 2 (Fin 3 → ℝ)), 1 / ‖x - !₂[B_NX a 0, B_NX a 1, 0]‖ * u.f x ^ 2) + (ov J) ((ml u) u)
  simp only [sum_range_succ _ 4, sum_range_succ _ 3, sum_range_succ _ 2, sum2, B_NZ, if_true, if_false, Nat.reduceEqDiff, one_ne_zero, OfNat.ofNat_ne_zero]
  linarith [H 0, H 1, H 2, H 3, H 4]

theorem onsager (x : Config 19) : ∑ i, J.f (x i) + (∑ m ∈ range B_nm, (∑ i, (fm m).f (x i) - B_cb m) ^ 2) / 2 -
    (B_cb B_nm + 19 * (∑ t ∈ range ln, lc t) / 2) ≤ ∑ i, ∑ j ∈ Iio i, (LK hk).k ‖x i - x j‖ := by
  let L : Fn →ₗ[ℝ] ℝ := ⟨⟨fun f => ∑ i, f.f (x i), fun _ _ => sum_add_distrib⟩, fun _ _ => by simp [mul_sum]⟩
  have hL (f : Fn) : ∑ i, f.f (x i) = L f := rfl
  let ξ (m : ℕ) : ℝ := if m < B_nm then L (fm m) - B_cb m else 1
  have := sum_le_sum (s := range ln) fun t ht => ons1 (hk.2.1 t (mem_range.1 ht)).1 (hk.2.1 t (mem_range.1 ht)).2 (range B_ns)
    (fun s => ∑ m ∈ range (B_nm + 1), ξ m * B_Fq m t s) (fun s => B_ex (B_ai (s / 2))) (fun s => B_gx (B_ai (s / 2)))
    (fun s => B_gy (B_ai (s / 2))) (fun s => sg (s % 2) * B_gz (B_ai (s / 2))) (fun _ => ex_pos _) (fun s hs => by simp [B_Fq, B_F, hs]) x
  refine le_trans ?_ (this.trans_eq (pull2.trans (sum_congr rfl fun _ _ => pull2)))
  simp only [hL, sum_sub_distrib, ← sum_div, ← mul_sum]
  have a : ∑ t ∈ range ln, L (∑ s ∈ range B_ns, (∑ m ∈ range (B_nm + 1), ξ m * B_Fq m t s) •
      gs (B_ex (B_ai (s / 2))) (B_gx (B_ai (s / 2))) (B_gy (B_ai (s / 2))) (sg (s % 2) * B_gz (B_ai (s / 2)))) =
      ∑ m ∈ range B_nm, ξ m * L (fm m) + L J := by
    trans ∑ m ∈ range (B_nm + 1), ξ m * L (∑ j ∈ range (B_nf + B_nJ), B_Fc m j • e (B_pf m) (B_ai j))
    --> ⊢ … = ∑ m ∈ range (B_nm + 1), ξ m * L (∑ j ∈ range (B_nf + B_nJ), B_Fc m j • e (B_pf m) (B_ai j))
    · simp only [B_Fc, e, ev]; lin; simp only [sum_mul]; p3
      --> x✝¹ : ℕ;  x✝ : x✝¹ < B_nm + 1
      --> ⊢ ∑ a ∈ range ln, ∑ b ∈ range B_ns, ξ x✝¹ * B_Fq x✝¹ a b * L (gs (B_ex (B_ai (b / 2))) (B_gx (B_ai (b / 2))) (B_gy (B_ai (b / 2))) (sg (b % 2) * B_gz (B_ai (b / 2)))) = ξ x✝¹ * ∑ x ∈ range (B_nf + B_nJ), ∑ i ∈ range ln, B_F x✝¹ i x * (1 / 2 * (L (gs (B_ex (B_ai x)) (B_gx (B_ai x)) (B_gy (B_ai x)) (B_gz (B_ai x))) + sg (B_pf x✝¹) * L (gs (B_ex (B_ai x)) (B_gx (B_ai x)) (B_gy (B_ai x)) (-B_gz (B_ai x)))))
      simp only [B_ns, sum_dbl, B_Fq, d20, d21, m20, m21, mul_sum, sg_zero, sg_one, one_mul, neg_mul, mul_zero, mul_one]; p2; p1; /-> x✝⁴ : x✝⁵ < B_nm + 1;  x✝² : x✝³ < B_nf + B_nJ;  x✝ : x✝¹ < ln  ⊢ (long) -/ ring
    --> ⊢ ∑ m ∈ range (B_nm + 1), ξ m * L (∑ j ∈ range (B_nf + B_nJ), B_Fc m j • e (B_pf m) (B_ai j)) = …
    · rw [sum_range_succ]; congr 1
      --> ⊢ ∑ x ∈ range B_nm, ξ x * L (∑ j ∈ range (B_nf + B_nJ), B_Fc x j • e (B_pf x) (B_ai j)) = ∑ m ∈ range B_nm, ξ m * L (fm m)
      · refine sc fun m hm => ?_
        --> m : ℕ;  hm : m < B_nm
        --> ⊢ ξ m * L (∑ j ∈ range (B_nf + B_nJ), B_Fc m j • e (B_pf m) (B_ai j)) = ξ m * L (fm m)
        rw [sum_range_add, sum_eq_zero (s := range B_nJ) fun j hj => by rw [h.2.1.2.2 m hm j (mem_range.1 hj), zero_smul], add_zero]
        --> ⊢ ξ m * L (∑ x ∈ range B_nf, B_Fc m x • e (B_pf m) (B_ai x)) = ξ m * L (fm m)
        congr 2; /-> ⊢ ∑ x ∈ range B_nf, B_Fc m x • e (B_pf m) (B_ai x) = fm m -/ exact sc fun j hj => by rw [B_ai, if_pos hj]
      --> ⊢ ξ B_nm * L (∑ j ∈ range (B_nf + B_nJ), B_Fc B_nm j • e (B_pf B_nm) (B_ai j)) = L J
      · rw [sum_range_add, sum_eq_zero (s := range B_nf) fun j hj => by rw [h.2.1.2.1 j (mem_range.1 hj), zero_smul], h.2.1.1]
        --> ⊢ ξ B_nm * L (0 + ∑ x ∈ range B_nJ, B_Fc B_nm (B_nf + x) • e 0 (B_ai (B_nf + x))) = L J
        simp [ξ, J, B_ai]
  have b := quad_le h.1 ξ
  --> b : quad (B_nm + 1) (fun i j => ∑ t ∈ range ln, ∑ s ∈ range B_ns, B_Fq i t s * B_SF j t s) ξ ≤ quad (B_nm + 1) (fun i j => if j = B_nm then 2 * B_cb i else dl i j) ξ
  --> ⊢ (long)
  rw [quad_sum] at b
  --> b : ∑ a ∈ range ln, quad (B_nm + 1) (fun i j => ∑ s ∈ range B_ns, B_Fq i a s * B_SF j a s) ξ ≤ …
  --> ⊢ (long)
  have b1 (t) : quad (B_nm + 1) (fun m n => ∑ s ∈ range B_ns, B_Fq m t s * B_SF n t s) ξ =
      quad B_ns (B_SG t) fun s => ∑ m ∈ range (B_nm + 1), ξ m * B_Fq m t s := by
    rw [quad_conj]; /-> ⊢ … = ∑ a ∈ range (B_nm + 1), ∑ b ∈ range (B_nm + 1), (ξ a * ∑ i ∈ range B_ns, ∑ j ∈ range B_ns, B_Fq a t i * B_SG t i j * B_Fq b t j) * ξ b -/ simp only [quad, B_SF, mul_sum _ _ (B_Fq _ _ _), mul_assoc]
  have b2 : quad (B_nm + 1) (fun m n => if n = B_nm then 2 * B_cb m else dl m n) ξ =
      2 * ∑ m ∈ range B_nm, ξ m * L (fm m) - ∑ m ∈ range B_nm, (L (fm m) - B_cb m) ^ 2 + 2 * B_cb B_nm := by
    have r (m) : ∑ n ∈ range (B_nm + 1), (if n = B_nm then 2 * B_cb m else dl m n) * ξ n = ∑ n ∈ range B_nm, dl m n * ξ n + 2 * B_cb m := by
      rw [sum_range_succ]; congr 1; /-> ⊢ ∑ x ∈ range B_nm, (if x = B_nm then 2 * B_cb m else dl m x) * ξ x = ∑ n ∈ range B_nm, dl m n * ξ n -/ exact sc fun n hn => by rw [if_neg hn.ne]
      --> ⊢ (if B_nm = B_nm then 2 * B_cb m else dl m B_nm) * ξ B_nm = 2 * B_cb m
      simp [ξ]
    simp only [quad_mv, r]; rw [sum_range_succ, mul_sum, ← sum_sub_distrib]; congr 1
    --> ⊢ ∑ x ∈ range B_nm, ξ x * (∑ n ∈ range B_nm, dl x n * ξ n + 2 * B_cb x) = ∑ x ∈ range B_nm, (2 * (ξ x * L (fm x)) - (L (fm x) - B_cb x) ^ 2)
    · exact sc fun m hm => by rw [sum_dl hm]; simp only [ξ, if_pos hm]; /-> m : ℕ;  hm : m < B_nm  ⊢ (L (fm m) - B_cb m) * (L (fm m) - B_cb m + 2 * B_cb m) = 2 * ((L (fm m) - B_cb m) * L (fm m)) - (L (fm m) - B_cb m) ^ 2 -/ ring
    --> ⊢ ξ B_nm * (∑ n ∈ range B_nm, dl B_nm n * ξ n + 2 * B_cb B_nm) = 2 * B_cb B_nm
    · rw [sum_eq_zero fun n hn => by simp [dl, (mem_range.1 hn).ne']]; /-> ⊢ ξ B_nm * (0 + 2 * B_cb B_nm) = 2 * B_cb B_nm -/ simp [ξ]
  simp only [b1] at b; rw [b2] at b; simp only [quad, B_SG] at b
  rw [a]; linarith
end S.B_
end
end

-- Module B_Uo
section
noncomputable section
namespace S.B_
open QM Finset Numerics
def U : ℕ → Fn := comb B_nU B_ui B_Uc
theorem U_par (p) : Par (B_par p) (U p) := comb_par _ _ _ _
theorem SL_eq (p i j) : B_SL p i j = ov (e p i) (e p j) := by
  unfold B_SL B_SL0; /-> ⊢ (if j ≤ i then if j ≤ i then B_ov p i j else 0 else if i ≤ j then B_ov p j i else 0) = (ov (e p i)) (e p j) -/ split_ifs <;> first | omega | (rw [ov_e]; done) | rw [ov_comm, ov_e]
theorem K_symm (p a b) : B_K p a b = B_K p b a := by simp only [B_K, max_comm, min_comm]
theorem Ah_eq (p i) : B_Uh p i = ov (e (B_par p) i) (U p) := by simp only [U, comb, bil_r, B_Uh, SL_eq]
theorem ov_mask {p f} (hf : Par (B_par p) f) (s i) : (if s % 2 = B_par p then ov (e (B_par p) i) f else 0) = ov (e s i) f := by
  split_ifs with k
  --> k : s % 2 = B_par p  ⊢ (ov (e (B_par p) i)) f = (ov (e s i)) f
  · rw [e_congr (k.trans (par_mod p).symm)]
  --> k : ¬s % 2 = B_par p  ⊢ 0 = (ov (e s i)) f
  · exact ((e_par _ _).ov hf (by rwa [par_mod])).symm
theorem A_eq (s i p) : B_Au s i p = ov (e s i) (U p) := by rw [← ov_mask (U_par p), B_Au, Ah_eq]
theorem B_eq (s i p) : B_B s i p = ov (e s i) (φ p) := by
  rw [← ov_mask (φ_par p), B_B]; /-> ⊢ (if s % 2 = B_par p then B_Bh p i else 0) = if s % 2 = B_par p then (ov (e (B_par p) i)) (φ p) else 0 -/ simp only [φ, comb, bil_r, B_Bh, SL_eq, id]
def ll (s i : ℕ) : Fn := e s i - ∑ p ∈ range B_M, B_A s i p • φ p
theorem pp_lt (p q) : B_pp p q < 2 := Nat.mod_lt _ two_pos
theorem pp_comm (p q) : B_pp p q = B_pp q p := by simp only [B_pp, add_comm]
end S.B_
end
end

-- Module B_Chi
def B_Chi.Facts : Prop :=
  (∀ «w» : ℕ, «w» < (2 : ℕ) → ((∀ «j» : ℕ, «j» < ((Numerics.«B_nx») * (2 : ℕ)) → (((Numerics.«B_key» «w» «j») < (Numerics.«B_nT»)) ∧ (((Numerics.«B_apos» «w» «j») < (Numerics.«B_deg» «w» (Numerics.«B_key» «w» «j»))) ∧ ((Numerics.«B_adj» «w» (Numerics.«B_key» «w» «j») … (the rest restates the numerics in Lean)
section
noncomputable section
namespace S.B_
open QM Finset Numerics

def gt (s b : ℕ) : Fn := (1 / 2 : ℝ) • (e s b + ∑ p ∈ range B_M, B_A s b p • φ p)
def gr (s b : ℕ) : Fn := ∑ p ∈ range B_M, B_A1 s b p • φ p + (1 / 2 : ℝ) • ll s b
def cf (s c l p j : ℕ) : ℝ := B_ci s c l (j / 2) * B_sig s c p j
def chi (s c l : ℕ) : F2 := ∑ p ∈ range 2, ∑ j ∈ range (B_nx * 2), cf s c l p j • tp (e p (B_key 0 j)) (e (p + c) (B_key 1 j))
def sing (F : ℕ → ℕ → Fn) (c p j : ℕ) : ℕ → Fn := fun a => dl (B_key 0 j) a • F (p + c) (B_key 1 j)
def col (F : ℕ → ℕ → Fn) (p s c l : ℕ) : ℕ → Fn := ∑ j ∈ range (B_nx * 2), cf s c l p j • sing F c p j
def oc (F : ℕ → ℕ → Fn) (π s p q : ℕ) : ℕ → Fn := sn s p q • col F π s (B_pp p q) (B_pos p q)
def xy (w π r p q a : ℕ) : ℝ := if π = B_p3 r p q then B_xy w r p q a else 0

theorem pos_comm (p q) : B_pos p q = B_pos q p := by simp only [B_pos, max_comm, min_comm]
theorem sn_swap {s} (hs : s < 2) (p q) : sn s q p = sg s * sn s p q := by
  interval_cases s <;> simp [sn]; split_ifs <;> first | omega | simp
theorem gt_par (s b) : Par s (gt s b) := ((e_par _ _).add (Par.sum fun p _ => by
  --> ⊢ Par s (B_A s b p • φ p)
  unfold B_A; split_ifs with k
  --> k : s % 2 = B_par p  ⊢ Par s (B_Ah p b • φ p)
  · exact ((φ_par p).cast (by rw [k, par_mod])).smul _
  --> k : ¬s % 2 = B_par p  ⊢ Par s (0 • φ p)
  · intro x; simp)).smul _
theorem gr_congr {p q : ℕ} (h : p % 2 = q % 2) : gr p = gr q := by
  ext1 b; simp only [gr, ll, B_A1, B_A, h, e_congr h]

theorem KG_eq (w r p q s t u) : ∑ π ∈ range 2, (KS B_nT (B_K π) fun a b => xy w π r p q a * xy w π s t u b) = B_KG w r p q s t u := by
  rw [sum_eq_single_of_mem (B_p3 s t u) (mem_range.2 (Nat.mod_lt _ two_pos)) fun π _ k => by simp [KS, xy, k], B_KG]
  --> ⊢ (KS B_nT (B_K (B_p3 s t u)) fun a b => xy w (B_p3 s t u) r p q a * xy w (B_p3 s t u) s t u b) = if B_p3 r p q = B_p3 s t u then ∑ a ∈ range B_nT, B_xy w r p q a * B_Kxy w s t u a else 0
  split_ifs with k
  --> k : B_p3 r p q = B_p3 s t u
  --> ⊢ (KS B_nT (B_K (B_p3 s t u)) fun a b => xy w (B_p3 s t u) r p q a * xy w (B_p3 s t u) s t u b) = ∑ a ∈ range B_nT, B_xy w r p q a * B_Kxy w s t u a
  · simp only [KS, xy, k, if_true]; p1
    --> x✝ : x✝¹ < B_nT
    --> ⊢ ∑ x ∈ range B_nT, B_K (B_p3 s t u) x✝¹ x * (B_xy w r p q x✝¹ * B_xy w s t u x) = B_xy w r p q x✝¹ * B_Kxy w s t u x✝¹
    simp only [B_Kxy, B_Kt, B_xy.eq_1 w s t u, mul_sum, B_p3]; p2; p1; /-> x✝⁴ : x✝⁵ < B_nT;  x✝² : x✝³ < 2  ⊢ B_K ((B_par s + B_pp t u) % 2) x✝⁵ x✝¹ * (B_xy w r p q x✝⁵ * (B_cw w x✝³ * sn x✝³ t u * B_tm x✝³ (B_pp t u) (B_pos t u) s x✝¹)) = B_xy w r p q x✝⁵ * (B_cw w x✝³ * sn x✝³ t u * (B_K ((B_par s + B_pp t u) % 2) x✝⁵ x✝¹ * B_tm x✝³ (B_pp t u) (B_pos t u) s x✝¹)) -/ ring
  --> k : ¬B_p3 r p q = B_p3 s t u
  --> ⊢ (KS B_nT (B_K (B_p3 s t u)) fun a b => xy w (B_p3 s t u) r p q a * xy w (B_p3 s t u) s t u b) = 0
  · simp [KS, xy, Ne.symm k]

variable (h : B_Chi.Facts)
include h
theorem key_lt {w j} (hw : w < 2) (hj : j < B_nx * 2) : B_key w j < B_nT := ((h.1 w hw).1 j hj).1
theorem grp {w} (hw : w < 2) (F : ℕ → ℕ → ℝ) : ∑ j ∈ range (B_nx * 2), F (B_key w j) j =
    ∑ i ∈ range B_nT, ∑ k ∈ range (B_deg w i), F i (B_adj w i k) := group_sum _ _ _ _ _ _ (h.1 w hw).1 (h.1 w hw).2 F

theorem tm_eq (s c l r) {π a} (hπ : π < 2) (ha : a < B_nT) :
    ∑ j ∈ range (B_nx * 2), dl (B_key 0 j) a * (cf s c l π j * B_A (π + c) (B_key 1 j) r) =
      if π = (B_par r + c) % 2 then B_tm s c l r a else 0 := by
  have := par_lt r
  --> this : B_par r < 2
  rw [grp h two_pos fun i j => dl i a * (cf s c l π j * B_A (π + c) (B_key 1 j) r)]
  --> ⊢ ∑ i ∈ range B_nT, ∑ k ∈ range (B_deg 0 i), dl i a * (cf s c l π (B_adj 0 i k) * B_A (π + c) (B_key 1 (B_adj 0 i k)) r) = …
  simp only [← mul_sum, sum_dl2 ha, B_A]; /-> ⊢ (∑ i ∈ range (B_deg 0 a), cf s c l π (B_adj 0 a i) * if (π + c) % 2 = B_par r then B_Ah r (B_key 1 (B_adj 0 a i)) else 0) = … -/ split_ifs with k1 k2 <;> first | omega | (subst k2; rfl) | simp

theorem kk_sing (K) (B : Bil Fn) (F c c' p) {j k} (hj : j < B_nx * 2) (hk : k < B_nx * 2) :
    kk B_nT K B (sing F c p j) (sing F c' p k) = K (B_key 0 j) (B_key 0 k) * B (F (p + c) (B_key 1 j)) (F (p + c') (B_key 1 k)) := by
  simp only [kk_def, KS, sing]; lin; /-> ⊢ ∑ x ∈ range B_nT, ∑ x_1 ∈ range B_nT, K x x_1 * (dl (B_key 0 k) x_1 * (dl (B_key 0 j) x * …)) = K (B_key 0 j) (B_key 0 k) * (B (F (p + c) (B_key 1 j))) (F (p + c') (B_key 1 k)) -/ simp [dl, key_lt h two_pos hj, key_lt h two_pos hk]

theorem gt_split (s b) : gt s b = ∑ p ∈ range B_M0, B_A s b p • φ p + gr s b := by
  have : ∑ p ∈ range B_M, B_A1 s b p • φ p = ∑ p ∈ range B_M, B_A s b p • φ p - ∑ p ∈ range B_M0, B_A s b p • φ p := by
    rw [← sum_cut h.2.2.1.1, ← sum_sub_distrib]; p1; unfold B_A1; /-> x✝ : x✝¹ < B_M  ⊢ (if x✝¹ < B_M0 then 0 else B_A s b x✝¹) • φ x✝¹ = B_A s b x✝¹ • φ x✝¹ - if x✝¹ < B_M0 then B_A s b x✝¹ • φ x✝¹ else 0 -/ split_ifs <;> simp
  rw [gt, gr, this, ll]; /-> ⊢ (1 / 2) • (e s b + ∑ p ∈ range B_M, B_A s b p • φ p) = ∑ p ∈ range B_M0, B_A s b p • φ p + (∑ p ∈ range B_M, B_A s b p • φ p - ∑ p ∈ range B_M0, B_A s b p • φ p + (1 / 2) • (e s b - ∑ p ∈ range B_M, B_A s b p • φ p)) -/ module

theorem oc_split {π s} (hπ : π < 2) (hs : s < 2) (p q) {a} (ha : a < B_nT) :
    oc gt π s p q a = ∑ r ∈ range B_M0, xy s π r p q a • φ r + oc gr π s p q a := by
  have e (r) : xy s π r p q a = sn s p q * if π = (B_par r + B_pp p q) % 2 then B_tm s (B_pp p q) (B_pos p q) r a else 0 := by
    interval_cases s <;> simp [xy, B_p3, B_xy, sum2, B_cw]
  simp only [e, ← tm_eq h _ _ _ _ hπ ha, oc, col, Pi.smul_apply, Finset.sum_apply, sing, gt_split h, smul_add, sum_add_distrib]
  congr 1; simp only [smul_sum, mul_sum, sum_smul]; p2; p1; /-> x✝² : x✝³ < B_M0;  x✝ : x✝¹ < B_nx * 2  ⊢ sn s p q • cf s (B_pp p q) (B_pos p q) π x✝¹ • dl (B_key 0 x✝¹) a • B_A (π + B_pp p q) (B_key 1 x✝¹) x✝³ • φ x✝³ = (sn s p q * (dl (B_key 0 x✝¹) a * (cf s (B_pp p q) (B_pos p q) π x✝¹ * B_A (π + B_pp p q) (B_key 1 x✝¹) x✝³))) • φ x✝³ -/ module

theorem S_eq (hl : B_Lst.Facts) (p q r t) :
    ∑ π ∈ range 2, ∑ s ∈ range 2, kk B_nT (B_K π) ov (oc gt π s p q) (oc gt π s r t) = B_SS p q r t := by
  have hW (s a b) : ov (gt s a) (gt s b) = B_WG s a b := by
    have o (p) (hp : p < B_M) : ov (φ p) (∑ q ∈ range B_M, B_A s b q • φ q) = B_A s b p := by
      rw [bil_r, ← sum_dl hp (B_A s b)]; /-> ⊢ ∑ i ∈ range B_M, B_A s b i * (ov (φ p)) (φ i) = ∑ q ∈ range B_M, dl p q * B_A s b q -/ exact sc fun q hq => by rw [orth hl p hp q hq, mul_comm]
    simp only [gt, map_smul, map_add, LinearMap.smul_apply, LinearMap.add_apply, bil_l, smul_eq_mul]
    --> ⊢ 1 / 2 * (1 / 2 * ((ov (e s a)) (e s b) + ∑ i ∈ range B_M, B_A s a i * (ov (φ i)) (e s b)) + 1 / 2 * ((ov (e s a)) (∑ p ∈ range B_M, B_A s b p • φ p) + ∑ i ∈ range B_M, B_A s a i * (ov (φ i)) (∑ p ∈ range B_M, B_A s b p • φ p))) = B_WG s a b
    rw [sc fun p hp => congrArg (B_A s a p * ·) (o p hp), bil_r, B_WG, SL_eq, e_congr (Nat.mod_mod s 2)]
    --> ⊢ 1 / 2 * (… + 1 / 2 * (∑ i ∈ range B_M, B_A s b i * (ov (e s a)) (φ i) + ∑ i ∈ range B_M, B_A s a i * B_A s b i)) = ((ov (e s a)) (e s b) + ∑ p ∈ range B_M, (B_A s a p * B_B s b p + B_A s b p * (B_B s a p + B_A s a p))) / 4
    simp only [B_eq, mul_add, sum_add_distrib, ov_comm (φ _), mul_comm (B_A s b _) (B_A s a _)]; /-> ⊢ 1 / 2 * (1 / 2 * (ov (e s a)) (e s b)) + 1 / 2 * (1 / 2 * ∑ x ∈ range B_M, B_A s a x * (ov (e s b)) (φ x)) + (1 / 2 * (1 / 2 * …) + 1 / 2 * (1 / 2 * …)) = ((ov (e s a)) (e s b) + (∑ x ∈ range B_M, B_A s a x * (ov (e s b)) (φ x) + (∑ i ∈ range B_M, B_A s b i * (ov (e s a)) (φ i) + ∑ x ∈ range B_M, B_A s a x * B_A s b x))) / 4 -/ ring
  unfold B_SS; split_ifs with k
  --> k : B_pp r t = B_pp p q
  --> ⊢ … = ∑ s ∈ range 2, sn s p q * sn s r t * (B_SH s (B_pp p q) (B_pos p q) (B_pos r t) + B_SH s (B_pp p q) (B_pos r t) (B_pos p q))
  · refine pull2.trans (sc fun s _ => ?_)
    --> s : ℕ;  x✝ : s < 2  ⊢ ∑ a ∈ range 2, ((kk B_nT (B_K a) ov) (oc gt a s p q)) (oc gt a s r t) = …
    simp only [oc, k]; generalize B_pp p q = c
    --> c : ℕ
    --> ⊢ ∑ a ∈ range 2, ((kk B_nT (B_K a) ov) (sn s p q • col gt a s c (B_pos p q))) (sn s r t • col gt a s c (B_pos r t)) = sn s p q * sn s r t * (B_SH s c (B_pos p q) (B_pos r t) + B_SH s c (B_pos r t) (B_pos p q))
    let B : Bil (ℕ → ℕ → Fn) := ∑ π ∈ range 2, (kk B_nT (B_K π) ov).compl₁₂ (.proj π) (.proj π)
    have hB (x y) : B x y = ∑ π ∈ range 2, kk B_nT (B_K π) ov (x π) (y π) := by simp [B]
    let f (E π : ℕ) : ℕ → Fn := ∑ u ∈ range 2, B_sig s c π (2 * E + u) • sing gt c π (2 * E + u)
    have hf (l π) : (∑ E ∈ range B_nx, B_ci s c l E • f E) π = col gt π s c l := by
      simp only [col, sum_dbl, Finset.sum_apply, Pi.smul_apply, f, sum2, cf, d20, d21, add_zero, smul_add, smul_smul]
    have := bil_tri B (fun x y => by simp only [hB, kk_def, KS]; p1; p2; p1; rw [K_symm, ov_comm]) B_nx f (B_SK s c) (fun E hE F hF => by
      --> E : ℕ;  hE : E < B_nx;  F : ℕ;  hF : F ≤ E  ⊢ B_SK s c E F = (B (f E)) (f F)
      rw [B_SK, if_pos hF, hB]; p1; simp only [f]; rw [bil_sum]; refine sc fun u hu => sc fun v hv => ?_
      --> x✝ : x✝¹ < 2;  u : ℕ;  hu : u < 2;  v : ℕ;  hv : v < 2
      --> ⊢ B_sk s c x✝¹ (2 * E + u) (2 * F + v) = B_sig s c x✝¹ (2 * E + u) * ((kk B_nT (B_K x✝¹) ov) (sing gt c x✝¹ (2 * E + u))) (sing gt c x✝¹ (2 * F + v)) * B_sig s c x✝¹ (2 * F + v)
      rw [kk_sing h _ _ _ _ _ _ (by omega) (by omega), hW]; rfl) (B_ci s c (B_pos p q)) (B_ci s c (B_pos r t))
    --> this : (B (∑ i ∈ range B_nx, B_ci s c (B_pos p q) i • f i)) (∑ i ∈ range B_nx, B_ci s c (B_pos r t) i • f i) = ∑ i ∈ range B_nx, B_ci s c (B_pos p q) i * (B_SK s c i i * B_ci s c (B_pos r t) i / 2 + ∑ j ∈ range i, B_SK s c i j * B_ci s c (B_pos r t) j) + ∑ i ∈ range B_nx, B_ci s c (B_pos r t) i * (B_SK s c i i * B_ci s c (B_pos p q) i / 2 + ∑ j ∈ range i, B_SK s c i j * B_ci s c (B_pos p q) j)
    refine Eq.trans ?_ (congrArg _ this)
    --> ⊢ … = sn s p q * sn s r t * (B (∑ i ∈ range B_nx, B_ci s c (B_pos p q) i • f i)) (∑ i ∈ range B_nx, B_ci s c (B_pos r t) i • f i)
    rw [hB, mul_sum]; p1; rw [hf, hf]; lin; /-> x✝ : x✝¹ < 2  ⊢ sn s r t * (sn s p q * ((kk B_nT (B_K x✝¹) ov) (col gt x✝¹ s c (B_pos p q))) (col gt x✝¹ s c (B_pos r t))) = sn s p q * sn s r t * ((kk B_nT (B_K x✝¹) ov) (col gt x✝¹ s c (B_pos p q))) (col gt x✝¹ s c (B_pos r t)) -/ ring
  --> k : ¬B_pp r t = B_pp p q
  --> ⊢ ∑ π ∈ range 2, ∑ s ∈ range 2, ((kk B_nT (B_K π) ov) (oc gt π s p q)) (oc gt π s r t) = 0
  · refine sum_eq_zero fun π _ => sum_eq_zero fun s _ => ?_
    --> π : ℕ;  x✝¹ : π ∈ range 2;  s : ℕ;  x✝ : s ∈ range 2
    simp only [oc, map_smul, LinearMap.smul_apply, col, bil_sum]
    --> ⊢ sn s r t • sn s p q • ∑ i ∈ range (B_nx * 2), ∑ j ∈ range (B_nx * 2), cf s (B_pp p q) (B_pos p q) π i * ((kk B_nT (B_K π) ov) (sing gt (B_pp p q) π i)) (sing gt (B_pp r t) π j) * cf s (B_pp r t) (B_pos r t) π j = 0
    rw [sum_eq_zero fun j hj => sum_eq_zero fun l hl => ?_]; simp
    --> j : ℕ;  hj : j ∈ range (B_nx * 2);  l : ℕ;  hl : l ∈ range (B_nx * 2)
    --> ⊢ cf s (B_pp p q) (B_pos p q) π j * ((kk B_nT (B_K π) ov) (sing gt (B_pp p q) π j)) (sing gt (B_pp r t) π l) * cf s (B_pp r t) (B_pos r t) π l = 0
    rw [kk_sing h _ _ _ _ _ _ (mem_range.1 hj) (mem_range.1 hl), (gt_par _ _).ov (gt_par _ _) (by have := pp_lt p q; have := pp_lt r t; omega)]; /-> ⊢ cf s (B_pp p q) (B_pos p q) π j * (B_K π (B_key 0 j) (B_key 0 l) * 0) * cf s (B_pp r t) (B_pos r t) π l = 0 -/ ring

theorem kap_eq (B : Bil Fn) : ∑ π ∈ range 2, ∑ p ∈ range B_M0, ∑ q ∈ range B_M0, ∑ s ∈ range 2,
    ((1 + 1 / B_prm 0) * om1 s / B_pw s p q + om0 s / B_prm 1) * kk B_nT (B_K π) B (oc gr π s p q) (oc gr π s p q) =
    ∑ r ∈ range 2, kk B_nT (B_kap0 r) B (gr r) (gr r) := by
  have hD (s c E F) : B_DD s c (max E F) (min E F) = ∑ l ∈ range (B_nc c), wt (B_pi c l) (B_pj c l) *
      (B_om s (B_pi c l) (B_pj c l) + B_om s (B_pj c l) (B_pi c l)) * (B_ci s c l E * B_ci s c l F) := by
    rw [B_DD, if_pos min_le_max]; refine sc fun l hl => ?_; rw [B_oc, if_pos hl, B_ct]
    --> l : ℕ;  hl : l < B_nc c
    --> ⊢ … * B_ci s c l (max E F) * B_ci s c l (min E F) = wt (B_pi c l) (B_pj c l) * (B_om s (B_pi c l) (B_pj c l) + B_om s (B_pj c l) (B_pi c l)) * (B_ci s c l E * B_ci s c l F)
    rcases le_total E F with k | k <;> simp only [k, max_eq_left, max_eq_right, min_eq_left, min_eq_right] <;> ring
  let T (π c r : ℕ) : ℝ := ∑ j ∈ range (B_nx * 2), ∑ k ∈ range (B_nx * 2), B_K π (B_key 0 j) (B_key 0 k) *
    (∑ s ∈ range 2, B_sig s c π j * B_sig s c π k * B_DD s c (max (j / 2) (k / 2)) (min (j / 2) (k / 2))) * B (gr r (B_key 1 j)) (gr r (B_key 1 k))
  trans ∑ π ∈ range 2, ∑ c ∈ range 2, T π c (π + c)
  --> ⊢ … = ∑ π ∈ range 2, ∑ c ∈ range 2, T π c (π + c)
  · refine sc fun π _ => ?_
    --> π : ℕ;  x✝ : π < 2  ⊢ … = ∑ c ∈ range 2, T π c (π + c)
    rw [Pairs.sum h.2.1]; refine sc fun c hc => ?_
    --> c : ℕ;  hc : c < 2  ⊢ (long)
    symm; simp only [T, hD, mul_sum, sum_mul]; refine pull4.trans (sc fun l hl => ?_)
    --> l : ℕ;  hl : l < B_nc c  ⊢ (long)
    obtain ⟨-, -, a, b⟩ := h.2.1.2 c hc l hl
    --> a : B_pp (B_pi c l) (B_pj c l) = c;  b : B_pos (B_pi c l) (B_pj c l) = l  ⊢ (long)
    rw [← sum_add_distrib, mul_sum]; p3
    --> x✝ : x✝¹ < 2  ⊢ (long)
    simp only [oc, pp_comm (B_pj c l), pos_comm (B_pj c l), a, b, map_smul, LinearMap.smul_apply, smul_eq_mul, col, bil_sum]
    simp only [mul_sum, ← sum_add_distrib]; refine sc fun j hj => sc fun k hk => ?_
    --> j : ℕ;  hj : j < B_nx * 2;  k : ℕ;  hk : k < B_nx * 2  ⊢ (long)
    rw [kk_sing h _ _ _ _ _ _ hj hk]; simp only [B_om, cf]; ring
  --> ⊢ ∑ π ∈ range 2, ∑ c ∈ range 2, T π c (π + c) = ∑ r ∈ range 2, ((kk B_nT (B_kap0 r) B) (gr r)) (gr r)
  trans ∑ r ∈ range 2, ∑ c ∈ range 2, T ((r + c) % 2) c r
  --> ⊢ ∑ π ∈ range 2, ∑ c ∈ range 2, T π c (π + c) = ∑ r ∈ range 2, ∑ c ∈ range 2, T ((r + c) % 2) c r
  · have : T 1 1 2 = T 1 1 0 := by simp only [T, gr_congr (show 2 % 2 = 0 % 2 from rfl)]
    simp only [sum2, Nat.reduceAdd, Nat.reduceMod, this]; ring
  --> ⊢ ∑ r ∈ range 2, ∑ c ∈ range 2, T ((r + c) % 2) c r = ∑ r ∈ range 2, ((kk B_nT (B_kap0 r) B) (gr r)) (gr r)
  · refine sc fun r _ => ?_
    --> r : ℕ;  x✝ : r < 2  ⊢ ∑ c ∈ range 2, T ((r + c) % 2) c r = ((kk B_nT (B_kap0 r) B) (gr r)) (gr r)
    trans ∑ j ∈ range (B_nx * 2), ∑ k ∈ range (B_nx * 2), B_ka r j k * B (gr r (B_key 1 j)) (gr r (B_key 1 k))
    --> ⊢ ∑ c ∈ range 2, T ((r + c) % 2) c r = ∑ j ∈ range (B_nx * 2), ∑ k ∈ range (B_nx * 2), B_ka r j k * (B (gr r (B_key 1 j))) (gr r (B_key 1 k))
    · simp only [T, B_ka, sum_mul]; p2; p2; /-> x✝² : x✝³ < B_nx * 2;  x✝ : x✝¹ < B_nx * 2  ⊢ (long) -/ rfl
    --> ⊢ ∑ j ∈ range (B_nx * 2), ∑ k ∈ range (B_nx * 2), B_ka r j k * (B (gr r (B_key 1 j))) (gr r (B_key 1 k)) = …
    rw [grp h one_lt_two fun a j => ∑ k ∈ range (B_nx * 2), B_ka r j k * B (gr r a) (gr r (B_key 1 k)), kk_def, KS]
    --> ⊢ ∑ i ∈ range B_nT, ∑ k ∈ range (B_deg 1 i), ∑ k_1 ∈ range (B_nx * 2), B_ka r (B_adj 1 i k) k_1 * (B (gr r i)) (gr r (B_key 1 k_1)) = ∑ i ∈ range B_nT, ∑ j ∈ range B_nT, B_kap0 r i j * (B (gr r i)) (gr r j)
    refine sc fun a _ => ?_
    --> a : ℕ;  x✝ : a < B_nT
    --> ⊢ ∑ k ∈ range (B_deg 1 a), ∑ k_1 ∈ range (B_nx * 2), B_ka r (B_adj 1 a k) k_1 * (B (gr r a)) (gr r (B_key 1 k_1)) = ∑ j ∈ range B_nT, B_kap0 r a j * (B (gr r a)) (gr r j)
    simp only [fun j => grp h one_lt_two fun b k => B_ka r j k * B (gr r a) (gr r b), B_kap0, sum_mul]; p2; /-> x✝ : x✝¹ < B_nT  ⊢ ∑ a_1 ∈ range (B_deg 1 a), ∑ k ∈ range (B_deg 1 x✝¹), B_ka r (B_adj 1 a a_1) (B_adj 1 x✝¹ k) * (B (gr r a)) (gr r x✝¹) = ∑ x ∈ range (B_deg 1 a), ∑ i ∈ range (B_deg 1 x✝¹), B_ka r (B_adj 1 a x) (B_adj 1 x✝¹ i) * (B (gr r a)) (gr r x✝¹) -/ rfl

theorem chi_split (w : St) {s} (hs : s < 2) (c l) (X : F2) (hX : ∀ f g, w.Γ2 (tp g f) X = sg s * w.Γ2 (tp f g) X) (hc : c < 2) :
    w.Γ2 (chi s c l) X = ∑ r ∈ range B_M, ∑ t ∈ range B_M, B_AA s c l r t * w.Γ2 (tp (φ r) (φ t)) X +
      2 * ∑ π ∈ range 2, ∑ a ∈ range B_nT, w.Γ2 (tp (ll π a) (col gt π s c l a)) X := by
  let P (s i : ℕ) : Fn := ∑ p ∈ range B_M, B_A s i p • φ p
  have e1 : ∑ π ∈ range 2, ∑ j ∈ range (B_nx * 2), cf s c l π j * w.Γ2 (tp (P π (B_key 0 j)) (P (π + c) (B_key 1 j))) X =
      ∑ r ∈ range B_M, ∑ t ∈ range B_M, B_AA s c l r t * w.Γ2 (tp (φ r) (φ t)) X := by
    simp only [P]; lin; simp only [mul_sum]; refine pull4.trans (sc fun r _ => ?_); refine pull3.trans (sc fun t _ => ?_)
    --> r : ℕ;  x✝¹ : r < B_M;  t : ℕ;  x✝ : t < B_M
    --> ⊢ ∑ a ∈ range 2, ∑ b ∈ range (B_nx * 2), cf s c l a b * (B_A (a + c) (B_key 1 b) t * (B_A a (B_key 0 b) r * (w.Γ2 ((tp (φ r)) (φ t))) X)) = …
    rw [sum_eq_single_of_mem _ (mem_range.2 (par_lt r)) fun π hπ k => by
      --> π : ℕ;  hπ : π ∈ range 2;  k : π ≠ B_par r
      --> ⊢ ∑ b ∈ range (B_nx * 2), cf s c l π b * (B_A (π + c) (B_key 1 b) t * (B_A π (B_key 0 b) r * (w.Γ2 ((tp (φ r)) (φ t))) X)) = 0
      have : π % 2 ≠ B_par r := by rw [mem_range] at hπ; omega
      simp [B_A.eq_1 π, this]]
    --> ⊢ ∑ b ∈ range (B_nx * 2), cf s c l (B_par r) b * (B_A (B_par r + c) (B_key 1 b) t * (B_A (B_par r) (B_key 0 b) r * (w.Γ2 ((tp (φ r)) (φ t))) X)) = …
    trans (∑ a ∈ range B_nT, B_Ah r a * if B_par r = (B_par t + c) % 2 then B_tm s c l t a else 0) * w.Γ2 (tp (φ r) (φ t)) X
    --> ⊢ … = (∑ a ∈ range B_nT, B_Ah r a * if B_par r = (B_par t + c) % 2 then B_tm s c l t a else 0) * (w.Γ2 ((tp (φ r)) (φ t))) X
    · rw [← sc fun a ha => congrArg (B_Ah r a * ·) (tm_eq h s c l t (par_lt r) ha)]
      --> ⊢ … = (∑ i ∈ range B_nT, B_Ah r i * ∑ j ∈ range (B_nx * 2), dl (B_key 0 j) i * (cf s c l (B_par r) j * B_A (B_par r + c) (B_key 1 j) t)) * (w.Γ2 ((tp (φ r)) (φ t))) X
      simp only [mul_sum]; rw [sum_comm, sum_mul]; refine sc fun j hj => ?_
      --> j : ℕ;  hj : j < B_nx * 2
      --> ⊢ cf s c l (B_par r) j * (B_A (B_par r + c) (B_key 1 j) t * (B_A (B_par r) (B_key 0 j) r * (w.Γ2 ((tp (φ r)) (φ t))) X)) = (∑ x ∈ range B_nT, B_Ah r x * (dl (B_key 0 j) x * …)) * (w.Γ2 ((tp (φ r)) (φ t))) X
      simp only [mul_left_comm (B_Ah _ _), sum_dl (key_lt h two_pos hj), B_A.eq_1 (B_par r), par_mod, if_true]; /-> ⊢ cf s c l (B_par r) j * (B_A (B_par r + c) (B_key 1 j) t * (B_Ah r (B_key 0 j) * (w.Γ2 ((tp (φ r)) (φ t))) X)) = cf s c l (B_par r) j * (B_Ah r (B_key 0 j) * B_A (B_par r + c) (B_key 1 j) t) * (w.Γ2 ((tp (φ r)) (φ t))) X -/ ring
    --> ⊢ (∑ a ∈ range B_nT, B_Ah r a * if B_par r = (B_par t + c) % 2 then B_tm s c l t a else 0) * (w.Γ2 ((tp (φ r)) (φ t))) X = …
    · unfold B_AA; /-> ⊢ … = (if B_par r = (B_par t + c) % 2 then ∑ a ∈ range B_nT, B_Ah r a * B_tm s c l t a else 0) * (w.Γ2 ((tp (φ r)) (φ t))) X -/ split_ifs <;> simp
  have e2 (π) : ∑ a ∈ range B_nT, w.Γ2 (tp (ll π a) (col gt π s c l a)) X =
      ∑ j ∈ range (B_nx * 2), cf s c l π j * w.Γ2 (tp (ll π (B_key 0 j)) (gt (π + c) (B_key 1 j))) X := by
    simp only [col, Finset.sum_apply, Pi.smul_apply, sing]; lin; refine pull2.trans (sc fun j hj => ?_)
    --> j : ℕ;  hj : j < B_nx * 2
    --> ⊢ ∑ a ∈ range B_nT, cf s c l π j * (dl (B_key 0 j) a * (w.Γ2 ((tp (ll π a)) (gt (π + c) (B_key 1 j)))) X) = …
    rw [← mul_sum, sum_dl (key_lt h two_pos hj)]
  have hl (s i) : ll s i = e s i - P s i := rfl
  have hg (s i) : gt s i = (1 / 2 : ℝ) • (e s i + P s i) := rfl
  have P2 : P 2 = P 0 := by simp only [P, B_A]
  rw [← e1]; simp only [e2]; simp only [chi, hl, hg]; clear_value P; lin; simp only [sum_dbl, mul_sum, ← sum_add_distrib]
  rw [sum_comm, sum_comm (s := range 2)]; refine sc fun E _ => ?_
  --> E : ℕ;  x✝ : E < B_nx  ⊢ (long)
  have k (f g : ℕ → Fn) := hX (f (B_xl 0 E)) (g (B_xl 1 E))
  --> k : ∀ (f g : ℕ → Fn), (w.Γ2 ((tp (g (B_xl 1 E))) (f (B_xl 0 E)))) X = sg s * (w.Γ2 ((tp (f (B_xl 0 E))) (g (B_xl 1 E)))) X
  --> ⊢ (long)
  interval_cases c <;>
    simp only [sum2, cf, B_sig, B_key, d20, d21, m20, m21, Nat.reduceAdd, Nat.reduceMod, P2, e_congr (show 2 % 2 = 0 % 2 from rfl), if_true,
      one_ne_zero, if_false, zero_mul, one_mul, sg_zero, sg_congr (m := 2 * B_xl 2 E) (n := 0) (by omega), k (e _) (e _), k (P _) (e _), k (e _) (P _), k (P _) (P _)] <;>
    rcases sg_cases s with z | z <;> rw [z] <;> ring

theorem cost (hl : B_Lst.Facts) (w : St) : ∃ Z : ℕ → ℕ → ℕ → ℝ,
    (∀ π < 2, ∀ z : ℕ → ℝ, ∃ t : ℕ → ℝ, quad B_nT (Z π) z = 2 * ∑ i ∈ range B_nT, t i * z i - quad B_nT (B_K π) t) ∧
    0 ≤ ∑ π ∈ range 2, kk B_nT (Z π) w.γ (ll π) (ll π) ∧
    0 ≤ 2 * ∑ π ∈ range 2, ∑ a ∈ range B_nT, ∑ p ∈ range B_M0, ∑ q ∈ range B_M0,
        w.Γ2 (tp (ll π a) (oc gt π 0 p q a + oc gt π 1 p q a)) (tp (φ p) (φ q)) -
      2 * ∑ π ∈ range 2, ∑ a ∈ range B_nT, ∑ p ∈ range B_M0, B_mf π p a * w.γ (ll π a) (φ p) +
      (B_prm 3 + (1 + 1 / B_prm 2) / 4 * B_prm 4 / B_prm 3) * ∑ π ∈ range 2, kk B_nT (Z π) w.γ (ll π) (ll π) +
      (w.H2 B_M0 φ B_SS + (1 + B_prm 0) * (2 * S4 B_M0 (fun p q r s => B_XX 0 p q r s * w.Gc (φ p) (φ q) (φ r) (φ s) (B_D0 p q) (B_D0 r s)) +
        S4 B_M0 (fun p q r s => B_XX 1 p q r s * w.Tr (φ p) (φ q) (φ r) (φ s))) - w.H1 B_M0 φ B_NN / (1 + B_prm 1) +
        (1 + B_prm 2) * w.H1 B_M φ B_hk) / B_prm 3 := by
  have pr (k) : 0 < B_prm k := posi_pos _
  have hφ : Orth B_M0 φ := fun p hp q hq => orth hl p (hp.trans_le h.2.2.1.1) q (hq.trans_le h.2.2.1.1)
  choose! hK Z hZ hb ht using fun π (hπ : π < 2) => inv_pack (pr 6) (K_symm π) (h.2.2.2.1 π hπ).1 (h.2.2.2.1 π hπ).2.1
  --> hK : ∀ π < 2, psd B_nT (B_K π);  Z : ℕ → ℕ → ℕ → ℝ
  --> hZ : ∀ π < 2, ∀ i < B_nT, ∀ j < B_nT, ∑ k ∈ range B_nT, B_K π i k * Z π k j = dl i j
  --> hb : ∀ π < 2, psd B_nT fun i j => B_prm 4 * Z π i j - B_kap π i j
  --> ht : ∀ π < 2, ∀ (z : ℕ → ℝ), ∃ t, quad B_nT (Z π) z = 2 * ∑ i ∈ range B_nT, t i * z i - quad B_nT (B_K π) t
  have sub (A B : ℕ → ℕ → ℝ) (v) : kk B_nT (fun i j => A i j - B i j) w.γ v v = kk B_nT A w.γ v v - kk B_nT B w.γ v v := by
    simp only [kk_def, KS, sub_mul, sum_sub_distrib]
  have zb (π) (hπ : π < 2) : kk B_nT (B_kap π) w.γ (ll π) (ll π) ≤ B_prm 4 * kk B_nT (Z π) w.γ (ll π) (ll π) := by
    have := w.γ_pos (hb π hπ) (ll π); rw [sub, sub_nonneg] at this
    --> this : ((kk B_nT (B_kap π) w.γ) (ll π)) (ll π) ≤ ((kk B_nT (fun i j => B_prm 4 * Z π i j) w.γ) (ll π)) (ll π)
    exact this.trans_eq (by simp only [kk_def, KS, mul_sum, mul_assoc])
  refine ⟨Z, ht, sum_nonneg fun π hπ => ?_, ?_⟩
  --> π : ℕ;  hπ : π ∈ range 2  ⊢ 0 ≤ ((kk B_nT (Z π) w.γ) (ll π)) (ll π)
  · rw [mem_range] at hπ; exact nonneg_of_mul_nonneg_right ((w.γ_pos (h.2.2.2.1 π hπ).2.2.1 _).trans (zb π hπ)) (pr 4)
  have k1 : ∑ r ∈ range 2, kk B_nT (B_kap0 r) w.γ (gr r) (gr r) ≤ (1 + B_prm 2) * w.H1 B_M φ B_hk +
      (1 + 1 / B_prm 2) / 4 * B_prm 4 * ∑ π ∈ range 2, kk B_nT (Z π) w.γ (ll π) (ll π) := by
    let P (r b : ℕ) : Fn := ∑ p ∈ range B_M, B_A1 r b p • φ p
    have e : w.H1 B_M φ B_hk = ∑ r ∈ range 2, kk B_nT (B_kap r) w.γ (P r) (P r) := by
      simp only [St.H1, B_hk, B_kA, kk_def, KS, P, bil_sum, mul_sum, sum_mul]; p3; p3; p3; p1; p1; /-> x✝⁹ : ℕ;  x✝⁸ : x✝⁹ < 2;  x✝⁷ : ℕ;  x✝⁶ : x✝⁷ < B_nT;  x✝⁵ : ℕ;  x✝⁴ : x✝⁵ < B_nT;  x✝³ : ℕ;  x✝² : x✝³ < B_M;  x✝¹ : ℕ;  x✝ : x✝¹ < B_M  ⊢ B_A1 x✝⁹ x✝⁷ x✝³ * (B_kap x✝⁹ x✝⁷ x✝⁵ * B_A1 x✝⁹ x✝⁵ x✝¹) * (w.γ (φ x✝³)) (φ x✝¹) = B_kap x✝⁹ x✝⁷ x✝⁵ * (B_A1 x✝⁹ x✝⁷ x✝³ * (w.γ (φ x✝³)) (φ x✝¹) * B_A1 x✝⁹ x✝⁵ x✝¹) -/ ring
    rw [e, mul_sum, mul_sum, ← sum_add_distrib]; refine sum_le_sum fun r hr => ?_; rw [mem_range] at hr
    --> r : ℕ;  hr : r < 2
    --> ⊢ … ≤ (1 + B_prm 2) * ((kk B_nT (B_kap r) w.γ) (P r)) (P r) + (1 + 1 / B_prm 2) / 4 * B_prm 4 * ((kk B_nT (Z r) w.γ) (ll r)) (ll r)
    have a := w.γ_pos (h.2.2.2.1 r hr).2.2.2 (gr r); rw [sub] at a
    --> a : 0 ≤ ((kk B_nT (B_kap r) w.γ) (gr r)) (gr r) - ((kk B_nT (B_kap0 r) w.γ) (gr r)) (gr r)
    have b := (kk_pos (n := B_nT) (K := B_kap r) (fun i j => by by_cases k : i = j; rw [k]; /-> i j : ℕ;  k : ¬i = j  ⊢ B_kap r i j = B_kap r j i -/ simp [B_kap, dl, k, Ne.symm k, add_comm])
      w.γ_comm (w.γ_pos (h.2.2.2.1 r hr).2.2.1)).add (pr 2) (P r) ((1 / 2 : ℝ) • ll r)
    --> b : ((kk B_nT (B_kap r) w.γ) (P r + (1 / 2) • ll r)) (P r + (1 / 2) • ll r) ≤ (1 + B_prm 2) * ((kk B_nT (B_kap r) w.γ) (P r)) (P r) + (1 + 1 / B_prm 2) * ((kk B_nT (B_kap r) w.γ) ((1 / 2) • ll r)) ((1 / 2) • ll r)
    rw [show P r + (1 / 2 : ℝ) • ll r = gr r from rfl] at b; lin at b
    --> b : ((kk B_nT (B_kap r) w.γ) (gr r)) (gr r) ≤ … + (1 + 1 / B_prm 2) * (1 / 2 * (1 / 2 * ((kk B_nT (B_kap r) w.γ) (ll r)) (ll r)))
    have := pr 2
    --> this : 0 < B_prm 2
    linarith [mul_le_mul_of_nonneg_left (zb r hr) (by positivity : 0 ≤ 1 + 1 / B_prm 2)]
  let U (π s p q a : ℕ) : Fn := ∑ r ∈ range B_M0, xy s π r p q a • φ r + oc gr π s p q a
  have main := sum_le_sum (s := range 2) fun π hπ => w.t2 hφ (hK π (mem_range.1 hπ)) (K_symm π) (U π) (oc gr π) (fun s => xy s π) (xy 2 π) (xy 3 π) B_D0
    (fun _ _ _ _ => rfl) (fun s hs p q a => by simp only [oc, sn_swap hs p q, pp_comm q, pos_comm q, Pi.smul_apply, smul_smul])
    (fun s hs r p q a => by
      --> π : ℕ;  hπ : π ∈ range 2;  s : ℕ;  hs : s < 2;  r p q a : ℕ  ⊢ xy s π r q p a = sg s * xy s π r p q a
      simp only [xy, B_p3, B_xy, sum2, sn_swap two_pos p q, sn_swap one_lt_two p q, pp_comm q, pos_comm q]
      --> ⊢ (if π = (B_par r + B_pp p q) % 2 then B_cw s 0 * (sg 0 * sn 0 p q) * B_tm 0 (B_pp p q) (B_pos p q) r a + B_cw s 1 * (sg 1 * sn 1 p q) * B_tm 1 (B_pp p q) (B_pos p q) r a else 0) = sg s * if π = (B_par r + B_pp p q) % 2 then B_cw s 0 * sn 0 p q * B_tm 0 (B_pp p q) (B_pos p q) r a + B_cw s 1 * sn 1 p q * B_tm 1 (B_pp p q) (B_pos p q) r a else 0
      split_ifs <;> interval_cases s <;> simp [B_cw])
    (fun r p q a => by simp only [xy]; split_ifs <;> simp [B_xy, sum2, B_cw, om0]; /-> π : ℕ;  hπ : π ∈ range 2;  r p q a : ℕ;  h✝ : π = B_p3 r p q  ⊢ (2 - 1) / 2 * sn 0 p q * B_tm 0 (B_pp p q) (B_pos p q) r a + (2 + 1) / 2 * sn 1 p q * B_tm 1 (B_pp p q) (B_pos p q) r a = (sn 0 p q * B_tm 0 (B_pp p q) (B_pos p q) r a + 3 * (sn 1 p q * B_tm 1 (B_pp p q) (B_pos p q) r a)) / 2 -/ ring)
    (fun r p q a => by simp only [xy]; split_ifs <;> simp [B_xy, sum2, B_cw]; /-> π : ℕ;  hπ : π ∈ range 2;  r p q a : ℕ;  h✝ : π = B_p3 r p q  ⊢ sn 0 p q * B_tm 0 (B_pp p q) (B_pos p q) r a + -(sn 1 p q * B_tm 1 (B_pp p q) (B_pos p q) r a) = sn 0 p q * B_tm 0 (B_pp p q) (B_pos p q) r a - sn 1 p q * B_tm 1 (B_pp p q) (B_pos p q) r a -/ ring)
    (pr 0) (pr 1) B_pw (fun _ _ _ => posi_pos _) h.2.2.1.2
  have cp := sum_nonneg (s := range 2) fun π hπ => w.couple (M := B_M0) (φ := φ) (hK π (mem_range.1 hπ)) (K_symm π) (hZ π (mem_range.1 hπ)) (ll π)
    (fun a p q => U π 0 p q a + U π 1 p q a) (fun a p q => ∑ r ∈ range B_M0, xy 2 π r p q a * B_D0 r q) (pr 3)
  rw [sum_add_distrib, sum_add_distrib, ← mul_sum, ← mul_sum, ← sum_div] at cp
  rw [sum_add_distrib, kap_eq h, sum_sub_distrib, ← sum_div] at main
  have c1 : ∑ π ∈ range 2, ∑ a ∈ range B_nT, ∑ p ∈ range B_M0, ∑ q ∈ range B_M0, (w.Γ2 (tp (ll π a) (U π 0 p q a + U π 1 p q a)) (tp (φ p) (φ q)) -
      (∑ r ∈ range B_M0, xy 2 π r p q a * B_D0 r q) * w.γ (ll π a) (φ p)) = ∑ π ∈ range 2, ∑ a ∈ range B_nT, ∑ p ∈ range B_M0, ∑ q ∈ range B_M0,
        w.Γ2 (tp (ll π a) (oc gt π 0 p q a + oc gt π 1 p q a)) (tp (φ p) (φ q)) -
      ∑ π ∈ range 2, ∑ a ∈ range B_nT, ∑ p ∈ range B_M0, B_mf π p a * w.γ (ll π a) (φ p) := by
    simp only [← sum_sub_distrib]; refine sc fun π hπ => sc fun a ha => sc fun p _ => ?_
    --> π : ℕ;  hπ : π < 2;  a : ℕ;  ha : a < B_nT;  p : ℕ;  x✝ : p < B_M0
    --> ⊢ … = … - B_mf π p a * (w.γ (ll π a)) (φ p)
    simp only [oc_split h hπ two_pos _ _ ha, oc_split h hπ one_lt_two _ _ ha]; rw [sum_sub_distrib, ← sum_mul]; /-> ⊢ ∑ x ∈ range B_M0, (w.Γ2 ((tp (ll π a)) (U π 0 p x a + U π 1 p x a))) ((tp (φ p)) (φ x)) - (∑ i ∈ range B_M0, ∑ r ∈ range B_M0, xy 2 π r p i a * B_D0 r i) * (w.γ (ll π a)) (φ p) = ∑ x ∈ range B_M0, (w.Γ2 ((tp (ll π a)) (∑ r ∈ range B_M0, xy 0 π r p x a • φ r + oc gr π 0 p x a + (∑ r ∈ range B_M0, xy 1 π r p x a • φ r + oc gr π 1 p x a)))) ((tp (φ p)) (φ x)) - B_mf π p a * (w.γ (ll π a)) (φ p) -/ rfl
  have c2 : ∑ π ∈ range 2, ∑ r ∈ range B_M0, ∑ s ∈ range B_M0, (∑ p ∈ range B_M0, ∑ q ∈ range B_M0, ∑ c ∈ range 2,
      om0 c * KS B_nT (B_K π) fun a b => xy c π r p q a * xy c π s p q b) * w.γ (φ r) (φ s) = w.H1 B_M0 φ B_NN := by
    unfold St.H1; p2; p2; rw [← sum_mul]; congr 1; simp only [B_NN, ← KG_eq, mul_sum]; p2; p2; p2; /-> x✝⁹ : ℕ;  x✝⁸ : x✝⁹ < B_M0;  x✝⁷ : ℕ;  x✝⁶ : x✝⁷ < B_M0;  x✝⁵ : ℕ;  x✝⁴ : x✝⁵ < B_M0;  x✝³ : ℕ;  x✝² : x✝³ < B_M0;  x✝¹ : ℕ;  x✝ : x✝¹ < 2  ⊢ (∑ a ∈ range 2, om0 x✝¹ * KS B_nT (B_K a) fun a_1 b => xy x✝¹ a x✝⁹ x✝⁵ x✝³ a_1 * xy x✝¹ a x✝⁷ x✝⁵ x✝³ b) = ∑ i ∈ range 2, om0 x✝¹ * KS B_nT (B_K i) fun a b => xy x✝¹ i x✝⁹ x✝⁵ x✝³ a * xy x✝¹ i x✝⁷ x✝⁵ x✝³ b -/ rfl
  have c3 : ∑ π ∈ range 2, ∑ p ∈ range B_M0, ∑ q ∈ range B_M0, ∑ r ∈ range B_M0, ∑ s ∈ range B_M0,
      ((∑ c ∈ range 2, kk B_nT (B_K π) ov (U π c p q) (U π c r s)) * w.Γ2 (tp (φ p) (φ q)) (tp (φ r) (φ s)) + (1 + B_prm 0) *
        ((∑ l ∈ range B_M0, KS B_nT (B_K π) fun a b => xy 2 π p l q a * xy 2 π r l s b) * (2 * w.Gc (φ p) (φ q) (φ r) (φ s) (B_D0 p q) (B_D0 r s)) +
         (∑ l ∈ range B_M0, KS B_nT (B_K π) fun a b => xy 3 π p l q a * xy 3 π r l s b) * w.Tr (φ p) (φ q) (φ r) (φ s))) =
      w.H2 B_M0 φ B_SS + (1 + B_prm 0) * (2 * S4 B_M0 (fun p q r s => B_XX 0 p q r s * w.Gc (φ p) (φ q) (φ r) (φ s) (B_D0 p q) (B_D0 r s)) +
        S4 B_M0 (fun p q r s => B_XX 1 p q r s * w.Tr (φ p) (φ q) (φ r) (φ s))) := by
    rw [← St.S4_mul, ← St.S4_add, ← St.S4_mul]; refine Eq.trans ?_ (St.S4_add ..); unfold S4; p2; p2; p2; p2
    --> x✝⁷ : ℕ;  x✝⁶ : x✝⁷ < B_M0;  x✝⁵ : ℕ;  x✝⁴ : x✝⁵ < B_M0;  x✝³ : ℕ;  x✝² : x✝³ < B_M0;  x✝¹ : ℕ
    --> x✝ : x✝¹ < B_M0  ⊢ (long)
    beta_reduce; rw [sum_add_distrib, ← sum_mul, ← S_eq h hl]; congr 1
    --> ⊢ (∑ i ∈ range 2, ∑ c ∈ range 2, ((kk B_nT (B_K i) ov) (U i c x✝⁷ x✝⁵)) (U i c x✝³ x✝¹)) * (w.Γ2 ((tp (φ x✝⁷)) (φ x✝⁵))) ((tp (φ x✝³)) (φ x✝¹)) = (∑ π ∈ range 2, ∑ s ∈ range 2, ((kk B_nT (B_K π) ov) (oc gt π s x✝⁷ x✝⁵)) (oc gt π s x✝³ x✝¹)) * (w.Γ2 ((tp (φ x✝⁷)) (φ x✝⁵))) ((tp (φ x✝³)) (φ x✝¹))
    · congr 1; refine sc fun π hπ => sc fun s hs => ?_
      --> π : ℕ;  hπ : π < 2;  s : ℕ;  hs : s < 2  ⊢ ((kk B_nT (B_K π) ov) (U π s x✝⁷ x✝⁵)) (U π s x✝³ x✝¹) = …
      simp only [kk_def, KS]; /-> ⊢ ∑ x ∈ range B_nT, ∑ x_1 ∈ range B_nT, B_K π x x_1 * (ov (U π s x✝⁷ x✝⁵ x)) (U π s x✝³ x✝¹ x_1) = ∑ x ∈ range B_nT, ∑ x_1 ∈ range B_nT, B_K π x x_1 * (ov (oc gt π s x✝⁷ x✝⁵ x)) (oc gt π s x✝³ x✝¹ x_1) -/ exact sc fun a ha => sc fun b hb => by rw [oc_split h hπ hs _ _ ha, oc_split h hπ hs _ _ hb]
    · simp only [B_XX, ← KG_eq, sum2, sum_add_distrib, Nat.reduceAdd]; ring
  rw [c1] at cp; rw [c2, c3] at main
  have := div_le_div_of_nonneg_right (main.trans (add_le_add le_rfl k1)) (pr 3).le
  linear_combination cp + this
end S.B_
end
end

-- Module B_One
def B_One.Facts : Prop :=
  (((0 : ℝ) < Numerics.«B_al») ∧ (((Numerics.«B_nL2») ≤ (Numerics.«B_nL»)) ∧ (((Numerics.«B_nT») ≤ (Numerics.«B_nL»)) ∧ (∀ «k» : ℕ, «k» < (Numerics.«B_nU») → ((Numerics.«B_ui» «k») < (Numerics.«B_nL2»)))))) ∧
  (∀ «s» : ℕ, «s» < (2 : ℕ) → (∀ «p» : ℕ, «p» < … (the rest restates the numerics in Lean)
section
noncomputable section
namespace S.B_
open QM Finset Numerics

theorem mr {x n : ℕ} (h : x ∈ range n) : x < n := mem_range.1 h
def eta (p : ℕ) : Fn := (-1 / 2 : ℝ) • ∑ m ∈ range B_nm, ∑ q ∈ range B_M, B_R m p q • ml (fm m) (φ q)
def pe (s i j : ℕ) (w : ℝ) : Fn := ev s (B_pr 1 i j w) (B_pr 2 i j w) (B_pr 3 i j w) (B_pr 4 i j w)
theorem pr_pos (i j w) : 0 < B_pr 1 i j w := add_pos (ex_pos i) (ex_pos j)
theorem e_ml (s t i j) : ml (e s i) (e t j) =
    (B_pr 0 i j (B_gz j) / 2) • pe (s + t) i j (B_gz j) + (sg t * B_pr 0 i j (-B_gz j) / 2) • pe (s + t) i j (-B_gz j) :=
  ev_ml (ex_pos i) (ex_pos j) s t
def ee (s k : ℕ) : Fn := pe s (B_oA + k / B_n1) (B_hi (k % B_n1)) (B_zz (k % B_n1))

theorem eta_eq (hl : B_Lst.Facts) (p) : eta p = ∑ k ∈ range B_ne, B_Ec p k • ee (B_par p) k := by
  have n := hl.1.1
  --> n : B_no ≤ B_na
  have a (s i q) : ml (e s i) (φ q) = ∑ d ∈ range B_n1, (B_Cd q d * B_pr 0 i (B_hi d) (B_zz d)) • pe (s + B_par q) i (B_hi d) (B_zz d) := by
    rw [B_n1, sum_range_add, ← sum_cut n, ← sum_add_distrib, φ, comb, map_sum]; refine sc fun d hd => ?_
    --> d : ℕ;  hd : d < B_na
    --> ⊢ (ml (e s i)) (B_C q d • e (B_par q) (id d)) = … + if d < B_no then (B_Cd q (B_na + d) * B_pr 0 i (B_hi (B_na + d)) (B_zz (B_na + d))) • pe (s + B_par q) i (B_hi (B_na + d)) (B_zz (B_na + d)) else 0
    have k1 : ¬ B_na + d < B_no := by omega
    have k2 : ¬ B_na + d < B_na := by omega
    simp only [map_smul, e_ml, B_Cd, B_zz, B_hi, B_fl, hd, k1, k2, if_true, if_false, id, Nat.add_sub_cancel_left, sg_zero, sg_one, one_mul, neg_mul]
    --> ⊢ B_C q d • ((B_pr 0 i d (B_gz d) / 2) • pe (s + B_par q) i d (B_gz d) + (sg (B_par q) * B_pr 0 i d (-B_gz d) / 2) • pe (s + B_par q) i d (-B_gz d)) = ((B_C q d * if d < B_no then 1 else 1 + sg (B_par q)) / 2 * B_pr 0 i d (B_gz d)) • pe (s + B_par q) i d (B_gz d) + if d < B_no then (B_C q d * sg (B_par q) / 2 * B_pr 0 i d (-B_gz d)) • pe (s + B_par q) i d (-B_gz d) else 0
    split_ifs with k
    --> k : d < B_no  ⊢ … = (B_C q d * 1 / 2 * B_pr 0 i d (B_gz d)) • pe (s + B_par q) i d (B_gz d) + …
    · module
    --> k : ¬d < B_no
    --> ⊢ … = (B_C q d * (1 + sg (B_par q)) / 2 * B_pr 0 i d (B_gz d)) • pe (s + B_par q) i d (B_gz d) + 0
    · rw [(hl.2.2.2.2.1 d hd).resolve_left k, neg_zero]; /-> ⊢ B_C q d • ((B_pr 0 i d 0 / 2) • pe (s + B_par q) i d 0 + (sg (B_par q) * B_pr 0 i d 0 / 2) • pe (s + B_par q) i d 0) = (B_C q d * (1 + sg (B_par q)) / 2 * B_pr 0 i d 0) • pe (s + B_par q) i d 0 + 0 -/ module
  refine Eq.trans ?_ (sum_range_div_mod B_nf B_n1 fun j d => ((∑ m ∈ range B_nm, B_Fc m j * B_RC m p d) * (-B_pr 0 (B_oA + j) (B_hi d) (B_zz d) / 2)) •
    pe (B_par p) (B_oA + j) (B_hi d) (B_zz d)).symm
  --> ⊢ eta p = ∑ i ∈ range B_nf, ∑ j ∈ range B_n1, ((∑ m ∈ range B_nm, B_Fc m i * B_RC m p j) * (-B_pr 0 (B_oA + i) (B_hi j) (B_zz j) / 2)) • pe (B_par p) (B_oA + i) (B_hi j) (B_zz j)
  simp only [eta, fm]; lin; simp only [a, B_RC, smul_sum, mul_sum, sum_mul, sum_smul]; p3; p3
  --> x✝² : x✝³ < B_nf;  x✝ : x✝¹ < B_n1
  --> ⊢ ∑ a ∈ range B_nm, ∑ b ∈ range B_M, (-1 / 2) • B_R a p b • B_Fc a x✝³ • (B_Cd b x✝¹ * B_pr 0 (B_oA + x✝³) (B_hi x✝¹) (B_zz x✝¹)) • pe (B_pf a + B_par b) (B_oA + x✝³) (B_hi x✝¹) (B_zz x✝¹) = ∑ x ∈ range B_nm, ∑ i ∈ range B_M, (B_Fc x x✝³ * (B_R x p i * B_Cd i x✝¹) * (-B_pr 0 (B_oA + x✝³) (B_hi x✝¹) (B_zz x✝¹) / 2)) • pe (B_par p) (B_oA + x✝³) (B_hi x✝¹) (B_zz x✝¹)
  refine sc fun m _ => sc fun q _ => ?_
  --> x✝⁴ : x✝⁵ < B_nf;  x✝² : x✝³ < B_n1;  m : ℕ;  x✝¹ : m < B_nm;  q : ℕ;  x✝ : q < B_M
  --> ⊢ (-1 / 2) • B_R m p q • B_Fc m x✝⁵ • (B_Cd q x✝³ * B_pr 0 (B_oA + x✝⁵) (B_hi x✝³) (B_zz x✝³)) • pe (B_pf m + B_par q) (B_oA + x✝⁵) (B_hi x✝³) (B_zz x✝³) = (B_Fc m x✝⁵ * (B_R m p q * B_Cd q x✝³) * (-B_pr 0 (B_oA + x✝⁵) (B_hi x✝³) (B_zz x✝³) / 2)) • pe (B_par p) (B_oA + x✝⁵) (B_hi x✝³) (B_zz x✝³)
  by_cases k : B_pf m = B_pp p q
  --> k : B_pf m = B_pp p q
  · rw [pe, ev_congr (q := B_par p) (by unfold B_pp at k; omega), pe]; module
  --> k : ¬B_pf m = B_pp p q
  · simp [B_R, k]

theorem V_par : Par 0 V := Par.sum fun _ _ => (e_par _ _).smul _
def VW (w : ℕ) : Fn := if w = 0 then V else ml V V

theorem vs_eq (h : B_One.Facts) (a x y zz) : B_vs a x y zz = ∑ j ∈ range B_nV, (B_vv j j a x y zz + 2 * ∑ k ∈ range j, B_vv j k a x y zz) := by
  have e (j) (hj : j < B_nV) (k) (hk : k < B_nV) : B_exc (max (B_cls j) (B_cls k)) + B_exc (min (B_cls j) (B_cls k)) = B_VV j k 1 := by
    have H := h.2.2.2.2.2.1
    --> H : ∀ j < B_nV, B_exc (B_cls j) = B_ex (B_oP + j)
    rcases le_total (B_cls j) (B_cls k) with l | l <;> simp [l, H j hj, H k hk, B_VV, B_pr]; /-> l : B_cls j ≤ B_cls k  ⊢ B_ex (B_oP + k) + B_ex (B_oP + j) = B_ex (B_oP + j) + B_ex (B_oP + k) -/ ring
  simp only [B_vs, min_le_max, if_true]; refine sc fun j hj => congrArg₂ _ ?_ (congrArg _ (sc fun k hk => ?_))
  --> j : ℕ;  hj : j < B_nV
  --> ⊢ B_VV j j 0 * p32 (cpi * (1 / (B_exc (max (B_cls j) (B_cls j)) + B_exc (min (B_cls j) (B_cls j)) + a))) * Real.exp (-((B_exc (max (B_cls j) (B_cls j)) + B_exc (min (B_cls j) (B_cls j))) * a * (1 / (B_exc (max (B_cls j) (B_cls j)) + B_exc (min (B_cls j) (B_cls j)) + a))) * (sqr (B_VV j j 2 - x) + sqr (B_VV j j 3 - y) + zz)) = B_vv j j a x y zz
  · simp only [e j hj j hj, B_vv, ovl, neg_mul, mul_assoc]
  --> j : ℕ;  hj : j < B_nV;  k : ℕ;  hk : k < j
  --> ⊢ B_VV j k 0 * p32 (cpi * (1 / (B_exc (max (B_cls j) (B_cls k)) + B_exc (min (B_cls j) (B_cls k)) + a))) * Real.exp (-((B_exc (max (B_cls j) (B_cls k)) + B_exc (min (B_cls j) (B_cls k))) * a * (1 / (B_exc (max (B_cls j) (B_cls k)) + B_exc (min (B_cls j) (B_cls k)) + a))) * (sqr (B_VV j k 2 - x) + sqr (B_VV j k 3 - y) + zz)) = B_vv j k a x y zz
  · simp only [e j hj k (hk.trans hj), B_vv, ovl, neg_mul, mul_assoc]

theorem Ve_eq (h : B_Pw.Facts) (ho : B_One.Facts) (s) {k i} (hk : k ≤ i) : B_Ve s k i = ov (VW (B_vw i)) (ml (e s (B_vi i)) (e s (B_ui k))) := by
  have hV : V = ∑ k ∈ range B_nV, B_cV k • gs (B_ex (B_oP + k)) (B_gx (B_oP + k)) (B_gy (B_oP + k)) 0 :=
    sc fun k hk => by rw [e, h.2.2.1.1 k hk, ev_plane]
  have d0 (x y u v z) : dd x y 0 u v z = sqr (x - u) + sqr (y - v) + sqr z := by simp [dd, sqr]
  have a (w) {a} (ha : 0 < a) (x y z) : ov (VW w) (gs a x y z) = B_vp w a x y (sqr z) := by
    unfold VW B_vp; rw [vs_eq ho]; split_ifs
    --> h✝ : w = 0
    --> ⊢ (ov V) (gs a x y z) = ∑ k ∈ range B_nV, B_cV k * ovl (B_ex (B_oP + k)) a (sqr (B_gx (B_oP + k) - x) + sqr (B_gy (B_oP + k) - y) + sqr z)
    · simp only [hV, bil_l, gs_ov (ex_pos _) ha, d0]
    --> h✝ : ¬w = 0
    --> ⊢ (ov ((ml V) V)) (gs a x y z) = ∑ j ∈ range B_nV, (B_vv j j a x y (sqr z) + 2 * ∑ k ∈ range j, B_vv j k a x y (sqr z))
    · obtain ⟨f, hf⟩ : ∃ f : ℕ → Fn, ∀ k, B_cV k • gs (B_ex (B_oP + k)) (B_gx (B_oP + k)) (B_gy (B_oP + k)) 0 = f k := ⟨_, fun _ => rfl⟩
      have v (j) (hj : j < B_nV) (k) : B_vv j k a x y (sqr z) = ov (ml (f j) (f k)) (gs a x y z) := by
        simp only [← hf]; lin; rw [gs_ml (ex_pos _) (ex_pos _)]; lin; rw [gs_ov (add_pos (ex_pos _) (ex_pos _)) ha, show mid _ _ 0 0 = 0 by simp [mid], d0]
        --> ⊢ B_vv j k a x y (sqr z) = B_cV k * (B_cV j * (kf (B_ex (B_oP + j)) (B_ex (B_oP + k)) (sqr (B_gx (B_oP + j) - B_gx (B_oP + k)) + sqr (B_gy (B_oP + j) - B_gy (B_oP + k)) + sqr 0) * ovl (B_ex (B_oP + j) + B_ex (B_oP + k)) a (dd (mid (B_ex (B_oP + j)) (B_ex (B_oP + k)) (B_gx (B_oP + j)) (B_gx (B_oP + k))) (mid (B_ex (B_oP + j)) (B_ex (B_oP + k)) (B_gy (B_oP + j)) (B_gy (B_oP + k))) 0 x y z)))
        simp only [B_vv, B_VV, B_pr, h.2.2.1.1 j hj, if_true, Nat.reduceEqDiff, one_ne_zero, OfNat.ofNat_ne_zero, if_false, d0]; ring
      simp only [hV, hf]; lin; rw [tri_sum]; refine sc fun j hj => ?_
      --> j : ℕ;  hj : j < B_nV
      --> ⊢ (ov ((ml (f j)) (f j))) (gs a x y z) + ∑ j_1 ∈ range j, ((ov ((ml (f j_1)) (f j))) (gs a x y z) + (ov ((ml (f j)) (f j_1))) (gs a x y z)) = B_vv j j a x y (sqr z) + …
      simp only [v j hj, mul_sum]; congr 1; refine sc fun k _ => ?_; rw [ml_comm]; ring
  have b (w i j z) : B_vq w i j z = B_pr 0 i j z * ov (VW w) (pe (s + s) i j z) := by
    rw [pe, ev, sg_congr (n := 0) (by omega)]; lin; rw [a w (pr_pos ..), a w (pr_pos ..), B_vq, sg_zero]
    --> ⊢ B_pr 0 i j z * B_vp w (B_pr 1 i j z) (B_pr 2 i j z) (B_pr 3 i j z) (sqr (B_pr 4 i j z)) = B_pr 0 i j z * (1 / 2 * (B_vp w (B_pr 1 i j z) (B_pr 2 i j z) (B_pr 3 i j z) (sqr (B_pr 4 i j z)) + 1 * B_vp w (B_pr 1 i j z) (B_pr 2 i j z) (B_pr 3 i j z) (sqr (-B_pr 4 i j z))))
    simp only [sqr, neg_mul_neg]; /-> ⊢ B_pr 0 i j z * B_vp w (B_pr 1 i j z) (B_pr 2 i j z) (B_pr 3 i j z) (B_pr 4 i j z * B_pr 4 i j z) = B_pr 0 i j z * (1 / 2 * (B_vp w (B_pr 1 i j z) (B_pr 2 i j z) (B_pr 3 i j z) (B_pr 4 i j z * B_pr 4 i j z) + 1 * B_vp w (B_pr 1 i j z) (B_pr 2 i j z) (B_pr 3 i j z) (B_pr 4 i j z * B_pr 4 i j z))) -/ ring
  have c : B_V1 k i = B_vq (B_vw i) (B_vi i) (B_ui k) (-B_gz (B_ui k)) := by
    simp only [B_V1, B_V0, if_neg hk.not_gt]; split_ifs with z; rw [z, neg_zero]; /-> z : ¬B_gz (B_ui k) = 0  ⊢ B_vq (B_vw i) (B_vi i) (B_ui k) (-B_gz (B_ui k)) = B_vq (B_vw i) (B_vi i) (B_ui k) (-B_gz (B_ui k)) -/ rfl
  rw [B_Ve, c, B_V0, if_neg hk.not_gt, b, b, e_ml]; lin; ring

theorem GL_eq (s i j) : B_GL s i j = inter CK (e s i) (e s j) := by
  wlog k : j ≤ i
  --> this : ∀ (s i j : ℕ), j ≤ i → B_GL s i j = ((inter CK) (e s i)) (e s j);  k : ¬j ≤ i
  · rw [inter_comm, ← this s j i (by omega)]; /-> ⊢ B_GL s i j = B_GL s j i -/ simp only [B_GL, max_comm, min_comm]
  --> k : j ≤ i
  rw [e, e, ev_form fun _ _ => gs_coul (ex_pos i) (ex_pos j)]
  --> ⊢ B_GL s i j = if s % 2 = s % 2 then (coul (B_ex i) (B_ex j) (dd (B_gx i) (B_gy i) (B_gz i) (B_gx j) (B_gy j) (B_gz j)) + sg s * coul (B_ex i) (B_ex j) (dd (B_gx i) (B_gy i) (B_gz i) (B_gx j) (B_gy j) (-B_gz j))) / 2 else 0
  simp [B_GL, B_G0, k, k.not_gt, B_cl, Nat.lt_succ_of_le k]

def cc : ℝ := B_lim 0 + B_dlt 0 + B_dlt 1
def rho (s I : ℕ) : Fn := if I < B_nE then e s (B_ei I) else ∑ i ∈ range B_nL, B_fc s (I - B_nE) i • e s i
def ff (p : ℕ) : Fn := ∑ i ∈ range (B_pn p), B_pc p i • e (B_par p) (B_px p i)
theorem ff_par (p) : Par (B_par p) (ff p) := Par.sum fun _ _ => (e_par _ _).smul _
theorem ff_eq {p} (h : p < B_M) : ff p = φ p := by simp only [ff, B_pn, B_pc, B_px, h, if_true, φ, comb, id]
theorem ll_eq (h : B_M ≤ B_My) (s i) : ll s i = e s i - ∑ p ∈ range B_My, B_Ay s i p • ff p := by
  rw [ll, ← sum_cut h, sub_right_inj]; p1; unfold B_Ay; split_ifs with k; rw [ff_eq k]; /-> x✝ : x✝¹ < B_My;  k : ¬x✝¹ < B_M  ⊢ 0 = 0 • ff x✝¹ -/ simp
def lam (s I : ℕ) : Fn := ∑ p ∈ range B_My, B_lam s I p • ff p

variable (hl : B_Lst.Facts) (hp : B_Pw.Facts) (h : B_One.Facts)
include hl hp h

theorem hb_eq (p q) : B_hb p q = ov (U p) (ml V (U q)) + cc * ov (U p) (U q) + 2 * ov (U p) (eta q) -
    (B_al + B_lim 1) * B_lim 1 / B_al * kin (U p) (U q) -
    1 / B_dlt 0 * (ov (ml V (U p)) (ml V (U q)) - 2 * ov (comb B_nL id B_f1 p) (ml V (U q)) + ov (comb B_nL id B_f1 p) (comb B_nL id B_f1 q)) -
    1 / B_dlt 1 * (ov (eta p) (eta q) - 2 * ov (comb B_nL2 id B_f2 p) (eta q) + ov (comb B_nL2 id B_f2 p) (comb B_nL2 id B_f2 q)) := by
  have pV (q) : Par (B_par q) (ml V (U q)) := (V_par.ml (U_par q)).cast (by simp)
  have pE (q) : Par (B_par q) (eta q) := by rw [eta_eq hl]; /-> ⊢ Par (B_par q) (∑ k ∈ range B_ne, B_Ec q k • ee (B_par q) k) -/ exact Par.sum fun _ _ => (ev_par _).smul _
  have kk (s t i j) : kin (e s i) (e t j) = _ := ev_kin (ex_pos i) (ex_pos j) s t
  --> kk : ∀ (s t i j : ℕ), (kin (e s i)) (e t j) = if s % 2 = t % 2 then kine s (B_ex i) (B_gx i) (B_gy i) (B_gz i) (B_ex j) (B_gx j) (B_gy j) (B_gz j) else 0
  unfold B_hb; split_ifs with k
  swap
  --> k : ¬B_par p = B_par q
  --> ⊢ 0 = (ov (U p)) ((ml V) (U q)) + cc * (ov (U p)) (U q) + 2 * (ov (U p)) (eta q) - (B_al + B_lim 1) * B_lim 1 / B_al * (kin (U p)) (U q) - 1 / B_dlt 0 * ((ov ((ml V) (U p))) ((ml V) (U q)) - 2 * (ov (comb B_nL id B_f1 p)) ((ml V) (U q)) + (ov (comb B_nL id B_f1 p)) (comb B_nL id B_f1 q)) - 1 / B_dlt 1 * ((ov (eta p)) (eta q) - 2 * (ov (comb B_nL2 id B_f2 p)) (eta q) + (ov (comb B_nL2 id B_f2 p)) (comb B_nL2 id B_f2 q))
  · have z {f g} (a : Par (B_par p) f) (b : Par (B_par q) g) := a.ov b (by rwa [par_mod, par_mod])
    --> z : ∀ {f g : Fn}, Par (B_par p) f → Par (B_par q) g → (ov f) g = 0
    rw [z (U_par p) (pV q), z (U_par p) (U_par q), z (U_par p) (pE q), z (pV p) (pV q), z (pE p) (pE q)]
    --> ⊢ 0 = 0 + cc * 0 + 2 * 0 - … - 1 / B_dlt 0 * (0 - … + …) - 1 / B_dlt 1 * (0 - … + …)
    simp only [z (pV p) (comb_par _ _ _ _), z (pE p) (comb_par _ _ _ _), z (comb_par _ _ _ _) (pV q), z (comb_par _ _ _ _) (pE q), z (comb_par _ _ _ _) (comb_par _ _ _ _)]
    --> ⊢ 0 = … - 1 / B_dlt 0 * (0 - 2 * 0 + 0) - 1 / B_dlt 1 * (0 - 2 * 0 + 0)
    simp only [U, comb, bil_sum, kk, par_mod, if_neg k]; /-> ⊢ 0 = 0 + cc * 0 + 2 * 0 - (B_al + B_lim 1) * B_lim 1 / B_al * ∑ x ∈ range B_nU, ∑ x_1 ∈ range B_nU, B_Uc p x * 0 * B_Uc q x_1 - 1 / B_dlt 0 * (0 - 2 * 0 + 0) - 1 / B_dlt 1 * (0 - 2 * 0 + 0) -/ simp
  --> k : B_par p = B_par q  ⊢ (long)
  have ov3 (v f g) : ov f (ml v g) = ov v (ml f g) := by rw [ov_comm, ov_ml, ml_comm]
  have a1 (i) : B_VU q i = ov (e (B_par p) i) (ml V (U q)) := by
    simp only [k, U, comb, B_VU]; lin; refine sc fun j hj => ?_
    --> j : ℕ;  hj : j < B_nU
    --> ⊢ B_Uc q j * B_Ve (B_par q) j (B_nU + i) = B_Uc q j * (ov (e (B_par q) i)) ((ml V) (e (B_par q) (B_ui j)))
    rw [Ve_eq hp h _ (by omega), ov3 V]; /-> ⊢ B_Uc q j * (ov (VW (B_vw (B_nU + i)))) ((ml (e (B_par q) (B_vi (B_nU + i)))) (e (B_par q) (B_ui j))) = B_Uc q j * (ov V) ((ml (e (B_par q) i)) (e (B_par q) (B_ui j))) -/ simp [B_vw, B_vi, VW]
  have a2 (i) : B_EO q i = ov (e (B_par p) i) (eta q) := by
    rw [eta_eq hl, bil_r, k]; /-> ⊢ B_EO q i = ∑ i_1 ∈ range B_ne, B_Ec q i_1 * (ov (e (B_par q) i)) (ee (B_par q) i_1) -/ exact sc fun j _ => congrArg _ (ev_ov (ex_pos _) (pr_pos ..) _).symm
  have a3 : ∑ i ∈ range B_nU, B_Uc p i * B_V2U q i = ov (ml V (U p)) (ml V (U q)) := by
    rw [show ov (ml V (U p)) (ml V (U q)) = ov (U p) (ml (ml V V) (U q)) by simp only [ov_def, ml_f]; congr 1; ext; ring]
    --> ⊢ ∑ i ∈ range B_nU, B_Uc p i * B_V2U q i = (ov (U p)) ((ml ((ml V) V)) (U q))
    rw [U, comb, bil_l]; refine sc fun i hi => ?_; congr 1
    --> i : ℕ;  hi : i < B_nU
    --> ⊢ B_V2U q i = (ov (e (B_par p) (B_ui i))) ((ml ((ml V) V)) (comb B_nU B_ui B_Uc q))
    simp only [k, comb, B_V2U]; lin; refine sc fun j hj => ?_
    --> j : ℕ;  hj : j < B_nU
    --> ⊢ B_Uc q j * B_Ve (B_par q) (min j i) (max j i) = B_Uc q j * (ov (e (B_par q) (B_ui i))) ((ml ((ml V) V)) (e (B_par q) (B_ui j)))
    rw [Ve_eq hp h _ min_le_max, ov3 (ml V V)]; /-> ⊢ B_Uc q j * (ov (VW (B_vw (max j i)))) ((ml (e (B_par q) (B_vi (max j i)))) (e (B_par q) (B_ui (min j i)))) = B_Uc q j * (ov ((ml V) V)) ((ml (e (B_par q) (B_ui i))) (e (B_par q) (B_ui j))) -/ rcases le_total i j with l | l <;> simp [B_vw, B_vi, VW, l, hi, hj, ml_comm (e _ (B_ui j))]
  have a4 : ∑ i ∈ range B_nU, B_Uc p i * B_TU q i = kin (U p) (U q) := by
    simp only [U, comb]; rw [bil_l]; simp only [bil_r, kk, k, if_true]; /-> ⊢ … = ∑ x ∈ range B_nU, B_Uc p x * ∑ x_1 ∈ range B_nU, B_Uc q x_1 * kine (B_par q) (B_ex (B_ui x)) (B_gx (B_ui x)) (B_gy (B_ui x)) (B_gz (B_ui x)) (B_ex (B_ui x_1)) (B_gx (B_ui x_1)) (B_gy (B_ui x_1)) (B_gz (B_ui x_1)) -/ rfl
  have a5 (n c) : ov (comb n id c p) (comb n id c q) = _ :=
    Eq.trans (by simp only [comb, k, id]) (bil_tri ov ov_comm n (e (B_par q)) (B_SL (B_par q)) (fun _ _ _ _ => SL_eq ..) (c p) (c q))
  --> a5 : ∀ (n : ℕ) (c : ℕ → ℕ → ℝ), (ov (comb n id c p)) (comb n id c q) = ∑ i ∈ range n, c p i * (B_SL (B_par q) i i * c q i / 2 + ∑ j ∈ range i, B_SL (B_par q) i j * c q j) + ∑ i ∈ range n, c q i * (B_SL (B_par q) i i * c p i / 2 + ∑ j ∈ range i, B_SL (B_par q) i j * c p j)
  --> ⊢ (long)
  have a6 := bil_tri ov ov_comm B_ne (ee (B_par q)) (B_ES (B_par q)) (fun i _ j hj => (if_pos hj).trans (ev_ov (pr_pos ..) (pr_pos ..) _).symm) (B_Ec p) (B_Ec q)
  --> a6 : (ov (∑ i ∈ range B_ne, B_Ec p i • ee (B_par q) i)) (∑ i ∈ range B_ne, B_Ec q i • ee (B_par q) i) = ∑ i ∈ range B_ne, B_Ec p i * (B_ES (B_par q) i i * B_Ec q i / 2 + ∑ j ∈ range i, B_ES (B_par q) i j * B_Ec q j) + ∑ i ∈ range B_ne, B_Ec q i * (B_ES (B_par q) i i * B_Ec p i / 2 + ∑ j ∈ range i, B_ES (B_par q) i j * B_Ec p j)
  --> ⊢ (long)
  have a7 : ov (eta p) (eta q) = _ := Eq.trans (by rw [eta_eq hl, eta_eq hl, k]) a6
  --> a7 : (ov (eta p)) (eta q) = ∑ i ∈ range B_ne, B_Ec p i * (B_ES (B_par q) i i * B_Ec q i / 2 + ∑ j ∈ range i, B_ES (B_par q) i j * B_Ec q j) + ∑ i ∈ range B_ne, B_Ec q i * (B_ES (B_par q) i i * B_Ec p i / 2 + ∑ j ∈ range i, B_ES (B_par q) i j * B_Ec p j)
  --> ⊢ (long)
  rw [a3, a4, a5, a5, a7]
  have b (n ix c f) : ov (comb n ix c p) f = ∑ i ∈ range n, c p i * ov (e (B_par q) (ix i)) f := by rw [comb, bil_l, k]
  have b' (f) : ov (U p) f = _ := b ..
  --> b' : ∀ (f : Fn), (ov (U p)) f = ∑ i ∈ range B_nU, B_Uc p i * (ov (e (B_par q) (B_ui i))) f  ⊢ (long)
  simp only [b, b', a1, a2, Ah_eq, B_Sf1, B_Sf2, B_ESc, k, id, cc]; ring

omit hl hp in
theorem Gr_eq {s I J} (hs : s < 2) (hJ : J < B_nE + B_My) :
    B_Gr s I J = inter CK (rho s I) (rho s J) + 2 * inter CK (lam s I) (rho s J) + inter CK (lam s I) (lam s J) := by
  have a (i) : B_Ge s i J = inter CK (e s i) (rho s J) := by
    unfold B_Ge rho B_Gf; split_ifs with k l
    --> k : J < B_nE  ⊢ B_GL s i (B_ei J) = ((inter CK) (e s i)) (e s (B_ei J))
    · exact GL_eq ..
    --> k : ¬J < B_nE;  l : s = B_par (J - B_nE)
    --> ⊢ ∑ j ∈ range B_nL, B_fc s (J - B_nE) j * B_GL s i j = ((inter CK) (e s i)) (∑ i ∈ range B_nL, B_fc s (J - B_nE) i • e s i)
    · simp only [bil_r, GL_eq]
    --> k : ¬J < B_nE;  l : ¬s = B_par (J - B_nE)
    --> ⊢ 0 = ((inter CK) (e s i)) (∑ i ∈ range B_nL, B_fc s (J - B_nE) i • e s i)
    · rw [bil_r, sum_eq_zero fun j hj => by rw [(h.2.1 s hs (J - B_nE) (by omega)).resolve_left l j (mem_range.1 hj), zero_mul]]
  rw [B_Gr, add_assoc]; congr 1
  --> ⊢ (if I < B_nE then B_Ge s (B_ei I) J else ∑ i ∈ range B_nL, B_fc s (I - B_nE) i * B_Ge s i J) = ((inter CK) (rho s I)) (rho s J)
  · rw [rho.eq_1 s I]; /-> ⊢ … = ((inter CK) (if I < B_nE then e s (B_ei I) else ∑ i ∈ range B_nL, B_fc s (I - B_nE) i • e s i)) (rho s J) -/ split_ifs <;> simp only [a, bil_l]
  --> ⊢ (∑ p ∈ range B_My, if s = B_par p then B_La I p * B_Gh J p else 0) = … + ((inter CK) (lam s I)) (lam s J)
  · rw [lam.eq_1 s I, bil_l, bil_l, mul_sum, ← sum_add_distrib]; refine sc fun p _ => ?_
    --> p : ℕ;  x✝ : p < B_My
    --> ⊢ (if s = B_par p then B_La I p * B_Gh J p else 0) = 2 * (B_lam s I p * ((inter CK) (ff p)) (rho s J)) + B_lam s I p * ((inter CK) (ff p)) (lam s J)
    rw [B_lam]; split_ifs with k
    swap; /-> k : ¬s = B_par p  ⊢ 0 = 2 * (0 * ((inter CK) (ff p)) (rho s J)) + 0 * ((inter CK) (ff p)) (lam s J) -/ simp
    --> k : s = B_par p
    --> ⊢ B_La I p * B_Gh J p = 2 * (B_La I p * ((inter CK) (ff p)) (rho s J)) + B_La I p * ((inter CK) (ff p)) (lam s J)
    have b : B_Gp J p = inter CK (ff p) (rho s J) := by simp only [B_Gp, ff, comb, bil_l, ← k, a, id]
    have c : ∑ q ∈ range B_My, B_lam s J q * B_Gpp p q = inter CK (ff p) (lam s J) := by
      rw [lam, bil_r]; refine sc fun q _ => ?_; unfold B_lam; split_ifs with l
      --> q : ℕ;  x✝ : q < B_My;  l : s = B_par q
      --> ⊢ B_La J q * B_Gpp p q = B_La J q * ((inter CK) (ff p)) (ff q)
      · rw [ff.eq_1 p, bil_l]; /-> ⊢ B_La J q * B_Gpp p q = B_La J q * ∑ i ∈ range (B_pn p), B_pc p i * ((inter CK) (e (B_par p) (B_px p i))) (ff q) -/ simp only [ff, bil_r, B_Gpp, B_Gx, GL_eq, ← k, ← l]
      --> q : ℕ;  x✝ : q < B_My;  l : ¬s = B_par q  ⊢ 0 * B_Gpp p q = 0 * ((inter CK) (ff p)) (ff q)
      · simp
    rw [B_Gh, ← k, b, c]; /-> ⊢ B_La I p * (2 * ((inter CK) (ff p)) (rho s J) + ((inter CK) (ff p)) (lam s J)) = … -/ ring

theorem one_body0 (hk : Kern.Facts) (hM : B_M0 ≤ B_My) (u : Fn) (τ : ℕ → ℕ → ℝ) :
    -(cc + 19 * ninf) * ov u u + quad B_My (fun p q => B_hb p q - B_HH 0 p q - B_HH 1 p q - 2 * B_hm p q) (fun p => ov (ff p) u) +
      ∑ s ∈ range 2, (2 * ∑ i ∈ range B_nT, τ s i * ov (ll s i) u - quad B_nT (B_K s) (τ s)) -
      2 * ∑ p ∈ range B_My, ov (ff p) u * ov (eta p) u -
      2 * ∑ s ∈ range 2, ∑ a ∈ range B_nT, ∑ p ∈ range B_M0, B_mf s p a * (ov (ll s a) u * ov (ff p) u) ≤
    kin u u + (∫ x, St.vn geometryB x * u.f x ^ 2) + ov J (ml u u) := by
  obtain ⟨y, hy⟩ : ∃ y : ℕ → ℝ, ∀ p, ov (ff p) u = y p := ⟨_, fun _ => rfl⟩
  obtain ⟨X, hX⟩ : ∃ X, ∑ p ∈ range B_My, y p • U p = X := ⟨_, rfl⟩
  obtain ⟨N, hN⟩ : ∃ X, ∑ p ∈ range B_My, y p • eta p = X := ⟨_, rfl⟩
  obtain ⟨F, hF⟩ : ∃ X, ∑ p ∈ range B_My, y p • comb B_nL id B_f1 p = X := ⟨_, rfl⟩
  obtain ⟨G, hG⟩ : ∃ X, ∑ p ∈ range B_My, y p • comb B_nL2 id B_f2 p = X := ⟨_, rfl⟩
  obtain ⟨v, hv⟩ : ∃ v, u = v + X := ⟨u - X, by abel⟩
  have hVX : ∑ p ∈ range B_My, y p • ml V (U p) = ml V X := by rw [← hX]; /-> ⊢ ∑ p ∈ range B_My, y p • (ml V) (U p) = (ml V) (∑ p ∈ range B_My, y p • U p) -/ lin
  have qb (n) (B : Bil Fn) (f g : ℕ → Fn) (x : ℕ → ℝ) : quad n (fun p q => B (f p) (g q)) x = B (∑ p ∈ range n, x p • f p) (∑ p ∈ range n, x p • g p) :=
    (bil_sum ..).symm
  have hz (s i) : ov (ll s i) u + ∑ q ∈ range B_My, (B_Ay s i q - B_Au s i q) * y q = ov (e s i) v := by
    rw [eq_sub_of_add_eq hv.symm, ← hX, ll_eq h.2.2.2.2.1.1]; lin; simp only [hy, A_eq, sub_mul, sum_sub_distrib, mul_comm (y _)]; /-> ⊢ (ov (e s i)) u - ∑ x ∈ range B_My, B_Ay s i x * y x + (∑ x ∈ range B_My, B_Ay s i x * y x - ∑ x ∈ range B_My, (ov (e s i)) (U x) * y x) = (ov (e s i)) u - ∑ x ∈ range B_My, (ov (e s i)) (U x) * y x -/ ring
  have hα := h.1.1
  --> hα : 0 < B_al
  let d (k : ℕ) : ℝ := B_cP k / p32 (cpi / B_ex (B_oP + k))
  let x (s I : ℕ) : ℝ := if I < B_nP then d I * ov (e s (B_oP + I)) v else if I < B_nE then τ s (I - B_nP) else y (I - B_nE)
  have s3 (f : ℕ → ℝ) : ∑ I ∈ range (B_nE + B_My), f I = ∑ I ∈ range B_nP, f I + ∑ I ∈ range B_nT, f (B_nP + I) + ∑ I ∈ range B_My, f (B_nE + I) := by
    rw [sum_range_add, B_nE, sum_range_add]
  have l1 (I) (k : I < B_nP) : I < B_nE := by unfold B_nE; /-> ⊢ I < B_nP + B_nT -/ omega
  have l2 (I) (k : I < B_nT) : B_nP + I < B_nE := by unfold B_nE; /-> ⊢ B_nP + I < B_nP + B_nT -/ omega
  have l3 (I) : ¬ B_nE + I < B_nP := by unfold B_nE; /-> ⊢ ¬B_nP + B_nT + I < B_nP -/ omega
  have l4 (a I : ℕ) : ¬ a + I < a := by omega
  have m2 (I) (k : I ∈ range B_nT) : B_nP + I < B_nE := l2 I (mr k)
  have m1 (I) (k : I ∈ range B_nP) : I < B_nE := l1 I (mr k)
  have key (s) (hs : s < 2) : ∃ ρ, Par s ρ ∧ ∑ k ∈ range B_nP, d k * ov (e s (B_oP + k)) v ^ 2 +
      (2 * ∑ i ∈ range B_nT, τ s i * ov (ll s i) u - quad B_nT (B_K s) (τ s)) - quad B_My (B_HH s) y +
      2 * ∑ p ∈ range B_My, y p * ∑ i ∈ range B_nL, B_fc s p i * ov (e s i) v ≤
      2 * ov ρ (u + (B_lim 1 / B_al) • X) - 1 / (2 * Real.pi * B_al) * inter CK ρ ρ := by
    refine ⟨∑ I ∈ range (B_nE + B_My), x s I • rho s I + ∑ I ∈ range (B_nE + B_My), x s I • lam s I, ?_, ?_⟩
    --> ⊢ Par s (∑ I ∈ range (B_nE + B_My), x s I • rho s I + ∑ I ∈ range (B_nE + B_My), x s I • lam s I)
    · refine (Par.sum fun I _ => Par.smul ?_ _).add (Par.sum fun I _ => Par.smul (Par.sum fun p _ => ?_) _)
      --> I : ℕ;  x✝ : I ∈ range (B_nE + B_My)  ⊢ Par s (rho s I)
      · unfold rho; split_ifs; /-> h✝ : I < B_nE  ⊢ Par s (e s (B_ei I)) -/ exacts [e_par _ _, Par.sum fun _ _ => (e_par _ _).smul _]
      --> I : ℕ;  x✝¹ : I ∈ range (B_nE + B_My);  p : ℕ;  x✝ : p ∈ range B_My  ⊢ Par s (B_lam s I p • ff p)
      · unfold B_lam; split_ifs with k
        --> k : s = B_par p  ⊢ Par s (B_La I p • ff p)
        · rw [k]; /-> ⊢ Par (B_par p) (B_La I p • ff p) -/ exact (ff_par p).smul _
        --> k : ¬s = B_par p  ⊢ Par s (0 • ff p)
        · intro x; simp
    --> ⊢ … ≤ 2 * (ov (∑ I ∈ range (B_nE + B_My), x s I • rho s I + ∑ I ∈ range (B_nE + B_My), x s I • lam s I)) (u + (B_lim 1 / B_al) • X) - 1 / (2 * Real.pi * B_al) * ((inter CK) (∑ I ∈ range (B_nE + B_My), x s I • rho s I + ∑ I ∈ range (B_nE + B_My), x s I • lam s I)) (∑ I ∈ range (B_nE + B_My), x s I • rho s I + ∑ I ∈ range (B_nE + B_My), x s I • lam s I)
    have P : 0 ≤ quad _ _ (x s) := h.2.2.1 s hs (x s)
    --> P : 0 ≤ quad (B_nE + B_My) (fun I J => (B_Dg s I J + 2 * if J < B_nE then 0 else B_Xq s I (J - B_nE)) - 1 / (2 * cpi * B_al) * B_Gr s I J) (x s)
    rw [quad_sub, quad_add, quad_mul, quad_mul] at P
    --> P : 0 ≤ quad (B_nE + B_My) (B_Dg s) (x s) + 2 * quad (B_nE + B_My) (fun I J => …) (x s) - 1 / (2 * cpi * B_al) * quad (B_nE + B_My) (B_Gr s) (x s)
    have g : quad (B_nE + B_My) (B_Gr s) (x s) = quad (B_nE + B_My) (fun I J => inter CK (rho s I) (rho s J) + 2 * inter CK (lam s I) (rho s J) +
      inter CK (lam s I) (lam s J)) (x s) := sc fun I _ => sc fun J hJ => by rw [Gr_eq h hs hJ]
    rw [quad_add, quad_add, quad_mul, qb, qb, qb] at g
    --> g : quad (B_nE + B_My) (B_Gr s) (x s) = ((inter CK) (∑ p ∈ range (B_nE + B_My), x s p • rho s p)) (∑ p ∈ range (B_nE + B_My), x s p • rho s p) + 2 * ((inter CK) (∑ p ∈ range (B_nE + B_My), x s p • lam s p)) (∑ p ∈ range (B_nE + B_My), x s p • rho s p) + ((inter CK) (∑ p ∈ range (B_nE + B_My), x s p • lam s p)) (∑ p ∈ range (B_nE + B_My), x s p • lam s p)
    have dg : quad (B_nE + B_My) (B_Dg s) (x s) = ∑ k ∈ range B_nP, d k * ov (e s (B_oP + k)) v ^ 2 + quad B_nT (B_K s) (τ s) + quad B_My (B_HH s) y := by
      simp only [quad_mv, s3]; congr 1; congr 1
      --> ⊢ ∑ I ∈ range B_nP, x s I * (∑ j ∈ range B_nP, B_Dg s I j * x s j + ∑ I_1 ∈ range B_nT, B_Dg s I (B_nP + I_1) * x s (B_nP + I_1) + ∑ I_1 ∈ range B_My, B_Dg s I (B_nE + I_1) * x s (B_nE + I_1)) = …
      · refine sc fun I hI => ?_
        --> I : ℕ;  hI : I < B_nP  ⊢ … = d I * (ov (e s (B_oP + I))) v ^ 2
        simp +contextual only [B_Dg, hI, true_or, if_true, ite_mul, zero_mul, sum_ite_eq, mem_range, fun j => show I ≠ B_nP + j by omega,
          fun j => show I ≠ B_nE + j by have := l1 I hI; omega, if_false, sum_const_zero, add_zero, x]
        --> ⊢ d I * (ov (e s (B_oP + I))) v * (1 / (B_cP I / p32 (cpi / B_ex (B_oP + I))) * (d I * (ov (e s (B_oP + I))) v)) = d I * (ov (e s (B_oP + I))) v ^ 2
        show _ * (1 / d I * _) = _; by_cases z : d I = 0; simp [z]; /-> z : ¬d I = 0  ⊢ d I * (ov (e s (B_oP + I))) v * (1 / d I * (d I * (ov (e s (B_oP + I))) v)) = d I * (ov (e s (B_oP + I))) v ^ 2 -/ field_simp
      --> ⊢ ∑ I ∈ range B_nT, x s (B_nP + I) * (∑ j ∈ range B_nP, B_Dg s (B_nP + I) j * x s j + ∑ I_1 ∈ range B_nT, B_Dg s (B_nP + I) (B_nP + I_1) * x s (B_nP + I_1) + ∑ I_1 ∈ range B_My, B_Dg s (B_nP + I) (B_nE + I_1) * x s (B_nE + I_1)) = ∑ i ∈ range B_nT, τ s i * ∑ j ∈ range B_nT, B_K s i j * τ s j
      · refine sc fun I hI => ?_
        --> I : ℕ;  hI : I < B_nT  ⊢ … = τ s I * ∑ j ∈ range B_nT, B_K s I j * τ s j
        rw [sum_eq_zero (s := range B_nP) fun j hj => by
          --> j : ℕ;  hj : j ∈ range B_nP  ⊢ B_Dg s (B_nP + I) j * x s j = 0
          have := mr hj; have := l1 j this; /-> this✝ : j < B_nP;  this : j < B_nE -/ rw [B_Dg, if_pos (by omega), if_neg (by omega), zero_mul]]
        --> ⊢ x s (B_nP + I) * (0 + … + …) = …
        simp +contextual only [B_Dg, x, m2, l3, l4, l2 I hI, or_self, if_true, if_false, Nat.add_sub_cancel_left, zero_mul, sum_const_zero, add_zero, zero_add]
      --> ⊢ ∑ I ∈ range B_My, x s (B_nE + I) * (∑ j ∈ range B_nP, B_Dg s (B_nE + I) j * x s j + ∑ I_1 ∈ range B_nT, B_Dg s (B_nE + I) (B_nP + I_1) * x s (B_nP + I_1) + ∑ I_1 ∈ range B_My, B_Dg s (B_nE + I) (B_nE + I_1) * x s (B_nE + I_1)) = ∑ i ∈ range B_My, y i * ∑ j ∈ range B_My, B_HH s i j * y j
      · refine sc fun I hI => ?_
        --> I : ℕ;  hI : I < B_My  ⊢ … = y I * ∑ j ∈ range B_My, B_HH s I j * y j
        rw [sum_eq_zero (s := range B_nP) fun j hj => by
          --> j : ℕ;  hj : j ∈ range B_nP  ⊢ B_Dg s (B_nE + I) j * x s j = 0
          have := mr hj; have := l1 j this; rw [B_Dg, if_pos (by omega), if_neg (by omega), zero_mul]]
        --> ⊢ x s (B_nE + I) * (0 + … + …) = …
        simp +contextual only [B_Dg, x, m2, l3, l4, or_self, if_true, if_false, Nat.add_sub_cancel_left, zero_mul, sum_const_zero, add_zero, zero_add]
    have xq (I) : ov (rho s I + lam s I) (u + (B_lim 1 / B_al) • X) = (if I < B_nP then ov (rho s I) v else if I < B_nE then ov (ll s (I - B_nP)) u else ov (rho s I) v) + ∑ q ∈ range B_My, B_Xq s I q * y q := by
      obtain ⟨D, hD⟩ : ∃ D : ℕ → ℝ, ∀ q, (if I < B_nP then 0 else if I < B_nE then B_Ay s (I - B_nP) q - B_Au s (I - B_nP) q else 0) = D q := ⟨_, fun _ => rfl⟩
      have z : (if I < B_nP then ov (rho s I) v else if I < B_nE then ov (ll s (I - B_nP)) u else ov (rho s I) v) = ov (rho s I) v - ∑ q ∈ range B_My, D q * y q := by
        simp only [← hD]; split_ifs with k l
        --> k : I < B_nP  ⊢ (ov (rho s I)) v = (ov (rho s I)) v - ∑ x ∈ range B_My, 0 * y x
        · simp
        --> k : ¬I < B_nP;  l : I < B_nE
        --> ⊢ (ov (ll s (I - B_nP))) u = (ov (rho s I)) v - ∑ x ∈ range B_My, (B_Ay s (I - B_nP) x - B_Au s (I - B_nP) x) * y x
        · rw [rho, if_pos l, B_ei, if_neg k, ← hz]; /-> ⊢ (ov (ll s (I - B_nP))) u = (ov (ll s (I - B_nP))) u + ∑ q ∈ range B_My, (B_Ay s (I - B_nP) q - B_Au s (I - B_nP) q) * y q - … -/ ring
        --> k : ¬I < B_nP;  l : ¬I < B_nE  ⊢ (ov (rho s I)) v = (ov (rho s I)) v - ∑ x ∈ range B_My, 0 * y x
        · simp
      rw [z]
      --> ⊢ … = (ov (rho s I)) v - ∑ q ∈ range B_My, D q * y q + ∑ q ∈ range B_My, B_Xq s I q * y q
      have a (q) : B_Xq s I q = D q + B_lam s I q + (1 + B_lim 1 / B_al) * ov (rho s I) (U q) + B_lim 1 / B_al * ov (lam s I) (U q) := by
        unfold B_Xq rho lam; rw [hD]; /-> ⊢ (D q + B_lam s I q + (1 + B_lim 1 / B_al) * if I < B_nE then B_Au s (B_ei I) q else ∑ i ∈ range B_nL, B_fc s (I - B_nE) i * B_Au s i q) + B_lim 1 / B_al * ∑ p ∈ range B_My, B_lam s I p * B_pU p q = D q + B_lam s I q + (1 + B_lim 1 / B_al) * (ov (if I < B_nE then e s (B_ei I) else ∑ i ∈ range B_nL, B_fc s (I - B_nE) i • e s i)) (U q) + B_lim 1 / B_al * (ov (∑ p ∈ range B_My, B_lam s I p • ff p)) (U q) -/ split_ifs <;> simp only [bil_l, B_pU, A_eq, ff, comb, id]
      have b (f) : ov f X = ∑ q ∈ range B_My, ov f (U q) * y q := by rw [← hX, bil_r]; /-> ⊢ ∑ i ∈ range B_My, y i * (ov f) (U i) = ∑ q ∈ range B_My, (ov f) (U q) * y q -/ simp only [mul_comm]
      have c : ov (lam s I) u = ∑ q ∈ range B_My, B_lam s I q * y q := by simp only [lam, bil_l, hy]
      simp only [a, add_mul _ _ (y _), mul_assoc, sum_add_distrib, ← mul_sum, ← b, ← c]; rw [hv]; lin; /-> ⊢ (ov (rho s I)) v + (ov (lam s I)) v + ((ov (rho s I)) X + (ov (lam s I)) X) + B_lim 1 / B_al * ((ov (rho s I)) X + (ov (lam s I)) X) = … + (∑ q ∈ range B_My, D q * y q + ((ov (lam s I)) v + (ov (lam s I)) X) + (1 + B_lim 1 / B_al) * (ov (rho s I)) X + B_lim 1 / B_al * (ov (lam s I)) X) -/ ring
    have xs : ov (∑ I ∈ range (B_nE + B_My), x s I • rho s I + ∑ I ∈ range (B_nE + B_My), x s I • lam s I) (u + (B_lim 1 / B_al) • X) =
        (∑ k ∈ range B_nP, d k * ov (e s (B_oP + k)) v ^ 2 + ∑ i ∈ range B_nT, τ s i * ov (ll s i) u +
          ∑ p ∈ range B_My, y p * ∑ i ∈ range B_nL, B_fc s p i * ov (e s i) v) +
        quad (B_nE + B_My) (fun I J => if J < B_nE then 0 else B_Xq s I (J - B_nE)) (x s) := by
      rw [← sum_add_distrib]; simp only [← smul_add]; rw [bil_l]; simp only [xq, mul_add]; rw [sum_add_distrib, s3, quad_mv]; congr 1
      · refine congrArg₂ _ (congrArg₂ _ (sc fun I hI => ?_) (sc fun I hI => ?_)) (sc fun I hI => ?_)
        --> I : ℕ;  hI : I < B_nP
        --> ⊢ (x s I * if I < B_nP then (ov (rho s I)) v else if I < B_nE then (ov (ll s (I - B_nP))) u else (ov (rho s I)) v) = d I * (ov (e s (B_oP + I))) v ^ 2
        · simp only [x, rho, B_ei, hI, l1 I hI, if_true]; /-> ⊢ d I * (ov (e s (B_oP + I))) v * (ov (e s (B_oP + I))) v = d I * (ov (e s (B_oP + I))) v ^ 2 -/ ring
        --> I : ℕ;  hI : I < B_nT
        --> ⊢ (x s (B_nP + I) * if B_nP + I < B_nP then (ov (rho s (B_nP + I))) v else if B_nP + I < B_nE then (ov (ll s (B_nP + I - B_nP))) u else (ov (rho s (B_nP + I))) v) = τ s I * (ov (ll s I)) u
        · simp only [x, l2 I hI, l4, if_true, if_false, Nat.add_sub_cancel_left]
        --> I : ℕ;  hI : I < B_My
        --> ⊢ (x s (B_nE + I) * if B_nE + I < B_nP then (ov (rho s (B_nE + I))) v else if B_nE + I < B_nE then (ov (ll s (B_nE + I - B_nP))) u else (ov (rho s (B_nE + I))) v) = y I * ∑ i ∈ range B_nL, B_fc s I i * (ov (e s i)) v
        · simp only [x, rho, l3, l4, if_false, Nat.add_sub_cancel_left, bil_l]
      --> ⊢ ∑ x_1 ∈ range (B_nE + B_My), x s x_1 * ∑ q ∈ range B_My, B_Xq s x_1 q * y q = ∑ i ∈ range (B_nE + B_My), x s i * ∑ j ∈ range (B_nE + B_My), (if j < B_nE then 0 else B_Xq s i (j - B_nE)) * x s j
      · p1; rw [sum_range_add]
        --> x✝ : x✝¹ < B_nE + B_My
        --> ⊢ x s x✝¹ * ∑ q ∈ range B_My, B_Xq s x✝¹ q * y q = x s x✝¹ * (∑ x_1 ∈ range B_nE, (if x_1 < B_nE then 0 else B_Xq s x✝¹ (x_1 - B_nE)) * x s x_1 + ∑ x_1 ∈ range B_My, (if B_nE + x_1 < B_nE then 0 else B_Xq s x✝¹ (B_nE + x_1 - B_nE)) * x s (B_nE + x_1))
        simp +contextual only [x, mr, l3, l4, if_true, if_false, Nat.add_sub_cancel_left, zero_mul, sum_const_zero, zero_add]
    rw [xs]; rw [g, dg, cpi] at P
    --> ⊢ … ≤ 2 * (∑ k ∈ range B_nP, d k * (ov (e s (B_oP + k))) v ^ 2 + ∑ i ∈ range B_nT, τ s i * (ov (ll s i)) u + ∑ p ∈ range B_My, y p * ∑ i ∈ range B_nL, B_fc s p i * (ov (e s i)) v + quad (B_nE + B_My) (fun I J => if J < B_nE then 0 else B_Xq s I (J - B_nE)) (x s)) - …
    generalize ∑ I ∈ range (B_nE + B_My), x s I • rho s I = a at P ⊢; generalize ∑ I ∈ range (B_nE + B_My), x s I • lam s I = b at P ⊢
    --> a b : Fn
    --> P : 0 ≤ ∑ k ∈ range B_nP, d k * (ov (e s (B_oP + k))) v ^ 2 + quad B_nT (B_K s) (τ s) + quad B_My (B_HH s) y + … - 1 / (2 * Real.pi * B_al) * (((inter CK) a) a + 2 * ((inter CK) b) a + ((inter CK) b) b)
    --> ⊢ … ≤ … - 1 / (2 * Real.pi * B_al) * ((inter CK) (a + b)) (a + b)
    simp only [map_add, LinearMap.add_apply, inter_comm CK a b]; /-> ⊢ … ≤ … - 1 / (2 * Real.pi * B_al) * (((inter CK) a) a + ((inter CK) b) a + (((inter CK) b) a + ((inter CK) b) b)) -/ linarith
  obtain ⟨ρ0, q0, k0⟩ := key 0 two_pos; obtain ⟨ρ1, q1, k1⟩ := key 1 one_lt_two
  --> ρ0 : Fn;  q0 : Par 0 ρ0
  --> k0 : ∑ k ∈ range B_nP, d k * (ov (e 0 (B_oP + k))) v ^ 2 + (2 * ∑ i ∈ range B_nT, τ 0 i * (ov (ll 0 i)) u - quad B_nT (B_K 0) (τ 0)) - quad B_My (B_HH 0) y + 2 * ∑ p ∈ range B_My, y p * ∑ i ∈ range B_nL, B_fc 0 p i * (ov (e 0 i)) v ≤ 2 * (ov ρ0) (u + (B_lim 1 / B_al) • X) - 1 / (2 * Real.pi * B_al) * ((inter CK) ρ0) ρ0
  --> ρ1 : Fn;  q1 : Par 1 ρ1
  --> k1 : ∑ k ∈ range B_nP, d k * (ov (e 1 (B_oP + k))) v ^ 2 + (2 * ∑ i ∈ range B_nT, τ 1 i * (ov (ll 1 i)) u - quad B_nT (B_K 1) (τ 1)) - quad B_My (B_HH 1) y + 2 * ∑ p ∈ range B_My, y p * ∑ i ∈ range B_nL, B_fc 1 p i * (ov (e 1 i)) v ≤ 2 * (ov ρ1) (u + (B_lim 1 / B_al) • X) - 1 / (2 * Real.pi * B_al) * ((inter CK) ρ1) ρ1
  have fs : ∑ s ∈ range 2, (∑ p ∈ range B_My, y p * ∑ i ∈ range B_nL, B_fc s p i * ov (e s i) v +
      ∑ a ∈ range B_nT, ∑ p ∈ range B_M0, B_mf s p a * (ov (e s a) v * y p)) = -(ov F v + ov G v + cc * ov X v) := by
    simp only [sum_comm (s := range B_nT)]; simp only [← sum_cut hM, ← sum_add_distrib]
    --> ⊢ ∑ x ∈ range 2, ∑ x_1 ∈ range B_My, (y x_1 * ∑ i ∈ range B_nL, B_fc x x_1 i * (ov (e x i)) v + if x_1 < B_M0 then ∑ x_2 ∈ range B_nT, B_mf x x_1 x_2 * ((ov (e x x_2)) v * y x_1) else 0) = …
    rw [← hF, ← hG, ← hX, bil_l, bil_l, bil_l, mul_sum, ← sum_add_distrib, ← sum_add_distrib, ← sum_neg_distrib]
    --> ⊢ … = ∑ x ∈ range B_My, -(y x * (ov (comb B_nL id B_f1 x)) v + y x * (ov (comb B_nL2 id B_f2 x)) v + cc * (y x * (ov (U x)) v))
    refine pull2.trans (sc fun p _ => ?_)
    --> p : ℕ;  x✝ : p < B_My
    --> ⊢ ∑ a ∈ range 2, (y p * ∑ i ∈ range B_nL, B_fc a p i * (ov (e a i)) v + if p < B_M0 then ∑ x ∈ range B_nT, B_mf a p x * ((ov (e a x)) v * y p) else 0) = -(y p * (ov (comb B_nL id B_f1 p)) v + y p * (ov (comb B_nL2 id B_f2 p)) v + cc * (y p * (ov (U p)) v))
    have hU : ov (U p) v = ∑ i ∈ range B_nL, (∑ k ∈ range B_nU, if B_ui k = i then B_Uc p k else 0) * ov (e (B_par p) i) v := by
      rw [U, comb, bil_l]; symm; simp only [sum_mul]; refine pull2.trans (sc fun k hk => ?_)
      --> k : ℕ;  hk : k < B_nU
      --> ⊢ ∑ a ∈ range B_nL, (if B_ui k = a then B_Uc p k else 0) * (ov (e (B_par p) a)) v = B_Uc p k * (ov (e (B_par p) (B_ui k))) v
      simp [(h.1.2.2.2 k hk).trans_le h.1.2.1]
    have e1 (s) : (if p < B_M0 then ∑ a ∈ range B_nT, B_mf s p a * (ov (e s a) v * y p) else 0) =
        ∑ i ∈ range B_nL, (if p < B_M0 then if i < B_nT then B_mf s p i else 0 else 0) * (ov (e s i) v * y p) := by
      split_ifs <;> simp [sum_cut h.1.2.2.1]
    simp only [e1, hU, comb, bil_l]; rw [← sum_cut h.1.2.1]; simp only [sum2, mul_sum _ _ (y p), mul_sum _ _ cc, ← sum_add_distrib, ← sum_neg_distrib]
    refine sc fun i _ => ?_; have := par_lt p; simp only [B_fc, cc, id]
    --> i : ℕ;  x✝ : i < B_nL;  this : B_par p < 2  ⊢ (long)
    by_cases k : i < B_nL2 <;> interval_cases B_par p <;> simp only [k, if_true, if_false, one_ne_zero, zero_ne_one] <;> ring
  have gr := green (ρ0 + ρ1) (u + (B_lim 1 / B_al) • X) hα
  --> gr : 2 * (ov (ρ0 + ρ1)) (u + (B_lim 1 / B_al) • X) ≤ B_al * (kin (u + (B_lim 1 / B_al) • X)) (u + (B_lim 1 / B_al) • X) + ((inter CK) (ρ0 + ρ1)) (ρ0 + ρ1) / (2 * Real.pi * B_al)
  have kw : B_al * kin (u + (B_lim 1 / B_al) • X) (u + (B_lim 1 / B_al) • X) =
      (B_al + B_lim 1) * kin u u - B_lim 1 * kin v v + (B_al + B_lim 1) * B_lim 1 / B_al * kin X X := by
    rw [hv]; lin; rw [kin_comm X v]; field_simp; /-> ⊢ B_al * (B_al * ((kin v) v + (kin v) X) + (kin v) X * B_lim 1 + (B_al * ((kin v) X + (kin X) X) + B_lim 1 * (kin X) X)) + B_lim 1 * (B_al * ((kin v) X + (kin X) X) + B_lim 1 * (kin X) X) = B_al * ((B_al + B_lim 1) * ((kin v) v + (kin v) X + ((kin v) X + (kin X) X)) - (kin v) v * B_lim 1) + B_lim 1 * (kin X) X * (B_al + B_lim 1) -/ ring
  rw [kw] at gr; generalize u + (B_lim 1 / B_al) • X = w at gr k0 k1
  --> w : Fn
  --> gr : 2 * (ov (ρ0 + ρ1)) w ≤ (B_al + B_lim 1) * (kin u) u - B_lim 1 * (kin v) v + (B_al + B_lim 1) * B_lim 1 / B_al * (kin X) X + …
  --> k0 : … ≤ 2 * (ov ρ0) w - …;  k1 : … ≤ 2 * (ov ρ1) w - …
  lin at gr; rw [q0.inter _ q1 (by omega), q1.inter _ q0 (by omega)] at gr
  --> gr : 2 * ((ov ρ0) w + (ov ρ1) w) ≤ … + (((inter CK) ρ0) ρ0 + 0 + (0 + ((inter CK) ρ1) ρ1)) / (2 * Real.pi * B_al)
  have po := poinc hp v; have pl := pot_le hp hk u
  --> po : 0 ≤ (ov V) ((ml v) v) + B_lim 0 * (ov v) v + B_lim 1 * (kin v) v + ∑ p ∈ range 2, ∑ k ∈ range B_nP, B_cP k / p32 (cpi / B_ex (B_oP + k)) * (ov (e p (B_oP + k))) v ^ 2
  --> pl : (ov V) ((ml u) u) - 19 * ninf * (ov u) u - 152 * neps * (kin u) u ≤ (∫ (x : Space), St.vn geometryB x * u.f x ^ 2) + (ov J) ((ml u) u)
  have c1 := (Pos.mk ov_comm ov_nonneg).two (t := B_dlt 0) (posi_pos _) v (F - ml V X)
  --> c1 : 2 * (ov v) (F - (ml V) X) ≤ B_dlt 0 * (ov v) v + (ov (F - (ml V) X)) (F - (ml V) X) / B_dlt 0
  have c2 := (Pos.mk ov_comm ov_nonneg).two (t := B_dlt 1) (posi_pos _) v (G - N)
  --> c2 : 2 * (ov v) (G - N) ≤ B_dlt 1 * (ov v) v + (ov (G - N)) (G - N) / B_dlt 1
  lin at c1 c2
  --> c1 : 2 * ((ov v) F - (ov v) ((ml V) X)) ≤ B_dlt 0 * (ov v) v + ((ov F) F - (ov ((ml V) X)) F - ((ov F) ((ml V) X) - (ov ((ml V) X)) ((ml V) X))) / B_dlt 0
  --> c2 : 2 * ((ov v) G - (ov v) N) ≤ B_dlt 1 * (ov v) v + ((ov G) G - (ov N) G - ((ov G) N - (ov N) N)) / B_dlt 1
  have e1 : ov V (ml u u) = ov V (ml v v) + 2 * ov v (ml V X) + ov X (ml V X) := by
    rw [hv]; lin; rw [ov_comm v, ov_comm X, ov_ml, ov_ml, ml_comm v X]; ring
  have e2 : ov u u = ov v v + 2 * ov X v + ov X X := by rw [hv]; lin; rw [ov_comm v X]; ring
  have e3 : ∑ p ∈ range B_My, y p * ov (eta p) u = ov v N + ov X N := by rw [← bil_l, hN, ov_comm, hv]; lin
  have e4 : B_al + B_lim 1 = 1 - 152 * neps := by unfold B_al; /-> ⊢ 1 - 152 * neps - B_lim 1 + B_lim 1 = 1 - 152 * neps -/ ring
  have e5 : cc = B_lim 0 + B_dlt 0 + B_dlt 1 := rfl
  have e6 : quad B_My B_hm y = ∑ s ∈ range 2, (∑ a ∈ range B_nT, ∑ p ∈ range B_M0, B_mf s p a * (ov (e s a) v * y p) -
      ∑ a ∈ range B_nT, ∑ p ∈ range B_M0, B_mf s p a * (ov (ll s a) u * y p)) := by
    simp only [quad, B_hm, mul_ite, ite_mul, mul_zero, zero_mul, sum_ite_irrel, sum_const_zero, sum_cut hM, ← sum_sub_distrib, ← hz, add_mul, mul_add,
      add_sub_cancel_left, mul_sum, sum_mul]
    --> ⊢ ∑ i ∈ range B_M0, ∑ x ∈ range B_My, ∑ x_1 ∈ range 2, ∑ i_1 ∈ range B_nT, y i * (B_mf x_1 i i_1 * (B_Ay x_1 i_1 x - B_Au x_1 i_1 x)) * y x = ∑ x ∈ range 2, ∑ x_1 ∈ range B_nT, ∑ x_2 ∈ range B_M0, ∑ i ∈ range B_My, B_mf x x_2 x_1 * ((B_Ay x x_1 i - B_Au x x_1 i) * y i * y x_2)
    p3; p3; p1; p1; /-> x✝⁷ : ℕ;  x✝⁶ : x✝⁷ < 2;  x✝⁵ : ℕ;  x✝⁴ : x✝⁵ < B_nT;  x✝³ : ℕ;  x✝² : x✝³ < B_M0;  x✝¹ : ℕ;  x✝ : x✝¹ < B_My  ⊢ y x✝³ * (B_mf x✝⁷ x✝³ x✝⁵ * (B_Ay x✝⁷ x✝⁵ x✝¹ - B_Au x✝⁷ x✝⁵ x✝¹)) * y x✝¹ = B_mf x✝⁷ x✝³ x✝⁵ * ((B_Ay x✝⁷ x✝⁵ x✝¹ - B_Au x✝⁷ x✝⁵ x✝¹) * y x✝¹ * y x✝³) -/ ring
  simp only [hy, hb_eq hl hp h, quad_sub, quad_add, quad_mul, qb, hX, hN, hF, hG, hVX, e3]
  rw [ov_comm (ml V X) F, ov_comm v F] at c1; rw [ov_comm N G, ov_comm v G] at c2
  --> c1 : 2 * ((ov F) v - (ov v) ((ml V) X)) ≤ B_dlt 0 * (ov v) v + ((ov F) F - (ov F) ((ml V) X) - …) / B_dlt 0
  --> c2 : 2 * ((ov G) v - (ov v) N) ≤ B_dlt 1 * (ov v) v + ((ov G) G - (ov G) N - ((ov G) N - (ov N) N)) / B_dlt 1
  --> ⊢ (long)
  simp only [sum2, d] at fs po k0 k1 e6 ⊢
  --> fs : ∑ p ∈ range B_My, y p * ∑ i ∈ range B_nL, B_fc 0 p i * (ov (e 0 i)) v + ∑ a ∈ range B_nT, ∑ p ∈ range B_M0, B_mf 0 p a * ((ov (e 0 a)) v * y p) + (∑ p ∈ range B_My, y p * ∑ i ∈ range B_nL, B_fc 1 p i * (ov (e 1 i)) v + ∑ a ∈ range B_nT, ∑ p ∈ range B_M0, B_mf 1 p a * ((ov (e 1 a)) v * y p)) = …
  --> po : 0 ≤ … + (∑ k ∈ range B_nP, … * (ov (e 0 (B_oP + k))) v ^ 2 + ∑ k ∈ range B_nP, B_cP k / p32 (cpi / B_ex (B_oP + k)) * (ov (e 1 (B_oP + k))) v ^ 2)
  --> k0 : ∑ x ∈ range B_nP, B_cP x / p32 (cpi / B_ex (B_oP + x)) * (ov (e 0 (B_oP + x))) v ^ 2 + … - quad B_My (B_HH 0) y + … ≤ …
  --> k1 : ∑ x ∈ range B_nP, B_cP x / p32 (cpi / B_ex (B_oP + x)) * (ov (e 1 (B_oP + x))) v ^ 2 + … - quad B_My (B_HH 1) y + … ≤ …
  --> e6 : quad B_My B_hm y = ∑ a ∈ range B_nT, ∑ p ∈ range B_M0, B_mf 0 p a * ((ov (e 0 a)) v * y p) - ∑ a ∈ range B_nT, ∑ p ∈ range B_M0, B_mf 0 p a * ((ov (ll 0 a)) u * y p) + (∑ a ∈ range B_nT, ∑ p ∈ range B_M0, B_mf 1 p a * ((ov (e 1 a)) v * y p) - ∑ a ∈ range B_nT, ∑ p ∈ range B_M0, B_mf 1 p a * ((ov (ll 1 a)) u * y p))
  --> ⊢ (long)
  linear_combination k0 + k1 + gr + po + pl + c1 + c2 - 2 * fs - e1 - cc * e2 + kin u u * e4 - ov v v * e5 - 2 * e6

theorem one_body (hk : Kern.Facts) (hM : B_M0 ≤ B_M) (u : Fn) (τ : ℕ → ℕ → ℝ) :
    -(cc + 19 * ninf) * ov u u + quad B_M B_he (fun p => ov (φ p) u) +
      ∑ s ∈ range 2, (2 * ∑ i ∈ range B_nT, τ s i * ov (ll s i) u - quad B_nT (B_K s) (τ s)) -
      2 * ∑ p ∈ range B_M, ov (φ p) u * ov (eta p) u -
      2 * ∑ s ∈ range 2, ∑ a ∈ range B_nT, ∑ p ∈ range B_M0, B_mf s p a * (ov (ll s a) u * ov (φ p) u) ≤
    kin u u + (∫ x, St.vn geometryB x * u.f x ^ 2) + ov J (ml u u) := by
  have H := one_body0 hl hp h hk (hM.trans h.2.2.2.2.1.1) u τ
  obtain ⟨-, -, -, h1, ⟨n, h2⟩, -⟩ := h
  --> h1 : psd B_My fun p q => B_hb p q - B_HH 0 p q - B_HH 1 p q - 2 * B_hm p q - if p < B_M ∧ q < B_M then B_he p q else 0
  --> n : B_M ≤ B_My;  h2 : ∀ p < B_My, p < B_M ∨ ∀ m < B_nm, ∀ q < B_M, B_R m p q = 0
  have a := quad_le h1 fun p => ov (ff p) u
  --> a : (quad B_My (fun i j => if i < B_M ∧ j < B_M then B_he i j else 0) fun p => (ov (ff p)) u) ≤ quad B_My (fun i j => B_hb i j - B_HH 0 i j - B_HH 1 i j - 2 * B_hm i j) fun p => (ov (ff p)) u
  have b : quad B_My (fun p q => if p < B_M ∧ q < B_M then B_he p q else 0) (fun p => ov (ff p) u) = quad B_M B_he (fun p => ov (φ p) u) := by
    simp only [quad, ite_and, mul_ite, ite_mul, mul_zero, zero_mul, sum_ite_irrel, sum_const_zero, sum_cut n]
    --> ⊢ ∑ i ∈ range B_M, ∑ i_1 ∈ range B_M, (ov (ff i)) u * B_he i i_1 * (ov (ff i_1)) u = ∑ x ∈ range B_M, ∑ x_1 ∈ range B_M, (ov (φ x)) u * B_he x x_1 * (ov (φ x_1)) u
    exact sc fun p hp => sc fun q hq => by rw [ff_eq hp, ff_eq hq]
  have c : ∑ p ∈ range B_My, ov (ff p) u * ov (eta p) u = ∑ p ∈ range B_M, ov (φ p) u * ov (eta p) u := by
    rw [← sum_cut n]; refine sc fun p hp => ?_; split_ifs with k
    --> p : ℕ;  hp : p < B_My;  k : p < B_M  ⊢ (ov (ff p)) u * (ov (eta p)) u = (ov (φ p)) u * (ov (eta p)) u
    · rw [ff_eq k]
    --> p : ℕ;  hp : p < B_My;  k : ¬p < B_M  ⊢ (ov (ff p)) u * (ov (eta p)) u = 0
    · rw [eta, sum_eq_zero fun m hm => sum_eq_zero fun q hq => by rw [(h2 p hp).resolve_left k m (mr hm) q (mr hq), zero_smul]]; simp
  have d : ∑ s ∈ range 2, ∑ a ∈ range B_nT, ∑ p ∈ range B_M0, B_mf s p a * (ov (ll s a) u * ov (ff p) u) =
      ∑ s ∈ range 2, ∑ a ∈ range B_nT, ∑ p ∈ range B_M0, B_mf s p a * (ov (ll s a) u * ov (φ p) u) :=
    sc fun _ _ => sc fun _ _ => sc fun p hp => by rw [ff_eq (hp.trans_le hM)]
  linarith

end S.B_
end
end

-- Module B_Eri
def B_Eri.Facts : Prop :=
  (∀ «p» : ℕ, «p» < (Numerics.«B_M») → (∀ «q» : ℕ, «q» < (Numerics.«B_M») → ((Numerics.«tb» (Numerics.«tri» «p» «q»)) ≤ (Numerics.«ta» (Numerics.«tri» «p» «q»))))) ∧
  True
section
noncomputable section
namespace S.B_
open QM Finset Numerics

def gi (i : ℕ) (z : ℝ) : Fn := gs (B_ex i) (B_gx i) (B_gy i) z
theorem prim (i z j w i' z' j' w') : inter RK (ml (gi i z) (gi j w)) (ml (gi i' z') (gi j' w')) =
    B_pd 0 i z j w * B_pd 0 i' z' j' w' * rmean (B_pd 1 i z j w + B_pd 1 i' z' j' w')
      (dd (B_pd 2 i z j w) (B_pd 3 i z j w) (B_pd 4 i z j w) (B_pd 2 i' z' j' w') (B_pd 3 i' z' j' w') (B_pd 4 i' z' j' w')) := by
  simp only [gi, gs_ml (ex_pos _) (ex_pos _)]; lin
  rw [gs_inter mean_RK (add_pos (ex_pos _) (ex_pos _)) (add_pos (ex_pos _) (ex_pos _))]
  simp only [B_pd, if_true, Nat.reduceEqDiff, one_ne_zero, OfNat.ofNat_ne_zero, if_false]; ring

theorem mask {p q f g} {x : ℝ} (hf : Par p f) (hg : Par q g) (h : x = inter RK f g) :
    (if p % 2 = q % 2 then x else 0) = inter RK f g := by
  split_ifs with k; exact h; exact (hf.inter _ hg k).symm

variable (hl : Lin.Facts) (h : B_Lst.Facts)
include hl h
omit h in
theorem tri_ml {a b} (F : ℕ → Fn) (ha : a < ntri) (hb : b < ntri) : ml (F (ta (tri a b))) (F (tb (tri a b))) = ml (F a) (F b) :=
  tri_eq hl ha hb (fun a b => ml (F a) (F b)) (ml_comm _ _)

omit hl in
theorem adapt {a} (ha : a < B_n1) (L : Fn →ₗ[ℝ] ℝ) (F : ℕ → ℝ) (hF : ∀ d < B_n1, F d = L (g d)) :
    (if B_d1 a = B_hi a ∧ B_fl a = 0 then F (B_hi a) else 0.5 * (F (B_hi a) + sg (B_fl a) * F (B_d1 a))) = L (ao a) := by
  obtain ⟨x, y, z⟩ := ao_g h ha
  --> x : ao a = (1 / 2) • (g (B_hi a) + sg (B_fl a) • g (B_d1 a));  y : B_hi a < B_n1;  z : B_d1 a < B_n1
  rw [x, hF _ y, hF _ z]; lin; split_ifs with k
  --> k : B_d1 a = B_hi a ∧ B_fl a = 0
  --> ⊢ L (g (B_hi a)) = 1 / 2 * (L (g (B_hi a)) + sg (B_fl a) * L (g (B_d1 a)))
  · rw [k.1, k.2, sg_zero]; /-> ⊢ L (g (B_hi a)) = 1 / 2 * (L (g (B_hi a)) + 1 * L (g (B_hi a))) -/ ring
  --> k : ¬(B_d1 a = B_hi a ∧ B_fl a = 0)
  --> ⊢ 0.5 * (L (g (B_hi a)) + sg (B_fl a) * L (g (B_d1 a))) = 1 / 2 * (L (g (B_hi a)) + sg (B_fl a) * L (g (B_d1 a)))
  · ring

theorem Ad_eq {a b c d} (ha : a < B_n1) (hb : b < B_n1) (hc : c < B_n1) (hd : d < B_n1) :
    B_Ad (tri a b) (tri c d) = inter RK (ml (ao a) (ao b)) (ml (ao c) (ao d)) := by
  have n := h.1.2.1
  --> n : B_n1 ≤ ntri
  have lt {a b} (ha : a < B_n1) (hb : b < B_n1) : ta (tri a b) < B_n1 ∧ tb (tri a b) < B_n1 := by
    have := hl.1 a (by omega) b (by omega); omega
  have e1 (I J) : B_E1 I J = inter RK (ml (g (ta I)) (g (tb I))) (ml (g (ta J)) (g (tb J))) := by
    unfold B_E1; split_ifs with k
    --> k : J ≤ I  ⊢ B_E0 I J = ((inter RK) ((ml (g (ta I))) (g (tb I)))) ((ml (g (ta J))) (g (tb J)))
    · rw [B_E0, if_pos k]; /-> ⊢ B_PD I 0 * B_PD J 0 * rmean (B_PD I 1 + B_PD J 1) (dd (B_PD I 2) (B_PD I 3) (B_PD I 4) (B_PD J 2) (B_PD J 3) (B_PD J 4)) = … -/ exact (prim ..).symm
    --> k : ¬J ≤ I  ⊢ B_E0 J I = ((inter RK) ((ml (g (ta I))) (g (tb I)))) ((ml (g (ta J))) (g (tb J)))
    · rw [B_E0, if_pos (by omega), inter_comm]; /-> ⊢ B_PD J 0 * B_PD I 0 * rmean (B_PD J 1 + B_PD I 1) (dd (B_PD J 2) (B_PD J 3) (B_PD J 4) (B_PD I 2) (B_PD I 3) (B_PD I 4)) = ((inter RK) ((ml (g (ta J))) (g (tb J)))) ((ml (g (ta I))) (g (tb I))) -/ exact (prim ..).symm
  have e3 (J) {a b} (ha : a < B_n1) (hb : b < B_n1) : B_E3 J a b = inter RK (ml (g (ta J)) (g (tb J))) (ml (ao a) (ao b)) :=
    adapt h ha ((inter RK (ml (g (ta J)) (g (tb J)))).comp (ml.flip (ao b))) (fun c => B_E2 J c b) fun c hc =>
      adapt h hb ((inter RK (ml (g (ta J)) (g (tb J)))).comp (ml (g c))) (fun d => B_E1 J (tri c d)) fun d hd => by
        --> ha✝ : a✝ < B_n1;  hb✝ : b✝ < B_n1;  hc✝ : c✝ < B_n1;  hd✝ : d✝ < B_n1;  J : ℕ
        --> ⊢ B_E1 J (tri c d) = ((inter RK) ((ml (g (ta J))) (g (tb J))) ∘ₗ ml (g c)) (g d)
        rw [e1, tri_ml hl g (by omega) (by omega)]; rfl
  have e5 {c d} (hc : c < B_n1) (hd : d < B_n1) : B_E5 (tri a b) c d = inter RK (ml (ao a) (ao b)) (ml (ao c) (ao d)) :=
    adapt h hc ((inter RK (ml (ao a) (ao b))).comp (ml.flip (ao d))) (fun c => B_E4 (tri a b) c d) fun c hc =>
      adapt h hd ((inter RK (ml (ao a) (ao b))).comp (ml (g c))) (fun d => B_E3 (tri c d) (ta (tri a b)) (tb (tri a b))) fun d hd => by
        --> hc✝¹ : c✝¹ < B_n1;  hd✝¹ : d✝¹ < B_n1;  hc✝ : c✝ < B_n1;  hd✝ : d✝ < B_n1
        --> ⊢ B_E3 (tri c d) (ta (tri a b)) (tb (tri a b)) = ((inter RK) ((ml (ao a)) (ao b)) ∘ₗ ml (g c)) (g d)
        rw [e3 _ (lt ha hb).1 (lt ha hb).2, tri_ml hl g (by omega) (by omega), tri_ml hl ao (by omega) (by omega), inter_comm]; rfl
  rw [← tri_ml hl ao (a := a) (by omega) (by omega), ← tri_ml hl ao (a := c) (by omega) (by omega)]
  --> ⊢ B_Ad (tri a b) (tri c d) = ((inter RK) ((ml (ao (ta (tri a b)))) (ao (tb (tri a b))))) ((ml (ao (ta (tri c d)))) (ao (tb (tri c d))))
  refine mask ((e_par _ _).ml (e_par _ _)) ((e_par _ _).ml (e_par _ _)) ?_
  --> ⊢ B_E5 (tri a b) (ta (tri c d)) (tb (tri c d)) = …
  rw [e5 (lt hc hd).1 (lt hc hd).2, ← tri_ml hl ao (a := a) (by omega) (by omega)]

theorem eri_eq (he : B_Eri.Facts) {p q r s} (hp : p < B_M) (hq : q < B_M) (hr : r < B_M) (hs : s < B_M) :
    B_eri p q r s = inter RK (ml (φ p) (φ q)) (ml (φ r) (φ s)) := by
  have n := h.1.2
  --> n : B_n1 ≤ ntri ∧ B_M ≤ ntri
  have pa (a) : Par (B_fl a) (ao a) := e_par _ _
  have q2 (K) (h1 : ta K < B_M) (h2 : tb K < B_M) {a b} (ha : a < B_n1) (hb : b < B_n1) :
      B_Q2 K (tri a b) = inter RK (ml (φ (ta K)) (φ (tb K))) (ml (ao a) (ao b)) := by
    rw [inter_comm, ← tri_ml hl ao (a := a) (by omega) (by omega)]
    --> ⊢ B_Q2 K (tri a b) = ((inter RK) ((ml (ao (ta (tri a b)))) (ao (tb (tri a b))))) ((ml (φ (ta K))) (φ (tb K)))
    refine mask ((pa _).ml (pa _)) ((φ_par _).ml (φ_par _)) ?_
    --> ⊢ ∑ i ∈ range (B_len (ta K)), B_C (ta K) i * B_Q1 (tri a b) (tb K) (B_par (ta K) * B_na + i) = …
    rw [φ_ao h h1]; lin; refine sc fun i hi => ?_; congr 1
    --> i : ℕ;  hi : i < B_len (ta K)  ⊢ … = … ((ml (ao (B_par (ta K) * B_na + i))) (φ (tb K)))
    refine mask ((pa _).ml (pa _)) ((pa _).ml (φ_par _)) ?_
    --> ⊢ ∑ i_1 ∈ range (B_len (tb K)), B_C (tb K) i_1 * B_Ad (tri a b) (tri (B_par (ta K) * B_na + i) (B_par (tb K) * B_na + i_1)) = …
    rw [φ_ao h h2]; lin; refine sc fun j hj => ?_
    --> j : ℕ;  hj : j < B_len (tb K)
    --> ⊢ B_C (tb K) j * B_Ad (tri a b) (tri (B_par (ta K) * B_na + i) (B_par (tb K) * B_na + j)) = B_C (tb K) j * … ((ml (ao (B_par (ta K) * B_na + i))) (ao (B_par (tb K) * B_na + j)))
    rw [Ad_eq hl h ha hb (win_lt hi) (win_lt hj), tri_ml hl ao (by omega) (by omega)]
  have q4 (K L) (h1 : ta K < B_M) (h2 : tb K < B_M) (h3 : ta L ≤ ta K) (h4 : tb L ≤ ta L) :
      B_Q4 K L = inter RK (ml (φ (ta K)) (φ (tb K))) (ml (φ (ta L)) (φ (tb L))) := by
    refine (if_neg (by omega)).trans (mask ((φ_par _).ml (φ_par _)) ((φ_par _).ml (φ_par _)) ?_)
    --> ⊢ ∑ i ∈ range (B_len (ta L)), B_C (ta L) i * B_Q3 K (tb L) (B_par (ta L) * B_na + i) = …
    rw [φ_ao h (p := ta L) (by omega)]; lin; refine sc fun i hi => ?_; congr 1
    --> i : ℕ;  hi : i < B_len (ta L)  ⊢ … = … ((ml (ao (B_par (ta L) * B_na + i))) (φ (tb L)))
    refine (if_neg (by omega)).trans (mask ((φ_par _).ml (φ_par _)) ((pa _).ml (φ_par _)) ?_)
    --> ⊢ ∑ i_1 ∈ range (B_len (tb L)), B_C (tb L) i_1 * B_Q2 K (tri (B_par (ta L) * B_na + i) (B_par (tb L) * B_na + i_1)) = …
    rw [φ_ao h (p := tb L) (by omega)]; lin; refine sc fun j hj => ?_
    --> j : ℕ;  hj : j < B_len (tb L)
    --> ⊢ B_C (tb L) j * B_Q2 K (tri (B_par (ta L) * B_na + i) (B_par (tb L) * B_na + j)) = B_C (tb L) j * … ((ml (ao (B_par (ta L) * B_na + i))) (ao (B_par (tb L) * B_na + j)))
    rw [q2 K h1 h2 (win_lt hi) (win_lt hj)]
  have a1 := hl.1 p (by omega) q (by omega); have a2 := hl.1 r (by omega) s (by omega)
  --> a1 : ta (tri p q) = p ∧ tb (tri p q) = q ∨ ta (tri p q) = q ∧ tb (tri p q) = p
  --> a2 : ta (tri r s) = r ∧ tb (tri r s) = s ∨ ta (tri r s) = s ∧ tb (tri r s) = r
  have a3 := he.1 p hp q hq; have a4 := he.1 r hr s hs
  --> a3 : tb (tri p q) ≤ ta (tri p q);  a4 : tb (tri r s) ≤ ta (tri r s)
  rw [← tri_ml hl φ (a := p) (by omega) (by omega), ← tri_ml hl φ (a := r) (by omega) (by omega)]
  --> ⊢ B_eri p q r s = ((inter RK) ((ml (φ (ta (tri p q)))) (φ (tb (tri p q))))) ((ml (φ (ta (tri r s)))) (φ (tb (tri r s))))
  simp only [B_eri]; split_ifs
  --> h✝ : ta (tri p q) < ta (tri r s)  ⊢ B_Q4 (tri r s) (tri p q) = …
  · rw [inter_comm]; /-> ⊢ B_Q4 (tri r s) (tri p q) = ((inter RK) …) ((ml (φ (ta (tri p q)))) (φ (tb (tri p q)))) -/ apply q4 <;> omega
  --> h✝ : ¬ta (tri p q) < ta (tri r s)  ⊢ B_Q4 (tri p q) (tri r s) = …
  · apply q4 <;> omega
end S.B_
end
end

-- Module B_Baz
def B_Baz.Facts : Prop :=
  ((∀ «p» : ℕ, «p» < (Numerics.«B_M») → (∀ «q» : ℕ, «q» < («p» + (1 : ℕ)) → (((Numerics.«B_pp» «p» «q») < (2 : ℕ)) ∧ (((Numerics.«B_pos» «p» «q») < (Numerics.«B_np» (Numerics.«B_pp» «p» «q»))) ∧ (((Numerics.«B_pi» (Numerics.«B_pp» «p» «q») (Numerics.«B_pos» «p» «q»)) = «p») ∧ ((Numerics.«B_pj» (Numerics.«B_pp» «p» «q») (Numerics.«B_pos» «p» «q»)) = «q»)))))) ∧ (∀ «c» : ℕ, «c» < (2 : ℕ) → (∀ «i» : ℕ, «i» < (Numerics.«B_np» «c») → (((Numerics.«B_pi» «c» «i») < (Numerics.«B_M»)) ∧ (((Numerics.«B_pj» «c» «i») ≤ (Numerics.«B_pi» «c» «i»)) ∧ (((Numerics.«B_pp» (Numerics.«B_pi» «c» «i») (Numerics.«B_pj» «c» «i»)) = «c») ∧ ((Numerics.«B_pos» (Numerics.«B_pi» «c» «i») (Numerics.«B_pj» «c» «i»)) = «i»))))))) ∧
  True
section
noncomputable section
namespace S.B_
open QM Finset Numerics

def g2 (a : ℕ) : Fn := gi (a / 2) (sg a * B_gz (a / 2))
theorem g2_eq (i f) : g2 (2 * i + f % 2) = gi i (sg f * B_gz i) := by
  rw [g2, show (2 * i + f % 2) / 2 = i by omega, sg_congr (n := f) (by omega)]
theorem e4_eq (a b c d) : B_e4 a b c d = R2 RK (tp (g2 a) (g2 b)) (tp (g2 c) (g2 d)) := by
  rw [R2_tp]; /-> ⊢ B_e4 a b c d = ((inter RK) ((ml (g2 a)) (g2 c))) ((ml (g2 b)) (g2 d)) -/ exact (prim ..).symm
def beta (s c E : ℕ) : F2 := (1 / 2 : ℝ) • (sy s (g2 (B_xa E 0)) (g2 (B_xb E 0)) + sg c • sy s (g2 (B_xa E 1)) (g2 (B_xb E 1)))
theorem chi_eq (s c l) : chi s c l = ∑ E ∈ range B_nx, B_ci s c l E • beta s c E := by
  simp only [chi, sum_dbl]; refine pull2.trans (sc fun E _ => ?_)
  --> E : ℕ;  x✝ : E < B_nx
  --> ⊢ ∑ a ∈ range 2, (cf s c l a (2 * E) • (tp (e a (B_key 0 (2 * E)))) (e (a + c) (B_key 1 (2 * E))) + cf s c l a (2 * E + 1) • (tp (e a (B_key 0 (2 * E + 1)))) (e (a + c) (B_key 1 (2 * E + 1)))) = B_ci s c l E • beta s c E
  have m (a b : ℕ) : sg (a * b) = if sg a = 1 then 1 else sg b := by
    unfold sg; rcases Nat.mod_two_eq_zero_or_one a with h | h <;> simp [Nat.mul_mod, h]; norm_num
  have n1 : ¬ (-1 : ℝ) = 1 := by norm_num
  simp only [sum2, cf, B_sig, B_key, d20, d21, m20, m21, Nat.reduceAdd, Nat.reduceMod, if_true, one_ne_zero, if_false, m]
  simp only [beta, B_xa, B_xb, g2_eq, sy_def, e, ev, gi, sg_add, sg_zero, sg_one]
  rcases sg_cases c with a | a <;> rcases sg_cases (B_xl 2 E) with b | b <;>
    simp only [a, b, one_mul, neg_mul, neg_neg, n1, if_true, if_false] <;> lin <;> module
theorem g2_mir (E x) : (g2 (B_xa E 0)).f (mir x) = (g2 (B_xa E 1)).f x ∧ (g2 (B_xa E 1)).f (mir x) = (g2 (B_xa E 0)).f x ∧
    (g2 (B_xb E 0)).f (mir x) = (g2 (B_xb E 1)).f x ∧ (g2 (B_xb E 1)).f (mir x) = (g2 (B_xb E 0)).f x := by
  simp only [B_xa, B_xb, g2_eq, gi, gs_mir, sg_add, sg_zero, sg_one, one_mul, neg_mul, neg_neg, and_self]
theorem beta_ty (s c E) : Ty s c (beta s c E) := …  -- left out, as it's much like another proof
theorem chi_ty (s c l) : Ty s c (chi s c l) := by rw [chi_eq]; exact Ty.sum fun _ => (beta_ty ..).smul _
theorem beta_R {s c X} (h : Ty s c X) (E) : R2 RK (beta s c E) X = 2 * R2 RK (tp (g2 (B_xa E 0)) (g2 (B_xb E 0))) X := by
  have a (f) := h.swap RK (f := tp (g2 (B_xb E f)) (g2 (B_xa E f))) (f' := tp (g2 (B_xa E f)) (g2 (B_xb E f))) fun x => mul_comm _ _
  --> a : ∀ (f : ℕ), ((R2 RK) ((tp (g2 (B_xb E f))) (g2 (B_xa E f)))) X = sg s * ((R2 RK) ((tp (g2 (B_xa E f))) (g2 (B_xb E f)))) X
  have b := h.mirror RK (f := tp (g2 (B_xa E 1)) (g2 (B_xb E 1))) (f' := tp (g2 (B_xa E 0)) (g2 (B_xb E 0))) fun x => by simp only [tp_f, g2_mir]
  --> b : ((R2 RK) ((tp (g2 (B_xa E 1))) (g2 (B_xb E 1)))) X = sg c * ((R2 RK) ((tp (g2 (B_xa E 0))) (g2 (B_xb E 0)))) X
  simp only [beta, sy_def]; lin; rw [a, a, b]
  --> ⊢ 1 / 2 * (… + sg s * (sg s * ((R2 RK) ((tp (g2 (B_xa E 0))) (g2 (B_xb E 0)))) X) + sg c * (sg c * ((R2 RK) ((tp (g2 (B_xa E 0))) (g2 (B_xb E 0)))) X + sg s * (sg s * (sg c * ((R2 RK) ((tp (g2 (B_xa E 0))) (g2 (B_xb E 0)))) X)))) = 2 * ((R2 RK) ((tp (g2 (B_xa E 0))) (g2 (B_xb E 0)))) X
  rcases sg_cases s with h | h <;> rcases sg_cases c with k | k <;> rw [h, k] <;> ring

def FF (s c i : ℕ) : F2 := if i < B_nc c then chi s c i else sy s (φ (B_pi c (i - B_nc c))) (φ (B_pj c (i - B_nc c)))

variable (ht : Lin.Facts) (hl : B_Lst.Facts) (he : B_Eri.Facts) (h : B_Baz.Facts)
include h
theorem FF_ty (s) {c i} (hc : c < 2) (hi : i < B_nc c + B_np c) : Ty s c (FF s c i) := by
  unfold FF; split_ifs
  --> h✝ : i < B_nc c  ⊢ Ty s c (chi s c i)
  · exact chi_ty ..
  --> h✝ : ¬i < B_nc c  ⊢ Ty s c (((sy s) (φ (B_pi c (i - B_nc c)))) (φ (B_pj c (i - B_nc c))))
  · have := (h.1.2 c hc (i - B_nc c) (by omega)).2.2.1
    --> this : B_pp (B_pi c (i - B_nc c)) (B_pj c (i - B_nc c)) = c
    exact sy_ty s (φ_par _) (φ_par _) (by unfold B_pp at this; /-> this : (B_par (B_pi c (i - B_nc c)) + B_par (B_pj c (i - B_nc c))) % 2 = c  ⊢ (B_par (B_pi c (i - B_nc c)) + B_par (B_pj c (i - B_nc c))) % 2 = c % 2 -/ omega)

include ht hl he
theorem RG_eq (s) {c i j} (hc : c < 2) (hi : i < B_nc c + B_np c) (hj : j < B_nc c + B_np c) :
    B_RG s c i j = R2 RK (FF s c i) (FF s c j) := by
  have n := hl.1.2.1
  --> n : B_n1 ≤ ntri
  have lt {j} (hj : j < B_np c) : B_pi c j < B_M ∧ B_pj c j < B_M := by have := h.1.2 c hc j hj; /-> this : B_pi c j < B_M ∧ B_pj c j ≤ B_pi c j ∧ B_pp (B_pi c j) (B_pj c j) = c ∧ B_pos (B_pi c j) (B_pj c j) = j -/ omega
  have c2 (E) {a b} (ha : a < B_n1) (hb : b < B_n1) : B_C2 a b E = R2 RK (tp (g2 (B_xa E 0)) (g2 (B_xb E 0))) (tp (ao a) (ao b)) :=
    adapt hl ha ((R2 RK (tp (g2 (B_xa E 0)) (g2 (B_xb E 0)))).comp (tp.flip (ao b))) (fun c => B_C1 c b E) fun c _ =>
      adapt hl hb ((R2 RK (tp (g2 (B_xa E 0)) (g2 (B_xb E 0)))).comp (tp (g c))) (fun d => B_CR c d E) fun d _ => by
        --> hc : c✝ < 2;  hi : i < B_nc c✝ + B_np c✝;  hj : j < B_nc c✝ + B_np c✝
        --> lt : ∀ {j : ℕ}, j < B_np c✝ → B_pi c✝ j < B_M ∧ B_pj c✝ j < B_M;  E a b : ℕ;  ha : a < B_n1
        --> hb : b < B_n1;  x✝¹ : c < B_n1;  d : ℕ;  x✝ : d < B_n1
        --> ⊢ B_CR c d E = ((R2 RK) ((tp (g2 (B_xa E 0))) (g2 (B_xb E 0))) ∘ₗ tp (g c)) (g d)
        rw [B_CR, e4_eq, g2_eq (B_hi c), g2_eq (B_hi d)]; /-> ⊢ ((R2 RK) …) ((tp (gi (B_hi c) (sg (B_fl c) * B_gz (B_hi c)))) (gi (B_hi d) (sg (B_fl d) * B_gz (B_hi d)))) = ((R2 RK) ((tp (g2 (B_xa E 0))) (g2 (B_xb E 0))) ∘ₗ tp (g c)) (g d) -/ rfl
  have tc {l} (k : l < B_nc c) (J) (ha : ta J < B_n1) (hb : tb J < B_n1) : B_TC s c J l = R2 RK (chi s c l) (sy s (ao (ta J)) (ao (tb J))) := by
    rw [B_TC, if_neg k.not_ge]; split_ifs with k
    --> k : (B_fl (ta J) + B_fl (tb J)) % 2 = c % 2
    --> ⊢ 2 * ∑ E ∈ range B_nx, B_ci s c l E * B_CA s J E = ((R2 RK) (chi s c l)) (((sy s) (ao (ta J))) (ao (tb J)))
    · rw [chi_eq, bil_l, mul_sum]; p1
      --> x✝ : x✝¹ < B_nx
      --> ⊢ 2 * (B_ci s c l x✝¹ * B_CA s J x✝¹) = B_ci s c l x✝¹ * ((R2 RK) (beta s c x✝¹)) (((sy s) (ao (ta J))) (ao (tb J)))
      rw [beta_R (sy_ty s (f := ao _) (g := ao _) (e_par _ _) (e_par _ _) k), B_CA, c2 _ ha hb, c2 _ hb ha, sy_def]; lin; /-> ⊢ 2 * (B_ci s c l x✝¹ * (((R2 RK) ((tp (g2 (B_xa x✝¹ 0))) (g2 (B_xb x✝¹ 0)))) ((tp (ao (ta J))) (ao (tb J))) + sg s * ((R2 RK) ((tp (g2 (B_xa x✝¹ 0))) (g2 (B_xb x✝¹ 0)))) ((tp (ao (tb J))) (ao (ta J))))) = B_ci s c l x✝¹ * (2 * (((R2 RK) ((tp (g2 (B_xa x✝¹ 0))) (g2 (B_xb x✝¹ 0)))) ((tp (ao (ta J))) (ao (tb J))) + sg s * ((R2 RK) ((tp (g2 (B_xa x✝¹ 0))) (g2 (B_xb x✝¹ 0)))) ((tp (ao (tb J))) (ao (ta J))))) -/ ring
    --> k : ¬(B_fl (ta J) + B_fl (tb J)) % 2 = c % 2
    --> ⊢ 0 = ((R2 RK) (chi s c l)) (((sy s) (ao (ta J))) (ao (tb J)))
    · exact ((chi_ty ..).orth (sy_ty s (e_par _ _) (e_par _ _) rfl) _ (.inr (Ne.symm k))).symm
  have tf {l j} (k : l < B_nc c) (hj : j < B_np c) : B_TF s c l j = R2 RK (chi s c l) (sy s (φ (B_pi c j)) (φ (B_pj c j))) := by
    rw [φ_ao hl (lt hj).1]; lin; refine sc fun a ha => ?_; congr 1
    --> a : ℕ;  ha : a < B_len (B_pi c j)
    --> ⊢ B_TQ s c l (B_pj c j) (B_par (B_pi c j) * B_na + a) = ((R2 RK) (chi s c l)) (((sy s) (ao (B_par (B_pi c j) * B_na + a))) (φ (B_pj c j)))
    rw [B_TQ, if_neg k.not_ge, φ_ao hl (lt hj).2]; lin; refine sc fun b hb => ?_; congr 1
    --> b : ℕ;  hb : b < B_len (B_pj c j)
    --> ⊢ B_TA s c l (B_par (B_pi c j) * B_na + a) (B_par (B_pj c j) * B_na + b) = ((R2 RK) (chi s c l)) (… (ao (B_par (B_pj c j) * B_na + b)))
    have ha := win_lt ha; have hb := win_lt hb
    --> ha : B_par (B_pi c j) * B_na + a < B_n1;  hb : B_par (B_pj c j) * B_na + b < B_n1
    generalize B_par (B_pi c j) * B_na + a = a at *; generalize B_par (B_pj c j) * B_na + b = b at *
    --> ha✝ : a✝ < B_len (B_pi c j);  hb✝ : b✝ < B_len (B_pj c j);  ha : a < B_n1;  hb : b < B_n1
    --> ⊢ B_TA s c l a b = ((R2 RK) (chi s c l)) (((sy s) (ao a)) (ao b))
    have := ht.1 a (by omega) b (by omega)
    --> this : ta (tri a b) = a ∧ tb (tri a b) = b ∨ ta (tri a b) = b ∧ tb (tri a b) = a
    rw [B_TA, tc k _ (by omega) (by omega)]; split_ifs with z
    --> z : ta (tri a b) = a  ⊢ ((R2 RK) (chi s c l)) (((sy s) (ao (ta (tri a b)))) (ao (tb (tri a b)))) = …
    · rw [z, show tb (tri a b) = b by omega]
    --> z : ¬ta (tri a b) = a
    --> ⊢ sg s * ((R2 RK) (chi s c l)) (((sy s) (ao (ta (tri a b)))) (ao (tb (tri a b)))) = …
    · rw [show ta (tri a b) = b by omega, show tb (tri a b) = a by omega, sy_swap s (ao b) (ao a)]; lin
  simp only [B_RG, FF]; split_ifs with a b b
  --> a : i < B_nc c;  b : j < B_nc c  ⊢ B_RH s c i j + B_RH s c j i = ((R2 RK) (chi s c i)) (chi s c j)
  · rw [chi_eq, chi_eq, bil_tri (R2 RK) (R2_comm _) _ _ (B_RE s c) fun E _ F hF => by
      --> E : ℕ;  x✝ : E < B_nx;  F : ℕ;  hF : F ≤ E  ⊢ B_RE s c E F = ((R2 RK) (beta s c E)) (beta s c F)
      rw [beta_R (beta_ty ..)]; simp only [B_RE, B_XE, if_neg hF.not_gt, if_true, one_ne_zero, if_false, e4_eq, beta, sy_def]; lin; ring]
    --> ⊢ B_RH s c i j + B_RH s c j i = ∑ i_1 ∈ range B_nx, B_ci s c i i_1 * (B_RE s c i_1 i_1 * B_ci s c j i_1 / 2 + ∑ j_1 ∈ range i_1, B_RE s c i_1 j_1 * B_ci s c j j_1) + ∑ i_1 ∈ range B_nx, B_ci s c j i_1 * (B_RE s c i_1 i_1 * B_ci s c i i_1 / 2 + ∑ j ∈ range i_1, B_RE s c i_1 j * B_ci s c i j)
    simp only [B_RH, B_REc, if_neg a.not_ge, if_neg b.not_ge]
  --> a : i < B_nc c;  b : ¬j < B_nc c
  --> ⊢ B_TF s c i (j - B_nc c) = ((R2 RK) (chi s c i)) (((sy s) (φ (B_pi c (j - B_nc c)))) (φ (B_pj c (j - B_nc c))))
  · exact tf a (by omega)
  --> a : ¬i < B_nc c;  b : j < B_nc c
  --> ⊢ B_TF s c j (i - B_nc c) = ((R2 RK) (((sy s) (φ (B_pi c (i - B_nc c)))) (φ (B_pj c (i - B_nc c))))) (chi s c j)
  · rw [R2_comm]; /-> ⊢ B_TF s c j (i - B_nc c) = ((R2 RK) (chi s c j)) (((sy s) (φ (B_pi c (i - B_nc c)))) (φ (B_pj c (i - B_nc c)))) -/ exact tf b (by omega)
  --> a : ¬i < B_nc c;  b : ¬j < B_nc c
  --> ⊢ B_r4 s (B_pi c (i - B_nc c)) (B_pj c (i - B_nc c)) (B_pi c (j - B_nc c)) (B_pj c (j - B_nc c)) = ((R2 RK) (((sy s) (φ (B_pi c (i - B_nc c)))) (φ (B_pj c (i - B_nc c))))) (((sy s) (φ (B_pi c (j - B_nc c)))) (φ (B_pj c (j - B_nc c))))
  · obtain ⟨p, q⟩ := lt (j := i - B_nc c) (by omega); obtain ⟨r, t⟩ := lt (j := j - B_nc c) (by omega)
    --> p : B_pi c (i - B_nc c) < B_M;  q : B_pj c (i - B_nc c) < B_M;  r : B_pi c (j - B_nc c) < B_M
    --> t : B_pj c (j - B_nc c) < B_M
    rw [B_r4, eri_eq ht hl he p r q t, eri_eq ht hl he p t q r]; simp only [sy_def]; lin
    simp only [R2_tp, inter_comm RK (ml (φ (B_pj c (i - B_nc c))) _)]
    rcases sg_cases s with h | h <;> rw [h] <;> ring
end S.B_
end
end

-- Module B_Fin
def B_Fin.Facts : Prop :=
  (∀ «w» : ℕ, «w» < (4 : ℕ) → (∀ «c» : ℕ, «c» < (2 : ℕ) → (Numerics.psd (Numerics.«B_nY» «w» «c») fun «i» «j» : ℕ => (Numerics.«B_Y» «w» «c» «i» «j»)))) ∧
  ((Numerics.psd (Numerics.«B_M») fun «i» «j» : ℕ => (Numerics.«B_YC» «i» «j»)) ∧ (Numerics.psd (Numerics.«B_M») fun … (the rest restates the numerics in Lean)
section
noncomputable section
namespace S.B_
open QM Finset Numerics
open scoped RealInnerProductSpace

theorem RR_eq (p q r s) : B_RR p q r s = ∑ m ∈ range B_nm, B_R m p q * B_R m r s := by
  unfold B_RR; split_ifs with k
  --> k : B_pp r s = B_pp p q ∧ B_gpos p q < B_nR (B_pp p q) ∧ B_gpos r s < B_nR (B_pp p q)
  --> ⊢ B_RRt (B_pp p q) (max (B_gpos p q) (B_gpos r s)) (min (B_gpos p q) (B_gpos r s)) = …
  · rw [B_RRt, if_pos (by omega)]; p1; simp only [B_R, k.1, k.2, and_true]; split_ifs
    --> x✝ : x✝¹ < B_nm;  h✝ : B_pf x✝¹ = B_pp p q
    --> ⊢ B_Rl (B_pp p q) (max (B_gpos p q) (B_gpos r s)) x✝¹ * B_Rl (B_pp p q) (min (B_gpos p q) (B_gpos r s)) x✝¹ = B_Rl (B_pp p q) (B_gpos p q) x✝¹ * B_Rl (B_pp p q) (B_gpos r s) x✝¹
    · rcases le_total (B_gpos p q) (B_gpos r s) with l | l <;> simp [l, mul_comm]
    --> x✝ : x✝¹ < B_nm;  h✝ : ¬B_pf x✝¹ = B_pp p q  ⊢ 0 = 0 * 0
    · simp
  --> k : ¬(B_pp r s = B_pp p q ∧ B_gpos p q < B_nR (B_pp p q) ∧ B_gpos r s < B_nR (B_pp p q))
  --> ⊢ 0 = ∑ m ∈ range B_nm, B_R m p q * B_R m r s
  · refine (sum_eq_zero fun m _ => ?_).symm
    --> m : ℕ;  x✝ : m ∈ range B_nm  ⊢ B_R m p q * B_R m r s = 0
    unfold B_R; split_ifs with a b <;> (try simp only [mul_zero, zero_mul]); /-> a : B_pf m = B_pp p q ∧ B_gpos p q < B_nR (B_pp p q);  b : B_pf m = B_pp r s ∧ B_gpos r s < B_nR (B_pp r s)  ⊢ B_Rl (B_pp p q) (B_gpos p q) m * B_Rl (B_pp r s) (B_gpos r s) m = 0 -/ exact absurd ⟨by omega, a.2, by rw [← a.1, b.1]; exact b.2⟩ k

theorem nat_ok (h : B_Fin.Facts) {s c} (hs : s < 2) (hc : c < 2) (z : ℕ → ℝ) : ∃ x : ℕ → ℝ, quad (B_nb c) (B_WT s c) z ≤
    2 * ∑ i ∈ range (B_nb c), x i * z i - quad (B_nb c) (fun i j => B_sc s c i * B_sc s c j * B_RG s c i j) x := by
  obtain ⟨-, -, -, -, -, -, -, h1, h2, h3, -⟩ := h
  --> h1 : ∀ s < 2, ∀ c < 2, B_nc c ≤ B_np c ∧ (psd (B_nb c) fun i j => B_rt s c i j - B_sc s c i * B_sc s c j * B_RG s c i j) ∧ psd (B_nb c) fun i j => B_Wt s c i j - B_WT s c i j
  --> h2 : ∀ s < 2, ∀ c < 2, ∀ i < B_nb c, ∀ j < B_nb c, ↑(B_PP (B_ix s c i) j) - 9007199254740992 = ↑(B_PN s c i j) - 67108864 * ↑(B_SR s c i) - 134217728 * ↑(B_SW s c j) + ↑(B_nb c) * 9007199254740992
  --> h3 : ∀ s < 2, ∀ c < 2, psd (B_nb c) fun i j => B_rt s c i j - B_TT s c (max i j) (min i j) - B_prm 7 * dl i j
  have ix (i) : B_ix s c i % 4 / 2 = s ∧ B_ix s c i % 2 = c ∧ B_ix s c i / 4 = i := by unfold B_ix; omega
  have rs (i j) : B_rt s c i j = B_rt s c j i := by simp only [B_rt, B_RN, ix, max_comm, min_comm]
  have ws (i j) : B_Wt s c i j = B_Wt s c j i := by simp only [B_Wt, B_WN, ix, max_comm, min_comm]
  refine nodata (δ := B_prm 7) (posi_pos _) rs (h1 s hs c hc).2.1 (h1 s hs c hc).2.2 (psd_congr (h3 s hs c hc) fun i hi j hj => ?_) z
  --> i : ℕ;  hi : i < B_nb c;  j : ℕ;  hj : j < B_nb c
  --> ⊢ B_rt s c i j - B_TT s c (max i j) (min i j) - B_prm 7 * dl i j = B_rt s c i j - ∑ k ∈ range (B_nb c), (∑ l ∈ range (B_nb c), B_rt s c i l * B_Wt s c k l) * B_rt s c j k - B_prm 7 * dl i j
  have a (i) (hi : i < B_nb c) (k) (hk : k < B_nb c) : ∑ l ∈ range (B_nb c), B_rt s c i l * B_Wt s c k l =
      B_un 0 s c * B_un 1 s c * (B_PP (B_ix s c i) k - 9007199254740992) := by
    rw [h2 s hs c hc i hi k hk]; simp only [B_PN, hi, hk, and_self, if_true, B_SR, B_SW]; push_cast
    --> ⊢ … = B_un 0 s c * B_un 1 s c * (∑ x ∈ range (B_nb c), ↑(B_RN (B_ix s c i) x) * ↑(B_WN (B_ix s c k) x) - 67108864 * ∑ x ∈ range (B_nb c), ↑(B_RN (B_ix s c i) x) - 134217728 * ∑ x ∈ range (B_nb c), ↑(B_WN (B_ix s c k) x) + ↑(B_nb c) * 9007199254740992)
    rw [show (B_nb c : ℝ) = ∑ l ∈ range (B_nb c), 1 by simp]
    --> ⊢ … = B_un 0 s c * B_un 1 s c * (… + (∑ l ∈ range (B_nb c), 1) * 9007199254740992)
    simp only [mul_sum, sum_mul, ← sum_sub_distrib, ← sum_add_distrib, B_rt, B_Wt]; p1; /-> x✝ : x✝¹ < B_nb c  ⊢ B_un 0 s c * (↑(B_RN (B_ix s c i) x✝¹) - 134217728) * (B_un 1 s c * (↑(B_WN (B_ix s c k) x✝¹) - 67108864)) = B_un 0 s c * B_un 1 s c * (↑(B_RN (B_ix s c i) x✝¹) * ↑(B_WN (B_ix s c k) x✝¹) - 67108864 * ↑(B_RN (B_ix s c i) x✝¹) - 134217728 * ↑(B_WN (B_ix s c k) x✝¹) + 1 * 9007199254740992) -/ ring
  have b (i) (hi : i < B_nb c) (j) (hj : j ≤ i) : B_TT s c i j = ∑ k ∈ range (B_nb c), (∑ l ∈ range (B_nb c), B_rt s c i l * B_Wt s c k l) * B_rt s c j k := by
    refine Eq.trans ?_ (sc fun k hk => congrArg (· * B_rt s c j k) (a i hi k hk).symm)
    --> ⊢ B_TT s c i j = ∑ i_1 ∈ range (B_nb c), B_un 0 s c * B_un 1 s c * (↑(B_PP (B_ix s c i) i_1) - 9007199254740992) * B_rt s c j i_1
    simp only [B_TT, B_TN, hi, hj, and_self, if_true, one_ne_zero, if_false, B_SR, B_SP, Nat.cast_sum, Nat.cast_mul]
    --> ⊢ B_un 0 s c * B_un 0 s c * B_un 1 s c * (∑ x ∈ range (B_nb c), ↑(B_PP (B_ix s c i) x % 134217728) * ↑(B_RN (B_ix s c j) x) + 134217728 * ∑ x ∈ range (B_nb c), ↑(B_PP (B_ix s c i) x / 134217728) * ↑(B_RN (B_ix s c j) x) - 134217728 * ∑ k ∈ range (B_nb c), ↑(B_PP (B_ix s c i) k) - 9007199254740992 * ∑ x ∈ range (B_nb c), ↑(B_RN (B_ix s c j) x) + ↑(B_nb c) * 134217728 * 9007199254740992) = …
    rw [show (B_nb c : ℝ) = ∑ l ∈ range (B_nb c), 1 by simp]
    --> ⊢ … * (… + (∑ l ∈ range (B_nb c), 1) * 134217728 * 9007199254740992) = …
    simp only [mul_sum, sum_mul, ← sum_sub_distrib, ← sum_add_distrib, B_rt]; refine sc fun k _ => ?_
    --> k : ℕ;  x✝ : k < B_nb c
    --> ⊢ … * (↑(B_PP (B_ix s c i) k % 134217728) * ↑(B_RN (B_ix s c j) k) + 134217728 * (↑(B_PP (B_ix s c i) k / 134217728) * ↑(B_RN (B_ix s c j) k)) - 134217728 * ↑(B_PP (B_ix s c i) k) - 9007199254740992 * ↑(B_RN (B_ix s c j) k) + 1 * 134217728 * 9007199254740992) = B_un 0 s c * B_un 1 s c * (↑(B_PP (B_ix s c i) k) - 9007199254740992) * (B_un 0 s c * (↑(B_RN (B_ix s c j) k) - 134217728))
    generalize B_PP _ k = P
    --> P : ℕ
    --> ⊢ … * (↑(P % 134217728) * ↑(B_RN (B_ix s c j) k) + 134217728 * (↑(P / 134217728) * ↑(B_RN (B_ix s c j) k)) - 134217728 * ↑P - … + 1 * 134217728 * 9007199254740992) = B_un 0 s c * B_un 1 s c * (↑P - 9007199254740992) * …
    have : (P : ℝ) = (P % 134217728 : ℕ) + 134217728 * (P / 134217728 : ℕ) := by exact_mod_cast (Nat.mod_add_div P 134217728).symm
    rw [this]; /-> ⊢ … * (… - 134217728 * (↑(P % 134217728) + 134217728 * ↑(P / 134217728)) - … + 1 * 134217728 * 9007199254740992) = B_un 0 s c * B_un 1 s c * (↑(P % 134217728) + 134217728 * ↑(P / 134217728) - 9007199254740992) * … -/ ring
  refine congrArg (fun x => B_rt s c i j - x - _) ?_
  --> ⊢ B_TT s c (max i j) (min i j) = …
  rcases le_total j i with k | k
  --> k : j ≤ i
  · rw [max_eq_left k, min_eq_right k, b i hi j k]
  --> k : i ≤ j
  · rw [max_eq_right k, min_eq_left k, b j hj i k]; simp only [sum_mul]; p2; p1; rw [ws]; /-> x✝² : x✝³ < B_nb c;  x✝ : x✝¹ < B_nb c  ⊢ B_rt s c j x✝³ * B_Wt s c x✝³ x✝¹ * B_rt s c i x✝¹ = B_rt s c i x✝¹ * B_Wt s c x✝³ x✝¹ * B_rt s c j x✝³ -/ ring

theorem unf (hx : B_Chi.Facts) (w : St) (F : ℕ → ℕ → ℕ → F2) :
    ∑ p ∈ range B_M0, ∑ q ∈ range B_M0, ∑ s ∈ range 2, sn s p q * w.Γ2 (F s (B_pp p q) (B_pos p q)) (tp (φ p) (φ q)) =
    ∑ s ∈ range 2, ∑ c ∈ range 2, ∑ l ∈ range (B_nc c), wt (B_pi c l) (B_pj c l) * w.Γ2 (F s c l) (sy s (φ (B_pi c l)) (φ (B_pj c l))) := by
  rw [Pairs.sum hx.2.1]; symm; refine pull2.trans (sc fun c hc => ?_); refine pull2.trans (sc fun l hl => ?_)
  --> c : ℕ;  hc : c < 2;  l : ℕ;  hl : l < B_nc c  ⊢ (long)
  obtain ⟨-, o, a, b⟩ := hx.2.1.2 c hc l hl
  --> o : B_pj c l ≤ B_pi c l;  a : B_pp (B_pi c l) (B_pj c l) = c;  b : B_pos (B_pi c l) (B_pj c l) = l
  --> ⊢ (long)
  simp only [pp_comm (B_pj c l), pos_comm (B_pj c l), a, b, sum2, sy_def]; lin
  rcases o.eq_or_lt with k | k
  --> k : B_pj c l = B_pi c l  ⊢ (long)
  · simp [k, sn]
  --> k : B_pj c l < B_pi c l  ⊢ (long)
  · simp [k, sn, k.ne, k.not_gt]; ring

theorem lower (hk : Kern.Facts) (ht : Lin.Facts) (hl : B_Lst.Facts) (he : B_Eri.Facts) (hp : B_Pw.Facts) (hx : B_Chi.Facts)
    (ho : B_One.Facts) (hb : B_Baz.Facts) (h : B_Fin.Facts) : B_low ≤ (molecule 19 10 geometryB).groundEnergy := by
  refine (regular_molecule ..).le_groundEnergy_iff_states.2 fun ψ hψ => ?_
  --> ψ : (Fin 19 → Space) → ℝ;  hψ : (molecule 19 10 geometryB).IsState ψ
  --> ⊢ B_low ≤ (molecule 19 10 geometryB).energy ψ
  obtain ⟨w, rfl⟩ : ∃ w : St, w.ψ = ψ := ⟨⟨ψ, Energy.test hψ, hψ.2.2.1, hψ.2.2.2⟩, rfl⟩
  --> ⊢ B_low ≤ (molecule 19 10 geometryB).energy w.ψ
  rw [w.energy_split, enuc]
  --> ⊢ B_low ≤ w.kinE + w.pot (St.vn geometryB) + w.ps CK.k + B_enuc
  have hφ := orth hl; have hM := hx.2.2.1.1
  --> hφ : Orth B_M φ;  hM : B_M0 ≤ B_M
  have hφ0 : Orth B_M0 φ := fun p hp q hq => hφ p (hp.trans_le hM) q (hq.trans_le hM)
  have bz := w.bazley RK (LK hk) (kernel_ok hk) B_nb (fun s c i => B_sc s c i • FF s c i) B_WT
    (fun s _ c hc i hi => (FF_ty hb s hc hi).smul _) fun s hs c hc z => (nat_ok h hs hc z).imp fun x k => k.trans_eq (by
      --> s : ℕ;  hs : s < 2;  c : ℕ;  hc : c < 2;  z x : ℕ → ℝ
      --> k : quad (B_nb c) (B_WT s c) z ≤ 2 * ∑ i ∈ range (B_nb c), x i * z i - quad (B_nb c) (fun i j => B_sc s c i * B_sc s c j * B_RG s c i j) x
      --> ⊢ 2 * ∑ i ∈ range (B_nb c), x i * z i - quad (B_nb c) (fun i j => B_sc s c i * B_sc s c j * B_RG s c i j) x = 2 * ∑ i ∈ range (B_nb c), x i * z i - quad (B_nb c) (fun i j => ((R2 RK) (B_sc s c i • FF s c i)) (B_sc s c j • FF s c j)) x
      refine congrArg _ (sc fun i hi => sc fun j hj => ?_); lin; rw [RG_eq ht hl he hb s hc hi hj]; /-> i : ℕ;  hi : i < B_nb c;  j : ℕ;  hj : j < B_nb c  ⊢ x i * (B_sc s c i * B_sc s c j * ((R2 RK) (FF s c i)) (FF s c j)) * x j = x i * (B_sc s c j * (B_sc s c i * ((R2 RK) (FF s c i)) (FF s c j))) * x j -/ ring)
  --> bz : ∑ s ∈ range 2, ∑ c ∈ range 2, ∑ i ∈ range (B_nb c), ∑ j ∈ range (B_nb c), B_WT s c i j * (w.Γ2 (B_sc s c i • FF s c i)) (B_sc s c j • FF s c j) ≤ 2 * (w.ps CK.k - w.ps (LK hk).k)
  obtain ⟨hY, ⟨hC, hH⟩, hR, hβ, hW, hT, -, hn, -⟩ := h
  --> hY : ∀ w < 4, ∀ c < 2, psd (B_nY w c) fun i j => B_Y w c i j;  hC : psd B_M fun i j => B_YC i j
  --> hH : psd B_M fun i j => B_Y1 1 i j;  hR : ∀ m < B_nm, ∀ p < B_M, ∀ q < B_M, B_R m p q = -B_R m q p
  --> hβ : B_prm 3 + (1 + 1 / B_prm 2) / 4 * B_prm 4 / B_prm 3 ≤ 1
  --> hW : ∀ p < B_M, ∀ q < B_M, ∀ r < B_M, ∀ s < B_M, B_pp p q = B_pp r s ∨ B_Wd p q r s = 0
  --> hT : psd B_M fun i j => B_ht i j
  --> hn : ∀ s < 2, ∀ c < 2, B_nc c ≤ B_np c ∧ (psd (B_nb c) fun i j => B_rt s c i j - B_sc s c i * B_sc s c j * B_RG s c i j) ∧ psd (B_nb c) fun i j => B_Wt s c i j - B_WT s c i j
  have b1 : ∑ s ∈ range 2, ∑ c ∈ range 2, ∑ i ∈ range (B_nb c), ∑ j ∈ range (B_nb c),
      B_WT s c i j * w.Γ2 (B_sc s c i • FF s c i) (B_sc s c j • FF s c j) = 2 * (∑ s ∈ range 2, ∑ c ∈ range 2, ∑ l ∈ range (B_nc c),
      wt (B_pi c l) (B_pj c l) * w.Γ2 (chi s c l) (sy s (φ (B_pi c l)) (φ (B_pj c l))) + w.H2 B_M φ B_Wd) := by
    rw [w.fold φ hb.1 pp_comm B_Wd hW, ← sum_add_distrib, mul_sum]; refine sc fun s hs => ?_
    --> s : ℕ;  hs : s < 2  ⊢ (long)
    rw [← sum_add_distrib, mul_sum]; refine sc fun c hc => ?_
    --> c : ℕ;  hc : c < 2
    --> ⊢ … = 2 * (… + ∑ i ∈ range (B_np c), ∑ j ∈ range (B_np c), wt (B_pi c i) (B_pj c i) * wt (B_pi c j) (B_pj c j) * (B_Wd (B_pi c i) (B_pj c i) (B_pi c j) (B_pj c j) + B_Wd (B_pj c i) (B_pi c i) (B_pj c j) (B_pi c j) + sg s * (B_Wd (B_pj c i) (B_pi c i) (B_pi c j) (B_pj c j) + B_Wd (B_pi c i) (B_pj c i) (B_pj c j) (B_pi c j))) / 4 * (w.Γ2 (((sy s) (φ (B_pi c i))) (φ (B_pj c i)))) (((sy s) (φ (B_pi c j))) (φ (B_pj c j))))
    trans 2 * ∑ i ∈ range (B_nb c), ∑ j ∈ range (B_nb c), B_WW s c i j * w.Γ2 (FF s c i) (FF s c j)
    --> ⊢ … = 2 * ∑ i ∈ range (B_nb c), ∑ j ∈ range (B_nb c), B_WW s c i j * (w.Γ2 (FF s c i)) (FF s c j)
    · simp only [mul_sum]; refine sc fun i hi => sc fun j hj => ?_
      --> i : ℕ;  hi : i < B_nb c;  j : ℕ;  hj : j < B_nb c
      --> ⊢ … = 2 * (B_WW s c i j * (w.Γ2 (FF s c i)) (FF s c j))
      have a : 0 < B_sc s c i := posi_pos _; have b : 0 < B_sc s c j := posi_pos _
      rw [B_WT, if_pos ⟨hi, hj⟩]; lin; /-> ⊢ 2 * B_WW s c i j / (B_sc s c i * B_sc s c j) * (B_sc s c j * (B_sc s c i * (w.Γ2 (FF s c i)) (FF s c j))) = … -/ field_simp
    --> ⊢ 2 * ∑ i ∈ range (B_nb c), ∑ j ∈ range (B_nb c), B_WW s c i j * (w.Γ2 (FF s c i)) (FF s c j) = …
    have l4 (a I : ℕ) : ¬ a + I < a := by omega
    have l5 (i) (k : i ∈ range (B_nc c)) : i ∈ range (B_np c) := mem_range.2 <| (mr k).trans_le (hn s hs c hc).1
    rw [B_nb, sum_range_add]; simp only [sum_range_add]
    simp +contextual only [B_WW, FF, mr, l4, l5, if_true, if_false, Nat.add_sub_cancel_left, zero_mul, sum_const_zero, zero_add,
      ite_mul, sum_ite_eq', B_fo]
  have b2 : ∑ s ∈ range 2, ∑ c ∈ range 2, ∑ l ∈ range (B_nc c), wt (B_pi c l) (B_pj c l) * w.Γ2 (chi s c l) (sy s (φ (B_pi c l)) (φ (B_pj c l))) =
      w.H2 B_M φ (fun p q r s => if r < B_M0 ∧ s < B_M0 then ∑ t ∈ range 2, sn t r s * B_AA t (B_pp r s) (B_pos r s) p q else 0) +
      2 * ∑ π ∈ range 2, ∑ a ∈ range B_nT, ∑ p ∈ range B_M0, ∑ q ∈ range B_M0,
        w.Γ2 (tp (ll π a) (oc gt π 0 p q a + oc gt π 1 p q a)) (tp (φ p) (φ q)) := by
    have a := unf hx w fun s c l => ∑ r ∈ range B_M, ∑ t ∈ range B_M, B_AA s c l r t • tp (φ r) (φ t)
    --> a : ∑ p ∈ range B_M0, ∑ q ∈ range B_M0, ∑ s ∈ range 2, sn s p q * (w.Γ2 (∑ r ∈ range B_M, ∑ t ∈ range B_M, B_AA s (B_pp p q) (B_pos p q) r t • (tp (φ r)) (φ t))) ((tp (φ p)) (φ q)) = ∑ s ∈ range 2, ∑ c ∈ range 2, ∑ l ∈ range (B_nc c), wt (B_pi c l) (B_pj c l) * (w.Γ2 (∑ r ∈ range B_M, ∑ t ∈ range B_M, B_AA s c l r t • (tp (φ r)) (φ t))) (((sy s) (φ (B_pi c l))) (φ (B_pj c l)))
    have b := unf hx w fun s c l => ∑ π ∈ range 2, ∑ a ∈ range B_nT, tp (ll π a) (col gt π s c l a)
    --> b : ∑ p ∈ range B_M0, ∑ q ∈ range B_M0, ∑ s ∈ range 2, sn s p q * (w.Γ2 (∑ π ∈ range 2, ∑ a ∈ range B_nT, (tp (ll π a)) (col gt π s (B_pp p q) (B_pos p q) a))) ((tp (φ p)) (φ q)) = ∑ s ∈ range 2, ∑ c ∈ range 2, ∑ l ∈ range (B_nc c), wt (B_pi c l) (B_pj c l) * (w.Γ2 (∑ π ∈ range 2, ∑ a ∈ range B_nT, (tp (ll π a)) (col gt π s c l a))) (((sy s) (φ (B_pi c l))) (φ (B_pj c l)))
    refine Eq.trans ?_ ((congrArg₂ (fun x y => x + 2 * y) a b).symm.trans ?_)
    --> ⊢ … = ∑ s ∈ range 2, ∑ c ∈ range 2, ∑ l ∈ range (B_nc c), wt (B_pi c l) (B_pj c l) * (w.Γ2 (∑ r ∈ range B_M, ∑ t ∈ range B_M, B_AA s c l r t • (tp (φ r)) (φ t))) (((sy s) (φ (B_pi c l))) (φ (B_pj c l))) + 2 * ∑ s ∈ range 2, ∑ c ∈ range 2, ∑ l ∈ range (B_nc c), wt (B_pi c l) (B_pj c l) * (w.Γ2 (∑ π ∈ range 2, ∑ a ∈ range B_nT, (tp (ll π a)) (col gt π s c l a))) (((sy s) (φ (B_pi c l))) (φ (B_pj c l)))
    · simp only [mul_sum, ← sum_add_distrib]; refine sc fun s hs => sc fun c hc => sc fun l _ => ?_
      --> s : ℕ;  hs : s < 2;  c : ℕ;  hc : c < 2;  l : ℕ;  x✝ : l < B_nc c
      --> ⊢ … = … + 2 * (wt (B_pi c l) (B_pj c l) * …)
      rw [chi_split hx w hs c l _ (fun f g => by
        --> f g : Fn  ⊢ (w.Γ2 ((tp g) f)) … = sg s * (w.Γ2 ((tp f) g)) …
        simp only [sy_def]; lin; simp only [w.Γ_swap g f]; rcases sg_cases s with k | k <;> rw [k] <;> ring) hc]
      lin; ring
    --> ⊢ ∑ p ∈ range B_M0, ∑ q ∈ range B_M0, ∑ s ∈ range 2, sn s p q * (w.Γ2 (∑ r ∈ range B_M, ∑ t ∈ range B_M, B_AA s (B_pp p q) (B_pos p q) r t • (tp (φ r)) (φ t))) ((tp (φ p)) (φ q)) + 2 * ∑ p ∈ range B_M0, ∑ q ∈ range B_M0, ∑ s ∈ range 2, sn s p q * (w.Γ2 (∑ π ∈ range 2, ∑ a ∈ range B_nT, (tp (ll π a)) (col gt π s (B_pp p q) (B_pos p q) a))) ((tp (φ p)) (φ q)) = …
    · rw [w.H2_cut2 hM]; refine congrArg₂ (fun x y => x + 2 * y) ?_ ?_
      --> ⊢ … = ∑ p ∈ range B_M, ∑ q ∈ range B_M, ∑ r ∈ range B_M0, ∑ s ∈ range B_M0, (∑ t ∈ range 2, …) * (w.Γ2 ((tp (φ p)) (φ q))) ((tp (φ r)) (φ s))
      · lin; simp only [mul_sum, sum_mul]; p4; p4; p1; p1; p1; /-> x✝⁹ : ℕ;  x✝⁸ : x✝⁹ < B_M;  x✝⁷ : ℕ;  x✝⁶ : x✝⁷ < B_M;  x✝⁵ : ℕ;  x✝⁴ : x✝⁵ < B_M0;  x✝³ : ℕ;  x✝² : x✝³ < B_M0;  x✝¹ : ℕ;  x✝ : x✝¹ < 2  ⊢ sn x✝¹ x✝⁵ x✝³ * (B_AA x✝¹ (B_pp x✝⁵ x✝³) (B_pos x✝⁵ x✝³) x✝⁹ x✝⁷ * (w.Γ2 ((tp (φ x✝⁹)) (φ x✝⁷))) ((tp (φ x✝⁵)) (φ x✝³))) = sn x✝¹ x✝⁵ x✝³ * B_AA x✝¹ (B_pp x✝⁵ x✝³) (B_pos x✝⁵ x✝³) x✝⁹ x✝⁷ * (w.Γ2 ((tp (φ x✝⁹)) (φ x✝⁷))) ((tp (φ x✝⁵)) (φ x✝³)) -/ ring
      --> ⊢ ∑ p ∈ range B_M0, ∑ q ∈ range B_M0, ∑ s ∈ range 2, sn s p q * (w.Γ2 (∑ π ∈ range 2, ∑ a ∈ range B_nT, (tp (ll π a)) (col gt π s (B_pp p q) (B_pos p q) a))) ((tp (φ p)) (φ q)) = ∑ π ∈ range 2, ∑ a ∈ range B_nT, ∑ p ∈ range B_M0, ∑ q ∈ range B_M0, (w.Γ2 ((tp (ll π a)) (oc gt π 0 p q a + oc gt π 1 p q a))) ((tp (φ p)) (φ q))
      · simp only [oc, Pi.smul_apply]; lin; simp only [mul_sum]; p4; p4; p1; p1; exact sum2 _
  rw [b1, b2] at bz; clear b1 b2
  --> bz : 2 * ((w.H2 B_M φ fun p q r s => if r < B_M0 ∧ s < B_M0 then ∑ t ∈ range 2, sn t r s * B_AA t (B_pp r s) (B_pos r s) p q else 0) + 2 * ∑ π ∈ range 2, ∑ a ∈ range B_nT, ∑ p ∈ range B_M0, ∑ q ∈ range B_M0, (w.Γ2 ((tp (ll π a)) (oc gt π 0 p q a + oc gt π 1 p q a))) ((tp (φ p)) (φ q)) + w.H2 B_M φ B_Wd) ≤ 2 * (w.ps CK.k - w.ps (LK hk).k)
  obtain ⟨Z, hZ, z0, co⟩ := cost hx hl w
  --> Z : ℕ → ℕ → ℕ → ℝ
  --> hZ : ∀ π < 2, ∀ (z : ℕ → ℝ), ∃ t, quad B_nT (Z π) z = 2 * ∑ i ∈ range B_nT, t i * z i - quad B_nT (B_K π) t
  --> z0 : 0 ≤ ∑ π ∈ range 2, ((kk B_nT (Z π) w.γ) (ll π)) (ll π)
  have one := w.lift_one geometryB J (-(cc + 19 * ninf))
    ((((St.R1.sum B_M fun p => St.R1.sum B_M fun q => (St.R1.base (φ p) (φ q)).mul (B_he p q)).add
      (St.R1.sum 2 fun s => St.R1.sum B_nT fun a => St.R1.sum B_nT fun b => (St.R1.base (ll s a) (ll s b)).mul (Z s a b))).add
      ((St.R1.sum B_M fun p => St.R1.base (φ p) (eta p)).mul (-2))).add
      ((St.R1.sum 2 fun s => St.R1.sum B_nT fun a => St.R1.sum B_M0 fun p => (St.R1.base (ll s a) (φ p)).mul (B_mf s p a)).mul (-2))) fun u => by
    --> u : Fn  ⊢ (long)
    choose! τ hτ using fun s hs => hZ s hs fun i => ov (ll s i) u
    --> τ : ℕ → ℕ → ℝ
    --> hτ : ∀ s < 2, (quad B_nT (Z s) fun i => (ov (ll s i)) u) = 2 * ∑ i ∈ range B_nT, τ s i * (ov (ll s i)) u - quad B_nT (B_K s) (τ s)
    --> ⊢ (long)
    have := one_body hl hp ho hk hM u τ
    --> this : (-(cc + 19 * ninf) * (ov u) u + quad B_M B_he fun p => (ov (φ p)) u) + ∑ s ∈ range 2, (2 * ∑ i ∈ range B_nT, τ s i * (ov (ll s i)) u - quad B_nT (B_K s) (τ s)) - 2 * ∑ p ∈ range B_M, (ov (φ p)) u * (ov (eta p)) u - 2 * ∑ s ∈ range 2, ∑ a ∈ range B_nT, ∑ p ∈ range B_M0, B_mf s p a * ((ov (ll s a)) u * (ov (φ p)) u) ≤ ((kin u) u + ∫ (x : Space), St.vn geometryB x * u.f x ^ 2) + (ov J) ((ml u) u)
    --> ⊢ (long)
    rw [← sc hτ] at this
    --> this : (… + ∑ i ∈ range 2, quad B_nT (Z i) fun i_1 => (ov (ll i i_1)) u) - … - … ≤ …  ⊢ (long)
    have q (n A) (x : ℕ → ℝ) : quad n A x = ∑ i ∈ range n, ∑ j ∈ range n, A i j * (x i * x j) := by unfold quad; p1; p1; ring
    simp only [q] at this; /-> this : -(cc + 19 * ninf) * (ov u) u + ∑ i ∈ range B_M, ∑ j ∈ range B_M, B_he i j * ((ov (φ i)) u * (ov (φ j)) u) + ∑ x ∈ range 2, ∑ i ∈ range B_nT, ∑ j ∈ range B_nT, Z x i j * ((ov (ll x i)) u * (ov (ll x j)) u) - … - … ≤ …  ⊢ (long) -/ linarith
  --> one : 19 * -(cc + 19 * ninf) + (∑ i ∈ range B_M, ∑ i_1 ∈ range B_M, B_he i i_1 * (w.γ (φ i)) (φ i_1) + ∑ i ∈ range 2, ∑ i_1 ∈ range B_nT, ∑ i_2 ∈ range B_nT, Z i i_1 i_2 * (w.γ (ll i i_1)) (ll i i_2) + -2 * ∑ i ∈ range B_M, (w.γ (φ i)) (eta i) + -2 * ∑ i ∈ range 2, ∑ i_1 ∈ range B_nT, ∑ i_2 ∈ range B_M0, B_mf i i_2 i_1 * (w.γ (ll i i_1)) (φ i_2)) ≤ w.kinE + w.pot (St.vn geometryB) + w.pot J.f
  have lg := w.long (LK hk) J B_nm fm B_cb _ (onsager hp hk)
  --> lg : w.pot J.f + (∑ m ∈ range B_nm, ∫ (x : Config 19), (∑ i, (fm m).f (x i) - B_cb m) ^ 2 * w.ψ x ^ 2) / 2 - (B_cb B_nm + (19 * ∑ t ∈ range ln, lc t) / 2) ≤ w.ps (LK hk).k
  have un := sum_nonneg (s := range B_nm) fun m hm => w.uncertain (fm m) (B_cb m) B_M φ (B_R m) (hR m (mem_range.1 hm))
  --> un : 0 ≤ ∑ i ∈ range B_nm, ((∫ (x : Config 19), (∑ i_1, (fm i).f (x i_1) - B_cb i) ^ 2 * w.ψ x ^ 2) + 2 * ∑ p ∈ range B_M, ∑ q ∈ range B_M, B_R i p q * (w.γ (φ p)) ((ml (fm i)) (φ q)) + ∑ p ∈ range B_M, ∑ q ∈ range B_M, ∑ r ∈ range B_M, ∑ s ∈ range B_M, B_R i p q * B_R i r s * ⟪w.E (φ p) (φ q), w.E (φ r) (φ s)⟫)
  rw [sum_add_distrib, sum_add_distrib, ← mul_sum] at un
  --> un : 0 ≤ (∑ x ∈ range B_nm, ∫ (x_1 : Config 19), (∑ i, (fm x).f (x_1 i) - B_cb x) ^ 2 * w.ψ x_1 ^ 2) + 2 * ∑ i ∈ range B_nm, … + ∑ x ∈ range B_nm, ∑ p ∈ range B_M, ∑ q ∈ range B_M, ∑ r ∈ range B_M, ∑ s ∈ range B_M, B_R x p q * B_R x r s * ⟪w.E (φ p) (φ q), w.E (φ r) (φ s)⟫
  have u1 : ∑ m ∈ range B_nm, ∑ p ∈ range B_M, ∑ q ∈ range B_M, B_R m p q * w.γ (φ p) (ml (fm m) (φ q)) =
      -2 * ∑ p ∈ range B_M, w.γ (φ p) (eta p) := by rw [mul_sum]; p2; rw [eta]; lin; /-> x✝¹ : ℕ;  x✝ : x✝¹ < B_M  ⊢ ∑ a ∈ range B_nm, ∑ q ∈ range B_M, B_R a x✝¹ q * (w.γ (φ x✝¹)) ((ml (fm a)) (φ q)) = -2 * (-1 / 2 * ∑ x ∈ range B_nm, ∑ x_1 ∈ range B_M, B_R x x✝¹ x_1 * (w.γ (φ x✝¹)) ((ml (fm x)) (φ x_1))) -/ ring
  have u2 := w.sum_EE B_RR hφ
  --> u2 : (S4 B_M fun p q r s => B_RR p q r s * ⟪w.E (φ p) (φ q), w.E (φ r) (φ s)⟫) = (w.H2 B_M φ fun p q r s => B_RR p r s q) + w.H1 B_M φ fun p r => ∑ q ∈ range B_M, B_RR p q r q
  conv_lhs at u2 => simp only [RR_eq, sum_mul, St.S4_sum]
  --> u2 : (∑ i ∈ range B_nm, S4 B_M fun p q r s => B_R i p q * B_R i r s * ⟪w.E (φ p) (φ q), w.E (φ r) (φ s)⟫) = …
  rw [u1] at un; simp only [S4] at u2; rw [u2] at un
  --> un : 0 ≤ … + 2 * (-2 * ∑ p ∈ range B_M, (w.γ (φ p)) (eta p)) + ((w.H2 B_M φ fun p q r s => B_RR p r s q) + w.H1 B_M φ fun p r => ∑ q ∈ range B_M, B_RR p q r q)
  --> u2 : ∑ i ∈ range B_nm, ∑ x ∈ range B_M, ∑ x_1 ∈ range B_M, ∑ x_2 ∈ range B_M, ∑ x_3 ∈ range B_M, B_R i x x_1 * B_R i x_2 x_3 * ⟪w.E (φ x) (φ x_1), w.E (φ x_2) (φ x_3)⟫ = …
  have g0 := (gram_list (M := B_M) (hY 0 (by omega)) B_pp B_gpos pp_lt fun p q => w.E (φ p) (φ q) - B_D1 p q • w.Ψ).trans_eq (w.sum_Gc (B_Ex 0) hφ B_D1)
  --> g0 : 0 ≤ (((w.H2 B_M φ fun p q r s => B_Ex 0 p r s q) + w.H1 B_M φ fun p r => ∑ q ∈ range B_M, B_Ex 0 p q r q) - w.H1 B_M φ fun p q => ∑ r ∈ range B_M, ∑ s ∈ range B_M, (B_Ex 0 p q r s + B_Ex 0 r s p q) * B_D1 r s) + (∑ p ∈ range B_M, ∑ q ∈ range B_M, (∑ r ∈ range B_M, ∑ s ∈ range B_M, (B_Ex 0 p q r s + B_Ex 0 r s p q) * B_D1 r s) * B_D1 p q) / 2
  have g1 := (w.Tr_pos (M := B_M) (φ := φ) (B_Ex 1) (gram_list (hY 1 (by omega)) B_pp B_gpos pp_lt)).trans_eq (w.sum_Tr _ hφ)
  --> g1 : 0 ≤ ((3 / 2 * w.H1 B_M φ fun p r => ∑ q ∈ range B_M, B_Ex 1 p q r q) - w.H2 B_M φ fun p q r s => B_Ex 1 p s r q) - 1 / 2 * w.H2 B_M φ fun p q r s => B_Ex 1 p r s q
  have g2 := w.Q_pos B_YQ hφ fun v => by
    --> v : ℕ → ℕ → Fock  ⊢ 0 ≤ S4 B_M fun p q r s => B_YQ p q r s * ⟪v p q, v r s⟫
    refine (add_nonneg (gram_list (M := B_M) (hY 2 (by omega)) B_pp B_pos pp_lt v)
      (gram_list (M := B_M) (hY 3 (by omega)) B_pp B_pos pp_lt fun p q => sn 1 p q • v p q)).trans_eq ?_
    --> ⊢ ((S4 B_M fun p q r s => (if B_pp p q = B_pp r s ∧ B_pos p q < B_nY 2 (B_pp p q) ∧ B_pos r s < B_nY 2 (B_pp p q) then B_Y 2 (B_pp p q) (B_pos p q) (B_pos r s) else 0) * ⟪v p q, v r s⟫) + S4 B_M fun p q r s => (if B_pp p q = B_pp r s ∧ B_pos p q < B_nY 3 (B_pp p q) ∧ B_pos r s < B_nY 3 (B_pp p q) then B_Y 3 (B_pp p q) (B_pos p q) (B_pos r s) else 0) * ⟪sn 1 p q • v p q, sn 1 r s • v r s⟫) = …
    rw [← St.S4_add]; refine St.S4_congr fun p _ q _ r _ s _ => ?_
    --> p : ℕ;  x✝³ : p < B_M;  q : ℕ;  x✝² : q < B_M;  r : ℕ;  x✝¹ : r < B_M;  s : ℕ;  x✝ : s < B_M
    --> ⊢ … + … = B_YQ p q r s * ⟪v p q, v r s⟫
    simp only [B_YQ, B_Eq, real_inner_smul_left, real_inner_smul_right]; /-> ⊢ … + … * (sn 1 r s * (sn 1 p q * ⟪v p q, v r s⟫)) = ((if B_pp p q = B_pp r s ∧ B_pos p q < B_nY 2 (B_pp p q) ∧ B_pos r s < B_nY 2 (B_pp p q) then B_Y 2 (B_pp p q) (B_pos p q) (B_pos r s) else 0) + (if B_pp p q = B_pp r s ∧ B_pos p q < B_nY 3 (B_pp p q) ∧ B_pos r s < B_nY 3 (B_pp p q) then B_Y 3 (B_pp p q) (B_pos p q) (B_pos r s) else 0) * (sn 1 p q * sn 1 r s)) * ⟪v p q, v r s⟫ -/ ring
  --> g2 : 0 ≤ (w.H2 B_M φ B_YQ + w.H1 B_M φ fun p r => ∑ q ∈ range B_M, (B_YQ q p r q + B_YQ p q q r - 2 * B_YQ q p q r - 2 * B_YQ p q r q)) + ∑ p ∈ range B_M, ∑ q ∈ range B_M, (4 * B_YQ p q p q - 2 * B_YQ p q q p)
  have g3 := w.con_pos (K := B_YC) hφ hC fun i j => by simp only [B_YC, max_comm, min_comm]
  --> g3 : (w.H2 B_M φ fun p q r s => if q = s then B_YC p r else 0) ≤ 18 * w.H1 B_M φ B_YC
  have g4 := w.hole_pos (K := B_Y1 1) hφ hH
  --> g4 : w.H1 B_M φ (B_Y1 1) ≤ 2 * ∑ p ∈ range B_M, B_Y1 1 p p
  have g5 : 0 ≤ w.H1 B_M φ B_ht := w.γ_pos hT φ
  have o2 : ∑ s ∈ range 2, ∑ a ∈ range B_nT, ∑ b ∈ range B_nT, Z s a b * w.γ (ll s a) (ll s b) = ∑ π ∈ range 2, kk B_nT (Z π) w.γ (ll π) (ll π) := rfl
  rw [← St.H1, o2, cc] at one
  --> one : 19 * -(B_lim 0 + B_dlt 0 + B_dlt 1 + 19 * ninf) + (w.H1 B_M φ B_he + ∑ π ∈ range 2, ((kk B_nT (Z π) w.γ) (ll π)) (ll π) + … + …) ≤ …
  unfold B_ht at g5; unfold B_Wd at bz
  simp only [w.H1_add, w.H1_sub, w.H1_mul, w.H1_cut hM] at g5
  simp only [w.H2_add, w.H2_sub, w.H2_mul, w.H2_cut hM] at bz
  rw [w.sum_Gc _ hφ0, w.sum_Tr _ hφ0] at co
  simp only [B_low, B_mG, B_mX]; unfold B_mG B_mX at g5; simp only [B_k0, B_k1] at g5 bz ⊢
  linear_combination (1 / 2) * bz + co + one + lg + (1 / 2) * un + g0 + g1 + g2 + g3 + g4 + g5 + mul_le_mul_of_nonneg_right hβ z0
end S.B_
end
end

-- Module UA_Lst
def UA_Lst.Facts : Prop :=
  (((Numerics.«UA_no») ≤ (Numerics.«UA_na»)) ∧ ((Numerics.«UA_n1» ≤ (Numerics.«ntri»)) ∧ ((Numerics.«UA_M») ≤ (Numerics.«ntri»)))) ∧
  (∀ «i» : ℕ, «i» < (Numerics.«UA_M») → ((0 : ℝ) < (Numerics.«UA_GW» «i» «i»))) ∧
  (∀ «p» : ℕ, «p» < (Numerics.«UA_M») → (∀ «q» : ℕ, «q» < (Numerics.«UA_M») → (((Numerics.«UA_par» «q») = (Numerics.«UA_par» «p»)) ∨ ((Numerics.«UA_GU» «p» «q») = (0 : ℝ))))) ∧
  (∀ «p» : ℕ, «p» < (Numerics.«UA_M») → (∀ «i» : ℕ, «i» < (Numerics.«UA_na») → ((«i» < (Numerics.«UA_len» «p»)) ∨ ((Numerics.«UA_C» «p» «i») = (0 : ℝ))))) ∧
  (∀ «i» : ℕ, «i» < (Numerics.«UA_na») → ((«i» < (Numerics.«UA_no»)) ∨ ((Numerics.«UA_gz» «i») = (0 : ℝ)))) ∧
  True
section
noncomputable section
namespace S.UA_
open QM Finset Numerics

def e (p i : ℕ) : Fn := ev p (UA_ex i) (UA_gx i) (UA_gy i) (UA_gz i)
theorem ex_pos (i) : 0 < UA_ex i := posi_pos _
theorem e_par (p i) : Par p (e p i) := ev_par p
theorem e_congr {p q : ℕ} (h : p % 2 = q % 2) : e p = e q := by unfold e; rw [ev_congr h]
theorem ov_e (p i j) : ov (e p i) (e p j) = UA_ov p i j := ev_ov (ex_pos _) (ex_pos _) p
theorem par_lt (p) : UA_par p < 2 := Nat.mod_lt _ two_pos
theorem par_mod (p) : UA_par p % 2 = UA_par p := Nat.mod_mod _ _
def comb (n : ℕ) (ix : ℕ → ℕ) (c : ℕ → ℕ → ℝ) (p : ℕ) : Fn := ∑ i ∈ range n, c p i • e (UA_par p) (ix i)
theorem comb_par (n ix c p) : Par (UA_par p) (comb n ix c p) := Par.sum fun _ _ => (e_par _ _).smul _
theorem ov_comb (n ix c p) {q f} (hf : Par (UA_par q) f) : ov (comb n ix c p) f =
    if UA_par p = UA_par q then ∑ i ∈ range n, c p i * ov (e (UA_par q) (ix i)) f else 0 := by
  split_ifs with h
  --> h : UA_par p = UA_par q
  --> ⊢ (ov (comb n ix c p)) f = ∑ i ∈ range n, c p i * (ov (e (UA_par q) (ix i))) f
  · rw [comb, bil_l, h]
  --> h : ¬UA_par p = UA_par q  ⊢ (ov (comb n ix c p)) f = 0
  · exact (comb_par _ _ _ _).ov hf (by rwa [par_mod, par_mod])
def φ : ℕ → Fn := comb UA_na id UA_C
theorem φ_par (p) : Par (UA_par p) (φ p) := comb_par _ _ _ _
def g (d : ℕ) : Fn := gs (UA_ex (UA_hi d)) (UA_gx (UA_hi d)) (UA_gy (UA_hi d)) (UA_zz d)
def ao (a : ℕ) : Fn := e (UA_fl a) (UA_hi a)

theorem geo : geometryA = nucleiOf 5 UA_NZ UA_NX := rfl
theorem enuc : nuclearRepulsion geometryA = UA_enuc := by rw [geo, nuclearRepulsion_nucleiOf]; rfl

variable (h : UA_Lst.Facts)
include h
theorem orth : Orth UA_M φ := by
  have := orbitals_of_gramSchmidt (M := UA_M) (n := UA_M) (b := fun p => (comb UA_na id UA_C0 p).f) (U := UA_GU) (fun _ _ => Fn.trial _) UA_S0 dl UA_GW
    (fun p _ q _ => by rw [← ov_def, ov_comb _ _ _ _ (comb_par _ _ _ _)]; simp only [comb, bil_r, ov_e]; /-> p : ℕ;  x✝¹ : p < UA_M;  q : ℕ;  x✝ : q < UA_M  ⊢ (if UA_par p = UA_par q then ∑ x ∈ range UA_na, UA_C0 p x * ∑ x_1 ∈ range UA_na, UA_C0 q x_1 * UA_ov (UA_par q) (id x) (id x_1) else 0) = UA_S0 p q -/ rfl)
    (fun j hj i hi => by
      --> j : ℕ;  hj : j < UA_M;  i : ℕ;  hi : i ≤ j
      --> ⊢ UA_GW i j = ∑ p ∈ range UA_M, dl j p * ∑ q ∈ range UA_M, UA_S0 p q * dl i q - ∑ k ∈ range i, UA_GW k j * UA_GW k i / UA_GW k k
      rw [UA_GW, sum_dl hj]; /-> ⊢ UA_S0 j i - … = ∑ q ∈ range UA_M, UA_S0 j q * dl i q - ∑ k ∈ range i, UA_GW k j * UA_GW k i / UA_GW k k -/ simp only [mul_comm _ (dl _ _), sum_dl (hi.trans_lt hj)])
    (fun i p => by rw [UA_GU]) h.2.1
  --> this : Orbitals UA_M (combine UA_M (fun p => (comb UA_na id UA_C0 p).f) UA_GU)
  have k (p) (hp : p < UA_M) : combine UA_M (fun p => (comb UA_na id UA_C0 p).f) UA_GU p = (φ p).f := by
    ext x; simp only [combine, φ, comb, Fn.sum_f, Fn.smul_f, UA_C, mul_sum, sum_mul]; p2
    --> x : Space;  x✝ : x✝¹ < UA_na
    --> ⊢ ∑ a ∈ range UA_M, UA_GU p a * (UA_C0 a x✝¹ * (e (UA_par a) (id x✝¹)).f x) = ∑ i ∈ range UA_M, UA_GU p i * UA_C0 i x✝¹ * (e (UA_par p) (id x✝¹)).f x
    refine sc fun q hq => ?_; /-> q : ℕ;  hq : q < UA_M  ⊢ UA_GU p q * (UA_C0 q x✝¹ * (e (UA_par q) (id x✝¹)).f x) = UA_GU p q * UA_C0 q x✝¹ * (e (UA_par p) (id x✝¹)).f x -/ rcases h.2.2.1 p hp q hq with k | k <;> rw [k] <;> ring
  intro p hp q hq; rw [ov_def, ← k p hp, ← k q hq]; /-> p : ℕ;  hp : p < UA_M;  q : ℕ;  hq : q < UA_M  ⊢ ∫ (x : Space), combine UA_M (fun p => (comb UA_na id UA_C0 p).f) UA_GU p x * combine UA_M (fun p => (comb UA_na id UA_C0 p).f) UA_GU q x = dl p q -/ exact (this.overlap p hp q hq).trans (by simp [dl])

theorem ao_g {a} (ha : a < UA_n1) : ao a = (1 / 2 : ℝ) • (g (UA_hi a) + sg (UA_fl a) • g (UA_d1 a)) ∧ UA_hi a < UA_n1 ∧ UA_d1 a < UA_n1 := by
  have := h.1.1
  --> this : UA_no ≤ UA_na
  have hi : UA_hi a < UA_na := by unfold UA_hi UA_n1 at *; /-> ha : a < UA_na + UA_no  ⊢ (if a < UA_na then a else a - UA_na) < UA_na -/ split_ifs <;> omega
  unfold ao UA_d1 UA_n1; generalize UA_hi a = i at *; generalize UA_fl a = p
  --> i : ℕ;  hi : i < UA_na;  p : ℕ
  --> ⊢ e p i = (1 / 2) • (g i + sg p • g (if i < UA_no then UA_na + i else i)) ∧ i < UA_na + UA_no ∧ (if i < UA_no then UA_na + i else i) < UA_na + UA_no
  split_ifs with k
  --> k : i < UA_no
  --> ⊢ e p i = (1 / 2) • (g i + sg p • g (UA_na + i)) ∧ i < UA_na + UA_no ∧ UA_na + i < UA_na + UA_no
  · simp [e, ev, g, UA_zz, UA_hi, UA_fl, hi, k]; /-> ⊢ i < UA_na + UA_no -/ omega
  --> k : ¬i < UA_no  ⊢ e p i = (1 / 2) • (g i + sg p • g i) ∧ i < UA_na + UA_no ∧ i < UA_na + UA_no
  · simp [e, ev, g, UA_zz, UA_hi, UA_fl, hi, (h.2.2.2.2.1 i hi).resolve_left k]; omega

theorem φ_ao {p} (hp : p < UA_M) : φ p = ∑ i ∈ range (UA_len p), UA_C p i • ao (UA_par p * UA_na + i) := by
  have := h.1.1; have := par_lt p
  --> this✝ : UA_no ≤ UA_na;  this : UA_par p < 2
  rw [← sum_cut (n := UA_na) (by unfold UA_len; split_ifs <;> omega)]; refine sc fun i hi => ?_
  --> i : ℕ;  hi : i < UA_na
  --> ⊢ UA_C p i • e (UA_par p) (id i) = if i < UA_len p then UA_C p i • ao (UA_par p * UA_na + i) else 0
  split_ifs with k
  --> k : i < UA_len p  ⊢ UA_C p i • e (UA_par p) (id i) = UA_C p i • ao (UA_par p * UA_na + i)
  · interval_cases UA_par p <;> simp [ao, UA_fl, UA_hi, hi]
  --> k : ¬i < UA_len p  ⊢ UA_C p i • e (UA_par p) (id i) = 0
  · simp [(h.2.2.2.1 p hp i hi).resolve_left k]
omit h in
theorem win_lt {p i} (hi : i < UA_len p) : UA_par p * UA_na + i < UA_n1 := by
  have := par_lt p; unfold UA_len UA_n1 at *; /-> hi : i < if UA_par p = 0 then UA_na else UA_no;  this : UA_par p < 2  ⊢ UA_par p * UA_na + i < UA_na + UA_no -/ interval_cases UA_par p <;> simp at hi <;> omega
end S.UA_
end
end

-- Module UA_Eri
def UA_Eri.Facts : Prop :=
  (∀ «p» : ℕ, «p» < (Numerics.«UA_M») → (∀ «q» : ℕ, «q» < (Numerics.«UA_M») → ((Numerics.«tb» (Numerics.«tri» «p» «q»)) ≤ (Numerics.«ta» (Numerics.«tri» «p» «q»))))) ∧
  True
section
noncomputable section
namespace S.UA_
open QM Finset Numerics

def gi (i : ℕ) (z : ℝ) : Fn := gs (UA_ex i) (UA_gx i) (UA_gy i) z
theorem prim (i z j w i' z' j' w') : inter CK (ml (gi i z) (gi j w)) (ml (gi i' z') (gi j' w')) =
    UA_pd 0 i z j w * UA_pd 0 i' z' j' w' * cm (UA_pd 1 i z j w + UA_pd 1 i' z' j' w')
      (dd (UA_pd 2 i z j w) (UA_pd 3 i z j w) (UA_pd 4 i z j w) (UA_pd 2 i' z' j' w') (UA_pd 3 i' z' j' w') (UA_pd 4 i' z' j' w')) := by
  simp only [gi, gs_ml (ex_pos _) (ex_pos _)]; lin
  rw [gs_inter mean_CK (add_pos (ex_pos _) (ex_pos _)) (add_pos (ex_pos _) (ex_pos _))]
  simp only [UA_pd, if_true, Nat.reduceEqDiff, one_ne_zero, OfNat.ofNat_ne_zero, if_false]; ring

theorem mask {p q f g} {x : ℝ} (hf : Par p f) (hg : Par q g) (h : x = inter CK f g) :
    (if p % 2 = q % 2 then x else 0) = inter CK f g := by
  split_ifs with k; exact h; /-> k : ¬p % 2 = q % 2  ⊢ 0 = ((inter CK) f) g -/ exact (hf.inter _ hg k).symm

variable (hl : Lin.Facts) (h : UA_Lst.Facts)
include hl h
omit h in
theorem tri_ml {a b} (F : ℕ → Fn) (ha : a < ntri) (hb : b < ntri) : ml (F (ta (tri a b))) (F (tb (tri a b))) = ml (F a) (F b) :=
  tri_eq hl ha hb (fun a b => ml (F a) (F b)) (ml_comm _ _)

omit hl in
theorem adapt {a} (ha : a < UA_n1) (L : Fn →ₗ[ℝ] ℝ) (F : ℕ → ℝ) (hF : ∀ d < UA_n1, F d = L (g d)) :
    (if UA_d1 a = UA_hi a ∧ UA_fl a = 0 then F (UA_hi a) else 0.5 * (F (UA_hi a) + sg (UA_fl a) * F (UA_d1 a))) = L (ao a) := by
  obtain ⟨x, y, z⟩ := ao_g h ha
  --> x : ao a = (1 / 2) • (g (UA_hi a) + sg (UA_fl a) • g (UA_d1 a));  y : UA_hi a < UA_n1
  --> z : UA_d1 a < UA_n1
  rw [x, hF _ y, hF _ z]; lin; split_ifs with k
  --> k : UA_d1 a = UA_hi a ∧ UA_fl a = 0
  --> ⊢ L (g (UA_hi a)) = 1 / 2 * (L (g (UA_hi a)) + sg (UA_fl a) * L (g (UA_d1 a)))
  · rw [k.1, k.2, sg_zero]; /-> ⊢ L (g (UA_hi a)) = 1 / 2 * (L (g (UA_hi a)) + 1 * L (g (UA_hi a))) -/ ring
  --> k : ¬(UA_d1 a = UA_hi a ∧ UA_fl a = 0)
  --> ⊢ 0.5 * (L (g (UA_hi a)) + sg (UA_fl a) * L (g (UA_d1 a))) = 1 / 2 * (L (g (UA_hi a)) + sg (UA_fl a) * L (g (UA_d1 a)))
  · ring

theorem Ad_eq {a b c d} (ha : a < UA_n1) (hb : b < UA_n1) (hc : c < UA_n1) (hd : d < UA_n1) :
    UA_Ad (tri a b) (tri c d) = inter CK (ml (ao a) (ao b)) (ml (ao c) (ao d)) := by
  have n := h.1.2.1
  --> n : UA_n1 ≤ ntri
  have lt {a b} (ha : a < UA_n1) (hb : b < UA_n1) : ta (tri a b) < UA_n1 ∧ tb (tri a b) < UA_n1 := by
    have := hl.1 a (by omega) b (by omega); omega
  have e1 (I J) : UA_E1 I J = inter CK (ml (g (ta I)) (g (tb I))) (ml (g (ta J)) (g (tb J))) := by
    unfold UA_E1; split_ifs with k
    --> k : J ≤ I  ⊢ UA_E0 I J = ((inter CK) ((ml (g (ta I))) (g (tb I)))) ((ml (g (ta J))) (g (tb J)))
    · rw [UA_E0, if_pos k]; /-> ⊢ UA_PD I 0 * UA_PD J 0 * cm (UA_PD I 1 + UA_PD J 1) (dd (UA_PD I 2) (UA_PD I 3) (UA_PD I 4) (UA_PD J 2) (UA_PD J 3) (UA_PD J 4)) = … -/ exact (prim ..).symm
    --> k : ¬J ≤ I  ⊢ UA_E0 J I = ((inter CK) ((ml (g (ta I))) (g (tb I)))) ((ml (g (ta J))) (g (tb J)))
    · rw [UA_E0, if_pos (by omega), inter_comm]; /-> ⊢ UA_PD J 0 * UA_PD I 0 * cm (UA_PD J 1 + UA_PD I 1) (dd (UA_PD J 2) (UA_PD J 3) (UA_PD J 4) (UA_PD I 2) (UA_PD I 3) (UA_PD I 4)) = ((inter CK) ((ml (g (ta J))) (g (tb J)))) ((ml (g (ta I))) (g (tb I))) -/ exact (prim ..).symm
  have e3 (J) {a b} (ha : a < UA_n1) (hb : b < UA_n1) : UA_E3 J a b = inter CK (ml (g (ta J)) (g (tb J))) (ml (ao a) (ao b)) :=
    adapt h ha ((inter CK (ml (g (ta J)) (g (tb J)))).comp (ml.flip (ao b))) (fun c => UA_E2 J c b) fun c hc =>
      adapt h hb ((inter CK (ml (g (ta J)) (g (tb J)))).comp (ml (g c))) (fun d => UA_E1 J (tri c d)) fun d hd => by
        --> ha✝ : a✝ < UA_n1;  hb✝ : b✝ < UA_n1;  hc✝ : c✝ < UA_n1;  hd✝ : d✝ < UA_n1;  J : ℕ
        --> ⊢ UA_E1 J (tri c d) = ((inter CK) ((ml (g (ta J))) (g (tb J))) ∘ₗ ml (g c)) (g d)
        rw [e1, tri_ml hl g (by omega) (by omega)]; /-> ⊢ ((inter CK) ((ml (g (ta J))) (g (tb J)))) ((ml (g c)) (g d)) = … -/ rfl
  have e5 {c d} (hc : c < UA_n1) (hd : d < UA_n1) : UA_E5 (tri a b) c d = inter CK (ml (ao a) (ao b)) (ml (ao c) (ao d)) :=
    adapt h hc ((inter CK (ml (ao a) (ao b))).comp (ml.flip (ao d))) (fun c => UA_E4 (tri a b) c d) fun c hc =>
      adapt h hd ((inter CK (ml (ao a) (ao b))).comp (ml (g c))) (fun d => UA_E3 (tri c d) (ta (tri a b)) (tb (tri a b))) fun d hd => by
        --> hc✝¹ : c✝¹ < UA_n1;  hd✝¹ : d✝¹ < UA_n1;  hc✝ : c✝ < UA_n1;  hd✝ : d✝ < UA_n1
        --> ⊢ UA_E3 (tri c d) (ta (tri a b)) (tb (tri a b)) = ((inter CK) ((ml (ao a)) (ao b)) ∘ₗ ml (g c)) (g d)
        rw [e3 _ (lt ha hb).1 (lt ha hb).2, tri_ml hl g (by omega) (by omega), tri_ml hl ao (by omega) (by omega), inter_comm]; /-> ⊢ ((inter CK) ((ml (ao a)) (ao b))) ((ml (g c)) (g d)) = ((inter CK) ((ml (ao a)) (ao b)) ∘ₗ ml (g c)) (g d) -/ rfl
  rw [← tri_ml hl ao (a := a) (by omega) (by omega), ← tri_ml hl ao (a := c) (by omega) (by omega)]
  --> ⊢ UA_Ad (tri a b) (tri c d) = ((inter CK) ((ml (ao (ta (tri a b)))) (ao (tb (tri a b))))) ((ml (ao (ta (tri c d)))) (ao (tb (tri c d))))
  refine mask ((e_par _ _).ml (e_par _ _)) ((e_par _ _).ml (e_par _ _)) ?_
  --> ⊢ UA_E5 (tri a b) (ta (tri c d)) (tb (tri c d)) = …
  rw [e5 (lt hc hd).1 (lt hc hd).2, ← tri_ml hl ao (a := a) (by omega) (by omega)]

theorem eri_eq (he : UA_Eri.Facts) {p q r s} (hp : p < UA_M) (hq : q < UA_M) (hr : r < UA_M) (hs : s < UA_M) :
    UA_eri p q r s = inter CK (ml (φ p) (φ q)) (ml (φ r) (φ s)) := by
  have n := h.1.2
  --> n : UA_n1 ≤ ntri ∧ UA_M ≤ ntri
  have pa (a) : Par (UA_fl a) (ao a) := e_par _ _
  have q2 (K) (h1 : ta K < UA_M) (h2 : tb K < UA_M) {a b} (ha : a < UA_n1) (hb : b < UA_n1) :
      UA_Q2 K (tri a b) = inter CK (ml (φ (ta K)) (φ (tb K))) (ml (ao a) (ao b)) := by
    rw [inter_comm, ← tri_ml hl ao (a := a) (by omega) (by omega)]
    --> ⊢ UA_Q2 K (tri a b) = ((inter CK) ((ml (ao (ta (tri a b)))) (ao (tb (tri a b))))) ((ml (φ (ta K))) (φ (tb K)))
    refine mask ((pa _).ml (pa _)) ((φ_par _).ml (φ_par _)) ?_
    --> ⊢ ∑ i ∈ range (UA_len (ta K)), UA_C (ta K) i * UA_Q1 (tri a b) (tb K) (UA_par (ta K) * UA_na + i) = …
    rw [φ_ao h h1]; lin; refine sc fun i hi => ?_; congr 1
    --> i : ℕ;  hi : i < UA_len (ta K)  ⊢ … = … ((ml (ao (UA_par (ta K) * UA_na + i))) (φ (tb K)))
    refine mask ((pa _).ml (pa _)) ((pa _).ml (φ_par _)) ?_
    --> ⊢ ∑ i_1 ∈ range (UA_len (tb K)), UA_C (tb K) i_1 * UA_Ad (tri a b) (tri (UA_par (ta K) * UA_na + i) (UA_par (tb K) * UA_na + i_1)) = …
    rw [φ_ao h h2]; lin; refine sc fun j hj => ?_
    --> j : ℕ;  hj : j < UA_len (tb K)
    --> ⊢ UA_C (tb K) j * UA_Ad (tri a b) (tri (UA_par (ta K) * UA_na + i) (UA_par (tb K) * UA_na + j)) = UA_C (tb K) j * … (… (ao (UA_par (tb K) * UA_na + j)))
    rw [Ad_eq hl h ha hb (win_lt hi) (win_lt hj), tri_ml hl ao (by omega) (by omega)]
  have q4 (K L) (h1 : ta K < UA_M) (h2 : tb K < UA_M) (h3 : ta L ≤ ta K) (h4 : tb L ≤ ta L) :
      UA_Q4 K L = inter CK (ml (φ (ta K)) (φ (tb K))) (ml (φ (ta L)) (φ (tb L))) := by
    refine (if_neg (by omega)).trans (mask ((φ_par _).ml (φ_par _)) ((φ_par _).ml (φ_par _)) ?_)
    --> ⊢ ∑ i ∈ range (UA_len (ta L)), UA_C (ta L) i * UA_Q3 K (tb L) (UA_par (ta L) * UA_na + i) = …
    rw [φ_ao h (p := ta L) (by omega)]; lin; refine sc fun i hi => ?_; congr 1
    --> i : ℕ;  hi : i < UA_len (ta L)  ⊢ … = … ((ml (ao (UA_par (ta L) * UA_na + i))) (φ (tb L)))
    refine (if_neg (by omega)).trans (mask ((φ_par _).ml (φ_par _)) ((pa _).ml (φ_par _)) ?_)
    --> ⊢ ∑ i_1 ∈ range (UA_len (tb L)), UA_C (tb L) i_1 * UA_Q2 K (tri (UA_par (ta L) * UA_na + i) (UA_par (tb L) * UA_na + i_1)) = …
    rw [φ_ao h (p := tb L) (by omega)]; lin; refine sc fun j hj => ?_
    --> j : ℕ;  hj : j < UA_len (tb L)
    --> ⊢ UA_C (tb L) j * UA_Q2 K (tri (UA_par (ta L) * UA_na + i) (UA_par (tb L) * UA_na + j)) = UA_C (tb L) j * … (… (ao (UA_par (tb L) * UA_na + j)))
    rw [q2 K h1 h2 (win_lt hi) (win_lt hj)]
  have a1 := hl.1 p (by omega) q (by omega); have a2 := hl.1 r (by omega) s (by omega)
  --> a1 : ta (tri p q) = p ∧ tb (tri p q) = q ∨ ta (tri p q) = q ∧ tb (tri p q) = p
  --> a2 : ta (tri r s) = r ∧ tb (tri r s) = s ∨ ta (tri r s) = s ∧ tb (tri r s) = r
  have a3 := he.1 p hp q hq; have a4 := he.1 r hr s hs
  --> a3 : tb (tri p q) ≤ ta (tri p q);  a4 : tb (tri r s) ≤ ta (tri r s)
  rw [← tri_ml hl φ (a := p) (by omega) (by omega), ← tri_ml hl φ (a := r) (by omega) (by omega)]
  --> ⊢ UA_eri p q r s = ((inter CK) ((ml (φ (ta (tri p q)))) (φ (tb (tri p q))))) ((ml (φ (ta (tri r s)))) (φ (tb (tri r s))))
  simp only [UA_eri]; split_ifs
  --> h✝ : ta (tri p q) < ta (tri r s)  ⊢ UA_Q4 (tri r s) (tri p q) = …
  · rw [inter_comm]; /-> ⊢ UA_Q4 (tri r s) (tri p q) = ((inter CK) …) ((ml (φ (ta (tri p q)))) (φ (tb (tri p q)))) -/ apply q4 <;> omega
  --> h✝ : ¬ta (tri p q) < ta (tri r s)  ⊢ UA_Q4 (tri p q) (tri r s) = …
  · apply q4 <;> omega
end S.UA_
end
end

-- Module Cid
section
noncomputable section
namespace S
open QM Finset

structure PH (I V E : Type) [DecidableEq I] [DecidableEq V] [AddCommGroup E] [Module ℝ E] where
  B : Bil E
  Ω : E
  (pa pc : V → Module.End ℝ E)
  (ha hc : I → Module.End ℝ E)
  symm u v : B u v = B v u
  one : B Ω Ω = 1
  padj a u v : B (pc a u) v = B u (pa a v)
  hadj i u v : B (hc i u) v = B u (ha i v)
  p0 a : pa a Ω = 0
  h0 i : ha i Ω = 0
  pp a b u : pa a (pc b u) = (if a = b then u else 0) - pc b (pa a u)
  hh i j u : ha i (hc j u) = (if i = j then u else 0) - hc j (ha i u)
  ph a i u : pa a (hc i u) = -hc i (pa a u)
  hp i a u : ha i (pc a u) = -pc a (ha i u)
  aa a b u : pa a (pa b u) = -pa b (pa a u)
  cc i j u : hc i (hc j u) = -hc j (hc i u)

macro "q1" : tactic => `(tactic| refine sum_congr rfl fun _ _ => ?_)
macro "q2" : tactic => `(tactic| refine pull2.trans (sum_congr rfl fun _ _ => ?_))
macro "q3" : tactic => `(tactic| refine pull3.trans (sum_congr rfl fun _ _ => ?_))
macro "q4" : tactic => `(tactic| refine pull4.trans (sum_congr rfl fun _ _ => ?_))
macro "q5" : tactic => `(tactic| refine pull5.trans (sum_congr rfl fun _ _ => ?_))

namespace PH
variable {I V E : Type} [DecidableEq I] [DecidableEq V] [AddCommGroup E] [Module ℝ E] [Fintype I] [Fintype V] (m : PH I V E)
def P (x : V → E) : E := ∑ a, m.pc a (x a)
def H (x : I → E) : E := ∑ a, m.hc a (x a)
theorem pP (a x) : m.pa a (m.P x) = x a - m.P fun b => m.pa a (x b) := by simp [P, m.pp]
theorem hH (a x) : m.ha a (m.H x) = x a - m.H fun b => m.ha a (x b) := by simp [H, m.hh]
theorem pH (a x) : m.pa a (m.H x) = -m.H fun b => m.pa a (x b) := by simp [H, m.ph]
theorem hP (a x) : m.ha a (m.P x) = -m.P fun b => m.ha a (x b) := by simp [P, m.hp]
theorem P0 : m.P (fun _ => 0) = 0 := by simp [P]
theorem H0 : m.H (fun _ => 0) = 0 := by simp [H]
theorem Pn (x : V → E) : m.P (fun a => -x a) = -m.P x := by simp [P]
theorem Hn (x : I → E) : m.H (fun a => -x a) = -m.H x := by simp [H]
theorem Pa (x y : V → E) : m.P (fun a => x a + y a) = m.P x + m.P y := by simp [P, sum_add_distrib]
theorem BP (x v) : m.B (m.P x) v = ∑ a, m.B (x a) (m.pa a v) := by simp [P, m.padj]
theorem BH (x v) : m.B (m.H x) v = ∑ a, m.B (x a) (m.ha a v) := by simp [H, m.hadj]
theorem OP (x) : m.B m.Ω (m.P x) = 0 := by rw [m.symm]; /-> ⊢ (m.B (m.P x)) m.Ω = 0 -/ simp [BP, m.p0]
theorem OH (x) : m.B m.Ω (m.H x) = 0 := by rw [m.symm]; /-> ⊢ (m.B (m.H x)) m.Ω = 0 -/ simp [BH, m.h0]
def an : I ⊕ V → Module.End ℝ E := Sum.elim m.hc m.pa
def W (t : V → V → I → I → ℝ) : E := m.P fun a => m.P fun b => m.H fun i => m.H fun j => t a b i j • m.Ω

theorem energy (t : V → V → I → I → ℝ) (t1 : ∀ a b i j, t b a i j = -t a b i j) (t2 : ∀ i a b j, t a b j i = -t a b i j)
    (h : I ⊕ V → I ⊕ V → ℝ) (G : I ⊕ V → I ⊕ V → I ⊕ V → I ⊕ V → ℝ) (G1 : ∀ p q r s, G q p r s = -G p q r s)
    (G2 : ∀ r s p q, G p q s r = -G p q r s) (G3 : ∀ p q r s, G p q r s = G r s p q) (Ψ : E) (hΨ : Ψ = m.Ω + m.W t) :
    m.B Ψ Ψ = 1 + 4 * ∑ a, ∑ b, ∑ i, ∑ j, t a b i j * t a b i j ∧
    ∑ p, ∑ q, h p q * m.B (m.an p Ψ) (m.an q Ψ) + (∑ p, ∑ q, ∑ r, ∑ s, G p q r s * m.B (m.an q (m.an p Ψ)) (m.an s (m.an r Ψ))) / 4 =
    (∑ i, h (.inl i) (.inl i) + (∑ i, ∑ j, G (.inl i) (.inl j) (.inl i) (.inl j)) / 2) * m.B Ψ Ψ + ∑ a, ∑ b, ∑ i, ∑ j, t a b i j *
      (8 * ∑ c, t c b i j * (h (.inr a) (.inr c) + ∑ k, G (.inr a) (.inl k) (.inr c) (.inl k)) -
       8 * ∑ k, t a b k j * (h (.inl k) (.inl i) + ∑ l, G (.inl k) (.inl l) (.inl i) (.inl l)) +
       2 * ∑ c, ∑ d, t c d i j * G (.inr a) (.inr b) (.inr c) (.inr d) + 2 * ∑ k, ∑ l, t a b k l * G (.inl k) (.inl l) (.inl i) (.inl j) -
       16 * ∑ k, ∑ c, t c b k j * G (.inr a) (.inl k) (.inr c) (.inl i) - 2 * G (.inr a) (.inr b) (.inl i) (.inl j)) := by
  obtain ⟨wp, dp⟩ : ∃ w : V → E, ∀ a, w a = m.P fun b => m.H fun i => m.H fun j => t a b i j • m.Ω := ⟨_, fun _ => rfl⟩
  obtain ⟨wh, dh⟩ : ∃ w : I → E, ∀ i, w i = m.P fun a => m.P fun b => m.H fun j => t a b i j • m.Ω := ⟨_, fun _ => rfl⟩
  obtain ⟨wpp, dpp⟩ : ∃ w : V → V → E, ∀ a b, w a b = m.H fun i => m.H fun j => t a b i j • m.Ω := ⟨_, fun _ _ => rfl⟩
  obtain ⟨whh, dhh⟩ : ∃ w : I → I → E, ∀ i j, w i j = m.P fun a => m.P fun b => t a b i j • m.Ω := ⟨_, fun _ _ => rfl⟩
  obtain ⟨wph, dph⟩ : ∃ w : V → I → E, ∀ a i, w a i = m.P fun b => m.H fun j => t a b i j • m.Ω := ⟨_, fun _ _ => rfl⟩
  have r1 (a) : m.pa a Ψ = (2 : ℝ) • wp a := by simp [hΨ, W, dp, pP, pH, m.p0, P0, H0, fun b => t1 a b, Pn, Hn, two_smul]
  have r2 (i) : m.ha i Ψ = (2 : ℝ) • wh i := by simp [hΨ, W, dh, hP, hH, m.h0, P0, H0, t2 i, Pn, Hn, Pa, two_smul]
  have r3 (a b) : m.pa b (wp a) = wpp a b := by simp [dp, dpp, pP, pH, m.p0, P0, H0]
  have r4 (i j) : m.ha j (wh i) = whh i j := by simp [dh, dhh, hP, hH, m.h0, P0, H0, Pn]
  have r5 (a i) : m.ha i (wp a) = -((2 : ℝ) • wph a i) := by simp [dp, dph, hP, hH, m.h0, P0, H0, t2 i, Pn, Hn, Pa, two_smul]
  have r6 (a i) : m.pa a (wh i) = (2 : ℝ) • wph a i := by simp [dh, dph, pP, pH, m.p0, P0, H0, fun b => t1 a b, Pn, Hn, two_smul]
  have r7 (a b i) : m.ha i (wpp a b) = (2 : ℝ) • m.H fun j => t a b i j • m.Ω := by simp [dpp, hH, m.h0, H0, t2 i, Hn, two_smul]
  have r8 (a i j) : m.pa a (whh i j) = (2 : ℝ) • m.P fun b => t a b i j • m.Ω := by simp [dhh, pP, m.p0, P0, fun b => t1 a b, Pn, two_smul]
  have r9 (a b i) : m.pa b (wph a i) = m.H fun j => t a b i j • m.Ω := by simp [dph, pP, pH, m.p0, P0, H0]
  have ra (x : I → ℝ) (j) : m.ha j (m.H fun j => x j • m.Ω) = x j • m.Ω := by simp [hH, m.h0, H0]
  have rb (x : V → ℝ) (j) : m.pa j (m.P fun j => x j • m.Ω) = x j • m.Ω := by simp [pP, m.p0, P0]
  have eΨ (v) : m.B Ψ v = m.B m.Ω v + ∑ a, ∑ b, ∑ i, ∑ j, t a b i j * m.B m.Ω (m.ha j (m.ha i (m.pa b (m.pa a v)))) := by
    simp [hΨ, W, BP, BH]
  have n0 : m.B Ψ m.Ω = 1 := by simp [eΨ, m.one, m.p0]
  refine ⟨?_, ?_⟩
  --> ⊢ (m.B Ψ) Ψ = 1 + 4 * ∑ a, ∑ b, ∑ i, ∑ j, t a b i j * t a b i j
  · rw [eΨ, m.symm, n0]; simp only [r1, r3, r7, ra, map_smul, m.one, mul_sum, smul_eq_mul, add_right_inj]; q1; q1; q1; q1; /-> x✝⁷ : V;  x✝⁶ : x✝⁷ ∈ univ;  x✝⁵ : V;  x✝⁴ : x✝⁵ ∈ univ;  x✝³ : I;  x✝² : x✝³ ∈ univ;  x✝¹ : I;  x✝ : x✝¹ ∈ univ  ⊢ t x✝⁷ x✝⁵ x✝³ x✝¹ * (2 * (2 * (t x✝⁷ x✝⁵ x✝³ x✝¹ * 1))) = 4 * (t x✝⁷ x✝⁵ x✝³ x✝¹ * t x✝⁷ x✝⁵ x✝³ x✝¹) -/ ring
  have n1 (a c) : m.B (wp a) (wp c) = 2 * ∑ b, ∑ i, ∑ j, t a b i j * t c b i j := by
    rw [dp a]; simp only [BP, BH, r3, r7, ra, map_smul, m.one, mul_sum, smul_eq_mul, LinearMap.smul_apply]; q1; q1; q1; /-> x✝⁴ : x✝⁵ ∈ univ;  x✝³ : I;  x✝² : x✝³ ∈ univ;  x✝¹ : I;  x✝ : x✝¹ ∈ univ  ⊢ 2 * (t c x✝⁵ x✝³ x✝¹ * (t a x✝⁵ x✝³ x✝¹ * 1)) = 2 * (t a x✝⁵ x✝³ x✝¹ * t c x✝⁵ x✝³ x✝¹) -/ ring
  have n2 (i k) : m.B (wh i) (wh k) = 2 * ∑ a, ∑ b, ∑ j, t a b i j * t a b k j := by
    rw [dh i]; simp only [BP, BH, r6, r9, ra, map_smul, m.one, mul_sum, smul_eq_mul, LinearMap.smul_apply]; q1; q1; q1; /-> x✝⁵ : V;  x✝⁴ : x✝⁵ ∈ univ;  x✝³ : V;  x✝² : x✝³ ∈ univ;  x✝ : x✝¹ ∈ univ  ⊢ 2 * (t x✝⁵ x✝³ k x✝¹ * (t x✝⁵ x✝³ i x✝¹ * 1)) = 2 * (t x✝⁵ x✝³ i x✝¹ * t x✝⁵ x✝³ k x✝¹) -/ ring
  have n3 (a b c d) : m.B (wpp a b) (wpp c d) = 2 * ∑ i, ∑ j, t a b i j * t c d i j := by
    rw [dpp a]; simp only [BP, BH, r7, ra, map_smul, m.one, mul_sum, smul_eq_mul, LinearMap.smul_apply]; q1; q1; /-> x✝³ : I;  x✝² : x✝³ ∈ univ;  x✝¹ : I;  x✝ : x✝¹ ∈ univ  ⊢ 2 * (t c d x✝³ x✝¹ * (t a b x✝³ x✝¹ * 1)) = 2 * (t a b x✝³ x✝¹ * t c d x✝³ x✝¹) -/ ring
  have n4 (i j k l) : m.B (whh i j) (whh k l) = 2 * ∑ a, ∑ b, t a b i j * t a b k l := by
    rw [dhh i]; simp only [BP, BH, r8, rb, map_smul, m.one, mul_sum, smul_eq_mul, LinearMap.smul_apply]; q1; q1; /-> x✝³ : V;  x✝² : x✝³ ∈ univ;  x✝¹ : V;  x✝ : x✝¹ ∈ univ  ⊢ 2 * (t x✝³ x✝¹ k l * (t x✝³ x✝¹ i j * 1)) = 2 * (t x✝³ x✝¹ i j * t x✝³ x✝¹ k l) -/ ring
  have n5 (a i c k) : m.B (wph a i) (wph c k) = ∑ b, ∑ j, t a b i j * t c b k j := by
    rw [dph a]; simp only [BP, BH, r9, ra, map_smul, m.one, mul_sum, smul_eq_mul, LinearMap.smul_apply]; q1; q1; /-> x✝² : x✝³ ∈ univ;  x✝ : x✝¹ ∈ univ  ⊢ t c x✝³ k x✝¹ * (t a x✝³ i x✝¹ * 1) = t a x✝³ i x✝¹ * t c x✝³ k x✝¹ -/ ring
  have z1 (a i) : m.B Ψ (wph a i) = 0 := by rw [eΨ, dph]; /-> ⊢ (m.B m.Ω) (m.P fun b => m.H fun j => t a b i j • m.Ω) + ∑ a_1, ∑ b, ∑ i_1, ∑ j, t a_1 b i_1 j * (m.B m.Ω) ((m.ha j) ((m.ha i_1) ((m.pa b) ((m.pa a_1) (m.P fun b => m.H fun j => t a b i j • m.Ω))))) = 0 -/ simp [OP, pP, pH, m.p0, P0, H0]
  have z2 (a b c i) : m.B (wp a) (m.ha i (wpp b c)) = 0 := by simp [dp, BP, r7, pH, m.p0, H0]
  have hr (i u v) : m.B u (m.hc i v) = m.B (m.ha i u) v := by rw [m.symm, m.hadj, m.symm]
  have hcc (i j u v) : m.B (m.hc i u) (m.hc j v) = (if i = j then m.B u v else 0) - m.B (m.ha j u) (m.ha i v) := by
    rw [m.hadj, m.hh, map_sub, hr]; /-> ⊢ (m.B u) (if i = j then v else 0) - (m.B ((m.ha j) u)) ((m.ha i) v) = … -/ split_ifs <;> simp
  obtain ⟨Γ, hΓ⟩ : ∃ Γ : _ → _ → _ → _ → ℝ, ∀ p q r s, m.B (m.an q (m.an p Ψ)) (m.an s (m.an r Ψ)) = Γ p q r s := ⟨_, fun _ _ _ _ => rfl⟩
  --> Γ : I ⊕ V → I ⊕ V → I ⊕ V → I ⊕ V → ℝ
  --> hΓ : ∀ (p q r s : I ⊕ V), (m.B ((m.an q) ((m.an p) Ψ))) ((m.an s) ((m.an r) Ψ)) = Γ p q r s  ⊢ (long)
  have Γ3 (p q r s) : Γ p q r s = Γ r s p q := by simp only [← hΓ]; /-> ⊢ (m.B ((m.an q) ((m.an p) Ψ))) ((m.an s) ((m.an r) Ψ)) = (m.B ((m.an s) ((m.an r) Ψ))) ((m.an q) ((m.an p) Ψ)) -/ exact m.symm ..
  have Γ1 (i a r s) : Γ (.inl i) (.inr a) r s = -Γ (.inr a) (.inl i) r s := by simp [← hΓ, an, m.ph]
  have Γ2 (i a r s) : Γ r s (.inl i) (.inr a) = -Γ r s (.inr a) (.inl i) := by simp [← hΓ, an, m.ph]
  have y1 (a i b c) : Γ (.inr a) (.inl i) (.inr b) (.inr c) = 0 := by simp [← hΓ, an, r1, r3, m.hadj, z2]
  have y2 (j k a i) : Γ (.inl j) (.inl k) (.inr a) (.inl i) = 0 := by
    have z (l j : I) : m.B (wh i) (m.ha j (wph a l)) = 0 := by simp [dh, dph, BP, hP, ra, rb, m.p0]
    simp only [← hΓ, an, Sum.elim_inl, Sum.elim_inr, hcc, m.hh]; /-> ⊢ (if k = i then (m.B ((m.hc j) Ψ)) ((m.pa a) Ψ) else 0) - (m.B ((if i = j then Ψ else 0) - (m.hc j) ((m.ha i) Ψ))) ((m.ha k) ((m.pa a) Ψ)) = 0 -/ split_ifs <;> simp [m.hadj, r1, r2, r5, z1, z]
  have y3 (i j a b) : Γ (.inl i) (.inl j) (.inr a) (.inr b) = -4 * t a b i j := by
    simp [← hΓ, an, m.hadj, r1, r3, r7, ra, n0, t2 i a b j]; /-> ⊢ 2 * (2 * t a b i j) = 4 * t a b i j -/ ring
  have y4 (a b c d) : Γ (.inr a) (.inr b) (.inr c) (.inr d) = 4 * m.B (wpp a b) (wpp c d) := by simp [← hΓ, an, r1, r3]; /-> ⊢ 2 * (2 * (m.B (wpp a b)) (wpp c d)) = 4 * (m.B (wpp a b)) (wpp c d) -/ ring
  have y5 (a k c i) : Γ (.inr a) (.inl k) (.inr c) (.inl i) = (if k = i then 4 * m.B (wp a) (wp c) else 0) - 16 * m.B (wph a i) (wph c k) := by
    simp only [← hΓ, an, Sum.elim_inl, Sum.elim_inr, hcc]; /-> ⊢ (if k = i then (m.B ((m.pa a) Ψ)) ((m.pa c) Ψ) else 0) - (m.B ((m.ha i) ((m.pa a) Ψ))) ((m.ha k) ((m.pa c) Ψ)) = … -/ split_ifs <;> simp [r1, r5] <;> ring
  obtain ⟨Y, hY⟩ : ∃ Y : I → I → ℝ, ∀ k i, Y k i = (if k = i then m.B Ψ Ψ / 2 else 0) - 4 * m.B (wh i) (wh k) := ⟨_, fun _ _ => rfl⟩
  have y6 (k l i j) : Γ (.inl k) (.inl l) (.inl i) (.inl j) = (if l = j then Y k i else 0) + (if k = i then Y l j else 0) -
      (if l = i then Y k j else 0) - (if k = j then Y l i else 0) + 4 * m.B (whh i j) (whh k l) := by
    have s (i j) : whh j i = -whh i j := by simp only [dhh, fun a b => t2 i a b j, neg_smul, Pn]
    simp only [← hΓ, an, Sum.elim_inl, hcc, m.hh, map_sub, LinearMap.sub_apply, hY, eq_comm (a := j)]
    split_ifs <;> simp only [m.hadj, hr, r2, r4, map_smul, LinearMap.smul_apply, smul_eq_mul, s i j, s k l, map_neg, LinearMap.neg_apply, map_zero, LinearMap.zero_apply] <;> ring
  have x1 (i a) : m.B (m.hc i Ψ) (m.pa a Ψ) = 0 := by simp [m.hadj, r1, r5, z1]
  simp only [hΓ]
  --> ⊢ … + (∑ x, ∑ x_1, ∑ x_2, ∑ x_3, G x x_1 x_2 x_3 * Γ x x_1 x_2 x_3) / 4 = …
  simp only [Fintype.sum_sum_type, sum_add_distrib, an, Sum.elim_inl, Sum.elim_inr, Γ1, Γ2, y1, y2, (Γ3 ..).trans (y1 _ _ _ _), (Γ3 ..).trans (y2 _ _ _ _),
    y3, (Γ3 ..).trans (y3 _ _ _ _), x1, (m.symm ..).trans (x1 _ _), mul_zero, neg_zero, sum_const_zero, add_zero, zero_add,
    fun a i => G1 (.inr a) (.inl i), fun a i => G2 (.inr a) (.inl i), neg_neg, neg_mul_neg]
  have k1 : ∑ i, ∑ j, ∑ a, ∑ b, G (.inl i) (.inl j) (.inr a) (.inr b) * (-4 * t a b i j) =
      ∑ a, ∑ b, ∑ i, ∑ j, G (.inr a) (.inr b) (.inl i) (.inl j) * (-4 * t a b i j) := by q3; q3; q1; q1; /-> x✝⁷ : V;  x✝⁶ : x✝⁷ ∈ univ;  x✝⁵ : V;  x✝⁴ : x✝⁵ ∈ univ;  x✝³ : I;  x✝² : x✝³ ∈ univ;  x✝¹ : I;  x✝ : x✝¹ ∈ univ  ⊢ G (Sum.inl x✝³) (Sum.inl x✝¹) (Sum.inr x✝⁷) (Sum.inr x✝⁵) * (-4 * t x✝⁷ x✝⁵ x✝³ x✝¹) = G (Sum.inr x✝⁷) (Sum.inr x✝⁵) (Sum.inl x✝³) (Sum.inl x✝¹) * (-4 * t x✝⁷ x✝⁵ x✝³ x✝¹) -/ rw [G3]
  have k2 : ∑ a, ∑ b, ∑ c, ∑ d, G (.inr a) (.inr b) (.inr c) (.inr d) * Γ (.inr a) (.inr b) (.inr c) (.inr d) =
      ∑ a, ∑ b, ∑ i, ∑ j, 8 * t a b i j * ∑ c, ∑ d, t c d i j * G (.inr a) (.inr b) (.inr c) (.inr d) := by
    simp only [y4, n3, mul_sum]; q1; q1; q3; q3; q1; q1; /-> x✝¹¹ : V;  x✝¹⁰ : x✝¹¹ ∈ univ;  x✝⁹ : V;  x✝⁸ : x✝⁹ ∈ univ;  x✝⁷ : I;  x✝⁶ : x✝⁷ ∈ univ;  x✝⁵ : I;  x✝⁴ : x✝⁵ ∈ univ;  x✝³ : V;  x✝² : x✝³ ∈ univ;  x✝¹ : V;  x✝ : x✝¹ ∈ univ  ⊢ G (Sum.inr x✝¹¹) (Sum.inr x✝⁹) (Sum.inr x✝³) (Sum.inr x✝¹) * (4 * (2 * (t x✝¹¹ x✝⁹ x✝⁷ x✝⁵ * t x✝³ x✝¹ x✝⁷ x✝⁵))) = 8 * t x✝¹¹ x✝⁹ x✝⁷ x✝⁵ * (t x✝³ x✝¹ x✝⁷ x✝⁵ * G (Sum.inr x✝¹¹) (Sum.inr x✝⁹) (Sum.inr x✝³) (Sum.inr x✝¹)) -/ ring
  have k3 (F : V → V → ℝ) : ∑ a, ∑ c, F a c * (4 * m.B (wp a) (wp c)) = ∑ a, ∑ b, ∑ i, ∑ j, 8 * t a b i j * ∑ c, t c b i j * F a c := by
    simp only [n1, mul_sum]; q1; q2; q2; q2; q1; /-> x✝⁹ : V;  x✝⁸ : x✝⁹ ∈ univ;  x✝⁷ : V;  x✝⁶ : x✝⁷ ∈ univ;  x✝⁵ : I;  x✝⁴ : x✝⁵ ∈ univ;  x✝³ : I;  x✝² : x✝³ ∈ univ;  x✝¹ : V;  x✝ : x✝¹ ∈ univ  ⊢ F x✝⁹ x✝¹ * (4 * (2 * (t x✝⁹ x✝⁷ x✝⁵ x✝³ * t x✝¹ x✝⁷ x✝⁵ x✝³))) = 8 * t x✝⁹ x✝⁷ x✝⁵ x✝³ * (t x✝¹ x✝⁷ x✝⁵ x✝³ * F x✝⁹ x✝¹) -/ ring
  have k4 (F : I → I → ℝ) : ∑ k, ∑ i, F k i * (4 * m.B (wh i) (wh k)) = ∑ a, ∑ b, ∑ i, ∑ j, 8 * t a b i j * ∑ k, t a b k j * F k i := by
    simp only [n2, mul_sum]; q3; q3; q2; q2; q1; /-> x✝⁹ : V;  x✝⁸ : x✝⁹ ∈ univ;  x✝⁷ : V;  x✝⁶ : x✝⁷ ∈ univ;  x✝⁵ : I;  x✝⁴ : x✝⁵ ∈ univ;  x✝³ : I;  x✝² : x✝³ ∈ univ;  x✝¹ : I;  x✝ : x✝¹ ∈ univ  ⊢ F x✝¹ x✝⁵ * (4 * (2 * (t x✝⁹ x✝⁷ x✝⁵ x✝³ * t x✝⁹ x✝⁷ x✝¹ x✝³))) = 8 * t x✝⁹ x✝⁷ x✝⁵ x✝³ * (t x✝⁹ x✝⁷ x✝¹ x✝³ * F x✝¹ x✝⁵) -/ ring
  have k5 : ∑ a, ∑ k, ∑ c, ∑ i, G (.inr a) (.inl k) (.inr c) (.inl i) * Γ (.inr a) (.inl k) (.inr c) (.inl i) =
      ∑ a, ∑ c, (∑ k, G (.inr a) (.inl k) (.inr c) (.inl k)) * (4 * m.B (wp a) (wp c)) -
      ∑ a, ∑ b, ∑ i, ∑ j, 16 * t a b i j * ∑ k, ∑ c, t c b k j * G (.inr a) (.inl k) (.inr c) (.inl i) := by
    simp only [y5, mul_sub, sum_sub_distrib, mul_ite, mul_zero, sum_ite_eq, mem_univ, if_true, sum_mul]; congr 1
    --> ⊢ ∑ x, ∑ x_1, ∑ x_2, G (Sum.inr x) (Sum.inl x_1) (Sum.inr x_2) (Sum.inl x_1) * (4 * (m.B (wp x)) (wp x_2)) = ∑ x, ∑ x_1, ∑ i, G (Sum.inr x) (Sum.inl i) (Sum.inr x_1) (Sum.inl i) * (4 * (m.B (wp x)) (wp x_1))
    · q1; q2; /-> x✝³ : V;  x✝² : x✝³ ∈ univ;  x✝¹ : V;  x✝ : x✝¹ ∈ univ  ⊢ ∑ a, G (Sum.inr x✝³) (Sum.inl a) (Sum.inr x✝¹) (Sum.inl a) * (4 * (m.B (wp x✝³)) (wp x✝¹)) = ∑ i, G (Sum.inr x✝³) (Sum.inl i) (Sum.inr x✝¹) (Sum.inl i) * (4 * (m.B (wp x✝³)) (wp x✝¹)) -/ rfl
    --> ⊢ ∑ x, ∑ x_1, ∑ x_2, ∑ x_3, G (Sum.inr x) (Sum.inl x_1) (Sum.inr x_2) (Sum.inl x_3) * (16 * (m.B (wph x x_3)) (wph x_2 x_1)) = …
    · simp only [n5, mul_sum]; q1; q4; q3; q3; q1; q1; /-> x✝¹¹ : V;  x✝¹⁰ : x✝¹¹ ∈ univ;  x✝⁹ : V;  x✝⁸ : x✝⁹ ∈ univ;  x✝⁷ : I;  x✝⁶ : x✝⁷ ∈ univ;  x✝⁵ : I;  x✝⁴ : x✝⁵ ∈ univ;  x✝³ : I;  x✝² : x✝³ ∈ univ;  x✝¹ : V;  x✝ : x✝¹ ∈ univ  ⊢ G (Sum.inr x✝¹¹) (Sum.inl x✝³) (Sum.inr x✝¹) (Sum.inl x✝⁷) * (16 * (t x✝¹¹ x✝⁹ x✝⁷ x✝⁵ * t x✝¹ x✝⁹ x✝³ x✝⁵)) = 16 * t x✝¹¹ x✝⁹ x✝⁷ x✝⁵ * (t x✝¹ x✝⁹ x✝³ x✝⁵ * G (Sum.inr x✝¹¹) (Sum.inl x✝³) (Sum.inr x✝¹) (Sum.inl x✝⁷)) -/ ring
  have k6 : ∑ k, ∑ l, ∑ i, ∑ j, G (.inl k) (.inl l) (.inl i) (.inl j) * Γ (.inl k) (.inl l) (.inl i) (.inl j) =
      4 * ∑ k, ∑ i, (∑ l, G (.inl k) (.inl l) (.inl i) (.inl l)) * Y k i +
      ∑ a, ∑ b, ∑ i, ∑ j, 8 * t a b i j * ∑ k, ∑ l, t a b k l * G (.inl k) (.inl l) (.inl i) (.inl j) := by
    simp only [y6, mul_add, mul_sub, sum_add_distrib, sum_sub_distrib, mul_ite, mul_zero, sum_ite_irrel, sum_const_zero, sum_ite_eq, mem_univ, if_true, sum_mul]; congr 1
    · have f {a b c d x : ℝ} (h1 : a = x) (h2 : b = x) (h3 : -c = x) (h4 : -d = x) : a + b - c - d = 4 * x := by linarith
      apply f
      --> ⊢ ∑ x, ∑ x_1, ∑ x_2, G (Sum.inl x) (Sum.inl x_1) (Sum.inl x_2) (Sum.inl x_1) * Y x x_2 = ∑ x, ∑ x_1, ∑ i, G (Sum.inl x) (Sum.inl i) (Sum.inl x_1) (Sum.inl i) * Y x x_1
      · q1; q2; /-> x✝³ : I;  x✝² : x✝³ ∈ univ;  x✝¹ : I;  x✝ : x✝¹ ∈ univ  ⊢ ∑ a, G (Sum.inl x✝³) (Sum.inl a) (Sum.inl x✝¹) (Sum.inl a) * Y x✝³ x✝¹ = ∑ i, G (Sum.inl x✝³) (Sum.inl i) (Sum.inl x✝¹) (Sum.inl i) * Y x✝³ x✝¹ -/ rfl
      --> ⊢ ∑ x, ∑ x_1, ∑ x_2, G (Sum.inl x) (Sum.inl x_1) (Sum.inl x) (Sum.inl x_2) * Y x_1 x_2 = ∑ x, ∑ x_1, ∑ i, G (Sum.inl x) (Sum.inl i) (Sum.inl x_1) (Sum.inl i) * Y x x_1
      · q2; q2; q1; /-> x✝⁵ : I;  x✝⁴ : x✝⁵ ∈ univ;  x✝³ : I;  x✝² : x✝³ ∈ univ;  x✝¹ : I;  x✝ : x✝¹ ∈ univ  ⊢ G (Sum.inl x✝¹) (Sum.inl x✝⁵) (Sum.inl x✝¹) (Sum.inl x✝³) * Y x✝⁵ x✝³ = G (Sum.inl x✝⁵) (Sum.inl x✝¹) (Sum.inl x✝³) (Sum.inl x✝¹) * Y x✝⁵ x✝³ -/ rw [G1, G2, neg_neg]
      --> ⊢ -∑ x, ∑ x_1, ∑ x_2, G (Sum.inl x) (Sum.inl x_1) (Sum.inl x_1) (Sum.inl x_2) * Y x x_2 = ∑ x, ∑ x_1, ∑ i, G (Sum.inl x) (Sum.inl i) (Sum.inl x_1) (Sum.inl i) * Y x x_1
      · simp only [← sum_neg_distrib]; q1; q2; q1; rw [G2]; /-> x✝⁵ : I;  x✝⁴ : x✝⁵ ∈ univ;  x✝³ : I;  x✝² : x✝³ ∈ univ;  x✝¹ : I;  x✝ : x✝¹ ∈ univ  ⊢ -(-G (Sum.inl x✝⁵) (Sum.inl x✝¹) (Sum.inl x✝³) (Sum.inl x✝¹) * Y x✝⁵ x✝³) = G (Sum.inl x✝⁵) (Sum.inl x✝¹) (Sum.inl x✝³) (Sum.inl x✝¹) * Y x✝⁵ x✝³ -/ ring
      --> ⊢ -∑ x, ∑ x_1, ∑ x_2, G (Sum.inl x) (Sum.inl x_1) (Sum.inl x_2) (Sum.inl x) * Y x_1 x_2 = ∑ x, ∑ x_1, ∑ i, G (Sum.inl x) (Sum.inl i) (Sum.inl x_1) (Sum.inl i) * Y x x_1
      · simp only [← sum_neg_distrib]; q2; q2; q1; rw [G1]; ring
    --> ⊢ ∑ x, ∑ x_1, ∑ x_2, ∑ x_3, G (Sum.inl x) (Sum.inl x_1) (Sum.inl x_2) (Sum.inl x_3) * (4 * (m.B (whh x_2 x_3)) (whh x x_1)) = …
    · simp only [n4, mul_sum]; q5; q5; q3; q3; q1; q1; /-> x✝¹¹ : V;  x✝¹⁰ : x✝¹¹ ∈ univ;  x✝⁹ : V;  x✝⁸ : x✝⁹ ∈ univ;  x✝⁷ : I;  x✝⁶ : x✝⁷ ∈ univ;  x✝⁵ : I;  x✝⁴ : x✝⁵ ∈ univ;  x✝³ : I;  x✝² : x✝³ ∈ univ;  x✝¹ : I;  x✝ : x✝¹ ∈ univ  ⊢ G (Sum.inl x✝³) (Sum.inl x✝¹) (Sum.inl x✝⁷) (Sum.inl x✝⁵) * (4 * (2 * (t x✝¹¹ x✝⁹ x✝⁷ x✝⁵ * t x✝¹¹ x✝⁹ x✝³ x✝¹))) = 8 * t x✝¹¹ x✝⁹ x✝⁷ x✝⁵ * (t x✝¹¹ x✝⁹ x✝³ x✝¹ * G (Sum.inl x✝³) (Sum.inl x✝¹) (Sum.inl x✝⁷) (Sum.inl x✝⁵)) -/ ring
  have k7 (a c) : m.B (m.pa a Ψ) (m.pa c Ψ) = 4 * m.B (wp a) (wp c) := by simp [r1]; /-> ⊢ 2 * (2 * (m.B (wp a)) (wp c)) = 4 * (m.B (wp a)) (wp c) -/ ring
  have k8 (a c) : m.B (m.ha a Ψ) (m.ha c Ψ) = 4 * m.B (wh a) (wh c) := by simp [r2]; /-> ⊢ 2 * (2 * (m.B (wh a)) (wh c)) = 4 * (m.B (wh a)) (wh c) -/ ring
  have k9 (F : I → I → ℝ) (x : ℝ) : ∑ k, ∑ i, F k i * ((if k = i then x else 0) - 4 * m.B (wh i) (wh k)) =
      (∑ k, F k k) * x - ∑ k, ∑ i, F k i * (4 * m.B (wh i) (wh k)) := by simp [mul_sub, sum_mul]
  have o1 : ∑ k, ∑ a, ∑ c, ∑ i, G (.inr a) (.inl k) (.inr c) (.inl i) * Γ (.inr a) (.inl k) (.inr c) (.inl i) = ∑ a, ∑ k, ∑ c, ∑ i, G (.inr a) (.inl k) (.inr c) (.inl i) * Γ (.inr a) (.inl k) (.inr c) (.inl i) := pull2
  have o2 : ∑ k, ∑ a, ∑ i, ∑ c, G (.inr a) (.inl k) (.inr c) (.inl i) * Γ (.inr a) (.inl k) (.inr c) (.inl i) = ∑ a, ∑ k, ∑ c, ∑ i, G (.inr a) (.inl k) (.inr c) (.inl i) * Γ (.inr a) (.inl k) (.inr c) (.inl i) := by q2; q1; q2; /-> x✝⁵ : V;  x✝⁴ : x✝⁵ ∈ univ;  x✝³ : I;  x✝² : x✝³ ∈ univ;  x✝¹ : V;  x✝ : x✝¹ ∈ univ  ⊢ ∑ a, G (Sum.inr x✝⁵) (Sum.inl x✝³) (Sum.inr x✝¹) (Sum.inl a) * Γ (Sum.inr x✝⁵) (Sum.inl x✝³) (Sum.inr x✝¹) (Sum.inl a) = ∑ i, G (Sum.inr x✝⁵) (Sum.inl x✝³) (Sum.inr x✝¹) (Sum.inl i) * Γ (Sum.inr x✝⁵) (Sum.inl x✝³) (Sum.inr x✝¹) (Sum.inl i) -/ rfl
  have o3 : ∑ a, ∑ k, ∑ i, ∑ c, G (.inr a) (.inl k) (.inr c) (.inl i) * Γ (.inr a) (.inl k) (.inr c) (.inl i) = ∑ a, ∑ k, ∑ c, ∑ i, G (.inr a) (.inl k) (.inr c) (.inl i) * Γ (.inr a) (.inl k) (.inr c) (.inl i) := by q1; q1; q2; rfl
  rw [o1, o2, o3, k1, k2, k5, k6]; simp only [hcc, k7, k8, hY]; rw [k9, k9, k3, k3, k4, k4]
  have fin {f1 f2 f3 f4 f5 f6 f7 f8 g : V → V → I → I → ℝ} (e : ∀ a b i j, g a b i j = f2 a b i j - f1 a b i j - f3 a b i j + f4 a b i j / 4 + f5 a b i j / 2 +
      f6 a b i j - f7 a b i j + f8 a b i j / 4) : ∑ a, ∑ b, ∑ i, ∑ j, g a b i j = (∑ a, ∑ b, ∑ i, ∑ j, f2 a b i j) - (∑ a, ∑ b, ∑ i, ∑ j, f1 a b i j) -
      (∑ a, ∑ b, ∑ i, ∑ j, f3 a b i j) + (∑ a, ∑ b, ∑ i, ∑ j, f4 a b i j) / 4 + (∑ a, ∑ b, ∑ i, ∑ j, f5 a b i j) / 2 +
      (∑ a, ∑ b, ∑ i, ∑ j, f6 a b i j) - (∑ a, ∑ b, ∑ i, ∑ j, f7 a b i j) + (∑ a, ∑ b, ∑ i, ∑ j, f8 a b i j) / 4 := by
    simp only [e, sum_add_distrib, sum_sub_distrib, sum_div]
  refine Eq.trans ?_ (congrArg _ (fin (f1 := fun a b i j => 8 * t a b i j * ∑ k, t a b k j * h (.inl k) (.inl i))
    (f2 := fun a b i j => 8 * t a b i j * ∑ c, t c b i j * h (.inr a) (.inr c))
    (f3 := fun a b i j => 8 * t a b i j * ∑ k, t a b k j * ∑ l, G (.inl k) (.inl l) (.inl i) (.inl l))
    (f4 := fun a b i j => 8 * t a b i j * ∑ k, ∑ l, t a b k l * G (.inl k) (.inl l) (.inl i) (.inl j))
    (f5 := fun a b i j => G (.inr a) (.inr b) (.inl i) (.inl j) * (-4 * t a b i j))
    (f6 := fun a b i j => 8 * t a b i j * ∑ c, t c b i j * ∑ k, G (.inr a) (.inl k) (.inr c) (.inl k))
    (f7 := fun a b i j => 16 * t a b i j * ∑ k, ∑ c, t c b k j * G (.inr a) (.inl k) (.inr c) (.inl i))
    (f8 := fun a b i j => 8 * t a b i j * ∑ c, ∑ d, t c d i j * G (.inr a) (.inr b) (.inr c) (.inr d)) fun a b i j => ?_).symm)
  · ring
  --> a b : V;  i j : I  ⊢ (long)
  · simp only [mul_add, sum_add_distrib]; ring
end PH

open CI in
def ciPH (v : ℕ) : PH (Fin 19) (Fin v) Vec where
  B := dot (19 + v)
  Ω := basis (range 19)
  pa a := ann (19 + a)
  pc a := cre (19 + a)
  ha i := cre i
  hc i := ann i
  symm := dot_comm
  one := by rw [dot_basis (range_mono (by omega))]; /-> ⊢ basis (range 19) (range 19) = 1 -/ simp [basis]
  padj a := dot_cre (by omega)
  hadj i u w := by rw [dot_comm, ← dot_cre (by omega), dot_comm]
  p0 a := by rw [ann_basis, if_neg (by rw [mem_range]; /-> ⊢ ¬19 + ↑a < 19 -/ omega)]
  h0 i := by rw [cre_basis, if_pos (mem_range.2 i.2)]
  pp a b u := by rw [ann_cre]; /-> ⊢ (if 19 + ↑a = 19 + ↑b then u else 0) - (cre (19 + ↑b)) ((ann (19 + ↑a)) u) = (if a = b then u else 0) - (cre (19 + ↑b)) ((ann (19 + ↑a)) u) -/ simp [Fin.ext_iff]
  hh i j u := by rw [ann_cre]; /-> ⊢ (cre ↑i) ((ann ↑j) u) = (if i = j then u else 0) - ((if ↑j = ↑i then u else 0) - (cre ↑i) ((ann ↑j) u)) -/ simp [Fin.ext_iff, eq_comm]
  ph a i u := ann_ann ..
  hp i a u := cre_cre ..
  aa a b u := ann_ann ..
  cc i j u := ann_ann ..

def so1 (h : ℕ → ℕ → ℝ) (p q : ℕ) : ℝ := if p % 2 = q % 2 then h (p / 2) (q / 2) else 0
def so2 (g : ℕ → ℕ → ℕ → ℕ → ℝ) (p q r s : ℕ) : ℝ :=
  (if p % 2 = r % 2 ∧ q % 2 = s % 2 then g (p / 2) (r / 2) (q / 2) (s / 2) else 0) -
  (if p % 2 = s % 2 ∧ q % 2 = r % 2 then g (p / 2) (s / 2) (q / 2) (r / 2) else 0)

open CI in
theorem cid (L) {M v : ℕ} (hv : 19 + v = 2 * M) {φ : ℕ → Fn} (hφ : Orth M φ) (t : ℕ → ℕ → ℕ → ℕ → ℝ)
    (ht : ∀ a < v, ∀ b < v, ∀ i < 19, ∀ j < 19, t b a i j = -t a b i j ∧ t a b j i = -t a b i j ∧
      ((19 + a) % 2 + (19 + b) % 2 = i % 2 + j % 2 ∨ t a b i j = 0)) (h : ℕ → ℕ → ℝ) (G : ℕ → ℕ → ℕ → ℕ → ℝ)
    (hh : ∀ p q, p < 19 + v → q < 19 + v → so1 (fun p q => form₁ (St.vn L) (φ p).f (φ q).f) p q = h p q)
    (hG : ∀ p q r s, p < 19 + v → q < 19 + v → r < 19 + v → s < 19 + v →
      so2 (fun p q r s => inter CK (ml (φ p) (φ q)) (ml (φ r) (φ s))) p q r s = G p q r s) :
    (molecule 19 10 L).groundEnergy ≤ nuclearRepulsion L + (∑ i ∈ range 19, h i i + (∑ i ∈ range 19, ∑ j ∈ range 19, G i j i j) / 2) +
      (∑ a ∈ range v, ∑ b ∈ range v, ∑ i ∈ range 19, ∑ j ∈ range 19, t a b i j *
      (8 * ∑ c ∈ range v, t c b i j * (h (19 + a) (19 + c) + ∑ k ∈ range 19, G (19 + a) k (19 + c) k) -
       8 * ∑ k ∈ range 19, t a b k j * (h k i + ∑ l ∈ range 19, G k l i l) +
       2 * ∑ c ∈ range v, ∑ d ∈ range v, t c d i j * G (19 + a) (19 + b) (19 + c) (19 + d) + 2 * ∑ k ∈ range 19, ∑ l ∈ range 19, t a b k l * G k l i j -
       16 * ∑ k ∈ range 19, ∑ c ∈ range v, t c b k j * G (19 + a) k (19 + c) i - 2 * G (19 + a) (19 + b) i j)) /
      (1 + 4 * ∑ a ∈ range v, ∑ b ∈ range v, ∑ i ∈ range 19, ∑ j ∈ range 19, t a b i j * t a b i j) := by
  let m := ciPH v
  let ix : Fin 19 ⊕ Fin v → ℕ := Sum.elim (↑) fun a => 19 + a
  have lt (p) : ix p < 19 + v := by rcases p with p | p <;> simp [ix]; /-> p : Fin 19  ⊢ ↑p < 19 + v -/ omega
  let g (p q r s : ℕ) : ℝ := inter CK (ml (φ p) (φ q)) (ml (φ r) (φ s))
  have eG (p q r s) : G (ix p) (ix q) (ix r) (ix s) = so2 g (ix p) (ix q) (ix r) (ix s) := (hG _ _ _ _ (lt _) (lt _) (lt _) (lt _)).symm
  have g1 (p q r s) : g p q r s = g r s p q := inter_comm ..
  have g2 (p q r s) : g p q r s = g q p s r := by simp only [g, ml_comm]
  obtain ⟨Ψ, hΨ⟩ : ∃ Ψ, Ψ = m.Ω + m.W fun a b i j => t a b i j := ⟨_, rfl⟩
  obtain ⟨hN, hE⟩ := m.energy _ (fun a b i j => (ht a a.2 b b.2 i i.2 j j.2).1) (fun i a b j => (ht a a.2 b b.2 i i.2 j j.2).2.1)
    (fun p q => h (ix p) (ix q)) (fun p q r s => G (ix p) (ix q) (ix r) (ix s))
    (fun p q r s => by simp only [eG, so2, g1 (ix q / 2), and_comm (a := ix q % 2 = _)]; ring) (fun r s p q => by simp only [eG, so2]; /-> r s p q : Fin 19 ⊕ Fin v  ⊢ (long) -/ ring)
    (fun p q r s => by
      --> p q r s : Fin 19 ⊕ Fin v  ⊢ G (ix p) (ix q) (ix r) (ix s) = G (ix r) (ix s) (ix p) (ix q)
      simp only [eG, so2, g2 (ix r / 2), g1 (ix q / 2), eq_comm (a := ix r % 2), eq_comm (a := ix s % 2), and_comm (a := ix q % 2 = _)]) Ψ hΨ
  --> hN : (m.B Ψ) Ψ = 1 + 4 * ∑ a, ∑ b, ∑ i, ∑ j, t ↑a ↑b ↑i ↑j * t ↑a ↑b ↑i ↑j
  have mem : Ψ ∈ sector (19 + v) (· % 2) 10 9 := by
    have o : basis (range 19) ∈ sector (19 + v) (· % 2) 10 9 := basis_mem ⟨range_mono (by omega), by decide, by decide, by decide⟩
    rw [hΨ]; refine add_mem o ?_; simp only [PH.W, PH.P, PH.H, map_sum, map_smul]
    --> ⊢ ∑ x, ∑ x_1, ∑ x_2, ∑ x_3, t ↑x ↑x_1 ↑x_2 ↑x_3 • (m.pc x) ((m.pc x_1) ((m.hc x_2) ((m.hc x_3) m.Ω))) ∈ …
    refine sum_mem fun a _ => sum_mem fun b _ => sum_mem fun i _ => sum_mem fun j _ => ?_
    --> a : Fin v;  x✝³ : a ∈ univ;  b : Fin v;  x✝² : b ∈ univ;  i : Fin 19;  x✝¹ : i ∈ univ;  j : Fin 19
    --> x✝ : j ∈ univ
    --> ⊢ t ↑a ↑b ↑i ↑j • (m.pc a) ((m.pc b) ((m.hc i) ((m.hc j) m.Ω))) ∈ sector (19 + v) (fun x => x % 2) 10 9
    rcases (ht a a.2 b b.2 i i.2 j j.2).2.2 with k | k
    swap; /-> k : t ↑a ↑b ↑i ↑j = 0 -/ simp [k]
    --> k : (19 + ↑a) % 2 + (19 + ↑b) % 2 = ↑i % 2 + ↑j % 2
    refine Submodule.smul_mem _ _ ?_
    --> ⊢ (m.pc a) ((m.pc b) ((m.hc i) ((m.hc j) m.Ω))) ∈ sector (19 + v) (fun x => x % 2) 10 9
    have f (i j : ℕ) (hi : i < 19) (h1 : (19 + a.1) % 2 = i % 2) (h2 : (19 + b.1) % 2 = j % 2) :
        cre (19 + a) (cre (19 + b) (ann i (ann j (basis (range 19))))) ∈ sector (19 + v) (· % 2) 10 9 := by
      have := excite_mem (p := 19 + a) (q := i) (excite_mem (p := 19 + b) (q := j) o (by omega) h2) (by omega) h1
      --> this : (cre (19 + ↑a)) ((ann i) ((cre (19 + ↑b)) ((ann j) (basis (range 19))))) ∈ sector (19 + v) (fun x => x % 2) 10 9
      rwa [ann_cre, if_neg (by omega), zero_sub, map_neg, neg_mem_iff] at this
    show cre (19 + a) (cre (19 + b) (ann i (ann j (basis (range 19))))) ∈ _
    --> ⊢ (cre (19 + ↑a)) ((cre (19 + ↑b)) ((ann ↑i) ((ann ↑j) (basis (range 19))))) ∈ …
    by_cases z : (19 + a.1) % 2 = i.1 % 2
    --> z : (19 + ↑a) % 2 = ↑i % 2
    · exact f i j i.2 z (by omega)
    --> z : ¬(19 + ↑a) % 2 = ↑i % 2
    · rw [ann_ann, map_neg, map_neg]; /-> ⊢ -(cre (19 + ↑a)) ((cre (19 + ↑b)) ((ann ↑j) ((ann ↑i) (basis (range 19))))) ∈ … -/ exact neg_mem (f j i j.2 (by omega) (by omega))
  have so : CI.SpinOrbitals (19 + v) (· % 2) fun p => (φ (p / 2)).f := hv ▸ CI.SpinOrbitals.interleave (φ := fun _ p => (φ p).f)
    fun _ _ => ⟨fun _ _ => Fn.trial _, fun p hp q hq => (hφ p hp q hq).trans (by simp [Numerics.dl])⟩
  have n1 := overlap_wave so (rfl : 10 + 9 = 19) mem mem
  --> n1 : ∫ (x : Config (10 + 9)), wave (10 + 9) 10 (19 + v) (fun x => x % 2) (fun p => (φ (p / 2)).f) Ψ x * wave (10 + 9) 10 (19 + v) (fun x => x % 2) (fun p => (φ (p / 2)).f) Ψ x = ((dot (19 + v)) Ψ) Ψ
  have e1 := element_wave (elements_molecule 19 10 L) so (rfl : 10 + 9 = 19) mem mem
  have pos : 0 < m.B Ψ Ψ := by rw [hN]; simp only [← sq]; /-> ⊢ 0 < 1 + 4 * ∑ x, ∑ x_1, ∑ x_2, ∑ x_3, t ↑x ↑x_1 ↑x_2 ↑x_3 ^ 2 -/ positivity
  simp only [← sq] at n1
  --> n1 : ∫ (x : Config (10 + 9)), … ^ 2 = ((dot (19 + v)) Ψ) Ψ
  refine (regular_molecule 19 10 L).groundEnergy_le (φ := wave 19 10 (19 + v) (· % 2) (fun p => (φ (p / 2)).f) Ψ)
    ((smoothable_pauli 10).admits (trial_wave so) pauli_wave) (n1 ▸ pos) (le_of_eq ?_)
  --> ⊢ (molecule 19 10 L).energy (wave 19 10 (19 + v) (fun x => x % 2) (fun p => (φ (p / 2)).f) Ψ) = (… + …) * ∫ (x : Config 19), wave 19 10 (19 + v) (fun x => x % 2) (fun p => (φ (p / 2)).f) Ψ x ^ 2
  rw [← form_self, e1, n1]; simp only [sum_range]; rw [← hN]
  have sx (F : ℕ → ℝ) : ∑ p ∈ range (19 + v), F p = ∑ p, F (ix p) := by
    rw [sum_range_add, Fintype.sum_sum_type, sum_range, sum_range]; /-> ⊢ ∑ i, F ↑i + ∑ i, F (19 + ↑i) = ∑ a₁, F (ix (Sum.inl a₁)) + ∑ a₂, F (ix (Sum.inr a₂)) -/ rfl
  have ax (p) : ann (ix p) = m.an p := by rcases p with p | p <;> rfl
  show _ = _ * m.B Ψ Ψ
  rw [add_mul, add_mul, div_mul_cancel₀ _ pos.ne', add_assoc]
  refine Eq.trans ?_ (congrArg _ hE)
  rw [element, add_assoc]; refine congrArg _ (congrArg₂ _ ?_ ?_)
  --> ⊢ ∑ p ∈ range (19 + v), ∑ q ∈ range (19 + v), (if p % 2 = q % 2 then form₁ (fun y => -(List.map (fun n => n.1 / ‖y - n.2‖) L).sum) (φ (p / 2)).f (φ (q / 2)).f else 0) * ((dot (19 + v)) ((ann p) Ψ)) ((ann q) Ψ) = ∑ p, ∑ q, h (ix p) (ix q) * (m.B ((m.an p) Ψ)) ((m.an q) Ψ)
  · simp only [sx, ax]; q1; q1; rw [← hh _ _ (lt _) (lt _)]; /-> x✝³ : Fin 19 ⊕ Fin v;  x✝² : x✝³ ∈ univ;  x✝¹ : Fin 19 ⊕ Fin v;  x✝ : x✝¹ ∈ univ  ⊢ (if ix x✝³ % 2 = ix x✝¹ % 2 then form₁ … (φ (ix x✝³ / 2)).f (φ (ix x✝¹ / 2)).f else 0) * ((dot (19 + v)) ((m.an x✝³) Ψ)) ((m.an x✝¹) Ψ) = so1 (fun p q => form₁ (St.vn L) (φ p).f (φ q).f) (ix x✝³) (ix x✝¹) * (m.B ((m.an x✝³) Ψ)) ((m.an x✝¹) Ψ) -/ rfl
  · have gg (p q r s) : ∫ y, ∫ z, ((φ p).f * (φ q).f) y * ((φ r).f * (φ s).f) z / ‖y - z‖ = g p q r s := by
      simp only [g, inter_def, CK, mul_one_div, ml_f, Pi.mul_apply]
    simp only [gg, sx, eG, so2, sub_mul, sum_sub_distrib, ← ax]
    have f {x a b : ℝ} (h1 : x = a) (h2 : x = -b) : x / 2 = (a - b) / 4 := by linarith
    apply f
    · q1; q2; rfl
    · simp only [← sum_neg_distrib]; q1; q2; q2; q1; rw [← mul_neg, ← map_neg, ← ann_ann]; rfl
end S
end
end

-- Module UA_Up
def UA_Up.Facts : Prop :=
  ((((19 : ℕ) + Numerics.«UA_v») = ((2 : ℕ) * (Numerics.«UA_M»))) ∧ (∀ «a» : ℕ, «a» < Numerics.«UA_v» → (∀ «b» : ℕ, «b» < Numerics.«UA_v» → (∀ «i» : ℕ, «i» < (19 : ℕ) → (∀ «j» : ℕ, «j» < (19 : ℕ) → (((Numerics.«UA_t» «b» «a» «i» «j») = (-(Numerics.«UA_t» «a» «b» «i» «j»))) ∧ (((Numerics.«UA_t» «a» «b» «j» «i») = (-(Numerics.«UA_t» «a» «b» «i» «j»))) ∧ ((((((19 : ℕ) + «a») % (2 : ℕ)) + (((19 : ℕ) + «b») % (2 : ℕ))) = ((«i» % (2 : ℕ)) + («j» % (2 : ℕ)))) ∨ ((Numerics.«UA_t» «a» «b» «i» «j») = (0 : ℝ)))))))))) ∧
  ((Numerics.«UA_upp») < (0 : ℝ)) ∧
  True
section
noncomputable section
namespace S.UA_
open QM Finset Numerics

def VN : Fn →ₗ[ℝ] ℝ where
  toFun f := ∫ x, St.vn geometryA x * f.f x
  map_add' f g := by
    --> ⊢ ∫ (x : Space), St.vn geometryA x * (f + g).f x = (∫ (x : Space), St.vn geometryA x * f.f x) + ∫ (x : Space), St.vn geometryA x * g.f x
    simp only [Fn.add_f, mul_add]
    --> ⊢ ∫ (x : Space), St.vn geometryA x * f.f x + St.vn geometryA x * g.f x = …
    exact integral_add ((St.vn_weight _).mul_rapid f.rapid).integrable ((St.vn_weight _).mul_rapid g.rapid).integrable
  map_smul' c f := by simp only [Fn.smul_f, mul_left_comm _ c, integral_const_mul]; /-> ⊢ c * ∫ (a : Space), St.vn geometryA a * f.f a = (RingHom.id ℝ) c • ∫ (x : Space), St.vn geometryA x * f.f x -/ rfl
theorem VN_def (f : Fn) : VN f = ∫ x, St.vn geometryA x * f.f x := rfl

theorem VN_gs {p : ℝ} (hp : 0 < p) (x y z) : VN (gs p x y z) =
    p32 (cpi / p) * -∑ a ∈ range 5, UA_NZ a * cm (1 / p) (dd x y z (UA_NX a 0) (UA_NX a 1) 0) := by
  have k (a) : UA_NX a 2 = 0 := by simp [UA_NX]
  trans -∑ a ∈ range 5, UA_NZ a * ∫ r, 1 / ‖r - !₂[UA_NX a 0, UA_NX a 1, 0]‖ * (gs p x y z).f r
  --> ⊢ VN (gs p x y z) = -∑ a ∈ range 5, UA_NZ a * ∫ (r : WithLp 2 (Fin 3 → ℝ)), 1 / ‖r - !₂[UA_NX a 0, UA_NX a 1, 0]‖ * (gs p x y z).f r
  · simp only [← integral_const_mul]; rw [← integral_finsetSum _ fun _ _ => by fun_prop, ← integral_neg, VN_def]
    --> ⊢ ∫ (x_1 : Space), St.vn geometryA x_1 * (gs p x y z).f x_1 = ∫ (a : WithLp 2 (Fin 3 → ℝ)), -∑ i ∈ range 5, UA_NZ i * (1 / ‖a - !₂[UA_NX i 0, UA_NX i 1, 0]‖ * (gs p x y z).f a)
    congr 1; ext x; rw [St.vn, geo, sum_nucleiOf, neg_mul, sum_mul]; congr 1; p1; simp only [k]; /-> x : Space;  x✝¹ : ℕ;  x✝ : x✝¹ < 5  ⊢ UA_NZ x✝¹ / ‖x - !₂[UA_NX x✝¹ 0, UA_NX x✝¹ 1, 0]‖ * (gs p x✝² y z).f x = UA_NZ x✝¹ * (1 / ‖x - !₂[UA_NX x✝¹ 0, UA_NX x✝¹ 1, 0]‖ * (gs p x✝² y z).f x) -/ ring
  --> ⊢ -∑ a ∈ range 5, UA_NZ a * ∫ (r : WithLp 2 (Fin 3 → ℝ)), 1 / ‖r - !₂[UA_NX a 0, UA_NX a 1, 0]‖ * (gs p x y z).f r = …
  rw [mul_neg, mul_sum, neg_inj]; refine sc fun a _ => ?_
  --> a : ℕ;  x✝ : a < 5  ⊢ … = p32 (cpi / p) * (UA_NZ a * …)
  rw [mul_left_comm, cpi, p32_eq (by positivity), dd_eq, ← mean_CK p hp, gs_f hp, ← integral_add_right_eq_self _ !₂[UA_NX a 0, UA_NX a 1, 0]]
  --> ⊢ UA_NZ a * ∫ (x_1 : WithLp 2 (Fin 3 → ℝ)), 1 / ‖x_1 + !₂[UA_NX a 0, UA_NX a 1, 0] - !₂[UA_NX a 0, UA_NX a 1, 0]‖ * (fun r => Real.exp (-p * ‖r - !₂[x, y, z]‖ ^ 2)) (x_1 + !₂[UA_NX a 0, UA_NX a 1, 0]) ∂volume = UA_NZ a * ∫ (x_1 : Space), CK.k ‖x_1‖ * Real.exp (-p * ‖x_1 - (!₂[x, y, z] - !₂[UA_NX a 0, UA_NX a 1, 0])‖ ^ 2)
  simp only [add_sub_cancel_right, sub_sub_eq_add_sub, CK]

theorem h1_eq (p q) : form₁ (St.vn geometryA) (φ p).f (φ q).f = UA_h1 p q := by
  trans (kin + ml.compr₂ VN) (φ p) (φ q)
  --> ⊢ form₁ (St.vn geometryA) (φ p).f (φ q).f = ((kin + ml.compr₂ VN) (φ p)) (φ q)
  · simp only [LinearMap.add_apply, LinearMap.compr₂_apply, kin_def, VN_def]
    --> ⊢ … = form₁ (fun x => 0) (φ p).f (φ q).f + ∫ (x : Space), St.vn geometryA x * ((ml (φ p)) (φ q)).f x
    rw [form₁_eq (St.vn_weight _) (Fn.trial _) (Fn.trial _), form₁_eq (by fun_prop) (Fn.trial _) (Fn.trial _)]; /-> ⊢ ∑ k, (∫ (x : Space), pd (unit k) (φ p).f x * pd (unit k) (φ q).f x) / 2 + ∫ (x : Space), St.vn geometryA x * ((φ p).f x * (φ q).f x) = (∑ k, (∫ (x : Space), pd (unit k) (φ p).f x * pd (unit k) (φ q).f x) / 2 + ∫ (x : Space), 0 * ((φ p).f x * (φ q).f x)) + … -/ simp
  --> ⊢ ((kin + ml.compr₂ VN) (φ p)) (φ q) = UA_h1 p q
  have a (s t i j) : (kin + ml.compr₂ VN) (e s i) (e t j) = if s % 2 = t % 2 then UA_h0 t i j else 0 := by
    simp only [LinearMap.add_apply, LinearMap.compr₂_apply, e, ev_kin (ex_pos i) (ex_pos j), ev_ml (ex_pos i) (ex_pos j)]
    simp only [ev]; lin
    simp only [VN_gs (add_pos (ex_pos i) (ex_pos j)), dd_neg, neg_zero, UA_h0, UA_nu, UA_pd, if_true, Nat.reduceEqDiff, one_ne_zero, OfNat.ofNat_ne_zero, if_false, kine]
    split_ifs with k
    --> k : s % 2 = t % 2  ⊢ (long)
    · rw [sg_congr k, sg_congr (m := s + t) (n := 0) (by omega), sg_zero]; ring
    --> k : ¬s % 2 = t % 2  ⊢ (long)
    · rw [sg_add, sg_ne k]; ring
  simp only [φ, comb]; rw [bil_l]; simp only [bil_r, a, par_mod, UA_h1, id]; /-> ⊢ (∑ x ∈ range UA_na, UA_C p x * ∑ x_1 ∈ range UA_na, UA_C q x_1 * if UA_par p = UA_par q then UA_h0 (UA_par q) x x_1 else 0) = if UA_par p = UA_par q then ∑ i ∈ range UA_na, UA_C p i * ∑ j ∈ range UA_na, UA_C q j * UA_h0 (UA_par q) i j else 0 -/ split_ifs <;> simp

theorem upper (ht : Lin.Facts) (hl : UA_Lst.Facts) (he : UA_Eri.Facts) (h : UA_Up.Facts) : (molecule 19 10 geometryA).groundEnergy ≤ UA_upp := by
  obtain ⟨⟨hv, hs⟩, -⟩ := h
  --> hv : 19 + UA_v = 2 * UA_M
  --> hs : ∀ a < UA_v, ∀ b < UA_v, ∀ i < 19, ∀ j < 19, UA_t b a i j = -UA_t a b i j ∧ UA_t a b j i = -UA_t a b i j ∧ ((19 + a) % 2 + (19 + b) % 2 = i % 2 + j % 2 ∨ UA_t a b i j = 0)
  have hG (p q r s) (_ : p < 19 + UA_v) (_ : q < 19 + UA_v) (_ : r < 19 + UA_v) (_ : s < 19 + UA_v) :
      so2 (fun p q r s => inter CK (ml (φ p) (φ q)) (ml (φ r) (φ s))) p q r s = UA_G p q r s := by
    rw [UA_G, eri_eq ht hl he (by omega) (by omega) (by omega) (by omega), eri_eq ht hl he (by omega) (by omega) (by omega) (by omega)]; /-> ⊢ … = (if p % 2 = r % 2 ∧ q % 2 = s % 2 then ((inter CK) ((ml (φ (p / 2))) (φ (r / 2)))) ((ml (φ (q / 2))) (φ (s / 2))) else 0) - if p % 2 = s % 2 ∧ q % 2 = r % 2 then ((inter CK) ((ml (φ (p / 2))) (φ (s / 2)))) ((ml (φ (q / 2))) (φ (r / 2))) else 0 -/ rfl
  refine (cid geometryA hv (orth hl) UA_t hs UA_h UA_G (fun p q _ _ => by simp only [h1_eq]; rfl) hG).trans_eq ?_
  rw [enuc, UA_upp]; refine congrArg _ (congrArg₂ _ ?_ rfl)
  have z (a b i j) (x : ℝ) : (if UA_t0 i j a b = 32768 then 0 else UA_t a b i j * x) = UA_t a b i j * x := by
    split_ifs with k <;> simp [UA_t, k]
  have tr {n} {F : ℕ → ℕ → ℝ} (h0 : ∀ a < n, F a a = 0) (h1 : ∀ a < n, ∀ b < n, F b a = F a b) :
      ∑ a ∈ range n, ∑ b ∈ range n, F a b = ∑ a ∈ range n, ∑ b ∈ range a, 2 * F a b := by
    rw [tri_sum]; refine sc fun a ha => ?_; rw [h0 a ha, zero_add]; /-> a : ℕ;  ha : a < n  ⊢ ∑ j ∈ range a, (F a j + F j a) = ∑ b ∈ range a, 2 * F a b -/ exact sc fun b hb => by rw [h1 a ha b (by omega), two_mul]
  have lad : ∑ a ∈ range UA_v, ∑ b ∈ range UA_v, ∑ i ∈ range 19, ∑ j ∈ range 19, UA_t a b i j *
      (2 * ∑ c ∈ range UA_v, ∑ d ∈ range UA_v, UA_t c d i j * UA_G (19 + a) (19 + b) (19 + c) (19 + d)) = 16 * UA_e1 := by
    rw [tr, UA_e1, mul_sum]
    --> ⊢ ∑ a ∈ range UA_v, ∑ b ∈ range a, 2 * … = ∑ i ∈ range UA_v, 16 * ∑ b ∈ range i, UA_lad i b
    · refine sc fun a ha => ?_; rw [mul_sum]; refine sc fun b hb => ?_
      --> a : ℕ;  ha : a < UA_v;  b : ℕ;  hb : b < a  ⊢ … = 16 * UA_lad a b
      replace hb := hb.trans ha
      --> hb : b < UA_v
      rw [tr]
      --> ⊢ 2 * ∑ a_1 ∈ range 19, ∑ b_1 ∈ range a_1, 2 * (UA_t a b a_1 b_1 * (2 * ∑ c ∈ range UA_v, ∑ d ∈ range UA_v, UA_t c d a_1 b_1 * …)) = 16 * UA_lad a b
      · simp only [UA_lad, z]; rw [mul_sum, mul_sum]; refine sc fun i hi => ?_; rw [mul_sum, mul_sum]; refine sc fun j hj => ?_
        --> i : ℕ;  hi : i < 19;  j : ℕ;  hj : j < i
        --> ⊢ 2 * (2 * (UA_t a b i j * (2 * ∑ c ∈ range UA_v, ∑ d ∈ range UA_v, UA_t c d i j * …))) = 16 * (UA_t a b i j * ∑ x ∈ range UA_v, if UA_row i j x = 0 then 0 else ∑ x_1 ∈ range x, UA_t x x_1 i j * if x_1 < x then UA_G (19 + a) (19 + b) (19 + x) (19 + x_1) else 0)
        replace hj := hj.trans hi
        --> hj : j < 19
        rw [tr (fun c hc => by simp [UA_G]) fun c hc d hd => by rw [(hs c hc d hd i hi j hj).1]; simp only [UA_G]; /-> c : ℕ;  hc : c < UA_v;  d : ℕ;  hd : d < UA_v  ⊢ (long) -/ ring]
        --> ⊢ 2 * (2 * (UA_t a b i j * (2 * ∑ a_1 ∈ range UA_v, ∑ b_1 ∈ range a_1, 2 * (UA_t a_1 b_1 i j * UA_G (19 + a) (19 + b) (19 + a_1) (19 + b_1))))) = …
        simp only [mul_sum]; refine sc fun c _ => ?_; split_ifs with k
        --> c : ℕ;  x✝ : c < UA_v;  k : UA_row i j c = 0
        --> ⊢ ∑ i_1 ∈ range c, 2 * (2 * (UA_t a b i j * (2 * (2 * (UA_t c i_1 i j * UA_G (19 + a) (19 + b) (19 + c) (19 + i_1)))))) = 16 * (UA_t a b i j * 0)
        · simp only [UA_row, sum_eq_zero_iff, ite_eq_left_iff, one_ne_zero, imp_false, not_not] at k
          --> k : ∀ i_1 ∈ range c, UA_t0 i j c i_1 = 32768
          rw [sum_eq_zero fun d hd => by simp [UA_t.eq_1 c d, k d hd]]; /-> ⊢ 0 = 16 * (UA_t a b i j * 0) -/ ring
        --> c : ℕ;  x✝ : c < UA_v;  k : ¬UA_row i j c = 0
        --> ⊢ ∑ i_1 ∈ range c, 2 * (2 * (UA_t a b i j * (2 * (2 * (UA_t c i_1 i j * UA_G (19 + a) (19 + b) (19 + c) (19 + i_1)))))) = 16 * (UA_t a b i j * ∑ x ∈ range c, UA_t c x i j * if x < c then UA_G (19 + a) (19 + b) (19 + c) (19 + x) else 0)
        · simp only [mul_sum]; refine sc fun d hd => ?_; rw [if_pos hd]; /-> d : ℕ;  hd : d < c  ⊢ 2 * (2 * (UA_t a b i j * (2 * (2 * (UA_t c d i j * UA_G (19 + a) (19 + b) (19 + c) (19 + d)))))) = 16 * (UA_t a b i j * (UA_t c d i j * UA_G (19 + a) (19 + b) (19 + c) (19 + d))) -/ ring
      --> ⊢ ∀ a_1 < 19, UA_t a b a_1 a_1 * (2 * ∑ c ∈ range UA_v, ∑ d ∈ range UA_v, UA_t c d a_1 a_1 * …) = 0
      · intro i hi; /-> i : ℕ;  hi : i < 19  ⊢ UA_t a b i i * (2 * ∑ c ∈ range UA_v, ∑ d ∈ range UA_v, UA_t c d i i * …) = 0 -/ rw [show UA_t a b i i = 0 by linarith [(hs a ha b hb i hi i hi).2.1], zero_mul]
      --> ⊢ ∀ a_1 < 19, ∀ b_1 < 19, UA_t a b b_1 a_1 * (2 * ∑ c ∈ range UA_v, ∑ d ∈ range UA_v, UA_t c d b_1 a_1 * …) = UA_t a b a_1 b_1 * (2 * ∑ c ∈ range UA_v, ∑ d ∈ range UA_v, UA_t c d a_1 b_1 * UA_G (19 + a) (19 + b) (19 + c) (19 + d))
      · intro i hi j hj; simp only [mul_sum]; refine sc fun c hc => sc fun d hd => ?_
        --> i : ℕ;  hi : i < 19;  j : ℕ;  hj : j < 19;  c : ℕ;  hc : c < UA_v;  d : ℕ;  hd : d < UA_v
        --> ⊢ UA_t a b j i * (2 * (UA_t c d j i * …)) = UA_t a b i j * (2 * (UA_t c d i j * …))
        rw [(hs a ha b hb i hi j hj).2.1, (hs c hc d hd i hi j hj).2.1]; /-> ⊢ -UA_t a b i j * (2 * (-UA_t c d i j * …)) = … -/ ring
    --> ⊢ ∀ a < UA_v, ∑ i ∈ range 19, ∑ j ∈ range 19, UA_t a a i j * (2 * ∑ c ∈ range UA_v, ∑ d ∈ range UA_v, UA_t c d i j * UA_G (19 + a) (19 + a) (19 + c) (19 + d)) = 0
    · intro a ha; refine sum_eq_zero fun i hi => sum_eq_zero fun j hj => ?_
      --> a : ℕ;  ha : a < UA_v;  i : ℕ;  hi : i ∈ range 19;  j : ℕ;  hj : j ∈ range 19
      rw [show UA_t a a i j = 0 by linarith [(hs a ha a ha i (mem_range.1 hi) j (mem_range.1 hj)).1], zero_mul]
    --> ⊢ ∀ a < UA_v, ∀ b < UA_v, ∑ i ∈ range 19, ∑ j ∈ range 19, UA_t b a i j * (2 * ∑ c ∈ range UA_v, ∑ d ∈ range UA_v, UA_t c d i j * UA_G (19 + b) (19 + a) (19 + c) (19 + d)) = …
    · intro a ha b hb; refine sc fun i hi => sc fun j hj => ?_; simp only [mul_sum]; refine sc fun c hc => sc fun d hd => ?_
      --> a : ℕ;  ha : a < UA_v;  b : ℕ;  hb : b < UA_v;  i : ℕ;  hi : i < 19;  j : ℕ;  hj : j < 19;  c : ℕ
      --> hc : c < UA_v;  d : ℕ;  hd : d < UA_v
      --> ⊢ UA_t b a i j * (2 * (UA_t c d i j * …)) = UA_t a b i j * (2 * (UA_t c d i j * …))
      rw [(hs a ha b hb i hi j hj).1, ← hG _ _ _ _ (by omega) (by omega) (by omega) (by omega), ← hG _ _ _ _ (by omega) (by omega) (by omega) (by omega)]
      --> ⊢ -UA_t a b i j * (2 * (UA_t c d i j * so2 (fun p q r s => ((inter CK) ((ml (φ p)) (φ q))) ((ml (φ r)) (φ s))) (19 + b) (19 + a) (19 + c) (19 + d))) = UA_t a b i j * (2 * (UA_t c d i j * so2 (fun p q r s => ((inter CK) ((ml (φ p)) (φ q))) ((ml (φ r)) (φ s))) (19 + a) (19 + b) (19 + c) (19 + d)))
      simp only [so2, inter_comm CK (ml (φ ((19 + b) / 2)) _), and_comm (a := (19 + b) % 2 = _)]; ring
  rw [← lad, UA_e2]; simp only [z]
  iterate 4 rw [← sum_add_distrib]; p1
  --> x✝⁷ : ℕ;  x✝⁶ : x✝⁷ < UA_v;  x✝⁵ : ℕ;  x✝⁴ : x✝⁵ < UA_v;  x✝³ : ℕ;  x✝² : x✝³ < 19;  x✝¹ : ℕ
  --> x✝ : x✝¹ < 19  ⊢ (long)
  simp only [UA_Fo, UA_Gr]; ring
end S.UA_
end
end

-- Module UB_Lst
def UB_Lst.Facts : Prop :=
  (((Numerics.«UB_no») ≤ (Numerics.«UB_na»)) ∧ ((Numerics.«UB_n1» ≤ (Numerics.«ntri»)) ∧ ((Numerics.«UB_M») ≤ (Numerics.«ntri»)))) ∧
  (∀ «i» : ℕ, «i» < (Numerics.«UB_M») → ((0 : ℝ) < (Numerics.«UB_GW» «i» «i»))) ∧
  (∀ «p» : ℕ, «p» < (Numerics.«UB_M») → (∀ «q» : ℕ, «q» < (Numerics.«UB_M») → (((Numerics.«UB_par» «q») = (Numerics.«UB_par» «p»)) ∨ ((Numerics.«UB_GU» «p» «q») = (0 : ℝ))))) ∧
  (∀ «p» : ℕ, «p» < (Numerics.«UB_M») → (∀ «i» : ℕ, «i» < (Numerics.«UB_na») → ((«i» < (Numerics.«UB_len» «p»)) ∨ ((Numerics.«UB_C» «p» «i») = (0 : ℝ))))) ∧
  (∀ «i» : ℕ, «i» < (Numerics.«UB_na») → ((«i» < (Numerics.«UB_no»)) ∨ ((Numerics.«UB_gz» «i») = (0 : ℝ)))) ∧
  True
section
noncomputable section
namespace S.UB_
open QM Finset Numerics

def e (p i : ℕ) : Fn := ev p (UB_ex i) (UB_gx i) (UB_gy i) (UB_gz i)
theorem ex_pos (i) : 0 < UB_ex i := posi_pos _
theorem e_par (p i) : Par p (e p i) := ev_par p
theorem e_congr {p q : ℕ} (h : p % 2 = q % 2) : e p = e q := by unfold e; rw [ev_congr h]
theorem ov_e (p i j) : ov (e p i) (e p j) = UB_ov p i j := ev_ov (ex_pos _) (ex_pos _) p
theorem par_lt (p) : UB_par p < 2 := Nat.mod_lt _ two_pos
theorem par_mod (p) : UB_par p % 2 = UB_par p := Nat.mod_mod _ _
def comb (n : ℕ) (ix : ℕ → ℕ) (c : ℕ → ℕ → ℝ) (p : ℕ) : Fn := ∑ i ∈ range n, c p i • e (UB_par p) (ix i)
theorem comb_par (n ix c p) : Par (UB_par p) (comb n ix c p) := Par.sum fun _ _ => (e_par _ _).smul _
theorem ov_comb (n ix c p) {q f} (hf : Par (UB_par q) f) : ov (comb n ix c p) f =
    if UB_par p = UB_par q then ∑ i ∈ range n, c p i * ov (e (UB_par q) (ix i)) f else 0 := by
  split_ifs with h
  --> h : UB_par p = UB_par q
  --> ⊢ (ov (comb n ix c p)) f = ∑ i ∈ range n, c p i * (ov (e (UB_par q) (ix i))) f
  · rw [comb, bil_l, h]
  --> h : ¬UB_par p = UB_par q  ⊢ (ov (comb n ix c p)) f = 0
  · exact (comb_par _ _ _ _).ov hf (by rwa [par_mod, par_mod])
def φ : ℕ → Fn := comb UB_na id UB_C
theorem φ_par (p) : Par (UB_par p) (φ p) := comb_par _ _ _ _
def g (d : ℕ) : Fn := gs (UB_ex (UB_hi d)) (UB_gx (UB_hi d)) (UB_gy (UB_hi d)) (UB_zz d)
def ao (a : ℕ) : Fn := e (UB_fl a) (UB_hi a)

theorem geo : geometryB = nucleiOf 5 UB_NZ UB_NX := rfl
theorem enuc : nuclearRepulsion geometryB = UB_enuc := by rw [geo, nuclearRepulsion_nucleiOf]; rfl

variable (h : UB_Lst.Facts)
include h
theorem orth : Orth UB_M φ := by
  have := orbitals_of_gramSchmidt (M := UB_M) (n := UB_M) (b := fun p => (comb UB_na id UB_C0 p).f) (U := UB_GU) (fun _ _ => Fn.trial _) UB_S0 dl UB_GW
    (fun p _ q _ => by rw [← ov_def, ov_comb _ _ _ _ (comb_par _ _ _ _)]; simp only [comb, bil_r, ov_e]; /-> p : ℕ;  x✝¹ : p < UB_M;  q : ℕ;  x✝ : q < UB_M  ⊢ (if UB_par p = UB_par q then ∑ x ∈ range UB_na, UB_C0 p x * ∑ x_1 ∈ range UB_na, UB_C0 q x_1 * UB_ov (UB_par q) (id x) (id x_1) else 0) = UB_S0 p q -/ rfl)
    (fun j hj i hi => by
      --> j : ℕ;  hj : j < UB_M;  i : ℕ;  hi : i ≤ j
      --> ⊢ UB_GW i j = ∑ p ∈ range UB_M, dl j p * ∑ q ∈ range UB_M, UB_S0 p q * dl i q - ∑ k ∈ range i, UB_GW k j * UB_GW k i / UB_GW k k
      rw [UB_GW, sum_dl hj]; /-> ⊢ UB_S0 j i - … = ∑ q ∈ range UB_M, UB_S0 j q * dl i q - ∑ k ∈ range i, UB_GW k j * UB_GW k i / UB_GW k k -/ simp only [mul_comm _ (dl _ _), sum_dl (hi.trans_lt hj)])
    (fun i p => by rw [UB_GU]) h.2.1
  --> this : Orbitals UB_M (combine UB_M (fun p => (comb UB_na id UB_C0 p).f) UB_GU)
  have k (p) (hp : p < UB_M) : combine UB_M (fun p => (comb UB_na id UB_C0 p).f) UB_GU p = (φ p).f := by
    ext x; simp only [combine, φ, comb, Fn.sum_f, Fn.smul_f, UB_C, mul_sum, sum_mul]; p2
    --> x : Space;  x✝ : x✝¹ < UB_na
    --> ⊢ ∑ a ∈ range UB_M, UB_GU p a * (UB_C0 a x✝¹ * (e (UB_par a) (id x✝¹)).f x) = ∑ i ∈ range UB_M, UB_GU p i * UB_C0 i x✝¹ * (e (UB_par p) (id x✝¹)).f x
    refine sc fun q hq => ?_; /-> q : ℕ;  hq : q < UB_M  ⊢ UB_GU p q * (UB_C0 q x✝¹ * (e (UB_par q) (id x✝¹)).f x) = UB_GU p q * UB_C0 q x✝¹ * (e (UB_par p) (id x✝¹)).f x -/ rcases h.2.2.1 p hp q hq with k | k <;> rw [k] <;> ring
  intro p hp q hq; rw [ov_def, ← k p hp, ← k q hq]; /-> p : ℕ;  hp : p < UB_M;  q : ℕ;  hq : q < UB_M  ⊢ ∫ (x : Space), combine UB_M (fun p => (comb UB_na id UB_C0 p).f) UB_GU p x * combine UB_M (fun p => (comb UB_na id UB_C0 p).f) UB_GU q x = dl p q -/ exact (this.overlap p hp q hq).trans (by simp [dl])

theorem ao_g {a} (ha : a < UB_n1) : ao a = (1 / 2 : ℝ) • (g (UB_hi a) + sg (UB_fl a) • g (UB_d1 a)) ∧ UB_hi a < UB_n1 ∧ UB_d1 a < UB_n1 := by
  have := h.1.1
  --> this : UB_no ≤ UB_na
  have hi : UB_hi a < UB_na := by unfold UB_hi UB_n1 at *; /-> ha : a < UB_na + UB_no  ⊢ (if a < UB_na then a else a - UB_na) < UB_na -/ split_ifs <;> omega
  unfold ao UB_d1 UB_n1; generalize UB_hi a = i at *; generalize UB_fl a = p
  --> i : ℕ;  hi : i < UB_na;  p : ℕ
  --> ⊢ e p i = (1 / 2) • (g i + sg p • g (if i < UB_no then UB_na + i else i)) ∧ i < UB_na + UB_no ∧ (if i < UB_no then UB_na + i else i) < UB_na + UB_no
  split_ifs with k
  --> k : i < UB_no
  --> ⊢ e p i = (1 / 2) • (g i + sg p • g (UB_na + i)) ∧ i < UB_na + UB_no ∧ UB_na + i < UB_na + UB_no
  · simp [e, ev, g, UB_zz, UB_hi, UB_fl, hi, k]; /-> ⊢ i < UB_na + UB_no -/ omega
  --> k : ¬i < UB_no  ⊢ e p i = (1 / 2) • (g i + sg p • g i) ∧ i < UB_na + UB_no ∧ i < UB_na + UB_no
  · simp [e, ev, g, UB_zz, UB_hi, UB_fl, hi, (h.2.2.2.2.1 i hi).resolve_left k]; omega

theorem φ_ao {p} (hp : p < UB_M) : φ p = ∑ i ∈ range (UB_len p), UB_C p i • ao (UB_par p * UB_na + i) := by
  have := h.1.1; have := par_lt p
  --> this✝ : UB_no ≤ UB_na;  this : UB_par p < 2
  rw [← sum_cut (n := UB_na) (by unfold UB_len; split_ifs <;> omega)]; refine sc fun i hi => ?_
  --> i : ℕ;  hi : i < UB_na
  --> ⊢ UB_C p i • e (UB_par p) (id i) = if i < UB_len p then UB_C p i • ao (UB_par p * UB_na + i) else 0
  split_ifs with k
  --> k : i < UB_len p  ⊢ UB_C p i • e (UB_par p) (id i) = UB_C p i • ao (UB_par p * UB_na + i)
  · interval_cases UB_par p <;> simp [ao, UB_fl, UB_hi, hi]
  --> k : ¬i < UB_len p  ⊢ UB_C p i • e (UB_par p) (id i) = 0
  · simp [(h.2.2.2.1 p hp i hi).resolve_left k]
omit h in
theorem win_lt {p i} (hi : i < UB_len p) : UB_par p * UB_na + i < UB_n1 := by
  have := par_lt p; unfold UB_len UB_n1 at *; /-> hi : i < if UB_par p = 0 then UB_na else UB_no;  this : UB_par p < 2  ⊢ UB_par p * UB_na + i < UB_na + UB_no -/ interval_cases UB_par p <;> simp at hi <;> omega
end S.UB_
end
end

-- Module UB_Eri
def UB_Eri.Facts : Prop :=
  (∀ «p» : ℕ, «p» < (Numerics.«UB_M») → (∀ «q» : ℕ, «q» < (Numerics.«UB_M») → ((Numerics.«tb» (Numerics.«tri» «p» «q»)) ≤ (Numerics.«ta» (Numerics.«tri» «p» «q»))))) ∧
  True
section
noncomputable section
namespace S.UB_
open QM Finset Numerics

def gi (i : ℕ) (z : ℝ) : Fn := gs (UB_ex i) (UB_gx i) (UB_gy i) z
theorem prim (i z j w i' z' j' w') : inter CK (ml (gi i z) (gi j w)) (ml (gi i' z') (gi j' w')) =
    UB_pd 0 i z j w * UB_pd 0 i' z' j' w' * cm (UB_pd 1 i z j w + UB_pd 1 i' z' j' w')
      (dd (UB_pd 2 i z j w) (UB_pd 3 i z j w) (UB_pd 4 i z j w) (UB_pd 2 i' z' j' w') (UB_pd 3 i' z' j' w') (UB_pd 4 i' z' j' w')) := by
  simp only [gi, gs_ml (ex_pos _) (ex_pos _)]; lin
  rw [gs_inter mean_CK (add_pos (ex_pos _) (ex_pos _)) (add_pos (ex_pos _) (ex_pos _))]
  simp only [UB_pd, if_true, Nat.reduceEqDiff, one_ne_zero, OfNat.ofNat_ne_zero, if_false]; ring

theorem mask {p q f g} {x : ℝ} (hf : Par p f) (hg : Par q g) (h : x = inter CK f g) :
    (if p % 2 = q % 2 then x else 0) = inter CK f g := by
  split_ifs with k; exact h; exact (hf.inter _ hg k).symm

variable (hl : Lin.Facts) (h : UB_Lst.Facts)
include hl h
omit h in
theorem tri_ml {a b} (F : ℕ → Fn) (ha : a < ntri) (hb : b < ntri) : ml (F (ta (tri a b))) (F (tb (tri a b))) = ml (F a) (F b) :=
  tri_eq hl ha hb (fun a b => ml (F a) (F b)) (ml_comm _ _)

omit hl in
theorem adapt {a} (ha : a < UB_n1) (L : Fn →ₗ[ℝ] ℝ) (F : ℕ → ℝ) (hF : ∀ d < UB_n1, F d = L (g d)) :
    (if UB_d1 a = UB_hi a ∧ UB_fl a = 0 then F (UB_hi a) else 0.5 * (F (UB_hi a) + sg (UB_fl a) * F (UB_d1 a))) = L (ao a) := by
  obtain ⟨x, y, z⟩ := ao_g h ha
  --> x : ao a = (1 / 2) • (g (UB_hi a) + sg (UB_fl a) • g (UB_d1 a));  y : UB_hi a < UB_n1
  --> z : UB_d1 a < UB_n1
  rw [x, hF _ y, hF _ z]; lin; split_ifs with k
  --> k : UB_d1 a = UB_hi a ∧ UB_fl a = 0
  --> ⊢ L (g (UB_hi a)) = 1 / 2 * (L (g (UB_hi a)) + sg (UB_fl a) * L (g (UB_d1 a)))
  · rw [k.1, k.2, sg_zero]; /-> ⊢ L (g (UB_hi a)) = 1 / 2 * (L (g (UB_hi a)) + 1 * L (g (UB_hi a))) -/ ring
  --> k : ¬(UB_d1 a = UB_hi a ∧ UB_fl a = 0)
  --> ⊢ 0.5 * (L (g (UB_hi a)) + sg (UB_fl a) * L (g (UB_d1 a))) = 1 / 2 * (L (g (UB_hi a)) + sg (UB_fl a) * L (g (UB_d1 a)))
  · ring

theorem Ad_eq {a b c d} (ha : a < UB_n1) (hb : b < UB_n1) (hc : c < UB_n1) (hd : d < UB_n1) :
    UB_Ad (tri a b) (tri c d) = inter CK (ml (ao a) (ao b)) (ml (ao c) (ao d)) := by
  have n := h.1.2.1
  --> n : UB_n1 ≤ ntri
  have lt {a b} (ha : a < UB_n1) (hb : b < UB_n1) : ta (tri a b) < UB_n1 ∧ tb (tri a b) < UB_n1 := by
    have := hl.1 a (by omega) b (by omega); omega
  have e1 (I J) : UB_E1 I J = inter CK (ml (g (ta I)) (g (tb I))) (ml (g (ta J)) (g (tb J))) := by
    unfold UB_E1; split_ifs with k
    --> k : J ≤ I  ⊢ UB_E0 I J = ((inter CK) ((ml (g (ta I))) (g (tb I)))) ((ml (g (ta J))) (g (tb J)))
    · rw [UB_E0, if_pos k]; /-> ⊢ UB_PD I 0 * UB_PD J 0 * cm (UB_PD I 1 + UB_PD J 1) (dd (UB_PD I 2) (UB_PD I 3) (UB_PD I 4) (UB_PD J 2) (UB_PD J 3) (UB_PD J 4)) = … -/ exact (prim ..).symm
    --> k : ¬J ≤ I  ⊢ UB_E0 J I = ((inter CK) ((ml (g (ta I))) (g (tb I)))) ((ml (g (ta J))) (g (tb J)))
    · rw [UB_E0, if_pos (by omega), inter_comm]; /-> ⊢ UB_PD J 0 * UB_PD I 0 * cm (UB_PD J 1 + UB_PD I 1) (dd (UB_PD J 2) (UB_PD J 3) (UB_PD J 4) (UB_PD I 2) (UB_PD I 3) (UB_PD I 4)) = ((inter CK) ((ml (g (ta J))) (g (tb J)))) ((ml (g (ta I))) (g (tb I))) -/ exact (prim ..).symm
  have e3 (J) {a b} (ha : a < UB_n1) (hb : b < UB_n1) : UB_E3 J a b = inter CK (ml (g (ta J)) (g (tb J))) (ml (ao a) (ao b)) :=
    adapt h ha ((inter CK (ml (g (ta J)) (g (tb J)))).comp (ml.flip (ao b))) (fun c => UB_E2 J c b) fun c hc =>
      adapt h hb ((inter CK (ml (g (ta J)) (g (tb J)))).comp (ml (g c))) (fun d => UB_E1 J (tri c d)) fun d hd => by
        --> ha✝ : a✝ < UB_n1;  hb✝ : b✝ < UB_n1;  hc✝ : c✝ < UB_n1;  hd✝ : d✝ < UB_n1;  J : ℕ
        --> ⊢ UB_E1 J (tri c d) = ((inter CK) ((ml (g (ta J))) (g (tb J))) ∘ₗ ml (g c)) (g d)
        rw [e1, tri_ml hl g (by omega) (by omega)]; rfl
  have e5 {c d} (hc : c < UB_n1) (hd : d < UB_n1) : UB_E5 (tri a b) c d = inter CK (ml (ao a) (ao b)) (ml (ao c) (ao d)) :=
    adapt h hc ((inter CK (ml (ao a) (ao b))).comp (ml.flip (ao d))) (fun c => UB_E4 (tri a b) c d) fun c hc =>
      adapt h hd ((inter CK (ml (ao a) (ao b))).comp (ml (g c))) (fun d => UB_E3 (tri c d) (ta (tri a b)) (tb (tri a b))) fun d hd => by
        --> hc✝¹ : c✝¹ < UB_n1;  hd✝¹ : d✝¹ < UB_n1;  hc✝ : c✝ < UB_n1;  hd✝ : d✝ < UB_n1
        --> ⊢ UB_E3 (tri c d) (ta (tri a b)) (tb (tri a b)) = ((inter CK) ((ml (ao a)) (ao b)) ∘ₗ ml (g c)) (g d)
        rw [e3 _ (lt ha hb).1 (lt ha hb).2, tri_ml hl g (by omega) (by omega), tri_ml hl ao (by omega) (by omega), inter_comm]; rfl
  rw [← tri_ml hl ao (a := a) (by omega) (by omega), ← tri_ml hl ao (a := c) (by omega) (by omega)]
  --> ⊢ UB_Ad (tri a b) (tri c d) = ((inter CK) ((ml (ao (ta (tri a b)))) (ao (tb (tri a b))))) ((ml (ao (ta (tri c d)))) (ao (tb (tri c d))))
  refine mask ((e_par _ _).ml (e_par _ _)) ((e_par _ _).ml (e_par _ _)) ?_
  --> ⊢ UB_E5 (tri a b) (ta (tri c d)) (tb (tri c d)) = …
  rw [e5 (lt hc hd).1 (lt hc hd).2, ← tri_ml hl ao (a := a) (by omega) (by omega)]

theorem eri_eq (he : UB_Eri.Facts) {p q r s} (hp : p < UB_M) (hq : q < UB_M) (hr : r < UB_M) (hs : s < UB_M) :
    UB_eri p q r s = inter CK (ml (φ p) (φ q)) (ml (φ r) (φ s)) := by
  have n := h.1.2
  --> n : UB_n1 ≤ ntri ∧ UB_M ≤ ntri
  have pa (a) : Par (UB_fl a) (ao a) := e_par _ _
  have q2 (K) (h1 : ta K < UB_M) (h2 : tb K < UB_M) {a b} (ha : a < UB_n1) (hb : b < UB_n1) :
      UB_Q2 K (tri a b) = inter CK (ml (φ (ta K)) (φ (tb K))) (ml (ao a) (ao b)) := by
    rw [inter_comm, ← tri_ml hl ao (a := a) (by omega) (by omega)]
    --> ⊢ UB_Q2 K (tri a b) = ((inter CK) ((ml (ao (ta (tri a b)))) (ao (tb (tri a b))))) ((ml (φ (ta K))) (φ (tb K)))
    refine mask ((pa _).ml (pa _)) ((φ_par _).ml (φ_par _)) ?_
    --> ⊢ ∑ i ∈ range (UB_len (ta K)), UB_C (ta K) i * UB_Q1 (tri a b) (tb K) (UB_par (ta K) * UB_na + i) = …
    rw [φ_ao h h1]; lin; refine sc fun i hi => ?_; congr 1
    --> i : ℕ;  hi : i < UB_len (ta K)  ⊢ … = … ((ml (ao (UB_par (ta K) * UB_na + i))) (φ (tb K)))
    refine mask ((pa _).ml (pa _)) ((pa _).ml (φ_par _)) ?_
    --> ⊢ ∑ i_1 ∈ range (UB_len (tb K)), UB_C (tb K) i_1 * UB_Ad (tri a b) (tri (UB_par (ta K) * UB_na + i) (UB_par (tb K) * UB_na + i_1)) = …
    rw [φ_ao h h2]; lin; refine sc fun j hj => ?_
    --> j : ℕ;  hj : j < UB_len (tb K)
    --> ⊢ UB_C (tb K) j * UB_Ad (tri a b) (tri (UB_par (ta K) * UB_na + i) (UB_par (tb K) * UB_na + j)) = UB_C (tb K) j * … (… (ao (UB_par (tb K) * UB_na + j)))
    rw [Ad_eq hl h ha hb (win_lt hi) (win_lt hj), tri_ml hl ao (by omega) (by omega)]
  have q4 (K L) (h1 : ta K < UB_M) (h2 : tb K < UB_M) (h3 : ta L ≤ ta K) (h4 : tb L ≤ ta L) :
      UB_Q4 K L = inter CK (ml (φ (ta K)) (φ (tb K))) (ml (φ (ta L)) (φ (tb L))) := by
    refine (if_neg (by omega)).trans (mask ((φ_par _).ml (φ_par _)) ((φ_par _).ml (φ_par _)) ?_)
    --> ⊢ ∑ i ∈ range (UB_len (ta L)), UB_C (ta L) i * UB_Q3 K (tb L) (UB_par (ta L) * UB_na + i) = …
    rw [φ_ao h (p := ta L) (by omega)]; lin; refine sc fun i hi => ?_; congr 1
    --> i : ℕ;  hi : i < UB_len (ta L)  ⊢ … = … ((ml (ao (UB_par (ta L) * UB_na + i))) (φ (tb L)))
    refine (if_neg (by omega)).trans (mask ((φ_par _).ml (φ_par _)) ((pa _).ml (φ_par _)) ?_)
    --> ⊢ ∑ i_1 ∈ range (UB_len (tb L)), UB_C (tb L) i_1 * UB_Q2 K (tri (UB_par (ta L) * UB_na + i) (UB_par (tb L) * UB_na + i_1)) = …
    rw [φ_ao h (p := tb L) (by omega)]; lin; refine sc fun j hj => ?_
    --> j : ℕ;  hj : j < UB_len (tb L)
    --> ⊢ UB_C (tb L) j * UB_Q2 K (tri (UB_par (ta L) * UB_na + i) (UB_par (tb L) * UB_na + j)) = UB_C (tb L) j * … (… (ao (UB_par (tb L) * UB_na + j)))
    rw [q2 K h1 h2 (win_lt hi) (win_lt hj)]
  have a1 := hl.1 p (by omega) q (by omega); have a2 := hl.1 r (by omega) s (by omega)
  --> a1 : ta (tri p q) = p ∧ tb (tri p q) = q ∨ ta (tri p q) = q ∧ tb (tri p q) = p
  --> a2 : ta (tri r s) = r ∧ tb (tri r s) = s ∨ ta (tri r s) = s ∧ tb (tri r s) = r
  have a3 := he.1 p hp q hq; have a4 := he.1 r hr s hs
  --> a3 : tb (tri p q) ≤ ta (tri p q);  a4 : tb (tri r s) ≤ ta (tri r s)
  rw [← tri_ml hl φ (a := p) (by omega) (by omega), ← tri_ml hl φ (a := r) (by omega) (by omega)]
  --> ⊢ UB_eri p q r s = ((inter CK) ((ml (φ (ta (tri p q)))) (φ (tb (tri p q))))) ((ml (φ (ta (tri r s)))) (φ (tb (tri r s))))
  simp only [UB_eri]; split_ifs
  --> h✝ : ta (tri p q) < ta (tri r s)  ⊢ UB_Q4 (tri r s) (tri p q) = …
  · rw [inter_comm]; /-> ⊢ UB_Q4 (tri r s) (tri p q) = ((inter CK) …) ((ml (φ (ta (tri p q)))) (φ (tb (tri p q)))) -/ apply q4 <;> omega
  --> h✝ : ¬ta (tri p q) < ta (tri r s)  ⊢ UB_Q4 (tri p q) (tri r s) = …
  · apply q4 <;> omega
end S.UB_
end
end

-- Module UB_Up
def UB_Up.Facts : Prop :=
  ((((19 : ℕ) + Numerics.«UB_v») = ((2 : ℕ) * (Numerics.«UB_M»))) ∧ (∀ «a» : ℕ, «a» < Numerics.«UB_v» → (∀ «b» : ℕ, «b» < Numerics.«UB_v» → (∀ «i» : ℕ, «i» < (19 : ℕ) → (∀ «j» : ℕ, «j» < (19 : ℕ) → (((Numerics.«UB_t» «b» «a» «i» «j») = (-(Numerics.«UB_t» «a» «b» «i» «j»))) ∧ (((Numerics.«UB_t» «a» «b» «j» «i») = (-(Numerics.«UB_t» «a» «b» «i» «j»))) ∧ ((((((19 : ℕ) + «a») % (2 : ℕ)) + (((19 : ℕ) + «b») % (2 : ℕ))) = ((«i» % (2 : ℕ)) + («j» % (2 : ℕ)))) ∨ ((Numerics.«UB_t» «a» «b» «i» «j») = (0 : ℝ)))))))))) ∧
  ((Numerics.«UB_upp») < (0 : ℝ)) ∧
  True
section
noncomputable section
namespace S.UB_
open QM Finset Numerics

def VN : Fn →ₗ[ℝ] ℝ where
  toFun f := ∫ x, St.vn geometryB x * f.f x
  map_add' f g := by
    simp only [Fn.add_f, mul_add]
    exact integral_add ((St.vn_weight _).mul_rapid f.rapid).integrable ((St.vn_weight _).mul_rapid g.rapid).integrable
  map_smul' c f := by simp only [Fn.smul_f, mul_left_comm _ c, integral_const_mul]; rfl
theorem VN_def (f : Fn) : VN f = ∫ x, St.vn geometryB x * f.f x := rfl

theorem VN_gs {p : ℝ} (hp : 0 < p) (x y z) : VN (gs p x y z) =
    p32 (cpi / p) * -∑ a ∈ range 5, UB_NZ a * cm (1 / p) (dd x y z (UB_NX a 0) (UB_NX a 1) 0) := by
  have k (a) : UB_NX a 2 = 0 := by simp [UB_NX]
  trans -∑ a ∈ range 5, UB_NZ a * ∫ r, 1 / ‖r - !₂[UB_NX a 0, UB_NX a 1, 0]‖ * (gs p x y z).f r
  --> ⊢ VN (gs p x y z) = -∑ a ∈ range 5, UB_NZ a * ∫ (r : WithLp 2 (Fin 3 → ℝ)), 1 / ‖r - !₂[UB_NX a 0, UB_NX a 1, 0]‖ * (gs p x y z).f r
  · simp only [← integral_const_mul]; rw [← integral_finsetSum _ fun _ _ => by fun_prop, ← integral_neg, VN_def]
    --> ⊢ ∫ (x_1 : Space), St.vn geometryB x_1 * (gs p x y z).f x_1 = ∫ (a : WithLp 2 (Fin 3 → ℝ)), -∑ i ∈ range 5, UB_NZ i * (1 / ‖a - !₂[UB_NX i 0, UB_NX i 1, 0]‖ * (gs p x y z).f a)
    congr 1; ext x; rw [St.vn, geo, sum_nucleiOf, neg_mul, sum_mul]; congr 1; p1; simp only [k]; /-> x : Space;  x✝¹ : ℕ;  x✝ : x✝¹ < 5  ⊢ UB_NZ x✝¹ / ‖x - !₂[UB_NX x✝¹ 0, UB_NX x✝¹ 1, 0]‖ * (gs p x✝² y z).f x = UB_NZ x✝¹ * (1 / ‖x - !₂[UB_NX x✝¹ 0, UB_NX x✝¹ 1, 0]‖ * (gs p x✝² y z).f x) -/ ring
  --> ⊢ -∑ a ∈ range 5, UB_NZ a * ∫ (r : WithLp 2 (Fin 3 → ℝ)), 1 / ‖r - !₂[UB_NX a 0, UB_NX a 1, 0]‖ * (gs p x y z).f r = …
  rw [mul_neg, mul_sum, neg_inj]; refine sc fun a _ => ?_
  --> a : ℕ;  x✝ : a < 5  ⊢ … = p32 (cpi / p) * (UB_NZ a * …)
  rw [mul_left_comm, cpi, p32_eq (by positivity), dd_eq, ← mean_CK p hp, gs_f hp, ← integral_add_right_eq_self _ !₂[UB_NX a 0, UB_NX a 1, 0]]
  --> ⊢ UB_NZ a * ∫ (x_1 : WithLp 2 (Fin 3 → ℝ)), 1 / ‖x_1 + !₂[UB_NX a 0, UB_NX a 1, 0] - !₂[UB_NX a 0, UB_NX a 1, 0]‖ * (fun r => Real.exp (-p * ‖r - !₂[x, y, z]‖ ^ 2)) (x_1 + !₂[UB_NX a 0, UB_NX a 1, 0]) ∂volume = UB_NZ a * ∫ (x_1 : Space), CK.k ‖x_1‖ * Real.exp (-p * ‖x_1 - (!₂[x, y, z] - !₂[UB_NX a 0, UB_NX a 1, 0])‖ ^ 2)
  simp only [add_sub_cancel_right, sub_sub_eq_add_sub, CK]

theorem h1_eq (p q) : form₁ (St.vn geometryB) (φ p).f (φ q).f = UB_h1 p q := by
  trans (kin + ml.compr₂ VN) (φ p) (φ q)
  --> ⊢ form₁ (St.vn geometryB) (φ p).f (φ q).f = ((kin + ml.compr₂ VN) (φ p)) (φ q)
  · simp only [LinearMap.add_apply, LinearMap.compr₂_apply, kin_def, VN_def]
    --> ⊢ … = form₁ (fun x => 0) (φ p).f (φ q).f + ∫ (x : Space), St.vn geometryB x * ((ml (φ p)) (φ q)).f x
    rw [form₁_eq (St.vn_weight _) (Fn.trial _) (Fn.trial _), form₁_eq (by fun_prop) (Fn.trial _) (Fn.trial _)]; /-> ⊢ ∑ k, (∫ (x : Space), pd (unit k) (φ p).f x * pd (unit k) (φ q).f x) / 2 + ∫ (x : Space), St.vn geometryB x * ((φ p).f x * (φ q).f x) = (∑ k, (∫ (x : Space), pd (unit k) (φ p).f x * pd (unit k) (φ q).f x) / 2 + ∫ (x : Space), 0 * ((φ p).f x * (φ q).f x)) + … -/ simp
  --> ⊢ ((kin + ml.compr₂ VN) (φ p)) (φ q) = UB_h1 p q
  have a (s t i j) : (kin + ml.compr₂ VN) (e s i) (e t j) = if s % 2 = t % 2 then UB_h0 t i j else 0 := by
    simp only [LinearMap.add_apply, LinearMap.compr₂_apply, e, ev_kin (ex_pos i) (ex_pos j), ev_ml (ex_pos i) (ex_pos j)]
    simp only [ev]; lin
    simp only [VN_gs (add_pos (ex_pos i) (ex_pos j)), dd_neg, neg_zero, UB_h0, UB_nu, UB_pd, if_true, Nat.reduceEqDiff, one_ne_zero, OfNat.ofNat_ne_zero, if_false, kine]
    split_ifs with k
    --> k : s % 2 = t % 2  ⊢ (long)
    · rw [sg_congr k, sg_congr (m := s + t) (n := 0) (by omega), sg_zero]; ring
    --> k : ¬s % 2 = t % 2  ⊢ (long)
    · rw [sg_add, sg_ne k]; ring
  simp only [φ, comb]; rw [bil_l]; simp only [bil_r, a, par_mod, UB_h1, id]; /-> ⊢ (∑ x ∈ range UB_na, UB_C p x * ∑ x_1 ∈ range UB_na, UB_C q x_1 * if UB_par p = UB_par q then UB_h0 (UB_par q) x x_1 else 0) = if UB_par p = UB_par q then ∑ i ∈ range UB_na, UB_C p i * ∑ j ∈ range UB_na, UB_C q j * UB_h0 (UB_par q) i j else 0 -/ split_ifs <;> simp

theorem upper (ht : Lin.Facts) (hl : UB_Lst.Facts) (he : UB_Eri.Facts) (h : UB_Up.Facts) : (molecule 19 10 geometryB).groundEnergy ≤ UB_upp := by
  obtain ⟨⟨hv, hs⟩, -⟩ := h
  --> hv : 19 + UB_v = 2 * UB_M
  --> hs : ∀ a < UB_v, ∀ b < UB_v, ∀ i < 19, ∀ j < 19, UB_t b a i j = -UB_t a b i j ∧ UB_t a b j i = -UB_t a b i j ∧ ((19 + a) % 2 + (19 + b) % 2 = i % 2 + j % 2 ∨ UB_t a b i j = 0)
  have hG (p q r s) (_ : p < 19 + UB_v) (_ : q < 19 + UB_v) (_ : r < 19 + UB_v) (_ : s < 19 + UB_v) :
      so2 (fun p q r s => inter CK (ml (φ p) (φ q)) (ml (φ r) (φ s))) p q r s = UB_G p q r s := by
    rw [UB_G, eri_eq ht hl he (by omega) (by omega) (by omega) (by omega), eri_eq ht hl he (by omega) (by omega) (by omega) (by omega)]; rfl
  refine (cid geometryB hv (orth hl) UB_t hs UB_h UB_G (fun p q _ _ => by simp only [h1_eq]; rfl) hG).trans_eq ?_
  rw [enuc, UB_upp]; refine congrArg _ (congrArg₂ _ ?_ rfl)
  have z (a b i j) (x : ℝ) : (if UB_t0 i j a b = 32768 then 0 else UB_t a b i j * x) = UB_t a b i j * x := by
    split_ifs with k <;> simp [UB_t, k]
  have tr {n} {F : ℕ → ℕ → ℝ} (h0 : ∀ a < n, F a a = 0) (h1 : ∀ a < n, ∀ b < n, F b a = F a b) :
      ∑ a ∈ range n, ∑ b ∈ range n, F a b = ∑ a ∈ range n, ∑ b ∈ range a, 2 * F a b := by
    rw [tri_sum]; refine sc fun a ha => ?_; rw [h0 a ha, zero_add]; exact sc fun b hb => by rw [h1 a ha b (by omega), two_mul]
  have lad : ∑ a ∈ range UB_v, ∑ b ∈ range UB_v, ∑ i ∈ range 19, ∑ j ∈ range 19, UB_t a b i j *
      (2 * ∑ c ∈ range UB_v, ∑ d ∈ range UB_v, UB_t c d i j * UB_G (19 + a) (19 + b) (19 + c) (19 + d)) = 16 * UB_e1 := by
    rw [tr, UB_e1, mul_sum]
    --> ⊢ ∑ a ∈ range UB_v, ∑ b ∈ range a, 2 * … = ∑ i ∈ range UB_v, 16 * ∑ b ∈ range i, UB_lad i b
    · refine sc fun a ha => ?_; rw [mul_sum]; refine sc fun b hb => ?_
      --> a : ℕ;  ha : a < UB_v;  b : ℕ;  hb : b < a  ⊢ … = 16 * UB_lad a b
      replace hb := hb.trans ha
      --> hb : b < UB_v
      rw [tr]
      --> ⊢ 2 * ∑ a_1 ∈ range 19, ∑ b_1 ∈ range a_1, 2 * (UB_t a b a_1 b_1 * (2 * ∑ c ∈ range UB_v, ∑ d ∈ range UB_v, UB_t c d a_1 b_1 * …)) = 16 * UB_lad a b
      · simp only [UB_lad, z]; rw [mul_sum, mul_sum]; refine sc fun i hi => ?_; rw [mul_sum, mul_sum]; refine sc fun j hj => ?_
        --> i : ℕ;  hi : i < 19;  j : ℕ;  hj : j < i
        --> ⊢ 2 * (2 * (UB_t a b i j * (2 * ∑ c ∈ range UB_v, ∑ d ∈ range UB_v, UB_t c d i j * …))) = 16 * (UB_t a b i j * ∑ x ∈ range UB_v, if UB_row i j x = 0 then 0 else ∑ x_1 ∈ range x, UB_t x x_1 i j * if x_1 < x then UB_G (19 + a) (19 + b) (19 + x) (19 + x_1) else 0)
        replace hj := hj.trans hi
        --> hj : j < 19
        rw [tr (fun c hc => by simp [UB_G]) fun c hc d hd => by rw [(hs c hc d hd i hi j hj).1]; simp only [UB_G]; /-> c : ℕ;  hc : c < UB_v;  d : ℕ;  hd : d < UB_v  ⊢ (long) -/ ring]
        --> ⊢ 2 * (2 * (UB_t a b i j * (2 * ∑ a_1 ∈ range UB_v, ∑ b_1 ∈ range a_1, 2 * (UB_t a_1 b_1 i j * UB_G (19 + a) (19 + b) (19 + a_1) (19 + b_1))))) = …
        simp only [mul_sum]; refine sc fun c _ => ?_; split_ifs with k
        --> c : ℕ;  x✝ : c < UB_v;  k : UB_row i j c = 0
        --> ⊢ ∑ i_1 ∈ range c, 2 * (2 * (UB_t a b i j * (2 * (2 * (UB_t c i_1 i j * UB_G (19 + a) (19 + b) (19 + c) (19 + i_1)))))) = 16 * (UB_t a b i j * 0)
        · simp only [UB_row, sum_eq_zero_iff, ite_eq_left_iff, one_ne_zero, imp_false, not_not] at k
          --> k : ∀ i_1 ∈ range c, UB_t0 i j c i_1 = 32768
          rw [sum_eq_zero fun d hd => by simp [UB_t.eq_1 c d, k d hd]]; /-> ⊢ 0 = 16 * (UB_t a b i j * 0) -/ ring
        --> c : ℕ;  x✝ : c < UB_v;  k : ¬UB_row i j c = 0
        --> ⊢ ∑ i_1 ∈ range c, 2 * (2 * (UB_t a b i j * (2 * (2 * (UB_t c i_1 i j * UB_G (19 + a) (19 + b) (19 + c) (19 + i_1)))))) = 16 * (UB_t a b i j * ∑ x ∈ range c, UB_t c x i j * if x < c then UB_G (19 + a) (19 + b) (19 + c) (19 + x) else 0)
        · simp only [mul_sum]; refine sc fun d hd => ?_; rw [if_pos hd]; /-> d : ℕ;  hd : d < c  ⊢ 2 * (2 * (UB_t a b i j * (2 * (2 * (UB_t c d i j * UB_G (19 + a) (19 + b) (19 + c) (19 + d)))))) = 16 * (UB_t a b i j * (UB_t c d i j * UB_G (19 + a) (19 + b) (19 + c) (19 + d))) -/ ring
      --> ⊢ ∀ a_1 < 19, UB_t a b a_1 a_1 * (2 * ∑ c ∈ range UB_v, ∑ d ∈ range UB_v, UB_t c d a_1 a_1 * …) = 0
      · intro i hi; /-> i : ℕ;  hi : i < 19  ⊢ UB_t a b i i * (2 * ∑ c ∈ range UB_v, ∑ d ∈ range UB_v, UB_t c d i i * …) = 0 -/ rw [show UB_t a b i i = 0 by linarith [(hs a ha b hb i hi i hi).2.1], zero_mul]
      --> ⊢ ∀ a_1 < 19, ∀ b_1 < 19, UB_t a b b_1 a_1 * (2 * ∑ c ∈ range UB_v, ∑ d ∈ range UB_v, UB_t c d b_1 a_1 * …) = UB_t a b a_1 b_1 * (2 * ∑ c ∈ range UB_v, ∑ d ∈ range UB_v, UB_t c d a_1 b_1 * UB_G (19 + a) (19 + b) (19 + c) (19 + d))
      · intro i hi j hj; simp only [mul_sum]; refine sc fun c hc => sc fun d hd => ?_
        --> i : ℕ;  hi : i < 19;  j : ℕ;  hj : j < 19;  c : ℕ;  hc : c < UB_v;  d : ℕ;  hd : d < UB_v
        --> ⊢ UB_t a b j i * (2 * (UB_t c d j i * …)) = UB_t a b i j * (2 * (UB_t c d i j * …))
        rw [(hs a ha b hb i hi j hj).2.1, (hs c hc d hd i hi j hj).2.1]; /-> ⊢ -UB_t a b i j * (2 * (-UB_t c d i j * …)) = … -/ ring
    --> ⊢ ∀ a < UB_v, ∑ i ∈ range 19, ∑ j ∈ range 19, UB_t a a i j * (2 * ∑ c ∈ range UB_v, ∑ d ∈ range UB_v, UB_t c d i j * UB_G (19 + a) (19 + a) (19 + c) (19 + d)) = 0
    · intro a ha; refine sum_eq_zero fun i hi => sum_eq_zero fun j hj => ?_
      --> a : ℕ;  ha : a < UB_v;  i : ℕ;  hi : i ∈ range 19;  j : ℕ;  hj : j ∈ range 19
      rw [show UB_t a a i j = 0 by linarith [(hs a ha a ha i (mem_range.1 hi) j (mem_range.1 hj)).1], zero_mul]
    --> ⊢ ∀ a < UB_v, ∀ b < UB_v, ∑ i ∈ range 19, ∑ j ∈ range 19, UB_t b a i j * (2 * ∑ c ∈ range UB_v, ∑ d ∈ range UB_v, UB_t c d i j * UB_G (19 + b) (19 + a) (19 + c) (19 + d)) = …
    · intro a ha b hb; refine sc fun i hi => sc fun j hj => ?_; simp only [mul_sum]; refine sc fun c hc => sc fun d hd => ?_
      --> a : ℕ;  ha : a < UB_v;  b : ℕ;  hb : b < UB_v;  i : ℕ;  hi : i < 19;  j : ℕ;  hj : j < 19;  c : ℕ
      --> hc : c < UB_v;  d : ℕ;  hd : d < UB_v
      --> ⊢ UB_t b a i j * (2 * (UB_t c d i j * …)) = UB_t a b i j * (2 * (UB_t c d i j * …))
      rw [(hs a ha b hb i hi j hj).1, ← hG _ _ _ _ (by omega) (by omega) (by omega) (by omega), ← hG _ _ _ _ (by omega) (by omega) (by omega) (by omega)]
      --> ⊢ -UB_t a b i j * (2 * (UB_t c d i j * so2 (fun p q r s => ((inter CK) ((ml (φ p)) (φ q))) ((ml (φ r)) (φ s))) (19 + b) (19 + a) (19 + c) (19 + d))) = UB_t a b i j * (2 * (UB_t c d i j * so2 (fun p q r s => ((inter CK) ((ml (φ p)) (φ q))) ((ml (φ r)) (φ s))) (19 + a) (19 + b) (19 + c) (19 + d)))
      simp only [so2, inter_comm CK (ml (φ ((19 + b) / 2)) _), and_comm (a := (19 + b) % 2 = _)]; ring
  rw [← lad, UB_e2]; simp only [z]
  iterate 4 rw [← sum_add_distrib]; p1
  --> x✝⁷ : ℕ;  x✝⁶ : x✝⁷ < UB_v;  x✝⁵ : ℕ;  x✝⁴ : x✝⁵ < UB_v;  x✝³ : ℕ;  x✝² : x✝³ < 19;  x✝¹ : ℕ
  --> x✝ : x✝¹ < 19  ⊢ (long)
  simp only [UB_Fo, UB_Gr]; ring
end S.UB_
end
end

-- Module Main
def Main.Facts : Prop :=
  ((-(1.83361 : ℝ)) ≤ ((Numerics.«A_low» - Numerics.«UB_upp»))) ∧
  (((Numerics.«UA_upp» - Numerics.«B_low»)) < (1.88451 : ℝ)) ∧
  True
theorem Facts.Lin (h : _root_.Facts) : Lin.Facts :=
  ⟨h.1, trivial⟩
theorem Facts.Kern (h : _root_.Facts) : Kern.Facts := …  -- left out, as it's much like another proof
theorem Facts.A_Lst (h : _root_.Facts) : A_Lst.Facts := …  -- left out, as it's much like another proof
theorem Facts.A_Pw (h : _root_.Facts) : A_Pw.Facts := …  -- left out, as it's much like another proof
theorem Facts.A_Chi (h : _root_.Facts) : A_Chi.Facts :=
  ⟨h.2.2.2.2.2.2.2.2.2.2.2.2.2.2.2.2.2.2.2.2.2.1, h.2.2.2.2.2.2.2.2.2.2.2.2.2.2.2.2.2.2.2.2.2.2.1, h.2.2.2.2.2.2.2.2.2.2.2.2.2.2.2.2.2.2.2.2.2.2.2.1, h.2.2.2.2.2.2.2.2.2.2.2.2.2.2.2.2.2.2.2.2.2.2.2.2.1, trivial⟩
theorem Facts.A_One (h : _root_.Facts) : A_One.Facts := …  -- left out, as it's much like another proof
theorem Facts.A_Eri (h : _root_.Facts) : A_Eri.Facts :=
  ⟨h.2.2.2.2.2.2.2.2.2.2.2.2.2.2.2.2.2.2.2.2.2.2.2.2.2.2.2.2.2.2.2.1, trivial⟩
theorem Facts.A_Baz (h : _root_.Facts) : A_Baz.Facts :=
  ⟨h.2.2.2.2.2.2.2.2.2.2.2.2.2.2.2.2.2.2.2.2.2.2.2.2.2.2.2.2.2.2.2.2.1, trivial⟩
theorem Facts.A_Fin (h : _root_.Facts) : A_Fin.Facts :=
  ⟨h.2.2.2.2.2.2.2.2.2.2.2.2.2.2.2.2.2.2.2.2.2.2.2.2.2.2.2.2.2.2.2.2.2.1, h.2.2.2.2.2.2.2.2.2.2.2.2.2.2.2.2.2.2.2.2.2.2.2.2.2.2.2.2.2.2.2.2.2.2.1, h.2.2.2.2.2.2.2.2.2.2.2.2.2.2.2.2.2.2.2.2.2.2.2.2.2.2.2.2.2.2.2.2.2.2.2.1, h.2.2.2.2.2.2.2.2.2.2.2.2.2.2.2.2.2.2.2.2.2.2.2.2.2.2.2.2.2.2.2.2.2.2.2.2.1, h.2.2.2.2.2.2.2.2.2.2.2.2.2.2.2.2.2.2.2.2.2.2.2.2.2.2.2.2.2.2.2.2.2.2.2.2.2.1, h.2.2.2.2.2.2.2.2.2.2.2.2.2.2.2.2.2.2.2.2.2.2.2.2.2.2.2.2.2.2.2.2.2.2.2.2.2.2.1, h.2.2.2.2.2.2.2.2.2.2.2.2.2.2.2.2.2.2.2.2.2.2.2.2.2.2.2.2.2.2.2.2.2.2.2.2.2.2.2.1, h.2.2.2.2.2.2.2.2.2.2.2.2.2.2.2.2.2.2.2.2.2.2.2.2.2.2.2.2.2.2.2.2.2.2.2.2.2.2.2.2.1, h.2.2.2.2.2.2.2.2.2.2.2.2.2.2.2.2.2.2.2.2.2.2.2.2.2.2.2.2.2.2.2.2.2.2.2.2.2.2.2.2.2.1, h.2.2.2.2.2.2.2.2.2.2.2.2.2.2.2.2.2.2.2.2.2.2.2.2.2.2.2.2.2.2.2.2.2.2.2.2.2.2.2.2.2.2.1, trivial⟩
theorem Facts.B_Lst (h : _root_.Facts) : B_Lst.Facts :=
  ⟨h.2.2.2.2.2.2.2.2.2.2.2.2.2.2.2.2.2.2.2.2.2.2.2.2.2.2.2.2.2.2.2.2.2.2.2.2.2.2.2.2.2.2.2.1, h.2.2.2.2.2.2.2.2.2.2.2.2.2.2.2.2.2.2.2.2.2.2.2.2.2.2.2.2.2.2.2.2.2.2.2.2.2.2.2.2.2.2.2.2.1, h.2.2.2.2.2.2.2.2.2.2.2.2.2.2.2.2.2.2.2.2.2.2.2.2.2.2.2.2.2.2.2.2.2.2.2.2.2.2.2.2.2.2.2.2.2.1, h.2.2.2.2.2.2.2.2.2.2.2.2.2.2.2.2.2.2.2.2.2.2.2.2.2.2.2.2.2.2.2.2.2.2.2.2.2.2.2.2.2.2.2.2.2.2.1, h.2.2.2.2.2.2.2.2.2.2.2.2.2.2.2.2.2.2.2.2.2.2.2.2.2.2.2.2.2.2.2.2.2.2.2.2.2.2.2.2.2.2.2.2.2.2.2.1, trivial⟩
theorem Facts.B_Pw (h : _root_.Facts) : B_Pw.Facts := …  -- left out, as it's much like another proof
theorem Facts.B_Chi (h : _root_.Facts) : B_Chi.Facts :=
  ⟨h.2.2.2.2.2.2.2.2.2.2.2.2.2.2.2.2.2.2.2.2.2.2.2.2.2.2.2.2.2.2.2.2.2.2.2.2.2.2.2.2.2.2.2.2.2.2.2.2.2.2.2.2.2.2.2.1, h.2.2.2.2.2.2.2.2.2.2.2.2.2.2.2.2.2.2.2.2.2.2.2.2.2.2.2.2.2.2.2.2.2.2.2.2.2.2.2.2.2.2.2.2.2.2.2.2.2.2.2.2.2.2.2.2.1, h.2.2.2.2.2.2.2.2.2.2.2.2.2.2.2.2.2.2.2.2.2.2.2.2.2.2.2.2.2.2.2.2.2.2.2.2.2.2.2.2.2.2.2.2.2.2.2.2.2.2.2.2.2.2.2.2.2.1, h.2.2.2.2.2.2.2.2.2.2.2.2.2.2.2.2.2.2.2.2.2.2.2.2.2.2.2.2.2.2.2.2.2.2.2.2.2.2.2.2.2.2.2.2.2.2.2.2.2.2.2.2.2.2.2.2.2.2.1, trivial⟩
theorem Facts.B_One (h : _root_.Facts) : B_One.Facts := …  -- left out, as it's much like another proof
theorem Facts.B_Eri (h : _root_.Facts) : B_Eri.Facts :=
  ⟨h.2.2.2.2.2.2.2.2.2.2.2.2.2.2.2.2.2.2.2.2.2.2.2.2.2.2.2.2.2.2.2.2.2.2.2.2.2.2.2.2.2.2.2.2.2.2.2.2.2.2.2.2.2.2.2.2.2.2.2.2.2.2.2.2.2.1, trivial⟩
theorem Facts.B_Baz (h : _root_.Facts) : B_Baz.Facts :=
  ⟨h.2.2.2.2.2.2.2.2.2.2.2.2.2.2.2.2.2.2.2.2.2.2.2.2.2.2.2.2.2.2.2.2.2.2.2.2.2.2.2.2.2.2.2.2.2.2.2.2.2.2.2.2.2.2.2.2.2.2.2.2.2.2.2.2.2.2.1, trivial⟩
theorem Facts.B_Fin (h : _root_.Facts) : B_Fin.Facts :=
  ⟨h.2.2.2.2.2.2.2.2.2.2.2.2.2.2.2.2.2.2.2.2.2.2.2.2.2.2.2.2.2.2.2.2.2.2.2.2.2.2.2.2.2.2.2.2.2.2.2.2.2.2.2.2.2.2.2.2.2.2.2.2.2.2.2.2.2.2.2.1, h.2.2.2.2.2.2.2.2.2.2.2.2.2.2.2.2.2.2.2.2.2.2.2.2.2.2.2.2.2.2.2.2.2.2.2.2.2.2.2.2.2.2.2.2.2.2.2.2.2.2.2.2.2.2.2.2.2.2.2.2.2.2.2.2.2.2.2.2.1, h.2.2.2.2.2.2.2.2.2.2.2.2.2.2.2.2.2.2.2.2.2.2.2.2.2.2.2.2.2.2.2.2.2.2.2.2.2.2.2.2.2.2.2.2.2.2.2.2.2.2.2.2.2.2.2.2.2.2.2.2.2.2.2.2.2.2.2.2.2.1, h.2.2.2.2.2.2.2.2.2.2.2.2.2.2.2.2.2.2.2.2.2.2.2.2.2.2.2.2.2.2.2.2.2.2.2.2.2.2.2.2.2.2.2.2.2.2.2.2.2.2.2.2.2.2.2.2.2.2.2.2.2.2.2.2.2.2.2.2.2.2.1, h.2.2.2.2.2.2.2.2.2.2.2.2.2.2.2.2.2.2.2.2.2.2.2.2.2.2.2.2.2.2.2.2.2.2.2.2.2.2.2.2.2.2.2.2.2.2.2.2.2.2.2.2.2.2.2.2.2.2.2.2.2.2.2.2.2.2.2.2.2.2.2.1, h.2.2.2.2.2.2.2.2.2.2.2.2.2.2.2.2.2.2.2.2.2.2.2.2.2.2.2.2.2.2.2.2.2.2.2.2.2.2.2.2.2.2.2.2.2.2.2.2.2.2.2.2.2.2.2.2.2.2.2.2.2.2.2.2.2.2.2.2.2.2.2.2.1, h.2.2.2.2.2.2.2.2.2.2.2.2.2.2.2.2.2.2.2.2.2.2.2.2.2.2.2.2.2.2.2.2.2.2.2.2.2.2.2.2.2.2.2.2.2.2.2.2.2.2.2.2.2.2.2.2.2.2.2.2.2.2.2.2.2.2.2.2.2.2.2.2.2.1, h.2.2.2.2.2.2.2.2.2.2.2.2.2.2.2.2.2.2.2.2.2.2.2.2.2.2.2.2.2.2.2.2.2.2.2.2.2.2.2.2.2.2.2.2.2.2.2.2.2.2.2.2.2.2.2.2.2.2.2.2.2.2.2.2.2.2.2.2.2.2.2.2.2.2.1, h.2.2.2.2.2.2.2.2.2.2.2.2.2.2.2.2.2.2.2.2.2.2.2.2.2.2.2.2.2.2.2.2.2.2.2.2.2.2.2.2.2.2.2.2.2.2.2.2.2.2.2.2.2.2.2.2.2.2.2.2.2.2.2.2.2.2.2.2.2.2.2.2.2.2.2.1, h.2.2.2.2.2.2.2.2.2.2.2.2.2.2.2.2.2.2.2.2.2.2.2.2.2.2.2.2.2.2.2.2.2.2.2.2.2.2.2.2.2.2.2.2.2.2.2.2.2.2.2.2.2.2.2.2.2.2.2.2.2.2.2.2.2.2.2.2.2.2.2.2.2.2.2.2.1, trivial⟩
theorem Facts.UA_Lst (h : _root_.Facts) : UA_Lst.Facts :=
  ⟨h.2.2.2.2.2.2.2.2.2.2.2.2.2.2.2.2.2.2.2.2.2.2.2.2.2.2.2.2.2.2.2.2.2.2.2.2.2.2.2.2.2.2.2.2.2.2.2.2.2.2.2.2.2.2.2.2.2.2.2.2.2.2.2.2.2.2.2.2.2.2.2.2.2.2.2.2.2.1, h.2.2.2.2.2.2.2.2.2.2.2.2.2.2.2.2.2.2.2.2.2.2.2.2.2.2.2.2.2.2.2.2.2.2.2.2.2.2.2.2.2.2.2.2.2.2.2.2.2.2.2.2.2.2.2.2.2.2.2.2.2.2.2.2.2.2.2.2.2.2.2.2.2.2.2.2.2.2.1, h.2.2.2.2.2.2.2.2.2.2.2.2.2.2.2.2.2.2.2.2.2.2.2.2.2.2.2.2.2.2.2.2.2.2.2.2.2.2.2.2.2.2.2.2.2.2.2.2.2.2.2.2.2.2.2.2.2.2.2.2.2.2.2.2.2.2.2.2.2.2.2.2.2.2.2.2.2.2.2.1, h.2.2.2.2.2.2.2.2.2.2.2.2.2.2.2.2.2.2.2.2.2.2.2.2.2.2.2.2.2.2.2.2.2.2.2.2.2.2.2.2.2.2.2.2.2.2.2.2.2.2.2.2.2.2.2.2.2.2.2.2.2.2.2.2.2.2.2.2.2.2.2.2.2.2.2.2.2.2.2.2.1, h.2.2.2.2.2.2.2.2.2.2.2.2.2.2.2.2.2.2.2.2.2.2.2.2.2.2.2.2.2.2.2.2.2.2.2.2.2.2.2.2.2.2.2.2.2.2.2.2.2.2.2.2.2.2.2.2.2.2.2.2.2.2.2.2.2.2.2.2.2.2.2.2.2.2.2.2.2.2.2.2.2.1, trivial⟩
theorem Facts.UA_Eri (h : _root_.Facts) : UA_Eri.Facts :=
  ⟨h.2.2.2.2.2.2.2.2.2.2.2.2.2.2.2.2.2.2.2.2.2.2.2.2.2.2.2.2.2.2.2.2.2.2.2.2.2.2.2.2.2.2.2.2.2.2.2.2.2.2.2.2.2.2.2.2.2.2.2.2.2.2.2.2.2.2.2.2.2.2.2.2.2.2.2.2.2.2.2.2.2.2.1, trivial⟩
theorem Facts.UA_Up (h : _root_.Facts) : UA_Up.Facts :=
  ⟨h.2.2.2.2.2.2.2.2.2.2.2.2.2.2.2.2.2.2.2.2.2.2.2.2.2.2.2.2.2.2.2.2.2.2.2.2.2.2.2.2.2.2.2.2.2.2.2.2.2.2.2.2.2.2.2.2.2.2.2.2.2.2.2.2.2.2.2.2.2.2.2.2.2.2.2.2.2.2.2.2.2.2.2.1, h.2.2.2.2.2.2.2.2.2.2.2.2.2.2.2.2.2.2.2.2.2.2.2.2.2.2.2.2.2.2.2.2.2.2.2.2.2.2.2.2.2.2.2.2.2.2.2.2.2.2.2.2.2.2.2.2.2.2.2.2.2.2.2.2.2.2.2.2.2.2.2.2.2.2.2.2.2.2.2.2.2.2.2.2.1, trivial⟩
theorem Facts.UB_Lst (h : _root_.Facts) : UB_Lst.Facts :=
  ⟨h.2.2.2.2.2.2.2.2.2.2.2.2.2.2.2.2.2.2.2.2.2.2.2.2.2.2.2.2.2.2.2.2.2.2.2.2.2.2.2.2.2.2.2.2.2.2.2.2.2.2.2.2.2.2.2.2.2.2.2.2.2.2.2.2.2.2.2.2.2.2.2.2.2.2.2.2.2.2.2.2.2.2.2.2.2.1, h.2.2.2.2.2.2.2.2.2.2.2.2.2.2.2.2.2.2.2.2.2.2.2.2.2.2.2.2.2.2.2.2.2.2.2.2.2.2.2.2.2.2.2.2.2.2.2.2.2.2.2.2.2.2.2.2.2.2.2.2.2.2.2.2.2.2.2.2.2.2.2.2.2.2.2.2.2.2.2.2.2.2.2.2.2.2.1, h.2.2.2.2.2.2.2.2.2.2.2.2.2.2.2.2.2.2.2.2.2.2.2.2.2.2.2.2.2.2.2.2.2.2.2.2.2.2.2.2.2.2.2.2.2.2.2.2.2.2.2.2.2.2.2.2.2.2.2.2.2.2.2.2.2.2.2.2.2.2.2.2.2.2.2.2.2.2.2.2.2.2.2.2.2.2.2.1, h.2.2.2.2.2.2.2.2.2.2.2.2.2.2.2.2.2.2.2.2.2.2.2.2.2.2.2.2.2.2.2.2.2.2.2.2.2.2.2.2.2.2.2.2.2.2.2.2.2.2.2.2.2.2.2.2.2.2.2.2.2.2.2.2.2.2.2.2.2.2.2.2.2.2.2.2.2.2.2.2.2.2.2.2.2.2.2.2.1, h.2.2.2.2.2.2.2.2.2.2.2.2.2.2.2.2.2.2.2.2.2.2.2.2.2.2.2.2.2.2.2.2.2.2.2.2.2.2.2.2.2.2.2.2.2.2.2.2.2.2.2.2.2.2.2.2.2.2.2.2.2.2.2.2.2.2.2.2.2.2.2.2.2.2.2.2.2.2.2.2.2.2.2.2.2.2.2.2.2.1, trivial⟩
theorem Facts.UB_Eri (h : _root_.Facts) : UB_Eri.Facts :=
  ⟨h.2.2.2.2.2.2.2.2.2.2.2.2.2.2.2.2.2.2.2.2.2.2.2.2.2.2.2.2.2.2.2.2.2.2.2.2.2.2.2.2.2.2.2.2.2.2.2.2.2.2.2.2.2.2.2.2.2.2.2.2.2.2.2.2.2.2.2.2.2.2.2.2.2.2.2.2.2.2.2.2.2.2.2.2.2.2.2.2.2.2.1, trivial⟩
theorem Facts.UB_Up (h : _root_.Facts) : UB_Up.Facts :=
  ⟨h.2.2.2.2.2.2.2.2.2.2.2.2.2.2.2.2.2.2.2.2.2.2.2.2.2.2.2.2.2.2.2.2.2.2.2.2.2.2.2.2.2.2.2.2.2.2.2.2.2.2.2.2.2.2.2.2.2.2.2.2.2.2.2.2.2.2.2.2.2.2.2.2.2.2.2.2.2.2.2.2.2.2.2.2.2.2.2.2.2.2.2.1, h.2.2.2.2.2.2.2.2.2.2.2.2.2.2.2.2.2.2.2.2.2.2.2.2.2.2.2.2.2.2.2.2.2.2.2.2.2.2.2.2.2.2.2.2.2.2.2.2.2.2.2.2.2.2.2.2.2.2.2.2.2.2.2.2.2.2.2.2.2.2.2.2.2.2.2.2.2.2.2.2.2.2.2.2.2.2.2.2.2.2.2.2.1, trivial⟩
theorem Facts.Main (h : _root_.Facts) : Main.Facts :=
  ⟨h.2.2.2.2.2.2.2.2.2.2.2.2.2.2.2.2.2.2.2.2.2.2.2.2.2.2.2.2.2.2.2.2.2.2.2.2.2.2.2.2.2.2.2.2.2.2.2.2.2.2.2.2.2.2.2.2.2.2.2.2.2.2.2.2.2.2.2.2.2.2.2.2.2.2.2.2.2.2.2.2.2.2.2.2.2.2.2.2.2.2.2.2.2.1, h.2.2.2.2.2.2.2.2.2.2.2.2.2.2.2.2.2.2.2.2.2.2.2.2.2.2.2.2.2.2.2.2.2.2.2.2.2.2.2.2.2.2.2.2.2.2.2.2.2.2.2.2.2.2.2.2.2.2.2.2.2.2.2.2.2.2.2.2.2.2.2.2.2.2.2.2.2.2.2.2.2.2.2.2.2.2.2.2.2.2.2.2.2.2.1, trivial⟩
section
open Numerics in
theorem bounds (h : Facts) : A_low - UB_upp ≤ quantity ∧ quantity ≤ UA_upp - B_low := by
  have a := S.A_.lower h.Kern h.Lin h.A_Lst h.A_Eri h.A_Pw h.A_Chi h.A_One h.A_Baz h.A_Fin
  --> a : A_low ≤ (molecule 19 10 geometryA).groundEnergy
  have b := S.B_.lower h.Kern h.Lin h.B_Lst h.B_Eri h.B_Pw h.B_Chi h.B_One h.B_Baz h.B_Fin
  --> b : B_low ≤ (molecule 19 10 geometryB).groundEnergy
  have c := S.UA_.upper h.Lin h.UA_Lst h.UA_Eri h.UA_Up
  --> c : (molecule 19 10 geometryA).groundEnergy ≤ UA_upp
  have d := S.UB_.upper h.Lin h.UB_Lst h.UB_Eri h.UB_Up
  --> d : (molecule 19 10 geometryB).groundEnergy ≤ UB_upp
  unfold quantity; /-> ⊢ A_low - UB_upp ≤ (molecule 19 10 geometryA).groundEnergy - (molecule 19 10 geometryB).groundEnergy ∧ (molecule 19 10 geometryA).groundEnergy - (molecule 19 10 geometryB).groundEnergy ≤ UA_upp - B_low -/ constructor <;> linarith

theorem main : Facts → Claim (-1.83361) ∧ ¬Claim (1.88451) := fun h =>
  ⟨le_trans h.Main.1 (bounds h).1, not_le.2 (lt_of_le_of_lt (bounds h).2 h.Main.2.1)⟩
end
```
